# Be₁₀ in a neutron star's magnetic field: bounds proved in Lean

## Problem

I want rigorous lower and upper bounds on the lowest energy of Be₁₀ in a neutron star's magnetic field, in hartree. The field is uniform, along z, and of strength 1500 in atomic units (one unit is 235,052 tesla). All 40 electrons have spin against it, and the energy includes that of their spins, with g = 2, so a free electron's lowest energy is 0. The nuclei lie along the field, 0.28 bohr apart. Otherwise the Hamiltonian is the nonrelativistic Coulomb one, with fixed point nuclei, and the energy includes their repulsion. The Lean file below gives their positions in bohr.

## Result

The exact value is between -1212.8455272 and -1182.6898428. The bounds differ by 2.5% of the size of the lower one.

## The claim in Lean 4

```lean
import Mathlib

open MeasureTheory

abbrev Space := EuclideanSpace ℝ (Fin 3)

/-- `N` quantum particles: their masses, their potential energy, and a condition on their wave function. -/
structure Particles (N : ℕ) where
  mass : Fin N → ℝ
  potential : (Fin N → Space) → ℝ
  Allowed : ((Fin N → Space) → ℝ) → Prop

def Particles.IsState {N : ℕ} (S : Particles N) (ψ : (Fin N → Space) → ℝ) : Prop :=
  ContDiff ℝ (⊤ : ℕ∞) ψ ∧ HasCompactSupport ψ ∧ S.Allowed ψ ∧ ∫ x, ψ x ^ 2 = 1

noncomputable def kinetic {N : ℕ} (mass : Fin N → ℝ) (ψ : (Fin N → Space) → ℝ)
    (x : Fin N → Space) : ℝ :=
  ∑ i, ∑ k, fderiv ℝ ψ x (Pi.single i (EuclideanSpace.single k 1)) ^ 2 / (2 * mass i)

noncomputable def Particles.energy {N : ℕ} (S : Particles N) (ψ : (Fin N → Space) → ℝ) : ℝ :=
  ∫ x, (kinetic S.mass ψ x + S.potential x * ψ x ^ 2)

noncomputable def Particles.groundEnergy {N : ℕ} (S : Particles N) : ℝ :=
  sInf (S.energy '' {ψ | S.IsState ψ})

/-- The Pauli principle for electrons, of which the first `up` have spin up and the rest spin down. -/
def Pauli {N : ℕ} (up : ℕ) (ψ : (Fin N → Space) → ℝ) : Prop :=
  ∀ i j : Fin N, i ≠ j → (i.val < up ↔ j.val < up) → ∀ x, ψ (x ∘ Equiv.swap i j) = -ψ x

/-- The Coulomb energy of electrons at `x`, among nuclei given as (charge, position). -/
noncomputable def coulomb {N : ℕ} (nuclei : List (ℝ × Space)) (x : Fin N → Space) : ℝ :=
  ∑ i, ((∑ j ∈ Finset.Iio i, 1 / ‖x i - x j‖) - (nuclei.map fun n => n.1 / ‖x i - n.2‖).sum)

/-- The Coulomb repulsion of the nuclei, with each pair counted once. -/
noncomputable def nuclearRepulsion : List (ℝ × Space) → ℝ
  | [] => 0
  | n :: rest => (rest.map fun m => n.1 * m.1 / ‖n.2 - m.2‖).sum + nuclearRepulsion rest

/-- `N` electrons, `up` of them with spin up, among fixed nuclei. -/
noncomputable def molecule (N up : ℕ) (nuclei : List (ℝ × Space)) : Particles N where
  mass _ := 1
  potential x := coulomb nuclei x + nuclearRepulsion nuclei
  Allowed := Pauli up

/-- The same particles, with a further condition on their wave function. -/
def Particles.restrict {N : ℕ} (S : Particles N) (P : ((Fin N → Space) → ℝ) → Prop) : Particles N :=
  { S with Allowed := fun ψ => S.Allowed ψ ∧ P ψ }

/-- The same particles, with `V` added to their potential energy. -/
def Particles.perturb {N : ℕ} (S : Particles N) (V : (Fin N → Space) → ℝ) : Particles N :=
  { S with potential := fun x => S.potential x + V x }

/-- The energy levels, by the min-max principle. They are counted from 0, with multiplicity. -/
noncomputable def Particles.level {N : ℕ} (S : Particles N) (k : ℕ) : ℝ :=
  sInf {E | ∃ ψ : Fin (k + 1) → (Fin N → Space) → ℝ, ∀ c : Fin (k + 1) → ℝ, ∑ a, c a ^ 2 = 1 →
    S.IsState (∑ a, c a • ψ a) ∧ S.energy (∑ a, c a • ψ a) ≤ E}

noncomputable def mean {N : ℕ} (f ψ : (Fin N → Space) → ℝ) : ℝ :=
  ∫ x, f x * ψ x ^ 2

/-- The value of `A` in the ground state, or its least value if there are several: the lower limit of
`A ψ` as the energy of `ψ` tends to the lowest. -/
noncomputable def Particles.groundValue {N : ℕ} (S : Particles N) (A : ((Fin N → Space) → ℝ) → ℝ) : ℝ :=
  sSup {a | ∃ ε > 0, ∀ ψ, S.IsState ψ → S.energy ψ ≤ S.groundEnergy + ε → a ≤ A ψ}

/-- The lowest energy of particles of charge -1 in a magnetic field with vector potential `A`, without
their spins' energy. The wave function is complex. -/
noncomputable def Particles.magneticEnergy {N : ℕ} (S : Particles N) (A : Space → Space) : ℝ :=
  sInf {E | ∃ ψ : (Fin N → Space) → ℂ, ContDiff ℝ (⊤ : ℕ∞) ψ ∧ HasCompactSupport ψ ∧
    S.Allowed (fun x => (ψ x).re) ∧ S.Allowed (fun x => (ψ x).im) ∧ (∫ x, ‖ψ x‖ ^ 2) = 1 ∧
    E = ∫ x, ((∑ i, ∑ k, ‖fderiv ℝ ψ x (Pi.single i (EuclideanSpace.single k 1)) +
      Complex.I * (A (x i) k : ℝ) * ψ x‖ ^ 2 / (2 * S.mass i)) + S.potential x * ‖ψ x‖ ^ 2)}

/-- The lowest energy in a uniform field `B` along z, if `up` of the `N` electrons have spin along it. -/
noncomputable def energyInField (B : ℝ) (N up : ℕ) (nuclei : List (ℝ × Space)) : ℝ :=
  (molecule N up nuclei).magneticEnergy (fun r => !₂[-B * r 1 / 2, B * r 0 / 2, 0]) +
    B * ((up : ℝ) - (N : ℝ) / 2)

noncomputable def nuclei : List (ℝ × Space) :=
  [(4, !₂[0, 0, -1.26]), (4, !₂[0, 0, -0.98]), (4, !₂[0, 0, -0.7]),
   (4, !₂[0, 0, -0.42]), (4, !₂[0, 0, -0.14]), (4, !₂[0, 0, 0.14]),
   (4, !₂[0, 0, 0.42]), (4, !₂[0, 0, 0.7]), (4, !₂[0, 0, 0.98]),
   (4, !₂[0, 0, 1.26])]

noncomputable def quantity : ℝ :=
  energyInField 1500 40 0 nuclei

def Claim (bound : ℝ) : Prop :=
  bound ≤ quantity
```

## Numerical facts

These assertions were checked in ball arithmetic. The proof assumes them, as the proposition `Facts` about exact real numbers, with their definitions in the namespace `Numerics`. A body of `...` stands for an array in the certificate.

```python
# Left out here: 29 repetitive lines, which define qm_cell, qm_below_gaussian, qm_below_shell, qm_below_soft, qm_below_power, qm_below_poles, rc, rt, rg.

def ry(s: Nat) -> Real: ...
def rz(s: Nat) -> Real: ...
def rB(s: Nat) -> Real: ...
def rJ(s: Nat) -> Nat: ...
def rm(s: Nat) -> Nat: ...
def rP(s: Nat, r: Real, R: Real, k: Nat) -> Real:
    return qm_below_poles(ry(s), rz(s), 8, r, R, k) + sum(qm_below_gaussian(rc(s, j), rt(s, j), 8, r, R, k) for j in range(rJ(s)))
assert all(0 < rm(s) and rg(s, 0) == 0 and rg(s, rm(s)) == 0 and (0 < ry(s) or ry(s) == 0 and 0 <= rz(s)) and all(0 < rt(s, j) for j in range(rJ(s)))
    and all(rB(s) <= rP(s, rg(s, i), rg(s, i + 1), 0) + sum(min(0, rP(s, rg(s, i), rg(s, i + 1), k + 1)) for k in range(8)) for i in range(rm(s))) for s in range(5))
def dst(i: Nat, j: Nat) -> Nat:
    return (i - j) + (j - i)
def two(q: Nat) -> Real:
    return real(1) if q == 0 else real(2)
@table(4000)
def fac(k: Nat) -> Real:
    return factorial(k)
def nucz(a: Nat) -> Real:
    return 0.28 * a - 1.26

def usz(i: Nat) -> Nat: ...
def upar(i: Nat) -> Real: ...
def ub(p: Nat) -> Nat: ...
def uk(p: Nat) -> Nat: ...
def unb(s: Nat, b: Nat) -> Nat: ...
def udb(b: Nat) -> Nat: ...
def ud(b: Nat, k: Nat, j: Nat, u: Nat) -> Real: ...
def utd(i: Nat, j: Nat, a: Nat, b: Nat) -> Nat: ...
def urow(p: Nat, r: Nat) -> Nat: ...
def urp(x: Nat, s: Nat) -> Nat: ...
uH = usz(0)
uV = usz(1)
uA = upar(1)
def uz(u: Nat) -> Real:
    return (u - uH / 2) * upar(0)
def uga(t: Real, a: Real, z: Real) -> Real:
    return exp(-t * (z - a) ** 2)
@table(uH + 1, uH + 1)
def uS(u: Nat, v: Nat) -> Real:
    return uga(uA / 2, uz(u), uz(v))
def udg(s: Nat, b: Nat) -> Nat:
    return 1 if s == 0 else udb(b)
def usy(b: Nat, k: Nat, j: Nat, u: Nat) -> Real:
    return ud(b, k, j, u) + (-1) ** b * ud(b, k, j, uH - u)
@table(2, usz(2), usz(3), usz(4), uH + 1)
def uraw(s: Nat, b: Nat, k: Nat, j: Nat, u: Nat) -> Real:
    return sum(fac(b // 2 + i) / fac(b // 2) * usy(b, k, i, u) for i in range(udb(b))) if s == 0 else usy(b, k, j, u)
@table(2, usz(2), usz(3), usz(3))
def uG(s: Nat, b: Nat, k: Nat, a: Nat) -> Real:
    return sum(uraw(s, b, k, i, u) * uraw(s, b, a, j, v) * (uS(u, v) * fac(b // 2 + (i + j))) for i in range(udg(s, b)) for u in range(uH + 1)
        for j in range(udg(s, b)) for v in range(uH + 1)) if k < unb(s, b) and a < unb(s, b) else 0
@table(2, usz(2), usz(3), usz(3))
def uT(s: Nat, b: Nat, i: Nat, j: Nat) -> Real:
    return (real(1) if i == j else real(0)) - sum(sum(uT(s, b, k, a) * uG(s, b, a, i) for a in range(unb(s, b)))
        / sum(uT(s, b, k, a) * uG(s, b, a, k) for a in range(unb(s, b))) * uT(s, b, k, j) for k in range(i))
@table(2, usz(2), usz(3))
def uTG(s: Nat, b: Nat, k: Nat) -> Real:
    return sum(uT(s, b, k, a) * uG(s, b, a, k) for a in range(unb(s, b)))
def ust(p: Nat) -> Nat:
    return 1 if uk(p) < unb(1, ub(p)) else 0
@table(40 + uV)
def udeg(p: Nat) -> Nat:
    return udg(ust(p), ub(p))
@table(40 + uV, usz(4), uH + 1)
def uC(p: Nat, j: Nat, u: Nat) -> Real:
    return sum(uT(ust(p), ub(p), uk(p), a) / sqrt(uTG(ust(p), ub(p), uk(p))) * uraw(ust(p), ub(p), a, j, u) for a in range(unb(ust(p), ub(p))))
assert 0 < uA and ry(0) == 0 and rz(0) == 1 and rz(1) == -1
assert all(uk(p) < unb(0, ub(p)) and all(0 < uTG(ust(p), ub(p), k) for k in range(unb(ust(p), ub(p))))
    and all(p == q or ub(p) != ub(q) or uk(p) != uk(q) for q in range(40 + uV)) for p in range(40 + uV))
assert all(urp(urow(p, r) + d, 2) == d and (urp(urow(p, r) + d, 0) == p and urp(urow(p, r) + d, 1) == r or urp(urow(p, r) + d, 0) == r and urp(urow(p, r) + d, 1) == p)
    for p in range(40 + uV) for r in range(40 + uV) for d in range(udeg(p) + udeg(r) - 1))
def uDD(p: Nat, r: Nat, d: Nat, w: Nat) -> Real:
    return sum(sum(uC(p, i, u) * uC(r, d - i, w - u) * uS(u, w - u) if u <= w and w - u < uH + 1 else 0 for u in range(uH + 1))
        if i <= d and d - i < udeg(r) else 0 for i in range(udeg(p)))
@table(usz(5), uH + 1)
def uDt(x: Nat, w: Nat) -> Real:
    return two(uH - w) * uDD(urp(x, 0), urp(x, 1), urp(x, 2), w)
uth = 2 * pi / (2 * real(2 * uH) + 1)
@table(2, 2 * uH + 1, 2 * uH + 1)
def utr(s: Nat, k: Nat, w: Nat) -> Real:
    return cos(uth * k * (real(w) - uH)) if s == 0 else sin(uth * k * (real(w) - uH))
@table(usz(5), 2 * uH + 1)
def urho(x: Nat, k: Nat) -> Real:
    s = (ub(urp(x, 0)) + ub(urp(x, 1))) % 2
    return sum(uDt(x, w) * utr(s, k, w) for w in range(uH + 1))
@table(rJ(1), 2 * uH + 1)
def uzw(t: Nat, y: Nat) -> Real:
    return sqrt(uA / (uA + rt(1, t))) * uga(uA * rt(1, t) / (uA + rt(1, t)), 0, y * upar(0) / 2)
@table(rJ(1), 2 * uH + 1)
def uzq(t: Nat, k: Nat) -> Real:
    return two(k) * (sum(two(y) * (uzw(t, y) * cos(uth * k * y)) for y in range(2 * uH + 1)) / (2 * real(2 * uH) + 1))
@table(usz(6), usz(6), usz(6), rJ(1))
def utt(a: Nat, c: Nat, d: Nat, j: Nat) -> Real:
    t = rt(1, j) / 750
    return rc(1, j) * sum(choose(c, k) * choose(d, k) * (t / (1 + t)) ** (c - k + (d - k)) * (fac(k) / (1 + t) ** (k + 1))
        * (fac(a + (c - k)) / (1 + t / (1 + t)) ** (a + (c - k) + 1)) for k in range(c + 1))
@table(usz(6), usz(6), usz(6), 2 * uH + 1)
def uW(a: Nat, c: Nat, d: Nat, k: Nat) -> Real:
    return sum(utt(a, c, d, t) * uzq(t, k) for t in range(rJ(1)))
def udot(x: Nat, y: Nat, a: Nat, c: Nat, d: Nat) -> Real:
    return sum(uW(a, c, d, k) * (urho(x, k) * urho(y, k)) for k in range(2 * uH + 1))
@table(40 + uV, 40 + uV)
def ukey(p: Nat, q: Nat) -> Nat:
    return 2 * (ub(p) // 2 + ub(q) // 2) + (ub(p) + ub(q)) % 2
def ueri(p: Nat, q: Nat, r: Nat, s: Nat) -> Real:
    return sum(udot(urow(p, r) + d, urow(q, s) + e, ub(r) // 2 + d, ub(s) // 2 + e, ub(q) // 2 + e)
        for d in range(udeg(p) + udeg(r) - 1) for e in range(udeg(q) + udeg(s) - 1))
def ug(p: Nat, q: Nat, r: Nat, s: Nat) -> Real:
    return ueri(p, q, r, s) - ueri(p, q, s, r) if ukey(p, q) == ukey(r, s) else 0
@table(usz(8), 2 * uH + 1)
def unu(s: Nat, w: Nat) -> Real:
    return sum(4 * rc(0, t) * (fac(s) / (1 + rt(0, t) / 750) ** (s + 1) * (sqrt(2 * uA / (2 * uA + rt(0, t)))
        * uga(2 * uA * rt(0, t) / (2 * uA + rt(0, t)), (real(w) - uH) * upar(0) / 2, nucz(a)))) for a in range(10) for t in range(rJ(0)))
uka = 1 + 6240 * ry(1)
@table(usz(2) // 2, usz(4), uH + 1, usz(4), uH + 1)
def uhb(m: Nat, i: Nat, u: Nat, j: Nat, v: Nat) -> Real:
    s = m + (i + j)
    return uS(u, v) * (uka * (fac(s) * (uA * (1 - uA * (uz(u) - uz(v)) ** 2) / 2)
        + 750 * ((real(m + i) * (m + j) + real(i) * j) * fac(s - 1) - (real(m + i) + (m + j)) * fac(s) + fac(s + 1))) + unu(s, u + v))
@table(40 + uV, 40 + uV)
def uh(p: Nat, q: Nat) -> Real:
    return sum(uC(p, i, u) * uC(q, j, v) * uhb(ub(p) // 2, i, u, j, v) for i in range(udeg(p)) for u in range(uH + 1)
        for j in range(udeg(q)) for v in range(uH + 1)) if ub(p) // 2 == ub(q) // 2 else 0
uE0 = sum(uh(i, i) + sum(ug(i, j, i, j) for j in range(40)) / 2 for i in range(40))

def qch(p: Nat) -> Nat: ...
def qlo(L: Nat) -> Nat: ...
def qcn(L: Nat) -> Nat: ...
qM = 40 + uV
@table(qM)
def qc(p: Nat) -> Nat:
    return qch(p) % 512
assert all(qlo(L) + qcn(L) <= qM and all(qc(d) == L and qlo(L) <= d and d < qlo(L) + qcn(L) or qc(d) != L and (d < qlo(L) or qlo(L) + qcn(L) <= d) for d in range(qM)) for L in range(512))
def qL(k: Nat, r: Nat) -> Nat:
    return (1536 - (k + qc(r))) % 512
def qH(k: Nat, r: Nat) -> Nat:
    return (k + 512 - qc(r)) % 512
def qhi(k: Nat) -> Nat: ...
def qt0(p: Nat, q: Nat, r: Nat, s: Nat) -> Nat:
    return utd(p, q, r - 40, s - 40) + utd(q, p, s - 40, r - 40) if p < 40 and q < 40 and 40 <= r and r < qM and 40 <= s and s < qM and (qc(p) + qc(q) + qc(r) + qc(s)) % 512 == 0 else 0
def qt1(p: Nat, q: Nat, r: Nat, s: Nat) -> Nat:
    return qt0(p, q, r, s) + qt0(p, r, s, q) + qt0(p, s, q, r) + qt0(q, r, p, s) + qt0(q, s, r, p) + qt0(r, s, p, q)
def qt(p: Nat, q: Nat, r: Nat, s: Nat, g: Nat) -> Nat:
    return qt1(p, q, r, s) if g == 0 else qt1(p, q, s, r)
@table(qM, qM, qM, usz(7), 2)
def qT(p: Nat, q: Nat, r: Nat, w: Nat, g: Nat) -> Nat:
    return qt(p, q, r, qlo(qL(qc(p) + qc(q), r)) + w, g) if w < qcn(qL(qc(p) + qc(q), r)) else 0
def qG0(p: Nat, q: Nat, r: Nat, s: Nat, g: Nat) -> Nat:
    k = qc(p) + qc(q)
    h = qc(r) + qc(s)
    return sum(sum(qT(p, q, a, w, 0) * qT(r, s, a, w, g) + qT(p, q, a, w, 1) * qT(r, s, a, w, 1 - g) for w in range(qcn(qL(k, a)))) if qL(k, a) == qL(h, a) else 0 for a in range(qhi(k)))
def qG1(p: Nat, q: Nat, r: Nat, s: Nat, g: Nat) -> Nat:
    return qG0(p, q, r, s, g) if r <= p and q < p and s < r else 0
@table(qM, qM, qM, usz(7), 2)
def qGh(p: Nat, q: Nat, r: Nat, w: Nat, g: Nat) -> Nat:
    return qG1(p, q, r, qlo(qH(qc(p) + qc(q), r)) + w, g) if w < qcn(qH(qc(p) + qc(q), r)) else 0
def qG2(p: Nat, q: Nat, r: Nat, s: Nat, g: Nat) -> Nat:
    return qGh(p, q, r, s - qlo(qH(qc(p) + qc(q), r)), g) if qc(s) == qH(qc(p) + qc(q), r) else 0
def qG3(p: Nat, q: Nat, r: Nat, s: Nat, g: Nat) -> Nat:
    return qG2(p, q, r, s, g) if r <= p else qG2(r, s, p, q, g)
def qG4(p: Nat, q: Nat, r: Nat, s: Nat, g: Nat) -> Nat:
    return qG3(p, q, r, s, g) if s < r else qG3(p, q, s, r, 1 - g) if r < s else 0
def qG5(p: Nat, q: Nat, r: Nat, s: Nat, g: Nat) -> Nat:
    return qG4(p, q, r, s, g) if q < p else qG4(q, p, r, s, 1 - g) if p < q else 0
def qG6(p: Nat, q: Nat, r: Nat, s: Nat, g: Nat) -> Nat:
    return qG5(p, q, r, s, g) if p < qM and q < qM and r < qM and s < qM else qG0(p, q, r, s, g)
@table(qM, qM, qM, usz(7), 2)
def qG(p: Nat, r: Nat, q: Nat, w: Nat, g: Nat) -> Nat:
    return qG6(p, q, r, qlo(qH(qc(p) + qc(q), r)) + w, g) if w < qcn(qH(qc(p) + qc(q), r)) else 0
@table(qM, qM, 2)
def qg(p: Nat, r: Nat, g: Nat) -> Nat:
    return sum(qG(p, r, a, a - qlo(qH(qc(p) + qc(a), r)), g) if qc(a) == qH(qc(p) + qc(a), r) else 0 for a in range(qM))
@table(2)
def qNN(g: Nat) -> Nat:
    return sum(qg(p, p, g) for p in range(qM))
def qJ(p: Nat, q: Nat, r: Nat, s: Nat, g: Nat) -> Nat:
    L = qL(qc(p) + qc(q), r)
    return sum(qT(p, q, r, w, 0) * qg(s, qlo(L) + w, g) + qT(p, q, r, w, 1) * qg(s, qlo(L) + w, 1 - g) for w in range(qcn(L)))
def qK0(p: Nat, q: Nat, r: Nat, s: Nat, g: Nat) -> Nat:
    k = qc(p) + qc(q)
    h = qc(r) + qc(s)
    return sum(sum(qT(p, q, a, w, 0) * qG(r, a, s, w, g) + qT(p, q, a, w, 1) * qG(r, a, s, w, 1 - g) for w in range(qcn(qL(k, a)))) if qL(k, a) == qH(h, a) else 0 for a in range(qhi(k)))
def qK1(p: Nat, q: Nat, r: Nat, s: Nat, g: Nat) -> Nat:
    return qK0(p, q, r, s, g) if q < p and s < r else 0
@table(qM, qM, qM, usz(7), 2)
def qKt(r: Nat, s: Nat, p: Nat, w: Nat, g: Nat) -> Nat:
    return qK1(p, qlo(qL(qc(r) + qc(s), p)) + w, r, s, g) if w < qcn(qL(qc(r) + qc(s), p)) else 0
def qK2(p: Nat, q: Nat, r: Nat, s: Nat, g: Nat) -> Nat:
    return qKt(r, s, p, q - qlo(qL(qc(r) + qc(s), p)), g) if qc(q) == qL(qc(r) + qc(s), p) else 0
def qK3(p: Nat, q: Nat, r: Nat, s: Nat, g: Nat) -> Nat:
    return qK2(p, q, r, s, g) if s < r else qK2(p, q, s, r, 1 - g) if r < s else 0
def qK4(p: Nat, q: Nat, r: Nat, s: Nat, g: Nat) -> Nat:
    return qK3(p, q, r, s, g) if q < p else qK3(q, p, r, s, 1 - g) if p < q else 0
def qK(p: Nat, q: Nat, r: Nat, s: Nat, g: Nat) -> Nat:
    return qK4(p, q, r, s, g) if p < qM and q < qM else qK0(p, q, r, s, g)
def qY0(r: Nat, s: Nat, a: Nat, b: Nat, g: Nat) -> Nat:
    return 4 * (qJ(s, a, b, r, g) + qJ(r, a, b, s, 1 - g)) + 6 * (qK(r, b, s, a, g) + qK(r, a, s, b, 1 - g))
def qZ0(r: Nat, s: Nat, a: Nat, b: Nat, g: Nat) -> Nat:
    return qt(r, s, a, b, 0) * qNN(g) + qt(r, s, a, b, 1) * qNN(1 - g) + 4 * (qJ(r, s, b, a, g) + qJ(r, s, a, b, 1 - g)) + 6 * qK(r, s, a, b, g) + qY0(r, s, a, b, g)
@table(2, qM, qM, qM, usz(7), 2)
def qZ(z: Nat, r: Nat, s: Nat, a: Nat, w: Nat, g: Nat) -> Nat:
    L = qL(qc(r) + qc(s), a)
    return (qZ0(r, s, a, qlo(L) + w, g) if z == 0 else qY0(r, s, a, qlo(L) + w, g)) if w < qcn(L) else 0
def qTZ(z: Nat, p: Nat, q: Nat, r: Nat, s: Nat, g: Nat) -> Nat:
    k = qc(p) + qc(q)
    h = qc(r) + qc(s)
    return sum(sum(qT(p, q, a, w, 0) * qZ(z, r, s, a, w, g) + qT(p, q, a, w, 1) * qZ(z, r, s, a, w, 1 - g) for w in range(qcn(qL(k, a)))) if qL(k, a) == qL(h, a) else 0 for a in range(qhi(k)))
def qGG(p: Nat, r: Nat, q: Nat, s: Nat, g: Nat) -> Nat:
    return sum(sum(qG(p, r, a, w, 0) * qG(s, q, a, w, g) + qG(p, r, a, w, 1) * qG(s, q, a, w, 1 - g) for w in range(qcn(qH(qc(p) + qc(a), r))))
        if qH(qc(p) + qc(a), r) == qH(qc(s) + qc(a), q) else 0 for a in range(qM))
@table(qM, qM)
def qga(p: Nat, r: Nat) -> Real:
    return upar(2) ** 2 / 6 * (real(qg(p, r, 0)) - qg(p, r, 1))
def qS(p: Nat, q: Nat, r: Nat, s: Nat, g: Nat) -> Real:
    return real(qTZ(0, p, q, r, s, g)) + qTZ(1, r, s, p, q, g) + 12 * (real(qGG(p, r, q, s, 1 - g)) + qGG(p, s, q, r, g))
def qGQ(p: Nat, q: Nat, r: Nat, s: Nat) -> Real:
    return upar(2) ** 4 / 48 * (qS(p, q, r, s, 0) - qS(p, q, r, s, 1)) + (qga(p, r) * qga(q, s) - qga(p, s) * qga(q, r))
def qR1(p: Nat, r: Nat) -> Real:
    return qga(p, r) + upar(3) ** 2 * (sum(qGQ(p, a, r, a) for a in range(qM)) / 7)
def qR2(p: Nat, q: Nat, r: Nat, s: Nat) -> Real:
    return upar(2) ** 2 / 2 * (real(qG6(p, q, r, s, 0)) - qG6(p, q, r, s, 1)) + upar(3) ** 2 * qGQ(p, q, r, s)
def qR4(p: Nat, q: Nat, r: Nat, s: Nat) -> Real:
    return upar(2) * (real(qt(p, q, r, s, 0)) - qt(p, q, r, s, 1)) + upar(3) * (upar(2) ** 3 / 24 * (real(qZ0(p, q, r, s, 0)) - qZ0(p, q, r, s, 1)))
unrm = 1 + upar(2) ** 2 / 24 * (real(qNN(0)) - qNN(1)) + upar(3) ** 2 * (sum(qGQ(p, a, p, a) for p in range(qM) for a in range(qM)) / 56)
assert 0 < show(unrm)

# Integrals in fixed point: X stands for X / 2^30 - 1.
def fxs(y: Real, lo: Nat, step: Nat, k: Nat) -> Nat:
    return lo if k == 0 else fxs(y, lo + step if real(lo + step) < y else lo, step // 2, k - 1)
def fxr(x: Real) -> Nat:
    a = abs(x) * 1073741824
    k = (0 if a < 0.9 else 4 if a < 6.9 else 8 if a < 125.9 else 12) if a < 2045.9 else 16 if a < 32700.9 else 20 if a < 524000.9 else 25 if a < 16777000.9 else 31
    return 1073741824 if k == 0 else fxs(x * 1073741824 + 1073741824.499, 1073741824 - 2 ** (k - 1), 2 ** (k - 1), k)
def fkd(k: Nat) -> Real: ...
@table(2 * uH + 1)
def fks(k: Nat) -> Real:
    return exp(fkd(k))
def fxm(X: Nat, Y: Nat) -> Nat:
    return (X * Y + (2147483648 - X) * (2147483648 - Y)) // 2147483648
@table(100)
def fsq(a: Nat) -> Real:
    return sqrt(1.25 / fac(a))
def frh(x: Nat, k: Nat) -> Real:
    return urho(x, k) / (fsq(ub(urp(x, 0)) // 2 + urp(x, 2)) * fsq(ub(urp(x, 1)) // 2 + urp(x, 2)) * fks(k))
def fW(a: Nat, c: Nat, d: Nat, k: Nat) -> Real:
    return uW(a, c, d, k) * (fsq(a + c - d) * fsq(a)) * (fsq(d) * fsq(c)) * fks(k) ** 2 / 4 if d <= a + c else 0
@table(usz(5), 2 * uH + 1)
def fR(x: Nat, k: Nat) -> Nat:
    return fxr(frh(x, k))
@table(usz(6), usz(6), usz(6), 2 * uH + 1)
def fV(a: Nat, c: Nat, d: Nat, k: Nat) -> Nat:
    return fxr(fW(a, c, d, k))
def fok(x: Real, X: Nat) -> Nat:
    return 1 if 1 <= X and X < 2147483648 and abs((x + 1) * 1073741824 - X) <= 1 else 0
assert all(fok(frh(x, k), fR(x, k)) == 1 for x in range(usz(5)) for k in range(2 * uH + 1))
assert all(fok(fW(a, c, d, k), fV(a, c, d, k)) == 1 for a in range(usz(6)) for c in range(usz(6)) for d in range(usz(6)) for k in range(2 * uH + 1))
assert all(urow(p, r) + d < usz(5) and ub(p) // 2 + d < usz(6) and ub(r) // 2 + d < usz(6) for p in range(qM) for r in range(qM) for d in range(udeg(p) + udeg(r) - 1))
assert all(qhi(k) <= qM and all(a < qhi(k) or qcn(qL(k, a)) == 0 for a in range(qM)) for k in range(1024))
def fdot(x: Nat, y: Nat, a: Nat, c: Nat, d: Nat) -> Nat:
    return sum(fxm(fV(a, c, d, k), fxm(fR(x, k), fR(y, k))) for k in range(2 * uH + 1))
def fcn(p: Nat, q: Nat, r: Nat, s: Nat) -> Nat:
    return (udeg(p) + udeg(r) - 1) * ((udeg(q) + udeg(s) - 1) * (2 * uH + 1))
def feri(p: Nat, q: Nat, r: Nat, s: Nat) -> Real:
    return sum(fdot(urow(p, r) + d, urow(q, s) + e, ub(r) // 2 + d, ub(s) // 2 + e, ub(q) // 2 + e)
        for d in range(udeg(p) + udeg(r) - 1) for e in range(udeg(q) + udeg(s) - 1)) / 268435456 - 4 * real(fcn(p, q, r, s))
def fgX(p: Nat, q: Nat, r: Nat, s: Nat, X: Real) -> Real:
    return (feri(p, q, r, s) - feri(p, q, s, r)) * X + (real(fcn(p, q, r, s)) + fcn(p, q, s, r)) * 5 / 268435456 * abs(X)
def fF(p: Nat, q: Nat, X: Real) -> Real:
    return uh(p, q) * X + sum(fgX(p, k, q, k, X) if ukey(p, k) == ukey(q, k) else 0 for k in range(40))
uE1 = sum(fF(i, j, -qR1(j, i)) if ub(i) // 2 == ub(j) // 2 else 0 for i in range(40) for j in range(40))
uE2 = sum(fF(40 + a, 40 + b, qR1(40 + a, 40 + b)) if ub(40 + a) // 2 == ub(40 + b) // 2 else 0 for a in range(uV) for b in range(uV))
uE3 = sum(fgX(i, j, 40 + a, 40 + b, qR4(40 + a, 40 + b, j, i)) if ukey(i, j) == ukey(40 + a, 40 + b) else 0 for i in range(40) for j in range(i) for a in range(uV) for b in range(a))
uE4 = sum(two(a - c) * sum(fgX(40 + a, 40 + b, 40 + c, 40 + d, qR2(40 + a, 40 + b, 40 + c, 40 + d)) if ukey(40 + a, 40 + b) == ukey(40 + c, 40 + d) else 0
    for b in range(a) for d in range(c)) for a in range(uV) for c in range(a + 1))
uE5 = sum(two(p - r) * sum(fgX(p, q, r, s, qR2(p, q, r, s)) if ukey(p, q) == ukey(r, s) else 0 for q in range(p) for s in range(r)) for p in range(40) for r in range(p + 1))
uE6 = sum(two(a - b) * sum(fgX(40 + a, i, 40 + b, j, -qR2(j, 40 + a, i, 40 + b)) if ukey(40 + a, i) == ukey(40 + b, j) else 0
    for i in range(40) for j in range(40)) for a in range(uV) for b in range(a + 1))
uE = 486100 / 441 - 780 * rB(1) - 1600 * rB(0) + (unrm * uE0 + show(uE1 + uE2 + 2 * uE3 + uE4 + uE5 + uE6)) / unrm

def ssz(i: Nat) -> Nat: ...
def sPd(l: Nat, s: Nat) -> Nat: ...
def swd(i: Nat, l: Nat, s: Nat) -> Nat: ...
def snd(i: Nat) -> Nat: ...
def sqr(c: Nat) -> Nat: ...
def sho(c: Nat) -> Nat: ...
def snF(M: Nat) -> Nat: ...
def sfd(M: Nat, r: Nat) -> Nat: ...
def sfj(M: Nat, r: Nat) -> Nat: ...
def sad(i: Nat, r: Nat, l: Nat, n: Nat) -> Real: ...
def sud(i: Nat, l: Nat, k: Nat) -> Real: ...
def sUd(i: Nat, row: Nat, t: Nat) -> Real: ...
def srow(l: Nat) -> Nat: ...
def srl(row: Nat, s: Nat) -> Nat: ...
def scol(j: Nat) -> Nat: ...
def scj(col: Nat, s: Nat) -> Nat: ...
def ssd(c: Nat, r: Nat, x: Nat) -> Real: ...
def spar(l: Nat, s: Nat) -> Real: ...
def smd(M: Nat, q: Nat, s: Nat) -> Nat: ...
def sbk(t: Nat, x: Nat, s: Nat) -> Nat: ...
def szd(s: Nat, x: Nat) -> Nat: ...
def szs(M: Nat, q: Nat, t: Nat, s: Nat) -> Nat: ...
def spos(s: Nat, M: Nat, q: Nat, i: Nat, r: Nat) -> Nat: ...
def sinv(s: Nat, M: Nat, q: Nat, p: Nat, t: Nat) -> Nat: ...
sNC = ssz(0)
sNI = 2 * sNC
sND = 2 * min(sNC, ssz(1))
sLH = ssz(2)
sLN = ssz(3)
sK0 = ssz(4)
sNK = 2 * sK0 + 1
sNL = ssz(5)
sRB = ssz(6)
sNR = min(sRB, ssz(7))
sMM = ssz(8)
sNQ = ssz(9)
sNB = ssz(10) + 1
sSQ = ssz(11)
sIS = ssz(12)
sBX = sLH + sNK + sSQ + ssz(13)
def bQ(t: Nat) -> Nat: ...
def bep(t: Nat) -> Real: ...
sdk = 2 * pi / 5.6
def sgh(t: Real, q: Real) -> Real:
    return sqrt(pi / t) / 5.6 * exp(-(q * sdk) ** 2 / (4 * t))
@table(sNB, sBX + 1)
def skh(t: Nat, q: Nat) -> Real:
    return sgh(rt(2, t), q) + (abs(bep(t)) if q == 0 else 0) if q <= min(sBX, bQ(t)) else 0
def bce(t: Nat) -> Real:
    return abs(rc(2, t))
def sft(M: Nat, r: Nat) -> Nat:
    return sfd(M, r) % sNB
def sPN(l: Nat) -> Nat:
    return min(sNL, sPd(l, 0))
def sPK(l: Nat) -> Nat:
    return min(sK0, sPd(l, 1))
@table(sNI + 1)
def sbar(i: Nat) -> Nat:
    return (i + 1 if i % 2 == 0 else i - 1) if i < sNI else i
@table(sNI + 1)
def snN(i: Nat) -> Nat:
    return min(sNL, 1 if i < sND else snd(i) if i < sNI else sNL)
def snr(i: Nat, M: Nat) -> Nat:
    return sNR if i < sNI else min(sRB, snF(M)) if M <= sMM else 0
@table(sNI, sLH)
def swl(i: Nat, l: Nat) -> Nat:
    return max(sK0 - sPK(l), swd(0 if i < sND else i, l, 0))
@table(sNI, sLH)
def swh(i: Nat, l: Nat) -> Nat:
    return min(sK0 + sPK(l) + 1, swd(0 if i < sND else i, l, 1))
@table(sNI + 1, sLH, sNK)
def su(i: Nat, l: Nat, k: Nat) -> Real:
    return (sud(i - sND, l, k) if swl(i, l) <= k and k < swh(i, l) else 0) if i < sNI else 1
def sU(i: Nat, l: Nat, k: Nat, c: Nat) -> Real:
    return (sUd(i, srow(l) + (k - swl(0, l)), c - swl(0, l)) if swl(0, l) <= k and k < swh(0, l) and swl(0, l) <= c and c < swh(0, l) else 0) if i < sND else (su(i, l, k) if k == c else 0)
@table(sNI + 1, sNR, sLH, sNL)
def sa(i: Nat, r: Nat, l: Nat, n: Nat) -> Real:
    return sad(i, r, l, n) if r < sNR and n < snN(i) and n < sPN(l) else 0
def sG(i: Nat, j: Nat, m: Nat, c: Nat, d: Nat) -> Real:
    return sum(sU(i, m, swl(i, m) + t, c) * sU(j, m, swl(i, m) + t, d) for t in range(swh(i, m) - swl(i, m)))
@table(ssz(14), sNL, sNL)
def sLc(a: Nat, n: Nat, i: Nat) -> Real:
    return sqrt(fac(n) / fac(n + a)) * ((-1) ** i * choose(n + a, i + a) / fac(i))
def sRad(a: Nat, n: Nat, b: Nat, k: Nat, m: Nat, t: Real) -> Real:
    @table(n + k + 1)
    def mo(i: Nat) -> Real:
        return fac(m + i) / (1 + t) ** (m + i + 1)
    return sum(sLc(a, n, i) * sum(sLc(b, k, j) * mo(i + j) for j in range(k + 1)) for i in range(n + 1))
@table(sMM + 1, sRB)
def sfc(M: Nat, r: Nat) -> Real:
    return sqrt((rt(2, sft(M, r)) / 750) ** (2 * sfj(M, r) + M) / (fac(sfj(M, r)) * fac(sfj(M, r) + M))) if r < snr(sNI, M) else 0
@table(sNI + 1, sMM + 1, sNQ, sRB)
def ssc(j: Nat, M: Nat, q: Nat, r: Nat) -> Real:
    return 1 if j < sNI else sqrt(bce(sft(M, r)) * skh(sft(M, r), q))
def sg(j: Nat, r: Nat, m: Nat, n1: Nat, l: Nat, n: Nat) -> Real:
    M = dst(m, l)
    return (sa(j, r, m, n1) * sa(sbar(j), r, l, n) if j < sNI else
        sfc(M, r) * sRad(dst(m, sLN), n1, dst(l, sLN), n, (dst(m, sLN) + dst(l, sLN) + M) // 2 + sfj(M, r), rt(2, sft(M, r)) / 750))

# The certificate's matrices are rebuilt from rounded rows. The proof uses only the two psd checks below.
@table(ssz(15))
def sZ(x: Nat) -> Real:
    M = sbk(0, x // 256, 0)
    q = sbk(0, x // 256, 1)
    t = (x - smd(M, q, 2)) // smd(M, q, 0)
    v = szd(0, x) + 256 * szd(1, x) + 65536 * szd(2, x) + 16777216 * szd(3, x)
    return (real(v // 2) if v % 2 == 0 else -real((v + 1) // 2)) / 2 ** max(szs(M, q, t, 0), szs(M, q, (x - smd(M, q, 2)) % smd(M, q, 0), 1)) if t < smd(M, q, 1) else 0
@table(ssz(16))
def sZZ(x: Nat) -> Real:
    M = sbk(1, x // 256, 0)
    q = sbk(1, x // 256, 1)
    n = smd(M, q, 0)
    o = smd(M, q, 2)
    i = (x - smd(M, q, 3)) // smd(M, q, 1)
    j = (x - smd(M, q, 3)) % smd(M, q, 1)
    return sum(sZ(o + i * n + p) * sZ(o + j * n + p) for p in range(n)) if j <= i and i < smd(M, q, 1) else 0
@table(ssz(16))
def sCh(x: Nat) -> Real:
    M = sbk(1, x // 256, 0)
    q = sbk(1, x // 256, 1)
    n = smd(M, q, 1)
    i = (x - smd(M, q, 3)) // n
    j = (x - smd(M, q, 3)) % n
    return sqrt(sZZ(x)) if x == 0 else 0 if i < j or n <= i else (
        sqrt(sZZ(x) - sum(sCh(x - 1 - (49 * a + 7 * b + c)) ** 2 for a in range((j + 48) // 49) for b in range(min(7, (j - 49 * a + 6) // 7)) for c in range(min(7, j - (49 * a + 7 * b))))) if i == j else
        (sZZ(x) - sum(sCh(x - 1 - (49 * a + 7 * b + c)) * sCh(x - 1 - ((i - j) * n + (49 * a + 7 * b + c)))
            for a in range((j + 48) // 49) for b in range(min(7, (j - 49 * a + 6) // 7)) for c in range(min(7, j - (49 * a + 7 * b))))) / sCh(x - 1 - ((i - j) * n - 1)))
@table(ssz(16))
def sCi(x: Nat) -> Real:
    M = sbk(1, x // 256, 0)
    q = sbk(1, x // 256, 1)
    n = smd(M, q, 1)
    i = (x - smd(M, q, 3)) // n
    j = (x - smd(M, q, 3)) % n
    return 1 / sCh(x) if x == 0 else 0 if i < j or n <= i else (
        1 / sCh(x) if i == j else -sum(sCh(x + (i - j - 1 - (49 * a + 7 * b + c))) * sCi(x - 1 - ((49 * a + 7 * b + c) * n + n - 1))
            for a in range((i - j + 48) // 49) for b in range(min(7, (i - j - 49 * a + 6) // 7)) for c in range(min(7, i - j - (49 * a + 7 * b)))) / sCh(x + (i - j)))
@table(ssz(15))
def sPr(x: Nat) -> Real:
    M = sbk(0, x // 256, 0)
    q = sbk(0, x // 256, 1)
    n = smd(M, q, 0)
    o = smd(M, q, 2)
    p = (x - o) // smd(M, q, 1)
    t = (x - o) % smd(M, q, 1)
    c = smd(M, q, 3) + t * smd(M, q, 1)
    return sum(sCi(c + k) * sZ(o + k * n + p) for k in range(t + 1)) * (1 - szs(M, q, t, 2) / 1073741824) if p < n else 0
@table(ssz(17))
def sEt(x: Nat) -> Real:
    M = sbk(2, x // 256, 0)
    q = sbk(2, x // 256, 1)
    n = smd(M, q, 0)
    w = smd(M, q, 1)
    o = smd(M, q, 2)
    p = (x - smd(M, q, 4)) // n
    s = (x - smd(M, q, 4)) % n
    return (1.9999999999999998 * sum(sPr(o + p * w + t) * sPr(o + s * w + t) for t in range(w))
        + (0.0000000000000001 - sinv(0, M, q, p, 2) if p == s else 0) if s <= p and p < n else 0)
def sEc(M: Nat, q: Nat, p: Nat, s: Nat) -> Real:
    return sEt(smd(M, q, 4) + max(p, s) * smd(M, q, 0) + min(p, s))
assert all(psd(smd(M, q, 0), lambda p, s: (real(sinv(0, M, q, p, 2)) if p == s else 0) + sEc(M, q, p, s))
    and psd(smd(M, q, 0), lambda p, s: (2 - real(sinv(0, M, q, p, 2)) if p == s else 0) + -sEc(M, q, p, s)) for q in range(sNQ) for M in range(sMM + 1))
def sN0(i: Nat) -> Nat:
    return (2 if i % 2 == 0 else 0) if i < sNI else 1
@table(2, sMM + 1, sNQ, sNI + 1, sRB)
def sP(s: Nat, M: Nat, q: Nat, i: Nat, r: Nat) -> Nat:
    a = s if i < sND else 0
    b = s if i < sND else 1
    p = spos(a, M, q, i, r)
    return p + 1 if (M <= sMM and q < sNQ and q < sqr(i // 2) and p < smd(M, q, 0) and sinv(0, M, q, p, 2) == sN0(i)
        and sinv(a, M, q, p, 0) == i and sinv(a, M, q, p, 1) == r and sinv(b, M, q, p, 0) == i and sinv(b, M, q, p, 1) == r) else 0
def sE0(s: Nat, M: Nat, q: Nat, i: Nat, r: Nat, j: Nat, t: Nat) -> Real:
    return 0 if sP(s, M, q, i, r) == 0 or sP(s, M, q, j, t) == 0 else sEc(M, q, sP(s, M, q, i, r) - 1, sP(s, M, q, j, t) - 1)
def sE(mp: Nat, mn: Nat, qp: Nat, qn: Nat, i: Nat, r: Nat, j: Nat, t: Nat) -> Real:
    return (sE0(min(qn, 1), mp, qp + qn, i, r, j, t) if 0 < mp else -sE0(min(qp, 1), mn, qp + qn, sbar(i), r, sbar(j), t) if 0 < mn else
        (sE0(min(qn, 1), 0, qp + qn, i, r, j, t) - sE0(min(qp, 1), 0, qp + qn, sbar(i), r, sbar(j), t)) * 0.5)
def sH(i: Nat, r: Nat, j: Nat, t: Nat, l: Nat, m: Nat, n: Nat) -> Real:
    return sum(sa(i, r, m, k) * sg(j, t, m, k, l, n) for k in range(snN(i)))
def ssh(c: Nat, r: Nat, a: Nat, b: Nat) -> Real:
    return ssd(c, r, a + sSQ - b) if 2 * c < sND and r < sNR and dst(a, b) <= sSQ else 0
def shole(c: Nat) -> Real:
    return real(1) if 2 * c < sND and sho(c) == 1 else real(0)

assert all(srl(srow(l) + t, 0) == l and srl(srow(l) + t, 1) == swl(0, l) + t for l in range(sLH) for t in range(swh(0, l) - swl(0, l)))
assert all(scj(scol(j) + n, 0) == j and scj(scol(j) + n, 1) == n and (j == sNI or sNL <= scol(j)) for j in range(sNI + 1) for n in range(snN(sbar(j))))
def sEm(o: Nat, n: Nat, p: Nat, s: Nat, v: Real) -> Real:
    return 0 if s == 0 else sEt(o + max(p - 1, s - 1) * n + min(p - 1, s - 1)) * v
def sok(col: Nat, l: Nat, x: Nat) -> Nat:
    return 1 if sMM <= l + x and l + x - sMM < sLH and scj(col, 1) < sPN(l) else 0
@table(ssz(18), sLH, 2 * sMM + 1, ssz(19), sRB)
def sgt(col: Nat, l: Nat, x: Nat, k: Nat, t: Nat) -> Real:
    return sg(scj(col, 0), t, l + x - sMM, k, l, scj(col, 1)) if sok(col, l, x) == 1 and t < snr(scj(col, 0), dst(l + x - sMM, l)) else 0
@table(ssz(20), sLH, 2 * sMM + 1, sNR, sRB)
def sHt(col: Nat, l: Nat, x: Nat, r: Nat, t: Nat) -> Real:
    return sum(sa(sIS + 1, r, l + x - sMM, k) * sgt(col, l, x, k, t) for k in range(snN(sIS + 1))) if sok(col, l, x) == 1 else 0
def sYs(s: Nat, M: Nat, q: Nat, a: Nat, b: Nat, i: Nat, r: Nat, col: Nat, l: Nat, x: Nat) -> Real:
    j = scj(col, 0)
    m = l + x - sMM
    D = dst(m, l)
    p = sP(s, M, q, a, r)
    o = smd(M, q, 4)
    n = smd(M, q, 0)
    return 0 if p == 0 else (sum(sEm(o, n, p, sP(s, M, q, b, t), ssc(j, D, q, t) * sHt(col, l, x, r, t)) for t in range(snr(j, D))) if i == sIS + 1 else
        sum(0 if sa(i, r, m, k) == 0 else sa(i, r, m, k) * (sum(sEm(o, n, p, sP(s, M, q, b, t), sgt(col, l, x, k, t)) for t in range(snr(j, D))) if j < sNI else
            sum(sEm(o, n, p, sP(s, M, q, b, t), ssc(j, D, q, t) * sgt(col, l, x, k, t)) for t in range(snr(j, D)))) for k in range(snN(i))))
def sY1(i: Nat, r: Nat, col: Nat, l: Nat, x: Nat, qp: Nat, qn: Nat) -> Real:
    j = scj(col, 0)
    m = l + x - sMM
    return (sYs(min(qn, 1), m - l, qp + qn, i, j, i, r, col, l, x) if 0 < m - l else -sYs(min(qp, 1), l - m, qp + qn, sbar(i), sbar(j), i, r, col, l, x) if 0 < l - m else
        (sYs(min(qn, 1), 0, qp + qn, i, j, i, r, col, l, x) - sYs(min(qp, 1), 0, qp + qn, sbar(i), sbar(j), i, r, col, l, x)) * 0.5)
@table(ssz(21), sLH, 2 * sMM + 1, sNQ, sNR)
def sY1t(col: Nat, l: Nat, x: Nat, q: Nat, r: Nat) -> Real:
    return sY1(sIS, r, col, l, x, q, 0) if sok(col, l, x) == 1 else 0
@table(sND, 2 * sMM + 1, ssz(18), sLH, ssz(22))
def sYd(i: Nat, x: Nat, col: Nat, l: Nat, y: Nat) -> Real:
    return (sum(0 if sa(sbar(i), r, l, 0) == 0 else sa(sbar(i), r, l, 0) * sY1(i, r, col, l, x, y - sqr(i // 2), sqr(i // 2) - y) for r in range(sNR))
        if sok(col, l, x) == 1 and i <= scj(col, 0) and y < 2 * sqr(i // 2) else 0)
@table(ssz(23) - sNL, 2 * sMM + 1, ssz(23), sLH, sNQ)
def sYc(ci: Nat, x: Nat, col: Nat, l: Nat, q: Nat) -> Real:
    i = scj(ci + sNL, 0)
    n = scj(ci + sNL, 1)
    return (sum(0 if sa(sbar(i), r, l, n) == 0 else sa(sbar(i), r, l, n) * (sY1t(col, l, x, q, r) if i == sIS else sY1(i, r, col, l, x, q, 0)) for r in range(sNR))
        if sok(col, l, x) == 1 and i <= scj(col, 0) else 0)
@table(sND, sNI + 1, 2 * ssz(25), ssz(24))
def sGt(i: Nat, j: Nat, y: Nat, row: Nat) -> Real:
    m = srl(row, 0)
    d = srl(row, 1) + y // 2 if y % 2 == 0 else srl(row, 1) - y // 2
    return (sG(i, j, m, srl(row, 1), d) if j < sND else sU(i, m, d, srl(row, 1)) * su(j, m, d)) if i <= j and swl(0, m) <= d and d < swh(0, m) else 0
def szg(c: Nat, d: Nat) -> Nat:
    return 2 * (d - c) if c <= d else 2 * (c - d) + 1
def sGs(i: Nat, j: Nat, m: Nat, c: Nat, d: Nat) -> Real:
    return ((sGt(i, j, szg(c, d), srow(m) + (c - swl(0, m))) if i < sND else sU(i, m, d, c) * su(j, m, d))
        if swl(i, m) <= c and c < swh(i, m) and swl(i, m) <= d and d < swh(i, m) else 0)
@table(sNI, sLH, 2 * sNK)
def sTG(i: Nat, m: Nat, x: Nat) -> Real:
    return sum(sGs(i, i, m, c, c + x - sNK) if sNK <= c + x else 0 for c in range(sNK))
@table(sNI, sNI, sNR, sLH)
def sAA(i: Nat, j: Nat, r: Nat, m: Nat) -> Real:
    return sum(sa(i, r, m, n) * sa(j, r, m, n) for n in range(snN(i)))
@table(sNI, sNR, 2 * sNK)
def sNt(i: Nat, r: Nat, x: Nat) -> Real:
    return sum(sAA(i, i, r, m) * sTG(i, m, x) for m in range(sLH))
def scw(i: Nat, l: Nat) -> Real:
    return 2 * (1 - shole(i // 2) + spar(l, 0)) if i % 2 == 0 else -2 * shole(i // 2)
def sXt(i: Nat, j: Nat, l: Nat, n: Nat, p: Nat, c: Nat, d: Nat) -> Real:
    return ((scw(i, l) * sum(sa(sbar(i), r, l, n) * sa(sbar(j), r, l, p) * sNt(i, r, d + sNK - c) for r in range(sNR)) if j == i else 0)
        + (-4 * sum(sa(sbar(i), r, l, n) * sa(sbar(j), r, l, p) * ssh(i // 2, r, d, c) for r in range(sNR)) if i % 2 == 0 and j == i + 1 else 0))
def sIm(i: Nat, j: Nat, l: Nat, p: Nat, c: Nat, d: Nat, m: Nat) -> Real:
    Q = sqr(i // 2)
    a = swl(0, m)
    b = swh(0, m)
    lo = max(max(a, a + c - d), c + 1 - Q)
    col = scol(j) + p
    x = m + sMM - l
    o = srow(m)
    y = szg(c, d)
    return sum(sYd(i, x, col, l, lo + t + Q - c) * sGt(i, j, y, o + (lo + t - a)) for t in range(min(min(b, b + c - d), c + Q) - lo))
def sInD(i: Nat, j: Nat, l: Nat, p: Nat, c: Nat, d: Nat) -> Real:
    return (1 + spar(l, 0)) * two(j - i) * sum(sIm(i, j, l, p, c, d, l - sMM + t) for t in range(min(sLH, l + sMM + 1) - (l - sMM))) + sXt(i, j, l, 0, p, c, d)
@table(sND, sND, ssz(24), ssz(25))
def sInT(i: Nat, j: Nat, row: Nat, t: Nat) -> Real:
    l = srl(row, 0)
    return sInD(i, j, l, 0, srl(row, 1), swl(0, l) + t) if i <= j and swl(0, l) + t < swh(0, l) else 0
@table(sND, sNK, ssz(24), sNL)
def sW1(i: Nat, k: Nat, row: Nat, p: Nat) -> Real:
    l = srl(row, 0)
    return (sum((sum(sU(sbar(j), l, k, swl(0, l) + t) * sInT(i, j, row, t) for t in range(swh(0, l) - swl(0, l))) if swl(0, l) <= k and k < swh(0, l) else 0)
        if j < sND and i <= j and p < snN(sbar(j)) else su(sbar(j), l, k) * sInD(i, j, l, p, srl(row, 1), k)
        if sND <= j and p < snN(sbar(j)) and su(sbar(j), l, k) != 0 else 0 for j in range(sNI + 1)) if p < sPN(l) and dst(k, sK0) <= sPK(l) else 0)
@table(sNK, ssz(24), sNL)
def sDm(k: Nat, row: Nat, p: Nat) -> Real:
    l = srl(row, 0)
    return (sum(sUd(sbar(i), row, t) * sW1(i, k, srow(l) + t, p) for i in range(sND) for t in range(swh(0, l) - swl(0, l)))
        if p < sPN(l) and dst(k, sK0) <= sPK(l) else 0)
def sIc(i: Nat, j: Nat, l: Nat, n: Nat, p: Nat, k: Nat, m: Nat) -> Real:
    lo = max(swl(i, m), k + 1 - sqr(i // 2))
    return sum(sYc(scol(i) + n - sNL, m + sMM - l, scol(j) + p, l, dst(lo + t, k)) * (su(i, m, lo + t) * su(j, m, lo + t)) for t in range(min(swh(i, m), k + sqr(i // 2)) - lo))
def sInC(i: Nat, j: Nat, l: Nat, n: Nat, p: Nat, k: Nat) -> Real:
    return (su(sbar(i), l, k) * (su(sbar(j), l, k) * ((1 + spar(l, 0)) * two(j - i) * sum(sIc(i, j, l, n, p, k, l - sMM + t) for t in range(min(sLH, l + sMM + 1) - (l - sMM)))
        + sXt(i, j, l, n, p, k, k))) if i <= j and n < snN(sbar(i)) and p < snN(sbar(j)) and su(sbar(i), l, k) != 0 and su(sbar(j), l, k) != 0 else 0)
@table(sLH, sNL, sNL, sNK)
def sCC(l: Nat, n: Nat, p: Nat, k: Nat) -> Real:
    return sum(sInC(sND + i, j, l, n, p, k) for i in range(sNI - sND) for j in range(sNI + 1)) if n < sPN(l) and p < sPN(l) else 0
def sSig(l: Nat, n: Nat, k: Nat, p: Nat, h: Nat) -> Real:
    return (sDm(h, srow(l) + (k - swl(0, l)), p) if n == 0 and swl(0, l) <= k and k < swh(0, l) else 0) + (sCC(l, n, p, k) if k == h else 0)
sCst = sum(sum(ssh(c, r, x, sSQ) ** 2 for x in range(2 * sSQ + 1)) + (0 if shole(c) == 0 else
    sum(sAA(2 * c + 1, 2 * c + 1, r, l) * sGs(2 * c + 1, 2 * c + 1, l, a, b) * sNt(2 * c, r, b + sNK - a)
        + 2 * (ssh(c, r, a, b) * (sAA(2 * c, 2 * c + 1, r, l) * sGs(2 * c, 2 * c + 1, l, a, b))) for l in range(sLH) for a in range(sNK) for b in range(sNK)))
    for c in range(sNC) for r in range(sNR))

def bh(t: Nat) -> Nat: ...
def bm(t: Nat) -> Nat: ...
def shc(r: Nat, q: Nat) -> Real: ...
def sw0(q: Nat) -> Real: ...
def sgp(i: Nat) -> Real: ...
def sgn(l: Nat, s: Nat) -> Nat: ...
def sgd(g: Nat, t: Nat) -> Real: ...
def sgv(g: Nat, n: Nat, t: Nat) -> Real:
    return sgd(g, t) if n == 0 else 0
def sln(l: Nat, t: Nat, n: Nat) -> Real: ...
def sro(l: Nat) -> Nat: ...
def srn(row: Nat, s: Nat) -> Nat: ...
sLM = ssz(26)
sNO = ssz(27)
sQ0 = min(sBX, ssz(28))
sNW = rJ(4)
sth = 1 - 320 * ry(3)
assert ry(2) == 0 and rz(2) == 1 and rz(3) == -1 and ry(4) == 0 and 0 <= rz(4) and rJ(2) == sNB + sNO and rJ(3) == sNB + sNW + sNO and 0 <= sth and sLH <= sLM and sLN < sLM
assert all(rt(3, t) == rt(2, t) and rc(2, t) <= 0 and 0 <= rc(3, t) for t in range(sNB))
assert all(rt(3, sNB + g) == rt(4, g) and 0 <= rc(3, sNB + g) and 4 * rc(3, sNB + g) * (1 + 10 * exp(-rt(4, g) * 0.01)) <= -rc(4, g) for g in range(sNW))
assert all(rt(3, sNB + sNW + j) == rt(2, sNB + j) and rc(3, sNB + sNW + j) == -rc(2, sNB + j) and rc(2, sNB + j) <= 0 for j in range(sNO))
assert all(2 * sfj(M, r) + M < 2 * bh(sft(M, r)) + 2 and all(r == s or sft(M, r) != sft(M, s) or sfj(M, r) != sfj(M, s) for s in range(snr(sNI, M)))
    for M in range(sMM + 1) for r in range(snr(sNI, M)))
def sga(t: Real, a: Real, z: Real) -> Real:
    return exp(-t * (z - a) ** 2)
@table(sNB)
def bM(t: Nat) -> Real:
    return sum(abs(two(q) * skh(t, q)) * (q * sdk) ** 2 for q in range(min(sBX, bQ(t)) + 1)) + 2 * rt(2, t) + 2 * rt(2, t)
def bdf(t: Nat, z: Real) -> Real:
    return sum(two(q) * skh(t, q) * cos(q * sdk * z) for q in range(min(sBX, bQ(t)) + 1)) - sga(rt(2, t), 0, z) - sga(rt(2, t), 5.6, z)
assert all(abs(bdf(t, i * (5 / (real(bm(t)) + 1))) - abs(bep(t))) + bM(t) * (5 / (real(bm(t)) + 1)) ** 2 / 8 <= abs(bep(t)) for t in range(sNB) for i in range(bm(t) + 3))
def svt(t: Nat) -> Real:
    return rt(2, t) / 750 if t < sNB else 0
def svJ(t: Nat) -> Nat:
    return bh(t) + 1 if t < sNB else 1
@table(sNB + 1, ssz(29), sBX + 1)
def sv(t: Nat, j: Nat, q: Nat) -> Real:
    return (skh(t, q) * (sum(bce(t) * shc(r, q) if sft(0, r) == t and sfj(0, r) == j else 0 for r in range(snr(sNI, 0)))
        - (4 * rc(3, t) * sum(cos(q * sdk * nucz(a)) for a in range(10)) if j == 0 else 0)) if t < sNB else sw0(q) if q <= sQ0 else 0)
@table(sNB + 1, ssz(29))
def sl1(t: Nat, j: Nat) -> Real:
    return sum(two(q) * abs(sv(t, j, q)) for q in range(sBX + 1))
@table(sNB)
def sk0(t: Nat) -> Real:
    return bce(t) * sum(two(q) * skh(t, q) for q in range(sBX + 1)) / 2
swM = sum(abs(two(q) * sv(sNB, 0, q)) * (q * sdk) ** 2 for q in range(sQ0 + 1))
def swz(z: Real) -> Real:
    return sum(two(q) * sv(sNB, 0, q) * cos(q * sdk * z) for q in range(sQ0 + 1))
def simg(z: Real) -> Real:
    return sum(bce(t) * sga(4 * rt(2, t), 2.8, z) for t in range(sNB))
def skap(z: Real) -> Real:
    return sum(4 * rc(3, t) * sga(rt(3, t), nucz(a), z) for t in range(sNB + sNW) for a in range(10))
def sch2(z: Real) -> Real:
    return cos(pi / 1.5 * max(0, min(z, 2.5) - 1.75)) ** 2
def swU(i: Nat) -> Real:
    return max(swz(i * 0.0001), swz((i + 1) * 0.0001)) + swM * 0.0001 ** 2 / 8 + 39 * simg(min(2.5, (i + 1) * 0.0001))
def sims(i: Nat, z: Real) -> Real:
    return sch2(z) * swU(i) + (1 - sch2(z)) * (skap(i * 0.0001) + sgp(0)) + (pi / 1.5) ** 2 / 2
assert all(sgp(1) <= min(swz(i * 0.0001), swz((i + 1) * 0.0001)) - swM * 0.0001 ** 2 / 8 and
    (swU(i) <= 0 if i < 17500 else sims(i, i * 0.0001) <= 0 and sims(i, (i + 1) * 0.0001) <= 0) for i in range(28001))
@table(sNW, sNK)
def sZ1(g: Nat, q: Nat) -> Real:
    return sum(4 * rc(3, sNB + g) * (sgh(rt(4, g), q) * cos(q * sdk * nucz(a))) for a in range(10))
@table(sNW, sNW, 10, 10)
def sZa(g: Nat, h: Nat, a: Nat, b: Nat) -> Real:
    return 4 * rc(3, sNB + g) * (4 * rc(3, sNB + h)) * exp(-(rt(4, g) * rt(4, h) / (rt(4, g) + rt(4, h))) * (nucz(a) - nucz(b)) ** 2)
@table(sNW, sNW, 10, 10)
def sZb(g: Nat, h: Nat, a: Nat, b: Nat) -> Real:
    return (rt(4, g) * nucz(a) + rt(4, h) * nucz(b)) / (rt(4, g) + rt(4, h))
@table(sNW, sNW, sNK)
def sZ2(g: Nat, h: Nat, q: Nat) -> Real:
    t = sgh(rt(4, g) + rt(4, h), q)
    s = q * sdk
    return sum(sZa(g, h, a, b) * (t * cos(s * sZb(g, h, a, b))) for a in range(10) for b in range(10))
def sRM(l: Nat, n: Nat, p: Nat, j: Nat, t: Real) -> Real:
    return sRad(dst(l, sLN), n, dst(l, sLN), p, dst(l, sLN) + j, t)
@table(ssz(30), sNL, sNB + 1, ssz(29))
def sRA(row: Nat, p: Nat, t: Nat, j: Nat) -> Real:
    return svt(t) ** j / fac(j) * sRM(srn(row, 0), srn(row, 1), p, j, svt(t)) if p < sPN(srn(row, 0)) and j < svJ(t) else 0
@table(ssz(30), sNL, sNW)
def sR1(row: Nat, p: Nat, g: Nat) -> Real:
    return sRM(srn(row, 0), srn(row, 1), p, 0, rt(4, g) / 750) if p < sPN(srn(row, 0)) else 0
@table(ssz(30), sNL, sNW, sNW)
def sR2(row: Nat, p: Nat, g: Nat, h: Nat) -> Real:
    return sRM(srn(row, 0), srn(row, 1), p, 0, (rt(4, g) + rt(4, h)) / 750) if p < sPN(srn(row, 0)) else 0
@table(sNL, ssz(30), sNK)
def sVT(p: Nat, row: Nat, q: Nat) -> Real:
    l = srn(row, 0)
    return (sum(sRA(row, p, t, j) * sv(t, j, q) for t in range(sNB + 1) for j in range(svJ(t))) - sum(sR1(row, p, g) * sZ1(g, q) for g in range(sNW))
        - sum(sR2(row, p, g, h) * sZ2(g, h, q) for g in range(sNW) for h in range(sNW)) / spar(l, 1)
        - (1 + spar(l, 0)) * (sum(sk0(t) * ((2 * svt(t)) ** j / fac(j) * sRM(l, srn(row, 1), p, j, 2 * svt(t))) for t in range(sNB) for j in range(2 * bh(t) + 2)) if q == 0 else 0)
        if p < sPN(l) and q <= 2 * sPK(l) else 0)
@table(sNB + 1, ssz(29), sK0 + 1, sNK)
def sSv(t: Nat, j: Nat, K: Nat, k: Nat) -> Real:
    return sum(abs(sv(t, j, dst(k, s))) for s in range(2 * K + 1)) if j < svJ(t) and k <= 2 * K else 0
@table(ssz(30), sNB + 1, ssz(29))
def sT1(row: Nat, t: Nat, j: Nat) -> Real:
    return (svt(t) ** j / fac(j)) ** 2 * sRM(srn(row, 0), srn(row, 1), srn(row, 1), 2 * j, 2 * svt(t)) * sl1(t, j) if j < svJ(t) else 0
@table(ssz(30), sNB + 1, ssz(29))
def sT2(row: Nat, t: Nat, j: Nat) -> Real:
    return sum((svt(t) ** j / fac(j) * sRM(srn(row, 0), n, srn(row, 1), j, svt(t))) ** 2 for n in range(sPN(srn(row, 0)))) if j < svJ(t) else 0
def sDg(l: Nat, n: Nat, k: Nat) -> Real:
    return (sth * (1500 * real(n + (sLN - l)) + ((real(k) - sPK(l)) * sdk) ** 2 / 2) - sgp(0)
        - sum((sT1(sro(l) + n, t, j) - sT2(sro(l) + n, t, j) * sSv(t, j, sPK(l), k)) / exp(sln(l, t, n)) for t in range(sNB + 1) for j in range(svJ(t))))
def sEn(l: Nat, n: Nat, k: Nat, p: Nat, h: Nat) -> Real:
    return ((sDg(l, n, k) if n == p and k == h else 0) + sVT(p, sro(l) + n, dst(h, k))
        - (sSig(l, n, k + (sK0 - sPK(l)), p, h + (sK0 - sPK(l))) * 0.5 if l < sLH else 0) + sum(sgv(sgn(l, 1) + g, n, k) * sgv(sgn(l, 1) + g, p, h) for g in range(sgn(l, 0))))
sSV = sum(sl1(t, j) for t in range(sNB + 1) for j in range(svJ(t)))
sSM = sum(sk0(t) for t in range(sNB))
def sCW(k: Real, t: Real) -> Real:
    return rz(4) * sqrt(750) * (1 + k) + (rz(4) * sqrt(750) * k) ** 2 / t - rB(4)
def sCQ(l: Nat) -> Real:
    return sgp(0) + (1 + 1 / spar(l, 0)) * sSM + spar(l, 1) + sCW(1 / (dst(l, sLN) + 1 / 2), spar(l, 2)) + sum(
        sl1(t, j) * (1 + sum(exp(sln(l, t, n)) for n in range(sPN(l)))) for t in range(sNB + 1) for j in range(svJ(t)))
def sxs(t: Real, j: Nat) -> Real:
    return (real(j) + 1) ** (j + 1) * exp(-(real(j) + 1)) / fac(j) / t
assert all(0 < spar(l, 0) and 0 < spar(l, 1) and 0 < spar(l, 2) and spar(l, 2) <= 1500 * sth
    and sCQ(l) <= sth * (1500 * real(sLN - l)) + (1500 * sth - spar(l, 2)) * sPN(l) and sCQ(l) <= sth * (1500 * real(sLN - l) + ((real(sPK(l)) + 1) * sdk) ** 2 / 2)
    and all(srn(sro(l) + n, 0) == l and srn(sro(l) + n, 1) == n for n in range(sPN(l))) for l in range(sLM))
assert (0 < sgp(2) and sgp(2) <= 1500 * sth and sgp(2) + sgp(0) <= sgp(1) and sgp(0) + sSV + sSM + sCW(2, 1500 * sth) <= sth * (1500 * real(sLN)) and
    show(sum(sl1(t, j) * sxs(svt(t), j) for t in range(sNB) for j in range(svJ(t))) + sum(-rc(4, g) * sxs(rt(4, g) / 750, 0) for g in range(sNW))
    + sum(sk0(t) * sxs(2 * svt(t), j) for t in range(sNB) for j in range(2 * bh(t) + 2))) <= (real(sLM) - sLN - 1) * sgp(2))
sLow = show(486100 / 441 - 8 * sum(-rc(2, sNB + j) * sga(rt(2, sNB + j), nucz(a), nucz(b)) for a in range(10) for b in range(10) for j in range(sNO))
    - 20 * sum(-rc(2, sNB + j) for j in range(sNO)) + 780 * (rB(2) - sum(bce(t) * (2 * abs(bep(t))) for t in range(sNB))) + 1600 * rB(3)
    - sum(two(q) * (bce(sft(0, r)) * skh(sft(0, r), q) * shc(r, q) ** 2) for r in range(snr(sNI, 0)) for q in range(sBX + 1)) / 2)
sGG = sum(sgv(sgn(l, 1) + g, n, k) ** 2 for l in range(sLM) for g in range(sgn(l, 0)) for n in range(sPN(l)) for k in range(2 * sPK(l) + 1))
def sEs(l: Nat, n: Nat, k: Nat, p: Nat, h: Nat) -> Real:
    return (sEn(l, n, k, p, h) + sEn(l, p, h, n, k)) / 2 if n == 0 and p == 0 and l < sLH else sEn(l, n, k, p, h)
def sEf(l: Nat, n: Nat, k: Nat, p: Nat, h: Nat) -> Real:
    return sVT(p, sro(l) + n, dst(h, k)) if n != 0 and k != h else sEs(l, n, k, p, h)
def sAs(l: Nat, n: Nat, k: Nat, p: Nat, h: Nat) -> Real:
    K = sPK(l)
    return 0 if n != 0 and k != h else abs(sEs(l, n, K - k, p, K + h) - sEs(l, n, K + k, p, K - h)) + abs(sEs(l, n, K - k, p, K - h) - sEs(l, n, K + k, p, K + h))
def sBl(l: Nat, s: Nat, n: Nat, k: Nat, p: Nat, h: Nat) -> Real:
    K = sPK(l)
    x = sEf(l, n, K + k, p, K + h) + sEf(l, n, K + k, p, K - h) if s == 0 else sEf(l, n, K + k, p, K + h) - sEf(l, n, K + k, p, K - h)
    return x + ((real(s) if k == 0 else 0) - sum(sAs(l, n, k, a, b) + sAs(l, a, b, n, k) for a in range(sPN(l)) for b in range(K + 1)) / 2) if n == p and k == h else x
assert all(psd(sPN(x // 2) * (sPK(x // 2) + 1), lambda a, b: sBl(x // 2, x % 2, a // (sPK(x // 2) + 1), a % (sPK(x // 2) + 1), b // (sPK(x // 2) + 1), b % (sPK(x // 2) + 1))) for x in range(2 * sLM))

assert show(uE - 30000) < -1182.6898428
assert -1212.8455272 <= show(sLow - show(sCst) - show(sGG) + 40 * (750 * sth + sgp(0)) - 30000)
```

## Proof

Comments that start with `-->` or `/->` are Lean's own output: what is new in the first goal and its hypotheses before the next tactic, apart from very long entries. In them, … is a subterm that hasn't changed since that goal or hypothesis was last shown.

```lean
-- Left out here: 998 repetitive declarations (Config, unit, unitOf, …, Facts).
section
noncomputable section
namespace Be
open Finset Numerics
theorem rad_ok (F : Base.Facts) (s : ℕ) (hs : s < 5) : (∀ j < rJ s, 0 < rt s j) ∧ 0 ≤ ry s ∧
    ∀ x : ℝ, 0 < x → rB s ≤ ry s / x ^ 2 + rz s / x + ∑ j ∈ range (rJ s), rc s j * Real.exp (-rt s j * x ^ 2) := by
  obtain ⟨a, b, c, d, e, f⟩ := F.1 s hs
  --> a : 0 < rm s;  b : rg s 0 = 0;  c : rg s (rm s) = 0;  d : 0 < ry s ∨ ry s = 0 ∧ 0 ≤ rz s
  --> e : ∀ j < rJ s, 0 < rt s j
  --> f : ∀ i < rm s, rB s ≤ rP s (rg s i) (rg s (i + 1)) 0 + ∑ k ∈ range 8, min 0 (rP s (rg s i) (rg s (i + 1)) (k + 1))
  exact ⟨e, d.elim le_of_lt (·.1.ge), fun x hx => QM.Minorant.le (g := rg s) (f := fun x => ry s / x ^ 2 + rz s / x + ∑ j ∈ range (rJ s), rc s j * Real.exp (-rt s j * x ^ 2)) ((QM.minorant_poles _ _ d).add (.sum fun j hj => QM.minorant_gaussian (rc s j) (e j hj).le))
    f a b.ge hx (b.le.trans hx.le) (.inl c)⟩
theorem sum_two (Q : ℕ) (f : ℕ → ℝ) : ∑ q ∈ Icc (-Q : ℤ) Q, f q.natAbs = ∑ q ∈ range (Q + 1), two q * f q := by
  induction Q with
  | zero => simp [two]
  | succ Q ih =>
    rw [show Icc (-(Q + 1 : ℕ) : ℤ) (Q + 1 : ℕ) = insert (-(Q + 1 : ℕ) : ℤ) (insert ((Q + 1 : ℕ) : ℤ) (Icc (-Q : ℤ) Q)) by ext; simp; omega,
      sum_insert (by simp; omega), sum_insert (by simp), ih, sum_range_succ _ (Q + 1), Int.natAbs_neg, Int.natAbs_natCast]; simp [two]; ring
theorem sum_win {n : ℕ} (lo len : ℕ) {f : ℕ → ℝ} (h : ∀ x, f x ≠ 0 → (x < n ↔ lo ≤ x ∧ x < lo + len)) :
    ∑ x ∈ range n, f x = ∑ t ∈ range len, f (lo + t) := by
  rw [← Nat.add_sub_cancel_left (n := lo) (m := len), ← sum_Ico_eq_sum_range, ← sum_filter_ne_zero, ← sum_filter_ne_zero (Ico _ _)]
  --> ⊢ ∑ x ∈ range n with f x ≠ 0, f x = ∑ x ∈ Ico lo (lo + len) with f x ≠ 0, f x
  congr 1; ext x; simp only [mem_filter, mem_range, mem_Ico]; /-> x : ℕ  ⊢ x < n ∧ f x ≠ 0 ↔ (lo ≤ x ∧ x < lo + len) ∧ f x ≠ 0 -/ exact and_congr_left (h x)
theorem sum_cut {n : ℕ} (m : ℕ) {f : ℕ → ℝ} (le : m ≤ n) (h : ∀ x, m ≤ x → f x = 0) : ∑ x ∈ range n, f x = ∑ x ∈ range m, f x :=
  (sum_subset (range_mono le) fun x _ k => h x (by simpa using k)).symm
theorem sum_tri (n : ℕ) {f : ℕ → ℕ → ℝ} (h : ∀ i j, f j i = f i j) :
    ∑ i ∈ range n, ∑ j ∈ range n, f i j = ∑ i ∈ range n, ∑ j ∈ range (i + 1), two (i - j) * f i j := by
  induction n with
  --> ⊢ ∑ i ∈ range 0, ∑ j ∈ range 0, f i j = ∑ i ∈ range 0, ∑ j ∈ range (i + 1), two (i - j) * f i j
  | zero => simp
  | succ n ih =>
    --> ih : ∑ i ∈ range n, ∑ j ∈ range n, f i j = ∑ i ∈ range n, ∑ j ∈ range (i + 1), two (i - j) * f i j
    --> ⊢ ∑ i ∈ range (n + 1), ∑ j ∈ range (n + 1), f i j = ∑ i ∈ range (n + 1), …
    rw [sum_range_succ _ n, sum_range_succ (fun i => ∑ j ∈ range (i + 1), _), ← ih]
    --> ⊢ ∑ x ∈ range n, ∑ j ∈ range (n + 1), f x j + ∑ j ∈ range (n + 1), f n j = ∑ i ∈ range n, ∑ j ∈ range n, f i j + ∑ j ∈ range (n + 1), two (n - j) * f n j
    simp only [sum_range_succ, sum_add_distrib, h n]
    --> ⊢ ∑ x ∈ range n, ∑ j ∈ range n, f x j + ∑ x ∈ range n, f n x + (∑ x ∈ range n, f n x + f n n) = ∑ x ∈ range n, ∑ j ∈ range n, f x j + (∑ j ∈ range n, two (n - j) * f n j + two (n - n) * f n n)
    rw [sum_congr rfl (f := fun j => two (n - j) * f n j) (g := fun j => 2 * f n j) fun j hj => by rw [two, if_neg (by simp at hj; omega)], ← mul_sum]
    --> ⊢ … = ∑ x ∈ range n, ∑ j ∈ range n, f x j + (2 * ∑ i ∈ range n, f n i + two (n - n) * f n n)
    simp [two]; /-> ⊢ … = ∑ x ∈ range n, ∑ j ∈ range n, f x j + (2 * ∑ x ∈ range n, f n x + f n n) -/ ring
theorem sum_tri0 (n : ℕ) {f : ℕ → ℕ → ℝ} (h : ∀ i j, f j i = f i j) (z : ∀ i, f i i = 0) :
    ∑ i ∈ range n, ∑ j ∈ range n, f i j = 2 * ∑ i ∈ range n, ∑ j ∈ range i, f i j := by
  rw [sum_tri n h]; simp only [sum_range_succ, z, mul_zero, add_zero, mul_sum]
  --> ⊢ ∑ x ∈ range n, ∑ j ∈ range x, two (x - j) * f x j = ∑ x ∈ range n, ∑ i ∈ range x, 2 * f x i
  exact sum_congr rfl fun i _ => sum_congr rfl fun j hj => by rw [two, if_neg (by simp at hj; /-> i : ℕ;  x✝ : i ∈ range n;  j : ℕ;  hj : j < i  ⊢ ¬i - j = 0 -/ omega)]
end Be
end
end

-- Module UpN
def UpN.Facts : Prop :=
  (((0 : ℝ) < Numerics.«uA») ∧ (((Numerics.«ry» (0 : ℕ)) = (0 : ℝ)) ∧ (((Numerics.«rz» (0 : ℕ)) = (1 : ℝ)) ∧ ((Numerics.«rz» (1 : ℕ)) = (-(1 : ℝ)))))) ∧
  (∀ «p» : ℕ, «p» < ((40 : ℕ) + Numerics.«uV») → (((Numerics.«uk» «p») < (Numerics.«unb» (0 : ℕ) (Numerics.«ub» «p»))) ∧ … (the rest restates the numerics in Lean)
section

end

-- Module QN
def QN.Facts : Prop :=
  (∀ «L» : ℕ, «L» < (512 : ℕ) → ((((Numerics.«qlo» «L») + (Numerics.«qcn» «L»)) ≤ Numerics.«qM») ∧ (∀ «d» : ℕ, «d» < Numerics.«qM» → ((((Numerics.«qc» «d») = «L») ∧ (((Numerics.«qlo» «L») ≤ «d») ∧ («d» < ((Numerics.«qlo» «L») + (Numerics.«qcn» «L»))))) ∨ (((Numerics.«qc» «d») … (the rest restates the numerics in Lean)
section

end

-- Module Cid
section
set_option maxHeartbeats 400000
set_option autoImplicit false
noncomputable section
namespace Be.Cid
open Finset QM.CI
variable {M : ℕ} {u v : Vec} {V : Finset ℕ} {p q : ℕ} {k : ℤ}
def Deg (V : Finset ℕ) (k : ℤ) : Submodule ℝ Vec where
  carrier := {v | ∀ A, (#(V ∩ A) : ℤ) ≠ k → v A = 0}
  zero_mem' := by simp
  add_mem' h k A e := by simp [h A e, k A e]
  smul_mem' c _ h A e := by simp [h A e]
theorem deg_ann (h : v ∈ Deg V k) (p) : ann p v ∈ Deg V (k - if p ∈ V then 1 else 0) := fun A e => by
  --> ⊢ (ann p) v A = 0
  rw [ann_apply]; split_ifs with a; /-> a : p ∈ A  ⊢ 0 = 0 -/ rfl
  --> a : p ∉ A  ⊢ phase p A * v (insert p A) = 0
  rw [h, mul_zero]; split_ifs at e with b
  --> b : p ∈ V;  e : ↑(#(V ∩ A)) ≠ k - 1  ⊢ ↑(#(V ∩ insert p A)) ≠ k
  · rw [inter_insert_of_mem b, card_insert_of_notMem (by simp [a])]; /-> ⊢ ↑(#(V ∩ A) + 1) ≠ k -/ omega
  --> b : p ∉ V;  e : ↑(#(V ∩ A)) ≠ k - 0  ⊢ ↑(#(V ∩ insert p A)) ≠ k
  · rw [inter_insert_of_notMem b]; /-> ⊢ ↑(#(V ∩ A)) ≠ k -/ omega
theorem deg_cre (h : v ∈ Deg V k) (b : p ∈ V) : cre p v ∈ Deg V (k + 1) := fun A e => by
  --> ⊢ (cre p) v A = 0
  rw [cre_apply]; split_ifs with a; swap; /-> a : p ∉ A  ⊢ 0 = 0 -/ rfl
  --> a : p ∈ A  ⊢ phase p A * v (A.erase p) = 0
  rw [h, mul_zero]; rw [inter_erase]; have := card_erase_add_one (mem_inter.2 ⟨b, a⟩); /-> this : #((V ∩ A).erase p) + 1 = #(V ∩ A)  ⊢ ↑(#((V ∩ A).erase p)) ≠ k -/ omega
theorem deg_basis (V A) : basis A ∈ Deg V #(V ∩ A) := fun B e => by
  --> ⊢ basis A B = 0
  rw [basis, Pi.single_eq_of_ne]; rintro rfl; /-> e : ↑(#(V ∩ B)) ≠ ↑(#(V ∩ B))  ⊢ False -/ exact e rfl
theorem deg_dot {j} (h : u ∈ Deg V j) (h' : v ∈ Deg V k) (e : j ≠ k) : dot M u v = 0 := by
  rw [dot_apply]; refine sum_eq_zero fun A _ => ?_
  --> A : Finset ℕ;  x✝ : A ∈ (range M).powerset  ⊢ u A * v A = 0
  by_cases z : (#(V ∩ A) : ℤ) = j
  --> z : ↑(#(V ∩ A)) = j
  · rw [h' A (z ▸ e), mul_zero]
  --> z : ¬↑(#(V ∩ A)) = j
  · rw [h A z, zero_mul]
theorem deg_num (s : V ⊆ range M) (h : u ∈ Deg V k) (v) : ∑ p ∈ V, dot M (ann p u) (ann p v) = k * dot M u v := by
  have : ∑ p ∈ V, cre p (ann p u) = (k : ℝ) • u := by
    ext A
    --> A : Finset ℕ  ⊢ (∑ p ∈ V, (cre p) ((ann p) u)) A = (↑k • u) A
    have e (p) : cre p (ann p u) A = if p ∈ A then u A else 0 := by
      split_ifs with a
      --> a : p ∈ A  ⊢ (cre p) ((ann p) u) A = u A
      · have := congrFun (ann_cre p p u) A
        --> this : (ann p) ((cre p) u) A = ((if p = p then u else 0) - (cre p) ((ann p) u)) A
        rw [ann_apply, if_pos a, if_pos rfl, Pi.sub_apply] at this; /-> this : 0 = u A - (cre p) ((ann p) u) A -/ linarith
      --> a : p ∉ A  ⊢ (cre p) ((ann p) u) A = 0
      · rw [cre_apply, if_neg a]
    by_cases z : (#(V ∩ A) : ℤ) = k
    --> z : ↑(#(V ∩ A)) = k
    · simp [e, ← z]
    --> z : ¬↑(#(V ∩ A)) = k
    · simp [e, h A z]
  rw [← sum_congr rfl fun p hp => dot_cre (mem_range.1 (s hp)) _ _, ← LinearMap.sum_apply, ← map_sum, this]; /-> ⊢ ((dot M) (↑k • u)) v = ↑k * ((dot M) u) v -/ simp
theorem dcc (hp : p < M) (hq : q < M) (u v) : dot M (cre p u) (cre q v) = (if p = q then 1 else 0) * dot M u v - dot M (ann q u) (ann p v) := by
  rw [dot_cre hp, ann_cre, map_sub, dot_comm u (cre q _), dot_cre hq, dot_comm (ann p v)]; /-> ⊢ ((dot M) u) (if p = q then v else 0) - ((dot M) ((ann q) u)) ((ann p) v) = … -/ split_ifs <;> simp
theorem daa (hp : p < M) (hq : q < M) (u v) : dot M (ann p u) (ann q v) = (if p = q then 1 else 0) * dot M u v - dot M (cre q u) (cre p v) := by
  rw [dcc hq hp]; /-> ⊢ ((dot M) ((ann p) u)) ((ann q) v) = … - ((if q = p then 1 else 0) * ((dot M) u) v - ((dot M) ((ann p) u)) ((ann q) v)) -/ simp [eq_comm]
theorem ca (p q) (v : Vec) : cre q (ann p v) = (if p = q then 1 else 0 : ℝ) • v - ann p (cre q v) := by rw [ann_cre]; /-> ⊢ (cre q) ((ann p) v) = (if p = q then 1 else 0) • v - ((if p = q then v else 0) - (cre q) ((ann p) v)) -/ split_ifs <;> simp
theorem d4 {r s : ℕ} (hp : p < M) (hq : q < M) (hr : r < M) (hs : s < M) (u : Vec) : dot M (ann q (ann p u)) (ann s (ann r u)) =
    ((if p = r then 1 else 0) * (if q = s then 1 else 0) - (if p = s then 1 else 0) * (if q = r then 1 else 0)) * dot M u u
    - (if q = s then 1 else 0) * dot M (cre r u) (cre p u) - (if p = r then 1 else 0) * dot M (cre s u) (cre q u)
    + (if p = s then 1 else 0) * dot M (cre r u) (cre q u) + (if q = r then 1 else 0) * dot M (cre s u) (cre p u)
    + dot M (cre r (cre s u)) (cre p (cre q u)) := by
  rw [daa hq hs, ca p s, ca r q]
  --> ⊢ (if q = s then 1 else 0) * ((dot M) ((ann p) u)) ((ann r) u) - ((dot M) ((if p = s then 1 else 0) • u - (ann p) ((cre s) u))) ((if r = q then 1 else 0) • u - (ann r) ((cre q) u)) = …
  simp only [map_sub, map_smul, LinearMap.sub_apply, LinearMap.smul_apply, smul_eq_mul, daa hp hr, @eq_comm _ r q]
  rw [← dot_cre hr, dot_comm (ann p _), ← dot_cre hp, dot_comm (cre p u) (cre s u)]; ring

theorem sum4 (A B C D : Finset ℕ) (f : ℕ → ℕ → ℕ → ℕ → ℝ) :
    ∑ p ∈ A, ∑ q ∈ B, ∑ r ∈ C, ∑ s ∈ D, f p q r s = ∑ r ∈ C, ∑ s ∈ D, ∑ p ∈ A, ∑ q ∈ B, f p q r s := by
  simpa only [sum_product] using sum_comm (s := A ×ˢ B) (t := C ×ˢ D) (f := fun x y => f x.1 x.2 y.1 y.2)
def Bq (O : Finset ℕ) (p : ℕ) := if p ∈ O then cre p else ann p
def Cq (O : Finset ℕ) (p : ℕ) := if p ∈ O then ann p else cre p
def Ecid (O V : Finset ℕ) (g : ℕ → ℕ → ℕ → ℕ → ℝ) (h : ℕ → ℕ → ℝ) (nr : ℝ) (γ : ℕ → ℕ → ℝ) (X Y : ℕ → ℕ → ℕ → ℕ → ℝ) : ℝ :=
  nr * ∑ i ∈ O, (h i i + (∑ j ∈ O, g i j i j) / 2) - ∑ i ∈ O, ∑ j ∈ O, (h i j + ∑ k ∈ O, g i k j k) * γ j i +
  ∑ a ∈ V, ∑ b ∈ V, (h a b + ∑ k ∈ O, g a k b k) * γ a b +
  (∑ i ∈ O, ∑ j ∈ O, ∑ a ∈ V, ∑ b ∈ V, g i j a b * Y a b j i) / 2 +
  (∑ a ∈ V, ∑ b ∈ V, ∑ c ∈ V, ∑ d ∈ V, g a b c d * X a b c d) / 4 +
  (∑ p ∈ O, ∑ q ∈ O, ∑ r ∈ O, ∑ s ∈ O, g p q r s * X p q r s) / 4 -
  ∑ a ∈ V, ∑ i ∈ O, ∑ b ∈ V, ∑ j ∈ O, g a i b j * X j a i b
def R1 (M : ℕ) (O : Finset ℕ) (u v : Vec) (p q : ℕ) := dot M (Bq O p u) (Bq O q v)
def R2 (M : ℕ) (O : Finset ℕ) (u v : Vec) (p q r s : ℕ) := dot M (Bq O q (Bq O p u)) (Bq O s (Bq O r v))
def R4 (M : ℕ) (O : Finset ℕ) (u v : Vec) (p q r s : ℕ) := dot M u (Bq O s (Bq O r (Bq O q (Bq O p v))))
theorem Bq_Bq (O p q) (v : Vec) : Bq O p (Bq O q v) = -Bq O q (Bq O p v) := by
  unfold Bq; split_ifs with a b b
  --> a : p ∈ O;  b : q ∈ O  ⊢ (cre p) ((cre q) v) = -(cre q) ((cre p) v)
  exacts [cre_cre _ _ _, by rw [ann_cre, if_neg (by rintro rfl; exact b a)]; simp, by rw [ann_cre, if_neg (by rintro rfl; exact a b)]; simp, ann_ann _ _ _]
def Evn (V : Finset ℕ) (Φ : Vec) : Prop := ∃ u ∈ Deg V 0, ∃ v ∈ Deg V 2, ∃ w ∈ Deg V 4, Φ = u + v + w
theorem energy {O V : Finset ℕ} (dj : Disjoint O V) (un : O ∪ V = range M) (g : ℕ → ℕ → ℕ → ℕ → ℝ) (h : ℕ → ℕ → ℝ)
    (g2 : ∀ i j a b, g i j b a = -g i j a b) (g3 : ∀ i j a b, g a b i j = g i j a b) {Φ} (ev : Evn V Φ) :
    ∑ p ∈ range M, ∑ q ∈ range M, h p q * dot M (ann p Φ) (ann q Φ) +
      (∑ p ∈ range M, ∑ q ∈ range M, ∑ r ∈ range M, ∑ s ∈ range M, g p q r s * dot M (ann q (ann p Φ)) (ann s (ann r Φ))) / 4 =
      Ecid O V g h (dot M Φ Φ) (R1 M O Φ Φ) (R2 M O Φ Φ) (R4 M O Φ Φ) := by
  have lO {i} (h : i ∈ O) : i < M := mem_range.1 (un ▸ mem_union_left _ h)
  have nV {i} (h : i ∈ O) : i ∉ V := disjoint_left.1 dj h
  have nO {i} (h : i ∈ V) : i ∉ O := disjoint_right.1 dj h
  have ac {a i} (h : a ∈ V) (g : i ∈ O) (v) : ann a (cre i v) = -cre i (ann a v) := by rw [ann_cre, if_neg (fun e : a = i => nV g (e ▸ h)), zero_sub]
  have r1 : ∀ i ∈ O, ∀ j ∈ O, dot M (ann i Φ) (ann j Φ) = (if i = j then 1 else 0) * dot M Φ Φ - R1 M O Φ Φ j i := fun i hi j hj => by
    --> i : ℕ;  hi : i ∈ O;  j : ℕ;  hj : j ∈ O
    --> ⊢ ((dot M) ((ann i) Φ)) ((ann j) Φ) = (if i = j then 1 else 0) * ((dot M) Φ) Φ - R1 M O Φ Φ j i
    simp only [daa (lO hi) (lO hj), R1, Bq, hi, hj, if_true]
  have r2 : ∀ i ∈ O, ∀ a ∈ V, dot M (ann i Φ) (ann a Φ) = 0 := fun i hi a ha => by
    --> i : ℕ;  hi : i ∈ O;  a : ℕ;  ha : a ∈ V  ⊢ ((dot M) ((ann i) Φ)) ((ann a) Φ) = 0
    obtain ⟨u, x, v, y, w, z, rfl⟩ := ev
    --> u : Vec;  x : u ∈ Deg V 0;  v : Vec;  y : v ∈ Deg V 2;  w : Vec;  z : w ∈ Deg V 4
    --> r1 : ∀ i ∈ O, ∀ j ∈ O, ((dot M) ((ann i) (u + v + w))) ((ann j) (u + v + w)) = (if i = j then 1 else 0) * ((dot M) (u + v + w)) (u + v + w) - R1 M O (u + v + w) (u + v + w) j i
    --> ⊢ ((dot M) ((ann i) (u + v + w))) ((ann a) (u + v + w)) = 0
    have k {u v j k} (h : u ∈ Deg V j) (g : v ∈ Deg V k) (ev : (j - k) % 2 = 0) : dot M (ann i u) (ann a v) = 0 := deg_dot (deg_ann h i) (deg_ann g a) (by simp [ha, nV hi]; /-> g2 : ∀ (i j a b : ℕ), g✝ i j b a = -g✝ i j a b;  g3 : ∀ (i j a b : ℕ), g✝ a b i j = g✝ i j a b;  x : u✝ ∈ Deg V 0;  y : v✝ ∈ Deg V 2;  r1 : ∀ i ∈ O, ∀ j ∈ O, ((dot M) ((ann i) (u✝ + v✝ + w))) ((ann j) (u✝ + v✝ + w)) = (if i = j then 1 else 0) * ((dot M) (u✝ + v✝ + w)) (u✝ + v✝ + w) - R1 M O (u✝ + v✝ + w) (u✝ + v✝ + w) j i;  j k : ℤ;  h : u ∈ Deg V j;  g : v ∈ Deg V k;  ev : (j - k) % 2 = 0  ⊢ ¬j = k - 1 -/ omega)
    simp [k x x, k x y, k x z, k y x, k y y, k y z, k z x, k z y, k z z]
  have r3 : ∀ a ∈ V, ∀ b ∈ V, dot M (ann a Φ) (ann b Φ) = R1 M O Φ Φ a b := fun a ha b hb => by simp only [R1, Bq, nO ha, nO hb, if_false]
  have r4 (p q r s) (e : ((if p ∈ V then 1 else 0) + (if q ∈ V then 1 else 0) + (if r ∈ V then 1 else 0) + (if s ∈ V then 1 else 0) : ℤ) % 2 = 1) :
      dot M (ann q (ann p Φ)) (ann s (ann r Φ)) = 0 := by
    have k {u v j k} (h : u ∈ Deg V j) (g : v ∈ Deg V k) (ev : (j - k) % 2 = 0) : dot M (ann q (ann p u)) (ann s (ann r v)) = 0 :=
      deg_dot (deg_ann (deg_ann h p) q) (deg_ann (deg_ann g r) s) (by split_ifs at e ⊢ <;> omega)
    obtain ⟨u, x, v, y, w, z, rfl⟩ := ev
    --> u : Vec;  x : u ∈ Deg V 0;  v : Vec;  y : v ∈ Deg V 2;  w : Vec;  z : w ∈ Deg V 4
    --> r1 : ∀ i ∈ O, ∀ j ∈ O, ((dot M) ((ann i) (u + v + w))) ((ann j) (u + v + w)) = (if i = j then 1 else 0) * ((dot M) (u + v + w)) (u + v + w) - R1 M O (u + v + w) (u + v + w) j i
    --> r2 : ∀ i ∈ O, ∀ a ∈ V, ((dot M) ((ann i) (u + v + w))) ((ann a) (u + v + w)) = 0
    --> r3 : ∀ a ∈ V, ∀ b ∈ V, ((dot M) ((ann a) (u + v + w))) ((ann b) (u + v + w)) = R1 M O (u + v + w) (u + v + w) a b
    --> ⊢ ((dot M) ((ann q) ((ann p) (u + v + w)))) ((ann s) ((ann r) (u + v + w))) = 0
    simp [k x x, k x y, k x z, k y x, k y y, k y z, k z x, k z y, k z z]
  have r5 : ∀ i ∈ O, ∀ j ∈ O, ∀ a ∈ V, ∀ b ∈ V, dot M (ann j (ann i Φ)) (ann b (ann a Φ)) = R4 M O Φ Φ a b j i := fun i hi j hj a ha b hb => by
    --> i : ℕ;  hi : i ∈ O;  j : ℕ;  hj : j ∈ O;  a : ℕ;  ha : a ∈ V;  b : ℕ;  hb : b ∈ V
    --> ⊢ ((dot M) ((ann j) ((ann i) Φ))) ((ann b) ((ann a) Φ)) = R4 M O Φ Φ a b j i
    simp only [R4, Bq, hi, hj, nO ha, nO hb, if_true, if_false]; /-> ⊢ ((dot M) ((ann j) ((ann i) Φ))) ((ann b) ((ann a) Φ)) = ((dot M) Φ) ((cre i) ((cre j) ((ann b) ((ann a) Φ)))) -/ rw [dot_comm Φ, dot_cre (lO hi), dot_cre (lO hj), dot_comm]
  have r6 : ∀ a ∈ V, ∀ b ∈ V, ∀ c ∈ V, ∀ d ∈ V, dot M (ann b (ann a Φ)) (ann d (ann c Φ)) = R2 M O Φ Φ a b c d := fun a ha b hb c hc d hd => by
    --> a : ℕ;  ha : a ∈ V;  b : ℕ;  hb : b ∈ V;  c : ℕ;  hc : c ∈ V;  d : ℕ;  hd : d ∈ V
    --> ⊢ ((dot M) ((ann b) ((ann a) Φ))) ((ann d) ((ann c) Φ)) = R2 M O Φ Φ a b c d
    simp only [R2, Bq, nO ha, nO hb, nO hc, nO hd, if_false]
  have r7 : ∀ a ∈ V, ∀ i ∈ O, ∀ b ∈ V, ∀ j ∈ O, dot M (ann i (ann a Φ)) (ann j (ann b Φ)) = (if i = j then 1 else 0) * R1 M O Φ Φ a b - R2 M O Φ Φ j a i b := fun a ha i hi b hb j hj => by
    --> a : ℕ;  ha : a ∈ V;  i : ℕ;  hi : i ∈ O;  b : ℕ;  hb : b ∈ V;  j : ℕ;  hj : j ∈ O
    --> ⊢ ((dot M) ((ann i) ((ann a) Φ))) ((ann j) ((ann b) Φ)) = (if i = j then 1 else 0) * R1 M O Φ Φ a b - R2 M O Φ Φ j a i b
    rw [daa (lO hi) (lO hj), r3 a ha b hb]; /-> ⊢ … - ((dot M) ((cre j) ((ann a) Φ))) ((cre i) ((ann b) Φ)) = (if i = j then 1 else 0) * R1 M O Φ Φ a b - R2 M O Φ Φ j a i b -/ simp only [R2, Bq, hi, hj, nO ha, nO hb, if_true, if_false, ac ha hj, ac hb hi, map_neg, LinearMap.neg_apply, neg_neg]
  have r8 : ∀ p ∈ O, ∀ q ∈ O, ∀ r ∈ O, ∀ s ∈ O, dot M (ann q (ann p Φ)) (ann s (ann r Φ)) =
        ((if p = r then 1 else 0) * (if q = s then 1 else 0) - (if p = s then 1 else 0) * (if q = r then 1 else 0)) * dot M Φ Φ
        - (if q = s then 1 else 0) * R1 M O Φ Φ r p - (if p = r then 1 else 0) * R1 M O Φ Φ s q
        + (if p = s then 1 else 0) * R1 M O Φ Φ r q + (if q = r then 1 else 0) * R1 M O Φ Φ s p + R2 M O Φ Φ p q r s := fun p hp q hq r hr s hs => by
    --> p : ℕ;  hp : p ∈ O;  q : ℕ;  hq : q ∈ O;  r : ℕ;  hr : r ∈ O;  s : ℕ;  hs : s ∈ O
    --> ⊢ … = (((if p = r then 1 else 0) * if q = s then 1 else 0) - (if p = s then 1 else 0) * if q = r then 1 else 0) * ((dot M) Φ) Φ - (if q = s then 1 else 0) * R1 M O Φ Φ r p - (if p = r then 1 else 0) * R1 M O Φ Φ s q + (if p = s then 1 else 0) * R1 M O Φ Φ r q + (if q = r then 1 else 0) * R1 M O Φ Φ s p + R2 M O Φ Φ p q r s
    rw [d4 (lO hp) (lO hq) (lO hr) (lO hs), dot_comm (cre r (cre s _)), cre_cre p, cre_cre r]; simp only [R1, R2, Bq, hp, hq, hr, hs, if_true, map_neg, LinearMap.neg_apply, neg_neg]
  generalize dot M Φ Φ = nr, R1 M O Φ Φ = γ at *
  --> nr : ℝ;  γ : ℕ → ℕ → ℝ
  --> r1 : ∀ i ∈ O, ∀ j ∈ O, ((dot M) ((ann i) Φ)) ((ann j) Φ) = (if i = j then 1 else 0) * nr - γ j i
  --> r3 : ∀ a ∈ V, ∀ b ∈ V, ((dot M) ((ann a) Φ)) ((ann b) Φ) = γ a b
  --> r7 : ∀ a ∈ V, ∀ i ∈ O, ∀ b ∈ V, ∀ j ∈ O, … = (if i = j then 1 else 0) * γ a b - R2 M O Φ Φ j a i b
  --> r8 : ∀ p ∈ O, ∀ q ∈ O, ∀ r ∈ O, ∀ s ∈ O, … = … * nr - (if q = s then 1 else 0) * γ r p - (if p = r then 1 else 0) * γ s q + (if p = s then 1 else 0) * γ r q + (if q = r then 1 else 0) * γ s p + R2 M O Φ Φ p q r s
  --> ⊢ … = Ecid O V g h nr γ (R2 M O Φ Φ) (R4 M O Φ Φ)
  have g1 (i j a b) : g j i a b = -g i j a b := by rw [g3, g2, g3]
  obtain ⟨S, hS⟩ : ∃ S : Finset ℕ → Finset ℕ → Finset ℕ → Finset ℕ → ℝ, ∀ A B C D,
    ∑ p ∈ A, ∑ q ∈ B, ∑ r ∈ C, ∑ s ∈ D, g p q r s * dot M (ann q (ann p Φ)) (ann s (ann r Φ)) = S A B C D := ⟨_, fun _ _ _ _ => rfl⟩
  have cg {A B C D : Finset ℕ} {f f' : ℕ → ℕ → ℕ → ℕ → ℝ} (e : ∀ p ∈ A, ∀ q ∈ B, ∀ r ∈ C, ∀ s ∈ D, f p q r s = f' p q r s) :=
    sum_congr rfl fun p hp => sum_congr rfl fun q hq => sum_congr rfl fun r hr => sum_congr rfl (e p hp q hq r hr)
  --> cg : ∀ {A B C D : Finset ℕ} {f f' : ℕ → ℕ → ℕ → ℕ → ℝ}, (∀ p ∈ A, ∀ q ∈ B, ∀ r ∈ C, ∀ s ∈ D, f p q r s = f' p q r s) → ∑ p ∈ A, ∑ q ∈ B, ∑ r ∈ C, D.sum (f p q r) = ∑ p ∈ A, ∑ q ∈ B, ∑ r ∈ C, D.sum (f' p q r)
  have s1 (A B C D) : S A B C D = S B A C D := by
    rw [← hS, ← hS, sum_comm]; /-> ⊢ ∑ y ∈ B, ∑ x ∈ A, ∑ r ∈ C, ∑ s ∈ D, g x y r s * ((dot M) ((ann y) ((ann x) Φ))) ((ann s) ((ann r) Φ)) = ∑ p ∈ B, ∑ q ∈ A, ∑ r ∈ C, ∑ s ∈ D, g p q r s * ((dot M) ((ann q) ((ann p) Φ))) ((ann s) ((ann r) Φ)) -/ exact cg fun p _ q _ r _ s _ => by rw [g1, ann_ann]; /-> p : ℕ;  x✝³ : p ∈ B;  q : ℕ;  x✝² : q ∈ A;  r : ℕ;  x✝¹ : r ∈ C;  s : ℕ;  x✝ : s ∈ D  ⊢ -g p q r s * ((dot M) (-(ann q) ((ann p) Φ))) ((ann s) ((ann r) Φ)) = … -/ simp
  have s3 (A B C D) : S A B C D = S C D A B := by
    rw [← hS, ← hS, sum4]; /-> ⊢ ∑ r ∈ C, ∑ s ∈ D, ∑ p ∈ A, ∑ q ∈ B, g p q r s * ((dot M) ((ann q) ((ann p) Φ))) ((ann s) ((ann r) Φ)) = ∑ p ∈ C, ∑ q ∈ D, ∑ r ∈ A, ∑ s ∈ B, g p q r s * ((dot M) ((ann q) ((ann p) Φ))) ((ann s) ((ann r) Φ)) -/ exact cg fun p _ q _ r _ s _ => by rw [g3, dot_comm]
  have z1 : S V O O O = 0 := by
    rw [← hS, cg (f' := fun _ _ _ _ => 0) fun p hp q hq r hr s hs => by rw [r4 _ _ _ _ (by simp [hp, nV hq, nV hr, nV hs]), mul_zero]]; /-> ⊢ ∑ p ∈ V, ∑ q ∈ O, ∑ r ∈ O, ∑ x ∈ O, 0 = 0 -/ simp
  have z2 : S V O V V = 0 := by
    rw [← hS, cg (f' := fun _ _ _ _ => 0) fun p hp q hq r hr s hs => by rw [r4 _ _ _ _ (by simp [hp, nV hq, hr, hs]), mul_zero]]; /-> ⊢ ∑ p ∈ V, ∑ q ∈ O, ∑ r ∈ V, ∑ x ∈ V, 0 = 0 -/ simp
  have e5 := (hS O O V V).symm.trans (cg fun p hp q hq r hr s hs => congrArg (g p q r s * ·) (r5 p hp q hq r hr s hs))
  --> e5 : S O O V V = ∑ p ∈ O, ∑ q ∈ O, ∑ r ∈ V, ∑ s ∈ V, g p q r s * R4 M O Φ Φ r s q p
  have e6 := (hS V V V V).symm.trans (cg fun p hp q hq r hr s hs => congrArg (g p q r s * ·) (r6 p hp q hq r hr s hs))
  --> e6 : S V V V V = ∑ p ∈ V, ∑ q ∈ V, ∑ r ∈ V, ∑ s ∈ V, g p q r s * R2 M O Φ Φ p q r s
  have e7 := (hS V O V O).symm.trans (cg fun p hp q hq r hr s hs => congrArg (g p q r s * ·) (r7 p hp q hq r hr s hs))
  --> e7 : S V O V O = ∑ p ∈ V, ∑ q ∈ O, ∑ r ∈ V, ∑ s ∈ O, g p q r s * ((if q = s then 1 else 0) * γ p r - R2 M O Φ Φ s p q r)
  have e8 := (hS O O O O).symm.trans (cg fun p hp q hq r hr s hs => congrArg (g p q r s * ·) (r8 p hp q hq r hr s hs))
  --> e8 : S O O O O = ∑ p ∈ O, ∑ q ∈ O, ∑ r ∈ O, ∑ s ∈ O, g p q r s * ((((if p = r then 1 else 0) * if q = s then 1 else 0) - (if p = s then 1 else 0) * if q = r then 1 else 0) * nr - (if q = s then 1 else 0) * γ r p - (if p = r then 1 else 0) * γ s q + (if p = s then 1 else 0) * γ r q + (if q = r then 1 else 0) * γ s p + R2 M O Φ Φ p q r s)
  simp +contextual only [mul_sub, mul_add, sub_mul, sum_sub_distrib, sum_add_distrib, ite_mul, mul_ite, one_mul, zero_mul, mul_zero, mul_one,
    sum_ite_irrel, sum_const_zero, sum_ite_eq, if_true, ← sum_mul] at e7 e8
  --> e7 : S V O V O = ∑ x ∈ V, ∑ x_1 ∈ O, ∑ x_2 ∈ V, g x x_1 x_2 x_1 * γ x x_2 - ∑ x ∈ V, ∑ x_1 ∈ O, ∑ x_2 ∈ V, ∑ x_3 ∈ O, g x x_1 x_2 x_3 * R2 M O Φ Φ x_3 x x_1 x_2
  --> e8 : S O O O O = (∑ i ∈ O, ∑ i_1 ∈ O, g i i_1 i i_1) * nr - (∑ i ∈ O, ∑ i_1 ∈ O, g i i_1 i_1 i) * nr - ∑ x ∈ O, ∑ x_1 ∈ O, ∑ x_2 ∈ O, g x x_1 x_2 x_1 * γ x_2 x - ∑ x ∈ O, ∑ x_1 ∈ O, ∑ x_2 ∈ O, g x x_1 x x_2 * γ x_2 x_1 + ∑ x ∈ O, ∑ x_1 ∈ O, ∑ x_2 ∈ O, g x x_1 x_2 x * γ x_2 x_1 + ∑ x ∈ O, ∑ x_1 ∈ O, ∑ x_2 ∈ O, g x x_1 x_1 x_2 * γ x_2 x + ∑ x ∈ O, ∑ x_1 ∈ O, ∑ x_2 ∈ O, ∑ x_3 ∈ O, g x x_1 x_2 x_3 * R2 M O Φ Φ x x_1 x_2 x_3
  have f1 (A : Finset ℕ) (x : ℕ → ℕ → ℝ) : ∑ a ∈ A, ∑ b ∈ A, (∑ k ∈ O, g a k b k) * x a b = ∑ a ∈ A, ∑ k ∈ O, ∑ b ∈ A, g a k b k * x a b := by
    simp only [sum_mul]; /-> ⊢ ∑ x_1 ∈ A, ∑ x_2 ∈ A, ∑ i ∈ O, g x_1 i x_2 i * x x_1 x_2 = ∑ a ∈ A, ∑ k ∈ O, ∑ b ∈ A, g a k b k * x a b -/ exact sum_congr rfl fun _ _ => sum_comm
  have c3 {f f' : ℕ → ℕ → ℕ → ℝ} (e : ∀ p q r, f p q r = f' p q r) : ∑ p ∈ O, ∑ q ∈ O, ∑ r ∈ O, f p q r = ∑ p ∈ O, ∑ q ∈ O, ∑ r ∈ O, f' p q r := by simp only [e]
  have f2 : ∑ p ∈ O, ∑ q ∈ O, ∑ s ∈ O, g p q p s * γ s q = ∑ a ∈ O, ∑ k ∈ O, ∑ b ∈ O, g a k b k * γ b a := by
    rw [sum_comm]; /-> ⊢ ∑ y ∈ O, ∑ x ∈ O, ∑ s ∈ O, g x y x s * γ s y = ∑ a ∈ O, ∑ k ∈ O, ∑ b ∈ O, g a k b k * γ b a -/ exact c3 fun _ _ _ => by rw [g1, g2, neg_neg]
  have f3 : ∑ p ∈ O, ∑ q ∈ O, ∑ r ∈ O, g p q r p * γ r q = ∑ a ∈ O, ∑ k ∈ O, ∑ b ∈ O, -(g a k b k * γ b a) := by
    rw [sum_comm]; /-> ⊢ ∑ y ∈ O, ∑ x ∈ O, ∑ r ∈ O, g x y r x * γ r y = ∑ a ∈ O, ∑ k ∈ O, ∑ b ∈ O, -(g a k b k * γ b a) -/ exact c3 fun _ _ _ => by rw [g1, neg_mul]
  have f4 : ∑ p ∈ O, ∑ q ∈ O, ∑ s ∈ O, g p q q s * γ s p = ∑ a ∈ O, ∑ k ∈ O, ∑ b ∈ O, -(g a k b k * γ b a) :=
    c3 fun _ _ _ => by rw [g2, neg_mul]
  simp only [sum_neg_distrib] at f3 f4
  --> f3 : ∑ p ∈ O, ∑ q ∈ O, ∑ r ∈ O, g p q r p * γ r q = -∑ x ∈ O, ∑ x_1 ∈ O, ∑ x_2 ∈ O, g x x_1 x_2 x_1 * γ x_2 x
  --> f4 : ∑ p ∈ O, ∑ q ∈ O, ∑ s ∈ O, g p q q s * γ s p = -∑ x ∈ O, ∑ x_1 ∈ O, ∑ x_2 ∈ O, g x x_1 x_2 x_1 * γ x_2 x
  have r2' (a) (ha : a ∈ V) (i) (hi : i ∈ O) : dot M (ann a Φ) (ann i Φ) = 0 := by rw [dot_comm, r2 i hi a ha]
  rw [← un]; simp only [sum_union dj, sum_add_distrib, hS]
  simp +contextual only [r1, r2, r2', r3, mul_zero, sum_const_zero, mul_sub, sum_sub_distrib, ite_mul, mul_ite, one_mul, zero_mul, sum_ite_eq, if_true]
  --> ⊢ ∑ x ∈ O, h x x * nr - ∑ x ∈ O, ∑ x_1 ∈ O, h x x_1 * γ x_1 x + 0 + (0 + ∑ x ∈ V, ∑ x_1 ∈ V, h x x_1 * γ x x_1) + (S O O O O + S O O O V + (S O O V O + S O O V V) + (S O V O O + S O V O V + (S O V V O + S O V V V)) + (S V O O O + S V O O V + (S V O V O + S V O V V) + (S V V O O + S V V O V + (S V V V O + S V V V V)))) / 4 = …
  simp only [Ecid, add_mul, sum_add_distrib, f1]
  rw [← sum_div, ← sum_mul, s3 O O O V, s3 O O V O, s3 V V O V, s3 V V V O, s3 V V O O]
  simp only [s1 O V]; rw [s3 V O O V, s1 O V, z1, z2]
  have f5 : ∑ i ∈ O, ∑ j ∈ O, g i j j i = -∑ i ∈ O, ∑ j ∈ O, g i j i j := by
    simp only [← sum_neg_distrib]; /-> ⊢ ∑ i ∈ O, ∑ j ∈ O, g i j j i = ∑ x ∈ O, ∑ x_1 ∈ O, -g x x_1 x x_1 -/ exact sum_congr rfl fun _ _ => sum_congr rfl fun _ _ => g2 _ _ _ _
  linear_combination -nr * f5 / 4 + e5 / 2 + e6 / 4 + e7 + (e8 - f2 + f3 + f4) / 4
end Be.Cid
end
end

-- Module Qua
section
set_option maxHeartbeats 400000
set_option autoImplicit false
noncomputable section
namespace Be.Cid
open Finset QM.CI
structure Amp where
  M : ℕ
  O : Finset ℕ
  V : Finset ℕ
  τ : ℕ → ℕ → ℕ → ℕ → ℝ
  dj : Disjoint O V
  un : O ∪ V = range M
  a1 : ∀ p q r s, τ q p r s = -τ p q r s
  a2 : ∀ p q r s, τ p r q s = -τ p q r s
  a3 : ∀ p q r s, τ p q s r = -τ p q r s
  out : ∀ p q r s, M ≤ s → τ p q r s = 0
  sup : ∀ p q r s, τ p q r s ≠ 0 → ((if p ∈ V then 1 else 0) + (if q ∈ V then 1 else 0) + (if r ∈ V then 1 else 0) + (if s ∈ V then 1 else 0) : ℤ) = 2
namespace Amp
variable (A : Amp)
local notation "B" => Bq A.O
local notation "C" => Cq A.O
local notation "𝐈" => range A.M
local notation "⟪" u ", " v "⟫" => dot A.M u v
def Ω := basis A.O
theorem sO : A.O ⊆ 𝐈 := A.un ▸ subset_union_left
theorem BΩ (p) : B p A.Ω = 0 := by unfold Bq Ω; /-> ⊢ (if p ∈ A.O then cre p else ann p) (basis A.O) = 0 -/ split_ifs with h <;> simp [cre_basis, ann_basis, h]
theorem ΩΩ : ⟪A.Ω, A.Ω⟫ = 1 := by rw [Ω, dot_basis A.sO]; /-> ⊢ basis A.O A.O = 1 -/ simp [basis]
theorem BC (p q) (v : Vec) : B p (C q v) = (if p = q then v else 0) - C q (B p v) := by
  unfold Bq Cq; by_cases a : p ∈ A.O <;> by_cases b : q ∈ A.O <;> simp only [a, b, if_true, if_false]
  --> a : p ∈ A.O;  b : q ∈ A.O  ⊢ (cre p) ((ann q) v) = (if p = q then v else 0) - (ann q) ((cre p) v)
  · rw [ann_cre]; /-> ⊢ (cre p) ((ann q) v) = (if p = q then v else 0) - ((if q = p then v else 0) - (cre p) ((ann q) v)) -/ simp [eq_comm]
  --> a : p ∈ A.O;  b : q ∉ A.O  ⊢ (cre p) ((cre q) v) = (if p = q then v else 0) - (cre q) ((cre p) v)
  · rw [cre_cre, if_neg (by rintro rfl; exact b a), zero_sub]
  --> a : p ∉ A.O;  b : q ∈ A.O  ⊢ (ann p) ((ann q) v) = (if p = q then v else 0) - (ann q) ((ann p) v)
  · rw [ann_ann, if_neg (by rintro rfl; exact a b), zero_sub]
  --> a : p ∉ A.O;  b : q ∉ A.O  ⊢ (ann p) ((cre q) v) = (if p = q then v else 0) - (cre q) ((ann p) v)
  · exact ann_cre _ _ _
theorem CC (p q) (v : Vec) : C p (C q v) = -C q (C p v) := by
  unfold Cq; split_ifs with a b b
  --> a : p ∈ A.O;  b : q ∈ A.O  ⊢ (ann p) ((ann q) v) = -(ann q) ((ann p) v)
  exacts [ann_ann _ _ _, by rw [ann_cre, if_neg (by rintro rfl; exact b a)]; simp, by rw [ann_cre, if_neg (by rintro rfl; exact a b)]; simp, cre_cre _ _ _]
theorem adj {p} (h : p ∈ 𝐈) (u v) : ⟪C p u, v⟫ = ⟪u, B p v⟫ := by
  unfold Bq Cq; split_ifs
  --> h✝ : p ∈ A.O  ⊢ ((dot A.M) ((ann p) u)) v = ((dot A.M) u) ((cre p) v)
  exacts [by rw [dot_comm u, dot_cre (mem_range.1 h), dot_comm], dot_cre (mem_range.1 h) _ _]
def up (c : ℝ) (T : ℕ → Module.End ℝ Vec) : Module.End ℝ Vec := c • ∑ a ∈ 𝐈, C a * T a
theorem up_ap (c T v) : A.up c T v = c • ∑ a ∈ 𝐈, C a (T a v) := by simp [up]
theorem up_dot (c T v w) : ⟪A.up c T v, w⟫ = c * ∑ a ∈ 𝐈, ⟪T a v, B a w⟫ := by
  simp only [up_ap, map_smul, map_sum, LinearMap.smul_apply, LinearMap.sum_apply, smul_eq_mul]; /-> ⊢ c * ∑ d ∈ range A.M, ((dot A.M) ((Cq A.O d) ((T d) v))) w = … -/ exact congrArg _ (sum_congr rfl fun a h => A.adj h _ _)
def T1 (p q r : ℕ) := A.up 1 fun s => A.τ p q r s • 1
def T2 (p q : ℕ) := A.up (1 / 2) (A.T1 p q)
def T3 (p : ℕ) := A.up (1 / 3) (A.T2 p)
def T4 := A.up (1 / 4) A.T3
theorem B_up {T S : ℕ → Module.End ℝ Vec} {p} {c e : ℝ} (k : ℝ) (h : ∀ a v, B p (T a v) = -S a v + e • T a (B p v)) (z : A.M ≤ p → T p = 0)
    (d : ∀ v, ∑ a ∈ 𝐈, C a (S a v) = k • T p v) (v) : B p (A.up c T v) = (c * (k + 1)) • T p v - e • A.up c T (B p v) := by
  have : (if p ∈ 𝐈 then T p v else 0) = T p v := ite_eq_left_iff.2 fun h => by rw [z (by simpa using h)]; /-> h : p ∉ range A.M  ⊢ 0 = 0 v -/ rfl
  simp only [up_ap, map_smul, map_sum, BC, h, sum_sub_distrib, sum_ite_eq, this, map_add, map_neg, sum_add_distrib, sum_neg_distrib, d, ← smul_sum]; /-> ⊢ c • ((T p) v - (-(k • (T p) v) + e • ∑ x ∈ range A.M, (Cq A.O x) ((T x) ((Bq A.O p) v)))) = (c * (k + 1)) • (T p) v - e • c • ∑ x ∈ range A.M, (Cq A.O x) ((T x) ((Bq A.O p) v)) -/ module
theorem T1a (p q r) : A.T1 q p r = -A.T1 p q r := LinearMap.ext fun v => by simp [T1, up_ap, A.a1 p q]
theorem T1b (p q r) : A.T1 p r q = -A.T1 p q r := LinearMap.ext fun v => by simp [T1, up_ap, A.a2 p q r]
theorem T2a (p q) : A.T2 q p = -A.T2 p q := LinearMap.ext fun v => by simp [T2, up_ap, A.T1a p q]
theorem T1z {r} (h : A.M ≤ r) (p q) : A.T1 p q r = 0 := LinearMap.ext fun v => by
  --> ⊢ (A.T1 p q r) v = 0 v
  have (s : ℕ) : A.τ p q r s = 0 := by rw [A.a3, A.out _ _ _ _ h, neg_zero]
  simp [T1, up_ap, this]
theorem T2z {q} (h : A.M ≤ q) (p) : A.T2 p q = 0 := LinearMap.ext fun v => by
  --> ⊢ (A.T2 p q) v = 0 v
  have e (s) : A.T1 p q s = 0 := by rw [A.T1b, A.T1z h, neg_zero]
  simp [T2, up_ap, e]
theorem T3z {p} (h : A.M ≤ p) : A.T3 p = 0 := LinearMap.ext fun v => by
  --> ⊢ (A.T3 p) v = 0 v
  have e (s) : A.T2 p s = 0 := by rw [A.T2a, A.T2z h, neg_zero]
  simp [T3, up_ap, e]
theorem B1 (p q r s v) : B s (A.T1 p q r v) = A.τ p q r s • v - A.T1 p q r (B s v) := by
  rw [T1, A.B_up (S := 0) (e := 1) 0 (by simp) (fun h => by simp [A.out _ _ _ _ h]) (by simp)]; /-> ⊢ (1 * (0 + 1)) • (A.τ p q r s • 1) v - 1 • (A.up 1 fun s => A.τ p q r s • 1) ((Bq A.O s) v) = A.τ p q r s • v - (A.up 1 fun s => A.τ p q r s • 1) ((Bq A.O s) v) -/ simp
theorem B2 (p q r v) : B r (A.T2 p q v) = A.T1 p q r v + A.T2 p q (B r v) := by
  rw [T2, A.B_up (S := fun s => A.τ p q r s • 1) (e := -1) 1 (fun a v => by simp [B1, A.a3 p q r a, sub_eq_add_neg]) (fun h => A.T1z h _ _) fun v => by rw [T1, up_ap]; module]; /-> ⊢ (1 / 2 * (1 + 1)) • (A.T1 p q r) v - -1 • (A.up (1 / 2) (A.T1 p q)) ((Bq A.O r) v) = (A.T1 p q r) v + (A.up (1 / 2) (A.T1 p q)) ((Bq A.O r) v) -/ module
theorem B3 (p q v) : B q (A.T3 p v) = A.T2 p q v - A.T3 p (B q v) := by
  rw [T3, A.B_up (S := A.T1 p q) (e := 1) 2 (fun a v => by simp [B2, A.T1b p q a]) (fun h => A.T2z h _) fun v => by rw [T2, up_ap]; module]; /-> ⊢ (1 / 3 * (2 + 1)) • (A.T2 p q) v - 1 • (A.up (1 / 3) (A.T2 p)) ((Bq A.O q) v) = (A.T2 p q) v - (A.up (1 / 3) (A.T2 p)) ((Bq A.O q) v) -/ module
theorem B4 (p v) : B p (A.T4 v) = A.T3 p v + A.T4 (B p v) := by
  rw [T4, A.B_up (S := A.T2 p) (e := -1) 3 (fun a v => by simp [B3, A.T2a p a, sub_eq_add_neg]) A.T3z fun v => by rw [T3, up_ap]; module]; /-> ⊢ (1 / 4 * (3 + 1)) • (A.T3 p) v - -1 • (A.up (1 / 4) A.T3) ((Bq A.O p) v) = (A.T3 p) v + (A.up (1 / 4) A.T3) ((Bq A.O p) v) -/ module
theorem up_comm {S : Module.End ℝ Vec} {T : ℕ → Module.End ℝ Vec} {e f : ℝ} (h : ∀ a v, S (C a v) = e • C a (S v)) (k : ∀ a v, S (T a v) = f • T a (S v)) (c v) :
    S (A.up c T v) = (e * f) • A.up c T (S v) := by simp only [up_ap, map_smul, map_sum, h, k, ← smul_sum]; /-> ⊢ c • e • f • ∑ x ∈ range A.M, (Cq A.O x) ((T x) (S v)) = (e * f) • c • ∑ x ∈ range A.M, (Cq A.O x) ((T x) (S v)) -/ module
theorem comm {S : Module.End ℝ Vec} {e : ℝ} (h : ∀ a v, S (C a v) = e • C a (S v)) : (∀ p q r v, S (A.T1 p q r v) = (e * 1) • A.T1 p q r (S v)) ∧
    (∀ p q v, S (A.T2 p q v) = (e * (e * 1)) • A.T2 p q (S v)) ∧ (∀ p v, S (A.T3 p v) = (e * (e * (e * 1))) • A.T3 p (S v)) ∧ ∀ v, S (A.T4 v) = (e * (e * (e * (e * 1)))) • A.T4 (S v) :=
  have a (p q r) := A.up_comm (T := fun s => A.τ p q r s • 1) (f := 1) h (by simp) 1
  have b (p q) := A.up_comm (T := A.T1 p q) h (a p q) (1 / 2)
  have c (p) := A.up_comm (T := A.T2 p) h (b p) (1 / 3)
  ⟨a, b, c, A.up_comm (T := A.T3) h c _⟩
theorem cm1 (p q r) : (∀ a b v, A.T2 a b (A.T1 p q r v) = A.T1 p q r (A.T2 a b v)) ∧ ∀ a v, A.T3 a (A.T1 p q r v) = -A.T1 p q r (A.T3 a v) := by
  obtain ⟨-, a, b, -⟩ := A.comm (S := A.T1 p q r) (e := -1) fun a v => by rw [(A.comm (S := C a) (e := -1) fun b v => by rw [CC]; simp).1]; /-> a : ℕ;  v : Vec  ⊢ (A.T1 p q r) ((Cq A.O a) v) = -1 • (-1 * 1) • (A.T1 p q r) ((Cq A.O a) v) -/ simp
  --> a : ∀ (p_1 q_1 : ℕ) (v : Vec), (A.T1 p q r) ((A.T2 p_1 q_1) v) = (-1 * (-1 * 1)) • (A.T2 p_1 q_1) ((A.T1 p q r) v)
  --> b : ∀ (p_1 : ℕ) (v : Vec), (A.T1 p q r) ((A.T3 p_1) v) = (-1 * (-1 * (-1 * 1))) • (A.T3 p_1) ((A.T1 p q r) v)
  exact ⟨fun _ _ _ => by rw [a]; simp, fun _ _ => by rw [b]; /-> x✝ : Vec  ⊢ (A.T3 x✝¹) ((A.T1 p q r) x✝) = -((-1 * (-1 * (-1 * 1))) • (A.T3 x✝¹) ((A.T1 p q r) x✝)) -/ simp⟩
theorem cm4 (p v) : A.T4 (A.T3 p v) = A.T3 p (A.T4 v) := by
  rw [(A.comm (S := A.T4) (e := 1) fun a v => by rw [(A.comm (S := C a) (e := -1) fun b v => by rw [CC]; simp).2.2.2]; simp).2.2.1]; /-> ⊢ (1 * (1 * (1 * 1))) • (A.T3 p) (A.T4 v) = (A.T3 p) (A.T4 v) -/ simp
theorem d1 (p q r v w) : ⟪A.T1 p q r v, w⟫ = ∑ s ∈ 𝐈, A.τ p q r s * ⟪v, B s w⟫ := by simp [T1, up_dot]
theorem d2 (p q v w) : ⟪A.T2 p q v, w⟫ = 1 / 2 * ∑ r ∈ 𝐈, ∑ s ∈ 𝐈, A.τ p q r s * ⟪v, B s (B r w)⟫ := by simp only [T2, up_dot, d1]
def G (p q r s : ℕ) : ℝ := 1 / 2 * ∑ a ∈ 𝐈, ∑ b ∈ 𝐈, A.τ p q a b * A.τ r s a b
def γ (p r : ℕ) : ℝ := 1 / 3 * ∑ a ∈ 𝐈, A.G p a r a
def N : ℝ := 1 / 4 * ∑ a ∈ 𝐈, A.γ a a
def J (p q r s : ℕ) : ℝ := ∑ d ∈ 𝐈, A.τ p q r d * A.γ s d
def K (p q r s : ℕ) : ℝ := 1 / 2 * ∑ a ∈ 𝐈, ∑ b ∈ 𝐈, A.τ p q a b * A.G r s a b
def Y (r s a b : ℕ) : ℝ := A.J s a b r - A.J r a b s + A.K r b s a - A.K r a s b
def Z (r s a b : ℕ) : ℝ := A.τ r s a b * A.N + A.J r s b a - A.J r s a b + A.K r s a b + A.Y r s a b
def GG (p r q s : ℕ) : ℝ := ∑ c ∈ 𝐈, ∑ d ∈ 𝐈, A.G p c r d * A.G s c q d
def GQ (p q r s : ℕ) : ℝ := 1 / 2 * ∑ a ∈ 𝐈, ∑ b ∈ 𝐈, A.τ p q a b * A.Z r s a b + 1 / 2 * ∑ a ∈ 𝐈, ∑ b ∈ 𝐈, A.τ r s a b * A.Y p q a b +
  (A.γ p r * A.γ q s - A.γ p s * A.γ q r - A.GG p r q s + A.GG p s q r)
theorem s22 (p q r s) : ⟪A.T2 p q A.Ω, A.T2 r s A.Ω⟫ = A.G p q r s := by simp [d2, B2, B1, BΩ, ΩΩ, G]
theorem s33 (p r) : ⟪A.T3 p A.Ω, A.T3 r A.Ω⟫ = A.γ p r := by
  conv_lhs => rw [T3.eq_1 A p]
  --> ⊢ ((dot A.M) ((A.up (1 / 3) (A.T2 p)) A.Ω)) ((A.T3 r) A.Ω) = A.γ p r
  simp only [up_dot, B3, BΩ, map_zero, sub_zero, s22, γ]
theorem s44 : ⟪A.T4 A.Ω, A.T4 A.Ω⟫ = A.N := (A.up_dot _ _ _ _).trans (by simp only [B4, BΩ, map_zero, add_zero, s33, N])
theorem s13 (p q r s) : ⟪A.T4 A.Ω, A.T1 p q r (A.T3 s A.Ω)⟫ = A.J p q r s := by rw [dot_comm]; /-> ⊢ ((dot A.M) ((A.T1 p q r) ((A.T3 s) A.Ω))) (A.T4 A.Ω) = A.J p q r s -/ simp only [d1, B4, BΩ, map_zero, add_zero, s33, J]
theorem s2' (p q r s) : ⟪A.T4 A.Ω, A.T2 p q (A.T2 r s A.Ω)⟫ = A.K p q r s := by rw [dot_comm, d2]; /-> ⊢ 1 / 2 * ∑ r_1 ∈ range A.M, ∑ s_1 ∈ range A.M, A.τ p q r_1 s_1 * ((dot A.M) ((A.T2 r s) A.Ω)) ((Bq A.O s_1) ((Bq A.O r_1) (A.T4 A.Ω))) = A.K p q r s -/ simp only [B4, B3, BΩ, map_zero, add_zero, sub_zero, s22, K]
def Q : Vec := (1 / 2 : ℝ) • A.T4 (A.T4 A.Ω)
theorem BBQ (r s) : B s (B r A.Q) = A.T2 r s (A.T4 A.Ω) - A.T3 r (A.T3 s A.Ω) := by
  simp only [Q, map_smul, B4, B3, BΩ, map_zero, add_zero, cm4, map_add]; /-> ⊢ (1 / 2) • (… + ((A.T2 r s) (A.T4 A.Ω) - (A.T3 r) ((A.T3 s) A.Ω))) = (A.T2 r s) (A.T4 A.Ω) - (A.T3 r) ((A.T3 s) A.Ω) -/ module
theorem sY (r s a b) : ⟪A.T4 A.Ω, B b (B a (A.T3 r (A.T3 s A.Ω)))⟫ = -A.Y r s a b := by
  simp only [B3, B2, BΩ, map_zero, add_zero, sub_zero, map_add, map_sub, map_neg, (A.cm1 _ _ _).2, s13, s2', Y]; /-> ⊢ A.J r a b s + A.K r a s b - (A.K r b s a - -A.J s a b r) = -(A.J s a b r - A.J r a b s + A.K r b s a - A.K r a s b) -/ ring
theorem sZ (r s a b) : ⟪A.T4 A.Ω, B b (B a (B s (B r A.Q)))⟫ = A.Z r s a b := by
  rw [BBQ, map_sub, map_sub, map_sub, sY]
  --> ⊢ ((dot A.M) (A.T4 A.Ω)) ((Bq A.O b) ((Bq A.O a) ((A.T2 r s) (A.T4 A.Ω)))) - -A.Y r s a b = A.Z r s a b
  simp only [B4, B3, B2, B1, BΩ, map_zero, add_zero, sub_zero, map_add, map_sub, map_smul, s13, s2', s44, Z, smul_eq_mul]; /-> ⊢ A.τ r s a b * A.N - A.J r s a b + (A.J r s b a + A.K r s a b) - -A.Y r s a b = A.τ r s a b * A.N + A.J r s b a - A.J r s a b + A.K r s a b + A.Y r s a b -/ ring
theorem sIII (p q r s) : ⟪A.T3 p (A.T3 q A.Ω), A.T3 r (A.T3 s A.Ω)⟫ = A.γ p r * A.γ q s - A.γ p s * A.γ q r - A.GG p r q s + A.GG p s q r := by
  obtain ⟨F, hF⟩ : ∃ F : ℕ → ℕ → ℕ → ℕ → ℕ → ℝ, ∀ r s a b c, ⟪A.T3 q A.Ω, A.T1 r b c (A.T2 s a A.Ω)⟫ = F r s a b c := ⟨_, fun _ _ _ _ _ => rfl⟩
  have e (a b c) : ⟪A.T3 q A.Ω, B c (B b (B a (A.T3 r (A.T3 s A.Ω))))⟫ = A.τ r a b c * A.γ q s - A.τ s a b c * A.γ q r -
      (F r s a b c + F r s b c a + F r s c a b) + (F s r a b c + F s r b c a + F s r c a b) := by
    have an (r s) : F r s b c a = -F r s b a c := by rw [← hF, ← hF, T1b]; /-> ⊢ ((dot A.M) ((A.T3 q) A.Ω)) ((-A.T1 r a c) ((A.T2 s b) A.Ω)) = -((dot A.M) ((A.T3 q) A.Ω)) ((A.T1 r a c) ((A.T2 s b) A.Ω)) -/ simp
    simp only [B3, B2, B1, BΩ, map_zero, add_zero, sub_zero, map_add, map_sub, map_smul, (A.cm1 _ _ _).1, hF, s33, an, smul_eq_mul]; /-> ⊢ A.τ r a b c * A.γ q s - F r s c a b + (F r s b a c + F s r a b c) - (F r s a b c + F s r b a c - (F s r c a b - A.τ s a b c * A.γ q r)) = … - (F r s a b c + -F r s b a c + F r s c a b) + (F s r a b c + -F s r b a c + F s r c a b) -/ ring
  have cy (F : ℕ → ℕ → ℕ → ℝ) : ∑ a ∈ 𝐈, ∑ b ∈ 𝐈, ∑ c ∈ 𝐈, A.τ p a b c * F b c a = ∑ a ∈ 𝐈, ∑ b ∈ 𝐈, ∑ c ∈ 𝐈, A.τ p a b c * F a b c := by
    rw [sum_comm]; refine sum_congr rfl fun b _ => ?_
    --> b : ℕ;  x✝ : b ∈ range A.M
    --> ⊢ ∑ x ∈ range A.M, ∑ c ∈ range A.M, A.τ p x b c * F b c x = ∑ b_1 ∈ range A.M, ∑ c ∈ range A.M, A.τ p b b_1 c * F b b_1 c
    rw [sum_comm]; /-> ⊢ ∑ y ∈ range A.M, ∑ x ∈ range A.M, A.τ p x b y * F b y x = … -/ exact sum_congr rfl fun c _ => sum_congr rfl fun a _ => by rw [A.a2, A.a3, neg_neg]
  have f (r s) : ∑ a ∈ 𝐈, ∑ b ∈ 𝐈, ∑ c ∈ 𝐈, A.τ p a b c * F r s a b c = 2 * A.GG p r q s := by
    rw [GG, mul_sum]; refine sum_congr rfl fun a _ => ?_
    --> a : ℕ;  x✝ : a ∈ range A.M
    --> ⊢ ∑ b ∈ range A.M, ∑ c ∈ range A.M, A.τ p a b c * F r s a b c = 2 * ∑ d ∈ range A.M, A.G p a r d * A.G s a q d
    simp only [← hF, dot_comm (A.T3 q _), d1, B3, BΩ, map_zero, sub_zero, s22, G.eq_1 A p, mul_sum, sum_mul]
    --> ⊢ ∑ x ∈ range A.M, ∑ x_1 ∈ range A.M, ∑ i ∈ range A.M, A.τ p a x x_1 * (A.τ r x x_1 i * A.G s a q i) = ∑ x ∈ range A.M, ∑ x_1 ∈ range A.M, ∑ i ∈ range A.M, 2 * (1 / 2 * (A.τ p a x_1 i * A.τ r x x_1 i) * A.G s a q x)
    symm; rw [sum_comm]; refine sum_congr rfl fun b _ => ?_
    --> b : ℕ;  x✝ : b ∈ range A.M
    --> ⊢ ∑ x ∈ range A.M, ∑ i ∈ range A.M, 2 * (1 / 2 * (A.τ p a b i * A.τ r x b i) * A.G s a q x) = ∑ x ∈ range A.M, ∑ i ∈ range A.M, A.τ p a b x * (A.τ r b x i * A.G s a q i)
    rw [sum_comm]; /-> ⊢ ∑ y ∈ range A.M, ∑ x ∈ range A.M, 2 * (1 / 2 * (A.τ p a b y * A.τ r x b y) * A.G s a q x) = … -/ exact sum_congr rfl fun c _ => sum_congr rfl fun d _ => by rw [A.a2 r b d, A.a3 r b c d]; /-> c : ℕ;  x✝¹ : c ∈ range A.M;  d : ℕ;  x✝ : d ∈ range A.M  ⊢ 2 * (1 / 2 * (A.τ p a b c * - -A.τ r b c d) * A.G s a q d) = A.τ p a b c * (A.τ r b c d * A.G s a q d) -/ ring
  have g (r) : ∑ a ∈ 𝐈, ∑ b ∈ 𝐈, ∑ c ∈ 𝐈, A.τ p a b c * A.τ r a b c = 6 * A.γ p r := by simp only [γ, G, ← mul_sum]; /-> ⊢ … = 6 * (1 / 3 * (1 / 2 * ∑ a ∈ range A.M, ∑ b ∈ range A.M, ∑ c ∈ range A.M, A.τ p a b c * A.τ r a b c)) -/ ring
  refine (A.up_dot _ _ _ _).trans ?_
  --> ⊢ 1 / 3 * ∑ a ∈ range A.M, ((dot A.M) ((A.T2 p a) ((A.T3 q) A.Ω))) ((Bq A.O a) ((A.T3 r) ((A.T3 s) A.Ω))) = …
  simp only [d2, e, ← mul_sum]; simp only [mul_add, mul_sub, sum_add_distrib, sum_sub_distrib, ← mul_assoc (A.τ _ _ _ _), ← sum_mul]
  rw [cy fun a b c => F r s b c a, cy (F r s), cy fun a b c => F s r b c a, cy (F s r), f, f, g, g]; /-> ⊢ 1 / 3 * (1 / 2 * (6 * A.γ p r * A.γ q s)) - 1 / 3 * (1 / 2 * (6 * A.γ p s * A.γ q r)) - (1 / 3 * (1 / 2 * (2 * A.GG p r q s)) + 1 / 3 * (1 / 2 * (2 * A.GG p r q s)) + 1 / 3 * (1 / 2 * (2 * A.GG p r q s))) + (1 / 3 * (1 / 2 * (2 * A.GG p s q r)) + 1 / 3 * (1 / 2 * (2 * A.GG p s q r)) + 1 / 3 * (1 / 2 * (2 * A.GG p s q r))) = … -/ ring
theorem sGQ (p q r s) : ⟪B q (B p A.Q), B s (B r A.Q)⟫ = A.GQ p q r s := by
  rw [BBQ A p q, map_sub, LinearMap.sub_apply, d2]; simp only [sZ]
  --> ⊢ 1 / 2 * ∑ x ∈ range A.M, ∑ x_1 ∈ range A.M, A.τ p q x x_1 * A.Z r s x x_1 - ((dot A.M) ((A.T3 p) ((A.T3 q) A.Ω))) ((Bq A.O s) ((Bq A.O r) A.Q)) = A.GQ p q r s
  rw [BBQ, map_sub, sIII, dot_comm, d2]; simp only [sY, mul_neg, sum_neg_distrib, GQ]; /-> ⊢ … - (-(1 / 2 * ∑ x ∈ range A.M, ∑ x_1 ∈ range A.M, A.τ r s x x_1 * A.Y p q x x_1) - (A.γ p r * A.γ q s - A.γ p s * A.γ q r - A.GG p r q s + A.GG p s q r)) = 1 / 2 * ∑ x ∈ range A.M, ∑ x_1 ∈ range A.M, A.τ p q x x_1 * A.Z r s x x_1 + 1 / 2 * ∑ a ∈ range A.M, ∑ b ∈ range A.M, A.τ r s a b * A.Y p q a b + (A.γ p r * A.γ q s - A.γ p s * A.γ q r - A.GG p r q s + A.GG p s q r) -/ ring
def Hom (k : ℝ) : Submodule ℝ Vec := Module.End.eigenspace (A.up 1 B) k
theorem hom_iff {k v} : v ∈ A.Hom k ↔ ∑ a ∈ 𝐈, C a (B a v) = k • v := by rw [Hom, Module.End.mem_eigenspace_iff, up_ap, one_smul]
theorem hom_C {k v p} (h : v ∈ A.Hom k) (hp : p ∈ 𝐈) : C p v ∈ A.Hom (k + 1) := by
  rw [hom_iff] at h ⊢
  --> h : ∑ a ∈ range A.M, (Cq A.O a) ((Bq A.O a) v) = k • v
  --> ⊢ ∑ a ∈ range A.M, (Cq A.O a) ((Bq A.O a) ((Cq A.O p) v)) = (k + 1) • (Cq A.O p) v
  rw [sum_congr rfl (g := fun a => (if a = p then C p v else 0) + C p (C a (B a v))) fun a _ => by rw [BC, map_sub, A.CC a p]; /-> a : ℕ;  x✝ : a ∈ range A.M  ⊢ (Cq A.O a) (if a = p then v else 0) - -(Cq A.O p) ((Cq A.O a) ((Bq A.O a) v)) = (if a = p then (Cq A.O p) v else 0) + (Cq A.O p) ((Cq A.O a) ((Bq A.O a) v)) -/ split_ifs with e <;> simp [e]]
  --> ⊢ ∑ a ∈ range A.M, ((if a = p then (Cq A.O p) v else 0) + (Cq A.O p) ((Cq A.O a) ((Bq A.O a) v))) = (k + 1) • (Cq A.O p) v
  rw [sum_add_distrib, ← map_sum, h, sum_ite_eq', if_pos hp, map_smul]; /-> ⊢ (Cq A.O p) v + k • (Cq A.O p) v = (k + 1) • (Cq A.O p) v -/ module
theorem hom_B {k v p} (h : v ∈ A.Hom k) (hp : p ∈ 𝐈) : B p v ∈ A.Hom (k - 1) := by
  rw [hom_iff] at h ⊢
  --> h : ∑ a ∈ range A.M, (Cq A.O a) ((Bq A.O a) v) = k • v
  --> ⊢ ∑ a ∈ range A.M, (Cq A.O a) ((Bq A.O a) ((Bq A.O p) v)) = (k - 1) • (Bq A.O p) v
  rw [sum_congr rfl (g := fun a => B p (C a (B a v)) - if p = a then B a v else 0) fun a _ => by rw [BC, Bq_Bq _ a p]; /-> a : ℕ;  x✝ : a ∈ range A.M  ⊢ (Cq A.O a) (-(Bq A.O p) ((Bq A.O a) v)) = (if p = a then (Bq A.O a) v else 0) - (Cq A.O a) ((Bq A.O p) ((Bq A.O a) v)) - if p = a then (Bq A.O a) v else 0 -/ simp]
  --> ⊢ ∑ a ∈ range A.M, ((Bq A.O p) ((Cq A.O a) ((Bq A.O a) v)) - if p = a then (Bq A.O a) v else 0) = (k - 1) • (Bq A.O p) v
  rw [sum_sub_distrib, ← map_sum, h, sum_ite_eq, if_pos hp, map_smul]; /-> ⊢ k • (Bq A.O p) v - (Bq A.O p) v = (k - 1) • (Bq A.O p) v -/ module
theorem hom_num {k v} (h : v ∈ A.Hom k) (w) : ∑ a ∈ 𝐈, ⟪B a v, B a w⟫ = k * ⟪v, w⟫ := by
  rw [← one_mul (∑ a ∈ 𝐈, _), ← up_dot, Module.End.mem_eigenspace_iff.1 h]; /-> ⊢ ((dot A.M) (k • v)) w = k * ((dot A.M) v) w -/ simp
theorem hom_dot {j k v w} (h : v ∈ A.Hom j) (g : w ∈ A.Hom k) (e : j ≠ k) : ⟪v, w⟫ = 0 := by
  have := A.hom_num h w; rw [sum_congr rfl fun _ _ => dot_comm _ _, A.hom_num g, dot_comm w] at this; /-> this : k * ((dot A.M) v) w = j * ((dot A.M) v) w -/ simpa [e.symm] using this
theorem T4_mem {S : Submodule ℝ Vec} {v} (h : ∀ p ∈ 𝐈, ∀ q ∈ 𝐈, ∀ r ∈ 𝐈, ∀ s ∈ 𝐈, A.τ p q r s ≠ 0 → C p (C q (C r (C s v))) ∈ S) : A.T4 v ∈ S := by
  simp only [T4, T3, T2, T1, up_ap, map_smul, map_sum, LinearMap.smul_apply, Module.End.one_apply]
  --> ⊢ (1 / 4) • ∑ x ∈ range A.M, (1 / 3) • ∑ x_1 ∈ range A.M, (1 / 2) • ∑ x_2 ∈ range A.M, 1 • ∑ x_3 ∈ range A.M, A.τ x x_1 x_2 x_3 • (Cq A.O x) ((Cq A.O x_1) ((Cq A.O x_2) ((Cq A.O x_3) v))) ∈ S
  refine S.smul_mem _ (sum_mem fun p hp => S.smul_mem _ (sum_mem fun q hq => S.smul_mem _ (sum_mem fun r hr => S.smul_mem _ (sum_mem fun s hs => ?_))))
  --> p : ℕ;  hp : p ∈ range A.M;  q : ℕ;  hq : q ∈ range A.M;  r : ℕ;  hr : r ∈ range A.M;  s : ℕ
  --> hs : s ∈ range A.M  ⊢ A.τ p q r s • (Cq A.O p) ((Cq A.O q) ((Cq A.O r) ((Cq A.O s) v))) ∈ S
  by_cases z : A.τ p q r s = 0; simp [z]; /-> z : ¬A.τ p q r s = 0 -/ exact S.smul_mem _ (h p hp q hq r hr s hs z)
theorem state (c : ℝ) : ∃ Φ ∈ Deg 𝐈 #A.O, Evn A.V Φ ∧ ⟪Φ, Φ⟫ = 1 + A.N + c ^ 2 * ((∑ p ∈ 𝐈, ∑ a ∈ 𝐈, A.GQ p a p a) / 56) ∧
    (∀ p ∈ 𝐈, ∀ r ∈ 𝐈, R1 A.M A.O Φ Φ p r = A.γ p r + c ^ 2 * ((∑ a ∈ 𝐈, A.GQ p a r a) / 7)) ∧
    ∀ p ∈ 𝐈, ∀ q ∈ 𝐈, ∀ r ∈ 𝐈, ∀ s ∈ 𝐈, R2 A.M A.O Φ Φ p q r s = A.G p q r s + c ^ 2 * A.GQ p q r s ∧ R4 A.M A.O Φ Φ p q r s = A.τ p q r s + c * A.Z p q r s := by
  have m {p} (h : p ∈ 𝐈) : p ∈ A.O ↔ p ∉ A.V := ⟨fun h => disjoint_left.1 A.dj h, (mem_union.1 (A.un ▸ h)).resolve_right⟩
  have dV {k j v} (h : v ∈ Deg A.V k) (e : j = k + 2) : A.T4 v ∈ Deg A.V j := A.T4_mem fun p hp q hq r hr s hs z => by
    --> k j : ℤ;  v : Vec;  h : v ∈ Deg A.V k;  e : j = k + 2;  p : ℕ;  hp : p ∈ range A.M;  q : ℕ
    --> hq : q ∈ range A.M;  r : ℕ;  hr : r ∈ range A.M;  s : ℕ;  hs : s ∈ range A.M;  z : A.τ p q r s ≠ 0
    --> ⊢ (Cq A.O p) ((Cq A.O q) ((Cq A.O r) ((Cq A.O s) v))) ∈ Deg A.V j
    have c {k v p} (hp : p ∈ 𝐈) (h : v ∈ Deg A.V k) : C p v ∈ Deg A.V (k + if p ∈ A.V then 1 else 0) := by
      by_cases b : p ∈ A.V
      --> b : p ∈ A.V
      · simpa [Cq, m hp, b] using deg_cre h b
      --> b : p ∉ A.V
      · simpa [Cq, m hp, b] using deg_ann h p
    convert c hp (c hq (c hr (c hs h))) using 2; /-> ⊢ j = (((k + if s ∈ A.V then 1 else 0) + if r ∈ A.V then 1 else 0) + if q ∈ A.V then 1 else 0) + if p ∈ A.V then 1 else 0 -/ linarith [A.sup _ _ _ _ z]
  have dM {k v} (h : v ∈ Deg 𝐈 k) : A.T4 v ∈ Deg 𝐈 k := A.T4_mem fun p hp q hq r hr s hs z => by
    --> k : ℤ;  v : Vec;  h : v ∈ Deg (range A.M) k;  p : ℕ;  hp : p ∈ range A.M;  q : ℕ;  hq : q ∈ range A.M
    --> r : ℕ;  hr : r ∈ range A.M;  s : ℕ;  hs : s ∈ range A.M;  z : A.τ p q r s ≠ 0
    --> ⊢ (Cq A.O p) ((Cq A.O q) ((Cq A.O r) ((Cq A.O s) v))) ∈ Deg (range A.M) k
    have c {k v p} (hp : p ∈ 𝐈) (h : v ∈ Deg 𝐈 k) : C p v ∈ Deg 𝐈 (k - 1 + 2 * if p ∈ A.V then 1 else 0) := by
      by_cases b : p ∈ A.V
      --> b : p ∈ A.V
      · simpa [Cq, m hp, b, show k - 1 + 2 = k + 1 by ring] using deg_cre h hp
      --> b : p ∉ A.V
      · simpa [Cq, m hp, b, mem_range.1 hp] using deg_ann h p
    convert c hp (c hq (c hr (c hs h))) using 2; /-> ⊢ k = (((k - 1 + 2 * if s ∈ A.V then 1 else 0) - 1 + 2 * if r ∈ A.V then 1 else 0) - 1 + 2 * if q ∈ A.V then 1 else 0) - 1 + 2 * if p ∈ A.V then 1 else 0 -/ linarith [A.sup _ _ _ _ z]
  have dH {k j v} (h : v ∈ A.Hom k) (e : k + 1 + 1 + 1 + 1 = j) : A.T4 v ∈ A.Hom j := A.T4_mem fun p hp q hq r hr s hs _ => e ▸ A.hom_C (A.hom_C (A.hom_C (A.hom_C h hs) hr) hq) hp
  have v0 : A.Ω ∈ Deg A.V 0 := by simpa [Ω, disjoint_iff_inter_eq_empty.1 A.dj.symm] using deg_basis A.V A.O
  have m0 : A.Ω ∈ Deg 𝐈 #A.O := by simpa [Ω, inter_eq_right.2 A.sO] using deg_basis 𝐈 A.O
  have x : A.Ω ∈ A.Hom 0 := by simp [hom_iff, BΩ]
  have y : A.T4 A.Ω ∈ A.Hom 4 := dH x (by norm_num)
  have z : A.Q ∈ A.Hom 8 := Submodule.smul_mem _ _ (dH y (by norm_num))
  have q1 {p} (hp : p ∈ 𝐈) (r) : ⟪B p A.Q, B r A.Q⟫ = (∑ a ∈ 𝐈, A.GQ p a r a) / 7 := by simp only [← sGQ]; rw [A.hom_num (A.hom_B z hp)]; /-> ⊢ ((dot A.M) ((Bq A.O p) A.Q)) ((Bq A.O r) A.Q) = (8 - 1) * ((dot A.M) ((Bq A.O p) A.Q)) ((Bq A.O r) A.Q) / 7 -/ ring
  refine ⟨A.Ω + A.T4 A.Ω + c • A.Q, add_mem (add_mem m0 (dM m0)) (Submodule.smul_mem _ _ (Submodule.smul_mem _ _ (dM (dM m0)))),
    ⟨_, v0, _, dV v0 rfl, _, Submodule.smul_mem _ c (Submodule.smul_mem _ _ (dV (dV v0 rfl) rfl)), rfl⟩, ?_, fun p hp r hr => ?_, fun p hp q hq r hr s hs => ⟨?_, ?_⟩⟩
  --> ⊢ ((dot A.M) (A.Ω + A.T4 A.Ω + c • A.Q)) (A.Ω + A.T4 A.Ω + c • A.Q) = …
  all_goals simp only [R1, R2, R4, map_add, map_smul, LinearMap.add_apply, LinearMap.smul_apply, smul_eq_mul, BΩ, map_zero, zero_add]
  --> ⊢ ((dot A.M) A.Ω) A.Ω + ((dot A.M) (A.T4 A.Ω)) A.Ω + c * ((dot A.M) A.Q) A.Ω + (((dot A.M) A.Ω) (A.T4 A.Ω) + ((dot A.M) (A.T4 A.Ω)) (A.T4 A.Ω) + c * ((dot A.M) A.Q) (A.T4 A.Ω)) + c * (((dot A.M) A.Ω) A.Q + ((dot A.M) (A.T4 A.Ω)) A.Q + c * ((dot A.M) A.Q) A.Q) = …
  · have := A.hom_num z A.Q; rw [sum_congr rfl fun p hp => q1 hp p, ← sum_div] at this
    --> this : (∑ i ∈ range A.M, ∑ a ∈ range A.M, A.GQ i a i a) / 7 = 8 * ((dot A.M) A.Q) A.Q
    rw [ΩΩ, s44, A.hom_dot x y, A.hom_dot y x, A.hom_dot x z, A.hom_dot z x, A.hom_dot y z, A.hom_dot z y]; linear_combination -c ^ 2 / 8 * this; /-> ⊢ 8 ≠ 4 -/ all_goals norm_num
  --> p : ℕ;  hp : p ∈ range A.M;  r : ℕ;  hr : r ∈ range A.M
  --> ⊢ ((dot A.M) ((Bq A.O p) (A.T4 A.Ω))) ((Bq A.O r) (A.T4 A.Ω)) + c * ((dot A.M) ((Bq A.O p) A.Q)) ((Bq A.O r) (A.T4 A.Ω)) + c * (((dot A.M) ((Bq A.O p) (A.T4 A.Ω))) ((Bq A.O r) A.Q) + c * ((dot A.M) ((Bq A.O p) A.Q)) ((Bq A.O r) A.Q)) = A.γ p r + c ^ 2 * ((∑ a ∈ range A.M, A.GQ p a r a) / 7)
  · rw [q1 hp, A.hom_dot (A.hom_B y hp) (A.hom_B z hr) (by norm_num), A.hom_dot (A.hom_B z hp) (A.hom_B y hr) (by norm_num)]
    --> ⊢ … + c * 0 + c * (0 + c * …) = A.γ p r + c ^ 2 * ((∑ a ∈ range A.M, A.GQ p a r a) / 7)
    simp only [B4, BΩ, map_zero, add_zero, s33]; /-> ⊢ A.γ p r + c * 0 + … = … -/ ring
  --> p : ℕ;  hp : p ∈ range A.M;  q : ℕ;  hq : q ∈ range A.M;  r : ℕ;  hr : r ∈ range A.M;  s : ℕ
  --> hs : s ∈ range A.M
  --> ⊢ ((dot A.M) ((Bq A.O q) ((Bq A.O p) (A.T4 A.Ω)))) ((Bq A.O s) ((Bq A.O r) (A.T4 A.Ω))) + c * ((dot A.M) ((Bq A.O q) ((Bq A.O p) A.Q))) ((Bq A.O s) ((Bq A.O r) (A.T4 A.Ω))) + c * (((dot A.M) ((Bq A.O q) ((Bq A.O p) (A.T4 A.Ω)))) ((Bq A.O s) ((Bq A.O r) A.Q)) + c * ((dot A.M) ((Bq A.O q) ((Bq A.O p) A.Q))) ((Bq A.O s) ((Bq A.O r) A.Q))) = A.G p q r s + c ^ 2 * A.GQ p q r s
  · rw [sGQ, A.hom_dot (A.hom_B (A.hom_B y hp) hq) (A.hom_B (A.hom_B z hr) hs) (by norm_num), A.hom_dot (A.hom_B (A.hom_B z hp) hq) (A.hom_B (A.hom_B y hr) hs) (by norm_num)]
    --> ⊢ … + c * 0 + c * (0 + c * A.GQ p q r s) = A.G p q r s + c ^ 2 * A.GQ p q r s
    simp only [B4, B3, BΩ, map_zero, add_zero, sub_zero, s22]; /-> ⊢ A.G p q r s + c * 0 + c * (0 + c * A.GQ p q r s) = A.G p q r s + c ^ 2 * A.GQ p q r s -/ ring
  --> p : ℕ;  hp : p ∈ range A.M;  q : ℕ;  hq : q ∈ range A.M;  r : ℕ;  hr : r ∈ range A.M;  s : ℕ
  --> hs : s ∈ range A.M  ⊢ (long)
  · have b {k v} (h : v ∈ A.Hom k) := A.hom_B (A.hom_B (A.hom_B (A.hom_B h hp) hq) hr) hs
    --> b : ∀ {k : ℝ} {v : Vec}, v ∈ A.Hom k → (Bq A.O s) ((Bq A.O r) ((Bq A.O q) ((Bq A.O p) v))) ∈ A.Hom (k - 1 - 1 - 1 - 1)
    --> ⊢ (long)
    rw [sZ, A.hom_dot y (b y) (by norm_num), A.hom_dot z (b y) (by norm_num), A.hom_dot x (b z) (by norm_num), A.hom_dot z (b z) (by norm_num)]
    --> ⊢ ((dot A.M) A.Ω) ((Bq A.O s) ((Bq A.O r) ((Bq A.O q) ((Bq A.O p) (A.T4 A.Ω))))) + 0 + c * 0 + c * (0 + A.Z p q r s + c * 0) = A.τ p q r s + c * A.Z p q r s
    simp only [B4, B3, B2, B1, BΩ, map_zero, add_zero, sub_zero, map_smul, ΩΩ, smul_eq_mul]; /-> ⊢ A.τ p q r s * 1 + c * 0 + c * (0 + A.Z p q r s + c * 0) = A.τ p q r s + c * A.Z p q r s -/ ring
end Amp
end Be.Cid
end
end

-- Module UpA
section
set_option maxHeartbeats 300000
set_option autoImplicit false
noncomputable section
namespace Be.Up
open Finset Numerics
theorem gram_schmidt {n : ℕ} {T G : ℕ → ℕ → ℝ} (sy : ∀ a < n, ∀ b < n, G a b = G b a) (pos : ∀ k < n, 0 < ∑ a ∈ range n, T k a * G a k)
    (e : ∀ i j, T i j = (if i = j then 1 else 0) - ∑ k ∈ range i, (∑ a ∈ range n, T k a * G a i) / (∑ a ∈ range n, T k a * G a k) * T k j) :
    (∀ i < n, ∀ b < i, ∑ a ∈ range n, T i a * G a b = 0) ∧
    ∀ i < n, ∀ j < n, ∑ b ∈ range n, T j b * ∑ a ∈ range n, T i a * G a b = if i = j then ∑ a ∈ range n, T i a * G a i else 0 := by
  have s (i j) : ∑ b ∈ range n, T j b * ∑ a ∈ range n, T i a * G a b = ∑ b ∈ range n, T i b * ∑ a ∈ range n, T j a * G a b := by
    simp only [mul_sum]; rw [sum_comm]; /-> ⊢ ∑ y ∈ range n, ∑ x ∈ range n, T j x * (T i y * G y x) = ∑ x ∈ range n, ∑ i_1 ∈ range n, T i x * (T j i_1 * G i_1 x) -/ exact sum_congr rfl fun a ha => sum_congr rfl fun b hb => by rw [sy a (mem_range.1 ha) b (mem_range.1 hb)]; /-> a : ℕ;  ha : a ∈ range n;  b : ℕ;  hb : b ∈ range n  ⊢ T j b * (T i a * G b a) = T i a * (T j b * G b a) -/ ring
  obtain ⟨X, hX⟩ : ∃ X : ℕ → ℕ → ℝ, ∀ i b, ∑ a ∈ range n, T i a * G a b = X i b := ⟨_, fun _ _ => rfl⟩
  simp only [hX] at *
  --> pos : ∀ k < n, 0 < X k k
  --> e : ∀ (i j : ℕ), T i j = (if i = j then 1 else 0) - ∑ x ∈ range i, X x i / X x x * T x j
  --> s : ∀ (i j : ℕ), ∑ x ∈ range n, T j x * X i x = ∑ x ∈ range n, T i x * X j x;  hX : ∀ (i b : ℕ), True
  --> ⊢ (∀ i < n, ∀ b < i, X i b = 0) ∧ ∀ i < n, ∀ j < n, ∑ x ∈ range n, T j x * X i x = if i = j then X i i else 0
  have ex (j) (hj : j < n) (f : ℕ → ℝ) : ∑ b ∈ range n, T j b * f b = f j - ∑ k ∈ range j, X k j / X k k * ∑ b ∈ range n, T k b * f b := by
    simp only [e j, sub_mul, sum_sub_distrib, sum_mul, mul_sum, mul_assoc]; rw [sum_comm]; /-> ⊢ ∑ x ∈ range n, (if j = x then 1 else 0) * f x - ∑ y ∈ range j, ∑ x ∈ range n, X y j / X y y * (T y x * f x) = f j - ∑ x ∈ range j, ∑ i ∈ range n, X x j / X x x * (T x i * f i) -/ simp [hj]
  have main (i) (hi : i < n) : ∀ j ≤ i, ∑ b ∈ range n, T j b * X i b = if i = j then X i i else 0 := by
    induction i using Nat.strong_induction_on with | _ i ih =>
    --> ih : ∀ m < i, m < n → ∀ j ≤ m, ∑ b ∈ range n, T j b * X m b = if m = j then X m m else 0
    have z (j) (hj : j < i) : ∑ b ∈ range n, T j b * X i b = 0 := by
      rw [s, ex i hi, sum_eq_single_of_mem j (mem_range.2 hj), ih j hj (by omega) j le_rfl, if_pos rfl, div_mul_cancel₀ _ (pos j (by omega)).ne', sub_self]
      --> ⊢ ∀ b ∈ range i, b ≠ j → X b i / X b b * ∑ b_1 ∈ range n, T b b_1 * X j b_1 = 0
      intro k hk ne; rw [mem_range] at hk
      --> k : ℕ;  hk : k < i;  ne : k ≠ j  ⊢ X k i / X k k * ∑ b ∈ range n, T k b * X j b = 0
      rcases le_total k j with h | h
      --> h : k ≤ j
      · rw [ih j hj (by omega) k h, if_neg ne.symm, mul_zero]
      --> h : j ≤ k
      · rw [s, ih k hk (by omega) j h, if_neg ne, mul_zero]
    intro j hj; split_ifs with h
    --> j : ℕ;  hj : j ≤ i;  h : i = j  ⊢ ∑ b ∈ range n, T j b * X i b = X i i
    · rw [← h, ex i hi]; simp +contextual [z]; /-> ⊢ ∑ k ∈ range i, X k i / X k k * ∑ b ∈ range n, T k b * X i b = 0 -/ exact sum_eq_zero fun k hk => by rw [z k (mem_range.1 hk), mul_zero]
    --> j : ℕ;  hj : j ≤ i;  h : ¬i = j  ⊢ ∑ b ∈ range n, T j b * X i b = 0
    · exact z j (by omega)
  refine ⟨fun i hi b hb => ?_, fun i hi j hj => ?_⟩
  --> i : ℕ;  hi : i < n;  b : ℕ;  hb : b < i  ⊢ X i b = 0
  · have := ex b (by omega) (X i)
    --> this : ∑ b_1 ∈ range n, T b b_1 * X i b_1 = X i b - ∑ k ∈ range b, X k b / X k k * ∑ b ∈ range n, T k b * X i b
    rw [main i hi b hb.le, if_neg hb.ne', sum_eq_zero fun k hk => by rw [mem_range] at hk; rw [main i hi k (by omega), if_neg (by omega), mul_zero]] at this; /-> this : 0 = X i b - 0 -/ linarith
  --> i : ℕ;  hi : i < n;  j : ℕ;  hj : j < n
  · rcases le_or_gt j i with h | h
    --> h : j ≤ i
    · exact main i hi j h
    --> h : i < j
    · rw [s, main j hj i h.le, if_neg h.ne, if_neg h.ne']
def gr (J : ℕ) := range J ×ˢ range (uH + 1)
def bil (J K : ℕ) (f g : ℕ → ℕ → ℝ) (Φ : ℕ → ℕ → ℝ) : ℝ := ∑ x ∈ gr J, ∑ y ∈ gr K, f x.1 x.2 * g y.1 y.2 * (uS x.2 y.2 * Φ (x.1 + y.1) (x.2 + y.2))
theorem uS_eq (u v) : uS u v = Real.exp (-(uA / 2) * ((v - u) * upar 0) ^ 2) := by simp only [uS, uga, uz]; congr 1; /-> ⊢ -(uA / 2) * ((↑v - ↑uH / 2) * upar 0 - (↑u - ↑uH / 2) * upar 0) ^ 2 = -(uA / 2) * ((↑v - ↑u) * upar 0) ^ 2 -/ ring
theorem bil_comm (J K f g Φ) : bil J K f g Φ = bil K J g f Φ := by
  rw [bil, sum_comm]; refine sum_congr rfl fun x _ => sum_congr rfl fun y _ => ?_
  --> x : ℕ × ℕ;  x✝¹ : x ∈ gr K;  y : ℕ × ℕ;  x✝ : y ∈ gr J
  --> ⊢ f y.1 y.2 * g x.1 x.2 * (uS y.2 x.2 * Φ (y.1 + x.1) (y.2 + x.2)) = g x.1 x.2 * f y.1 y.2 * (uS x.2 y.2 * Φ (x.1 + y.1) (x.2 + y.2))
  rw [add_comm y.1, add_comm y.2, uS_eq, uS_eq]; /-> ⊢ f y.1 y.2 * g x.1 x.2 * (Real.exp (-(uA / 2) * ((↑x.2 - ↑y.2) * upar 0) ^ 2) * Φ (x.1 + y.1) (x.2 + y.2)) = g x.1 x.2 * f y.1 y.2 * (Real.exp (-(uA / 2) * ((↑y.2 - ↑x.2) * upar 0) ^ 2) * Φ (x.1 + y.1) (x.2 + y.2)) -/ ring_nf
theorem bil_sum (J K g Φ) (s : Finset ℕ) (c : ℕ → ℝ) (f : ℕ → ℕ → ℕ → ℝ) : bil J K (fun j u => ∑ a ∈ s, c a * f a j u) g Φ = ∑ a ∈ s, c a * bil J K (f a) g Φ := by
  simp only [bil, sum_mul, mul_sum, mul_assoc]; rw [sum_comm (s := s)]; /-> ⊢ ∑ x ∈ gr J, ∑ x_1 ∈ gr K, ∑ x_2 ∈ s, c x_2 * (f x_2 x.1 x.2 * (g x_1.1 x_1.2 * (uS x.2 x_1.2 * Φ (x.1 + x_1.1) (x.2 + x_1.2)))) = ∑ y ∈ gr J, ∑ x ∈ s, ∑ i ∈ gr K, c x * (f x y.1 y.2 * (g i.1 i.2 * (uS y.2 i.2 * Φ (y.1 + i.1) (y.2 + i.2)))) -/ exact sum_congr rfl fun _ _ => sum_comm
def Par (b : ℕ) (f : ℕ → ℕ → ℝ) : Prop := ∀ j, ∀ u ≤ uH, f j (uH - u) = (-1) ^ b * f j u
theorem bil_par {b c f g} {Φ : ℕ → ℕ → ℝ} (hf : Par b f) (hg : Par c g) (h : ∀ d w w', w + w' = 2 * uH → (-1) ^ (b + c) * Φ d w' = -Φ d w) (J K) : bil J K f g Φ = 0 := by
  have r (J) (F : ℕ × ℕ → ℝ) : ∑ x ∈ gr J, F x = ∑ x ∈ gr J, F (x.1, uH - x.2) := by
    simp only [gr, sum_product]; /-> ⊢ ∑ x ∈ range J, ∑ y ∈ range (uH + 1), F (x, y) = ∑ x ∈ range J, ∑ x_1 ∈ range (uH + 1), F (x, uH - x_1) -/ exact sum_congr rfl fun j _ => (sum_range_reflect _ _).symm
  rw [← self_eq_neg, bil, ← sum_neg_distrib, r]; refine sum_congr rfl fun x hx => ?_
  --> x : ℕ × ℕ;  hx : x ∈ gr J
  --> ⊢ ∑ y ∈ gr K, f (x.1, uH - x.2).1 (x.1, uH - x.2).2 * g y.1 y.2 * (uS (x.1, uH - x.2).2 y.2 * Φ ((x.1, uH - x.2).1 + y.1) ((x.1, uH - x.2).2 + y.2)) = -∑ y ∈ gr K, f x.1 x.2 * g y.1 y.2 * (uS x.2 y.2 * Φ (x.1 + y.1) (x.2 + y.2))
  rw [← sum_neg_distrib, r]; refine sum_congr rfl fun y hy => ?_
  --> y : ℕ × ℕ;  hy : y ∈ gr K
  --> ⊢ … * g (y.1, uH - y.2).1 (y.1, uH - y.2).2 * (uS (x.1, uH - x.2).2 (y.1, uH - y.2).2 * Φ ((x.1, uH - x.2).1 + (y.1, uH - y.2).1) ((x.1, uH - x.2).2 + (y.1, uH - y.2).2)) = -(f x.1 x.2 * g y.1 y.2 * …)
  have a : x.2 ≤ uH := by simp [gr] at hx; /-> hx : x.1 < J ∧ x.2 ≤ uH -/ omega
  have b : y.2 ≤ uH := by simp [gr] at hy; /-> hy : y.1 < K ∧ y.2 ≤ uH -/ omega
  simp only [hf _ _ a, hg _ _ b]
  --> ⊢ (-1) ^ b✝ * f x.1 x.2 * ((-1) ^ c * g y.1 y.2) * (uS (uH - x.2) (uH - y.2) * Φ (x.1 + y.1) (uH - x.2 + (uH - y.2))) = …
  rw [show uS (uH - x.2) (uH - y.2) = uS x.2 y.2 by rw [uS_eq, uS_eq]; push_cast [a, b]; /-> ⊢ Real.exp (-(uA / 2) * ((↑uH - ↑y.2 - (↑uH - ↑x.2)) * upar 0) ^ 2) = Real.exp (-(uA / 2) * ((↑y.2 - ↑x.2) * upar 0) ^ 2) -/ ring_nf]
  --> ⊢ … * (uS x.2 y.2 * …) = …
  linear_combination f x.1 x.2 * g y.1 y.2 * uS x.2 y.2 * h (x.1 + y.1) (x.2 + y.2) (uH - x.2 + (uH - y.2)) (by omega)
theorem uC_par (p) : Par (ub p) (uC p) := by
  have a (b k) : Par b (usy b k) := fun j u h => by
    --> b k j u : ℕ;  h : u ≤ uH  ⊢ usy b k j (uH - u) = (-1) ^ b * usy b k j u
    simp only [usy, Nat.sub_sub_self h]; /-> ⊢ ud b k j (uH - u) + (-1) ^ b * ud b k j u = (-1) ^ b * (ud b k j u + (-1) ^ b * ud b k j (uH - u)) -/ rcases neg_one_pow_eq_or ℝ b with e | e <;> rw [e] <;> ring
  have c (s b k) : Par b (uraw s b k) := fun j u h => by simp only [uraw, a _ _ _ _ h, mul_ite, mul_sum, mul_left_comm]
  intro j u h; /-> j u : ℕ;  h : u ≤ uH  ⊢ uC p j (uH - u) = (-1) ^ ub p * uC p j u -/ simp only [uC, c _ _ _ _ _ h, mul_sum, mul_left_comm]
def BB (p q : ℕ) := bil (udeg p) (udeg q) (uC p) (uC q)
theorem uC_orth (F : UpN.Facts) {p q} (hp : p < 40 + uV) (hq : q < 40 + uV) (hm : ub p / 2 = ub q / 2) : BB p q (fun d _ => fac (ub p / 2 + d)) = if p = q then 1 else 0 := by
  by_cases hb : ub q = ub p; swap
  --> hb : ¬ub q = ub p
  · rw [if_neg (by rintro rfl; /-> hq : p < 40 + uV;  hm : ub p / 2 = ub p / 2;  hb : ¬ub p = ub p  ⊢ False -/ exact hb rfl)]
    --> ⊢ (BB p q fun d x => fac (ub p / 2 + d)) = 0
    exact bil_par (uC_par p) (uC_par q) (fun _ _ _ _ => by rw [Odd.neg_one_pow ⟨2 * (ub p / 2), by omega⟩, neg_one_mul]) _ _
  --> hb : ub q = ub p
  wlog hs : ust p ≤ ust q
  --> this : UpN.Facts → ∀ {p q : ℕ}, p < 40 + uV → q < 40 + uV → ub p / 2 = ub q / 2 → ub q = ub p → ust p ≤ ust q → (BB p q fun d x => fac (ub p / 2 + d)) = if p = q then 1 else 0
  --> hs : ¬ust p ≤ ust q
  · have := this F hq hp hm.symm hb.symm (by omega)
    --> this : (BB q p fun d x => fac (ub q / 2 + d)) = if q = p then 1 else 0
    rw [BB, bil_comm, ← BB, hm, this]; /-> ⊢ (if q = p then 1 else 0) = if p = q then 1 else 0 -/ simp only [eq_comm]
  --> hs : ust p ≤ ust q
  obtain ⟨kp, pos, inj⟩ := F.2.1 p hp
  --> kp : uk p < unb 0 (ub p);  pos : ∀ k < unb (ust p) (ub p), 0 < uTG (ust p) (ub p) k
  --> inj : ∀ q < 40 + uV, p = q ∨ ub p ≠ ub q ∨ uk p ≠ uk q
  have kq := (F.2.1 q hq).1
  --> kq : uk q < unb 0 (ub q)
  replace inj := inj q hq
  --> inj : p = q ∨ ub p ≠ ub q ∨ uk p ≠ uk q
  have G (s) {k a} (hk : k < unb s (ub p)) (ha : a < unb s (ub p)) :
      uG s (ub p) k a = bil (udg s (ub p)) (udg s (ub p)) (uraw s (ub p) k) (uraw s (ub p) a) fun d _ => fac (ub p / 2 + d) := by
    simp only [uG, hk, ha, and_self, if_true, bil, gr, sum_product]
  --> G : ∀ (s : ℕ) {k a : ℕ}, k < unb s (ub p) → a < unb s (ub p) → uG s (ub p) k a = bil (udg s (ub p)) (udg s (ub p)) (uraw s (ub p) k) (uraw s (ub p) a) fun d x => fac (ub p / 2 + d)
  obtain ⟨g1, g2⟩ := gram_schmidt (T := uT (ust p) (ub p)) (G := uG (ust p) (ub p)) (fun a ha b hb => by rw [G _ ha hb, G _ hb ha, bil_comm]) pos fun i j => by rw [uT]
  --> g1 : ∀ i < unb (ust p) (ub p), ∀ b < i, ∑ a ∈ range (unb (ust p) (ub p)), uT (ust p) (ub p) i a * uG (ust p) (ub p) a b = 0
  --> g2 : ∀ i < unb (ust p) (ub p), ∀ j < unb (ust p) (ub p), ∑ b ∈ range (unb (ust p) (ub p)), uT (ust p) (ub p) j b * ∑ a ∈ range (unb (ust p) (ub p)), uT (ust p) (ub p) i a * uG (ust p) (ub p) a b = if i = j then ∑ a ∈ range (unb (ust p) (ub p)), uT (ust p) (ub p) i a * uG (ust p) (ub p) a i else 0
  have lt {p} (h : uk p < unb 0 (ub p)) : uk p < unb (ust p) (ub p) := by unfold ust; /-> ⊢ uk p < unb (if uk p < unb 1 (ub p) then 1 else 0) (ub p) -/ split_ifs <;> assumption
  have lq := lt kq
  --> lq : uk q < unb (ust q) (ub q)
  unfold BB uC; rw [bil_comm, bil_sum]; simp only [bil_comm (udeg q), bil_sum]; simp only [udeg, hb] at lq ⊢
  --> lq : uk q < unb (ust q) (ub p)
  --> ⊢ (∑ x ∈ range (unb (ust q) (ub p)), uT (ust q) (ub p) (uk q) x / √(uTG (ust q) (ub p) (uk q)) * ∑ x_1 ∈ range (unb (ust p) (ub p)), uT (ust p) (ub p) (uk p) x_1 / √(uTG (ust p) (ub p) (uk p)) * bil (udg (ust p) (ub p)) (udg (ust q) (ub p)) (uraw (ust p) (ub p) x_1) (uraw (ust q) (ub p) x) fun d x => fac (ub p / 2 + d)) = if p = q then 1 else 0
  by_cases e : ust q = ust p
  --> e : ust q = ust p
  · rw [e] at lq ⊢
    --> lq : uk q < unb (ust p) (ub p)
    --> ⊢ (∑ x ∈ range (unb (ust p) (ub p)), uT (ust p) (ub p) (uk q) x / √(uTG (ust p) (ub p) (uk q)) * ∑ x_1 ∈ range (unb (ust p) (ub p)), … * bil (udg (ust p) (ub p)) (udg (ust p) (ub p)) (uraw (ust p) (ub p) x_1) (uraw (ust p) (ub p) x) fun d x => fac (ub p / 2 + d)) = if p = q then 1 else 0
    trans (∑ b ∈ range (unb (ust p) (ub p)), uT (ust p) (ub p) (uk q) b * ∑ a ∈ range (unb (ust p) (ub p)), uT (ust p) (ub p) (uk p) a * uG (ust p) (ub p) a b) /
      (√(uTG (ust p) (ub p) (uk p)) * √(uTG (ust p) (ub p) (uk q)))
    --> ⊢ … = (∑ b ∈ range (unb (ust p) (ub p)), uT (ust p) (ub p) (uk q) b * ∑ a ∈ range (unb (ust p) (ub p)), uT (ust p) (ub p) (uk p) a * uG (ust p) (ub p) a b) / (√(uTG (ust p) (ub p) (uk p)) * √(uTG (ust p) (ub p) (uk q)))
    · simp only [mul_sum, sum_div]; /-> ⊢ ∑ x ∈ range (unb (ust p) (ub p)), ∑ i ∈ range (unb (ust p) (ub p)), … * (uT (ust p) (ub p) (uk p) i / √(uTG (ust p) (ub p) (uk p)) * bil (udg (ust p) (ub p)) (udg (ust p) (ub p)) (uraw (ust p) (ub p) i) (uraw (ust p) (ub p) x) fun d x => fac (ub p / 2 + d)) = ∑ x ∈ range (unb (ust p) (ub p)), ∑ i ∈ range (unb (ust p) (ub p)), uT (ust p) (ub p) (uk q) x * (uT (ust p) (ub p) (uk p) i * uG (ust p) (ub p) i x) / … -/ exact sum_congr rfl fun b hb => sum_congr rfl fun a ha => by rw [G _ (mem_range.1 ha) (mem_range.1 hb)]; /-> b : ℕ;  hb : b ∈ range (unb (ust p) (ub p));  a : ℕ;  ha : a ∈ range (unb (ust p) (ub p))  ⊢ (long) -/ ring
    --> ⊢ (∑ b ∈ range (unb (ust p) (ub p)), uT (ust p) (ub p) (uk q) b * ∑ a ∈ range (unb (ust p) (ub p)), uT (ust p) (ub p) (uk p) a * uG (ust p) (ub p) a b) / (√(uTG (ust p) (ub p) (uk p)) * √(uTG (ust p) (ub p) (uk q))) = if p = q then 1 else 0
    rw [g2 _ (lt kp) _ lq]; by_cases z : p = q
    --> z : p = q
    --> ⊢ (if uk p = uk q then ∑ a ∈ range (unb (ust p) (ub p)), uT (ust p) (ub p) (uk p) a * uG (ust p) (ub p) a (uk p) else 0) / … = if p = q then 1 else 0
    · rw [← z, if_pos rfl, if_pos rfl, Real.mul_self_sqrt (pos _ (lt kp)).le]; /-> ⊢ (∑ a ∈ range (unb (ust p) (ub p)), …) / uTG (ust p) (ub p) (uk p) = 1 -/ exact div_self (pos _ (lt kp)).ne'
    --> z : ¬p = q
    --> ⊢ (if uk p = uk q then ∑ a ∈ range (unb (ust p) (ub p)), uT (ust p) (ub p) (uk p) a * uG (ust p) (ub p) a (uk p) else 0) / … = if p = q then 1 else 0
    · rw [if_neg z, if_neg (by omega), zero_div]
  --> e : ¬ust q = ust p
  obtain ⟨s0, s1, le⟩ : ust p = 0 ∧ ust q = 1 ∧ unb 1 (ub p) ≤ uk p := by unfold ust at hs e ⊢; /-> hs : (if uk p < unb 1 (ub p) then 1 else 0) ≤ if uk q < unb 1 (ub q) then 1 else 0;  e : ¬(if uk q < unb 1 (ub q) then 1 else 0) = if uk p < unb 1 (ub p) then 1 else 0  ⊢ (if uk p < unb 1 (ub p) then 1 else 0) = 0 ∧ (if uk q < unb 1 (ub q) then 1 else 0) = 1 ∧ unb 1 (ub p) ≤ uk p -/ split_ifs at hs e ⊢ <;> omega
  rw [if_neg (by rintro rfl; exact e rfl)]; simp only [s0, s1] at g1 ⊢
  --> g1 : ∀ i < unb 0 (ub p), ∀ b < i, ∑ x ∈ range (unb 0 (ub p)), uT 0 (ub p) i x * uG 0 (ub p) x b = 0
  --> ⊢ (∑ x ∈ range (unb 1 (ub p)), uT 1 (ub p) (uk q) x / √(uTG 1 (ub p) (uk q)) * ∑ x_1 ∈ range (unb 0 (ub p)), uT 0 (ub p) (uk p) x_1 / √(uTG 0 (ub p) (uk p)) * bil (udg 0 (ub p)) (udg 1 (ub p)) (uraw 0 (ub p) x_1) (uraw 1 (ub p) x) fun d x => fac (ub p / 2 + d)) = 0
  refine sum_eq_zero fun b hb => mul_eq_zero_of_right _ ?_
  --> b : ℕ;  hb : b ∈ range (unb 1 (ub p))
  --> ⊢ (∑ x ∈ range (unb 0 (ub p)), uT 0 (ub p) (uk p) x / √(uTG 0 (ub p) (uk p)) * bil (udg 0 (ub p)) (udg 1 (ub p)) (uraw 0 (ub p) x) (uraw 1 (ub p) b) fun d x => fac (ub p / 2 + d)) = 0
  rw [mem_range] at hb
  --> hb : b < unb 1 (ub p)
  rw [← zero_div √(uTG 0 (ub p) (uk p)), ← g1 _ kp b (by omega), sum_div]; refine sum_congr rfl fun a ha => ?_
  --> a : ℕ;  ha : a ∈ range (unb 0 (ub p))
  --> ⊢ (uT 0 (ub p) (uk p) a / √(uTG 0 (ub p) (uk p)) * bil (udg 0 (ub p)) (udg 1 (ub p)) (uraw 0 (ub p) a) (uraw 1 (ub p) b) fun d x => fac (ub p / 2 + d)) = uT 0 (ub p) (uk p) a * uG 0 (ub p) a b / √(uTG 0 (ub p) (uk p))
  rw [G _ (mem_range.1 ha) (by omega), mul_div_right_comm]; congr 1
  --> ⊢ (bil (udg 0 (ub p)) (udg 1 (ub p)) (uraw 0 (ub p) a) (uraw 1 (ub p) b) fun d x => fac (ub p / 2 + d)) = bil (udg 0 (ub p)) (udg 0 (ub p)) (uraw 0 (ub p) a) (uraw 0 (ub p) b) fun d x => fac (ub p / 2 + d)
  simp only [bil, gr, sum_product, udg, if_true, one_ne_zero, if_false, sum_range_one]; refine sum_congr rfl fun u _ => ?_
  --> u : ℕ;  x✝ : u ∈ range (uH + 1)
  --> ⊢ ∑ x ∈ range (udb (ub p)), ∑ x_1 ∈ range (uH + 1), uraw 0 (ub p) a 0 u * uraw 1 (ub p) b x x_1 * (uS u x_1 * fac (ub p / 2 + (0 + x))) = ∑ x ∈ range (uH + 1), uraw 0 (ub p) a 0 u * uraw 0 (ub p) b 0 x * (uS u x * fac (ub p / 2 + (0 + 0)))
  rw [sum_comm]; refine sum_congr rfl fun v _ => ?_
  --> v : ℕ;  x✝ : v ∈ range (uH + 1)
  --> ⊢ ∑ x ∈ range (udb (ub p)), uraw 0 (ub p) a 0 u * uraw 1 (ub p) b x v * (uS u v * fac (ub p / 2 + (0 + x))) = uraw 0 (ub p) a 0 u * uraw 0 (ub p) b 0 v * (uS u v * fac (ub p / 2 + (0 + 0)))
  generalize uraw 0 (ub p) a 0 u = t
  --> t : ℝ
  --> ⊢ ∑ x ∈ range (udb (ub p)), t * uraw 1 (ub p) b x v * (uS u v * fac (ub p / 2 + (0 + x))) = t * uraw 0 (ub p) b 0 v * (uS u v * fac (ub p / 2 + (0 + 0)))
  have : fac (ub p / 2) ≠ 0 := by unfold fac; /-> ⊢ ↑(ub p / 2).factorial ≠ 0 -/ positivity
  simp only [uraw, if_true, one_ne_zero, if_false, mul_sum, sum_mul, zero_add, add_zero]; /-> ⊢ ∑ x ∈ range (udb (ub p)), t * usy (ub p) b x v * (uS u v * fac (ub p / 2 + x)) = ∑ i ∈ range (udb (ub p)), t * (fac (ub p / 2 + i) / fac (ub p / 2) * usy (ub p) b i v) * (uS u v * fac (ub p / 2)) -/ exact sum_congr rfl fun j _ => by field_simp
theorem conv_sum (n m : ℕ) (f : ℕ → ℕ → ℝ) : ∑ i ∈ range n, ∑ j ∈ range m, f i j =
    ∑ d ∈ range (n + m - 1), ∑ i ∈ range n, if i ≤ d ∧ d - i < m then f i (d - i) else 0 := by
  rw [sum_comm (s := range (n + m - 1))]; refine sum_congr rfl fun i hi => ?_
  --> i : ℕ;  hi : i ∈ range n
  --> ⊢ ∑ j ∈ range m, f i j = ∑ x ∈ range (n + m - 1), if i ≤ x ∧ x - i < m then f i (x - i) else 0
  rw [sum_win (n := n + m - 1) i m fun x h => by have := (ite_ne_right_iff.1 h).1; rw [mem_range] at hi; /-> hi : i < n;  x : ℕ;  h : (if i ≤ x ∧ x - i < m then f i (x - i) else 0) ≠ 0;  this : i ≤ x ∧ x - i < m  ⊢ x < n + m - 1 ↔ i ≤ x ∧ x < i + m -/ omega]
  --> ⊢ ∑ j ∈ range m, f i j = ∑ t ∈ range m, if i ≤ i + t ∧ i + t - i < m then f i (i + t - i) else 0
  exact sum_congr rfl fun j hj => by simp [mem_range.1 hj]
theorem BB_eq (p r Φ) : BB p r Φ = ∑ d ∈ range (udeg p + udeg r - 1), ∑ w ∈ range (2 * uH + 1), uDD p r d w * Φ d w := by
  simp only [BB, bil, gr, sum_product]
  --> ⊢ ∑ x ∈ range (udeg p), ∑ x_1 ∈ range (uH + 1), ∑ x_2 ∈ range (udeg r), ∑ x_3 ∈ range (uH + 1), uC p x x_1 * uC r x_2 x_3 * (uS x_1 x_3 * Φ (x + x_2) (x_1 + x_3)) = …
  rw [sum_congr rfl fun _ _ => sum_comm, conv_sum]; refine sum_congr rfl fun d _ => ?_
  --> d : ℕ;  x✝ : d ∈ range (udeg p + udeg r - 1)
  --> ⊢ (∑ i ∈ range (udeg p), if i ≤ d ∧ d - i < udeg r then ∑ x ∈ range (uH + 1), ∑ x_1 ∈ range (uH + 1), uC p i x * uC r (d - i) x_1 * (uS x x_1 * Φ (i + (d - i)) (x + x_1)) else 0) = …
  simp only [uDD, sum_mul]; rw [sum_comm (s := range (2 * uH + 1))]; refine sum_congr rfl fun i _ => ?_
  --> i : ℕ;  x✝ : i ∈ range (udeg p)
  --> ⊢ (if i ≤ d ∧ d - i < udeg r then … else 0) = ∑ x ∈ range (2 * uH + 1), (if i ≤ d ∧ d - i < udeg r then ∑ u ∈ range (uH + 1), if u ≤ x ∧ x - u < uH + 1 then uC p i u * uC r (d - i) (x - u) * uS u (x - u) else 0 else 0) * Φ d x
  split_ifs with h; swap; /-> h : ¬(i ≤ d ∧ d - i < udeg r)  ⊢ 0 = ∑ x ∈ range (2 * uH + 1), 0 * Φ d x -/ simp
  --> h : i ≤ d ∧ d - i < udeg r  ⊢ … = ∑ x ∈ range (2 * uH + 1), (∑ u ∈ range (uH + 1), …) * Φ d x
  rw [conv_sum, show uH + 1 + (uH + 1) - 1 = 2 * uH + 1 by omega]; refine sum_congr rfl fun w _ => ?_
  --> w : ℕ;  x✝ : w ∈ range (2 * uH + 1)
  --> ⊢ (∑ i_1 ∈ range (uH + 1), if i_1 ≤ w ∧ w - i_1 < uH + 1 then uC p i i_1 * uC r (d - i) (w - i_1) * (uS i_1 (w - i_1) * Φ (i + (d - i)) (i_1 + (w - i_1))) else 0) = (∑ u ∈ range (uH + 1), if u ≤ w ∧ w - u < uH + 1 then uC p i u * uC r (d - i) (w - u) * uS u (w - u) else 0) * Φ d w
  rw [sum_mul]; refine sum_congr rfl fun u _ => ?_
  --> u : ℕ;  x✝ : u ∈ range (uH + 1)
  --> ⊢ (if u ≤ w ∧ w - u < uH + 1 then uC p i u * uC r (d - i) (w - u) * (uS u (w - u) * Φ (i + (d - i)) (u + (w - u))) else 0) = (if u ≤ w ∧ w - u < uH + 1 then … else 0) * Φ d w
  split_ifs with k; swap; /-> k : ¬(u ≤ w ∧ w - u < uH + 1)  ⊢ 0 = 0 * Φ d w -/ simp
  --> k : u ≤ w ∧ w - u < uH + 1
  --> ⊢ uC p i u * uC r (d - i) (w - u) * (uS u (w - u) * Φ (i + (d - i)) (u + (w - u))) = uC p i u * uC r (d - i) (w - u) * uS u (w - u) * Φ d w
  rw [Nat.add_sub_cancel' h.1, Nat.add_sub_cancel' k.1]; /-> ⊢ uC p i u * uC r (d - i) (w - u) * (uS u (w - u) * Φ d w) = … -/ ring
def rh (s p r d k : ℕ) : ℝ := ∑ w ∈ range (2 * uH + 1), uDD p r d w * utr s k w
theorem rh_eq (F : UpN.Facts) {p r d s} (hp : p < 40 + uV) (hr : r < 40 + uV) (hd : d < udeg p + udeg r - 1) (hs : s < 2) (k) :
    rh s p r d k = if (ub p + ub r) % 2 = s then urho (urow p r + d) k else 0 := by
  have e {p r} (hd : d < udeg p + udeg r - 1) : rh s p r d k = BB p r fun e w => if e = d then utr s k w else 0 := by
    rw [BB_eq, sum_comm]; /-> ⊢ rh s p r d k = ∑ y ∈ range (2 * uH + 1), ∑ x ∈ range (udeg p + udeg r - 1), uDD p r x y * if x = d then utr s k y else 0 -/ simp [hd, rh]
  have half {p r} (hd : d < udeg p + udeg r - 1) (h : (ub p + ub r) % 2 = s) : ∑ w ∈ range (uH + 1), two (uH - w) * uDD p r d w * utr s k w = rh s p r d k := by
    have : BB p r (fun e w => if e = d then (if w < uH then 1 else if w = uH then 0 else -1) * utr s k w else 0) = 0 := bil_par (uC_par p) (uC_par r) (fun e w w' z => by
      --> e w w' : ℕ;  z : w + w' = 2 * uH
      --> ⊢ ((-1) ^ (ub p + ub r) * if e = d then (if w' < uH then 1 else if w' = uH then 0 else -1) * utr s k w' else 0) = -if e = d then (if w < uH then 1 else if w = uH then 0 else -1) * utr s k w else 0
      by_cases x : e = d; swap; /-> x : ¬e = d -/ simp [x]
      --> x : e = d
      have : (w' : ℝ) - uH = -(w - uH) := by have := congrArg (Nat.cast (R := ℝ)) z; push_cast at this; /-> this : ↑w + ↑w' = 2 * ↑uH -/ linarith
      rw [neg_one_pow_eq_pow_mod_two, h, show (if w' < uH then 1 else if w' = uH then 0 else -1 : ℝ) = -(if w < uH then 1 else if w = uH then 0 else -1) by split_ifs <;> first | omega | simp]
      --> ⊢ ((-1) ^ s * if e = d then (-if w < uH then 1 else if w = uH then 0 else -1) * utr s k w' else 0) = …
      generalize (if w < uH then 1 else if w = uH then 0 else -1 : ℝ) = t
      --> t : ℝ  ⊢ ((-1) ^ s * if e = d then -t * utr s k w' else 0) = -if e = d then t * utr s k w else 0
      simp only [utr, this, mul_neg, Real.cos_neg, Real.sin_neg, if_pos x]; interval_cases s <;> simp) _ _
    rw [BB_eq, sum_eq_single_of_mem d (mem_range.2 hd) (by simp +contextual)] at this
    --> this : (∑ w ∈ range (2 * uH + 1), uDD p r d w * if d = d then … else 0) = 0
    rw [← add_zero (rh _ _ _ _ _), ← this, rh, ← sum_add_distrib]; simp only [if_true]
    --> ⊢ … = ∑ x ∈ range (2 * uH + 1), (uDD p r d x * utr s k x + uDD p r d x * ((if x < uH then 1 else if x = uH then 0 else -1) * utr s k x))
    rw [sum_cut (n := 2 * uH + 1) (uH + 1) (by omega) fun w h => by rw [if_neg (by omega), if_neg (by omega)]; /-> w : ℕ;  h : uH + 1 ≤ w  ⊢ uDD p r d w * utr s k w + uDD p r d w * (-1 * utr s k w) = 0 -/ ring]
    --> ⊢ … = ∑ x ∈ range (uH + 1), …
    exact sum_congr rfl fun w hw => by rw [mem_range] at hw; unfold two; /-> w : ℕ;  hw : w < uH + 1  ⊢ (if uH - w = 0 then 1 else 2) * uDD p r d w * utr s k w = uDD p r d w * utr s k w + uDD p r d w * ((if w < uH then 1 else if w = uH then 0 else -1) * utr s k w) -/ split_ifs <;> first | omega | ring
  split_ifs with h
  --> h : (ub p + ub r) % 2 = s  ⊢ rh s p r d k = urho (urow p r + d) k
  · obtain ⟨a, ⟨b, c⟩ | ⟨b, c⟩⟩ := F.2.2.1 p hp r hr d hd
    --> a : urp (urow p r + d) 2 = d;  b : urp (urow p r + d) 0 = p;  c : urp (urow p r + d) 1 = r
    · simp only [urho, uDt, a, b, c, h, half hd h]
    --> a : urp (urow p r + d) 2 = d;  b : urp (urow p r + d) 0 = r;  c : urp (urow p r + d) 1 = p
    · rw [e hd, BB, bil_comm, ← BB, ← e (by omega), ← half (by omega) (by omega)]; /-> ⊢ ∑ w ∈ range (uH + 1), two (uH - w) * uDD r p d w * utr s k w = urho (urow p r + d) k -/ simp only [urho, uDt, a, b, c, add_comm (ub r), h]
  --> h : ¬(ub p + ub r) % 2 = s  ⊢ rh s p r d k = 0
  · rw [e hd]; refine bil_par (uC_par p) (uC_par r) (fun e w w' z => ?_) _ _
    --> e w w' : ℕ;  z : w + w' = 2 * uH
    --> ⊢ ((-1) ^ (ub p + ub r) * if e = d then utr s k w' else 0) = -if e = d then utr s k w else 0
    split_ifs; swap; /-> h✝ : ¬e = d  ⊢ (-1) ^ (ub p + ub r) * 0 = -0 -/ simp
    --> h✝ : e = d  ⊢ (-1) ^ (ub p + ub r) * utr s k w' = -utr s k w
    have : (w' : ℝ) - uH = -(w - uH) := by have := congrArg (Nat.cast (R := ℝ)) z; push_cast at this; linarith
    rw [neg_one_pow_eq_pow_mod_two, show (ub p + ub r) % 2 = 1 - s by omega]
    --> ⊢ (-1) ^ (1 - s) * utr s k w' = -utr s k w
    simp only [utr, this, mul_neg, Real.cos_neg, Real.sin_neg]; /-> ⊢ ((-1) ^ (1 - s) * if s = 0 then Real.cos (uth * ↑k * (↑w - ↑uH)) else -Real.sin (uth * ↑k * (↑w - ↑uH))) = -if s = 0 then Real.cos (uth * ↑k * (↑w - ↑uH)) else Real.sin (uth * ↑k * (↑w - ↑uH)) -/ interval_cases s <;> simp
theorem dft (H : ℕ) (W : ℕ → ℝ) {x : ℤ} (hx : x.natAbs ≤ H) : W x.natAbs = ∑ k ∈ range (H + 1),
    two k * ((∑ y ∈ range (H + 1), two y * (W y * Real.cos (2 * Real.pi / (2 * H + 1) * k * y))) / (2 * H + 1) * Real.cos (2 * Real.pi / (2 * H + 1) * k * x)) := by
  have N : (0 : ℝ) < 2 * H + 1 := by positivity
  have dir (a : ℝ) (n : ℕ) : Real.sin (a / 2) * ∑ k ∈ range (n + 1), two k * Real.cos (k * a) = Real.sin ((2 * n + 1) * (a / 2)) := by
    induction n with
    --> ⊢ Real.sin (a / 2) * ∑ k ∈ range (0 + 1), two k * Real.cos (↑k * a) = Real.sin ((2 * ↑0 + 1) * (a / 2))
    | zero => simp [two]
    | succ n ih =>
      --> ih : Real.sin (a / 2) * ∑ k ∈ range (n + 1), two k * Real.cos (↑k * a) = Real.sin ((2 * ↑n + 1) * (a / 2))
      --> ⊢ Real.sin (a / 2) * ∑ k ∈ range (n + 1 + 1), two k * Real.cos (↑k * a) = Real.sin ((2 * ↑(n + 1) + 1) * (a / 2))
      rw [sum_range_succ, mul_add, ih, show (2 * n + 1) * (a / 2) = (n + 1) * a - a / 2 by ring, Nat.cast_succ,
        show (2 * (n + 1) + 1) * (a / 2) = (n + 1) * a + a / 2 by ring, Real.sin_add, Real.sin_sub]; simp [two]; /-> ⊢ Real.sin ((↑n + 1) * a) * Real.cos (a / 2) - Real.cos ((↑n + 1) * a) * Real.sin (a / 2) + Real.sin (a / 2) * (2 * Real.cos ((↑n + 1) * a)) = Real.sin ((↑n + 1) * a) * Real.cos (a / 2) + Real.cos ((↑n + 1) * a) * Real.sin (a / 2) -/ ring
  have o (j : ℤ) (h : j.natAbs ≤ 2 * H) : ∑ k ∈ range (H + 1), two k * Real.cos (k * (2 * Real.pi / (2 * H + 1) * j)) = if j = 0 then 2 * (H : ℝ) + 1 else 0 := by
    split_ifs with z
    --> z : j = 0
    --> ⊢ ∑ k ∈ range (H + 1), two k * Real.cos (↑k * (2 * Real.pi / (2 * ↑H + 1) * ↑j)) = 2 * ↑H + 1
    · simp [z, sum_range_succ', two, mul_comm]
    --> z : ¬j = 0  ⊢ ∑ k ∈ range (H + 1), two k * Real.cos (↑k * (2 * Real.pi / (2 * ↑H + 1) * ↑j)) = 0
    have := dir (2 * Real.pi / (2 * H + 1) * j) H
    --> this : Real.sin (2 * Real.pi / (2 * ↑H + 1) * ↑j / 2) * ∑ k ∈ range (H + 1), two k * Real.cos (↑k * (2 * Real.pi / (2 * ↑H + 1) * ↑j)) = Real.sin ((2 * ↑H + 1) * (2 * Real.pi / (2 * ↑H + 1) * ↑j / 2))
    rw [show (2 * H + 1) * (2 * Real.pi / (2 * H + 1) * j / 2) = j * Real.pi by field_simp, Real.sin_int_mul_pi] at this
    --> this : Real.sin (2 * Real.pi / (2 * ↑H + 1) * ↑j / 2) * ∑ k ∈ range (H + 1), two k * Real.cos (↑k * (2 * Real.pi / (2 * ↑H + 1) * ↑j)) = 0
    refine (mul_eq_zero.1 this).resolve_left fun s => ?_
    --> s : Real.sin (2 * Real.pi / (2 * ↑H + 1) * ↑j / 2) = 0  ⊢ False
    obtain ⟨n, e⟩ := Real.sin_eq_zero_iff.1 s
    --> n : ℤ;  e : ↑n * Real.pi = 2 * Real.pi / (2 * ↑H + 1) * ↑j / 2
    have : j = (2 * H + 1) * n := by rify; field_simp at e; /-> e : ↑n * (2 * ↑H + 1) = ↑j  ⊢ ↑j = (2 * ↑H + 1) * ↑n -/ linarith
    exact z (Int.eq_zero_of_dvd_of_natAbs_lt_natAbs ⟨n, this⟩ (by omega))
  have e (k : ℕ) : two k * ((∑ y ∈ range (H + 1), two y * (W y * Real.cos (2 * Real.pi / (2 * H + 1) * k * y))) / (2 * H + 1) * Real.cos (2 * Real.pi / (2 * H + 1) * k * x)) =
      ∑ y ∈ range (H + 1), two y * W y / (2 * H + 1) / 2 * (two k * Real.cos (k * (2 * Real.pi / (2 * H + 1) * (y + x : ℤ))) + two k * Real.cos (k * (2 * Real.pi / (2 * H + 1) * (y - x : ℤ)))) := by
    rw [sum_div, sum_mul, mul_sum]; refine sum_congr rfl fun y _ => ?_
    --> y : ℕ;  x✝ : y ∈ range (H + 1)  ⊢ two k * (… / (2 * ↑H + 1) * …) = …
    generalize 2 * Real.pi / (2 * H + 1) = t
    --> t : ℝ
    --> ⊢ two k * (two y * (W y * Real.cos (t * ↑k * ↑y)) / (2 * ↑H + 1) * Real.cos (t * ↑k * ↑x)) = two y * W y / (2 * ↑H + 1) / 2 * (two k * Real.cos (↑k * (t * ↑(↑y + x))) + two k * Real.cos (↑k * (t * ↑(↑y - x))))
    push_cast; simp only [mul_add, mul_sub, Real.cos_add, Real.cos_sub]; /-> ⊢ … = two y * W y / (2 * ↑H + 1) / 2 * (two k * (Real.cos (↑k * (t * ↑y)) * Real.cos (↑k * (t * ↑x)))) - two y * W y / (2 * ↑H + 1) / 2 * (two k * (Real.sin (↑k * (t * ↑y)) * Real.sin (↑k * (t * ↑x)))) + (two y * W y / (2 * ↑H + 1) / 2 * (two k * (Real.cos (↑k * (t * ↑y)) * Real.cos (↑k * (t * ↑x)))) + two y * W y / (2 * ↑H + 1) / 2 * (two k * (Real.sin (↑k * (t * ↑y)) * Real.sin (↑k * (t * ↑x))))) -/ ring_nf
  simp only [e]; rw [sum_comm]; simp only [← mul_sum, sum_add_distrib]
  --> ⊢ W x.natAbs = ∑ x_1 ∈ range (H + 1), two x_1 * W x_1 / (2 * ↑H + 1) / 2 * (∑ x_2 ∈ range (H + 1), two x_2 * Real.cos (↑x_2 * (2 * Real.pi / (2 * ↑H + 1) * ↑(↑x_1 + x))) + ∑ x_2 ∈ range (H + 1), two x_2 * Real.cos (↑x_2 * (2 * Real.pi / (2 * ↑H + 1) * ↑(↑x_1 - x))))
  rw [sum_eq_single_of_mem x.natAbs (by simp; omega) fun y hy n => by
    --> y : ℕ;  hy : y ∈ range (H + 1);  n : y ≠ x.natAbs
    --> ⊢ two y * W y / (2 * ↑H + 1) / 2 * (∑ x_1 ∈ range (H + 1), two x_1 * Real.cos (↑x_1 * (2 * Real.pi / (2 * ↑H + 1) * ↑(↑y + x))) + ∑ x_1 ∈ range (H + 1), two x_1 * Real.cos (↑x_1 * (2 * Real.pi / (2 * ↑H + 1) * ↑(↑y - x)))) = 0
    rw [mem_range] at hy; rw [o _ (by omega), o _ (by omega), if_neg (by omega), if_neg (by omega)]; simp, o _ (by omega), o _ (by omega), two]
  --> ⊢ W x.natAbs = (if x.natAbs = 0 then 1 else 2) * W x.natAbs / (2 * ↑H + 1) / 2 * ((if ↑x.natAbs + x = 0 then 2 * ↑H + 1 else 0) + if ↑x.natAbs - x = 0 then 2 * ↑H + 1 else 0)
  split_ifs <;> first | omega | (field_simp; try ring)
theorem eri_eq (F : UpN.Facts) {p q r s} (hp : p < 40 + uV) (hq : q < 40 + uV) (hr : r < 40 + uV) (hs : s < 40 + uV) :
    BB p r (fun d w => BB q s fun e v => ∑ t ∈ range (rJ 1), utt (ub r / 2 + d) (ub s / 2 + e) (ub q / 2 + e) t * uzw t ((w : ℤ) - v).natAbs) =
    if (ub p + ub r) % 2 = (ub q + ub s) % 2 then ueri p q r s else 0 := by
  have e (a c d) {w v} (hw : w ∈ range (2 * uH + 1)) (hv : v ∈ range (2 * uH + 1)) : ∑ t ∈ range (rJ 1), utt a c d t * uzw t ((w : ℤ) - v).natAbs =
      ∑ k ∈ range (2 * uH + 1), uW a c d k * (utr 0 k w * utr 0 k v + utr 1 k w * utr 1 k v) := by
    rw [mem_range] at hw hv
    --> hw : w < 2 * uH + 1;  hv : v < 2 * uH + 1
    simp only [uW, sum_mul]; rw [sum_comm]; refine sum_congr rfl fun t _ => ?_
    --> t : ℕ;  x✝ : t ∈ range (rJ 1)
    --> ⊢ … = ∑ x ∈ range (2 * uH + 1), utt a c d t * uzq t x * (utr 0 x w * utr 0 x v + utr 1 x w * utr 1 x v)
    rw [dft (2 * uH) (uzw t) (by omega), mul_sum]; refine sum_congr rfl fun k _ => ?_
    --> k : ℕ;  x✝ : k ∈ range (2 * uH + 1)
    --> ⊢ utt a c d t * (two k * ((∑ y ∈ range (2 * uH + 1), two y * (uzw t y * Real.cos (2 * Real.pi / (2 * ↑(2 * uH) + 1) * ↑k * ↑y))) / (2 * ↑(2 * uH) + 1) * Real.cos (2 * Real.pi / (2 * ↑(2 * uH) + 1) * ↑k * ↑(↑w - ↑v)))) = utt a c d t * uzq t k * (utr 0 k w * utr 0 k v + utr 1 k w * utr 1 k v)
    simp only [utr, if_true, one_ne_zero, if_false, ← Real.cos_sub, ← mul_sub, sub_sub_sub_cancel_right, uzq, uth, Int.cast_sub, Int.cast_natCast, mul_assoc]
  rw [← boole_mul]; simp only [BB_eq, ueri, udot]; rw [mul_sum]; refine sum_congr rfl fun d hd => ?_
  --> d : ℕ;  hd : d ∈ range (udeg p + udeg r - 1)
  --> ⊢ ∑ w ∈ range (2 * uH + 1), uDD p r d w * ∑ d_1 ∈ range (udeg q + udeg s - 1), ∑ w_1 ∈ range (2 * uH + 1), uDD q s d_1 w_1 * ∑ t ∈ range (rJ 1), utt (ub r / 2 + d) (ub s / 2 + d_1) (ub q / 2 + d_1) t * uzw t (↑w - ↑w_1).natAbs = (if … then 1 else 0) * ∑ e ∈ range (udeg q + udeg s - 1), ∑ k ∈ range (2 * uH + 1), uW (ub r / 2 + d) (ub s / 2 + e) (ub q / 2 + e) k * (urho (urow p r + d) k * urho (urow q s + e) k)
  rw [sum_congr rfl fun _ _ => mul_sum _ _ _, sum_comm, mul_sum]; refine sum_congr rfl fun c hc => ?_
  --> c : ℕ;  hc : c ∈ range (udeg q + udeg s - 1)
  --> ⊢ ∑ x ∈ range (2 * uH + 1), uDD p r d x * ∑ w ∈ range (2 * uH + 1), uDD q s c w * ∑ t ∈ range (rJ 1), utt (ub r / 2 + d) (ub s / 2 + c) (ub q / 2 + c) t * uzw t (↑x - ↑w).natAbs = … * ∑ k ∈ range (2 * uH + 1), uW (ub r / 2 + d) (ub s / 2 + c) (ub q / 2 + c) k * (urho (urow p r + d) k * urho (urow q s + c) k)
  rw [mem_range] at hd hc
  --> hd : d < udeg p + udeg r - 1;  hc : c < udeg q + udeg s - 1
  trans ∑ k ∈ range (2 * uH + 1), uW (ub r / 2 + d) (ub s / 2 + c) (ub q / 2 + c) k * (rh 0 p r d k * rh 0 q s c k + rh 1 p r d k * rh 1 q s c k)
  --> ⊢ … = ∑ k ∈ range (2 * uH + 1), … * (rh 0 p r d k * rh 0 q s c k + rh 1 p r d k * rh 1 q s c k)
  · simp +contextual only [e]; simp only [rh, sum_mul_sum, ← sum_add_distrib]; simp only [mul_sum]
    symm; rw [sum_comm]; refine sum_congr rfl fun w _ => ?_
    --> w : ℕ;  x✝ : w ∈ range (2 * uH + 1)
    --> ⊢ ∑ x ∈ range (2 * uH + 1), ∑ i ∈ range (2 * uH + 1), uW (ub r / 2 + d) (ub s / 2 + c) (ub q / 2 + c) x * (uDD p r d w * utr 0 x w * (uDD q s c i * utr 0 x i) + uDD p r d w * utr 1 x w * (uDD q s c i * utr 1 x i)) = ∑ x ∈ range (2 * uH + 1), ∑ i ∈ range (2 * uH + 1), uDD p r d w * (uDD q s c x * (uW (ub r / 2 + d) (ub s / 2 + c) (ub q / 2 + c) i * (utr 0 i w * utr 0 i x + utr 1 i w * utr 1 i x)))
    rw [sum_comm]; /-> ⊢ ∑ y ∈ range (2 * uH + 1), ∑ x ∈ range (2 * uH + 1), … * (uDD p r d w * utr 0 x w * (uDD q s c y * utr 0 x y) + uDD p r d w * utr 1 x w * (uDD q s c y * utr 1 x y)) = … -/ exact sum_congr rfl fun v _ => sum_congr rfl fun k _ => by ring
  --> ⊢ ∑ k ∈ range (2 * uH + 1), … * (rh 0 p r d k * rh 0 q s c k + rh 1 p r d k * rh 1 q s c k) = (if (ub p + ub r) % 2 = (ub q + ub s) % 2 then 1 else 0) * ∑ k ∈ range (2 * uH + 1), uW (ub r / 2 + d) (ub s / 2 + c) (ub q / 2 + c) k * …
  · rw [mul_sum]; refine sum_congr rfl fun k _ => ?_
    --> k : ℕ;  x✝ : k ∈ range (2 * uH + 1)
    --> ⊢ uW (ub r / 2 + d) (ub s / 2 + c) (ub q / 2 + c) k * (rh 0 p r d k * rh 0 q s c k + rh 1 p r d k * rh 1 q s c k) = (if (ub p + ub r) % 2 = (ub q + ub s) % 2 then 1 else 0) * (uW (ub r / 2 + d) (ub s / 2 + c) (ub q / 2 + c) k * (urho (urow p r + d) k * urho (urow q s + c) k))
    rw [rh_eq F hp hr hd two_pos, rh_eq F hp hr hd one_lt_two, rh_eq F hq hs hc two_pos, rh_eq F hq hs hc one_lt_two]
    --> ⊢ … * (((if (ub p + ub r) % 2 = 0 then urho (urow p r + d) k else 0) * if (ub q + ub s) % 2 = 0 then urho (urow q s + c) k else 0) + (if (ub p + ub r) % 2 = 1 then urho (urow p r + d) k else 0) * if (ub q + ub s) % 2 = 1 then urho (urow q s + c) k else 0) = …
    rcases Nat.mod_two_eq_zero_or_one (ub p + ub r) with a | a <;> rcases Nat.mod_two_eq_zero_or_one (ub q + ub s) with b | b <;> simp [a, b]
end Be.Up
end
end

-- Module QA
section
set_option maxHeartbeats 400000
set_option autoImplicit false
noncomputable section
namespace Be.Up
open Finset Numerics Cid
theorem qt0_sw (p q r s) : qt0 q p r s = qt0 p q s r := if_congr (by omega) (add_comm _ _) rfl
def tau (p q r s : ℕ) : ℝ := upar 2 * ((qt1 p q r s : ℝ) - qt1 p q s r)
theorem tau_ne {p q r s} (h : tau p q r s ≠ 0) : (qc p + qc q + qc r + qc s) % 512 = 0 ∧ s < qM ∧
    ((if p ∈ Ico 40 qM then 1 else 0) + (if q ∈ Ico 40 qM then 1 else 0) + (if r ∈ Ico 40 qM then 1 else 0) + (if s ∈ Ico 40 qM then 1 else 0) : ℤ) = 2 := by
  obtain ⟨v, hv⟩ : ∃ v : ℕ → ℤ, ∀ p, (if p ∈ Ico 40 qM then 1 else 0) = v p := ⟨_, fun _ => rfl⟩
  have z (p q r s) (e : ¬((qc p + qc q + qc r + qc s) % 512 = 0 ∧ p < qM ∧ q < qM ∧ r < qM ∧ s < qM ∧ v p + v q + v r + v s = 2)) : qt0 p q r s = 0 :=
    if_neg fun k => e ⟨by omega, by omega, by omega, by omega, by omega, by simp [← hv, k, k.1.not_ge, k.2.1.not_ge]⟩
  simp only [hv]; clear hv; by_contra e; apply h; clear h
  --> e : ¬((qc p + qc q + qc r + qc s) % 512 = 0 ∧ s < qM ∧ v p + v q + v r + v s = 2)  ⊢ tau p q r s = 0
  simp (disch := omega) only [tau, qt1, z]; /-> ⊢ upar 2 * (↑(0 + 0 + 0 + 0 + 0 + 0) - ↑(0 + 0 + 0 + 0 + 0 + 0)) = 0 -/ simp
def AM : Amp where
  M := qM
  O := range 40
  V := Ico 40 qM
  τ := tau
  dj := by simp only [disjoint_left, mem_range, mem_Ico]; /-> ⊢ ∀ ⦃a : ℕ⦄, a < 40 → ¬(40 ≤ a ∧ a < qM) -/ omega
  un := by ext; simp [qM]; /-> a✝ : ℕ  ⊢ a✝ < 40 ∨ 40 ≤ a✝ ∧ a✝ < 40 + uV ↔ a✝ < 40 + uV -/ omega
  a1 p q r s := by simp only [tau, qt1, qt0_sw p q, qt0_sw p r, qt0_sw p s, qt0_sw q r, qt0_sw q s, qt0_sw r s]; push_cast; ring
  a2 p q r s := by simp only [tau, qt1, qt0_sw p q, qt0_sw p r, qt0_sw p s, qt0_sw q r, qt0_sw q s, qt0_sw r s]; push_cast; ring
  a3 p q r s := by unfold tau; /-> ⊢ upar 2 * (↑(qt1 p q s r) - ↑(qt1 p q r s)) = -(upar 2 * (↑(qt1 p q r s) - ↑(qt1 p q s r))) -/ ring
  out p q r s h := by by_contra z; have := (tau_ne z).2.1; /-> z : ¬tau p q r s = 0;  this : s < qM  ⊢ False -/ omega
  sup _ _ _ _ h := (tau_ne h).2.2
theorem AM_M : AM.M = qM := rfl
def Sv (k : ℝ) (F : ℕ → ℕ) (x : ℝ) : Prop := k * ((F 0 : ℝ) - F 1) = x
theorem Sv.sum {k n} {F : ℕ → ℕ → ℕ} {x : ℕ → ℝ} (h : ∀ a < n, Sv k (F a) (x a)) : Sv k (fun g => ∑ a ∈ range n, F a g) (∑ a ∈ range n, x a) := by
  simp only [Sv, Nat.cast_sum]; rw [← sum_sub_distrib, mul_sum]; /-> ⊢ ∑ i ∈ range n, k * (↑(F i 0) - ↑(F i 1)) = ∑ a ∈ range n, x a -/ exact sum_congr rfl fun a ha => h a (mem_range.1 ha)
theorem Sv.sc {k j F x} (c : ℝ) (h : Sv k F x) (e : j = c * k) : Sv j F (c * x) := by rw [Sv, e, ← h, mul_assoc]
structure Rw (k : ℝ) (L : ℕ) (F : ℕ → ℕ → ℕ) (f : ℕ → ℝ) : Prop where
  lt : L < 512
  sup : ∀ d, f d ≠ 0 → qc d = L
  eq : ∀ w < qcn L, Sv k (F w) (f (qlo L + w))
theorem qc_lt (p) : qc p < 512 := Nat.mod_lt _ (by omega)
theorem qL_of {p q r s} (h : (qc p + qc q + qc r + qc s) % 512 = 0) : qc s = qL (qc p + qc q) r := by
  have := qc_lt p; have := qc_lt q; have := qc_lt r; have := qc_lt s; unfold qL; /-> this✝² : qc p < 512;  this✝¹ : qc q < 512;  this✝ : qc r < 512;  this : qc s < 512  ⊢ qc s = (1536 - (qc p + qc q + qc r)) % 512 -/ omega
theorem ne2 {c : ℝ} {S : Finset ℕ} {f g : ℕ → ℕ → ℝ} (h : c * ∑ a ∈ S, ∑ b ∈ S, f a b * g a b ≠ 0) : ∃ a b, f a b ≠ 0 ∧ g a b ≠ 0 := by
  obtain ⟨a, -, h⟩ := exists_ne_zero_of_sum_ne_zero (right_ne_zero_of_mul h); obtain ⟨b, -, h⟩ := exists_ne_zero_of_sum_ne_zero h; /-> a : ℕ;  h✝ : ∑ b ∈ S, f a b * g a b ≠ 0;  b : ℕ;  h : f a b * g a b ≠ 0 -/ exact ⟨a, b, mul_ne_zero_iff.1 h⟩
theorem G_ne {p q r s} (h : AM.G p q r s ≠ 0) : (qc p + qc q) % 512 = (qc r + qc s) % 512 := by
  obtain ⟨a, b, x, y⟩ := ne2 h; have := (tau_ne x).1; have := (tau_ne y).1; /-> a b : ℕ;  x : AM.τ p q a b ≠ 0;  y : AM.τ r s a b ≠ 0;  this✝ : (qc p + qc q + qc a + qc b) % 512 = 0;  this : (qc r + qc s + qc a + qc b) % 512 = 0 -/ omega
theorem J_ne {p q r s} (h : AM.J p q r s ≠ 0) : (qc p + qc q + qc r + qc s) % 512 = 0 := by
  obtain ⟨d, -, h⟩ := exists_ne_zero_of_sum_ne_zero h; obtain ⟨a, -, g⟩ := exists_ne_zero_of_sum_ne_zero (right_ne_zero_of_mul (right_ne_zero_of_mul h))
  --> d : ℕ;  h : AM.τ p q r d * AM.γ s d ≠ 0;  a : ℕ;  g : AM.G s a d a ≠ 0
  have := (tau_ne (left_ne_zero_of_mul h)).1; have := G_ne g; /-> this✝ : (qc p + qc q + qc r + qc d) % 512 = 0;  this : (qc s + qc a) % 512 = (qc d + qc a) % 512 -/ omega
theorem K_ne {p q r s} (h : AM.K p q r s ≠ 0) : (qc p + qc q + qc r + qc s) % 512 = 0 := by
  obtain ⟨a, b, x, y⟩ := ne2 h; have := (tau_ne x).1; have := G_ne y; /-> a b : ℕ;  x : AM.τ p q a b ≠ 0;  y : AM.G r s a b ≠ 0;  this✝ : (qc p + qc q + qc a + qc b) % 512 = 0;  this : (qc r + qc s) % 512 = (qc a + qc b) % 512 -/ omega
theorem t_an (p q r s) : AM.τ q p r s = -AM.τ p q r s := AM.a1 ..
theorem G_an (p q r s) : AM.G q p r s = -AM.G p q r s := by simp only [Amp.G, t_an p q, neg_mul, mul_neg, sum_neg_distrib]
theorem G_sy (p q r s) : AM.G p q r s = AM.G r s p q := by simp only [Amp.G, mul_comm]
theorem Sv.ite {k F G x c} [Decidable c] (a : c → Sv k F x) (b : ¬c → Sv k G x) : Sv k (fun g => if c then F g else G g) x := by
  by_cases h : c; simpa only [if_pos h] using a h; /-> h : ¬c -/ simpa only [if_neg h] using b h
theorem Sv.mask {k F x c} [Decidable c] (a : Sv k F x) : Sv k (fun g => if c then F g else 0) (if c then x else 0) :=
  .ite (fun h => by rwa [if_pos h]) fun h => by simp [Sv, h]
theorem Sv.anti {k p q} (F : ℕ → ℕ → ℕ → ℕ) (f : ℕ → ℕ → ℝ) (e : ∀ p q, f q p = -f p q) (a : q < p → Sv k (F p q) (f p q)) (b : p < q → Sv k (F q p) (f q p)) :
    Sv k (fun g => if q < p then F p q g else if p < q then F q p (1 - g) else 0) (f p q) :=
  .ite a fun _ => .ite (fun h => by rw [e, ← b h]; simp [Sv]; ring) fun _ => by rw [show q = p by omega]; /-> ⊢ Sv k (fun g => 0) (f p p) -/ simp [Sv, self_eq_neg.1 (e p p)]
variable (Q : QN.Facts)
include Q
theorem Rw.of {k L} {F : ℕ → ℕ → ℕ} {f : ℕ → ℝ} (lt : L < 512) (sup : ∀ d, f d ≠ 0 → qc d = L) (h : ∀ d < qM, Sv k (F d) (f d)) :
    Rw k L (fun w g => if w < qcn L then F (qlo L + w) g else 0) f := ⟨lt, sup, fun w hw => by simp only [if_pos hw]; /-> ⊢ Sv k (fun g => F (qlo L + w) g) (f (qlo L + w)) -/ exact h _ (by have := (Q.1 L lt).1; /-> this : qlo L + qcn L ≤ qM  ⊢ qlo L + w < qM -/ omega)⟩
theorem Rw.get {k L F f d} (h : Rw k L F f) (hd : d < qM) : Sv k (fun g => if qc d = L then F (d - qlo L) g else 0) (f d) := by
  have := (Q.1 L h.lt).2 d hd
  --> this : qc d = L ∧ qlo L ≤ d ∧ d < qlo L + qcn L ∨ qc d ≠ L ∧ (d < qlo L ∨ qlo L + qcn L ≤ d)
  by_cases z : qc d = L
  --> z : qc d = L
  · simp only [if_pos z]; have e := h.eq (d - qlo L) (by omega); /-> e : Sv k (F (d - qlo L)) (f (qlo L + (d - qlo L)))  ⊢ Sv k (fun g => F (d - qlo L) g) (f d) -/ rwa [Nat.add_sub_cancel' (by omega)] at e
  --> z : ¬qc d = L
  · simp [Sv, z, not_not.1 (mt (h.sup d) z)]
theorem Rw.dot1 {k j L F f} {G : ℕ → ℕ → ℕ} {g : ℕ → ℝ} (h : Rw k L F f) (e : ∀ w < qcn L, qlo L + w < qM → Sv j (G w) (g (qlo L + w))) :
    Sv (k * j) (fun s => ∑ w ∈ range (qcn L), (F w 0 * G w s + F w 1 * G w (1 - s))) (∑ d ∈ range qM, f d * g d) := by
  obtain ⟨a, b⟩ := Q.1 L h.lt
  --> a : qlo L + qcn L ≤ qM
  --> b : ∀ d < qM, qc d = L ∧ qlo L ≤ d ∧ d < qlo L + qcn L ∨ qc d ≠ L ∧ (d < qlo L ∨ qlo L + qcn L ≤ d)
  rw [sum_win (n := qM) (qlo L) (qcn L) fun d z => by have := h.sup d (left_ne_zero_of_mul z); have := b d; /-> d : ℕ;  z : f d * g d ≠ 0;  this✝ : qc d = L;  this : d < qM → qc d = L ∧ qlo L ≤ d ∧ d < qlo L + qcn L ∨ qc d ≠ L ∧ (d < qlo L ∨ qlo L + qcn L ≤ d)  ⊢ d < qM ↔ qlo L ≤ d ∧ d < qlo L + qcn L -/ omega]
  --> ⊢ Sv (k * j) … (∑ t ∈ range (qcn L), f (qlo L + t) * g (qlo L + t))
  refine .sum fun w hw => ?_; rw [← h.eq w hw, ← e w hw (by omega)]; simp [Sv]; /-> w : ℕ;  hw : w < qcn L  ⊢ k * j * (↑(F w 0) * ↑(G w 0) + ↑(F w 1) * ↑(G w 1) - (↑(F w 0) * ↑(G w 1) + ↑(F w 1) * ↑(G w 0))) = k * (↑(F w 0) - ↑(F w 1)) * (j * (↑(G w 0) - ↑(G w 1))) -/ ring
theorem Rw.dot {k j L L' F f G g} (h : Rw k L F f) (e : Rw j L' G g) :
    Sv (k * j) (fun s => if L = L' then ∑ w ∈ range (qcn L), (F w 0 * G w s + F w 1 * G w (1 - s)) else 0) (∑ d ∈ range qM, f d * g d) := by
  by_cases z : L = L'
  --> z : L = L'
  · subst z; simp only [if_true]; /-> e : Rw j L G g  ⊢ Sv (k * j) (fun s => ∑ w ∈ range (qcn L), (F w 0 * G w s + F w 1 * G w (1 - s))) (∑ d ∈ range qM, f d * g d) -/ exact h.dot1 Q fun w hw _ => e.eq w hw
  --> z : ¬L = L'
  · rw [sum_eq_zero (s := range qM) fun d _ => by by_contra x; exact z ((h.sup d (left_ne_zero_of_mul x)).symm.trans (e.sup d (right_ne_zero_of_mul x)))]; /-> ⊢ Sv (k * j) (fun s => if L = L' then ∑ w ∈ range (qcn L), (F w 0 * G w s + F w 1 * G w (1 - s)) else 0) 0 -/ simp [Sv, z]
omit Q in
theorem sv_t (p q r s) : Sv (upar 2) (qt p q r s) (AM.τ p q r s) := by simp only [Sv, qt, if_true, one_ne_zero, if_false]; /-> ⊢ upar 2 * (↑(qt1 p q r s) - ↑(qt1 p q s r)) = AM.τ p q r s -/ rfl
theorem rw_T (p q r) : Rw (upar 2) (qL (qc p + qc q) r) (qT p q r) (AM.τ p q r) := .of Q (Nat.mod_lt _ (by omega)) (fun _ h => qL_of (tau_ne h).1) fun s _ => sv_t p q r s
theorem Sv.cut {k p q} {c : ℕ → Prop} [DecidablePred c] {F : ℕ → ℕ → ℕ → ℕ} {x : ℕ → ℝ}
    (h : ∀ a < qM, Sv k (fun g => if c a then ∑ w ∈ range (qcn (qL (qc p + qc q) a)), F a w g else 0) (x a)) :
    Sv k (fun g => ∑ a ∈ range (qhi (qc p + qc q)), if c a then ∑ w ∈ range (qcn (qL (qc p + qc q) a)), F a w g else 0) (∑ a ∈ range qM, x a) := by
  obtain ⟨u, v⟩ := Q.2.2.2.2.2.1 (qc p + qc q) (by have := qc_lt p; have := qc_lt q; /-> this✝ : qc p < 512;  this : qc q < 512  ⊢ qc p + qc q < 1024 -/ omega)
  --> u : qhi (qc p + qc q) ≤ qM;  v : ∀ a < qM, a < qhi (qc p + qc q) ∨ qcn (qL (qc p + qc q) a) = 0
  refine (congrArg (Sv k · _) (funext fun g => ?_)).mpr (Sv.sum h)
  --> g : ℕ
  --> ⊢ (∑ a ∈ range (qhi (qc p + qc q)), …) = ∑ a ∈ range qM, if c a then ∑ w ∈ range (qcn (qL (qc p + qc q) a)), F a w g else 0
  exact sum_subset (range_mono u) fun a ha hn => by simp [(v a (mem_range.1 ha)).resolve_left (mt mem_range.2 hn)]
theorem sv_G0 (p q r s) : Sv (upar 2 ^ 2 / 2) (qG0 p q r s) (AM.G p q r s) := (Sv.cut Q fun a _ => (rw_T Q p q a).dot Q (rw_T Q r s a)).sc (1 / 2) (by ring)
theorem sv_G (p q r s) : Sv (upar 2 ^ 2 / 2) (qG6 p q r s) (AM.G p q r s) := by
  have a {p q r s} (hs : s < qM) (h : r ≤ p ∧ q < p ∧ s < r) : Sv (upar 2 ^ 2 / 2) (qG2 p q r s) (AM.G p q r s) :=
    Eq.trans ((Rw.of Q (F := qG1 p q r) (f := fun s => if r ≤ p ∧ q < p ∧ s < r then AM.G p q r s else 0) (L := qH (qc p + qc q) r) (Nat.mod_lt _ (by omega))
      (fun s h => by have := G_ne (ite_ne_right_iff.1 h).2; have := qc_lt r; have := qc_lt s; unfold qH; omega) fun s _ => (sv_G0 Q p q r s).mask).get Q hs) (if_pos h)
  have b {p q r s} (h : q < qM ∧ s < qM ∧ q < p ∧ s < r) : Sv (upar 2 ^ 2 / 2) (qG3 p q r s) (AM.G p q r s) :=
    Sv.ite (fun _ => a (by omega) (by omega)) fun _ => Eq.trans (a (by omega) (by omega)) (G_sy ..)
  have c {p q} (h : q < qM ∧ r < qM ∧ s < qM ∧ q < p) : Sv (upar 2 ^ 2 / 2) (qG4 p q r s) (AM.G p q r s) :=
    Sv.anti (qG3 p q) (AM.G p q) (fun _ _ => by rw [G_sy, G_an, G_sy]) (fun _ => b (by omega)) fun _ => b (by omega)
  exact Sv.ite (F := qG5 p q r s) (fun _ => Sv.anti (qG4 · · r s) (AM.G · · r s) (fun _ _ => G_an ..) (fun _ => c (by omega)) fun _ => c (by omega)) fun _ => sv_G0 Q p q r s
theorem rw_G (p q r) : Rw (upar 2 ^ 2 / 2) (qH (qc p + qc q) r) (qG p r q) (AM.G p q r) :=
  .of Q (Nat.mod_lt _ (by omega)) (fun s h => by have := G_ne h; have := qc_lt r; have := qc_lt s; unfold qH; omega) fun s _ => sv_G Q p q r s
theorem sv_g (p r) : Sv (upar 2 ^ 2 / 6) (qg p r) (AM.γ p r) := (Sv.sum fun a ha => (rw_G Q p a r).get Q ha).sc (1 / 3) (by ring)
theorem sv_N : Sv (upar 2 ^ 2 / 24) qNN AM.N := (Sv.sum (n := qM) fun a _ => sv_g Q a a).sc (1 / 4) (by ring)
theorem sv_J (p q r s) : Sv (upar 2 * (upar 2 ^ 2 / 6)) (qJ p q r s) (AM.J p q r s) := (rw_T Q p q r).dot1 Q (g := AM.γ s) fun _ _ _ => sv_g Q s _
theorem sv_K (p) {q} (_ : q < qM) (r s) : Sv (upar 2 ^ 3 / 4) (qK p q r s) (AM.K p q r s) := by
  have z (p q r s) : Sv (upar 2 ^ 3 / 4) (qK0 p q r s) (AM.K p q r s) := (Sv.cut Q fun a _ => (rw_T Q p q a).dot Q (rw_G Q r s a)).sc (1 / 2) (by ring)
  have a {p q r s} (hs : q < qM) (h : q < p ∧ s < r) : Sv (upar 2 ^ 3 / 4) (qK2 p q r s) (AM.K p q r s) :=
    Eq.trans ((Rw.of Q (F := (qK1 p · r s)) (f := fun q => if q < p ∧ s < r then AM.K p q r s else 0) (L := qL (qc r + qc s) p) (Nat.mod_lt _ (by omega))
      (fun _ h => qL_of (by have := K_ne (ite_ne_right_iff.1 h).2; omega)) fun q _ => (z p q r s).mask).get Q hs) (if_pos h)
  have c {p q} (h : q < qM ∧ q < p) : Sv (upar 2 ^ 3 / 4) (qK3 p q r s) (AM.K p q r s) :=
    Sv.anti (qK2 p q) (AM.K p q) (fun r s => by simp only [Amp.K, G_an r s, mul_neg, sum_neg_distrib]) (fun _ => a h.1 (by omega)) fun _ => a h.1 (by omega)
  exact Sv.ite (F := qK4 p q r s) (fun _ => Sv.anti (qK3 · · r s) (AM.K · · r s) (fun p q => by simp only [Amp.K, t_an p q, neg_mul, mul_neg, sum_neg_distrib])
    (fun _ => c (by omega)) fun _ => c (by omega)) fun _ => z p q r s
theorem sv_YZ (r) {s a b} (hs : s < qM) (ha : a < qM) (hb : b < qM) : Sv (upar 2 ^ 3 / 24) (qY0 r s a b) (AM.Y r s a b) ∧ Sv (upar 2 ^ 3 / 24) (qZ0 r s a b) (AM.Z r s a b) := by
  rw [Amp.Z, Amp.Y, ← sv_J Q s, ← sv_J Q r a, ← sv_J Q r s b, ← sv_J Q r s a, ← sv_K Q r hb, ← sv_K Q r ha, ← sv_K Q r hs, ← sv_t, ← sv_N Q]
  simp only [Sv, qZ0, qY0, Nat.sub_self, Nat.sub_zero]; push_cast; constructor <;> ring
theorem rw_Z (r) {s a} (hs : s < qM) (ha : a < qM) : Rw (upar 2 ^ 3 / 24) (qL (qc r + qc s) a) (qZ 0 r s a) (AM.Z r s a) ∧ Rw (upar 2 ^ 3 / 24) (qL (qc r + qc s) a) (qZ 1 r s a) (AM.Y r s a) := by
  have z (b) (h : qc b ≠ qL (qc r + qc s) a) : AM.Z r s a b = 0 ∧ AM.Y r s a b = 0 := by
    replace h := mt qL_of h
    --> h : ¬(qc r + qc s + qc a + qc b) % 512 = 0
    have j (p q r s) := not_imp_comm.1 (@J_ne p q r s); have k (p q r s) := not_imp_comm.1 (@K_ne p q r s)
    --> j : ∀ (p q r s : ℕ), ¬(qc p + qc q + qc r + qc s) % 512 = 0 → AM.J p q r s = 0
    --> k : ∀ (p q r s : ℕ), ¬(qc p + qc q + qc r + qc s) % 512 = 0 → AM.K p q r s = 0
    simp (disch := omega) only [Amp.Z, Amp.Y, j, k, show AM.τ r s a b = 0 from not_not.1 (mt (fun h => (tau_ne h).1) h)]; /-> ⊢ 0 * AM.N + 0 - 0 + 0 + (0 - 0 + 0 - 0) = 0 ∧ 0 - 0 + 0 - 0 = 0 -/ simp
  unfold qZ; simp only [if_true, one_ne_zero, if_false]
  --> ⊢ Rw (upar 2 ^ 3 / 24) (qL (qc r + qc s) a) (fun w g => if w < qcn (qL (qc r + qc s) a) then qZ0 r s a (qlo (qL (qc r + qc s) a) + w) g else 0) (AM.Z r s a) ∧ Rw (upar 2 ^ 3 / 24) (qL (qc r + qc s) a) (fun w g => if w < qcn (qL (qc r + qc s) a) then qY0 r s a (qlo (qL (qc r + qc s) a) + w) g else 0) (AM.Y r s a)
  exact ⟨.of Q (Nat.mod_lt _ (by omega)) (fun b => not_imp_comm.1 fun h => (z b h).1) fun b hb => (sv_YZ Q r hs ha hb).2,
    .of Q (Nat.mod_lt _ (by omega)) (fun b => not_imp_comm.1 fun h => (z b h).2) fun b hb => (sv_YZ Q r hs ha hb).1⟩
theorem qGQ_eq (p r) {q s} (hq : q < qM) (hs : s < qM) : AM.GQ p q r s = qGQ p q r s := by
  have a : Sv _ (qTZ 0 p q r s) _ := Sv.cut Q fun a ha => (rw_T Q p q a).dot Q (rw_Z Q r hs ha).1
  --> a : Sv (upar 2 * (upar 2 ^ 3 / 24)) (qTZ 0 p q r s) (∑ a ∈ range qM, ∑ d ∈ range qM, AM.τ p q a d * AM.Z r s a d)
  have b : Sv _ (qTZ 1 r s p q) _ := Sv.cut Q fun a ha => (rw_T Q r s a).dot Q (rw_Z Q p hq ha).2
  --> b : Sv (upar 2 * (upar 2 ^ 3 / 24)) (qTZ 1 r s p q) (∑ a ∈ range qM, ∑ d ∈ range qM, AM.τ r s a d * AM.Y p q a d)
  have c (r s) : Sv _ (qGG p r q s) (AM.GG p r q s) := Sv.sum (n := qM) fun a _ => (rw_G Q p a r).dot Q (rw_G Q s a q)
  --> c : ∀ (r s : ℕ), Sv (upar 2 ^ 2 / 2 * (upar 2 ^ 2 / 2)) (qGG p r q s) (AM.GG p r q s)
  have d (p r) : qga p r = AM.γ p r := sv_g Q p r
  rw [Amp.GQ, AM_M, ← a, ← b, ← c, ← c]; simp only [qGQ, qS, d, Nat.sub_self, Nat.sub_zero]; ring
theorem state : ∃ Φ ∈ Deg (range qM) (40 : ℕ), Evn (Ico 40 qM) Φ ∧ QM.CI.dot qM Φ Φ = unrm ∧ (∀ {p r}, p < qM ∧ r < qM → R1 qM (range 40) Φ Φ p r = qR1 p r) ∧
    ∀ {p q r s}, p < qM ∧ q < qM ∧ r < qM ∧ s < qM → R2 qM (range 40) Φ Φ p q r s = qR2 p q r s ∧ R4 qM (range 40) Φ Φ p q r s = qR4 p q r s := by
  obtain ⟨Φ, d, e, n, a, b⟩ := AM.state (upar 3)
  --> Φ : QM.CI.Vec;  d : Φ ∈ Deg (range AM.M) ↑(#AM.O);  e : Evn AM.V Φ
  --> n : ((QM.CI.dot AM.M) Φ) Φ = 1 + AM.N + upar 3 ^ 2 * ((∑ p ∈ range AM.M, ∑ a ∈ range AM.M, AM.GQ p a p a) / 56)
  --> a : ∀ p ∈ range AM.M, ∀ r ∈ range AM.M, R1 AM.M AM.O Φ Φ p r = AM.γ p r + upar 3 ^ 2 * ((∑ a ∈ range AM.M, AM.GQ p a r a) / 7)
  --> b : ∀ p ∈ range AM.M, ∀ q ∈ range AM.M, ∀ r ∈ range AM.M, ∀ s ∈ range AM.M, R2 AM.M AM.O Φ Φ p q r s = AM.G p q r s + upar 3 ^ 2 * AM.GQ p q r s ∧ R4 AM.M AM.O Φ Φ p q r s = AM.τ p q r s + upar 3 * AM.Z p q r s
  have g (p r) : ∑ a ∈ range AM.M, AM.GQ p a r a = ∑ a ∈ range qM, qGQ p a r a := sum_congr rfl fun a ha => qGQ_eq Q _ _ (mem_range.1 ha) (mem_range.1 ha)
  simp only [mem_range, g] at n a b
  --> n : ((QM.CI.dot AM.M) Φ) Φ = 1 + AM.N + upar 3 ^ 2 * ((∑ x ∈ range AM.M, ∑ a ∈ range qM, qGQ x a x a) / 56)
  --> a : ∀ p < AM.M, ∀ r < AM.M, R1 AM.M AM.O Φ Φ p r = AM.γ p r + upar 3 ^ 2 * ((∑ a ∈ range qM, qGQ p a r a) / 7)
  --> b : ∀ p < AM.M, ∀ q < AM.M, ∀ r < AM.M, ∀ s < AM.M, …
  refine ⟨Φ, card_range 40 ▸ d, e, n.trans (by rw [← sv_N Q, AM_M, unrm]), fun h => (a _ h.1 _ h.2).trans (by rw [← sv_g Q, qR1, qga]), fun ⟨hp, hq, hr, hs⟩ => ?_⟩
  --> p✝ q✝ r✝ s✝ : ℕ;  x✝ : p✝ < qM ∧ q✝ < qM ∧ r✝ < qM ∧ s✝ < qM;  hp : p✝ < qM;  hq : q✝ < qM
  --> hr : r✝ < qM;  hs : s✝ < qM
  --> ⊢ R2 qM (range 40) Φ Φ p✝ q✝ r✝ s✝ = qR2 p✝ q✝ r✝ s✝ ∧ R4 qM (range 40) Φ Φ p✝ q✝ r✝ s✝ = qR4 p✝ q✝ r✝ s✝
  obtain ⟨x, y⟩ := b _ hp _ hq _ hr _ hs
  --> x : R2 AM.M AM.O Φ Φ p✝ q✝ r✝ s✝ = AM.G p✝ q✝ r✝ s✝ + upar 3 ^ 2 * AM.GQ p✝ q✝ r✝ s✝
  --> y : R4 AM.M AM.O Φ Φ p✝ q✝ r✝ s✝ = AM.τ p✝ q✝ r✝ s✝ + upar 3 * AM.Z p✝ q✝ r✝ s✝
  exact ⟨x.trans (by rw [← sv_G Q, qGQ_eq Q _ _ hq hs, qR2]), y.trans (by rw [← sv_t, ← (sv_YZ Q _ hq hr hs).2, qR4])⟩
omit Q
def Ap (x : ℝ) (X : ℕ) (e : ℝ) : Prop := X ≤ 2147483648 ∧ |x - (X / 1073741824 - 1)| ≤ e / 1073741824
theorem fok_ap {x X} (h : fok x X = 1) : Ap x X 1 ∧ |x| ≤ 1 := by
  obtain ⟨a, b, c⟩ := (ite_ne_right_iff.1 (h.trans_ne one_ne_zero)).1
  --> a : 1 ≤ X;  b : X < 2147483648;  c : |(x + 1) * 1073741824 - ↑X| ≤ 1
  have a' : (1 : ℝ) ≤ X := mod_cast a
  have b' : (X : ℝ) + 1 ≤ 2147483648 := mod_cast b
  rw [abs_le] at c; /-> c : -1 ≤ (x + 1) * 1073741824 - ↑X ∧ (x + 1) * 1073741824 - ↑X ≤ 1 -/ exact ⟨⟨b.le, abs_le.2 ⟨by linarith, by linarith⟩⟩, abs_le.2 ⟨by linarith, by linarith⟩⟩
theorem Ap.mul {x X y Y e} (h : fok x X = 1) (k : Ap y Y e) : Ap (x * y) (fxm X Y) (e + 2) := by
  obtain ⟨⟨a, b⟩, c⟩ := fok_ap h
  --> c : |x| ≤ 1;  a : X ≤ 2147483648;  b : |x - (↑X / 1073741824 - 1)| ≤ 1 / 1073741824
  obtain ⟨n, hn⟩ : ∃ n, n = X * Y + (2147483648 - X) * (2147483648 - Y) := ⟨_, rfl⟩
  have d : 2147483648 * fxm X Y ≤ n ∧ n ≤ 2147483648 * fxm X Y + 2147483648 := by rw [fxm, ← hn]; /-> ⊢ 2147483648 * (n / 2147483648) ≤ n ∧ n ≤ 2147483648 * (n / 2147483648) + 2147483648 -/ omega
  have k1 := k.1; rify [a, k1] at hn d; rify at a k1
  --> hn : ↑n = ↑X * ↑Y + (2147483648 - ↑X) * (2147483648 - ↑Y)
  --> d : 2147483648 * ↑(fxm X Y) ≤ ↑n ∧ ↑n ≤ 2147483648 * ↑(fxm X Y) + 2147483648;  a : ↑X ≤ 2147483648
  --> k1 : ↑Y ≤ 2147483648
  have p := X.cast_nonneg (α := ℝ); have q := Y.cast_nonneg (α := ℝ)
  --> p : 0 ≤ ↑X;  q : 0 ≤ ↑Y
  refine ⟨by rify; linarith [mul_nonneg p (sub_nonneg.2 k1), mul_nonneg q (sub_nonneg.2 a)], ?_⟩
  --> ⊢ |x * y - (↑(fxm X Y) / 1073741824 - 1)| ≤ (e + 2) / 1073741824
  have u : |x * (y - (Y / 1073741824 - 1))| ≤ e / 1073741824 := by grw [abs_mul, c, one_mul, k.2]
  have v : |(Y / 1073741824 - 1 : ℝ) * (x - (X / 1073741824 - 1))| ≤ 1 / 1073741824 := by grw [abs_mul, abs_le.2 ⟨(by linarith : -1 ≤ (Y / 1073741824 - 1 : ℝ)), by linarith⟩, one_mul, b]
  rw [abs_le] at u v ⊢; /-> u : -(e / 1073741824) ≤ x * (y - (↑Y / 1073741824 - 1)) ∧ x * (y - (↑Y / 1073741824 - 1)) ≤ e / 1073741824;  v : -(1 / 1073741824) ≤ … ∧ (↑Y / 1073741824 - 1) * (x - (↑X / 1073741824 - 1)) ≤ 1 / 1073741824  ⊢ -((e + 2) / 1073741824) ≤ … ∧ x * y - (↑(fxm X Y) / 1073741824 - 1) ≤ (e + 2) / 1073741824 -/ constructor <;> linarith
include Q
theorem feri_le (F : UpN.Facts) {p q r s} (hp : p < qM) (hq : q < qM) (hr : r < qM) (hs : s < qM) (key : ukey p q = ukey r s) :
    |ueri p q r s - feri p q r s| ≤ fcn p q r s * (5 / 268435456) := by
  have S {n : ℕ} {f : ℕ → ℝ} {G : ℕ → ℕ} {c : ℕ} (h : ∀ i < n, |f i - ((G i : ℝ) / 268435456 - 4 * c)| ≤ c * (5 / 268435456)) :
      |∑ i ∈ range n, f i - (((∑ i ∈ range n, G i : ℕ) : ℝ) / 268435456 - 4 * (n * c : ℕ))| ≤ (n * c : ℕ) * (5 / 268435456) := by
    have := (abs_sum_le_sum_abs _ _).trans (sum_le_sum fun i hi => h i (mem_range.1 hi))
    --> this : |∑ i ∈ range n, (f i - (↑(G i) / 268435456 - 4 * ↑c))| ≤ ∑ i ∈ range n, ↑c * (5 / 268435456)
    simpa [← sum_div, mul_assoc, mul_left_comm] using this
  unfold ueri feri fcn; refine S fun d hd => S fun e he => ?_
  --> d : ℕ;  hd : d < udeg p + udeg r - 1;  e : ℕ;  he : e < udeg q + udeg s - 1
  --> ⊢ |udot (urow p r + d) (urow q s + e) (ub r / 2 + d) (ub s / 2 + e) (ub q / 2 + e) - (↑(fdot (urow p r + d) (urow q s + e) (ub r / 2 + d) (ub s / 2 + e) (ub q / 2 + e)) / 268435456 - 4 * ↑(2 * uH + 1))| ≤ ↑(2 * uH + 1) * (5 / 268435456)
  have := @S (2 * uH + 1) (c := 1); simp only [mul_one, Nat.cast_one, one_mul] at this
  --> this : ∀ (f : ℕ → ℝ) (G : ℕ → ℕ), (∀ i < 2 * uH + 1, |f i - (↑(G i) / 268435456 - 4)| ≤ 5 / 268435456) → |∑ i ∈ range (2 * uH + 1), f i - (↑(∑ i ∈ range (2 * uH + 1), G i) / 268435456 - 4 * ↑(2 * uH + 1))| ≤ ↑(2 * uH + 1) * (5 / 268435456)
  unfold udot fdot; refine @this _ _ fun k hk => ?_
  --> k : ℕ;  hk : k < 2 * uH + 1
  --> ⊢ |uW (ub r / 2 + d) (ub s / 2 + e) (ub q / 2 + e) k * (urho (urow p r + d) k * urho (urow q s + e) k) - (↑(fxm (fV (ub r / 2 + d) (ub s / 2 + e) (ub q / 2 + e) k) (fxm (fR (urow p r + d) k) (fR (urow q s + e) k))) / 268435456 - 4)| ≤ 5 / 268435456
  obtain ⟨a1, -, a2⟩ := Q.2.2.2.2.1 p hp r hr d hd; obtain ⟨b1, b2, b3⟩ := Q.2.2.2.2.1 q hq s hs e he
  --> a1 : urow p r + d < usz 5;  a2 : ub r / 2 + d < usz 6;  b1 : urow q s + e < usz 5
  --> b2 : ub q / 2 + e < usz 6;  b3 : ub s / 2 + e < usz 6
  have A := (Ap.mul (Q.2.2.2.1 _ a2 _ b3 _ b2 k hk) (Ap.mul (Q.2.2.1 _ a1 k hk) (fok_ap (Q.2.2.1 _ b1 k hk)).1)).2
  --> A : |fW (ub r / 2 + d) (ub s / 2 + e) (ub q / 2 + e) k * (frh (urow p r + d) k * frh (urow q s + e) k) - (↑(fxm (fV (ub r / 2 + d) (ub s / 2 + e) (ub q / 2 + e) k) (fxm (fR (urow p r + d) k) (fR (urow q s + e) k))) / 1073741824 - 1)| ≤ (1 + 2 + 2) / 1073741824
  have R {p r d} (hp : p < qM) (hr : r < qM) (hd : d < udeg p + udeg r - 1) : frh (urow p r + d) k = urho (urow p r + d) k / (fsq (ub p / 2 + d) * fsq (ub r / 2 + d) * fks k) := by
    obtain ⟨a, ⟨b, c⟩ | ⟨b, c⟩⟩ := F.2.2.1 p hp r hr d hd <;> rw [frh, a, b, c]; /-> a : urp (urow p r + d) 2 = d;  b : urp (urow p r + d) 0 = r;  c : urp (urow p r + d) 1 = p  ⊢ urho (urow p r + d) k / (fsq (ub r / 2 + d) * fsq (ub p / 2 + d) * fks k) = … -/ rw [mul_comm (fsq _)]
  have nk : fks k ≠ 0 := Real.exp_ne_zero _
  have n (a) : fsq a ≠ 0 := by unfold fsq fac; /-> ⊢ √(1.25 / ↑a.factorial) ≠ 0 -/ positivity
  unfold ukey at key
  --> key : 2 * (ub p / 2 + ub q / 2) + (ub p + ub q) % 2 = 2 * (ub r / 2 + ub s / 2) + (ub r + ub s) % 2
  rw [show fW _ _ _ k * _ = uW (ub r / 2 + d) (ub s / 2 + e) (ub q / 2 + e) k * (urho (urow p r + d) k * urho (urow q s + e) k) / 4 by
    rw [R hp hr hd, R hq hs he, fW, if_pos (by omega), show ub r / 2 + d + (ub s / 2 + e) - (ub q / 2 + e) = ub p / 2 + d by omega]; field_simp [n]] at A
  --> A : |uW (ub r / 2 + d) (ub s / 2 + e) (ub q / 2 + e) k * (urho (urow p r + d) k * urho (urow q s + e) k) / 4 - …| ≤ (1 + 2 + 2) / 1073741824
  rw [abs_le] at A ⊢; constructor <;> linarith only [A.1, A.2]
end Be.Up
end
end

-- Module Lag
section
set_option maxHeartbeats 300000
set_option autoImplicit false
noncomputable section
namespace Be
open QM QM.Radial Set Polynomial

theorem falls_p (p : ℝ[X]) : Falls fun x => p.eval x * Real.exp (-x) := by
  simpa using falls_exp one_pos p
theorem falls_bd {f : ℝ → ℝ} (h : Falls f) : ∃ C, ∀ x, 0 ≤ x → |f x| ≤ C := by
  have t : Filter.Tendsto f .atTop (nhds 0) := by simpa using h.2 0
  obtain ⟨R, hR⟩ := Metric.tendsto_atTop.1 t 1 one_pos
  --> R : ℝ;  hR : ∀ n ≥ R, dist (f n) 0 < 1
  obtain ⟨C, hC⟩ := (isCompact_Icc (a := 0) (b := R)).exists_bound_of_continuousOn h.1.continuousOn
  --> C : ℝ;  hC : ∀ x ∈ Icc 0 R, ‖f x‖ ≤ C
  refine ⟨max C 1, fun x hx => ?_⟩
  --> x : ℝ;  hx : 0 ≤ x  ⊢ |f x| ≤ max C 1
  rcases le_total x R with k | k
  --> k : x ≤ R
  · exact le_max_of_le_left (hC x ⟨hx, k⟩)
  --> k : R ≤ x
  · exact le_max_of_le_right (by simpa using (hR x k).le)
theorem mom_int (m : ℕ) {s : ℝ} (hs : 0 < s) :
    ∫ x in Ioi 0, x ^ m * Real.exp (-s * x) = m.factorial / s ^ (m + 1) := by
  have := Real.integral_rpow_mul_exp_neg_mul_Ioi (a := m + 1) (by positivity) hs
  simp only [add_sub_cancel_right, Real.rpow_natCast, Real.Gamma_nat_eq_factorial, neg_mul] at this ⊢
  rw [this]; norm_cast; rw [one_div, inv_pow]; ring
def JJ : ℝ[X] →ₗ[ℝ] ℝ where
  toFun p := ∫ x in Ioi 0, p.eval x * Real.exp (-x)
  map_add' p q := by simp only [eval_add, add_mul]; /-> ⊢ ∫ (x : ℝ) in Ioi 0, eval x p * Real.exp (-x) + eval x q * Real.exp (-x) = (∫ (x : ℝ) in Ioi 0, eval x p * Real.exp (-x)) + ∫ (x : ℝ) in Ioi 0, eval x q * Real.exp (-x) -/ exact integral_add (falls_p p).integrable (falls_p q).integrable
  map_smul' c p := by simp [mul_assoc, integral_const_mul]
theorem JJ_der (p : ℝ[X]) (h : p.eval 0 = 0) : JJ p.derivative = JJ p :=
  (falls_p _).integral_eq (falls_p _) (falls_p p) (by simp [h]) fun r =>
    ((p.hasDerivAt r).mul (hasDerivAt_neg r).exp).congr_deriv (by ring)
theorem JJ_dir (n a : ℕ) (Q : ℝ[X]) :
    JJ (X ^ (a + 1) * ((poly n a).derivative * Q.derivative)) = n * JJ (X ^ a * (poly n a * Q)) := by
  have h := JJ_der (X ^ (a + 1) * ((poly n a).derivative * Q)) (by simp)
  --> h : JJ (derivative (X ^ (a + 1) * (derivative (poly n a) * Q))) = JJ (X ^ (a + 1) * (derivative (poly n a) * Q))
  have e : (X ^ (a + 1) * ((poly n a).derivative * Q)).derivative = X ^ (a + 1) * ((poly n a).derivative * Q) +
      X ^ (a + 1) * ((poly n a).derivative * Q.derivative) - (n : ℝ) • (X ^ a * (poly n a * Q)) := by
    apply Polynomial.funext; intro x; simp
    --> x : ℝ
    --> ⊢ (↑a + 1) * x ^ a * (eval x (derivative (poly n a)) * eval x Q) + x ^ (a + 1) * (eval x (derivative (derivative (poly n a))) * eval x Q + eval x (derivative (poly n a)) * eval x (derivative Q)) = x ^ (a + 1) * (eval x (derivative (poly n a)) * eval x Q) + x ^ (a + 1) * (eval x (derivative (poly n a)) * eval x (derivative Q)) - ↑n * (x ^ a * (eval x (poly n a) * eval x Q))
    linear_combination x ^ a * Q.eval x * ode n a x
  rw [e, map_sub, map_add, map_smul, smul_eq_mul] at h; /-> h : … + JJ (X ^ (a + 1) * (derivative (poly n a) * derivative Q)) - ↑n * JJ (X ^ a * (poly n a * Q)) = JJ (X ^ (a + 1) * (derivative (poly n a) * Q)) -/ linarith
theorem JJ_orth {n m : ℕ} (a : ℕ) (h : n ≠ m) : JJ (X ^ a * (poly n a * poly m a)) = 0 := by
  have h1 := JJ_dir n a (poly m a)
  --> h1 : JJ (X ^ (a + 1) * (derivative (poly n a) * derivative (poly m a))) = ↑n * JJ (X ^ a * (poly n a * poly m a))
  rw [mul_comm (derivative _), JJ_dir, mul_comm (poly m a)] at h1
  --> h1 : ↑m * JJ (X ^ a * (poly n a * poly m a)) = ↑n * JJ (X ^ a * (poly n a * poly m a))
  simpa [h.symm] using h1
theorem JJ_norm (n a : ℕ) : JJ (X ^ a * (poly n a * poly n a)) = (n + a).factorial / n.factorial := by
  induction n with
  --> ⊢ JJ (X ^ a * (poly 0 a * poly 0 a)) = ↑(0 + a).factorial / ↑(Nat.factorial 0)
  | zero => simpa [poly, JJ] using mom_int a one_pos
  | succ n ih =>
    --> ih : JJ (X ^ a * (poly n a * poly n a)) = ↑(n + a).factorial / ↑n.factorial
    --> ⊢ JJ (X ^ a * (poly (n + 1) a * poly (n + 1) a)) = ↑(n + 1 + a).factorial / ↑(n + 1).factorial
    have e : (n + 1 : ℝ) • (X ^ a * (poly (n + 1) a * poly (n + 1) a)) = (n + a + 1 : ℝ) • (X ^ a * (poly n a * poly n a))
        - (2 : ℝ) • (X ^ a * (poly n a * poly (n + 1) a)) + (n + 2 : ℝ) • (X ^ a * (poly n a * poly (n + 1 + 1) a))
        - (if n = 0 then 0 else n + a : ℝ) • (X ^ a * (poly (n - 1) a * poly (n + 1) a)) := by
      apply Polynomial.funext; intro x
      --> x : ℝ  ⊢ eval x ((↑n + 1) • …) = eval x (… - …)
      have h1 := recurrence n a x
      --> h1 : x * laguerre n a x = (2 * ↑n + ↑a + 1) * laguerre n a x - (↑n + 1) * laguerre (n + 1) a x - (if n = 0 then 0 else ↑n + ↑a) * laguerre (n - 1) a x
      have h2 := recurrence (n + 1) a x
      --> h2 : x * laguerre (n + 1) a x = (2 * ↑(n + 1) + ↑a + 1) * laguerre (n + 1) a x - (↑(n + 1) + 1) * laguerre (n + 1 + 1) a x - (if n + 1 = 0 then 0 else ↑(n + 1) + ↑a) * laguerre (n + 1 - 1) a x
      simp only [eval_add, eval_sub, eval_smul, eval_mul, eval_pow, eval_X, smul_eq_mul, ← laguerre_eq]
      --> ⊢ (↑n + 1) * (x ^ a * (laguerre (n + 1) a x * laguerre (n + 1) a x)) = (↑n + ↑a + 1) * (x ^ a * (laguerre n a x * laguerre n a x)) - 2 * (x ^ a * (laguerre n a x * laguerre (n + 1) a x)) + (↑n + 2) * (x ^ a * (laguerre n a x * laguerre (n + 1 + 1) a x)) - (if n = 0 then 0 else ↑n + ↑a) * (x ^ a * (laguerre (n - 1) a x * laguerre (n + 1) a x))
      simp at h2
      --> h2 : x * laguerre (n + 1) a x = (2 * (↑n + 1) + ↑a + 1) * laguerre (n + 1) a x - (↑n + 1 + 1) * laguerre (n + 1 + 1) a x - (↑n + 1 + ↑a) * laguerre n a x
      linear_combination x ^ a * (laguerre (n + 1) a x * h1 - laguerre n a x * h2)
    have := congrArg JJ e
    --> this : JJ ((↑n + 1) • (X ^ a * (poly (n + 1) a * poly (n + 1) a))) = JJ ((↑n + ↑a + 1) • (X ^ a * (poly n a * poly n a)) - 2 • (X ^ a * (poly n a * poly (n + 1) a)) + (↑n + 2) • (X ^ a * (poly n a * poly (n + 1 + 1) a)) - (if n = 0 then 0 else ↑n + ↑a) • (X ^ a * (poly (n - 1) a * poly (n + 1) a)))
    simp only [map_add, map_sub, map_smul, ih, JJ_orth a (show n ≠ n + 1 by omega), JJ_orth a (show n ≠ n + 1 + 1 by omega),
      JJ_orth a (show n - 1 ≠ n + 1 by omega), smul_eq_mul, mul_zero, add_zero, sub_zero] at this
    --> this : (↑n + 1) * JJ … = (↑n + ↑a + 1) * (↑(n + a).factorial / ↑n.factorial)
    rw [add_right_comm, Nat.factorial_succ, Nat.factorial_succ]; push_cast
    --> ⊢ … = (↑n + ↑a + 1) * ↑(n + a).factorial / ((↑n + 1) * ↑n.factorial)
    apply mul_left_cancel₀ (a := (n + 1 : ℝ)) (by positivity); rw [this]; /-> ⊢ (↑n + ↑a + 1) * (↑(n + a).factorial / ↑n.factorial) = (↑n + 1) * ((↑n + ↑a + 1) * ↑(n + a).factorial / ((↑n + 1) * ↑n.factorial)) -/ field_simp
def LP (a n : ℕ) : ℝ[X] := √(n.factorial / (n + a).factorial) • poly n a
def Lg (a n : ℕ) (x : ℝ) : ℝ := (LP a n).eval x
def Lc (a n i : ℕ) : ℝ := √(n.factorial / (n + a).factorial) * ((-1) ^ i * (n + a).choose (i + a) / i.factorial)
theorem Lg_eq (a n x) : Lg a n x = ∑ i ∈ Finset.range (n + 1), Lc a n i * x ^ i := by
  simp only [Lg, LP, eval_smul, ← laguerre_eq, laguerre, smul_eq_mul, Finset.mul_sum, Lc, mul_assoc]
@[fun_prop] theorem Lg_smooth (a n) : ContDiff ℝ (⊤ : ℕ∞) (Lg a n) := by
  rw [funext (Lg_eq a n)]; /-> ⊢ ContDiff ℝ ↑⊤ fun x => ∑ i ∈ Finset.range (n + 1), Lc a n i * x ^ i -/ fun_prop
@[fun_prop] theorem Lg_cont (a n) : Continuous (Lg a n) := (Lg_smooth a n).continuous
theorem LP_orth (a n m : ℕ) : JJ (X ^ a * (LP a n * LP a m)) = if n = m then 1 else 0 := by
  simp only [LP, smul_mul_assoc, mul_smul_comm, map_smul, smul_eq_mul]
  --> ⊢ √(↑m.factorial / ↑(m + a).factorial) * (√(↑n.factorial / ↑(n + a).factorial) * JJ (X ^ a * (poly n a * poly m a))) = if n = m then 1 else 0
  split_ifs with h
  --> h : n = m
  --> ⊢ √(↑m.factorial / ↑(m + a).factorial) * (√(↑n.factorial / ↑(n + a).factorial) * JJ (X ^ a * (poly n a * poly m a))) = 1
  · rw [h, JJ_norm, ← mul_assoc, Real.mul_self_sqrt (by positivity)]; /-> ⊢ ↑m.factorial / ↑(m + a).factorial * (↑(m + a).factorial / ↑m.factorial) = 1 -/ field_simp
  --> h : ¬n = m
  --> ⊢ √(↑m.factorial / ↑(m + a).factorial) * (√(↑n.factorial / ↑(n + a).factorial) * JJ (X ^ a * (poly n a * poly m a))) = 0
  · simp [JJ_orth a h]
theorem LP_dir (a n m : ℕ) : JJ (X ^ (a + 1) * ((LP a n).derivative * (LP a m).derivative)) = n * if n = m then 1 else 0 := by
  rw [← LP_orth a, LP]; simp only [smul_mul_assoc, mul_smul_comm, map_smul, smul_eq_mul, JJ_dir]; /-> ⊢ √(↑n.factorial / ↑(n + a).factorial) * (↑n * JJ (X ^ a * (poly n a * LP a m))) = ↑n * (√(↑n.factorial / ↑(n + a).factorial) * JJ (X ^ a * (poly n a * LP a m))) -/ ring
def Rad (a n b k m : ℕ) (A : ℝ → ℝ) : ℝ := ∫ x in Ioi 0, x ^ m * (Lg a n x * Lg b k x * Real.exp (-x) * A x)
theorem Rad_one (a n m) : Rad a n a m a (fun _ => 1) = if n = m then 1 else 0 := by
  rw [← LP_orth a]; /-> ⊢ (Rad a n a m a fun x => 1) = JJ (X ^ a * (LP a n * LP a m)) -/ simp [Rad, JJ, Lg, mul_assoc]
def RadN (a n b k m : ℕ) (t : ℝ) : ℝ := ∑ i ∈ Finset.range (n + 1), Lc a n i * ∑ j ∈ Finset.range (k + 1),
  Lc b k j * ((m + i + j).factorial / (1 + t) ^ (m + i + j + 1))
theorem Rad_eq (a n b k m d : ℕ) (c : ℝ) {t : ℝ} (ht : 0 ≤ t) :
    Rad a n b k m (fun x => c * (x ^ d * Real.exp (-t * x))) = c * RadN a n b k (m + d) t := by
  have p : 0 < 1 + t := by positivity
  have I (j : ℕ) : Integrable (fun x => x ^ j * Real.exp (-(1 + t) * x)) (volume.restrict (Ioi 0)) := by
    simpa using (falls_exp p (X ^ j)).integrable
  simp only [RadN, ← mom_int _ p, ← integral_const_mul, Finset.mul_sum]
  --> ⊢ … = ∑ x ∈ Finset.range (n + 1), ∑ x_1 ∈ Finset.range (k + 1), ∫ (a_1 : ℝ) in Ioi 0, c * (Lc a n x * (Lc b k x_1 * (a_1 ^ (m + d + x + x_1) * Real.exp (-(1 + t) * a_1))))
  rw [← Finset.sum_product', ← integral_finsetSum _ fun _ _ => (((I _).const_mul _).const_mul _).const_mul _, Rad]
  --> ⊢ ∫ (x : ℝ) in Ioi 0, x ^ m * (Lg a n x * Lg b k x * Real.exp (-x) * (c * (x ^ d * Real.exp (-t * x)))) = ∫ (a_1 : ℝ) in Ioi 0, ∑ i ∈ Finset.range (n + 1) ×ˢ Finset.range (k + 1), c * (Lc a n i.1 * (Lc b k i.2 * (a_1 ^ (m + d + i.1 + i.2) * Real.exp (-(1 + t) * a_1))))
  congr 1; ext x
  --> x : ℝ
  --> ⊢ … = ∑ i ∈ …, c * (Lc a n i.1 * (Lc b k i.2 * (x ^ (m + d + i.1 + i.2) * Real.exp (-(1 + t) * x))))
  rw [Lg_eq, Lg_eq, Finset.sum_mul_sum, ← Finset.sum_product']
  --> ⊢ x ^ m * ((∑ x_1 ∈ …, Lc a n x_1.1 * x ^ x_1.1 * (Lc b k x_1.2 * x ^ x_1.2)) * Real.exp (-x) * (c * (x ^ d * Real.exp (-t * x)))) = ∑ i ∈ Finset.range (n + 1) ×ˢ Finset.range (k + 1), …
  simp only [Finset.sum_mul, Finset.mul_sum]
  --> ⊢ ∑ i ∈ …, x ^ m * (Lc a n i.1 * x ^ i.1 * (Lc b k i.2 * x ^ i.2) * Real.exp (-x) * (c * (x ^ d * Real.exp (-t * x)))) = …
  refine Finset.sum_congr rfl fun i _ => ?_
  --> i : ℕ × ℕ;  x✝ : i ∈ Finset.range (n + 1) ×ˢ Finset.range (k + 1)
  --> ⊢ x ^ m * (Lc a n i.1 * x ^ i.1 * (Lc b k i.2 * x ^ i.2) * Real.exp (-x) * (c * (x ^ d * Real.exp (-t * x)))) = c * (Lc a n i.1 * (Lc b k i.2 * (x ^ (m + d + i.1 + i.2) * Real.exp (-(1 + t) * x))))
  rw [show -(1 + t) * x = -x + -t * x by ring, Real.exp_add]; /-> ⊢ … = c * (Lc a n i.1 * (Lc b k i.2 * (x ^ (m + d + i.1 + i.2) * (Real.exp (-x) * Real.exp (-t * x))))) -/ ring

theorem Lg_up0 (a n x) : Lg a n x - (LP a n).derivative.eval x = √(n + a + 1) * Lg (a + 1) n x := by
  have e : poly n a - (poly n a).derivative = poly n (a + 1) := by
    ext i
    --> i : ℕ  ⊢ (poly n a - derivative (poly n a)).coeff i = (poly n (a + 1)).coeff i
    simp only [coeff_derivative, coeff_sub, coeff_poly, ← add_assoc, add_right_comm i 1 a, Nat.choose_succ_succ', Nat.factorial_succ]
    --> ⊢ (-1) ^ i * ↑((n + a).choose (i + a)) / ↑i.factorial - (-1) ^ (i + 1) * ↑((n + a).choose (i + a + 1)) / ↑((i + 1) * i.factorial) * (↑i + 1) = (-1) ^ i * ↑((n + a).choose (i + a) + (n + a).choose (i + a + 1)) / ↑i.factorial
    push_cast; /-> ⊢ … - … / ((↑i + 1) * ↑i.factorial) * (↑i + 1) = (-1) ^ i * (↑((n + a).choose (i + a)) + ↑((n + a).choose (i + a + 1))) / ↑i.factorial -/ field
  simp only [Lg, LP, ← e, map_smul, eval_smul, eval_sub, smul_eq_mul]
  --> ⊢ √(↑n.factorial / ↑(n + a).factorial) * eval x (poly n a) - √(↑n.factorial / ↑(n + a).factorial) * eval x (derivative (poly n a)) = √(↑n + ↑a + 1) * (√(↑n.factorial / ↑(n + (a + 1)).factorial) * (eval x (poly n a) - eval x (derivative (poly n a))))
  rw [← mul_assoc, ← Real.sqrt_mul (by positivity), ← mul_sub]; congr 2
  --> ⊢ ↑n.factorial / ↑(n + a).factorial = (↑n + ↑a + 1) * (↑n.factorial / ↑(n + (a + 1)).factorial)
  rw [← add_assoc, Nat.factorial_succ]; push_cast; /-> ⊢ ↑n.factorial / ↑(n + a).factorial = (↑n + ↑a + 1) * (↑n.factorial / ((↑n + ↑a + 1) * ↑(n + a).factorial)) -/ field_simp
theorem Lg_up1 (a n : ℕ) (x : ℝ) : (x - (a + 1)) * Lg (a + 1) n x - x * (LP (a + 1) n).derivative.eval x = -√(n + 1) * Lg a (n + 1) x := by
  have e : poly n (a + 1) = -(poly (n + 1) a).derivative := by
    ext i
    --> i : ℕ  ⊢ (poly n (a + 1)).coeff i = (-derivative (poly (n + 1) a)).coeff i
    simp only [coeff_derivative, coeff_neg, coeff_poly, ← add_assoc, add_right_comm _ 1 a, Nat.factorial_succ]
    --> ⊢ (-1) ^ i * ↑((n + a + 1).choose (i + a + 1)) / ↑i.factorial = -((-1) ^ (i + 1) * ↑((n + a + 1).choose (i + a + 1)) / ↑((i + 1) * i.factorial) * (↑i + 1))
    push_cast; /-> ⊢ … = -(… / ((↑i + 1) * ↑i.factorial) * (↑i + 1)) -/ field
  have s : √(n + 1) * √((n + 1).factorial / (n + 1 + a).factorial) = (n + 1) * √(n.factorial / (n + (a + 1)).factorial) := by
    rw [Nat.factorial_succ, show n + 1 + a = n + (a + 1) by omega]; push_cast
    --> ⊢ √(↑n + 1) * √((↑n + 1) * ↑n.factorial / ↑(n + (a + 1)).factorial) = …
    rw [mul_div_assoc, Real.sqrt_mul (by positivity), ← mul_assoc, Real.mul_self_sqrt (by positivity)]
  have o := ode (n + 1) a x
  --> o : x * eval x (derivative (derivative (poly (n + 1) a))) + (↑a + 1 - x) * eval x (derivative (poly (n + 1) a)) + ↑(n + 1) * eval x (poly (n + 1) a) = 0
  simp only [Lg, LP, e, map_smul, map_neg, eval_smul, eval_neg, smul_eq_mul]
  --> ⊢ (x - (↑a + 1)) * (√(↑n.factorial / ↑(n + (a + 1)).factorial) * -eval x (derivative (poly (n + 1) a))) - x * (√(↑n.factorial / ↑(n + (a + 1)).factorial) * -eval x (derivative (derivative (poly (n + 1) a)))) = -√(↑n + 1) * (√(↑(n + 1).factorial / ↑(n + 1 + a).factorial) * eval x (poly (n + 1) a))
  push_cast at o
  --> o : … + (↑n + 1) * eval x (poly (n + 1) a) = 0
  linear_combination (poly (n + 1) a).eval x * s + √(n.factorial / (n + (a + 1)).factorial) * o

/-- `V ≤ θ N` in the sector `a`. -/
def RadLe (a : ℕ) (V : ℝ → ℝ) (θ : ℝ) : Prop := ∀ (s : Finset ℕ) (c : ℕ → ℝ),
  ∑ n ∈ s, ∑ m ∈ s, c n * Rad a n a m a V * c m ≤ θ * ∑ n ∈ s, n * c n ^ 2
theorem radial_barta (a : ℕ) {V G G' : ℝ → ℝ} {θ C D : ℝ} (hθ : 0 < θ) (hV : Continuous V) (bV : ∀ x, 0 ≤ x → |V x| ≤ C)
    (hG : Continuous G) (bG : ∀ x, 0 ≤ x → |G x| ≤ D) (G0 : G 0 * 0 ^ a = 0) (dG : ∀ x, 0 < x → HasDerivAt G (G' x) x)
    (iG : IntegrableOn G' (Ioi 0)) (h : ∀ x, 0 < x → x * V x ≤ x * G' x + (a - x) * G x - G x ^ 2 / θ) : RadLe a V θ := by
  intro s c
  --> s : Finset ℕ;  c : ℕ → ℝ  ⊢ ∑ n ∈ s, ∑ m ∈ s, c n * Rad a n a m a V * c m ≤ θ * ∑ n ∈ s, ↑n * c n ^ 2
  have mb {V f : ℝ → ℝ} {C} (hV : Continuous V) (bV : ∀ x, 0 ≤ x → |V x| ≤ C) (hf : IntegrableOn f (Ioi 0)) :
      Integrable (fun x => V x * f x) (volume.restrict (Ioi 0)) :=
    hf.bdd_mul hV.aestronglyMeasurable ((ae_restrict_mem measurableSet_Ioi).mono fun x hx => bV x hx.le)
  let P : ℝ[X] := ∑ n ∈ s, c n • LP a n
  let Q : ℝ[X] := X ^ a * (P * P)
  have ex (b : ℕ) (p : ℕ → ℝ[X]) : X ^ b * ((∑ n ∈ s, c n • p n) * ∑ n ∈ s, c n • p n) = ∑ n ∈ s, ∑ m ∈ s, (c n * c m) • (X ^ b * (p n * p m)) := by
    rw [Finset.sum_mul_sum]; simp only [Finset.mul_sum, smul_mul_smul_comm]; /-> ⊢ ∑ x ∈ s, ∑ i ∈ s, X ^ b * (c x * c i) • (p x * p i) = ∑ n ∈ s, ∑ m ∈ s, (c n * c m) • (X ^ b * (p n * p m)) -/ simp only [mul_smul_comm]
  have e1 : ∑ n ∈ s, ∑ m ∈ s, c n * Rad a n a m a V * c m = ∫ x in Ioi 0, V x * (Q.eval x * Real.exp (-x)) := by
    simp only [Q, P, ex]; rw [← Finset.sum_product', ← Finset.sum_product']
    --> ⊢ ∑ x ∈ s ×ˢ s, c x.1 * Rad a x.1 a x.2 a V * c x.2 = ∫ (x : ℝ) in Ioi 0, V x * (eval x (∑ x ∈ s ×ˢ s, (c x.1 * c x.2) • (X ^ a * (LP a x.1 * LP a x.2))) * Real.exp (-x))
    simp only [eval_finsetSum, Finset.sum_mul, Finset.mul_sum]
    --> ⊢ … = ∫ (x : ℝ) in Ioi 0, ∑ i ∈ s ×ˢ s, V x * (eval x ((c i.1 * c i.2) • (X ^ a * (LP a i.1 * LP a i.2))) * Real.exp (-x))
    rw [integral_finsetSum _ fun _ _ => mb hV bV (falls_p _).integrable]
    --> ⊢ … = ∑ i ∈ s ×ˢ s, ∫ (a_1 : ℝ) in Ioi 0, V a_1 * (eval a_1 … * Real.exp (-a_1))
    refine Finset.sum_congr rfl fun i _ => ?_
    --> i : ℕ × ℕ;  x✝ : i ∈ s ×ˢ s  ⊢ c i.1 * Rad a i.1 a i.2 a V * c i.2 = …
    rw [Rad, ← integral_const_mul, ← integral_mul_const]; congr 1; ext x; simp [Lg]; /-> x : ℝ  ⊢ c i.1 * (x ^ a * (eval x (LP a i.1) * eval x (LP a i.2) * Real.exp (-x) * V x)) * c i.2 = V x * (c i.1 * c i.2 * (x ^ a * (eval x (LP a i.1) * eval x (LP a i.2))) * Real.exp (-x)) -/ ring
  have e2 : ∑ n ∈ s, n * c n ^ 2 = JJ (X ^ (a + 1) * (P.derivative * P.derivative)) := by
    simp only [P, map_sum, map_smul, ex, LP_dir]
    --> ⊢ ∑ n ∈ s, ↑n * c n ^ 2 = ∑ x ∈ s, ∑ x_1 ∈ s, (c x * c x_1) • (↑x * if x = x_1 then 1 else 0)
    refine Finset.sum_congr rfl fun i hi => ?_
    --> i : ℕ;  hi : i ∈ s  ⊢ ↑i * c i ^ 2 = ∑ x ∈ s, (c i * c x) • (↑i * if i = x then 1 else 0)
    simp [hi]; /-> ⊢ ↑i * c i ^ 2 = c i * c i * ↑i -/ ring
  obtain ⟨B, hB⟩ := falls_bd (falls_p Q)
  --> B : ℝ;  hB : ∀ (x : ℝ), 0 ≤ x → |eval x Q * Real.exp (-x)| ≤ B
  have i1 := (mb (falls_p Q).1 hB iG).fun_add (mb hG bG (falls_p (Q.derivative - Q)).integrable)
  --> i1 : Integrable (fun i => eval i Q * Real.exp (-i) * G' i + G i * (eval i (derivative Q - Q) * Real.exp (-i))) (volume.restrict (Ioi 0))
  have z := integral_Ioi_of_hasDerivAt_of_tendsto (f := fun x => G x * (Q.eval x * Real.exp (-x))) (m := 0)
    (by fun_prop) (fun x hx => ((dG x hx).fun_mul ((Q.hasDerivAt x).fun_mul (hasDerivAt_neg x).exp)).congr_deriv (by rw [eval_sub]; ring)) i1
    (Filter.isBoundedUnder_le_mul_tendsto_zero ⟨D, Filter.eventually_map.2 ((Filter.eventually_ge_atTop 0).mono bG)⟩ (by simpa using (falls_p Q).2 0))
  --> z : ∫ (x : ℝ) in Ioi 0, eval x Q * Real.exp (-x) * G' x + G x * (eval x (derivative Q - Q) * Real.exp (-x)) = 0 - G 0 * (eval 0 Q * Real.exp (-0))
  have z0 : G 0 * (Q.eval 0 * Real.exp (-0)) = 0 := by
    simp only [Q, eval_mul, eval_pow, eval_X, ← mul_assoc, G0, zero_mul]
  have i2 := (falls_p (X ^ (a + 1) * (P.derivative * P.derivative))).integrable.const_mul θ
  --> i2 : Integrable (fun x => θ * (eval x (X ^ (a + 1) * (derivative P * derivative P)) * Real.exp (-x))) (volume.restrict (Ioi 0))
  have := setIntegral_mono_on (mb hV bV (falls_p Q).integrable) (i1.fun_add i2) measurableSet_Ioi fun x (hx : 0 < x) => by
    --> x : ℝ;  hx : 0 < x
    --> ⊢ V x * (eval x Q * Real.exp (-x)) ≤ eval x Q * Real.exp (-x) * G' x + G x * (eval x (derivative Q - Q) * Real.exp (-x)) + θ * (eval x (X ^ (a + 1) * (derivative P * derivative P)) * Real.exp (-x))
    have pw : (a : ℝ) * x ^ (a - 1) = a * x ^ a / x := by cases a <;> simp [pow_succ]; field_simp
    simp only [Q, derivative_mul, derivative_X_pow, eval_mul, eval_add, eval_sub, eval_pow, eval_X, eval_C, pw]
    --> ⊢ V x * (x ^ a * (eval x P * eval x P) * Real.exp (-x)) ≤ x ^ a * (eval x P * eval x P) * Real.exp (-x) * G' x + G x * ((↑a * x ^ a / x * (eval x P * eval x P) + x ^ a * (eval x (derivative P) * eval x P + eval x P * eval x (derivative P)) - x ^ a * (eval x P * eval x P)) * Real.exp (-x)) + θ * (x ^ (a + 1) * (eval x (derivative P) * eval x (derivative P)) * Real.exp (-x))
    generalize P.eval x = p, P.derivative.eval x = q
    --> p q : ℝ
    --> ⊢ V x * (x ^ a * (p * p) * Real.exp (-x)) ≤ x ^ a * (p * p) * Real.exp (-x) * G' x + G x * ((↑a * x ^ a / x * (p * p) + x ^ a * (q * p + p * q) - x ^ a * (p * p)) * Real.exp (-x)) + θ * (x ^ (a + 1) * (q * q) * Real.exp (-x))
    have k := sub_nonneg.2 (h x hx)
    --> k : 0 ≤ x * G' x + (↑a - x) * G x - G x ^ 2 / θ - x * V x
    have : 0 ≤ x ^ a * Real.exp (-x) / x * (p ^ 2 * (x * G' x + (a - x) * G x - G x ^ 2 / θ - x * V x) + (G x * p + θ * x * q) ^ 2 / θ) := by positivity
    rw [← sub_nonneg]; refine this.trans_eq ?_; field_simp; /-> ⊢ x ^ a * (p ^ 2 * ((x * G' x + (↑a - x) * G x) * θ - G x ^ 2 - x * θ * V x) + (p * G x + x * θ * q) ^ 2) = θ * (x ^ a * p * (x * p * G' x + G x * (p * ↑a + x * q * (1 + 1) - x * p)) + x * θ * q ^ 2 * x ^ (a + 1) - x ^ a * x * p ^ 2 * V x) -/ ring
  --> this : ∫ (x : ℝ) in Ioi 0, V x * (eval x Q * Real.exp (-x)) ≤ ∫ (x : ℝ) in Ioi 0, eval x Q * Real.exp (-x) * G' x + G x * (eval x (derivative Q - Q) * Real.exp (-x)) + θ * (eval x (X ^ (a + 1) * (derivative P * derivative P)) * Real.exp (-x))
  rw [integral_add i1 i2, z, z0, sub_self, zero_add, integral_const_mul, ← e1] at this
  --> this : ∑ n ∈ s, ∑ m ∈ s, c n * Rad a n a m a V * c m ≤ θ * ∫ (a_1 : ℝ) in Ioi 0, eval a_1 … * Real.exp (-a_1)
  rw [e2]; /-> ⊢ ∑ n ∈ s, ∑ m ∈ s, c n * Rad a n a m a V * c m ≤ θ * JJ (X ^ (a + 1) * (derivative P * derivative P)) -/ exact this

theorem radLe_hardy {a : ℕ} {V : ℝ → ℝ} {κ C : ℝ} (ha : a ≠ 0) (hκ : 0 < κ) (hV : Continuous V) (bV : ∀ x, 0 ≤ x → |V x| ≤ C)
    (h : ∀ x, 0 < x → x * (V x + κ) ≤ (a - 1) * κ) : RadLe a V κ :=
  radial_barta a (G := fun _ => κ) (G' := fun _ => 0) hκ hV bV continuous_const (fun _ _ => le_rfl) (by simp [ha])
    (fun x _ => hasDerivAt_const _ _) (by simp) fun x hx => by
      --> ⊢ x * V x ≤ x * 0 + (↑a - x) * κ - κ ^ 2 / κ
      rw [sq, mul_div_cancel_right₀ _ hκ.ne']; /-> ⊢ x * V x ≤ x * 0 + (↑a - x) * κ - κ -/ linarith [h x hx]
theorem radLe_coul {a : ℕ} {V : ℝ → ℝ} {κ θ C : ℝ} (hθ : 0 < θ) (hκ : 0 ≤ κ) (hV : Continuous V) (bV : ∀ x, 0 ≤ x → |V x| ≤ C)
    (h : ∀ x, 0 < x → V x ≤ κ * (a + 1 / 2) / √x - (κ * (a + 3 / 2) + κ ^ 2 / θ)) : RadLe a V θ := by
  have b (x : ℝ) (hx : 0 ≤ x) : √x * Real.exp (-x) ≤ 1 / 2 := by
    rw [Real.exp_neg, mul_inv_le_iff₀ (by positivity)]
    --> ⊢ √x ≤ 1 / 2 * Real.exp x
    nlinarith [Real.add_one_le_exp x, Real.sq_sqrt hx, sq_nonneg (√x - 1)]
  have I (s : ℝ) (hs : 0 < s) := Real.GammaIntegral_convergent hs
  --> I : ∀ (s : ℝ), 0 < s → IntegrableOn (fun x => Real.exp (-x) * x ^ (s - 1)) (Ioi 0) volume
  refine radial_barta a (G := fun x => κ * (√x * Real.exp (-x))) (G' := fun x => κ * ((1 / (2 * √x) - √x) * Real.exp (-x))) (D := κ * (1 / 2)) hθ hV bV
    (by fun_prop) (fun x hx => by rw [abs_of_nonneg (by positivity)]; exact mul_le_mul_of_nonneg_left (b x hx) hκ) (by simp)
    (fun x hx => (((Real.hasDerivAt_sqrt hx.ne').fun_mul (hasDerivAt_neg x).exp).const_mul κ).congr_deriv (by ring)) ?_ fun x hx => ?_
  --> ⊢ IntegrableOn (fun x => κ * ((1 / (2 * √x) - √x) * Real.exp (-x))) (Ioi 0) volume
  · refine IntegrableOn.congr_fun ((((I (1 / 2) (by norm_num)).div_const 2).sub (I (3 / 2) (by norm_num))).const_mul κ) (fun x (hx : 0 < x) => ?_) measurableSet_Ioi
    --> x : ℝ;  hx : 0 < x
    --> ⊢ κ * ((fun x => Real.exp (-x) * x ^ (1 / 2 - 1) / 2) - fun x => Real.exp (-x) * x ^ (3 / 2 - 1)) x = …
    norm_num only [Pi.sub_apply, Real.rpow_neg hx.le, Real.sqrt_eq_rpow]; /-> ⊢ κ * (Real.exp (-x) * (x ^ (1 / 2))⁻¹ / 2 - Real.exp (-x) * x ^ (1 / 2)) = κ * ((1 / (2 * x ^ (1 / 2)) - x ^ (1 / 2)) * Real.exp (-x)) -/ ring
  --> x : ℝ;  hx : 0 < x
  --> ⊢ x * V x ≤ x * (κ * ((1 / (2 * √x) - √x) * Real.exp (-x))) + (↑a - x) * (κ * (√x * Real.exp (-x))) - (κ * (√x * Real.exp (-x))) ^ 2 / θ
  · have h1 := b x hx.le
    --> h1 : √x * Real.exp (-x) ≤ 1 / 2
    have h2 := h x hx
    --> h2 : V x ≤ κ * (↑a + 1 / 2) / √x - (κ * (↑a + 3 / 2) + κ ^ 2 / θ)
    have h3 : 1 - Real.exp (-x) ≤ √x := by
      rcases le_total 1 √x with k | k
      --> k : 1 ≤ √x
      · linarith [Real.exp_pos (-x)]
      --> k : √x ≤ 1
      · nlinarith [Real.add_one_le_exp (-x), Real.sq_sqrt hx.le, Real.sqrt_nonneg x]
    have h4 : (κ * (√x * Real.exp (-x))) ^ 2 / θ ≤ x * (κ ^ 2 / θ) := by
      calc _ ≤ (κ * (√x * 1)) ^ 2 / θ := by gcongr; /-> ⊢ Real.exp (-x) ≤ 1 -/ simp [hx.le]
        _ = _ := by rw [mul_one, mul_pow, Real.sq_sqrt hx.le]; /-> ⊢ κ ^ 2 * x / θ = x * (κ ^ 2 / θ) -/ ring
    have h5 : κ * (a + 1 / 2) / √x - κ * (a + 3 / 2) ≤ κ * (a + 1 / 2) * (Real.exp (-x) / √x) - 2 * κ * (√x * Real.exp (-x)) := by
      grw [h1, ← show 1 - √x ≤ Real.exp (-x) by linarith]
      --> ⊢ κ * (↑a + 1 / 2) / √x - κ * (↑a + 3 / 2) ≤ κ * (↑a + 1 / 2) * ((1 - √x) / √x) - 2 * κ * (1 / 2)
      apply le_of_eq; field_simp; /-> ⊢ κ * (↑a * 2 + 1 - √x * (↑a * 2 + 3)) = κ * ((↑a * 2 + 1) * (1 - √x) - 2 * √x) -/ ring
    have h6 : x * (κ * ((1 / (2 * √x) - √x) * Real.exp (-x))) + (a - x) * (κ * (√x * Real.exp (-x))) =
        x * (κ * (a + 1 / 2) * (Real.exp (-x) / √x) - 2 * κ * (√x * Real.exp (-x))) := by
      linear_combination -(a * κ * Real.exp (-x)) * Real.div_sqrt (x := x)
    rw [h6]; grw [← h5, h4, h2]; apply le_of_eq; /-> ⊢ x * (κ * (↑a + 1 / 2) / √x - (κ * (↑a + 3 / 2) + κ ^ 2 / θ)) = x * (κ * (↑a + 1 / 2) / √x - κ * (↑a + 3 / 2)) - x * (κ ^ 2 / θ) -/ ring
end Be
end
end

-- Module Geo
section
set_option maxHeartbeats 300000
set_option autoImplicit false
noncomputable section
namespace Be
open ComplexConjugate Set Complex
def bb : ℝ := √750
theorem bb_sq : bb ^ 2 = 750 := Real.sq_sqrt (by norm_num)
theorem bb_pos : 0 < bb := by unfold bb; positivity
def ww (x : Space) : ℂ := bb * (x 0 - I * x 1)
def xx (x : Space) : ℝ := normSq (ww x)
theorem xx_eq (x) : xx x = 750 * (x 0 ^ 2 + x 1 ^ 2) := by
  rw [← bb_sq]; simp [xx, ww, normSq_apply]; /-> ⊢ bb * x.ofLp 0 * (bb * x.ofLp 0) + bb * x.ofLp 1 * (bb * x.ofLp 1) = bb ^ 2 * (x.ofLp 0 ^ 2 + x.ofLp 1 ^ 2) -/ ring
theorem xx_nn (x) : 0 ≤ xx x := normSq_nonneg _
theorem ww_sub (x y) : ww (x - y) = ww x - ww y := by simp [ww]; /-> ⊢ ↑bb * (↑(x.ofLp 0) - ↑(y.ofLp 0) - I * (↑(x.ofLp 1) - ↑(y.ofLp 1))) = ↑bb * (↑(x.ofLp 0) - I * ↑(x.ofLp 1)) - ↑bb * (↑(y.ofLp 0) - I * ↑(y.ofLp 1)) -/ ring
theorem norm_xx (x : Space) : ‖x‖ ^ 2 = xx x / 750 + x 2 ^ 2 := by
  simp [EuclideanSpace.norm_sq_eq, Fin.sum_univ_three, xx_eq]
@[fun_prop] theorem ofReal_smooth {n} : ContDiff ℝ n ofReal := ofRealCLM.contDiff
@[fun_prop] theorem conj_smooth {n} : ContDiff ℝ n fun z : ℂ => conj z := conjCLE.contDiff
@[fun_prop] theorem re_smooth {n} : ContDiff ℝ n re := reCLM.contDiff
@[fun_prop] theorem im_smooth {n} : ContDiff ℝ n im := imCLM.contDiff
@[fun_prop] theorem normSq_smooth {n} : ContDiff ℝ n fun z : ℂ => normSq z := by simp only [normSq_apply]; /-> ⊢ ContDiff ℝ n fun z => z.re * z.re + z.im * z.im -/ fun_prop
@[fun_prop] theorem ww_smooth {n} : ContDiff ℝ n ww := by unfold ww; /-> ⊢ ContDiff ℝ n fun x => ↑bb * (↑(x.ofLp 0) - I * ↑(x.ofLp 1)) -/ fun_prop
@[fun_prop] theorem ww_cont : Continuous ww := by unfold ww; /-> ⊢ Continuous fun x => ↑bb * (↑(x.ofLp 0) - I * ↑(x.ofLp 1)) -/ fun_prop
@[fun_prop] theorem xx_cont : Continuous xx := by unfold xx; /-> ⊢ Continuous fun x => normSq (ww x) -/ fun_prop
def slab (S : Set ℝ) : Set Space := {x | x 2 ∈ S}
theorem slab_meas {S} (h : MeasurableSet S) : MeasurableSet (slab S) := h.preimage (by fun_prop)
def vc : Measure ℂ := (750⁻¹ : NNReal) • volume
instance : SigmaFinite vc := by unfold vc; /-> ⊢ SigmaFinite (750⁻¹ • volume) -/ infer_instance
theorem exists_cyl (S : Set ℝ) : ∃ T : Space ≃ᵐ ℂ × ℝ, (∀ x, T x = (ww x, x 2)) ∧
    MeasurePreserving T (volume.restrict (slab S)) (vc.prod (volume.restrict S)) := by
  have a := EuclideanSpace.volume_preserving_symm_measurableEquiv_toLp (Fin 3)
  --> a : MeasurePreserving (⇑(MeasurableEquiv.toLp 2 (Fin 3 → ℝ)).symm) volume volume
  have b := volume_preserving_piFinSuccAbove (fun _ : Fin 3 => ℝ) 2
  --> b : MeasurePreserving (⇑(MeasurableEquiv.piFinSuccAbove (fun x => ℝ) 2)) volume volume
  have c : MeasurePreserving (MeasurableEquiv.prodComm : ℝ × (Fin 2 → ℝ) ≃ᵐ _) := Measure.measurePreserving_swap
  --> c : MeasurePreserving (⇑MeasurableEquiv.prodComm) volume volume
  have d : MeasurePreserving conjLIE.toMeasurableEquiv := conjLIE.measurePreserving
  have e : MeasurePreserving (MeasurableEquiv.smul₀ bb bb_pos.ne' : ℂ ≃ᵐ ℂ) volume vc := ⟨MeasurableEquiv.measurable _, by
    --> ⊢ Measure.map (⇑(MeasurableEquiv.smul₀ bb ⋯)) volume = vc
    refine (Measure.map_addHaar_smul volume bb_pos.ne').trans ?_
    --> ⊢ ENNReal.ofReal |(bb ^ Module.finrank ℝ ℂ)⁻¹| • volume = vc
    rw [vc, ENNReal.smul_def]; congr 1
    --> ⊢ ENNReal.ofReal |(bb ^ Module.finrank ℝ ℂ)⁻¹| = ↑750⁻¹
    simp [bb_sq, ENNReal.ofReal_inv_of_pos]⟩
  have f := (volume_preserving_equiv_pi.symm.trans d).trans e
  --> f : MeasurePreserving (⇑((measurableEquivPi.symm.trans conjLIE.toMeasurableEquiv).trans (MeasurableEquiv.smul₀ bb ⋯))) volume vc
  let T := (((MeasurableEquiv.toLp 2 (Fin 3 → ℝ)).symm.trans (MeasurableEquiv.piFinSuccAbove (fun _ : Fin 3 => ℝ) 2)).trans MeasurableEquiv.prodComm).trans
    (((measurableEquivPi.symm.trans conjLIE.toMeasurableEquiv).trans (MeasurableEquiv.smul₀ bb bb_pos.ne')).prodCongr (.refl ℝ))
  have g : MeasurePreserving T volume (vc.prod volume) := (f.prod (.id volume)).comp ((a.trans b).trans c)
  have h (x) : T x = (ww x, x 2) := by
    refine Prod.ext ?_ rfl
    --> ⊢ (T x).1 = (ww x, x.ofLp 2).1
    change bb • conj ((x 0 : ℂ) + x 1 * I) = ww x
    simp [ww]; /-> ⊢ ↑bb * ↑(x.ofLp 0) + -(↑bb * (↑(x.ofLp 1) * I)) = ↑bb * (↑(x.ofLp 0) - I * ↑(x.ofLp 1)) -/ ring
  refine ⟨T, h, ?_⟩
  --> ⊢ MeasurePreserving (⇑T) (volume.restrict (slab S)) (vc.prod (volume.restrict S))
  have := g.restrict_preimage_emb T.measurableEmbedding (univ ×ˢ S)
  --> this : MeasurePreserving (⇑T) (volume.restrict (⇑T ⁻¹' univ ×ˢ S)) ((vc.prod volume).restrict (univ ×ˢ S))
  rwa [← Measure.prod_restrict, Measure.restrict_univ, show T ⁻¹' (univ ×ˢ S) = slab S by ext x; simp [h, slab]] at this
theorem int_cyl (S) (F : ℂ → ℂ) (G : ℝ → ℂ) : ∫ x in slab S, F (ww x) * G (x 2) = 750⁻¹ * (∫ w, F w) * ∫ z in S, G z := by
  obtain ⟨T, h, p⟩ := exists_cyl S
  --> T : Space ≃ᵐ ℂ × ℝ;  h : ∀ (x : Space), T x = (ww x, x.ofLp 2)
  --> p : MeasurePreserving (⇑T) (volume.restrict (slab S)) (vc.prod (volume.restrict S))
  have := p.integral_comp' fun p => F p.1 * G p.2
  --> this : ∫ (x : Space) in slab S, F (T x).1 * G (T x).2 = ∫ (y : ℂ × ℝ), F y.1 * G y.2 ∂vc.prod (volume.restrict S)
  rw [integral_prod_mul] at this
  --> this : ∫ (x : Space) in slab S, F (T x).1 * G (T x).2 = (∫ (x : ℂ), F x ∂vc) * ∫ (y : ℝ) in S, G y
  simpa [h, vc, NNReal.smul_def] using this
theorem intb_cyl {S} {F : ℂ → ℂ} {G : ℝ → ℂ} (hF : Integrable F) (hG : IntegrableOn G S) :
    Integrable (fun x => F (ww x) * G (x 2)) (volume.restrict (slab S)) := by
  obtain ⟨T, h, p⟩ := exists_cyl S
  --> T : Space ≃ᵐ ℂ × ℝ;  h : ∀ (x : Space), T x = (ww x, x.ofLp 2)
  --> p : MeasurePreserving (⇑T) (volume.restrict (slab S)) (vc.prod (volume.restrict S))
  simpa [Function.comp_def, h] using p.integrable_comp_of_integrable ((show Integrable F vc from hF.smul_measure_nnreal).mul_prod hG)
theorem int_polar (a b : ℕ) (F : ℝ → ℝ) : ∫ w : ℂ, w ^ a * conj w ^ b * F (normSq w) =
    ((if a = b then Real.pi * ∫ x in Ioi 0, x ^ a * F x else 0 : ℝ) : ℂ) := by
  split_ifs with h
  --> h : a = b
  --> ⊢ ∫ (w : ℂ), w ^ a * (starRingEnd ℂ) w ^ b * ↑(F (normSq w)) = ↑(Real.pi * ∫ (x : ℝ) in Ioi 0, x ^ a * F x)
  · subst h
    --> ⊢ ∫ (w : ℂ), w ^ a * (starRingEnd ℂ) w ^ a * ↑(F (normSq w)) = ↑(Real.pi * ∫ (x : ℝ) in Ioi 0, x ^ a * F x)
    simp only [← mul_pow, mul_conj]; norm_cast
    --> ⊢ ∫ (x : ℂ), normSq x ^ a * F (normSq x) = Real.pi * ∫ (x : ℝ) in Ioi 0, x ^ a * F x
    simp only [normSq_eq_norm_sq]
    --> ⊢ ∫ (x : ℂ), (‖x‖ ^ 2) ^ a * F (‖x‖ ^ 2) = Real.pi * ∫ (x : ℝ) in Ioi 0, x ^ a * F x
    rw [integral_fun_norm_addHaar volume fun r => (r ^ 2) ^ a * F (r ^ 2), ← integral_comp_rpow_Ioi_of_pos (g := fun x => x ^ a * F x) two_pos]
    --> ⊢ Module.finrank ℝ ℂ • volume.real (Metric.ball 0 1) • ∫ (y : ℝ) in Ioi 0, y ^ (Module.finrank ℝ ℂ - 1) • ((y ^ 2) ^ a * F (y ^ 2)) = Real.pi * ∫ (x : ℝ) in Ioi 0, (2 * x ^ (2 - 1)) • ((x ^ 2) ^ a * F (x ^ 2))
    simp [Measure.real, mul_assoc, integral_const_mul, show (2 : ℝ) - 1 = 1 by norm_num]; /-> ⊢ 2 * (Real.pi * ∫ (y : ℝ) in Ioi 0, y * ((y ^ 2) ^ a * F (y ^ 2))) = Real.pi * (2 * ∫ (a_1 : ℝ) in Ioi 0, a_1 * ((a_1 ^ 2) ^ a * F (a_1 ^ 2))) -/ ring
  --> h : ¬a = b  ⊢ ∫ (w : ℂ), w ^ a * (starRingEnd ℂ) w ^ b * ↑(F (normSq w)) = ↑0
  · have ne : (a - b : ℂ) ≠ 0 := sub_ne_zero.2 (mod_cast h)
    let c := Circle.exp (Real.pi / (a - b))
    have hc : (c : ℂ) ^ a * conj (c : ℂ) ^ b = -1 := by
      rw [← exp_pi_mul_I, Circle.coe_exp, ← exp_conj, ← exp_nat_mul, ← exp_nat_mul, ← exp_add]; congr 1
      --> ⊢ ↑a * (↑(Real.pi / (↑a - ↑b)) * I) + ↑b * (starRingEnd ℂ) (↑(Real.pi / (↑a - ↑b)) * I) = ↑Real.pi * I
      simp; field_simp; /-> ⊢ ↑a + -↑b = ↑a - ↑b -/ ring
    have := (rotation c).measurePreserving.integral_comp (rotation c).toHomeomorph.measurableEmbedding fun w : ℂ => w ^ a * conj w ^ b * F (normSq w)
    --> this : ∫ (x : ℂ), (rotation c) x ^ a * (starRingEnd ℂ) ((rotation c) x) ^ b * ↑(F (normSq ((rotation c) x))) ∂volume = ∫ (y : ℂ), y ^ a * (starRingEnd ℂ) y ^ b * ↑(F (normSq y)) ∂volume
    simp only [rotation_apply, map_mul, Circle.normSq_coe, one_mul, mul_pow] at this
    --> this : ∫ (x : ℂ), ↑c ^ a * x ^ a * ((starRingEnd ℂ) ↑c ^ b * (starRingEnd ℂ) x ^ b) * ↑(F (normSq x)) ∂volume = …
    have e (u v : ℂ) : (c : ℂ) ^ a * u * (conj (c : ℂ) ^ b * v) = -(u * v) := by linear_combination u * v * hc
    simp only [e, neg_mul, integral_neg] at this
    --> this : -∫ (a_1 : ℂ), a_1 ^ a * (starRingEnd ℂ) a_1 ^ b * ↑(F (normSq a_1)) ∂volume = …
    push_cast; /-> ⊢ ∫ (w : ℂ), w ^ a * (starRingEnd ℂ) w ^ b * ↑(F (normSq w)) = 0 -/ linear_combination -this / 2

def gf (a b : ℕ) (P : ℝ → ℝ) (w : ℂ) : ℂ := w ^ a * conj w ^ b * (P (normSq w) * Real.exp (-normSq w / 2) : ℝ)
theorem gf_smooth (a b) {P} (h : ContDiff ℝ (⊤ : ℕ∞) P) : ContDiff ℝ (⊤ : ℕ∞) (gf a b P) := by
  unfold gf
  --> ⊢ ContDiff ℝ ↑⊤ fun w => w ^ a * (starRingEnd ℂ) w ^ b * ↑(P (normSq w) * Real.exp (-normSq w / 2))
  exact ((contDiff_id.pow a).mul (conj_smooth.pow b)).mul (ofReal_smooth.comp ((h.comp normSq_smooth).mul (normSq_smooth.neg.div_const 2).exp))
theorem gf_fderiv (a b : ℕ) {P P' : ℝ → ℝ} {G G' : ℝ → ℂ} (hs : ContDiff ℝ (⊤ : ℕ∞) P) (hP : ∀ x, HasDerivAt P (P' x) x)
    (hG : ∀ x, HasDerivAt G (G' x) x) (x v : Space) :
    fderiv ℝ (fun x => gf a b P (ww x) * G (x 2)) x v =
      (ww v * (a * gf (a - 1) b P (ww x) + gf a (b + 1) P' (ww x) - gf a (b + 1) P (ww x) / 2) +
        conj (ww v) * (b * gf a (b - 1) P (ww x) + gf (a + 1) b P' (ww x) - gf (a + 1) b P (ww x) / 2)) * G (x 2) +
      v 2 * (gf a b P (ww x) * G' (x 2)) := by
  have d : DifferentiableAt ℝ (fun x => gf a b P (ww x) * G (x 2)) x :=
    (((gf_smooth a b hs).comp ww_smooth).differentiable (by simp) x).mul ((hG _).differentiableAt.comp x (f := fun x : Space => x 2) (by fun_prop))
  refine (d.hasFDerivAt.hasLineDerivAt v).unique ?_
  --> ⊢ HasLineDerivAt ℝ … (… + …) x v
  have w : HasDerivAt (fun t : ℝ => ww (x + t • v)) (ww v) 0 := by
    have : (fun t : ℝ => ww (x + t • v)) = fun t : ℝ => ww x + t * ww v := by ext t; simp [ww]; /-> t : ℝ  ⊢ ↑bb * (↑(x.ofLp 0) + ↑t * ↑(v.ofLp 0) - I * (↑(x.ofLp 1) + ↑t * ↑(v.ofLp 1))) = ↑bb * (↑(x.ofLp 0) - I * ↑(x.ofLp 1)) + ↑t * (↑bb * (↑(v.ofLp 0) - I * ↑(v.ofLp 1))) -/ ring
    rw [this]; /-> ⊢ HasDerivAt (fun t => ww x + ↑t * ww v) (ww v) 0 -/ simpa using (hasDerivAt_id (0 : ℝ)).ofReal_comp.mul_const (ww v)
  have wc : HasDerivAt (fun t : ℝ => conj (ww (x + t • v))) (conj (ww v)) 0 := w.star
  have n : HasDerivAt (fun t : ℝ => normSq (ww (x + t • v))) (2 * (ww v * conj (ww x)).re) 0 := by
    simp only [normSq_eq_norm_sq]; /-> ⊢ HasDerivAt (fun t => ‖ww (x + t • v)‖ ^ 2) (2 * (ww v * (starRingEnd ℂ) (ww x)).re) 0 -/ simpa using w.norm_sq
  have z : HasDerivAt (fun t : ℝ => (x + t • v) 2) (v 2) 0 := by simpa using (hasDerivAt_id (0 : ℝ)).mul_const (v 2)
  refine ((((w.fun_pow a).fun_mul (wc.fun_pow b)).fun_mul (((hP _).comp 0 n).fun_mul (n.fun_neg.div_const 2).exp).ofReal_comp).fun_mul ((hG _).scomp 0 z)).congr_deriv ?_
  simp only [gf, Function.comp, zero_smul, add_zero, real_smul, ofReal_mul, ofReal_add, ofReal_div, ofReal_neg, re_eq_add_conj, map_mul, conj_conj, ofReal_ofNat]
  ring
def AA (r : Space) : Space := !₂[-1500 * r 1 / 2, 1500 * r 0 / 2, 0]
def DD (k : Fin 3) (u : Space → ℂ) (x : Space) : ℂ := fderiv ℝ u x (QM.unit k) + I * (AA x k : ℝ) * u x
end Be
end
end

-- Module Hil
section
set_option maxHeartbeats 300000
set_option autoImplicit false
noncomputable section
namespace Be
open ComplexConjugate
variable {Y : Type} [MeasurableSpace Y] {μ : Measure Y} {f g : Y → ℂ}

structure CB (f : Y → ℂ) : Prop where
  meas : Measurable f
  bd : ∃ C, ∀ x, ‖f x‖ ≤ C

theorem CB.const (c : ℂ) : CB fun _ : Y => c := ⟨measurable_const, ‖c‖, fun _ => le_rfl⟩
theorem CB.add : CB f → CB g → CB fun x => f x + g x
  | ⟨hf, C, hC⟩, ⟨hg, D, hD⟩ => ⟨hf.add hg, C + D, fun x => norm_add_le_of_le (hC x) (hD x)⟩
theorem CB.mul : CB f → CB g → CB fun x => f x * g x
  | ⟨hf, C, hC⟩, ⟨hg, D, hD⟩ => ⟨hf.mul hg, C * D, fun x => norm_mul_le_of_le (hC x) (hD x)⟩
theorem CB.cj : CB f → CB fun x => conj (f x)
  | ⟨hf, C, hC⟩ => ⟨Complex.continuous_conj.measurable.comp hf, C, by simpa using hC⟩
theorem CB.sum {ι : Type*} {s : Finset ι} {f : ι → Y → ℂ} (h : ∀ i ∈ s, CB (f i)) :
    CB fun x => ∑ i ∈ s, f i x := by
  rw [← Finset.sum_fn]
  --> ⊢ CB (∑ c ∈ s, f c)
  exact Finset.sum_induction _ CB (fun _ _ => CB.add) (CB.const 0) h
theorem CB.prod {ι : Type*} {s : Finset ι} {f : ι → Y → ℂ} (h : ∀ i ∈ s, CB (f i)) :
    CB fun x => ∏ i ∈ s, f i x := by
  rw [← Finset.prod_fn]
  --> ⊢ CB (∏ c ∈ s, f c)
  exact Finset.prod_induction _ CB (fun _ _ => CB.mul) (CB.const 1) h
theorem CB.comp {X : Type} [MeasurableSpace X] (hf : CB f) {e : X → Y} (he : Measurable e) :
    CB fun y => f (e y) := ⟨hf.1.comp he, hf.2.imp fun _ h _ => h _⟩
theorem CB.int (hf : CB f) (hg : Integrable g μ) : Integrable (fun x => f x * g x) μ :=
  hg.bdd_mul hf.1.aestronglyMeasurable (.of_forall hf.2.choose_spec)
theorem CB.memLp (hf : CB f) (hg : Integrable f μ) : MemLp f 2 μ := by
  refine (memLp_two_iff_integrable_sq_norm hg.1).2 ?_
  --> ⊢ Integrable (fun x => ‖f x‖ ^ 2) μ
  simpa [sq] using (hf.int hg).norm

open Classical in
def vec (μ : Measure Y) (f : Y → ℂ) : Lp ℂ 2 μ := if h : MemLp f 2 μ then h.toLp f else 0
theorem vec_ae (h : MemLp f 2 μ) : vec μ f =ᵐ[μ] f := by
  rw [vec, dif_pos h]; /-> ⊢ ↑↑(MemLp.toLp f h) =ᵐ[μ] f -/ exact h.coeFn_toLp

theorem exists_mulL (μ : Measure Y) (f : Y → ℂ) :
    ∃ T : Lp ℂ 2 μ →L[ℂ] Lp ℂ 2 μ, CB f → ∀ u, T u =ᵐ[μ] fun x => f x * u x := by
  by_cases hf : CB f; swap
  --> hf : ¬CB f
  · exact ⟨0, fun h => absurd h hf⟩
  --> hf : CB f
  have m : MemLp f ⊤ μ := memLp_top_of_bound hf.1.aestronglyMeasurable _ (.of_forall hf.2.choose_spec)
  refine ⟨(ContinuousLinearMap.mul ℂ ℂ).holderL μ ⊤ 2 2 (m.toLp f), fun _ u => ?_⟩
  --> u : ↥(Lp ℂ 2 μ)
  --> ⊢ ↑↑(((ContinuousLinearMap.holderL μ ⊤ 2 2 (ContinuousLinearMap.mul ℂ ℂ)) (MemLp.toLp f m)) u) =ᵐ[μ] fun x => f x * ↑↑u x
  filter_upwards [(ContinuousLinearMap.mul ℂ ℂ).coeFn_holder (r := 2) (m.toLp f) u, m.coeFn_toLp] with x h1 h2
  --> x : Y
  --> h1 : ↑↑(ContinuousLinearMap.holder 2 (ContinuousLinearMap.mul ℂ ℂ) (MemLp.toLp f m) u) x = ((ContinuousLinearMap.mul ℂ ℂ) (↑↑(MemLp.toLp f m) x)) (↑↑u x)
  --> h2 : ↑↑(MemLp.toLp f m) x = f x
  --> ⊢ ↑↑(((ContinuousLinearMap.holderL μ ⊤ 2 2 (ContinuousLinearMap.mul ℂ ℂ)) (MemLp.toLp f m)) u) x = f x * ↑↑u x
  simp [h1, h2]
def mulL (μ : Measure Y) (f : Y → ℂ) := (exists_mulL μ f).choose
theorem mulL_ae (hf : CB f) {u : Lp ℂ 2 μ} (hu : u =ᵐ[μ] g) : mulL μ f u =ᵐ[μ] fun x => f x * g x := by
  filter_upwards [(exists_mulL μ f).choose_spec hf u, hu] with x h1 h2
  --> x : Y;  h1 : ↑↑(⋯.choose u) x = f x * ↑↑u x;  h2 : ↑↑u x = g x  ⊢ ↑↑((mulL μ f) u) x = f x * g x
  rw [← h2, ← h1]; /-> ⊢ ↑↑((mulL μ f) u) x = ↑↑(⋯.choose u) x -/ rfl

theorem inner_ae {u v : Lp ℂ 2 μ} (hu : u =ᵐ[μ] f) (hv : v =ᵐ[μ] g) :
    inner ℂ u v = ∫ x, conj (f x) * g x ∂μ := by
  rw [L2.inner_def]; apply integral_congr_ae
  --> ⊢ (fun a => inner ℂ (↑↑u a) (↑↑v a)) =ᵐ[μ] fun a => (starRingEnd ℂ) (f a) * g a
  filter_upwards [hu, hv] with x h1 h2
  --> x : Y;  h1 : ↑↑u x = f x;  h2 : ↑↑v x = g x  ⊢ inner ℂ (↑↑u x) (↑↑v x) = (starRingEnd ℂ) (f x) * g x
  simp [h1, h2, mul_comm]
theorem rinner (u v : Lp ℂ 2 μ) : inner ℝ u v = (inner ℂ u v).re := by
  rw [L2.inner_def, L2.inner_def]
  --> ⊢ ∫ (a : Y), inner ℝ (↑↑u a) (↑↑v a) ∂μ = (∫ (a : Y), inner ℂ (↑↑u a) (↑↑v a) ∂μ).re
  exact (integral_re (L2.integrable_inner (𝕜 := ℂ) u v))
theorem mulL_adj (hf : CB f) (u v : Lp ℂ 2 μ) :
    inner ℂ (mulL μ f u) v = inner ℂ u (mulL μ (fun x => conj (f x)) v) := by
  rw [inner_ae (mulL_ae hf .rfl) .rfl, inner_ae .rfl (mulL_ae hf.cj .rfl)]
  --> ⊢ ∫ (x : Y), (starRingEnd ℂ) (f x * ↑↑u x) * ↑↑v x ∂μ = ∫ (x : Y), (starRingEnd ℂ) (↑↑u x) * ((starRingEnd ℂ) (f x) * ↑↑v x) ∂μ
  congr 1; ext x; simp; /-> x : Y  ⊢ (starRingEnd ℂ) (f x) * (starRingEnd ℂ) (↑↑u x) * ↑↑v x = … -/ ring

def Nice (h : Lp ℂ 2 μ) : Prop := ∃ f, CB f ∧ Integrable f μ ∧ h =ᵐ[μ] f
theorem Nice.zero : Nice (0 : Lp ℂ 2 μ) := ⟨0, .const 0, integrable_zero _ _ _, Lp.coeFn_zero _ _ _⟩
theorem Nice.add {u v : Lp ℂ 2 μ} : Nice u → Nice v → Nice (u + v)
  | ⟨_, a, b, c⟩, ⟨_, d, e, h⟩ => ⟨_, a.add d, b.add e, (Lp.coeFn_add u v).trans (c.add h)⟩
theorem Nice.smul {u : Lp ℂ 2 μ} (t : ℂ) : Nice u → Nice (t • u)
  | ⟨_, a, b, c⟩ => ⟨_, (CB.const t).mul a, b.const_mul t, (Lp.coeFn_smul t u).trans (c.const_smul t)⟩
theorem Nice.sum {ι : Type*} {s : Finset ι} {u : ι → Lp ℂ 2 μ} (h : ∀ i ∈ s, Nice (u i)) :
    Nice (∑ i ∈ s, u i) := Finset.sum_induction _ Nice (fun _ _ => Nice.add) .zero h

def ro (h p : Lp ℂ 2 μ) : Lp ℂ 2 μ →L[ℂ] Lp ℂ 2 μ := (innerSL ℂ p).smulRight h
theorem ro_apply (h p u : Lp ℂ 2 μ) : ro h p u = inner ℂ p u • h := rfl
def gam (h p u : Lp ℂ 2 μ) : ℝ := (conj (inner ℂ h u) * inner ℂ p u).re
theorem gam_comm (h p u : Lp ℂ 2 μ) : gam h p u = gam p h u := by
  simp only [gam, Complex.mul_re, Complex.conj_re, Complex.conj_im]; /-> ⊢ (inner ℂ h u).re * (inner ℂ p u).re - -(inner ℂ h u).im * (inner ℂ p u).im = (inner ℂ p u).re * (inner ℂ h u).re - -(inner ℂ p u).im * (inner ℂ h u).im -/ ring
theorem ro_ro {h p h' p' : Lp ℂ 2 μ} {r : ℝ} (e : inner ℂ h h' = r) (u) :
    inner ℝ (ro h p u) (ro h' p' u) = r * gam p p' u := by
  rw [rinner, ro_apply, ro_apply, inner_smul_left, inner_smul_right, e, gam, ← Complex.re_ofReal_mul]
  --> ⊢ ((starRingEnd ℂ) (inner ℂ p u) * (inner ℂ p' u * ↑r)).re = (↑r * ((starRingEnd ℂ) (inner ℂ p u) * inner ℂ p' u)).re
  congr 1; /-> ⊢ (starRingEnd ℂ) (inner ℂ p u) * (inner ℂ p' u * ↑r) = ↑r * ((starRingEnd ℂ) (inner ℂ p u) * inner ℂ p' u) -/ ring

structure Model (μ : Measure Y) (E : Type) [SeminormedAddCommGroup E] [InnerProductSpace ℝ E] where
  Ψ : E
  cre : Lp ℂ 2 μ → Module.End ℝ E
  ann : Lp ℂ 2 μ → Module.End ℝ E
  F : (Y → ℂ) → ℝ → E
  Lf : (Lp ℂ 2 μ → ℝ) → ℝ → Prop
  lf_zero : Lf (fun _ => 0) 0
  lf_add {q r Q R} : Lf q Q → Lf r R → Lf (fun u => q u + r u) (Q + R)
  lf_mul {q Q} (c : ℝ) : Lf q Q → Lf (fun u => c * q u) (c * Q)
  normal : inner ℝ Ψ Ψ = 1
  adj : ∀ h a b, inner ℝ (cre h a) b = inner ℝ a (ann h b)
  aa : ∀ h p a, ann h (ann p a) = -ann p (ann h a)
  cc : ∀ h p a, cre h (cre p a) = -cre p (cre h a)
  ac {h p} {r : ℝ} : Nice h → Nice p → inner ℂ h p = r → ∀ a, ann h (cre p a) = r • a - cre p (ann h a)
  gm {h p} : Nice h → Nice p → Lf (gam h p) (inner ℝ (ann h Ψ) (ann p Ψ))
  fe : ∀ {f h p} (c), CB f → Nice h → Nice p →
    Lf (fun u => inner ℝ (mulL μ f u) (ro h p u) - inner ℝ (mulL μ (fun x => conj (f x)) u) (ro p h u))
      (inner ℝ (F f c) (cre h (ann p Ψ)) - inner ℝ (F (fun x => conj (f x)) c) (cre p (ann h Ψ)))
  fp : ∀ {f} (c), CB f → inner ℝ (F f c) Ψ = inner ℝ (F (fun x => conj (f x)) c) Ψ
  ff : ∀ {f g} (c d), CB f → CB g →
    inner ℝ (F f c) (F g d) = inner ℝ (F (fun x => conj (f x)) c) (F (fun x => conj (g x)) d)
end Be
end
end

-- Module Lan
section
set_option maxHeartbeats 300000
set_option autoImplicit false
noncomputable section
namespace Be
open ComplexConjugate Set Complex QM.Radial
def LL : ℝ := 5.6
theorem LL_pos : 0 < LL := by norm_num [LL]
def dk : ℝ := 2 * Real.pi / LL
def Iz : Set ℝ := Ioc (-2.8) (-2.8 + LL)
def ek (k : ℤ) (z : ℝ) : ℂ := exp ((k * dk * z : ℝ) * I)
@[fun_prop] theorem ek_smooth {n} (k) : ContDiff ℝ n (ek k) := by unfold ek; /-> ⊢ ContDiff ℝ n fun z => cexp (↑(↑k * dk * z) * I) -/ fun_prop
@[fun_prop] theorem ek_cont (k) : Continuous (ek k) := by unfold ek; /-> ⊢ Continuous fun z => cexp (↑(↑k * dk * z) * I) -/ fun_prop
@[simp] theorem ek_norm (k z) : ‖ek k z‖ = 1 := norm_exp_ofReal_mul_I _
@[simp] theorem ek_zero (z) : ek 0 z = 1 := by simp [ek]
theorem ek_conj (k z) : conj (ek k z) = ek (-k) z := by simp [ek, ← exp_conj]
theorem ek_mul (k q z) : ek k z * ek q z = ek (k + q) z := by simp [ek, ← exp_add, add_mul]
theorem ek_re (k z) : (ek k z).re = Real.cos (k * dk * z) := exp_ofReal_mul_I_re _
theorem ek_der (k z) : HasDerivAt (ek k) (k * dk * I * ek k z) z :=
  (((hasDerivAt_id' z).const_mul (k * dk)).ofReal_comp.mul_const I).cexp.congr_deriv (by simp [ek]; /-> ⊢ cexp (↑k * ↑dk * ↑z * I) * (↑k * ↑dk * I) = ↑k * ↑dk * I * cexp (↑k * ↑dk * ↑z * I) -/ ring)
theorem ek_int (k : ℤ) : ∫ z in Iz, ek k z = ((if k = 0 then LL else 0 : ℝ) : ℂ) := by
  rw [Iz, ← intervalIntegral.integral_of_le (by linarith [LL_pos])]
  --> ⊢ ∫ (x : ℝ) in -2.8..-2.8 + LL, ek k x = ↑(if k = 0 then LL else 0)
  split_ifs with h
  --> h : k = 0  ⊢ ∫ (x : ℝ) in -2.8..-2.8 + LL, ek k x = ↑LL
  · simp [h]
  --> h : ¬k = 0  ⊢ ∫ (x : ℝ) in -2.8..-2.8 + LL, ek k x = ↑0
  have L : (LL : ℂ) ≠ 0 := mod_cast LL_pos.ne'
  have e (z : ℝ) : ek k z = exp (k * dk * I * z) := by simp [ek]; /-> ⊢ cexp (↑k * ↑dk * ↑z * I) = cexp (↑k * ↑dk * I * ↑z) -/ ring_nf
  simp only [e]; rw [integral_exp_mul_complex (by simp [h, dk, LL_pos.ne'])]
  --> ⊢ (cexp (↑k * ↑dk * I * ↑(-2.8 + LL)) - cexp (↑k * ↑dk * I * ↑(-2.8))) / (↑k * ↑dk * I) = ↑0
  rw [ofReal_add, mul_add, exp_add, show k * dk * I * LL = k * (2 * Real.pi * I) by simp [dk]; field_simp, exp_int_mul_two_pi_mul_I]
  --> ⊢ (cexp (↑k * ↑dk * I * ↑(-2.8)) * 1 - cexp (↑k * ↑dk * I * ↑(-2.8))) / (↑k * ↑dk * I) = ↑0
  simp
def ph (l : ℤ) (w : ℂ) : ℂ := w ^ l.toNat * conj w ^ (-l).toNat
theorem ph_norm (l w) : ‖ph l w‖ ^ 2 = normSq w ^ l.natAbs := by
  simp [ph, ← normSq_eq_norm_sq, ← pow_add, -norm_mul, -Complex.norm_mul]
theorem ph_conj (l w) : conj (ph l w) = ph (-l) w := by simp [ph, mul_comm]
@[simp] theorem ph_zero (w) : ph 0 w = 1 := by simp [ph]
@[fun_prop] theorem ph_cont (l) : Continuous (ph l) := by unfold ph; /-> ⊢ Continuous fun w => w ^ l.toNat * (starRingEnd ℂ) w ^ (-l).toNat -/ fun_prop
def lan (l : ℤ) (n : ℕ) : ℂ → ℂ := gf l.toNat (-l).toNat (Lg l.natAbs n)
theorem lan_eq (l n w) : lan l n w = ph l w * (Lg l.natAbs n (normSq w) * Real.exp (-normSq w / 2) : ℝ) := rfl
@[fun_prop] theorem lan_smooth (l n) : ContDiff ℝ (⊤ : ℕ∞) (lan l n) := gf_smooth _ _ (Lg_smooth _ _)
def g4 (w : ℂ) : ℂ := Real.exp (-(1 / 4) * normSq w)
def lan4 (l : ℤ) (n : ℕ) (w : ℂ) : ℂ := ph l w * Lg l.natAbs n (normSq w) * g4 w
theorem lan_eq4 (l n w) : lan l n w = lan4 l n w * g4 w := by
  rw [lan_eq, lan4, g4, show -normSq w / 2 = -(1 / 4) * normSq w + -(1 / 4) * normSq w by ring, Real.exp_add]
  --> ⊢ ph l w * ↑(Lg l.natAbs n (normSq w) * (Real.exp (-(1 / 4) * normSq w) * Real.exp (-(1 / 4) * normSq w))) = ph l w * ↑(Lg l.natAbs n (normSq w)) * ↑(Real.exp (-(1 / 4) * normSq w)) * ↑(Real.exp (-(1 / 4) * normSq w))
  simp only [ofReal_mul]; /-> ⊢ ph l w * (↑(Lg l.natAbs n (normSq w)) * (↑(Real.exp (-(1 / 4) * normSq w)) * ↑(Real.exp (-(1 / 4) * normSq w)))) = … -/ ring
theorem cb_ph (l) {A : ℝ → ℝ} (h : Falls A) : CB fun w => ph l w * A (normSq w) := by
  obtain ⟨C, hC⟩ := falls_bd ((h.mul h).pow_mul l.natAbs)
  --> C : ℝ;  hC : ∀ (x : ℝ), 0 ≤ x → |x ^ l.natAbs * (A x * A x)| ≤ C
  have := h.1
  --> this : Continuous A
  refine ⟨Continuous.measurable (by fun_prop), √C, fun w => Real.le_sqrt_of_sq_le ?_⟩
  --> w : ℂ  ⊢ ‖ph l w * ↑(A (normSq w))‖ ^ 2 ≤ C
  rw [norm_mul, mul_pow, ph_norm]; refine le_trans ?_ ((le_abs_self _).trans (hC _ (normSq_nonneg w))); /-> ⊢ normSq w ^ l.natAbs * ‖↑(A (normSq w))‖ ^ 2 ≤ normSq w ^ l.natAbs * (A (normSq w) * A (normSq w)) -/ simp [sq]
theorem cb_lan4 (l n) : CB (lan4 l n) := by
  convert cb_ph l (falls_exp (κ := 1 / 4) (by norm_num) (LP l.natAbs n)) using 2
  --> x✝ : ℂ
  --> ⊢ lan4 l n x✝ = ph l x✝ * ↑(Polynomial.eval (normSq x✝) (LP l.natAbs n) * Real.exp (-(1 / 4) * normSq x✝))
  simp only [lan4, g4, Lg, ofReal_mul, mul_assoc]
theorem cb_g4 : CB g4 := ⟨Continuous.measurable (by unfold g4; fun_prop), 1, fun w => by
  --> ⊢ ‖g4 w‖ ≤ 1
  rw [g4, norm_real]; /-> ⊢ ‖Real.exp (-(1 / 4) * normSq w)‖ ≤ 1 -/ simpa using normSq_nonneg w⟩
theorem int_gauss {s : ℝ} (h : 0 < s) : Integrable fun w : ℂ => (Real.exp (-s * normSq w) : ℂ) := by
  simpa [normSq_eq_norm_sq] using GaussianFourier.integrable_cexp_neg_mul_sq_norm_add (V := ℂ) (b := s) h 0 0
theorem int_g4 : Integrable g4 := int_gauss (by norm_num)
theorem cb_lan (l n) : CB (lan l n) := funext (lan_eq4 l n) ▸ (cb_lan4 l n).mul cb_g4
theorem int_lan (l n) : Integrable (lan l n) := funext (lan_eq4 l n) ▸ (cb_lan4 l n).int int_g4
theorem cb_ek (k) : CB (ek k) := ⟨(ek_cont k).measurable, 1, by simp⟩
theorem lan_el (l l' M : ℤ) (n n' : ℕ) (A : ℝ → ℝ) : ∫ w, conj (lan l n w) * (ph M w * A (normSq w) * lan l' n' w) =
    ((if l = l' + M then Real.pi * Rad l.natAbs n l'.natAbs n' ((l.natAbs + l'.natAbs + M.natAbs) / 2) A else 0 : ℝ) : ℂ) := by
  convert int_polar ((-l).toNat + M.toNat + l'.toNat) (l.toNat + (-M).toNat + (-l').toNat)
    fun x => Lg l.natAbs n x * Lg l'.natAbs n' x * Real.exp (-x) * A x using 2
  --> ⊢ (fun w => …) = fun w => w ^ ((-l).toNat + M.toNat + l'.toNat) * (starRingEnd ℂ) w ^ (l.toNat + (-M).toNat + (-l').toNat) * ↑(Lg l.natAbs n (normSq w) * Lg l'.natAbs n' (normSq w) * Real.exp (-normSq w) * A (normSq w))
  · ext w
    --> w : ℂ
    --> ⊢ (starRingEnd ℂ) (lan l n w) * (ph M w * ↑(A (normSq w)) * lan l' n' w) = w ^ ((-l).toNat + M.toNat + l'.toNat) * (starRingEnd ℂ) w ^ (l.toNat + (-M).toNat + (-l').toNat) * ↑(Lg l.natAbs n (normSq w) * Lg l'.natAbs n' (normSq w) * Real.exp (-normSq w) * A (normSq w))
    rw [show Real.exp (-normSq w) = Real.exp (-normSq w / 2) * Real.exp (-normSq w / 2) by rw [← Real.exp_add, add_halves]]
    --> ⊢ … = … * ↑(… * (Real.exp (-normSq w / 2) * Real.exp (-normSq w / 2)) * A (normSq w))
    simp only [lan_eq, ph, map_mul, map_pow, conj_ofReal, conj_conj, ofReal_mul]; ring
  --> ⊢ … = if (-l).toNat + M.toNat + l'.toNat = l.toNat + (-M).toNat + (-l').toNat then Real.pi * ∫ (x : ℝ) in Ioi 0, x ^ ((-l).toNat + M.toNat + l'.toNat) * (Lg l.natAbs n x * Lg l'.natAbs n' x * Real.exp (-x) * A x) else 0
  · by_cases h : l = l' + M
    --> h : l = l' + M
    · rw [if_pos h, if_pos (by omega), show (-l).toNat + M.toNat + l'.toNat = (l.natAbs + l'.natAbs + M.natAbs) / 2 by omega]; /-> ⊢ … = Real.pi * ∫ (x : ℝ) in Ioi 0, x ^ ((l.natAbs + l'.natAbs + M.natAbs) / 2) * … -/ rfl
    --> h : ¬l = l' + M
    · rw [if_neg h, if_neg (by omega)]

abbrev Ix := ℕ × ℤ
def mu : Measure Space := volume.restrict (slab Iz)
abbrev HH := Lp ℂ 2 mu
def C0 : ℝ := √(750 / (Real.pi * LL))
def phi (l : ℤ) (a : Ix) (x : Space) : ℂ := lan l a.1 (ww x) * (C0 * ek a.2 (x 2))
theorem phi_smooth (l a) : ContDiff ℝ (⊤ : ℕ∞) (phi l a) := by unfold phi; /-> ⊢ ContDiff ℝ ↑⊤ fun x => lan l a.1 (ww x) * (↑C0 * ek a.2 (x.ofLp 2)) -/ fun_prop
theorem CB.cyl {F : ℂ → ℂ} {G : ℝ → ℂ} (hF : CB F) (hG : CB G) : CB fun x : Space => F (ww x) * G (x 2) :=
  (hF.comp ww_cont.measurable).mul (hG.comp (by fun_prop))
theorem cb_phi (l a) : CB (phi l a) := (cb_lan _ _).cyl ((CB.const _).mul (cb_ek _))
instance : IsFiniteMeasure (volume.restrict Iz) := by unfold Iz; /-> ⊢ IsFiniteMeasure (volume.restrict (Ioc (-2.8) (-2.8 + LL))) -/ infer_instance
theorem CB.iz {G : ℝ → ℂ} (h : CB G) : Integrable G (volume.restrict Iz) := by
  simpa using h.int (integrable_const (μ := volume.restrict Iz) 1)
theorem int_phi (l a) : Integrable (phi l a) mu := intb_cyl (int_lan _ _) ((CB.const _).mul (cb_ek _)).iz
def bv (l : ℤ) (a : Ix) : HH := vec mu (phi l a)
theorem bv_ae (l a) : bv l a =ᵐ[mu] phi l a := vec_ae ((cb_phi l a).memLp (int_phi l a))
theorem bv_nice (l a) : Nice (bv l a) := ⟨_, cb_phi l a, int_phi l a, bv_ae l a⟩
theorem phi_el (S) (l l' M : ℤ) (a b : Ix) (A : ℝ → ℝ) (G : ℝ → ℂ) :
    ∫ x in slab S, conj (phi l a x) * (ph M (ww x) * A (xx x) * G (x 2) * phi l' b x) =
    ((if l = l' + M then Rad l.natAbs a.1 l'.natAbs b.1 ((l.natAbs + l'.natAbs + M.natAbs) / 2) A / LL else 0 : ℝ) : ℂ) *
      ∫ z in S, G z * ek (b.2 - a.2) z := by
  have h := int_cyl S (fun w => conj (lan l a.1 w) * (ph M w * A (normSq w) * lan l' b.1 w)) fun z => (C0 ^ 2 : ℝ) * (G z * ek (b.2 - a.2) z)
  --> h : ∫ (x : Space) in slab S, (starRingEnd ℂ) (lan l a.1 (ww x)) * (ph M (ww x) * ↑(A (normSq (ww x))) * lan l' b.1 (ww x)) * (↑(C0 ^ 2) * (G (x.ofLp 2) * ek (b.2 - a.2) (x.ofLp 2))) = (750⁻¹ * ∫ (w : ℂ), (starRingEnd ℂ) (lan l a.1 w) * (ph M w * ↑(A (normSq w)) * lan l' b.1 w)) * ∫ (z : ℝ) in S, ↑(C0 ^ 2) * (G z * ek (b.2 - a.2) z)
  have L : (LL : ℂ) ≠ 0 := mod_cast LL_pos.ne'
  convert h using 1
  --> ⊢ … = ∫ (x : Space) in slab S, (starRingEnd ℂ) (lan l a.1 (ww x)) * (ph M (ww x) * ↑(A (normSq (ww x))) * lan l' b.1 (ww x)) * (↑(C0 ^ 2) * (G (x.ofLp 2) * ek (b.2 - a.2) (x.ofLp 2)))
  · congr 1; ext x
    --> x : Space
    --> ⊢ (starRingEnd ℂ) (phi l a x) * (ph M (ww x) * ↑(A (xx x)) * G (x.ofLp 2) * phi l' b x) = (starRingEnd ℂ) (lan l a.1 (ww x)) * (ph M (ww x) * ↑(A (normSq (ww x))) * lan l' b.1 (ww x)) * (↑(C0 ^ 2) * (G (x.ofLp 2) * ek (b.2 - a.2) (x.ofLp 2)))
    simp only [phi, xx, map_mul, conj_ofReal, ek_conj, sub_eq_add_neg, ← ek_mul, ofReal_pow]; /-> ⊢ (starRingEnd ℂ) (lan l a.1 (ww x)) * (↑C0 * ek (-a.2) (x.ofLp 2)) * (ph M (ww x) * ↑(A (normSq (ww x))) * G (x.ofLp 2) * (lan l' b.1 (ww x) * (↑C0 * ek b.2 (x.ofLp 2)))) = … * (↑C0 ^ 2 * (G (x.ofLp 2) * (ek b.2 (x.ofLp 2) * ek (-a.2) (x.ofLp 2)))) -/ ring
  --> ⊢ … = (750⁻¹ * ∫ (w : ℂ), (starRingEnd ℂ) (lan l a.1 w) * (ph M w * ↑(A (normSq w)) * lan l' b.1 w)) * ∫ (z : ℝ) in S, ↑(C0 ^ 2) * (G z * ek (b.2 - a.2) z)
  · rw [lan_el, integral_const_mul, C0, Real.sq_sqrt (by have := LL_pos; /-> this : 0 < LL  ⊢ 0 ≤ 750 / (Real.pi * LL) -/ positivity)]
    --> ⊢ … = 750⁻¹ * ↑(if l = l' + M then Real.pi * Rad l.natAbs a.1 l'.natAbs b.1 ((l.natAbs + l'.natAbs + M.natAbs) / 2) A else 0) * (↑(750 / (Real.pi * LL)) * ∫ (a_1 : ℝ) in S, G a_1 * ek (b.2 - a.2) a_1)
    split_ifs <;> simp; /-> h✝ : l = l' + M  ⊢ ↑(Rad l.natAbs a.1 l'.natAbs b.1 … A) / ↑LL * … = 750⁻¹ * (↑Real.pi * ↑(Rad l.natAbs a.1 l'.natAbs b.1 … A)) * (750 / (↑Real.pi * ↑LL) * ∫ (z : ℝ) in S, G z * ek (b.2 - a.2) z) -/ field_simp
def mf (M q : ℤ) (A : ℝ → ℝ) (x : Space) : ℂ := ph M (ww x) * A (xx x) * ek q (x 2)
theorem mf_conj (M q A) : (fun x => conj (mf M q A x)) = mf (-M) (-q) A := by
  ext x; /-> x : Space  ⊢ (starRingEnd ℂ) (mf M q A x) = mf (-M) (-q) A x -/ simp [mf, ph_conj, ek_conj]
theorem phi_mf (l l' M q : ℤ) (a b : Ix) (A : ℝ → ℝ) : ∫ x, conj (phi l a x) * (mf M q A x * phi l' b x) ∂mu =
    ((if l = l' + M ∧ a.2 = b.2 + q then Rad l.natAbs a.1 l'.natAbs b.1 ((l.natAbs + l'.natAbs + M.natAbs) / 2) A else 0 : ℝ) : ℂ) := by
  refine (phi_el Iz l l' M a b A (ek q)).trans ?_
  --> ⊢ ↑(if l = l' + M then … / LL else 0) * ∫ (z : ℝ) in Iz, ek q z * ek (b.2 - a.2) z = ↑(if l = l' + M ∧ a.2 = b.2 + q then Rad l.natAbs a.1 l'.natAbs b.1 ((l.natAbs + l'.natAbs + M.natAbs) / 2) A else 0)
  simp only [ek_mul, ek_int, show q + (b.2 - a.2) = 0 ↔ a.2 = b.2 + q by omega, ← ofReal_mul, ite_and]; congr 1
  --> ⊢ (… * if a.2 = b.2 + q then LL else 0) = if l = l' + M then if a.2 = b.2 + q then … else 0 else 0
  split_ifs <;> simp [LL_pos.ne']
theorem bv_mf (l l' : ℤ) {M q : ℤ} (a b : Ix) {A : ℝ → ℝ} (h : CB (mf M q A)) : inner ℂ (bv l a) (mulL mu (mf M q A) (bv l' b)) =
    ((if l = l' + M ∧ a.2 = b.2 + q then Rad l.natAbs a.1 l'.natAbs b.1 ((l.natAbs + l'.natAbs + M.natAbs) / 2) A else 0 : ℝ) : ℂ) := by
  rw [inner_ae (bv_ae _ _) (mulL_ae h (bv_ae _ _)), phi_mf]
theorem bv_orth (l l' : ℤ) (a b : Ix) : inner ℂ (bv l a) (bv l' b) = ((if l = l' ∧ a = b then 1 else 0 : ℝ) : ℂ) := by
  have h := phi_mf l l' 0 0 a b fun _ => 1
  --> h : ∫ (x : Space), (starRingEnd ℂ) (phi l a x) * (mf 0 0 (fun x => 1) x * phi l' b x) ∂mu = ↑(if l = l' + 0 ∧ a.2 = b.2 + 0 then Rad l.natAbs a.1 l'.natAbs b.1 ((l.natAbs + l'.natAbs + Int.natAbs 0) / 2) fun x => 1 else 0)
  simp only [mf, ph_zero, ek_zero, ofReal_one, one_mul, add_zero] at h
  --> h : ∫ (x : Space), (starRingEnd ℂ) (phi l a x) * phi l' b x ∂mu = ↑(if l = l' ∧ a.2 = b.2 then … else 0)
  rw [inner_ae (bv_ae _ _) (bv_ae _ _), h]; congr 1
  --> ⊢ (if l = l' ∧ a.2 = b.2 then Rad l.natAbs a.1 l'.natAbs b.1 ((l.natAbs + l'.natAbs + Int.natAbs 0) / 2) fun x => 1 else 0) = if l = l' ∧ a = b then 1 else 0
  by_cases e : l = l'
  --> e : l = l'
  · subst e; rw [show (l.natAbs + l.natAbs + (0 : ℤ).natAbs) / 2 = l.natAbs by omega, Rad_one]; /-> h : ∫ (x : Space), (starRingEnd ℂ) (phi l a x) * phi l b x ∂mu = ↑(if l = l ∧ a.2 = b.2 then Rad l.natAbs a.1 l.natAbs b.1 ((l.natAbs + l.natAbs + Int.natAbs 0) / 2) fun x => 1 else 0)  ⊢ (if l = l ∧ a.2 = b.2 then if a.1 = b.1 then 1 else 0 else 0) = if l = l ∧ a = b then 1 else 0 -/ grind
  --> e : ¬l = l'
  · simp [e]

theorem lan_complete {H : ℂ → ℂ} (hH : Integrable H) (h : ∀ l n, ∫ w : ℂ, conj (lan4 l n w) * H w = 0) : ∀ᵐ w, H w = 0 := by
  have I1 (l) (j : ℕ) : Integrable fun w => ph l w * normSq w ^ j * g4 w * H w := by
    refine ((cb_ph l (falls_exp (κ := 1 / 4) (by norm_num) (.X ^ j))).int hH).congr (.of_forall fun w => ?_)
    --> w : ℂ
    --> ⊢ (fun x => ph l x * ↑(Polynomial.eval (normSq x) (Polynomial.X ^ j) * Real.exp (-(1 / 4) * normSq x)) * H x) w = … w
    simp [g4, mul_assoc]
  have Z1 (l) (j : ℕ) : ∫ w, ph l w * normSq w ^ j * g4 w * H w = 0 := by
    induction j using Nat.strong_induction_on with | _ j ih =>
    --> ih : ∀ m < j, ∫ (w : ℂ), ph l w * ↑(normSq w) ^ m * g4 w * H w = 0
    have e (w : ℂ) : conj (lan4 (-l) j w) * H w = ∑ i ∈ Finset.range (j + 1), Lc l.natAbs j i * (ph l w * normSq w ^ i * g4 w * H w) := by
      simp only [lan4, map_mul, ph_conj, neg_neg, g4, conj_ofReal, Int.natAbs_neg]
      --> ⊢ ph l w * ↑(Lg l.natAbs j (normSq w)) * ↑(Real.exp (-(1 / 4) * normSq w)) * H w = ∑ i ∈ Finset.range (j + 1), ↑(Lc l.natAbs j i) * (ph l w * ↑(normSq w) ^ i * ↑(Real.exp (-(1 / 4) * normSq w)) * H w)
      simp only [Lg_eq, ofReal_sum, Finset.mul_sum, Finset.sum_mul]
      --> ⊢ ∑ i ∈ Finset.range (j + 1), ph l w * ↑(Lc l.natAbs j i * normSq w ^ i) * ↑(Real.exp (-(1 / 4) * normSq w)) * H w = …
      exact Finset.sum_congr rfl fun i _ => by push_cast; /-> i : ℕ;  x✝ : i ∈ Finset.range (j + 1)  ⊢ ph l w * (↑(Lc l.natAbs j i) * ↑(normSq w) ^ i) * cexp (-(1 / 4) * ↑(normSq w)) * H w = ↑(Lc l.natAbs j i) * (ph l w * ↑(normSq w) ^ i * cexp (-(1 / 4) * ↑(normSq w)) * H w) -/ ring
    have k := h (-l) j
    --> k : ∫ (w : ℂ), (starRingEnd ℂ) (lan4 (-l) j w) * H w = 0
    rw [integral_congr_ae (.of_forall e)] at k
    --> k : ∫ (a : ℂ), ∑ i ∈ Finset.range (j + 1), ↑(Lc l.natAbs j i) * (ph l a * ↑(normSq a) ^ i * g4 a * H a) = 0
    rw [integral_finsetSum _ fun _ _ => (I1 _ _).const_mul _, Finset.sum_range_succ,
      Finset.sum_eq_zero fun i hi => by rw [integral_const_mul, ih i (by simpa using hi), mul_zero], zero_add, integral_const_mul] at k
    --> k : ↑(Lc l.natAbs j j) * ∫ (a : ℂ), ph l a * ↑(normSq a) ^ j * g4 a * H a = 0
    refine (mul_eq_zero.1 k).resolve_left (ofReal_ne_zero.2 ?_)
    --> ⊢ Lc l.natAbs j j ≠ 0
    simp [Lc, Nat.factorial_ne_zero]
  have Z2 (a b : ℕ) : Integrable (fun w => w ^ a * conj w ^ b * g4 w * H w) ∧ ∫ w, w ^ a * conj w ^ b * g4 w * H w = 0 := by
    have e (w : ℂ) : w ^ a * conj w ^ b = ph (a - b) w * normSq w ^ min a b := by
      rw [ph, ← mul_conj, mul_pow, mul_mul_mul_comm, ← pow_add, ← pow_add]; /-> ⊢ w ^ a * (starRingEnd ℂ) w ^ b = w ^ ((↑a - ↑b).toNat + min a b) * (starRingEnd ℂ) w ^ ((-(↑a - ↑b)).toNat + min a b) -/ congr 2 <;> omega
    simp only [e]; /-> ⊢ Integrable (fun w => ph (↑a - ↑b) w * ↑(normSq w) ^ min a b * g4 w * H w) volume ∧ ∫ (w : ℂ), ph (↑a - ↑b) w * ↑(normSq w) ^ min a b * g4 w * H w = 0 -/ exact ⟨I1 _ _, Z1 _ _⟩
  have Z3 (v : ℂ) (k : ℕ) : Integrable (fun w => (inner ℝ w v ^ k : ℝ) • (g4 w * H w)) ∧ ∫ w, (inner ℝ w v ^ k : ℝ) • (g4 w * H w) = 0 := by
    have e (w : ℂ) : (inner ℝ w v ^ k : ℝ) • (g4 w * H w) = ∑ i ∈ Finset.range (k + 1),
        (v ^ i * conj v ^ (k - i) * k.choose i / 2 ^ k) * (w ^ (k - i) * conj w ^ i * g4 w * H w) := by
      rw [real_smul, ofReal_pow, Complex.inner, re_eq_add_conj, div_pow, add_pow, Finset.sum_div, Finset.sum_mul]
      --> ⊢ ∑ i ∈ Finset.range (k + 1), (v * (starRingEnd ℂ) w) ^ i * (starRingEnd ℂ) (v * (starRingEnd ℂ) w) ^ (k - i) * ↑(k.choose i) / 2 ^ k * (g4 w * H w) = …
      exact Finset.sum_congr rfl fun i _ => by simp only [map_mul, conj_conj]; /-> i : ℕ;  x✝ : i ∈ Finset.range (k + 1)  ⊢ (v * (starRingEnd ℂ) w) ^ i * ((starRingEnd ℂ) v * w) ^ (k - i) * ↑(k.choose i) / 2 ^ k * (g4 w * H w) = … -/ ring
    simp only [e]
    --> ⊢ Integrable (fun w => ∑ i ∈ Finset.range (k + 1), v ^ i * (starRingEnd ℂ) v ^ (k - i) * ↑(k.choose i) / 2 ^ k * (w ^ (k - i) * (starRingEnd ℂ) w ^ i * g4 w * H w)) volume ∧ ∫ (w : ℂ), ∑ i ∈ Finset.range (k + 1), v ^ i * (starRingEnd ℂ) v ^ (k - i) * ↑(k.choose i) / 2 ^ k * (w ^ (k - i) * (starRingEnd ℂ) w ^ i * g4 w * H w) = 0
    refine ⟨integrable_finsetSum _ fun _ _ => (Z2 _ _).1.const_mul _, ?_⟩
    --> ⊢ ∫ (w : ℂ), ∑ i ∈ Finset.range (k + 1), v ^ i * (starRingEnd ℂ) v ^ (k - i) * ↑(k.choose i) / 2 ^ k * (w ^ (k - i) * (starRingEnd ℂ) w ^ i * g4 w * H w) = 0
    rw [integral_finsetSum _ fun _ _ => (Z2 _ _).1.const_mul _]; simp only [integral_const_mul, (Z2 _ _).2]; /-> ⊢ ∑ x ∈ Finset.range (k + 1), v ^ x * (starRingEnd ℂ) v ^ (k - x) * ↑(k.choose x) / 2 ^ k * 0 = 0 -/ simp
  have b : CB fun w : ℂ => Real.exp (1 * ‖w‖) * g4 w := ⟨Continuous.measurable (by unfold g4; fun_prop), Real.exp 1, fun w => by
    --> w : ℂ  ⊢ ‖↑(Real.exp (1 * ‖w‖)) * g4 w‖ ≤ Real.exp 1
    rw [g4, ← ofReal_mul, ← Real.exp_add, norm_real, Real.norm_of_nonneg (Real.exp_nonneg _), normSq_eq_norm_sq]
    --> ⊢ Real.exp (1 * ‖w‖ + -(1 / 4) * ‖w‖ ^ 2) ≤ Real.exp 1
    gcongr; /-> ⊢ 1 * ‖w‖ + -(1 / 4) * ‖w‖ ^ 2 ≤ 1 -/ nlinarith [sq_nonneg (‖w‖ - 2)]⟩
  have Z4 (T : ℂ →L[ℝ] ℝ) : (fun w => T (g4 w * H w)) =ᵐ[volume] 0 := by
    refine QM.ae_eq_zero_of_moments one_pos ?_ fun v k => ?_
    --> ⊢ Integrable (fun x => Real.exp (1 * ‖x‖) * T (g4 x * H x)) volume
    · refine (T.integrable_comp (b.int hH)).congr (.of_forall fun w => ?_)
      --> w : ℂ
      --> ⊢ (fun a => T (↑(Real.exp (1 * ‖a‖)) * g4 a * H a)) w = (fun x => Real.exp (1 * ‖x‖) * T (g4 x * H x)) w
      dsimp only; /-> ⊢ T (↑(Real.exp (1 * ‖w‖)) * g4 w * H w) = Real.exp (1 * ‖w‖) * T (g4 w * H w) -/ rw [mul_assoc, ← real_smul, map_smul, smul_eq_mul]
    --> v : ℂ;  k : ℕ  ⊢ ∫ (x : ℂ), inner ℝ x v ^ k * T (g4 x * H x) = 0
    · simpa only [map_smul, smul_eq_mul, (Z3 v k).2, map_zero] using T.integral_comp_comm (Z3 v k).1
  filter_upwards [Z4 reCLM, Z4 imCLM] with w h1 h2
  --> w : ℂ;  h1 : reCLM (g4 w * H w) = 0 w;  h2 : imCLM (g4 w * H w) = 0 w
  exact (mul_eq_zero.1 (Complex.ext h1 h2 : g4 w * H w = 0)).resolve_left (by simp [g4])

theorem bv_complete (u : HH) (h : ∀ l a, inner ℂ (bv l a) u = 0) : u = 0 := by
  obtain ⟨T, hT, p⟩ := exists_cyl Iz
  --> T : Space ≃ᵐ ℂ × ℝ;  hT : ∀ (x : Space), T x = (ww x, x.ofLp 2)
  --> p : MeasurePreserving (⇑T) (volume.restrict (slab Iz)) (vc.prod (volume.restrict Iz))
  obtain ⟨g, hg, e⟩ : ∃ g : ℂ × ℝ → ℂ, MemLp g 2 (vc.prod (volume.restrict Iz)) ∧ ∀ x, u x = g (T x) :=
    ⟨_, (Lp.memLp u).comp_measurePreserving p.symm, by simp⟩
  have I : Integrable (fun y : ℂ × ℝ => g4 y.1 * g y) (vc.prod (volume.restrict Iz)) :=
    ((cb_g4.memLp (μ := vc) int_g4.smul_measure_nnreal).comp_fst _).integrable_mul hg
  have Z (k : ℤ) : ∀ᵐ w ∂vc, ∫ z in Iz, ek (-k) z * (g4 w * g (w, z)) = 0 := by
    have J := ((cb_ek (-k)).comp measurable_snd).int I
    --> J : Integrable (fun x => ek (-k) x.2 * (g4 x.1 * g x)) (vc.prod (volume.restrict Iz))
    refine Measure.ae_smul_measure (lan_complete ((integrable_smul_measure (c := (750⁻¹ : NNReal)) (by simp) (by simp)).1 J.integral_prod_left) fun l n => ?_) _
    --> l : ℤ;  n : ℕ
    --> ⊢ ∫ (w : ℂ), (starRingEnd ℂ) (lan4 l n w) * ∫ (y : ℝ) in Iz, ek (-k) (w, y).2 * (g4 (w, y).1 * g (w, y)) = 0
    suffices ∫ w, conj (lan4 l n w) * (∫ z in Iz, ek (-k) z * (g4 w * g (w, z))) ∂vc = 0 by simpa [vc] using this
    simp only [← integral_const_mul]
    --> ⊢ ∫ (w : ℂ), ∫ (a : ℝ) in Iz, (starRingEnd ℂ) (lan4 l n w) * (ek (-k) a * (g4 w * g (w, a))) ∂vc = 0
    refine (integral_prod _ (((cb_lan4 l n).cj.comp measurable_fst).int J)).symm.trans ?_
    --> ⊢ ∫ (z : ℂ × ℝ), (starRingEnd ℂ) (lan4 l n z.1) * (ek (-k) z.2 * (g4 z.1 * g z)) ∂vc.prod (volume.restrict Iz) = 0
    have k := h l (n, k)
    --> J : Integrable (fun x => ek (-k✝) x.2 * (g4 x.1 * g x)) (vc.prod (volume.restrict Iz))
    --> k : inner ℂ (bv l (n, k✝)) u = 0
    --> ⊢ ∫ (z : ℂ × ℝ), (starRingEnd ℂ) (lan4 l n z.1) * (ek (-k✝) z.2 * (g4 z.1 * g z)) ∂vc.prod (volume.restrict Iz) = 0
    rw [inner_ae (bv_ae _ _) .rfl] at k
    --> k : ∫ (x : Space), (starRingEnd ℂ) (phi l (n, k✝) x) * ↑↑u x ∂mu = 0
    apply mul_left_cancel₀ (a := (C0 : ℂ)) (ofReal_ne_zero.2 (by have := LL_pos; unfold C0; /-> this : 0 < LL  ⊢ √(750 / (Real.pi * LL)) ≠ 0 -/ positivity))
    --> ⊢ ↑C0 * … = ↑C0 * 0
    rw [← p.integral_comp', mul_zero, ← k, ← integral_const_mul]; congr 1; ext x
    --> x : Space
    --> ⊢ ↑C0 * ((starRingEnd ℂ) (lan4 l n (T x).1) * (ek (-k✝) (T x).2 * (g4 (T x).1 * g (T x)))) = (starRingEnd ℂ) (phi l (n, k✝) x) * ↑↑u x
    simp only [e, hT, phi, lan_eq4, map_mul, ek_conj, conj_ofReal, g4]; /-> ⊢ ↑C0 * ((starRingEnd ℂ) (lan4 l n (ww x)) * (ek (-k✝) (x.ofLp 2) * (↑(Real.exp (-(1 / 4) * normSq (ww x))) * g (ww x, x.ofLp 2)))) = (starRingEnd ℂ) (lan4 l n (ww x)) * ↑(Real.exp (-(1 / 4) * normSq (ww x))) * (↑C0 * ek (-k✝) (x.ofLp 2)) * g (ww x, x.ofLp 2) -/ ring
  have Y : ∫ x, ‖u x‖ ^ 2 ∂mu = 0 := by
    have J := hg.integrable_norm_pow two_ne_zero
    --> J : Integrable (fun x => ‖g x‖ ^ 2) (vc.prod (volume.restrict Iz))
    simp only [e]; refine (p.integral_comp' fun y => ‖g y‖ ^ 2).trans ?_
    --> ⊢ ∫ (y : ℂ × ℝ), ‖g y‖ ^ 2 ∂vc.prod (volume.restrict Iz) = 0
    rw [integral_prod _ J]; apply integral_eq_zero_of_ae
    --> ⊢ (fun a => ∫ (y : ℝ) in Iz, ‖g (a, y)‖ ^ 2) =ᵐ[vc] 0
    filter_upwards [ae_all_iff.2 Z, J.prod_right_ae, hg.1.prodMk_left] with w h1 h2 h3
    --> w : ℂ;  h1 : ∀ (i : ℤ), ∫ (z : ℝ) in Iz, ek (-i) z * (g4 w * g (w, z)) = 0
    --> h2 : Integrable (fun y => ‖g (w, y)‖ ^ 2) (volume.restrict Iz)
    --> h3 : AEStronglyMeasurable (fun y => g (w, y)) (volume.restrict Iz)
    --> ⊢ ∫ (y : ℝ) in Iz, ‖g (w, y)‖ ^ 2 = 0 w
    have lt : (-2.8 : ℝ) < -2.8 + LL := by linarith [LL_pos]
    have s := hasSum_sq_fourierCoeffOn lt ((memLp_two_iff_integrable_sq_norm h3).2 h2)
    --> s : HasSum (fun i => ‖fourierCoeffOn lt (fun y => g (w, y)) i‖ ^ 2) ((-2.8 + LL - -2.8)⁻¹ • ∫ (x : ℝ) in -2.8..-2.8 + LL, ‖g (w, x)‖ ^ 2)
    have c (k : ℤ) : fourierCoeffOn lt (fun z => g (w, z)) k = 0 := by
      have := h1 k
      --> this : ∫ (z : ℝ) in Iz, ek (-k) z * (g4 w * g (w, z)) = 0
      simp only [mul_left_comm _ (g4 w), integral_const_mul] at this
      --> this : g4 w * ∫ (a : ℝ) in Iz, ek (-k) a * g (w, a) = 0
      rw [fourierCoeffOn_eq_integral, intervalIntegral.integral_of_le lt.le]; apply smul_eq_zero_of_right
      --> ⊢ ∫ (x : ℝ) in Ioc (-2.8) (-2.8 + LL), (fourier (-k)) ↑x • g (w, x) ∂volume = 0
      rw [← (mul_eq_zero.1 this).resolve_left (by simp [g4])]; congr 1; ext z
      --> z : ℝ  ⊢ (fourier (-k)) ↑z • g (w, z) = ek (-k) z * g (w, z)
      rw [fourier_coe_apply, smul_eq_mul, ek, dk]; congr 2; push_cast; /-> ⊢ 2 * ↑Real.pi * Complex.I * -↑k * ↑z / (-2.8 + ↑LL - -2.8) = -↑k * (2 * ↑Real.pi / ↑LL) * ↑z * Complex.I -/ ring
    simp only [c] at s
    --> s : HasSum (fun i => ‖0‖ ^ 2) ((-2.8 + LL - -2.8)⁻¹ • ∫ (x : ℝ) in -2.8..-2.8 + LL, ‖g (w, x)‖ ^ 2)
    have := s.tsum_eq
    --> this : ∑' (b : ℤ), ‖0‖ ^ 2 = (-2.8 + LL - -2.8)⁻¹ • ∫ (x : ℝ) in -2.8..-2.8 + LL, ‖g (w, x)‖ ^ 2
    rw [intervalIntegral.integral_of_le lt.le] at this
    --> this : ∑' (b : ℤ), ‖0‖ ^ 2 = (-2.8 + LL - -2.8)⁻¹ • ∫ (x : ℝ) in Ioc (-2.8) (-2.8 + LL), ‖g (w, x)‖ ^ 2 ∂volume
    simpa [LL_pos.ne', Iz] using this
  rw [← inner_self_eq_zero (𝕜 := ℝ), L2.inner_def]; /-> ⊢ ∫ (a : Space), inner ℝ (↑↑u a) (↑↑u a) ∂mu = 0 -/ simpa using Y
theorem bv_hasSum (u : HH) : HasSum (fun p : ℤ × Ix => inner ℂ (bv p.1 p.2) u • bv p.1 p.2) u := by
  have o : Orthonormal ℂ fun p : ℤ × Ix => bv p.1 p.2 := orthonormal_iff_ite.2 fun p q => by
    --> p q : ℤ × Ix  ⊢ inner ℂ (bv p.1 p.2) (bv q.1 q.2) = if p = q then 1 else 0
    rw [bv_orth]; simp only [← Prod.ext_iff]; /-> ⊢ ↑(if p = q then 1 else 0) = if p = q then 1 else 0 -/ split_ifs <;> simp
  have := (HilbertBasis.mkOfOrthogonalEqBot o ((Submodule.eq_bot_iff _).2 fun u hu =>
    bv_complete u fun l a => hu _ (Submodule.subset_span ⟨(l, a), rfl⟩))).hasSum_repr u
  --> this : HasSum (fun i => ↑((HilbertBasis.mkOfOrthogonalEqBot o ⋯).repr u) i • (HilbertBasis.mkOfOrthogonalEqBot o ⋯) i) u
  simpa only [HilbertBasis.repr_apply_apply, HilbertBasis.coe_mkOfOrthogonalEqBot] using this
end Be
end
end

-- Module Kin
section
set_option maxHeartbeats 300000
set_option autoImplicit false
noncomputable section
namespace Be
open ComplexConjugate Complex QM
section
variable {E : Type} [NormedAddCommGroup E] [NormedSpace ℝ E] {u w : E → ℂ}
structure CTest (u : E → ℂ) : Prop where
  smooth : ContDiff ℝ (⊤ : ℕ∞) u
  compact : HasCompactSupport u
theorem CTest.re (h : CTest u) : Test fun x => (u x).re := ⟨re_smooth.comp h.1, h.2.comp_left (g := Complex.re) rfl⟩
theorem CTest.im (h : CTest u) : Test fun x => (u x).im := ⟨im_smooth.comp h.1, h.2.comp_left (g := Complex.im) rfl⟩
theorem nsq (z : ℂ) : ‖z‖ ^ 2 = z.re ^ 2 + z.im ^ 2 := by rw [← normSq_eq_norm_sq, normSq_apply]; ring
theorem CTest.sq (h : CTest u) : Test fun x => ‖u x‖ ^ 2 := by simp only [nsq]; /-> ⊢ Test fun x => (u x).re ^ 2 + (u x).im ^ 2 -/ exact (h.re.pow 2).add (h.im.pow 2)
theorem CTest.add (h : CTest u) (k : CTest w) : CTest fun x => u x + w x := ⟨h.1.add k.1, h.2.add k.2⟩
theorem CTest.mul (h : CTest u) (k : ContDiff ℝ (⊤ : ℕ∞) w) : CTest fun x => w x * u x := ⟨k.mul h.1, h.2.mul_left⟩
theorem CTest.fd (h : CTest u) (v : E) : CTest fun x => fderiv ℝ u x v :=
  ⟨(h.1.fderiv_right (by simp)).clm_apply contDiff_const, h.2.fderiv_apply ℝ v⟩
theorem CTest.diff (h : CTest u) : Differentiable ℝ u := h.1.differentiable (by simp)
theorem pd_re (h : Differentiable ℝ u) (v x) : pd v (fun x => (u x).re) x = (fderiv ℝ u x v).re :=
  pd_of_hasFDerivAt (reCLM.hasFDerivAt.comp x (h x).hasFDerivAt)
theorem pd_im (h : Differentiable ℝ u) (v x) : pd v (fun x => (u x).im) x = (fderiv ℝ u x v).im :=
  pd_of_hasFDerivAt (imCLM.hasFDerivAt.comp x (h x).hasFDerivAt)
end
variable {u φ : Space → ℂ}
theorem CTest.DD (h : CTest u) (k) : CTest (DD k u) :=
  (h.fd _).add (h.mul (by fin_cases k <;> simp [AA] <;> fun_prop))
def KE (u : Space → ℂ) : ℝ := ∫ x, ∑ k, ‖DD k u x‖ ^ 2 / 2
theorem CTest.ke (h : CTest u) : Test fun x => ∑ k, ‖Be.DD k u x‖ ^ 2 / 2 := .sum _ fun k _ => (h.DD k).sq.div_const 2
theorem mag_hardy (h : CTest u) (R : Space) : ∫ x, 1 / ‖x - R‖ ^ 2 * ‖u x‖ ^ 2 ≤ 8 * KE u := by
  obtain ⟨w₁, w₂⟩ := Hardy.weight R
  --> w₁ : Weight fun x => 1 / ‖x - R‖;  w₂ : Weight fun x => 1 / ‖x - R‖ ^ 2
  have hd (r : ℝ) (hr : 0 < r) : HasDerivAt (fun r : ℝ => r⁻¹) (-1 * (1 / r ^ 2)) r := (hasDerivAt_inv hr.ne').congr_deriv (by ring)
  have W := WeakDeriv.radial (g := fun r => r⁻¹) (g' := fun r => -1 * (1 / r ^ 2)) R Set.countable_empty (fun r hr => (hd r hr).continuousAt.continuousWithinAt)
    (fun r hr _ => hd r hr) (by convert w₂ using 2; ring) (w₂.const_mul _)
  --> W : ∀ (k : Fin 3), WeakDeriv (unit k) (fun x => ‖x - R‖⁻¹ / ‖x - R‖ * (x - R).ofLp k) fun x => ‖x - R‖⁻¹ / ‖x - R‖ + (-1 * (1 / ‖x - R‖ ^ 2) - ‖x - R‖⁻¹ / ‖x - R‖) * ((x - R).ofLp k / ‖x - R‖) ^ 2
  have i1 (k) := ((W k).1.mul_rapid (h.sq.pd (unit k)).rapid).integrable
  --> i1 : ∀ (k : Fin 3), Integrable (fun x => ‖x - R‖⁻¹ / ‖x - R‖ * (x - R).ofLp k * pd (unit k) (fun x => ‖u x‖ ^ 2) x) volume
  have i2 (k) := ((W k).2.mul_rapid h.sq.rapid).integrable
  --> i2 : ∀ (k : Fin 3), Integrable (fun x => (‖x - R‖⁻¹ / ‖x - R‖ + (-1 * (1 / ‖x - R‖ ^ 2) - ‖x - R‖⁻¹ / ‖x - R‖) * ((x - R).ofLp k / ‖x - R‖) ^ 2) * ‖u x‖ ^ 2) volume
  have i3 (k) (_ : k ∈ Finset.univ) := (i1 k).fun_add (i2 k)
  --> i3 : ∀ k ∈ Finset.univ, Integrable (fun i => ‖i - R‖⁻¹ / ‖i - R‖ * (i - R).ofLp k * pd (unit k) (fun x => ‖u x‖ ^ 2) i + (‖i - R‖⁻¹ / ‖i - R‖ + (-1 * (1 / ‖i - R‖ ^ 2) - ‖i - R‖⁻¹ / ‖i - R‖) * ((i - R).ofLp k / ‖i - R‖) ^ 2) * ‖u i‖ ^ 2) volume
  have i4 := (integrable_finsetSum _ i3).const_mul 2
  --> i4 : Integrable (fun x => 2 * ∑ i, (‖x - R‖⁻¹ / ‖x - R‖ * (x - R).ofLp i * pd (unit i) (fun x => ‖u x‖ ^ 2) x + (‖x - R‖⁻¹ / ‖x - R‖ + (-1 * (1 / ‖x - R‖ ^ 2) - ‖x - R‖⁻¹ / ‖x - R‖) * ((x - R).ofLp i / ‖x - R‖) ^ 2) * ‖u x‖ ^ 2)) volume
  have i5 := h.ke.integrable.const_mul 8
  --> i5 : Integrable (fun x => 8 * ∑ k, ‖DD k u x‖ ^ 2 / 2) volume
  refine (integral_mono_ae (w₂.mul_rapid h.sq.rapid).integrable (i5.fun_add i4) ?_).trans_eq ?_
  --> ⊢ (fun x => 1 / ‖x - R‖ ^ 2 * ‖u x‖ ^ 2) ≤ᵐ[volume] fun i => 8 * ∑ k, ‖DD k u i‖ ^ 2 / 2 + 2 * ∑ i_1, (‖i - R‖⁻¹ / ‖i - R‖ * (i - R).ofLp i_1 * pd (unit i_1) (fun x => ‖u x‖ ^ 2) i + (‖i - R‖⁻¹ / ‖i - R‖ + (-1 * (1 / ‖i - R‖ ^ 2) - ‖i - R‖⁻¹ / ‖i - R‖) * ((i - R).ofLp i_1 / ‖i - R‖) ^ 2) * ‖u i‖ ^ 2)
  · filter_upwards [volume.ae_ne R] with x hx
    --> x : Space;  hx : x ≠ R
    --> ⊢ 1 / ‖x - R‖ ^ 2 * ‖u x‖ ^ 2 ≤ 8 * ∑ k, ‖DD k u x‖ ^ 2 / 2 + 2 * ∑ i, (‖x - R‖⁻¹ / ‖x - R‖ * (x - R).ofLp i * pd (unit i) (fun x => ‖u x‖ ^ 2) x + (‖x - R‖⁻¹ / ‖x - R‖ + (-1 * (1 / ‖x - R‖ ^ 2) - ‖x - R‖⁻¹ / ‖x - R‖) * ((x - R).ofLp i / ‖x - R‖) ^ 2) * ‖u x‖ ^ 2)
    have p : 0 < ‖x - R‖ := by simpa [sub_eq_zero] using hx
    have e (k) : pd (unit k) (fun x => ‖u x‖ ^ 2) x = 2 * ((u x).re * (DD k u x).re + (u x).im * (DD k u x).im) := by
      rw [pd_of_hasFDerivAt (h.diff x).hasFDerivAt.norm_sq]; simp [DD]; /-> ⊢ 2 * (((fderiv ℝ u x) (unit k)).re * (u x).re) + 2 * (((fderiv ℝ u x) (unit k)).im * (u x).im) = 2 * ((u x).re * (((fderiv ℝ u x) (unit k)).re + -((AA x).ofLp k * (u x).im)) + (u x).im * (((fderiv ℝ u x) (unit k)).im + (AA x).ofLp k * (u x).re)) -/ ring
    have n : ‖x - R‖ ^ 2 = ∑ k, (x - R) k ^ 2 := by simp [EuclideanSpace.norm_sq_eq]
    simp only [e]; simp only [nsq]
    --> ⊢ 1 / ‖x - R‖ ^ 2 * ((u x).re ^ 2 + (u x).im ^ 2) ≤ 8 * ∑ x_1, ((DD x_1 u x).re ^ 2 + (DD x_1 u x).im ^ 2) / 2 + 2 * ∑ x_1, (‖x - R‖⁻¹ / ‖x - R‖ * (x - R).ofLp x_1 * (2 * ((u x).re * (DD x_1 u x).re + (u x).im * (DD x_1 u x).im)) + (‖x - R‖⁻¹ / ‖x - R‖ + … * ((x - R).ofLp x_1 / ‖x - R‖) ^ 2) * ((u x).re ^ 2 + (u x).im ^ 2))
    generalize ‖x - R‖ = r at *
    --> r : ℝ;  p : 0 < r;  n : r ^ 2 = ∑ k, (x - R).ofLp k ^ 2
    --> ⊢ 1 / r ^ 2 * ((u x).re ^ 2 + (u x).im ^ 2) ≤ … + 2 * ∑ x_1, (r⁻¹ / r * (x - R).ofLp x_1 * … + (r⁻¹ / r + (-1 * (1 / r ^ 2) - r⁻¹ / r) * ((x - R).ofLp x_1 / r) ^ 2) * ((u x).re ^ 2 + (u x).im ^ 2))
    generalize x - R = y at *
    --> y : Space;  n : r ^ 2 = ∑ k, y.ofLp k ^ 2
    --> ⊢ … ≤ … + 2 * ∑ x_1, (r⁻¹ / r * y.ofLp x_1 * … + (r⁻¹ / r + (-1 * (1 / r ^ 2) - r⁻¹ / r) * (y.ofLp x_1 / r) ^ 2) * ((u x).re ^ 2 + (u x).im ^ 2))
    have : 0 ≤ ∑ k, ((2 * (DD k u x).re + y k / r ^ 2 * (u x).re) ^ 2 + (2 * (DD k u x).im + y k / r ^ 2 * (u x).im) ^ 2) := by positivity
    have n' : (∑ k, y k ^ 2) / r ^ 4 = 1 / r ^ 2 := by rw [← n]; /-> ⊢ r ^ 2 / r ^ 4 = 1 / r ^ 2 -/ field_simp
    simp only [Fin.sum_univ_three] at this n' ⊢
    --> this : 0 ≤ (2 * (DD 0 u x).re + y.ofLp 0 / r ^ 2 * (u x).re) ^ 2 + (2 * (DD 0 u x).im + y.ofLp 0 / r ^ 2 * (u x).im) ^ 2 + ((2 * (DD 1 u x).re + y.ofLp 1 / r ^ 2 * (u x).re) ^ 2 + (2 * (DD 1 u x).im + y.ofLp 1 / r ^ 2 * (u x).im) ^ 2) + ((2 * (DD 2 u x).re + y.ofLp 2 / r ^ 2 * (u x).re) ^ 2 + (2 * (DD 2 u x).im + y.ofLp 2 / r ^ 2 * (u x).im) ^ 2)
    --> n' : (y.ofLp 0 ^ 2 + y.ofLp 1 ^ 2 + y.ofLp 2 ^ 2) / r ^ 4 = 1 / r ^ 2  ⊢ (long)
    linear_combination this + 5 * ((u x).re ^ 2 + (u x).im ^ 2) * n'
  --> ⊢ ∫ (x : Space), 8 * ∑ k, ‖DD k u x‖ ^ 2 / 2 + 2 * ∑ i, (‖x - R‖⁻¹ / ‖x - R‖ * (x - R).ofLp i * pd (unit i) (fun x => ‖u x‖ ^ 2) x + (‖x - R‖⁻¹ / ‖x - R‖ + (-1 * (1 / ‖x - R‖ ^ 2) - ‖x - R‖⁻¹ / ‖x - R‖) * ((x - R).ofLp i / ‖x - R‖) ^ 2) * ‖u x‖ ^ 2) = 8 * KE u
  · rw [integral_add i5 i4, integral_const_mul, integral_const_mul, integral_finsetSum _ i3, Finset.sum_eq_zero, mul_zero, add_zero, KE]
    --> ⊢ ∀ x ∈ Finset.univ, ∫ (a : Space), ‖a - R‖⁻¹ / ‖a - R‖ * (a - R).ofLp x * pd (unit x) (fun x => ‖u x‖ ^ 2) a + (‖a - R‖⁻¹ / ‖a - R‖ + (-1 * (1 / ‖a - R‖ ^ 2) - ‖a - R‖⁻¹ / ‖a - R‖) * ((a - R).ofLp x / ‖a - R‖) ^ 2) * ‖u a‖ ^ 2 = 0
    intro k _; /-> k : Fin 3;  a✝ : k ∈ Finset.univ  ⊢ ∫ (a : Space), ‖a - R‖⁻¹ / ‖a - R‖ * (a - R).ofLp k * pd (unit k) (fun x => ‖u x‖ ^ 2) a + (‖a - R‖⁻¹ / ‖a - R‖ + … * ((a - R).ofLp k / ‖a - R‖) ^ 2) * ‖u a‖ ^ 2 = 0 -/ rw [integral_add (i1 k) (i2 k), (W k).3 _ h.sq, neg_add_cancel]
def Am (u : Space → ℂ) (x : Space) : ℂ := DD 0 u x + -I * DD 1 u x
theorem CTest.Am (h : CTest u) : CTest (Am u) := (h.DD 0).add ((h.DD 1).mul contDiff_const)
theorem KE_eq (h : CTest u) : KE u = (∫ x, ‖Am u x‖ ^ 2) / 2 + (∫ x, ‖DD 2 u x‖ ^ 2) / 2 + 750 * ∫ x, ‖u x‖ ^ 2 := by
  obtain ⟨a, b, ha, hb, e1, e2⟩ : ∃ a b, Test a ∧ Test b ∧ (∀ x, u x = ⟨a x, b x⟩) ∧ ∀ x v, fderiv ℝ u x v = ⟨pd v a x, pd v b x⟩ :=
    ⟨_, _, h.re, h.im, fun _ => rfl, fun x v => by rw [pd_re h.diff, pd_im h.diff]⟩
  have t0 : Test fun x => a x * pd (unit 1) b x + 375 * x 0 * (a x * a x + b x * b x) := by fun_prop
  have t1 : Test fun x => a x * pd (unit 0) b x - 375 * x 1 * (a x * a x + b x * b x) := by fun_prop
  have e (x) : ∑ k, ‖DD k u x‖ ^ 2 / 2 = ‖Am u x‖ ^ 2 / 2 + ‖DD 2 u x‖ ^ 2 / 2 + 750 * ‖u x‖ ^ 2 +
      (pd (unit 1) (fun x => a x * pd (unit 0) b x - 375 * x 1 * (a x * a x + b x * b x)) x -
      pd (unit 0) (fun x => a x * pd (unit 1) b x + 375 * x 0 * (a x * a x + b x * b x)) x) := by
    have d1 := ha.differentiable; have d2 := hb.differentiable
    --> d1 : Differentiable ℝ a;  d2 : Differentiable ℝ b
    have d3 := (hb.pd (unit 0)).differentiable; have d4 := (hb.pd (unit 1)).differentiable
    --> d3 : Differentiable ℝ (pd (unit 0) b);  d4 : Differentiable ℝ (pd (unit 1) b)
    simp (disch := fun_prop) only [pd_add, pd_sub, pd_mul, pd_const, pd_coord]
    rw [pd_comm hb.1 (v := unit 1), Fin.sum_univ_three]
    generalize ‖DD 2 u x‖ = t
    --> t : ℝ  ⊢ (long)
    simp only [nsq]; simp [Am, DD, e2, e1 x, AA]; ring
  have i1 := h.Am.sq.integrable.div_const 2
  --> i1 : Integrable (fun x => ‖Am u x‖ ^ 2 / 2) volume
  have i2 := (h.DD 2).sq.integrable.div_const 2
  --> i2 : Integrable (fun x => ‖DD 2 u x‖ ^ 2 / 2) volume
  have i3 := h.sq.integrable.const_mul 750
  --> i3 : Integrable (fun x => 750 * ‖u x‖ ^ 2) volume
  simp only [KE, e]
  --> ⊢ ∫ (x : Space), ‖Am u x‖ ^ 2 / 2 + ‖DD 2 u x‖ ^ 2 / 2 + 750 * ‖u x‖ ^ 2 + (pd (unit 1) (fun x => a x * pd (unit 0) b x - 375 * x.ofLp 1 * (a x * a x + b x * b x)) x - pd (unit 0) (fun x => a x * pd (unit 1) b x + 375 * x.ofLp 0 * (a x * a x + b x * b x)) x) = …
  rw [integral_add ((i1.fun_add i2).fun_add i3) ((t1.pd _).sub (t0.pd _)).integrable, integral_sub (t1.pd _).integrable (t0.pd _).integrable,
    integral_pd t0.trial, integral_pd t1.trial, integral_add (i1.fun_add i2) i3, integral_add i1 i2, integral_div, integral_div, integral_const_mul]; /-> ⊢ ((∫ (a : Space), ‖Am u a‖ ^ 2) / 2 + (∫ (a : Space), ‖DD 2 u a‖ ^ 2) / 2 + 750 * ∫ (a : Space), ‖u a‖ ^ 2) + (0 - 0) = … -/ ring

def s0 : ℝ := Real.pi / 1.5
theorem s0_pos : 0 < s0 := by unfold s0; /-> ⊢ 0 < Real.pi / 1.5 -/ positivity
def th (z : ℝ) : ℝ := s0 * max 0 (min |z| 2.5 - 1.75)
def chi (z : ℝ) : ℝ := Real.cos (th z)
def ims (z : ℝ) : ℝ := if |z| ≤ 1.75 then 0 else s0 ^ 2 / 2
theorem th_in {z} (h : |z| ≤ 1.75) : th z = 0 := by rw [th, max_eq_left (by linarith [min_le_left |z| 2.5]), mul_zero]
theorem chi_out {z} (h : 2.5 ≤ |z|) : chi z = 0 := by
  rw [chi, th, min_eq_right h, ← Real.cos_pi_div_two]; congr 1; norm_num [s0]; /-> ⊢ Real.pi / (3 / 2) * (3 / 4) = Real.pi / 2 -/ ring
theorem chi_temp : Tempered fun x : Space => chi (x 2) := by unfold chi th; /-> ⊢ Tempered fun x => Real.cos (s0 * max 0 (min |x.ofLp 2| 2.5 - 1.75)) -/ fun_prop
theorem ims_slow : Slow fun x : Space => ims (x 2) :=
  .of_bounded (Measurable.ite (measurableSet_le (by fun_prop) measurable_const) measurable_const measurable_const) |s0 ^ 2 / 2| fun x => by
    --> ⊢ |ims (x.ofLp 2)| ≤ |s0 ^ 2 / 2|
    unfold ims; /-> ⊢ |if |x.ofLp 2| ≤ 1.75 then 0 else s0 ^ 2 / 2| ≤ |s0 ^ 2 / 2| -/ split <;> simp
theorem off_slab {x : Space} (h : x ∉ slab Iz) : chi (x 2) = 0 ∧ ∀ v, pd v (fun x : Space => chi (x 2)) x = 0 := by
  have k : 2.5 < |x 2| := by
    contrapose! h; rw [abs_le] at h; /-> h : -2.5 ≤ x.ofLp 2 ∧ x.ofLp 2 ≤ 2.5  ⊢ x ∈ slab Iz -/ constructor <;> simp only [LL] <;> linarith
  have e : (fun x : Space => chi (x 2)) =ᶠ[nhds x] fun _ => 0 :=
    ((isOpen_lt continuous_const (by fun_prop : Continuous fun x : Space => |x 2|)).eventually_mem k).mono fun y hy => chi_out (le_of_lt hy)
  --> e : (fun x => chi (x.ofLp 2)) =ᶠ[nhds x] fun x => 0
  exact ⟨chi_out k.le, fun v => by simp [pd, e.fderiv_eq]⟩
theorem chi_pd : ∀ᵐ x : Space, ∀ v : Space, |pd v (fun x : Space => chi (x 2)) x| ≤ |Real.sin (th (x 2))| * (s0 * |v 2|) := by
  have t : Tempered fun x : Space => th (x 2) := by unfold th; /-> ⊢ Tempered fun x => s0 * max 0 (min |x.ofLp 2| 2.5 - 1.75) -/ fun_prop
  filter_upwards [t.ae_differentiableAt] with x hx v
  --> x : Space;  hx : DifferentiableAt ℝ (fun x => th (x.ofLp 2)) x;  v : Space
  unfold chi; rw [pd_comp (Real.hasDerivAt_cos _) hx, abs_mul, abs_neg]; gcongr
  --> ⊢ |pd v (fun x => th (x.ofLp 2)) x| ≤ s0 * |v.ofLp 2|
  refine HasDerivAt.le_of_lip' (hx.hasFDerivAt.hasLineDerivAt v) (by have := s0_pos; positivity) (.of_forall fun t => ?_)
  --> t : ℝ
  --> ⊢ ‖(fun x => th (x.ofLp 2)) (x + t • v) - (fun x => th (x.ofLp 2)) (x + 0 • v)‖ ≤ s0 * |v.ofLp 2| * ‖t - 0‖
  simp only [th, ← mul_sub, Real.norm_eq_abs, abs_mul, abs_of_pos s0_pos, mul_assoc]
  --> ⊢ s0 * |max 0 (min |(x + t • v).ofLp 2| 2.5 - 1.75) - max 0 (min |(x + 0 • v).ofLp 2| 2.5 - 1.75)| ≤ s0 * (|v.ofLp 2| * |t - 0|)
  refine mul_le_mul_of_nonneg_left ?_ s0_pos.le
  --> ⊢ … ≤ |v.ofLp 2| * |t - 0|
  grw [max_comm, max_comm 0, abs_max_sub_max_le_abs, sub_sub_sub_cancel_right, abs_min_sub_min_le_max, abs_abs_sub_abs_le]
  --> ⊢ max |(x + t • v).ofLp 2 - (x + 0 • v).ofLp 2| |2.5 - 2.5| ≤ |v.ofLp 2| * |t - 0|
  simp [mul_comm]; /-> ⊢ 0 ≤ |t| * |v.ofLp 2| -/ positivity
theorem slow_int {g : Space → ℝ} (hg : Slow g) (h : CTest u) : Integrable (fun x => g x * u x) ∧ MemLp (fun x => g x * u x) 2 := by
  have m : AEStronglyMeasurable fun x => g x * u x := ((measurable_ofReal.comp hg.1).mul h.1.continuous.measurable).aestronglyMeasurable
  refine ⟨Integrable.re_im_iff.1 ?_, (memLp_two_iff_integrable_sq_norm m).2 ?_⟩
  --> ⊢ Integrable (fun x => RCLike.re (↑(g x) * u x)) volume ∧ Integrable (fun x => RCLike.im (↑(g x) * u x)) volume
  · simpa using ⟨(h.re.rapid.slow_mul hg).integrable, (h.im.rapid.slow_mul hg).integrable⟩
  --> ⊢ Integrable (fun x => ‖↑(g x) * u x‖ ^ 2) volume
  · simpa [mul_pow] using (h.sq.rapid.slow_mul (hg.pow 2)).integrable
def loc (u : Space → ℂ) : HH := vec mu fun x => chi (x 2) * u x
theorem loc_ae (h : CTest u) : loc u =ᵐ[mu] fun x => chi (x 2) * u x := vec_ae ((slow_int chi_temp.slow h).2.restrict _)
theorem slab_vec {g : Space → ℂ} (m : MemLp g 2) (z : ∀ x ∉ slab Iz, g x = 0) :
    (∀ l a, inner ℂ (bv l a) (vec mu g) = ∫ x, conj (phi l a x) * g x) ∧ ‖vec mu g‖ ^ 2 = ∫ x, ‖g x‖ ^ 2 := by
  have e := vec_ae (μ := mu) (m.restrict _)
  --> e : ↑↑(vec mu g) =ᵐ[mu] g
  refine ⟨fun l a => ?_, ?_⟩
  --> l : ℤ;  a : Ix  ⊢ inner ℂ (bv l a) (vec mu g) = ∫ (x : Space), (starRingEnd ℂ) (phi l a x) * g x
  · rw [inner_ae (bv_ae _ _) e]; /-> ⊢ ∫ (x : Space), (starRingEnd ℂ) (phi l a x) * g x ∂mu = ∫ (x : Space), (starRingEnd ℂ) (phi l a x) * g x -/ exact setIntegral_eq_integral_of_forall_compl_eq_zero fun x hx => by simp [z x hx]
  --> ⊢ ‖vec mu g‖ ^ 2 = ∫ (x : Space), ‖g x‖ ^ 2
  · rw [← real_inner_self_eq_norm_sq, L2.inner_def, ← setIntegral_eq_integral_of_forall_compl_eq_zero (μ := volume) (s := slab Iz) fun x hx => by simp [z x hx]]
    --> ⊢ ∫ (a : Space), inner ℝ (↑↑(vec mu g) a) (↑↑(vec mu g) a) ∂mu = ∫ (x : Space) in slab Iz, ‖g x‖ ^ 2
    exact integral_congr_ae (e.mono fun x hx => by simp [hx])
theorem loc_spec (h : CTest u) : (∀ l a, inner ℂ (bv l a) (loc u) = ∫ x, chi (x 2) * (conj (phi l a x) * u x)) ∧
    ‖loc u‖ ^ 2 = ∫ x, chi (x 2) ^ 2 * ‖u x‖ ^ 2 := by
  simpa [loc, mul_pow, mul_left_comm] using slab_vec (slow_int chi_temp.slow h).2 fun x hx => by simp [(off_slab hx).1]
theorem ibp (h : CTest u) (k : ContDiff ℝ (⊤ : ℕ∞) φ) (v : Space) :
    ∫ x, chi (x 2) * (conj (φ x) * fderiv ℝ u x v + conj (fderiv ℝ φ x v) * u x) =
      -∫ x, pd v (fun x : Space => chi (x 2)) x * (conj (φ x) * u x) := by
  have t : CTest fun x => conj (φ x) * u x := h.mul (conj_smooth.comp k)
  have e (x) : conj (φ x) * fderiv ℝ u x v + conj (fderiv ℝ φ x v) * u x = fderiv ℝ (fun x => conj (φ x) * u x) x v := by
    have := ((conjCLE.hasFDerivAt.comp x (k.differentiable (by simp) x).hasFDerivAt).fun_mul (h.diff x).hasFDerivAt).fderiv
    --> this : fderiv ℝ (fun i => (⇑conjCLE ∘ φ) i * u i) x = (⇑conjCLE ∘ φ) x • fderiv ℝ u x + u x • ↑conjCLE ∘SL fderiv ℝ φ x
    simp only [Function.comp, conjCLE_apply] at this
    --> this : fderiv ℝ (fun i => (starRingEnd ℂ) (φ i) * u i) x = (starRingEnd ℂ) (φ x) • fderiv ℝ u x + u x • ↑conjCLE ∘SL fderiv ℝ φ x
    rw [this]; /-> ⊢ … = ((starRingEnd ℂ) (φ x) • fderiv ℝ u x + u x • ↑conjCLE ∘SL fderiv ℝ φ x) v -/ simp [mul_comm]
  simp only [e]
  --> ⊢ ∫ (x : Space), ↑(chi (x.ofLp 2)) * (fderiv ℝ (fun x => (starRingEnd ℂ) (φ x) * u x) x) v = …
  have i1 := (slow_int chi_temp.slow (t.fd v)).1
  --> i1 : Integrable (fun x => ↑(chi (x.ofLp 2)) * (fderiv ℝ (fun x => (starRingEnd ℂ) (φ x) * u x) x) v) volume
  have i2 := (slow_int (Slow.pd chi_temp v) t).1
  --> i2 : Integrable (fun x => ↑(pd v (fun x => chi (x.ofLp 2)) x) * ((starRingEnd ℂ) (φ x) * u x)) volume
  apply Complex.ext
  --> ⊢ (∫ (x : Space), …).re = (-…).re
  · refine (integral_re i1).symm.trans (.trans ?_ (congrArg Neg.neg (integral_re i2)))
    --> ⊢ ∫ (x : Space), RCLike.re (↑(chi (x.ofLp 2)) * …) = -∫ (x : Space), RCLike.re (↑(pd v (fun x => chi (x.ofLp 2)) x) * ((starRingEnd ℂ) (φ x) * u x))
    simpa only [pd_re t.diff, RCLike.re_to_complex, re_ofReal_mul] using by_parts chi_temp t.re.trial v
  --> ⊢ (∫ (x : Space), …).im = (-…).im
  · refine (integral_im i1).symm.trans (.trans ?_ (congrArg Neg.neg (integral_im i2)))
    --> ⊢ ∫ (x : Space), RCLike.im (↑(chi (x.ofLp 2)) * …) = -∫ (x : Space), RCLike.im (↑(pd v (fun x => chi (x.ofLp 2)) x) * ((starRingEnd ℂ) (φ x) * u x))
    simpa only [pd_im t.diff, RCLike.im_to_complex, im_ofReal_mul] using by_parts chi_temp t.im.trial v
def NN (l : ℤ) (n : ℕ) : ℕ := n + (-l).toNat
theorem phi_fd (l a x) : fderiv ℝ (phi l a) x (unit 2) = a.2 * dk * I * phi l a x ∧
    fderiv ℝ (phi l a) x (unit 0) + I * fderiv ℝ (phi l a) x (unit 1) - bb * conj (ww x) * phi l a x =
    2 * bb * (l.toNat * gf (l.toNat - 1) (-l).toNat (Lg l.natAbs a.1) (ww x) + gf l.toNat ((-l).toNat + 1) (LP l.natAbs a.1).derivative.eval (ww x)
      - gf l.toNat ((-l).toNat + 1) (Lg l.natAbs a.1) (ww x)) * (C0 * ek a.2 (x 2)) := by
  have : ∀ v, fderiv ℝ (phi l a) x v = _ := gf_fderiv l.toNat (-l).toNat (Lg_smooth l.natAbs a.1) (LP l.natAbs a.1).hasDerivAt
    (fun z => (ek_der a.2 z).const_mul (C0 : ℂ)) x
  have w0 : ww (unit 0) = bb := by simp [ww, unit]
  have w1 : ww (unit 1) = -I * bb := by simp [ww, unit, mul_comm]
  have w2 : ww (unit 2) = 0 := by simp [ww, unit]
  simp only [this, w0, w1, w2]
  constructor
  · simp [unit, phi, lan]; /-> ⊢ gf l.toNat (-l).toNat (Lg l.natAbs a.1) (ww x) * (↑C0 * (↑a.2 * ↑dk * I * ek a.2 (x.ofLp 2))) = ↑a.2 * ↑dk * I * (gf l.toNat (-l).toNat (Lg l.natAbs a.1) (ww x) * (↑C0 * ek a.2 (x.ofLp 2))) -/ ring
  · simp [unit, phi, lan, gf]; ring_nf; simp only [I_sq]; ring
def dn (p : ℤ × Ix) : ℤ × Ix := (p.1 + 1, if 0 ≤ p.1 then p.2.1 - 1 else p.2.1, p.2.2)
theorem ladder (h : CTest u) (p : ℤ × Ix) (hp : NN p.1 p.2.1 ≠ 0) :
    ‖inner ℂ (bv (dn p).1 (dn p).2) (loc (Am u))‖ ^ 2 = 3000 * NN p.1 p.2.1 * ‖inner ℂ (bv p.1 p.2) (loc u)‖ ^ 2 := by
  obtain ⟨s, hs, e⟩ : ∃ s : ℝ, s ^ 2 = NN p.1 p.2.1 ∧ ∀ x, fderiv ℝ (phi (dn p).1 (dn p).2) x (unit 0) + I * fderiv ℝ (phi (dn p).1 (dn p).2) x (unit 1)
      - bb * conj (ww x) * phi (dn p).1 (dn p).2 x = 2 * bb * s * phi p.1 p.2 x := by
    simp only [(phi_fd _ _ _).2]
    obtain ⟨l, n, k⟩ := p
    --> l : ℤ;  n : ℕ;  k : ℤ;  hp : NN (l, n, k).1 (l, n, k).2.1 ≠ 0  ⊢ (long)
    rcases le_or_gt 0 l with hl | hl
    --> hl : 0 ≤ l  ⊢ (long)
    · lift l to ℕ using hl
      --> l : ℕ;  hp : NN (↑l, n, k).1 (↑l, n, k).2.1 ≠ 0  ⊢ (long)
      obtain _ | n := n
      --> hp : NN (↑l, 0, k).1 (↑l, 0, k).2.1 ≠ 0  ⊢ (long)
      · simp [NN] at hp
      --> hp : NN (↑l, n + 1, k).1 (↑l, n + 1, k).2.1 ≠ 0  ⊢ (long)
      refine ⟨√(n + 1), by rw [Real.sq_sqrt (by positivity)]; simp [NN], fun x => ?_⟩
      --> x : Space  ⊢ (long)
      have := congrArg ofReal (Lg_up1 l n (normSq (ww x)))
      --> this : ↑((normSq (ww x) - (↑l + 1)) * Lg (l + 1) n (normSq (ww x)) - normSq (ww x) * Polynomial.eval (normSq (ww x)) (Polynomial.derivative (LP (l + 1) n))) = ↑(-√(↑n + 1) * Lg l (n + 1) (normSq (ww x)))
      --> ⊢ (long)
      simp only [dn, phi, lan, Nat.cast_nonneg, if_true, Nat.add_sub_cancel, show ((l : ℤ) + 1).toNat = l + 1 by omega, show (-((l : ℤ) + 1)).toNat = 0 by omega,
        show ((l : ℤ) + 1).natAbs = l + 1 by omega, Int.toNat_natCast, Int.natAbs_natCast, show (-(l : ℤ)).toNat = 0 by omega, gf]
      generalize Real.exp (-normSq (ww x) / 2) = t
      --> t : ℝ  ⊢ (long)
      push_cast at this ⊢
      --> this : (↑(normSq (ww x)) - (↑l + 1)) * ↑(Lg (l + 1) n (normSq (ww x))) - ↑(normSq (ww x)) * ↑(Polynomial.eval (normSq (ww x)) …) = -↑√(↑n + 1) * ↑(Lg l (n + 1) (normSq (ww x)))
      --> ⊢ (long)
      rw [← mul_conj] at this
      --> this : (ww x * (starRingEnd ℂ) (ww x) - (↑l + 1)) * ↑(Lg (l + 1) n (normSq (ww x))) - ww x * (starRingEnd ℂ) (ww x) * … = …
      --> ⊢ (long)
      linear_combination -2 * bb * ww x ^ l * t * C0 * ek k (x 2) * this
    --> hl : l < 0  ⊢ (long)
    · obtain ⟨a, ha⟩ : ∃ a : ℕ, l = -a - 1 := ⟨(-l - 1).toNat, by omega⟩
      refine ⟨-√(n + a + 1), by rw [neg_sq, Real.sq_sqrt (by positivity)]; norm_cast; simp only [NN]; omega, fun x => ?_⟩
      --> x : Space  ⊢ (long)
      have := congrArg ofReal (Lg_up0 a n (normSq (ww x)))
      --> this : ↑(Lg a n (normSq (ww x)) - Polynomial.eval (normSq (ww x)) (Polynomial.derivative (LP a n))) = ↑(√(↑n + ↑a + 1) * Lg (a + 1) n (normSq (ww x)))
      --> ⊢ (long)
      simp only [dn, phi, lan, hl.not_ge, if_false, show (l + 1).toNat = 0 by omega, show (-(l + 1)).toNat = a by omega,
        show (l + 1).natAbs = a by omega, show l.toNat = 0 by omega, show (-l).toNat = a + 1 by omega, show l.natAbs = a + 1 by omega, gf]
      generalize Real.exp (-normSq (ww x) / 2) = t
      --> t : ℝ  ⊢ (long)
      push_cast at this ⊢
      --> this : ↑(Lg a n (normSq (ww x))) - ↑(Polynomial.eval (normSq (ww x)) (Polynomial.derivative (LP a n))) = ↑√(↑n + ↑a + 1) * ↑(Lg (a + 1) n (normSq (ww x)))
      --> ⊢ (long)
      linear_combination -2 * bb * conj (ww x) ^ (a + 1) * t * C0 * ek k (x 2) * this
  have : inner ℂ (bv (dn p).1 (dn p).2) (loc (Am u)) = -(2 * bb * s * inner ℂ (bv p.1 p.2) (loc u)) := by
    rw [(loc_spec h).1, (loc_spec h.Am).1, eq_neg_iff_add_eq_zero]
    --> ⊢ (∫ (x : Space), ↑(chi (x.ofLp 2)) * ((starRingEnd ℂ) (phi (dn p).1 (dn p).2 x) * Am u x)) + 2 * ↑bb * ↑s * ∫ (x : Space), ↑(chi (x.ofLp 2)) * ((starRingEnd ℂ) (phi p.1 p.2 x) * u x) = 0
    have k := phi_smooth (dn p).1 (dn p).2
    --> k : ContDiff ℝ (↑⊤) (phi (dn p).1 (dn p).2)
    generalize phi (dn p).1 (dn p).2 = φ at *
    --> φ : Space → ℂ
    --> e : ∀ (x : Space), (fderiv ℝ φ x) (unit 0) + I * (fderiv ℝ φ x) (unit 1) - ↑bb * (starRingEnd ℂ) (ww x) * φ x = 2 * ↑bb * ↑s * phi p.1 p.2 x
    --> k : ContDiff ℝ (↑⊤) φ
    --> ⊢ (∫ (x : Space), ↑(chi (x.ofLp 2)) * ((starRingEnd ℂ) (φ x) * Am u x)) + … = 0
    have z (j : Fin 3) (hj : 2 ≠ j) := (ibp h k (unit j)).trans (neg_eq_zero.2 (integral_eq_zero_of_ae (chi_pd.mono fun x hx => by
      --> j : Fin 3;  hj : 2 ≠ j;  x : Space
      --> hx : ∀ (v : Space), |pd v (fun x => chi (x.ofLp 2)) x| ≤ |Real.sin (th (x.ofLp 2))| * (s0 * |v.ofLp 2|)
      --> ⊢ (fun x => ↑(pd (unit j) (fun x => chi (x.ofLp 2)) x) * ((starRingEnd ℂ) (φ x) * u x)) x = 0 x
      have := hx (unit j); rw [show unit j 2 = 0 by simp [unit, hj]] at this
      --> this : |pd (unit j) (fun x => chi (x.ofLp 2)) x| ≤ |Real.sin (th (x.ofLp 2))| * (s0 * |0|)
      simp at this; /-> this : pd (unit j) (fun x => chi (x.ofLp 2)) x = 0 -/ simp [this])))
    --> z : ∀ (j : Fin 3), 2 ≠ j → ∫ (x : Space), ↑(chi (x.ofLp 2)) * ((starRingEnd ℂ) (φ x) * (fderiv ℝ u x) (unit j) + (starRingEnd ℂ) ((fderiv ℝ φ x) (unit j)) * u x) = 0
    have i (v) := (slow_int chi_temp.slow (((h.fd v).mul (w := fun x => conj (φ x)) (conj_smooth.comp k)).add
      (h.mul (w := fun x => conj (fderiv ℝ φ x v)) (conj_smooth.comp ((k.fderiv_right (by simp)).clm_apply contDiff_const))))).1
    --> i : ∀ (v : Space), Integrable (fun x => ↑(chi (x.ofLp 2)) * ((starRingEnd ℂ) (φ x) * (fderiv ℝ u x) v + (starRingEnd ℂ) ((fderiv ℝ φ x) v) * u x)) volume
    have j := integral_sub (i (unit 0)) ((i (unit 1)).const_mul I)
    rw [integral_const_mul, z 0 (by decide), z 1 (by decide), mul_zero, sub_zero] at j
    --> j : ∫ (a : Space), ↑(chi (a.ofLp 2)) * ((starRingEnd ℂ) (φ a) * (fderiv ℝ u a) (unit 0) + (starRingEnd ℂ) ((fderiv ℝ φ a) (unit 0)) * u a) - I * (↑(chi (a.ofLp 2)) * ((starRingEnd ℂ) (φ a) * (fderiv ℝ u a) (unit 1) + (starRingEnd ℂ) ((fderiv ℝ φ a) (unit 1)) * u a)) = 0
    rw [← j, ← integral_const_mul, ← integral_add (slow_int chi_temp.slow (h.Am.mul (w := fun x => conj (φ x)) (conj_smooth.comp k))).1
      ((slow_int chi_temp.slow (h.mul (w := fun x => conj (phi p.1 p.2 x)) (conj_smooth.comp (phi_smooth _ _)))).1.const_mul _)]
    --> ⊢ ∫ (a : Space), ↑(chi (a.ofLp 2)) * ((starRingEnd ℂ) (φ a) * Am u a) + 2 * ↑bb * ↑s * (↑(chi (a.ofLp 2)) * ((starRingEnd ℂ) (phi p.1 p.2 a) * u a)) = ∫ (a : Space), ↑(chi (a.ofLp 2)) * ((starRingEnd ℂ) (φ a) * (fderiv ℝ u a) (unit 0) + (starRingEnd ℂ) ((fderiv ℝ φ a) (unit 0)) * u a) - I * (↑(chi (a.ofLp 2)) * ((starRingEnd ℂ) (φ a) * (fderiv ℝ u a) (unit 1) + (starRingEnd ℂ) ((fderiv ℝ φ a) (unit 1)) * u a))
    congr 1; ext x
    --> x : Space
    --> ⊢ ↑(chi (x.ofLp 2)) * ((starRingEnd ℂ) (φ x) * Am u x) + 2 * ↑bb * ↑s * (↑(chi (x.ofLp 2)) * ((starRingEnd ℂ) (phi p.1 p.2 x) * u x)) = ↑(chi (x.ofLp 2)) * ((starRingEnd ℂ) (φ x) * (fderiv ℝ u x) (unit 0) + (starRingEnd ℂ) ((fderiv ℝ φ x) (unit 0)) * u x) - I * (↑(chi (x.ofLp 2)) * ((starRingEnd ℂ) (φ x) * (fderiv ℝ u x) (unit 1) + (starRingEnd ℂ) ((fderiv ℝ φ x) (unit 1)) * u x))
    have e' := congrArg conj (e x)
    --> e' : (starRingEnd ℂ) ((fderiv ℝ φ x) (unit 0) + I * (fderiv ℝ φ x) (unit 1) - ↑bb * (starRingEnd ℂ) (ww x) * φ x) = (starRingEnd ℂ) (2 * ↑bb * ↑s * phi p.1 p.2 x)
    have b2 : (bb : ℂ) ^ 2 = 750 := mod_cast bb_sq
    simp only [map_sub, map_add, map_mul, conj_I, conj_ofReal, conj_conj, map_ofNat] at e'
    --> e' : (starRingEnd ℂ) ((fderiv ℝ φ x) (unit 0)) + -I * (starRingEnd ℂ) ((fderiv ℝ φ x) (unit 1)) - ↑bb * ww x * (starRingEnd ℂ) (φ x) = 2 * ↑bb * ↑s * (starRingEnd ℂ) (phi p.1 p.2 x)
    simp [Am, DD, AA]; rw [ww] at e'
    --> e' : … - ↑bb * (↑bb * (↑(x.ofLp 0) - I * ↑(x.ofLp 1))) * (starRingEnd ℂ) (φ x) = …
    --> ⊢ ↑(chi (x.ofLp 2)) * ((starRingEnd ℂ) (φ x) * ((fderiv ℝ u x) (unit 0) + I * (-(1500 * ↑(x.ofLp 1)) / 2) * u x + -(I * ((fderiv ℝ u x) (unit 1) + I * (1500 * ↑(x.ofLp 0) / 2) * u x)))) + … = …
    linear_combination chi (x 2) * u x * (-e' - conj (φ x) * (x 0 - I * x 1) * b2 - 750 * x 0 * conj (φ x) * I_sq)
  rw [this]; simp [mul_pow, bb_sq, hs]; /-> ⊢ (2 ^ 2 * 750 = 3000 ∨ NN p.1 p.2.1 = 0) ∨ inner ℂ (bv p.1 p.2) (loc u) = 0 -/ norm_num
theorem bv_on : Orthonormal ℂ fun p : ℤ × Ix => bv p.1 p.2 := …  -- left out, as it's much like another proof
def eps (l : ℤ) (a : Ix) : ℝ := 1500 * NN l a.1 + (a.2 * dk) ^ 2 / 2
theorem kin_lower (h : CTest u) (s : Finset (ℤ × Ix)) :
    ∑ p ∈ s, eps p.1 p.2 * ‖inner ℂ (bv p.1 p.2) (loc u)‖ ^ 2 ≤ KE u - 750 * (∫ x, ‖u x‖ ^ 2) + ∫ x, ims (x 2) * ‖u x‖ ^ 2 := by
  have a : ∑ p ∈ s, 3000 * NN p.1 p.2.1 * ‖inner ℂ (bv p.1 p.2) (loc u)‖ ^ 2 ≤ ∫ x, ‖Am u x‖ ^ 2 := by
    have b := bv_on.sum_inner_products_le (loc (Am u)) (s := (s.filter fun p => NN p.1 p.2.1 ≠ 0).image dn)
    --> b : ∑ i ∈ Finset.image dn ({p ∈ s | NN p.1 p.2.1 ≠ 0}), ‖inner ℂ (bv i.1 i.2) (loc (Am u))‖ ^ 2 ≤ ‖loc (Am u)‖ ^ 2
    rw [Finset.sum_image (by
      --> ⊢ Set.InjOn dn ↑({p ∈ s | NN p.1 p.2.1 ≠ 0})
      rintro ⟨l, n, k⟩ h1 ⟨l', n', k'⟩ h2 e
      --> l : ℤ;  n : ℕ;  k : ℤ;  h1 : (l, n, k) ∈ ↑({p ∈ s | NN p.1 p.2.1 ≠ 0});  l' : ℤ;  n' : ℕ;  k' : ℤ
      --> h2 : (l', n', k') ∈ ↑({p ∈ s | NN p.1 p.2.1 ≠ 0});  e : dn (l, n, k) = dn (l', n', k')
      --> ⊢ (l, n, k) = (l', n', k')
      replace h1 := Finset.mem_filter.1 h1; replace h2 := Finset.mem_filter.1 h2
      --> h1 : (l, n, k) ∈ s ∧ NN (l, n, k).1 (l, n, k).2.1 ≠ 0
      --> h2 : (l', n', k') ∈ s ∧ NN (l', n', k').1 (l', n', k').2.1 ≠ 0
      simp only [NN, dn, Prod.mk.injEq] at h1 h2 e ⊢
      --> h1 : (l, n, k) ∈ s ∧ n + (-l).toNat ≠ 0;  h2 : (l', n', k') ∈ s ∧ n' + (-l').toNat ≠ 0
      --> e : l + 1 = l' + 1 ∧ ((if 0 ≤ l then n - 1 else n) = if 0 ≤ l' then n' - 1 else n') ∧ k = k'
      --> ⊢ l = l' ∧ n = n' ∧ k = k'
      obtain rfl : l = l' := by omega
      --> ⊢ l = l ∧ n = n' ∧ k = k'
      refine ⟨rfl, ?_, e.2.2⟩; have := e.2.1; have := h1.2; have := h2.2; grind), Finset.sum_filter, (loc_spec h.Am).2] at b
    --> b : (∑ a ∈ s, if NN a.1 a.2.1 ≠ 0 then ‖inner ℂ (bv (dn a).1 (dn a).2) (loc (Am u))‖ ^ 2 else 0) ≤ ∫ (x : Space), chi (x.ofLp 2) ^ 2 * ‖Am u x‖ ^ 2
    refine le_trans (le_of_eq (Finset.sum_congr rfl fun p _ => ?_)) (b.trans (integral_mono (h.Am.sq.rapid.slow_mul (chi_temp.slow.pow 2)).integrable
      h.Am.sq.integrable fun x => mul_le_of_le_one_left (by positivity) (Real.cos_sq_le_one _)))
    --> p : ℤ × Ix;  x✝ : p ∈ s
    --> ⊢ … = if NN p.1 p.2.1 ≠ 0 then ‖inner ℂ (bv (dn p).1 (dn p).2) (loc (Am u))‖ ^ 2 else 0
    by_cases z : NN p.1 p.2.1 = 0
    --> z : NN p.1 p.2.1 = 0
    · simp [z]
    --> z : ¬NN p.1 p.2.1 = 0
    · rw [if_pos z, ladder h p z]
  have b : ∑ p ∈ s, (p.2.2 * dk) ^ 2 * ‖inner ℂ (bv p.1 p.2) (loc u)‖ ^ 2 ≤ (∫ x, ‖DD 2 u x‖ ^ 2) + 2 * ∫ x, ims (x 2) * ‖u x‖ ^ 2 := by
    have m : MemLp (fun x => chi (x 2) * fderiv ℝ u x (unit 2) + pd (unit 2) (fun x : Space => chi (x 2)) x * u x) 2 :=
      (slow_int chi_temp.slow (h.fd _)).2.add (slow_int (Slow.pd chi_temp _) h).2
    obtain ⟨v1, v2⟩ := slab_vec m fun x hx => by simp [off_slab hx]
    --> v1 : ∀ (l : ℤ) (a : Ix), inner ℂ (bv l a) (vec mu fun x => ↑(chi (x.ofLp 2)) * (fderiv ℝ u x) (unit 2) + ↑(pd (unit 2) (fun x => chi (x.ofLp 2)) x) * u x) = ∫ (x : Space), (starRingEnd ℂ) (phi l a x) * (↑(chi (x.ofLp 2)) * (fderiv ℝ u x) (unit 2) + ↑(pd (unit 2) (fun x => chi (x.ofLp 2)) x) * u x)
    --> v2 : ‖vec mu fun x => ↑(chi (x.ofLp 2)) * (fderiv ℝ u x) (unit 2) + ↑(pd (unit 2) (fun x => chi (x.ofLp 2)) x) * u x‖ ^ 2 = ∫ (x : Space), ‖↑(chi (x.ofLp 2)) * (fderiv ℝ u x) (unit 2) + ↑(pd (unit 2) (fun x => chi (x.ofLp 2)) x) * u x‖ ^ 2
    have i := (h.sq.rapid.slow_mul ims_slow).integrable.const_mul 2
    --> i : Integrable (fun x => 2 * (ims (x.ofLp 2) * ‖u x‖ ^ 2)) volume
    rw [← integral_const_mul, ← integral_add (h.DD 2).sq.integrable i]
    --> ⊢ … ≤ ∫ (a : Space), ‖DD 2 u a‖ ^ 2 + 2 * (ims (a.ofLp 2) * ‖u a‖ ^ 2)
    refine le_trans (le_of_eq (Finset.sum_congr rfl fun p _ => ?_)) (((bv_on.sum_inner_products_le _ (s := s)).trans_eq v2).trans
      (integral_mono_ae (m.integrable_norm_pow two_ne_zero) ((h.DD 2).sq.integrable.fun_add i) ?_))
    --> p : ℤ × Ix;  x✝ : p ∈ s
    --> ⊢ … = ‖inner ℂ (bv p.1 p.2) (vec mu fun x => ↑(chi (x.ofLp 2)) * (fderiv ℝ u x) (unit 2) + ↑(pd (unit 2) (fun x => chi (x.ofLp 2)) x) * u x)‖ ^ 2
    · have k : ContDiff ℝ (⊤ : ℕ∞) fun x => conj (phi p.1 p.2 x) := conj_smooth.comp (phi_smooth _ _)
      have e := ibp h (phi_smooth p.1 p.2) (unit 2)
      --> e : ∫ (x : Space), ↑(chi (x.ofLp 2)) * ((starRingEnd ℂ) (phi p.1 p.2 x) * (fderiv ℝ u x) (unit 2) + (starRingEnd ℂ) ((fderiv ℝ (phi p.1 p.2) x) (unit 2)) * u x) = -∫ (x : Space), ↑(pd (unit 2) (fun x => chi (x.ofLp 2)) x) * ((starRingEnd ℂ) (phi p.1 p.2 x) * u x)
      have i1 := (slow_int chi_temp.slow ((h.fd (unit 2)).mul k)).1
      --> i1 : Integrable (fun x => ↑(chi (x.ofLp 2)) * ((starRingEnd ℂ) (phi p.1 p.2 x) * (fderiv ℝ u x) (unit 2))) volume
      have r (x : Space) : chi (x 2) * (conj (fderiv ℝ (phi p.1 p.2) x (unit 2)) * u x) = -(p.2.2 * dk * I) * (chi (x 2) * (conj (phi p.1 p.2 x) * u x)) := by
        simp [(phi_fd _ _ _).1]; /-> ⊢ ↑(chi (x.ofLp 2)) * (↑p.2.2 * ↑dk * I * (starRingEnd ℂ) (phi p.1 p.2 x) * u x) = ↑p.2.2 * ↑dk * I * … -/ ring
      simp only [mul_add, r] at e
      --> e : ∫ (x : Space), ↑(chi (x.ofLp 2)) * ((starRingEnd ℂ) (phi p.1 p.2 x) * (fderiv ℝ u x) (unit 2)) + -(↑p.2.2 * ↑dk * I) * (↑(chi (x.ofLp 2)) * …) = -∫ (x : Space), ↑(pd (unit 2) (fun x => chi (x.ofLp 2)) x) * ((starRingEnd ℂ) (phi p.1 p.2 x) * u x)
      rw [integral_add i1 ((slow_int chi_temp.slow (h.mul k)).1.const_mul _), integral_const_mul, ← (loc_spec h).1] at e
      --> e : (∫ (a : Space), ↑(chi (a.ofLp 2)) * ((starRingEnd ℂ) (phi p.1 p.2 a) * (fderiv ℝ u a) (unit 2))) + -(↑p.2.2 * ↑dk * I) * inner ℂ (bv p.1 p.2) (loc u) = …
      simp only [v1, mul_add, mul_left_comm (conj _)]
      --> ⊢ … = ‖∫ (x : Space), ↑(chi (x.ofLp 2)) * ((starRingEnd ℂ) (phi p.1 p.2 x) * (fderiv ℝ u x) (unit 2)) + … * ((starRingEnd ℂ) (phi p.1 p.2 x) * u x)‖ ^ 2
      rw [integral_add i1 (slow_int (Slow.pd chi_temp _) (h.mul k)).1, eq_sub_of_add_eq e]; /-> ⊢ … = ‖(-∫ (x : Space), …) - -(↑p.2.2 * ↑dk * I) * inner ℂ (bv p.1 p.2) (loc u) + ∫ (a : Space), ↑(pd (unit 2) (fun x => chi (x.ofLp 2)) a) * ((starRingEnd ℂ) (phi p.1 p.2 a) * u a)‖ ^ 2 -/ simp [mul_pow]
    --> ⊢ (fun x => ‖↑(chi (x.ofLp 2)) * (fderiv ℝ u x) (unit 2) + ↑(pd (unit 2) (fun x => chi (x.ofLp 2)) x) * u x‖ ^ 2) ≤ᵐ[volume] fun a => …
    · filter_upwards [chi_pd] with x hx
      --> x : Space
      --> hx : ∀ (v : Space), |pd v (fun x => chi (x.ofLp 2)) x| ≤ |Real.sin (th (x.ofLp 2))| * (s0 * |v.ofLp 2|)
      --> ⊢ … ≤ ‖DD 2 u x‖ ^ 2 + 2 * (ims (x.ofLp 2) * ‖u x‖ ^ 2)
      replace hx := hx (unit 2)
      --> hx : |pd (unit 2) (fun x => chi (x.ofLp 2)) x| ≤ |Real.sin (th (x.ofLp 2))| * (s0 * |(unit 2).ofLp 2|)
      rw [show unit 2 2 = 1 by simp [unit], abs_one, mul_one] at hx
      --> hx : |pd (unit 2) (fun x => chi (x.ofLp 2)) x| ≤ |Real.sin (th (x.ofLp 2))| * s0
      rw [show DD 2 u x = fderiv ℝ u x (unit 2) by simp [DD, AA]]
      --> ⊢ … ≤ ‖(fderiv ℝ u x) (unit 2)‖ ^ 2 + 2 * (ims (x.ofLp 2) * ‖u x‖ ^ 2)
      grw [norm_add_le]; simp only [norm_mul, norm_real, Real.norm_eq_abs]; grw [hx]
      --> ⊢ (|chi (x.ofLp 2)| * ‖(fderiv ℝ u x) (unit 2)‖ + |Real.sin (th (x.ofLp 2))| * s0 * ‖u x‖) ^ 2 ≤ …
      unfold ims chi; split_ifs with z
      --> z : |x.ofLp 2| ≤ 1.75
      --> ⊢ (|Real.cos (th (x.ofLp 2))| * ‖(fderiv ℝ u x) (unit 2)‖ + …) ^ 2 ≤ ‖(fderiv ℝ u x) (unit 2)‖ ^ 2 + 2 * (0 * ‖u x‖ ^ 2)
      · simp [th_in z]
      --> z : ¬|x.ofLp 2| ≤ 1.75
      --> ⊢ (|Real.cos (th (x.ofLp 2))| * ‖(fderiv ℝ u x) (unit 2)‖ + …) ^ 2 ≤ ‖(fderiv ℝ u x) (unit 2)‖ ^ 2 + 2 * (s0 ^ 2 / 2 * ‖u x‖ ^ 2)
      · have := Real.cos_sq_add_sin_sq (th (x 2))
        --> this : Real.cos (th (x.ofLp 2)) ^ 2 + Real.sin (th (x.ofLp 2)) ^ 2 = 1
        rw [← sq_abs, ← sq_abs (Real.sin _)] at this
        --> this : |Real.cos (th (x.ofLp 2))| ^ 2 + |Real.sin (th (x.ofLp 2))| ^ 2 = 1
        linear_combination sq_nonneg (|Real.sin (th (x 2))| * ‖fderiv ℝ u x (unit 2)‖ - |Real.cos (th (x 2))| * s0 * ‖u x‖) +
          (‖fderiv ℝ u x (unit 2)‖ ^ 2 + s0 ^ 2 * ‖u x‖ ^ 2) * this
  have := add_le_add a b
  --> this : ∑ p ∈ s, 3000 * ↑(NN p.1 p.2.1) * ‖inner ℂ (bv p.1 p.2) (loc u)‖ ^ 2 + ∑ p ∈ s, (↑p.2.2 * dk) ^ 2 * ‖inner ℂ (bv p.1 p.2) (loc u)‖ ^ 2 ≤ (∫ (x : Space), ‖Am u x‖ ^ 2) + ((∫ (x : Space), ‖DD 2 u x‖ ^ 2) + 2 * ∫ (x : Space), ims (x.ofLp 2) * ‖u x‖ ^ 2)
  rw [← Finset.sum_add_distrib, Finset.sum_congr rfl (g := fun p => 2 * (eps p.1 p.2 * ‖inner ℂ (bv p.1 p.2) (loc u)‖ ^ 2)) fun p _ => by rw [eps]; /-> this : ∑ x ∈ s, (3000 * ↑(NN x.1 x.2.1) * ‖inner ℂ (bv x.1 x.2) (loc u)‖ ^ 2 + (↑x.2.2 * dk) ^ 2 * ‖inner ℂ (bv x.1 x.2) (loc u)‖ ^ 2) ≤ …;  p : ℤ × Ix;  x✝ : p ∈ s  ⊢ 3000 * ↑(NN p.1 p.2.1) * ‖inner ℂ (bv p.1 p.2) (loc u)‖ ^ 2 + (↑p.2.2 * dk) ^ 2 * ‖inner ℂ (bv p.1 p.2) (loc u)‖ ^ 2 = 2 * ((1500 * ↑(NN p.1 p.2.1) + (↑p.2.2 * dk) ^ 2 / 2) * ‖inner ℂ (bv p.1 p.2) (loc u)‖ ^ 2) -/ ring,
    ← Finset.mul_sum] at this
  --> this : 2 * ∑ i ∈ s, eps i.1 i.2 * ‖inner ℂ (bv i.1 i.2) (loc u)‖ ^ 2 ≤ …
  rw [KE_eq h]; /-> ⊢ … ≤ (((∫ (x : Space), ‖Am u x‖ ^ 2) / 2 + (∫ (x : Space), ‖DD 2 u x‖ ^ 2) / 2 + 750 * ∫ (x : Space), ‖u x‖ ^ 2) - 750 * ∫ (x : Space), ‖u x‖ ^ 2) + … -/ linarith
end Be
end
end

-- Module Sym
section
set_option maxHeartbeats 300000
set_option autoImplicit false
noncomputable section
namespace Be
open ComplexConjugate QM Function Finset
variable {N : ℕ} {ψ : Config N → ℂ}
def DN (i : Fin N) (k : Fin 3) (ψ : Config N → ℂ) (x : Config N) : ℂ := fderiv ℝ ψ x (unitOf i k) + Complex.I * (AA (x i) k : ℝ) * ψ x
def Anti (ψ : Config N → ℂ) : Prop := ∀ i j, i ≠ j → ∀ x, ψ (x ∘ Equiv.swap i j) = -ψ x
theorem Anti.perm (h : Anti ψ) (σ : Equiv.Perm (Fin N)) (x) : ψ (x ∘ σ) = ((Equiv.Perm.sign σ : ℤ) : ℝ) * ψ x := by
  induction σ using Equiv.Perm.swap_induction_on generalizing x with
  --> ⊢ ψ (x ∘ ⇑1) = ↑↑↑(Equiv.Perm.sign 1) * ψ x
  | one => simp
  --> f : Equiv.Perm (Fin N);  i j : Fin N;  e : i ≠ j
  --> ih : ∀ (x : Fin N → Space), ψ (x ∘ ⇑f) = ↑↑↑(Equiv.Perm.sign f) * ψ x
  --> ⊢ ψ (x ∘ ⇑(Equiv.swap i j * f)) = ↑↑↑(Equiv.Perm.sign (Equiv.swap i j * f)) * ψ x
  | swap_mul f i j e ih => rw [Equiv.Perm.coe_mul, ← comp_assoc, ih, h i j e]; /-> ⊢ ↑↑↑(Equiv.Perm.sign f) * -ψ x = ↑↑↑(Equiv.Perm.sign (Equiv.swap i j * f)) * ψ x -/ simp [e]
theorem Anti.norm (h : Anti ψ) (σ : Equiv.Perm (Fin N)) (x) : ‖ψ (x ∘ σ)‖ = ‖ψ x‖ := by
  rw [h.perm]; /-> ⊢ ‖↑↑↑(Equiv.Perm.sign σ) * ψ x‖ = ‖ψ x‖ -/ rcases Int.units_eq_one_or (Equiv.Perm.sign σ) with h | h <;> simp [h]
theorem DN_upd (h : Differentiable ℝ ψ) (i k x y) : DN i k ψ (update x i y) = DD k (fun y => ψ (update x i y)) y := by
  have := ((h _).hasFDerivAt.comp y (hasFDerivAt_update (𝕜 := ℝ) x (i := i) y)).fderiv
  --> this : fderiv ℝ (ψ ∘ update x i) y = fderiv ℝ ψ (update x i y) ∘SL ContinuousLinearMap.pi (Pi.single i (ContinuousLinearMap.id ℝ Space))
  rw [comp_def] at this; rw [DD, this, DN, update_self]
  --> this : fderiv ℝ (fun x_1 => ψ (update x i x_1)) y = …
  --> ⊢ (fderiv ℝ ψ (update x i y)) (unitOf i k) + Complex.I * ↑((AA y).ofLp k) * ψ (update x i y) = (fderiv ℝ ψ (update x i y) ∘SL ContinuousLinearMap.pi (Pi.single i (ContinuousLinearMap.id ℝ Space))) (unit k) + Complex.I * ↑((AA y).ofLp k) * ψ (update x i y)
  refine congrArg (· + _) (congrArg (fderiv ℝ ψ (update x i y)) (funext fun j => ?_))
  --> j : Fin N
  --> ⊢ unitOf i k j = ↑(ContinuousLinearMap.pi (Pi.single i (ContinuousLinearMap.id ℝ Space))) (unit k) j
  by_cases e : j = i <;> simp [unitOf, e]
theorem int_perm (σ : Equiv.Perm (Fin N)) (G : Config N → ℝ) : ∫ x : Config N, G (x ∘ σ) = ∫ x, G x :=
  (volume_preserving_arrowCongr' σ.symm (.refl Space) (.id _)).integral_comp' G
theorem Anti.kin (h : Anti ψ) (d : Differentiable ℝ ψ) (i j k) : ∫ x, ‖DN i k ψ x‖ ^ 2 = ∫ x, ‖DN j k ψ x‖ ^ 2 := by
  by_cases e : i = j; /-> e : i = j -/ rw [e]
  --> e : ¬i = j
  rw [← int_perm (Equiv.swap i j)]; congr 1; ext x
  --> x : Config N  ⊢ ‖DN i k ψ (x ∘ ⇑(Equiv.swap i j))‖ ^ 2 = ‖DN j k ψ x‖ ^ 2
  have a := DN_upd d i k (x ∘ Equiv.swap i j) (x j)
  --> a : DN i k ψ (update (x ∘ ⇑(Equiv.swap i j)) i (x j)) = DD k (fun y => ψ (update (x ∘ ⇑(Equiv.swap i j)) i y)) (x j)
  have b := DN_upd d j k x (x j)
  --> b : DN j k ψ (update x j (x j)) = DD k (fun y => ψ (update x j y)) (x j)
  have c (y) : update (x ∘ Equiv.swap i j) i y = update x j y ∘ Equiv.swap i j := by simp [update_comp_equiv]
  simp only [c, update_eq_self, h i j e] at a b
  --> a : DN i k ψ (x ∘ ⇑(Equiv.swap i j)) = DD k (fun y => -ψ (update x j y)) (x j)
  --> b : DN j k ψ x = DD k (fun y => ψ (update x j y)) (x j)
  rw [a, b, ← norm_neg]; /-> ⊢ ‖-DD k (fun y => -ψ (update x j y)) (x j)‖ ^ 2 = ‖DD k (fun y => ψ (update x j y)) (x j)‖ ^ 2 -/ simp [DD, add_comm]
def KN (ψ : Config N → ℂ) : ℝ := ∑ i, ∑ k, (∫ x, ‖DN i k ψ x‖ ^ 2) / 2
def PN (V : Config N → ℝ) (ψ : Config N → ℂ) : ℝ := ∫ x, V x * ‖ψ x‖ ^ 2
theorem Anti.pot (h : Anti ψ) (σ : Equiv.Perm (Fin N)) (V : Config N → ℝ) : PN V ψ = PN (fun x => V (x ∘ σ)) ψ := by
  rw [PN, ← int_perm σ]; /-> ⊢ ∫ (x : Config N), V (x ∘ ⇑σ) * ‖ψ (x ∘ ⇑σ)‖ ^ 2 = PN (fun x => V (x ∘ ⇑σ)) ψ -/ simp only [h.norm, PN]
theorem CTest.DN (h : CTest ψ) (i k) : CTest (DN i k ψ) :=
  (h.fd _).add (h.mul (by fin_cases k <;> simp [AA] <;> fun_prop))
theorem CTest.upd (h : CTest ψ) (x i) : CTest fun y => ψ (update x i y) :=
  ⟨h.1.comp (contDiff_update _ x i), h.2.comp_isClosedEmbedding (isClosedEmbedding_update x i)⟩
def VV : Config 40 → ℝ := (molecule 40 0 nuclei).potential
theorem VV_w : Weight VV := Weight.molecule _ _
def RR (a : ℕ) : ℝ := 0.28 * a - 1.26
def RS (a : ℕ) : Space := !₂[0, 0, RR a]
def Enn : ℝ := 486100 / 441
theorem VV_eq (x) : VV x = ∑ i, ∑ j ∈ Iio i, 1 / ‖x i - x j‖ - ∑ i, ∑ a ∈ range 10, 4 * (1 / ‖x i - RS a‖) + Enn := by
  have n (a b : ℝ) : ‖(!₂[0, 0, a] : Space) - !₂[0, 0, b]‖ = |a - b| := by simp [EuclideanSpace.norm_eq, Fin.sum_univ_three, Real.sqrt_sq_eq_abs]
  have e : nuclearRepulsion nuclei = Enn := by
    simp only [nuclei, nuclearRepulsion, List.map, List.sum_cons, List.sum_nil, n, Enn]; norm_num
  have l : nuclei = (List.range 10).map fun a => (4, RS a) := by simp [nuclei, List.range_succ, RS, RR]; /-> ⊢ -0.98 = 0.28 - 1.26 ∧ -0.7 = 0.28 * 2 - 1.26 ∧ -0.42 = 0.28 * 3 - 1.26 ∧ -0.14 = 0.28 * 4 - 1.26 ∧ 0.14 = 0.28 * 5 - 1.26 ∧ 0.42 = 0.28 * 6 - 1.26 ∧ 0.7 = 0.28 * 7 - 1.26 ∧ 0.98 = 0.28 * 8 - 1.26 ∧ 1.26 = 0.28 * 9 - 1.26 -/ norm_num
  rw [← e, ← sum_sub_distrib]; simp only [VV, molecule, coulomb, mul_one_div]; rw [l, ]; /-> ⊢ ∑ i, (∑ j < i, 1 / ‖x i - x j‖ - (List.map (fun n => n.1 / ‖x i - n.2‖) (List.map (fun a => (4, RS a)) (List.range 10))).sum) + nuclearRepulsion (List.map (fun a => (4, RS a)) (List.range 10)) = ∑ x_1, (∑ j < x_1, 1 / ‖x x_1 - x j‖ - ∑ x_2 ∈ range 10, 4 / ‖x x_1 - RS x_2‖) + nuclearRepulsion (List.map (fun a => (4, RS a)) (List.range 10)) -/ rfl
def States : Set ℝ := {E | ∃ ψ : Config 40 → ℂ, CTest ψ ∧ Anti ψ ∧ ∫ x, ‖ψ x‖ ^ 2 = 1 ∧ E = KN ψ + PN VV ψ}
theorem quantity_eq : quantity = sInf States - 30000 := by
  have e {ψ : Config 40 → ℂ} (h : CTest ψ) : ∫ x, (∑ i, ∑ k, ‖DN i k ψ x‖ ^ 2 / (2 * 1) + VV x * ‖ψ x‖ ^ 2) = KN ψ + PN VV ψ := by
    have a (i k) (_ : k ∈ univ) := (h.DN i k).sq.integrable.div_const 2
    --> a : ∀ (i : Fin 40), ∀ k ∈ univ, Integrable (fun x => ‖DN i k ψ x‖ ^ 2 / 2) volume
    have b (i) (_ : i ∈ univ) := integrable_finsetSum _ (a i)
    --> b : ∀ i ∈ univ, Integrable (fun a => ∑ i_1, ‖DN i i_1 ψ a‖ ^ 2 / 2) volume
    rw [mul_one, integral_add (integrable_finsetSum _ b) (VV_w.mul_rapid h.sq.rapid).integrable, integral_finsetSum _ b]
    --> ⊢ (∑ i, ∫ (a : Config 40), ∑ i_1, ‖DN i i_1 ψ a‖ ^ 2 / 2) + ∫ (a : Config 40), VV a * ‖ψ a‖ ^ 2 = KN ψ + PN VV ψ
    simp only [integral_finsetSum _ (a _), integral_div, KN, PN]
  have p (ψ : Config 40 → ℂ) : Anti ψ ↔ Pauli 0 (fun x => (ψ x).re) ∧ Pauli 0 fun x => (ψ x).im := by
    simp [Anti, Pauli, Complex.ext_iff, forall_and]
  rw [quantity, energyInField, sub_eq_add_neg (sInf _)]; refine congrArg₂ _ (congrArg sInf (Set.ext fun E => exists_congr fun ψ => ?_)) (by norm_num)
  --> E : ℝ;  ψ : (Fin 40 → Space) → ℂ  ⊢ (long)
  exact ⟨fun ⟨a, b, c, d, f, g⟩ => ⟨⟨a, b⟩, (p ψ).2 ⟨c, d⟩, f, g.trans (e ⟨a, b⟩)⟩,
    fun ⟨a, b, c, d⟩ => ⟨a.1, a.2, ((p ψ).1 b).1, ((p ψ).1 b).2, c, d.trans (e a).symm⟩⟩
variable {V W : Config N → ℝ}
theorem PN_add (h : Rapid fun x => ‖ψ x‖ ^ 2) (a : Weight V) (b : Weight W) : PN (fun x => V x + W x) ψ = PN V ψ + PN W ψ := by
  simp only [PN, add_mul]; /-> ⊢ ∫ (x : Config N), V x * ‖ψ x‖ ^ 2 + W x * ‖ψ x‖ ^ 2 = (∫ (x : Config N), V x * ‖ψ x‖ ^ 2) + ∫ (x : Config N), W x * ‖ψ x‖ ^ 2 -/ exact integral_add (a.mul_rapid h).integrable (b.mul_rapid h).integrable
theorem PN_sum {ι : Type} {s : Finset ι} {V : ι → Config N → ℝ} (h : Rapid fun x => ‖ψ x‖ ^ 2) (a : ∀ i, Weight (V i)) :
    PN (fun x => ∑ i ∈ s, V i x) ψ = ∑ i ∈ s, PN (V i) ψ := by
  simp only [PN, sum_mul]; /-> ⊢ ∫ (x : Config N), ∑ i ∈ s, V i x * ‖ψ x‖ ^ 2 = ∑ i ∈ s, ∫ (x : Config N), V i x * ‖ψ x‖ ^ 2 -/ exact integral_finsetSum _ fun i _ => ((a i).mul_rapid h).integrable
theorem PN_one {v : Space → ℝ} (h : Rapid fun x => ‖ψ x‖ ^ 2) (a : Anti ψ) (w : Weight v) (j) :
    PN (fun x => ∑ i, v (x i)) ψ = N * PN (fun x => v (x j)) ψ := by
  rw [PN_sum h fun i => w.comp (Onto.apply i), sum_congr rfl fun i _ => a.pot (Equiv.swap i j) _]; /-> ⊢ ∑ i, PN (fun x => v ((x ∘ ⇑(Equiv.swap i j)) i)) ψ = ↑N * PN (fun x => v (x j)) ψ -/ simp
theorem KN_one (a : Anti ψ) (d : Differentiable ℝ ψ) (j) : KN ψ = N * ∑ k, (∫ x, ‖DN j k ψ x‖ ^ 2) / 2 := by
  rw [KN, sum_congr rfl fun i _ => sum_congr rfl fun k _ => congrArg (· / 2) (a.kin d i j k)]; /-> ⊢ ∑ i, ∑ k, (∫ (x : Config N), ‖DN j k ψ x‖ ^ 2) / 2 = ↑N * ∑ k, (∫ (x : Config N), ‖DN j k ψ x‖ ^ 2) / 2 -/ simp
theorem sum_pairs (f : Fin N → Fin N → ℝ) : ∑ i, ∑ j ∈ Iio i, (f i j + f j i) = ∑ i, ∑ j, f i j - ∑ i, f i i := by
  have s : ∑ i, ∑ j ∈ Iio i, f j i = ∑ i, ∑ j ∈ Ioi i, f i j := sum_comm' (by simp)
  simp only [sum_add_distrib, s]; rw [← sum_add_distrib, ← sum_sub_distrib]
  refine sum_congr rfl fun i _ => ?_
  rw [← sum_erase_eq_sub (mem_univ i), ← sum_union (disjoint_Ioi_Iio i).symm]; congr 1; ext j; simp
theorem pair_const (c : ℝ) : ∑ i : Fin N, ∑ _ ∈ Iio i, c = N * (N - 1) / 2 * c := by
  have := sum_pairs fun _ _ : Fin N => c / 2
  rw [add_halves] at this; rw [this]; simp; ring
end Be
end
end

-- Module Wave
section
set_option maxHeartbeats 300000
set_option autoImplicit false
noncomputable section
namespace Be
open ComplexConjugate QM Function Finset
section
variable {E F : Type} [NormedAddCommGroup E] [NormedSpace ℝ E] [MeasureSpace E] [BorelSpace E] [FiniteDimensional ℝ E] [(volume : Measure E).IsAddHaarMeasure]
  [NormedAddCommGroup F] [NormedSpace ℝ F] [MeasureSpace F] [BorelSpace F] [FiniteDimensional ℝ F] [(volume : Measure F).IsAddHaarMeasure]
  {f g : E → ℂ} {V : E → ℝ} {ι κ : Type}
structure CTr (f : E → ℂ) : Prop where
  diff : Differentiable ℝ f
  re : Trial fun x => (f x).re
  im : Trial fun x => (f x).im
structure CR (f : E → ℂ) : Prop where
  re : Rapid fun x => (f x).re
  im : Rapid fun x => (f x).im
theorem CTr.cr (h : CTr f) : CR f := ⟨h.re.rapid, h.im.rapid⟩
theorem CR.sq (h : CR f) : Rapid fun x => ‖f x‖ ^ 2 := by simp only [nsq]; /-> ⊢ Rapid fun x => (f x).re ^ 2 + (f x).im ^ 2 -/ exact (h.re.pow 2).add (h.im.pow 2)
theorem CTr.sum {s : Finset ι} {f : ι → E → ℂ} (h : ∀ i, CTr (f i)) : CTr fun x => ∑ i ∈ s, f i x :=
  ⟨.fun_sum fun i _ => (h i).1, by simpa using Trial.sum s fun i _ => (h i).re, by simpa using Trial.sum s fun i _ => (h i).im⟩
theorem CTr.mul (h : CTr f) (d : Differentiable ℝ g) (a : Tempered fun x => (g x).re) (b : Tempered fun x => (g x).im) : CTr fun x => g x * f x :=
  ⟨d.mul h.1, (h.re.tempered_mul a).sub (h.im.tempered_mul b), (h.im.tempered_mul a).add (h.re.tempered_mul b)⟩
theorem CTr.cmul (h : CTr f) (c : ℂ) : CTr fun x => c * f x := h.mul (differentiable_const c) (.const _) (.const _)
theorem CR.tensor {g : F → ℂ} (h : CR f) (k : CR g) : CR fun p : E × F => f p.1 * g p.2 :=
  ⟨(h.re.tensor k.re).sub (h.im.tensor k.im), (h.re.tensor k.im).add (h.im.tensor k.re)⟩
def o1 (V : E → ℝ) (f g : E → ℂ) : ℂ := ∫ x, V x * (conj (f x) * g x)
theorem o1_int (w : Weight V) (h : CR f) (k : CR g) : Integrable fun x => V x * (conj (f x) * g x) := by
  refine Integrable.re_im_iff.1 ⟨?_, ?_⟩
  --> ⊢ Integrable (fun x => RCLike.re (↑(V x) * ((starRingEnd ℂ) (f x) * g x))) volume
  · simpa using (w.mul_rapid ((h.re.mul_slow k.re.slow).add (h.im.mul_slow k.im.slow))).integrable
  --> ⊢ Integrable (fun x => RCLike.im (↑(V x) * ((starRingEnd ℂ) (f x) * g x))) volume
  · simpa [sub_eq_add_neg] using (w.mul_rapid ((h.re.mul_slow k.im.slow).sub (h.im.mul_slow k.re.slow))).integrable
theorem o1_sum (w : Weight V) {f : ι → E → ℂ} {g : κ → E → ℂ} (h : ∀ i, CR (f i)) (k : ∀ i, CR (g i)) (s t) (c : ι → ℝ) (d : κ → ℝ) :
    o1 V (fun x => ∑ i ∈ s, c i * f i x) (fun x => ∑ j ∈ t, d j * g j x) = ∑ i ∈ s, ∑ j ∈ t, (c i * d j : ℝ) * o1 V (f i) (g j) := by
  simp only [o1, ← integral_const_mul]; rw [← sum_product', ← integral_finsetSum _ fun _ _ => (o1_int w (h _) (k _)).const_mul _]
  --> ⊢ ∫ (x : E), ↑(V x) * ((starRingEnd ℂ) (∑ i ∈ s, ↑(c i) * f i x) * ∑ j ∈ t, ↑(d j) * g j x) = ∫ (a : E), ∑ i ∈ s ×ˢ t, ↑(c i.1 * d i.2) * (↑(V a) * ((starRingEnd ℂ) (f i.1 a) * g i.2 a))
  congr 1; ext x; rw [map_sum, sum_mul_sum, ← sum_product', mul_sum]
  --> x : E
  --> ⊢ ∑ i ∈ s ×ˢ t, ↑(V x) * ((starRingEnd ℂ) (↑(c i.1) * f i.1 x) * (↑(d i.2) * g i.2 x)) = ∑ i ∈ s ×ˢ t, ↑(c i.1 * d i.2) * (↑(V x) * ((starRingEnd ℂ) (f i.1 x) * g i.2 x))
  exact sum_congr rfl fun _ _ => by simp; /-> x✝¹ : ι × κ;  x✝ : x✝¹ ∈ s ×ˢ t  ⊢ ↑(V x) * (↑(c x✝¹.1) * (starRingEnd ℂ) (f x✝¹.1 x) * (↑(d x✝¹.2) * g x✝¹.2 x)) = ↑(c x✝¹.1) * ↑(d x✝¹.2) * (↑(V x) * ((starRingEnd ℂ) (f x✝¹.1 x) * g x✝¹.2 x)) -/ ring
theorem o1_pot {V : ι → E → ℝ} {s : Finset ι} (w : ∀ i ∈ s, Weight (V i)) (h : CR f) (k : CR g) (c : ι → ℝ) :
    o1 (fun x => ∑ i ∈ s, c i * V i x) f g = ∑ i ∈ s, c i * o1 (V i) f g := by
  simp only [o1, ← integral_const_mul]; rw [← integral_finsetSum _ fun i hi => (o1_int (w i hi) h k).const_mul _]
  --> ⊢ ∫ (x : E), ↑(∑ i ∈ s, c i * V i x) * ((starRingEnd ℂ) (f x) * g x) = ∫ (a : E), ∑ i ∈ s, ↑(c i) * (↑(V i a) * ((starRingEnd ℂ) (f a) * g a))
  simp [sum_mul, mul_assoc]
theorem o1_prod (w : Weight V) {f : ι → E → ℂ} {A B : ι → F → ℂ} (h : ∀ i, CR (f i)) (a : ∀ i, CR (A i)) (b : ∀ i, CR (B i)) (s : Finset ι) :
    ∫ p : E × F, V p.1 * (conj (∑ i ∈ s, f i p.1 * A i p.2) * ∑ i ∈ s, f i p.1 * B i p.2) =
      ∑ i ∈ s, ∑ j ∈ s, o1 V (f i) (f j) * o1 (fun _ => 1) (A i) (B j) := by
  simp only [o1, ← integral_prod_mul]
  --> ⊢ … = ∑ x ∈ s, ∑ j ∈ s, ∫ (z : E × F), ↑(V z.1) * ((starRingEnd ℂ) (f x z.1) * f j z.1) * (↑1 * ((starRingEnd ℂ) (A x z.2) * B j z.2)) ∂volume.prod volume
  rw [← sum_product', ← integral_finsetSum _ fun _ _ => (o1_int w (h _) (h _)).mul_prod (o1_int (.const 1) (a _) (b _))]
  --> ⊢ … = ∫ (a : E × F), ∑ i ∈ s ×ˢ s, ↑(V a.1) * ((starRingEnd ℂ) (f i.1 a.1) * f i.2 a.1) * (↑1 * ((starRingEnd ℂ) (A i.1 a.2) * B i.2 a.2)) ∂volume.prod volume
  refine integral_congr_ae (.of_forall fun x => ?_); dsimp only; rw [map_sum, sum_mul_sum, ← sum_product', mul_sum]
  --> x : E × F
  --> ⊢ ∑ i ∈ s ×ˢ s, ↑(V x.1) * ((starRingEnd ℂ) (f i.1 x.1 * A i.1 x.2) * (f i.2 x.1 * B i.2 x.2)) = ∑ i ∈ s ×ˢ s, ↑(V x.1) * ((starRingEnd ℂ) (f i.1 x.1) * f i.2 x.1) * (↑1 * ((starRingEnd ℂ) (A i.1 x.2) * B i.2 x.2))
  exact sum_congr rfl fun _ _ => by simp; /-> x✝¹ : ι × ι;  x✝ : x✝¹ ∈ s ×ˢ s  ⊢ ↑(V x.1) * ((starRingEnd ℂ) (f x✝¹.1 x.1) * (starRingEnd ℂ) (A x✝¹.1 x.2) * (f x✝¹.2 x.1 * B x✝¹.2 x.2)) = ↑(V x.1) * ((starRingEnd ℂ) (f x✝¹.1 x.1) * f x✝¹.2 x.1) * ((starRingEnd ℂ) (A x✝¹.1 x.2) * B x✝¹.2 x.2) -/ ring
theorem o1_self (V : E → ℝ) (f) : ∫ x, V x * ‖f x‖ ^ 2 = (o1 V f f).re := by
  simp only [o1, Complex.conj_mul']; /-> ⊢ ∫ (x : E), V x * ‖f x‖ ^ 2 = (∫ (x : E), ↑(V x) * ↑‖f x‖ ^ 2).re -/ norm_cast
end
variable {N : ℕ} {ψ : Config N → ℂ}
theorem AA_slow (k) : Slow fun x => AA x k := by fin_cases k <;> simp [AA] <;> fun_prop
theorem CTr.DD {f : Space → ℂ} (h : CTr f) (k) : CR (DD k f) :=
  ⟨by simpa [Be.DD, pd_re h.1, sub_eq_add_neg] using (Rapid.pd h.re (unit k)).sub (h.im.rapid.slow_mul (AA_slow k)),
   by simpa [Be.DD, pd_im h.1] using (Rapid.pd h.im (unit k)).add (h.re.rapid.slow_mul (AA_slow k))⟩
theorem extend_tr {V : Config N → ℝ} {E κ : ℝ} (w : Weight V) (H : ∀ ψ, CTest ψ → Anti ψ → E * PN (fun _ => 1) ψ ≤ κ * KN ψ + PN V ψ) (h : CTr ψ) (a : Anti ψ) :
    E * PN (fun _ => 1) ψ ≤ κ * KN ψ + PN V ψ := by
  obtain ⟨A, hA, pA⟩ := (smoothable_pauli 0).admits h.re fun i j e _ x => by simp [a i j e]
  --> A : ℕ → Config N → ℝ;  hA : Approximates A fun x => (ψ x).re;  pA : ∀ (n : ℕ), Pauli 0 (A n)
  obtain ⟨B, hB, pB⟩ := (smoothable_pauli 0).admits h.im fun i j e _ x => by simp [a i j e]
  --> B : ℕ → Config N → ℝ;  hB : Approximates B fun x => (ψ x).im;  pB : ∀ (n : ℕ), Pauli 0 (B n)
  have r {f : Config N → ℝ} (h : Test f) : CTest fun x => (f x : ℂ) := ⟨ofReal_smooth.comp h.1, h.2.comp_left (g := Complex.ofReal) rfl⟩
  obtain ⟨u, t, ur, ui⟩ : ∃ u : ℕ → Config N → ℂ, (∀ n, CTest (u n)) ∧ (∀ n x, (u n x).re = A n x) ∧ ∀ n x, (u n x).im = B n x :=
    ⟨_, fun n => (r (hA.test n)).add ((r (hB.test n)).mul (w := fun _ => Complex.I) contDiff_const), by simp, by simp⟩
  have P {V : Config N → ℝ} (w : Weight V) : Filter.Tendsto (fun n => PN V (u n)) .atTop (nhds (PN V ψ)) := by
    simpa only [PN, nsq, ur, ui] using (hA.value.sq.add hB.value.sq).integral_mul w
  have S {F : ℕ → Config N → ℝ} {f g} (c : Converges F f) (s : Slow g) : Converges (fun n x => g x * F n x) fun x => g x * f x := by
    refine ⟨fun n => s.1.mul (c.1 n), fun k => ?_, c.3.mono fun x hx => hx.const_mul _⟩
    --> k : ℕ  ⊢ ∃ C, ∀ (n : ℕ) (x : Config N), (1 + ‖x‖) ^ k * |g x * F n x| ≤ C
    obtain ⟨C, m, hC⟩ := s.2
    --> C : ℝ;  m : ℕ;  hC : ∀ (x : Config N), |g x| ≤ C * (1 + ‖x‖) ^ m
    obtain ⟨D, hD⟩ := c.2 (k + m)
    --> D : ℝ;  hD : ∀ (n : ℕ) (x : Config N), (1 + ‖x‖) ^ (k + m) * |F n x| ≤ D
    refine ⟨|C| * D, fun n x => ?_⟩
    --> n : ℕ;  x : Config N  ⊢ (1 + ‖x‖) ^ k * |g x * F n x| ≤ |C| * D
    grw [abs_mul, hC, ← hD n x, ← le_abs_self C]; apply le_of_eq; /-> ⊢ (1 + ‖x‖) ^ k * (C * (1 + ‖x‖) ^ m * |F n x|) = C * ((1 + ‖x‖) ^ (k + m) * |F n x|) -/ ring
  refine le_of_tendsto_of_tendsto' ((P (.const 1)).const_mul E) ((Filter.Tendsto.const_mul κ ?_).add (P w)) fun n => H _ (t n)
    fun i j e x => Complex.ext (by simp [ur, pA n i j e]) (by simp [ui, pB n i j e])
  --> ⊢ Filter.Tendsto (fun n => KN (u n)) Filter.atTop (nhds (KN ψ))
  refine tendsto_finsetSum _ fun i _ => tendsto_finsetSum _ fun k _ => .div_const ?_ 2
  --> i : Fin N;  x✝¹ : i ∈ univ;  k : Fin 3;  x✝ : k ∈ univ
  --> ⊢ Filter.Tendsto (fun n => ∫ (x : Config N), ‖DN i k (u n) x‖ ^ 2) Filter.atTop (nhds (∫ (x : Config N), ‖DN i k ψ x‖ ^ 2))
  have e {ψ : Config N → ℂ} (d : Differentiable ℝ ψ) (x) : ‖DN i k ψ x‖ ^ 2 = (pd (unitOf i k) (fun x => (ψ x).re) x + -AA (x i) k * (ψ x).im) ^ 2 +
      (pd (unitOf i k) (fun x => (ψ x).im) x + AA (x i) k * (ψ x).re) ^ 2 := by rw [nsq]; /-> ⊢ (DN i k ψ x).re ^ 2 + (DN i k ψ x).im ^ 2 = … -/ simp [DN, pd_re d, pd_im d]
  have s : Slow fun x : Config N => AA (x i) k := (AA_slow k).comp (Tempered.apply i)
  simp only [e h.1, e (t _).diff, ur, ui]
  --> ⊢ Filter.Tendsto (fun n => ∫ (x : Config N), (pd (unitOf i k) (fun x => A n x) x + -(AA (x i)).ofLp k * B n x) ^ 2 + (pd (unitOf i k) (fun x => B n x) x + (AA (x i)).ofLp k * A n x) ^ 2) Filter.atTop (nhds (∫ (x : Config N), (pd (unitOf i k) (fun x => (ψ x).re) x + -(AA (x i)).ofLp k * (ψ x).im) ^ 2 + (pd (unitOf i k) (fun x => (ψ x).im) x + (AA (x i)).ofLp k * (ψ x).re) ^ 2))
  exact (((hA.slope _).add (S hB.value s.neg)).sq.add ((hB.slope _).add (S hA.value s)).sq).integral
theorem pair_hardy (h : CTest ψ) {i j : Fin N} (e : j ≠ i) : PN (fun x => 1 / ‖x i - x j‖ ^ 2) ψ ≤ 8 * KN ψ := by
  have a (k) (_ : k ∈ univ) := (h.DN i k).sq.integrable.div_const 2
  --> a : ∀ k ∈ univ, Integrable (fun x => ‖DN i k ψ x‖ ^ 2 / 2) volume
  have w : Weight fun x : Config N => 1 / ‖x i - x j‖ ^ 2 := by simpa using Weight.inv_norm_sq (Onto.pair i j)
  refine ((Slice.one i).integral_le (w.mul_rapid h.sq.rapid).integrable ((integrable_finsetSum _ a).const_mul 8) fun x => ?_).trans ?_
  --> x : Config N
  --> ⊢ ∫ (y : Space), 1 / ‖(Slice.one i).put x y i - (Slice.one i).put x y j‖ ^ 2 * ‖ψ ((Slice.one i).put x y)‖ ^ 2 ≤ ∫ (y : Space), 8 * ∑ i_1, ‖DN i i_1 ψ ((Slice.one i).put x y)‖ ^ 2 / 2
  · simpa only [Slice.one_put, update_self, update_of_ne e, DN_upd h.diff, integral_const_mul, KE] using mag_hardy (h.upd x i) (x j)
  --> ⊢ ∫ (x : Config N), 8 * ∑ i_1, ‖DN i i_1 ψ x‖ ^ 2 / 2 ≤ 8 * KN ψ
  · rw [integral_const_mul, integral_finsetSum _ a]; simp only [integral_div]; gcongr
    --> ⊢ ∑ x, (∫ (a : Config N), ‖DN i x ψ a‖ ^ 2) / 2 ≤ KN ψ
    exact single_le_sum (f := fun i => ∑ k, (∫ x, ‖DN i k ψ x‖ ^ 2) / 2) (fun _ _ => by positivity) (mem_univ i)
theorem variational {V : Config 40 → ℝ} {E η : ℝ} (w : Weight V) (hη : 0 ≤ η) (H : ∀ e ∈ States, E ≤ e)
    (le : ∀ᵐ x, VV x ≤ V x + ∑ i, ∑ j ∈ Iio i, η * (1 / ‖x i - x j‖ ^ 2)) {ψ : Config 40 → ℂ} (h : CTr ψ) (a : Anti ψ) :
    E * PN (fun _ => 1) ψ ≤ (1 + 6240 * η) * KN ψ + PN V ψ := by
  refine extend_tr w (fun ψ h a => ?_) h a
  --> h✝ : CTr ψ✝;  a✝ : Anti ψ✝;  h : CTest ψ
  have w2 (i j : Fin 40) : Weight fun x : Config 40 => η * (1 / ‖x i - x j‖ ^ 2) := by simpa using (Weight.inv_norm_sq (Onto.pair i j)).const_mul η
  have w3 (i : Fin 40) := Weight.sum (Iio i) fun j _ => w2 i j
  --> w3 : ∀ (i : Fin 40), Weight fun x => ∑ i_1 < i, η * (1 / ‖x i - x i_1‖ ^ 2)
  have w4 := Weight.sum univ fun i _ => w3 i
  --> w4 : Weight fun x => ∑ i, ∑ i_1 < i, η * (1 / ‖x i - x i_1‖ ^ 2)
  have r := h.sq.rapid
  --> r : Rapid fun x => ‖ψ x‖ ^ 2
  have b : PN VV ψ ≤ PN (fun x => V x + ∑ i, ∑ j ∈ Iio i, η * (1 / ‖x i - x j‖ ^ 2)) ψ := integral_mono_ae (VV_w.mul_rapid r).integrable ((w.add w4).mul_rapid r).integrable
    (le.mono fun x hx => mul_le_mul_of_nonneg_right hx (sq_nonneg _))
  rw [PN_add r w w4, PN_sum r w3] at b; simp only [PN_sum r (w2 _)] at b
  --> b : PN VV ψ ≤ PN V ψ + ∑ x, ∑ i < x, PN (fun x_1 => η * (1 / ‖x_1 x - x_1 i‖ ^ 2)) ψ
  have c : ∑ i : Fin 40, ∑ j ∈ Iio i, PN (fun x => η * (1 / ‖x i - x j‖ ^ 2)) ψ ≤ ∑ i : Fin 40, ∑ _ ∈ Iio i, η * (8 * KN ψ) :=
    sum_le_sum fun i _ => sum_le_sum fun j hj => by
      --> i : Fin 40;  x✝ : i ∈ univ;  j : Fin 40;  hj : j ∈ Iio i
      --> ⊢ PN (fun x => η * (1 / ‖x i - x j‖ ^ 2)) ψ ≤ η * (8 * KN ψ)
      simp only [PN, mul_assoc, integral_const_mul]; /-> ⊢ η * ∫ (a : Config 40), 1 / ‖a i - a j‖ ^ 2 * ‖ψ a‖ ^ 2 ≤ η * (8 * KN ψ) -/ exact mul_le_mul_of_nonneg_left (pair_hardy h (mem_Iio.1 hj).ne) hη
  --> c : ∑ i, ∑ j < i, PN (fun x => η * (1 / ‖x i - x j‖ ^ 2)) ψ ≤ ∑ i, ∑ x < i, η * (8 * KN ψ)
  rw [pair_const] at c
  --> c : ∑ i, ∑ j < i, PN (fun x => η * (1 / ‖x i - x j‖ ^ 2)) ψ ≤ ↑40 * (↑40 - 1) / 2 * (η * (8 * KN ψ))
  suffices E * PN (fun _ => 1) ψ ≤ KN ψ + PN VV ψ by push_cast at c; /-> c : ∑ i, ∑ j < i, PN (fun x => η * (1 / ‖x i - x j‖ ^ 2)) ψ ≤ 40 * (40 - 1) / 2 * (η * (8 * KN ψ));  this : E * PN (fun x => 1) ψ ≤ KN ψ + PN VV ψ -/ linarith
  --> ⊢ E * PN (fun x => 1) ψ ≤ KN ψ + PN VV ψ
  simp only [PN, one_mul]
  --> ⊢ E * ∫ (x : Config 40), ‖ψ x‖ ^ 2 ≤ KN ψ + ∫ (x : Config 40), VV x * ‖ψ x‖ ^ 2
  rcases (integral_nonneg (μ := volume) (f := fun x => ‖ψ x‖ ^ 2) fun x => sq_nonneg ‖ψ x‖).eq_or_lt with z | z
  --> z : 0 = ∫ (x : Config 40), ‖ψ x‖ ^ 2
  · have := (integral_eq_zero_iff_of_nonneg (fun x => sq_nonneg ‖ψ x‖) r.integrable).1 z.symm
    --> this : (fun x => ‖ψ x‖ ^ 2) =ᵐ[volume] 0
    rw [← z, integral_eq_zero_of_ae (this.mono fun x hx => mul_eq_zero_of_right _ hx), mul_zero, KN]; /-> ⊢ 0 ≤ ∑ i, ∑ k, (∫ (x : Config 40), ‖DN i k ψ x‖ ^ 2) / 2 + 0 -/ positivity
  --> z : 0 < ∫ (x : Config 40), ‖ψ x‖ ^ 2
  · obtain ⟨t, ht⟩ : ∃ t : ℂ, ‖t‖ ^ 2 = (∫ x, ‖ψ x‖ ^ 2)⁻¹ := ⟨√(∫ x, ‖ψ x‖ ^ 2)⁻¹, by rw [Complex.norm_real, Real.norm_eq_abs, sq_abs, Real.sq_sqrt (by positivity)]⟩
    have e (i k x) : DN i k (fun x => t * ψ x) x = t * DN i k ψ x := by simp [DN, fderiv_const_mul (h.diff x)]; /-> ⊢ t * (fderiv ℝ ψ x) (unitOf i k) + Complex.I * ↑((AA (x i)).ofLp k) * (t * ψ x) = t * ((fderiv ℝ ψ x) (unitOf i k) + Complex.I * ↑((AA (x i)).ofLp k) * ψ x) -/ ring
    have := H _ ⟨fun x => t * ψ x, h.mul contDiff_const, fun i j e x => by simp [a i j e], by simp only [norm_mul, mul_pow, integral_const_mul, ht, inv_mul_cancel₀ z.ne'], rfl⟩
    --> this : E ≤ (KN fun x => t * ψ x) + PN VV fun x => t * ψ x
    simp only [KN, PN, e, norm_mul, mul_pow, mul_left_comm (VV _), integral_const_mul, ht, mul_div_assoc, ← mul_sum, ← mul_add] at this
    --> this : E ≤ (∫ (x : Config 40), ‖ψ x‖ ^ 2)⁻¹ * (∑ i, ∑ i_1, (∫ (a : Config 40), ‖DN i i_1 ψ a‖ ^ 2) / 2 + ∫ (a : Config 40), VV a * ‖ψ a‖ ^ 2)
    exact (le_inv_mul_iff₀' z).1 this
open QM.CI Cid
def wv (M : ℕ) (φ : ℕ → Space → ℂ) : ∀ n, Vec → Config n → ℂ
  | 0, v, _ => v ∅
  | n + 1, v, x => ∑ p ∈ range M, φ p (x 0) * wv M φ n (ann p v) (Fin.tail x)
variable {M : ℕ} {φ : ℕ → Space → ℂ}
theorem wv_tr (h : ∀ p, CTr (φ p)) (n v) : CTr (wv M φ n v) := by
  induction n generalizing v with
  | zero =>
    --> ⊢ CTr (wv M φ 0 v)
    have : CTest (wv M φ 0 v) := ⟨contDiff_const (c := (v ∅ : ℂ)), .of_compactSpace _⟩
    exact ⟨this.diff, this.re.trial, this.im.trial⟩
  | succ n ih =>
    --> ih : ∀ (v : Vec), CTr (wv M φ n v)  ⊢ CTr (wv M φ (n + 1) v)
    refine CTr.sum (f := fun p (x : Config (n + 1)) => φ p (x 0) * wv M φ n (ann p v) (Fin.tail x)) fun p => ?_
    --> p : ℕ  ⊢ CTr fun x => φ p (x 0) * wv M φ n ((ann p) v) (Fin.tail x)
    have P : Proper fun x : Config (n + 1) => (x 0, Fin.tail x) := Proper.equiv (Fin.consEquivL ℝ fun _ : Fin (n + 1) => Space).symm
    have k := ih (ann p v)
    --> k : CTr (wv M φ n ((ann p) v))
    exact ⟨((h p).1.comp (differentiable_apply 0)).mul (k.1.comp (differentiable_pi.2 fun i => differentiable_apply i.succ)),
      (((h p).re.tensor k.re).sub ((h p).im.tensor k.im)).comp P, (((h p).re.tensor k.im).add ((h p).im.tensor k.re)).comp P⟩
theorem wv_neg (n v x) : wv M φ n (-v) x = -wv M φ n v x := by
  induction n generalizing v <;> simp [wv, *]
theorem wv_anti (n v) : Anti (wv M φ n v) := by
  induction n generalizing v with
  --> ⊢ Anti (wv M φ 0 v)
  | zero => exact fun i => i.elim0
  | succ n ih =>
    --> ih : ∀ (v : Vec), Anti (wv M φ n v)  ⊢ Anti (wv M φ (n + 1) v)
    have a (i j : Fin n) (e : i ≠ j) (x : Config (n + 1)) : wv M φ (n + 1) v (x ∘ Equiv.swap i.succ j.succ) = -wv M φ (n + 1) v x := by
      have : Fin.tail (x ∘ Equiv.swap i.succ j.succ) = Fin.tail x ∘ Equiv.swap i j := funext fun k => congrArg x ((Fin.succ_injective _).swap_apply _ _ _)
      simp [wv, this, ih _ i j e, Equiv.swap_apply_of_ne_of_ne (Fin.succ_ne_zero i).symm (Fin.succ_ne_zero j).symm]
    have b (j : Fin n) (x : Config (n + 1)) : wv M φ (n + 1) v (x ∘ Equiv.swap 0 j.succ) = -wv M φ (n + 1) v x := by
      obtain _ | n := n; /-> ih : ∀ (v : Vec), Anti (wv M φ 0 v);  a : ∀ (i j : Fin 0), i ≠ j → ∀ (x : Config (0 + 1)), wv M φ (0 + 1) v (x ∘ ⇑(Equiv.swap i.succ j.succ)) = -wv M φ (0 + 1) v x;  j : Fin 0;  x : Config (0 + 1)  ⊢ wv M φ (0 + 1) v (x ∘ ⇑(Equiv.swap 0 j.succ)) = -wv M φ (0 + 1) v x -/ exact j.elim0
      --> ih : ∀ (v : Vec), Anti (wv M φ (n + 1) v)
      --> a : ∀ (i j : Fin (n + 1)), i ≠ j → ∀ (x : Config (n + 1 + 1)), wv M φ (n + 1 + 1) v (x ∘ ⇑(Equiv.swap i.succ j.succ)) = -wv M φ (n + 1 + 1) v x
      --> j : Fin (n + 1);  x : Config (n + 1 + 1)
      --> ⊢ wv M φ (n + 1 + 1) v (x ∘ ⇑(Equiv.swap 0 j.succ)) = -wv M φ (n + 1 + 1) v x
      have c (x : Config (n + 2)) : wv M φ (n + 2) v (x ∘ Equiv.swap 0 (Fin.succ 0)) = -wv M φ (n + 2) v x := by
        have : Fin.tail (Fin.tail (x ∘ Equiv.swap 0 (Fin.succ 0))) = Fin.tail (Fin.tail x) :=
          funext fun k => congrArg x (Equiv.swap_apply_of_ne_of_ne (Fin.succ_ne_zero _) ((Fin.succ_injective _).ne (Fin.succ_ne_zero _)))
        simp only [wv, this, mul_sum, ← sum_neg_distrib]; rw [sum_comm]
        --> ⊢ ∑ y ∈ range M, ∑ x_1 ∈ range M, φ x_1 ((x ∘ ⇑(Equiv.swap 0 (Fin.succ 0))) 0) * (φ y (Fin.tail (x ∘ ⇑(Equiv.swap 0 (Fin.succ 0))) 0) * wv M φ n ((ann y) ((ann x_1) v)) (Fin.tail (Fin.tail x))) = ∑ x_1 ∈ range M, ∑ x_2 ∈ range M, -(φ x_1 (x 0) * (φ x_2 (Fin.tail x 0) * wv M φ n ((ann x_2) ((ann x_1) v)) (Fin.tail (Fin.tail x))))
        refine sum_congr rfl fun p _ => sum_congr rfl fun q _ => ?_
        --> p : ℕ;  x✝¹ : p ∈ range M;  q : ℕ;  x✝ : q ∈ range M
        --> ⊢ φ q … * (φ p … * wv M φ n ((ann p) ((ann q) v)) (Fin.tail (Fin.tail x))) = -(φ p (x 0) * (φ q (Fin.tail x 0) * wv M φ n ((ann q) ((ann p) v)) (Fin.tail (Fin.tail x))))
        rw [ann_ann, wv_neg]; simp [Fin.tail]; /-> ⊢ φ q (x 1) * (φ p (x 0) * …) = φ p (x 0) * (φ q (x 1) * wv M φ n ((ann q) ((ann p) v)) (Fin.tail (Fin.tail x))) -/ ring
      by_cases e : 0 = j; /-> e : 0 = j -/ exact e ▸ c x
      --> e : ¬0 = j
      rw [Equiv.swap_comm, ← Equiv.swap_mul_swap_mul_swap (Fin.succ_ne_zero 0).symm (Fin.succ_ne_zero j).symm]
      --> ⊢ wv M φ (n + 1 + 1) v (x ∘ ⇑(Equiv.swap (Fin.succ 0) j.succ * Equiv.swap 0 (Fin.succ 0) * Equiv.swap (Fin.succ 0) j.succ)) = -wv M φ (n + 1 + 1) v x
      simp only [Equiv.Perm.coe_mul, ← comp_assoc]; /-> ⊢ wv M φ (n + 1 + 1) v (((x ∘ ⇑(Equiv.swap (Fin.succ 0) j.succ)) ∘ ⇑(Equiv.swap 0 (Fin.succ 0))) ∘ ⇑(Equiv.swap (Fin.succ 0) j.succ)) = -wv M φ (n + 1 + 1) v x -/ rw [a _ _ e, c, a _ _ e, neg_neg]
    intro i j e x
    --> i j : Fin (n + 1);  e : i ≠ j;  x : Fin (n + 1) → Space
    --> ⊢ wv M φ (n + 1) v (x ∘ ⇑(Equiv.swap i j)) = -wv M φ (n + 1) v x
    induction i using Fin.cases <;> induction j using Fin.cases
    --> e : 0 ≠ 0  ⊢ wv M φ (n + 1) v (x ∘ ⇑(Equiv.swap 0 0)) = -wv M φ (n + 1) v x
    exacts [absurd rfl e, b _ x, by rw [Equiv.swap_comm, b], a _ _ (by simpa using e) x]
theorem int_cons {n} (G : Space × Config n → ℂ) : ∫ x : Config (n + 1), G (x 0, Fin.tail x) = ∫ p, G p :=
  (volume_preserving_piFinSuccAbove (fun _ : Fin (n + 1) => Space) 0).integral_comp' G
structure ON (M : ℕ) (φ : ℕ → Space → ℂ) : Prop where
  tr : ∀ p, CTr (φ p)
  orth : ∀ p ∈ range M, ∀ q ∈ range M, o1 (fun _ => 1) (φ p) (φ q) = if p = q then 1 else 0
theorem wv_dot (h : ON M φ) {n : ℕ} {u} (d : u ∈ Deg (range M) n) (v) : o1 (fun _ => 1) (wv M φ n u) (wv M φ n v) = (n.factorial * dot M u v : ℝ) := by
  induction n generalizing u v with
  | zero =>
    --> d : u ∈ Deg (range M) ↑0
    --> ⊢ o1 (fun x => 1) (wv M φ 0 u) (wv M φ 0 v) = ↑(↑(Nat.factorial 0) * ((dot M) u) v)
    rw [dot_apply, sum_eq_single_of_mem ∅ (by simp) fun A s e => by rw [d A (by simpa [inter_eq_right.2 (mem_powerset.1 s)]), zero_mul]]
    --> ⊢ o1 (fun x => 1) (wv M φ 0 u) (wv M φ 0 v) = ↑(↑(Nat.factorial 0) * (u ∅ * v ∅))
    simp [o1, wv, Measure.real, volume_pi]
  | succ n ih =>
    --> ih : ∀ {u : Vec}, u ∈ Deg (range M) ↑n → ∀ (v : Vec), o1 (fun x => 1) (wv M φ n u) (wv M φ n v) = ↑(↑n.factorial * ((dot M) u) v)
    --> d : u ∈ Deg (range M) ↑(n + 1)
    --> ⊢ o1 (fun x => 1) (wv M φ (n + 1) u) (wv M φ (n + 1) v) = ↑(↑(n + 1).factorial * ((dot M) u) v)
    refine .trans ?_ ((o1_prod (.const 1) (fun p => (h.tr p).cr) (fun p => (wv_tr (M := M) h.tr n (ann p u)).cr) (fun p => (wv_tr (M := M) h.tr n (ann p v)).cr) (range M)).trans ?_)
    --> ⊢ … = ∫ (p : Space × Config n), ↑1 * ((starRingEnd ℂ) (∑ i ∈ range M, φ i p.1 * wv M φ n ((ann i) u) p.2) * ∑ i ∈ range M, φ i p.1 * wv M φ n ((ann i) v) p.2)
    · rw [← int_cons]; /-> ⊢ … = ∫ (x : Config (n + 1)), ↑1 * ((starRingEnd ℂ) (∑ i ∈ range M, φ i (x 0, Fin.tail x).1 * wv M φ n ((ann i) u) (x 0, Fin.tail x).2) * ∑ i ∈ range M, φ i (x 0, Fin.tail x).1 * wv M φ n ((ann i) v) (x 0, Fin.tail x).2) -/ rfl
    --> ⊢ ∑ i ∈ range M, ∑ j ∈ range M, o1 (fun x => 1) (φ i) (φ j) * o1 (fun x => 1) (wv M φ n ((ann i) u)) (wv M φ n ((ann j) v)) = …
    rw [sum_congr rfl (g := fun p => ((n.factorial * dot M (ann p u) (ann p v) : ℝ) : ℂ)) fun p hp => ?_]
    --> ⊢ ∑ p ∈ range M, ↑(↑n.factorial * ((dot M) ((ann p) u)) ((ann p) v)) = ↑(↑(n + 1).factorial * ((dot M) u) v)
    · rw [← Complex.ofReal_sum, ← mul_sum, deg_num subset_rfl d, Nat.factorial_succ]; push_cast; /-> ⊢ ↑n.factorial * ((↑n + 1) * ↑(((dot M) u) v)) = (↑n + 1) * ↑n.factorial * ↑(((dot M) u) v) -/ ring
    --> p : ℕ;  hp : p ∈ range M
    --> ⊢ ∑ j ∈ range M, o1 (fun x => 1) (φ p) (φ j) * o1 (fun x => 1) (wv M φ n ((ann p) u)) (wv M φ n ((ann j) v)) = ↑(↑n.factorial * ((dot M) ((ann p) u)) ((ann p) v))
    · rw [← ih (by simpa [hp] using deg_ann d p)]; /-> ⊢ … = o1 (fun x => 1) (wv M φ n ((ann p) u)) (wv M φ n ((ann p) v)) -/ simp +contextual only [h.orth p hp, ite_mul, one_mul, zero_mul, sum_ite_eq, hp, if_true]
theorem dg1 {n : ℕ} {u p} (d : u ∈ Deg (range M) (n + 1 : ℕ)) (hp : p ∈ range M) : ann p u ∈ Deg (range M) n := by simpa [hp] using deg_ann d p
theorem wv_one (h : ON M φ) {n : ℕ} {u} (d : u ∈ Deg (range M) (n + 1 : ℕ)) {V : Space → ℝ} (w : Weight V) {f : ℕ → Space → ℂ} (hf : ∀ p, CR (f p)) :
    ∫ x : Config (n + 1), V (x 0) * ‖∑ p ∈ range M, f p (x 0) * wv M φ n (ann p u) (Fin.tail x)‖ ^ 2 =
      n.factorial * ∑ p ∈ range M, ∑ q ∈ range M, (o1 V (f p) (f q)).re * dot M (ann p u) (ann q u) := by
  have c (p) := (wv_tr (M := M) h.tr n (ann p u)).cr
  --> c : ∀ (p : ℕ), CR (wv M φ n ((ann p) u))
  have := o1_prod w hf c c (range M)
  --> this : ∫ (p : Space × Config n), ↑(V p.1) * ((starRingEnd ℂ) (∑ i ∈ range M, f i p.1 * wv M φ n ((ann i) u) p.2) * ∑ i ∈ range M, f i p.1 * wv M φ n ((ann i) u) p.2) = ∑ i ∈ range M, ∑ j ∈ range M, o1 V (f i) (f j) * o1 (fun x => 1) (wv M φ n ((ann i) u)) (wv M φ n ((ann j) u))
  rw [← int_cons] at this; rw [o1_self, o1, this]; simp only [Complex.re_sum, mul_sum]
  --> this : ∫ (x : Config (n + 1)), ↑(V (x 0, Fin.tail x).1) * ((starRingEnd ℂ) (∑ i ∈ range M, f i (x 0, Fin.tail x).1 * wv M φ n ((ann i) u) (x 0, Fin.tail x).2) * ∑ i ∈ range M, f i (x 0, Fin.tail x).1 * wv M φ n ((ann i) u) (x 0, Fin.tail x).2) = …
  --> ⊢ ∑ x ∈ range M, ∑ i ∈ range M, (o1 V (f x) (f i) * o1 (fun x => 1) (wv M φ n ((ann x) u)) (wv M φ n ((ann i) u))).re = ∑ x ∈ range M, ∑ i ∈ range M, ↑n.factorial * ((o1 V (f x) (f i)).re * ((dot M) ((ann x) u)) ((ann i) u))
  exact sum_congr rfl fun p hp => sum_congr rfl fun q _ => by rw [wv_dot h (dg1 d hp), Complex.re_mul_ofReal]; /-> p : ℕ;  hp : p ∈ range M;  q : ℕ;  x✝ : q ∈ range M  ⊢ (o1 V (f p) (f q)).re * (↑n.factorial * ((dot M) ((ann p) u)) ((ann q) u)) = ↑n.factorial * ((o1 V (f p) (f q)).re * ((dot M) ((ann p) u)) ((ann q) u)) -/ ring
instance : (volume : Measure (Space × Space)).IsAddHaarMeasure := Measure.prod.instIsAddHaarMeasure _ _
def o2 (w : Space → ℝ) (a b c d : Space → ℂ) : ℂ := o1 (fun p : Space × Space => w (p.1 - p.2)) (fun p => a p.1 * b p.2) fun p => c p.1 * d p.2
theorem wv_two (h : ON M φ) {n : ℕ} {u} (d : u ∈ Deg (range M) (n + 2 : ℕ)) {V : Space → ℝ} (w : Weight V) {i j : Fin (n + 2)} (e : j ≠ i) :
    PN (fun x => V (x i - x j)) (wv M φ (n + 2) u) = n.factorial * ∑ p ∈ range M, ∑ q ∈ range M, ∑ r ∈ range M, ∑ s ∈ range M,
      (o2 V (φ p) (φ q) (φ r) (φ s)).re * dot M (ann q (ann p u)) (ann s (ann r u)) := by
  have c (p : ℕ × ℕ) := (wv_tr (M := M) h.tr n (ann p.2 (ann p.1 u))).cr
  --> c : ∀ (p : ℕ × ℕ), CR (wv M φ n ((ann p.2) ((ann p.1) u)))
  have := o1_prod (w.comp Onto.fst_sub_snd) (fun p : ℕ × ℕ => (h.tr p.1).cr.tensor (h.tr p.2).cr) c c (range M ×ˢ range M)
  have m : MeasurePreserving (((MeasurableEquiv.piFinSuccAbove (fun _ : Fin (n + 2) => Space) 0).trans
      ((MeasurableEquiv.refl Space).prodCongr (MeasurableEquiv.piFinSuccAbove (fun _ : Fin (n + 1) => Space) 0))).trans MeasurableEquiv.prodAssoc.symm) :=
    (volume_preserving_prodAssoc.symm _).comp (((MeasurePreserving.id volume).prod (volume_preserving_piFinSuccAbove (fun _ : Fin (n + 1) => Space) 0)).comp
      (volume_preserving_piFinSuccAbove (fun _ : Fin (n + 2) => Space) 0))
  --> m : MeasurePreserving (⇑(((MeasurableEquiv.piFinSuccAbove (fun x => Space) 0).trans ((MeasurableEquiv.refl Space).prodCongr (MeasurableEquiv.piFinSuccAbove (fun x => Space) 0))).trans MeasurableEquiv.prodAssoc.symm)) volume volume
  obtain ⟨σ, s0, s1⟩ : ∃ σ : Equiv.Perm (Fin (n + 2)), σ i = 0 ∧ σ j = 1 :=
    ⟨Equiv.swap (Equiv.swap i 0 j) 1 * Equiv.swap i 0, by
      --> ⊢ (Equiv.swap ((Equiv.swap i 0) j) 1 * Equiv.swap i 0) i = 0
      rw [Equiv.Perm.mul_apply, Equiv.swap_apply_of_ne_of_ne ((Equiv.injective _).ne e.symm)] <;> simp, by simp⟩
  rw [(wv_anti _ _).pot σ, PN, o1_self]; simp only [comp_apply, s0, s1]
  --> ⊢ (o1 (fun x => V (x 0 - x 1)) (wv M φ (n + 2) u) (wv M φ (n + 2) u)).re = …
  refine (congrArg Complex.re (.trans ?_ this)).trans ?_
  --> ⊢ o1 (fun x => V (x 0 - x 1)) (wv M φ (n + 2) u) (wv M φ (n + 2) u) = ∫ (p : (Space × Space) × Config n), ↑(V (p.1.1 - p.1.2)) * ((starRingEnd ℂ) (∑ i ∈ range M ×ˢ range M, φ i.1 p.1.1 * φ i.2 p.1.2 * wv M φ n ((ann i.2) ((ann i.1) u)) p.2) * ∑ i ∈ range M ×ˢ range M, φ i.1 p.1.1 * φ i.2 p.1.2 * wv M φ n ((ann i.2) ((ann i.1) u)) p.2)
  · rw [← m.integral_comp']; simp only [sum_product, mul_assoc, ← mul_sum]; rfl
  --> ⊢ (∑ i ∈ range M ×ˢ range M, ∑ j ∈ range M ×ˢ range M, (o1 (fun x => V (x.1 - x.2)) (fun p => φ i.1 p.1 * φ i.2 p.2) fun p => φ j.1 p.1 * φ j.2 p.2) * o1 (fun x => 1) (wv M φ n ((ann i.2) ((ann i.1) u))) (wv M φ n ((ann j.2) ((ann j.1) u)))).re = …
  simp only [Complex.re_sum, mul_sum, sum_product]
  exact sum_congr rfl fun p hp => sum_congr rfl fun q hq => sum_congr rfl fun r _ => sum_congr rfl fun s _ => by
    --> p : ℕ;  hp : p ∈ range M;  q : ℕ;  hq : q ∈ range M;  r : ℕ;  x✝¹ : r ∈ range M;  s : ℕ
    --> x✝ : s ∈ range M
    --> ⊢ ((o1 (fun x => V (x.1 - x.2)) (fun p_1 => φ p p_1.1 * φ q p_1.2) fun p => φ r p.1 * φ s p.2) * o1 (fun x => 1) (wv M φ n ((ann q) ((ann p) u))) (wv M φ n ((ann s) ((ann r) u)))).re = ↑n.factorial * ((o2 V (φ p) (φ q) (φ r) (φ s)).re * …)
    rw [wv_dot h (dg1 (dg1 d hp) hq), Complex.re_mul_ofReal, o2]; /-> ⊢ ….re * (↑n.factorial * …) = ↑n.factorial * ((o1 (fun p => V (p.1 - p.2)) (fun p_1 => φ p p_1.1 * φ q p_1.2) fun p => φ r p.1 * φ s p.2).re * ((dot M) ((ann q) ((ann p) u))) ((ann s) ((ann r) u))) -/ ring
theorem DD_sum {ι : Type} {f : ι → Space → ℂ} (h : ∀ p, Differentiable ℝ (f p)) (s : Finset ι) (c : ι → ℂ) (k x) :
    DD k (fun x => ∑ p ∈ s, c p * f p x) x = ∑ p ∈ s, c p * DD k (f p) x := by
  rw [DD, (HasFDerivAt.fun_sum fun p _ => (h p x).hasFDerivAt.const_mul (c p)).fderiv, ContinuousLinearMap.sum_apply, mul_sum, ← sum_add_distrib]
  --> ⊢ ∑ x_1 ∈ s, ((c x_1 • fderiv ℝ (f x_1) x) (unit k) + Complex.I * ↑((AA x).ofLp k) * (c x_1 * f x_1 x)) = ∑ p ∈ s, c p * DD k (f p) x
  exact sum_congr rfl fun _ _ => by simp [DD]; /-> x✝¹ : ι;  x✝ : x✝¹ ∈ s  ⊢ c x✝¹ * (fderiv ℝ (f x✝¹) x) (unit k) + Complex.I * ↑((AA x).ofLp k) * (c x✝¹ * f x✝¹ x) = c x✝¹ * ((fderiv ℝ (f x✝¹) x) (unit k) + Complex.I * ↑((AA x).ofLp k) * f x✝¹ x) -/ ring
def h1 (κ : ℝ) (v : Space → ℝ) (f g : Space → ℂ) : ℝ := κ * ∑ k, (o1 (fun _ => 1) (DD k f) (DD k g)).re / 2 + (o1 v f g).re
theorem wv_energy (h : ON M φ) {n : ℕ} {u} (d : u ∈ Deg (range M) (n + 2 : ℕ)) {v w : Space → ℝ} (hv : Weight v) (hw : Weight w) (κ c : ℝ) :
    κ * KN (wv M φ (n + 2) u) + PN (fun x => c + ∑ i, v (x i) + ∑ i, ∑ j ∈ Iio i, w (x i - x j)) (wv M φ (n + 2) u) = (n + 2).factorial * (c * dot M u u +
      (∑ p ∈ range M, ∑ q ∈ range M, h1 κ v (φ p) (φ q) * dot M (ann p u) (ann q u) + (∑ p ∈ range M, ∑ q ∈ range M, ∑ r ∈ range M, ∑ s ∈ range M,
      (o2 w (φ p) (φ q) (φ r) (φ s)).re * dot M (ann q (ann p u)) (ann s (ann r u))) / 2)) := by
  have t := wv_tr (M := M) h.tr (n + 2) u
  --> t : CTr (wv M φ (n + 2) u)
  have r := t.cr.sq
  --> r : Rapid fun x => ‖wv M φ (n + 2) u x‖ ^ 2
  have w1 := Weight.sum univ fun (i : Fin (n + 2)) _ => hv.comp (Onto.apply i)
  --> w1 : Weight fun x => ∑ i, v (x i)
  have w2 (i j : Fin (n + 2)) := hw.comp (Onto.pair i j)
  --> w2 : ∀ (i j : Fin (n + 2)), Weight fun x => w (x i - x j)
  have w3 (i : Fin (n + 2)) := Weight.sum (Iio i) fun j _ => w2 i j
  --> w3 : ∀ (i : Fin (n + 2)), Weight fun x => ∑ i_1 < i, w (x i - x i_1)
  have e0 : PN (fun _ => c) (wv M φ (n + 2) u) = c * ((n + 2).factorial * dot M u u) := by
    have := o1_self (fun _ => 1) (wv M φ (n + 2) u)
    --> this : ∫ (x : Config (n + 2)), 1 * ‖wv M φ (n + 2) u x‖ ^ 2 = (o1 (fun x => 1) (wv M φ (n + 2) u) (wv M φ (n + 2) u)).re
    simp only [wv_dot h d, one_mul, Complex.ofReal_re] at this; /-> this : ∫ (x : Config (n + 2)), ‖wv M φ (n + 2) u x‖ ^ 2 = ↑(n + 2).factorial * ((dot M) u) u -/ rw [PN, integral_const_mul, this]
  --> e0 : PN (fun x => c) (wv M φ (n + 2) u) = c * (↑(n + 2).factorial * ((dot M) u) u)
  have e1 : PN (fun x => v (x 0)) (wv M φ (n + 2) u) = _ := wv_one h d hv fun p => (h.tr p).cr
  --> e1 : PN (fun x => v (x 0)) (wv M φ (n + 2) u) = ↑(n + 1).factorial * ∑ p ∈ range M, ∑ q ∈ range M, (o1 v (φ p) (φ q)).re * ((dot M) ((ann p) u)) ((ann q) u)
  have e2 (k x) : DN 0 k (wv M φ (n + 2) u) x = ∑ p ∈ range M, DD k (φ p) (x 0) * wv M φ (n + 1) (ann p u) (Fin.tail x) := by
    conv_lhs => rw [← update_eq_self 0 x, DN_upd t.1]
    --> ⊢ DD k (fun y => wv M φ (n + 2) u (update x 0 y)) (x 0) = …
    simp only [mul_comm (DD _ _ _)]; rw [← DD_sum fun p => (h.tr p).1]; congr 1; ext y
    --> y : Space
    --> ⊢ wv M φ (n + 2) u (update x 0 y) = ∑ p ∈ range M, wv M φ (n + 1) ((ann p) u) (Fin.tail x) * φ p y
    rw [wv]; /-> ⊢ ∑ p ∈ range M, φ p (update x 0 y 0) * wv M φ (n + 1) ((ann p) u) (Fin.tail (update x 0 y)) = … -/ simp only [update_self, Fin.tail_update_zero, mul_comm]
  have e3 (k) := wv_one h d (.const 1) fun p => (h.tr p).DD k
  --> e3 : ∀ (k : Fin 3), ∫ (x : Config (n + 1 + 1)), 1 * ‖∑ p ∈ range M, DD k (φ p) (x 0) * wv M φ (n + 1) ((ann p) u) (Fin.tail x)‖ ^ 2 = ↑(n + 1).factorial * ∑ p ∈ range M, ∑ q ∈ range M, (o1 (fun x => 1) (DD k (φ p)) (DD k (φ q))).re * ((dot M) ((ann p) u)) ((ann q) u)
  simp only [one_mul] at e3
  --> e3 : ∀ (k : Fin 3), ∫ (x : Config (n + 1 + 1)), … = …
  rw [PN_add r ((Weight.const c).add w1) (.sum _ fun i _ => w3 i), PN_add r (.const c) w1, PN_one r (wv_anti _ _) hv 0, PN_sum r w3, KN_one (wv_anti _ _) t.1 0, e0, e1,
    sum_congr rfl fun i _ => (PN_sum r (w2 i)).trans (sum_congr rfl fun j hj => wv_two h d hw (mem_Iio.1 hj).ne), pair_const]
  simp only [e2, e3, h1, Fin.sum_univ_three, add_mul, mul_add, mul_assoc, sum_add_distrib, ← mul_sum, div_mul_eq_mul_div, ← sum_div, Nat.factorial_succ]
  push_cast; ring
theorem upper_gen (h : ON M φ) (hM : 40 ≤ M) {v w : Space → ℝ} (hv : Weight v) (hw : Weight w) {E η c : ℝ} (hη : 0 ≤ η) (H : ∀ e ∈ States, E ≤ e)
    (le : ∀ᵐ x, VV x ≤ c + ∑ i, v (x i) + ∑ i, ∑ j ∈ Iio i, w (x i - x j) + ∑ i, ∑ j ∈ Iio i, η * (1 / ‖x i - x j‖ ^ 2))
    {g : ℕ → ℕ → ℕ → ℕ → ℝ} {k : ℕ → ℕ → ℝ} {u} (d : u ∈ Deg (range M) (40 : ℕ)) (ev : Evn (Ico 40 M) u)
    (g2 : ∀ i j a b, g i j b a = -g i j a b) (g3 : ∀ i j a b, g a b i j = g i j a b)
    (hk : ∀ p ∈ range M, ∀ q ∈ range M, k p q = h1 (1 + 6240 * η) v (φ p) (φ q))
    (hg : ∀ p ∈ range M, ∀ q ∈ range M, ∀ r ∈ range M, ∀ s ∈ range M, g p q r s = (o2 w (φ p) (φ q) (φ r) (φ s)).re - (o2 w (φ p) (φ q) (φ s) (φ r)).re) :
    (E - c) * dot M u u ≤ Ecid (range 40) (Ico 40 M) g k (dot M u u) (R1 M (range 40) u u) (R2 M (range 40) u u) (R4 M (range 40) u u) := by
  have e := Cid.energy (M := M) (O := range 40) (V := Ico 40 M) (by simp only [disjoint_left, mem_range, mem_Ico]; omega) (by ext; simp; omega) g k g2 g3 ev
  --> e : ∑ p ∈ range M, ∑ q ∈ range M, k p q * ((dot M) ((ann p) u)) ((ann q) u) + (∑ p ∈ range M, ∑ q ∈ range M, ∑ r ∈ range M, ∑ s ∈ range M, g p q r s * ((dot M) ((ann q) ((ann p) u))) ((ann s) ((ann r) u))) / 4 = Ecid (range 40) (Ico 40 M) g k (((dot M) u) u) (R1 M (range 40) u u) (R2 M (range 40) u u) (R4 M (range 40) u u)
  have := variational (((Weight.const c).add (.sum univ fun i _ => hv.comp (Onto.apply i))).add (.sum _ fun i _ => .sum _ fun j _ => hw.comp (Onto.pair i j)))
    hη H le (wv_tr (M := M) h.tr 40 u) (wv_anti _ _)
  --> this : E * PN (fun x => 1) (wv M φ 40 u) ≤ (1 + 6240 * η) * KN (wv M φ 40 u) + PN (fun x => c + ∑ i, v (x i) + ∑ i, ∑ i_1 < i, w (x i - x i_1)) (wv M φ 40 u)
  rw [wv_energy (n := 38) h d hv hw, PN, o1_self, wv_dot h d, Complex.ofReal_re, mul_left_comm] at this
  --> this : ↑(Nat.factorial 40) * (E * ((dot M) u) u) ≤ ↑(38 + 2).factorial * (c * ((dot M) u) u + (∑ p ∈ range M, ∑ q ∈ range M, h1 (1 + 6240 * η) v (φ p) (φ q) * ((dot M) ((ann p) u)) ((ann q) u) + (∑ p ∈ range M, ∑ q ∈ range M, ∑ r ∈ range M, ∑ s ∈ range M, (o2 w (φ p) (φ q) (φ r) (φ s)).re * ((dot M) ((ann q) ((ann p) u))) ((ann s) ((ann r) u))) / 2))
  replace this := le_of_mul_le_mul_left this (Nat.cast_pos.2 (Nat.factorial_pos _))
  --> this : E * ((dot M) u) u ≤ c * ((dot M) u) u + …
  have s (p q) : ∑ r ∈ range M, ∑ s ∈ range M, (o2 w (φ p) (φ q) (φ s) (φ r)).re * dot M (ann q (ann p u)) (ann s (ann r u)) =
      -∑ r ∈ range M, ∑ s ∈ range M, (o2 w (φ p) (φ q) (φ r) (φ s)).re * dot M (ann q (ann p u)) (ann s (ann r u)) := by
    rw [sum_comm]; simp only [← sum_neg_distrib]; /-> ⊢ ∑ y ∈ range M, ∑ x ∈ range M, (o2 w (φ p) (φ q) (φ y) (φ x)).re * ((dot M) ((ann q) ((ann p) u))) ((ann y) ((ann x) u)) = ∑ x ∈ range M, ∑ x_1 ∈ range M, -((o2 w (φ p) (φ q) (φ x) (φ x_1)).re * ((dot M) ((ann q) ((ann p) u))) ((ann x_1) ((ann x) u))) -/ exact sum_congr rfl fun r _ => sum_congr rfl fun s _ => by rw [ann_ann r s]; /-> r : ℕ;  x✝¹ : r ∈ range M;  s : ℕ;  x✝ : s ∈ range M  ⊢ (o2 w (φ p) (φ q) (φ r) (φ s)).re * ((dot M) ((ann q) ((ann p) u))) (-(ann s) ((ann r) u)) = -((o2 w (φ p) (φ q) (φ r) (φ s)).re * ((dot M) ((ann q) ((ann p) u))) ((ann s) ((ann r) u))) -/ simp
  simp +contextual only [hk, hg, sub_mul, sum_sub_distrib, s, sum_neg_distrib] at e
  rw [← e]; linarith
end Be
end
end

-- Module Gau
section
set_option maxHeartbeats 300000
set_option autoImplicit false
noncomputable section
namespace Be
open ComplexConjugate QM Finset Complex
def mo (s : ℝ) (a b : ℕ) (w : ℂ) : ℂ := w ^ a * conj w ^ b * Real.exp (-s * normSq w)
theorem mo_int {s : ℝ} (h : 0 < s) (a b) : Integrable (mo s a b) := by
  have c := cb_ph (a + b : ℕ) (Radial.falls_exp (half_pos h) 1)
  --> c : CB fun w => ph (↑(a + b)) w * ↑(Polynomial.eval (normSq w) 1 * Real.exp (-(s / 2) * normSq w))
  refine (c.int (int_gauss (half_pos h))).mono (by unfold mo; fun_prop) (.of_forall fun w => le_of_eq ?_)
  --> w : ℂ
  --> ⊢ ‖mo s a b w‖ = ‖ph (↑(a + b)) w * ↑(Polynomial.eval (normSq w) 1 * Real.exp (-(s / 2) * normSq w)) * ↑(Real.exp (-(s / 2) * normSq w))‖
  rw [mo, ph, Int.toNat_natCast, Int.toNat_neg_natCast, show -s * normSq w = -(s / 2) * normSq w + -(s / 2) * normSq w by ring, Real.exp_add]
  --> ⊢ ‖w ^ a * (starRingEnd ℂ) w ^ b * ↑(Real.exp (-(s / 2) * normSq w) * Real.exp (-(s / 2) * normSq w))‖ = ‖w ^ (a + b) * (starRingEnd ℂ) w ^ 0 * … * ↑(Real.exp (-(s / 2) * normSq w))‖
  simp [pow_add, mul_assoc]
theorem mo_eq {s : ℝ} (h : 0 < s) (a b) : ∫ w, mo s a b w = ((if a = b then Real.pi * (a.factorial / s ^ (a + 1)) else 0 : ℝ) : ℂ) := by
  rw [← mom_int a h]; /-> ⊢ ∫ (w : ℂ), mo s a b w = ↑(if a = b then Real.pi * ∫ (x : ℝ) in Set.Ioi 0, x ^ a * Real.exp (-s * x) else 0) -/ exact int_polar a b fun x => Real.exp (-s * x)
def tt (t : ℝ) (a c d : ℕ) : ℝ := ∑ k ∈ range (c + 1), c.choose k * d.choose k * (t / (1 + t)) ^ (c - k + (d - k)) *
  (k.factorial / (1 + t) ^ (k + 1)) * ((a + (c - k)).factorial / (1 + t / (1 + t)) ^ (a + (c - k) + 1))
theorem mo_two {t : ℝ} (h : 0 ≤ t) (a b c d : ℕ) : ∫ w, mo 1 a b w * ∫ v, mo 1 c d v * Real.exp (-t * normSq (w - v)) =
    ((if a + c = b + d then Real.pi ^ 2 * tt t a c d else 0 : ℝ) : ℂ) := by
  have p : 0 < 1 + t := by positivity
  have q : 0 < 1 + t / (1 + t) := by positivity
  have x (w v : ℂ) : Real.exp (-1 * normSq (v + (t / (1 + t) : ℝ) * w)) * Real.exp (-t * normSq (w - (v + (t / (1 + t) : ℝ) * w))) =
      Real.exp (-(t / (1 + t)) * normSq w) * Real.exp (-(1 + t) * normSq v) := by
    simp only [← Real.exp_add, normSq_apply, add_re, add_im, sub_re, sub_im, re_ofReal_mul, im_ofReal_mul]; congr 1; field_simp; /-> ⊢ -((v.re * (1 + t) + t * w.re) ^ 2 + ((1 + t) * v.im + t * w.im) ^ 2) + -(t * (((1 + t) * w.re - (v.re * (1 + t) + t * w.re)) ^ 2 + ((1 + t) * w.im - ((1 + t) * v.im + t * w.im)) ^ 2)) = (1 + t) * (-(t * (w.re ^ 2 + w.im ^ 2)) + -((1 + t) ^ 2 * (v.re ^ 2 + v.im ^ 2))) -/ ring
  unfold tt; generalize t / (1 + t) = l at *
  --> l : ℝ;  q : 0 < 1 + l
  --> x : ∀ (w v : ℂ), Real.exp (-1 * normSq (v + ↑l * w)) * Real.exp (-t * normSq (w - (v + ↑l * w))) = Real.exp (-l * normSq w) * Real.exp (-(1 + t) * normSq v)
  --> ⊢ … = ↑(if a + c = b + d then Real.pi ^ 2 * ∑ k ∈ range (c + 1), ↑(c.choose k) * ↑(d.choose k) * l ^ (c - k + (d - k)) * (↑k.factorial / (1 + t) ^ (k + 1)) * (↑(a + (c - k)).factorial / (1 + l) ^ (a + (c - k) + 1)) else 0)
  have e (w) : mo 1 a b w * ∫ v, mo 1 c d v * Real.exp (-t * normSq (w - v)) = ∑ k ∈ range (c + 1),
      (c.choose k * d.choose k * l ^ (c - k + (d - k)) * (Real.pi * (k.factorial / (1 + t) ^ (k + 1))) : ℝ) * mo (1 + l) (a + (c - k)) (b + (d - k)) w := by
    have f (v) : mo 1 c d (v + l * w) * Real.exp (-t * normSq (w - (v + l * w))) = ∑ k ∈ range (c + 1) ×ˢ range (d + 1),
        (c.choose k.1 * d.choose k.2 * l ^ (c - k.1 + (d - k.2)) * mo l (c - k.1) (d - k.2) w) * mo (1 + t) k.1 k.2 v := by
      rw [mo, mul_assoc, ← ofReal_mul, x, map_add, add_pow, add_pow, sum_mul_sum, ← sum_product', sum_mul]
      --> ⊢ ∑ i ∈ range (c + 1) ×ˢ range (d + 1), v ^ i.1 * (↑l * w) ^ (c - i.1) * ↑(c.choose i.1) * ((starRingEnd ℂ) v ^ i.2 * (starRingEnd ℂ) (↑l * w) ^ (d - i.2) * ↑(d.choose i.2)) * ↑(Real.exp (-l * normSq w) * Real.exp (-(1 + t) * normSq v)) = …
      exact sum_congr rfl fun k _ => by simp only [mo, map_mul, conj_ofReal, ofReal_mul]; /-> k : ℕ × ℕ;  x✝ : k ∈ range (c + 1) ×ˢ range (d + 1)  ⊢ v ^ k.1 * (↑l * w) ^ (c - k.1) * ↑(c.choose k.1) * ((starRingEnd ℂ) v ^ k.2 * (↑l * (starRingEnd ℂ) w) ^ (d - k.2) * ↑(d.choose k.2)) * (↑(Real.exp (-l * normSq w)) * ↑(Real.exp (-(1 + t) * normSq v))) = … * (w ^ (c - k.1) * (starRingEnd ℂ) w ^ (d - k.2) * ↑(Real.exp (-l * normSq w))) * (v ^ k.1 * (starRingEnd ℂ) v ^ k.2 * ↑(Real.exp (-(1 + t) * normSq v))) -/ ring
    rw [← integral_add_right_eq_self _ (l * w)]; simp only [f]
    --> ⊢ mo 1 a b w * ∫ (x : ℂ), ∑ k ∈ range (c + 1) ×ˢ range (d + 1), ↑(c.choose k.1) * ↑(d.choose k.2) * ↑l ^ (c - k.1 + (d - k.2)) * mo l (c - k.1) (d - k.2) w * mo (1 + t) k.1 k.2 x ∂volume = …
    rw [integral_finsetSum _ fun _ _ => (mo_int p _ _).const_mul _, sum_product, mul_sum]; refine sum_congr rfl fun k _ => ?_
    --> k : ℕ;  x✝ : k ∈ range (c + 1)
    --> ⊢ mo 1 a b w * ∑ y ∈ range (d + 1), ∫ (a : ℂ), ↑(c.choose (k, y).1) * ↑(d.choose (k, y).2) * ↑l ^ (c - (k, y).1 + (d - (k, y).2)) * mo l (c - (k, y).1) (d - (k, y).2) w * mo (1 + t) (k, y).1 (k, y).2 a = …
    simp only [integral_const_mul, mo_eq p]
    --> ⊢ mo 1 a b w * ∑ x ∈ range (d + 1), ↑(c.choose k) * ↑(d.choose x) * ↑l ^ (c - k + (d - x)) * mo l (c - k) (d - x) w * ↑(if k = x then Real.pi * (↑k.factorial / (1 + t) ^ (k + 1)) else 0) = …
    rw [sum_eq_single k (fun j _ n => by simp [n.symm]) fun n => by simp [Nat.choose_eq_zero_of_lt (show d < k by simpa using n)], if_pos rfl]
    --> ⊢ mo 1 a b w * (↑(c.choose k) * ↑(d.choose k) * ↑l ^ (c - k + (d - k)) * mo l (c - k) (d - k) w * ↑…) = ↑(↑(c.choose k) * ↑(d.choose k) * l ^ (c - k + (d - k)) * (Real.pi * (↑k.factorial / (1 + t) ^ (k + 1)))) * …
    simp only [mo, neg_add, add_mul, Real.exp_add]; push_cast; /-> ⊢ w ^ a * (starRingEnd ℂ) w ^ b * cexp (-1 * ↑(normSq w)) * (… * (w ^ (c - k) * (starRingEnd ℂ) w ^ (d - k) * cexp (-↑l * ↑(normSq w))) * (↑Real.pi * (↑k.factorial / (1 + ↑t) ^ (k + 1)))) = ↑(c.choose k) * ↑(d.choose k) * ↑l ^ (c - k + (d - k)) * (↑Real.pi * (↑k.factorial / (1 + ↑t) ^ (k + 1))) * (w ^ (a + (c - k)) * (starRingEnd ℂ) w ^ (b + (d - k)) * (cexp (-1 * ↑(normSq w)) * cexp (-↑l * ↑(normSq w)))) -/ ring
  simp only [e]; rw [integral_finsetSum _ fun _ _ => (mo_int q _ _).const_mul _]
  --> ⊢ ∑ i ∈ range (c + 1), ∫ (a_1 : ℂ), ↑(↑(c.choose i) * ↑(d.choose i) * l ^ (c - i + (d - i)) * (Real.pi * (↑i.factorial / (1 + t) ^ (i + 1)))) * mo (1 + l) (a + (c - i)) (b + (d - i)) a_1 = …
  simp only [integral_const_mul, mo_eq q, ← ofReal_mul, ← ofReal_sum]; congr 1
  --> ⊢ (∑ i ∈ range (c + 1), … * … * if a + (c - i) = b + (d - i) then Real.pi * (↑(a + (c - i)).factorial / (1 + l) ^ (a + (c - i) + 1)) else 0) = if a + c = b + d then … else 0
  split_ifs with z
  --> z : a + c = b + d  ⊢ (long)
  · rw [mul_sum]; refine sum_congr rfl fun k hk => ?_
    --> k : ℕ;  hk : k ∈ range (c + 1)
    --> ⊢ (… * (Real.pi * (↑k.factorial / (1 + t) ^ (k + 1))) * if a + (c - k) = b + (d - k) then Real.pi * … else 0) = Real.pi ^ 2 * (↑(c.choose k) * ↑(d.choose k) * l ^ (c - k + (d - k)) * (↑k.factorial / (1 + t) ^ (k + 1)) * (↑(a + (c - k)).factorial / (1 + l) ^ (a + (c - k) + 1)))
    rcases lt_or_ge d k with n | n; /-> n : d < k -/ simp [Nat.choose_eq_zero_of_lt n]
    --> n : k ≤ d
    rw [if_pos (by simp at hk; omega)]; /-> ⊢ … * (Real.pi * …) = … -/ ring
  --> z : ¬a + c = b + d
  --> ⊢ (∑ i ∈ range (c + 1), ↑(c.choose i) * ↑(d.choose i) * l ^ (c - i + (d - i)) * (Real.pi * (↑i.factorial / (1 + t) ^ (i + 1))) * if a + (c - i) = b + (d - i) then Real.pi * (↑(a + (c - i)).factorial / (1 + l) ^ (a + (c - i) + 1)) else 0) = 0
  · refine sum_eq_zero fun k hk => ?_
    --> k : ℕ;  hk : k ∈ range (c + 1)
    --> ⊢ (↑(c.choose k) * ↑(d.choose k) * l ^ (c - k + (d - k)) * (Real.pi * (↑k.factorial / (1 + t) ^ (k + 1))) * if a + (c - k) = b + (d - k) then Real.pi * (↑(a + (c - k)).factorial / (1 + l) ^ (a + (c - k) + 1)) else 0) = 0
    rcases lt_or_ge d k with n | n; simp [Nat.choose_eq_zero_of_lt n]
    --> n : k ≤ d
    rw [if_neg (by simp at hk; omega), mul_zero]
def ga (t a z : ℝ) : ℝ := Real.exp (-t * (z - a) ^ 2)
theorem ga_mul {p t : ℝ} (h : 0 < p + t) (a b z) : ga p a z * ga t b z = ga (p * t / (p + t)) a b * ga (p + t) ((p * a + t * b) / (p + t)) z := by
  simp only [ga, ← Real.exp_add]; congr 1; field_simp; ring
theorem ga_conv {p t : ℝ} (h : 0 < p) (k : 0 ≤ t) (a b) : ∫ z, √(p / Real.pi) * ga p a z * ga t b z = √(p / (p + t)) * ga (p * t / (p + t)) a b := by
  have (c : ℝ) : ∫ z, ga (p + t) c z = √(Real.pi / (p + t)) := (integral_sub_right_eq_self (fun z => Real.exp (-(p + t) * z ^ 2)) c).trans (integral_gaussian _)
  simp only [mul_assoc, ga_mul (add_pos_of_pos_of_nonneg h k), integral_const_mul, this]
  --> ⊢ √(p / Real.pi) * (ga (p * t / (p + t)) a b * √(Real.pi / (p + t))) = √(p / (p + t)) * ga (p * t / (p + t)) a b
  rw [mul_comm (ga _ _ _), ← mul_assoc, ← Real.sqrt_mul (by positivity)]; congr 2; /-> ⊢ p / Real.pi * (Real.pi / (p + t)) = p / (p + t) -/ field_simp
def gz (α a z : ℝ) : ℝ := √(750 / Real.pi * √(2 * α / Real.pi)) * ga α a z
variable {α : ℝ}
theorem gz_mul (a b z) : gz α a z * gz α b z = 750 / Real.pi * ga (α / 2) a b * (√(2 * α / Real.pi) * ga (2 * α) ((a + b) / 2) z) := by
  have : ga α a z * ga α b z = ga (α / 2) a b * ga (2 * α) ((a + b) / 2) z := by simp only [ga, ← Real.exp_add]; congr 1; /-> ⊢ -α * (z - a) ^ 2 + -α * (z - b) ^ 2 = -(α / 2) * (b - a) ^ 2 + -(2 * α) * (z - (a + b) / 2) ^ 2 -/ ring
  rw [gz, gz, mul_mul_mul_comm, Real.mul_self_sqrt (by positivity), this]; /-> ⊢ 750 / Real.pi * √(2 * α / Real.pi) * (ga (α / 2) a b * ga (2 * α) ((a + b) / 2) z) = … -/ ring
theorem gz_pot (h : 0 < α) {t : ℝ} (k : 0 ≤ t) (a b R) : ∫ z, gz α a z * gz α b z * ga t R z =
    750 / Real.pi * ga (α / 2) a b * (√(2 * α / (2 * α + t)) * ga (2 * α * t / (2 * α + t)) ((a + b) / 2) R) := by
  rw [← ga_conv (by positivity) k, ← integral_const_mul]; /-> ⊢ … = ∫ (a_1 : ℝ), 750 / Real.pi * ga (α / 2) a b * (√(2 * α / Real.pi) * ga (2 * α) ((a + b) / 2) a_1 * ga t R a_1) -/ simp only [gz_mul, mul_assoc]
theorem gz_one (h : 0 < α) (a b) : ∫ z, gz α a z * gz α b z = 750 / Real.pi * ga (α / 2) a b := by
  simpa [ga, h.ne'] using gz_pot h le_rfl a b 0
theorem gz_kin (h : 0 < α) (a b) : ∫ z, (-2 * α * (z - a) * gz α a z) * (-2 * α * (z - b) * gz α b z) = 750 / Real.pi * ga (α / 2) a b * (α * (1 - α * (a - b) ^ 2)) := by
  have p : 0 < 2 * α := by positivity
  have I (n : ℕ) : Integrable fun z => (z - (a + b) / 2) ^ n * (gz α a z * gz α b z) := by
    refine (((integrable_rpow_mul_exp_neg_mul_sq p (s := n) (by linarith [n.cast_nonneg (α := ℝ)])).comp_sub_right ((a + b) / 2)).const_mul
      (750 / Real.pi * ga (α / 2) a b * √(2 * α / Real.pi))).congr (.of_forall fun z => ?_)
    --> z : ℝ
    --> ⊢ (fun x => 750 / Real.pi * ga (α / 2) a b * √(2 * α / Real.pi) * ((x - (a + b) / 2) ^ ↑n * Real.exp (-(2 * α) * (x - (a + b) / 2) ^ 2))) z = … z
    simp only [gz_mul, Real.rpow_natCast, ga]; /-> ⊢ 750 / Real.pi * Real.exp (-(α / 2) * (b - a) ^ 2) * √(2 * α / Real.pi) * ((z - (a + b) / 2) ^ n * Real.exp (-(2 * α) * (z - (a + b) / 2) ^ 2)) = (z - (a + b) / 2) ^ n * (750 / Real.pi * Real.exp (-(α / 2) * (b - a) ^ 2) * (√(2 * α / Real.pi) * Real.exp (-(2 * α) * (z - (a + b) / 2) ^ 2))) -/ ring
  have i := (I 0).sub ((I 2).const_mul (4 * α))
  --> i : Integrable ((fun z => (z - (a + b) / 2) ^ 0 * (gz α a z * gz α b z)) - fun x => 4 * α * ((x - (a + b) / 2) ^ 2 * (gz α a x * gz α b x))) volume
  have z := integral_eq_zero_of_hasDerivAt_of_integrable (fun z => by
    --> z : ℝ
    --> ⊢ HasDerivAt (fun z => (z - (a + b) / 2) ^ 1 * (gz α a z * gz α b z)) (((fun z => (z - (a + b) / 2) ^ 0 * (gz α a z * gz α b z)) - fun x => 4 * α * ((x - (a + b) / 2) ^ 2 * (gz α a x * gz α b x))) z) z
    simp only [gz_mul, Pi.sub_apply]; have d := (hasDerivAt_id' z).sub_const ((a + b) / 2)
    --> d : HasDerivAt (fun x => x - (a + b) / 2) 1 z
    --> ⊢ HasDerivAt (fun z => (z - (a + b) / 2) ^ 1 * (750 / Real.pi * ga (α / 2) a b * (√(2 * α / Real.pi) * ga (2 * α) ((a + b) / 2) z))) ((z - (a + b) / 2) ^ 0 * (750 / Real.pi * ga (α / 2) a b * (√(2 * α / Real.pi) * ga (2 * α) ((a + b) / 2) z)) - 4 * α * ((z - (a + b) / 2) ^ 2 * (750 / Real.pi * ga (α / 2) a b * (√(2 * α / Real.pi) * ga (2 * α) ((a + b) / 2) z)))) z
    exact ((d.fun_pow 1).fun_mul ((((d.fun_pow 2).const_mul (-(2 * α))).exp.const_mul _).const_mul _)).congr_deriv (by simp only [ga]; push_cast; ring)) i (I 1)
  --> z : ∫ (x : ℝ), ((fun z => (z - (a + b) / 2) ^ 0 * (gz α a z * gz α b z)) - fun x => 4 * α * ((x - (a + b) / 2) ^ 2 * (gz α a x * gz α b x))) x = 0
  have e := integral_sub ((I 0).mul_const (α * (1 - α * (a - b) ^ 2))) (i.const_mul α)
  rw [integral_const_mul, z, integral_mul_const] at e
  --> e : ∫ (a_1 : ℝ), (a_1 - (a + b) / 2) ^ 0 * (gz α a a_1 * gz α b a_1) * (α * (1 - α * (a - b) ^ 2)) - α * ((fun z => (z - (a + b) / 2) ^ 0 * (gz α a z * gz α b z)) - fun x => 4 * α * ((x - (a + b) / 2) ^ 2 * (gz α a x * gz α b x))) a_1 = (∫ (a_1 : ℝ), (a_1 - (a + b) / 2) ^ 0 * (gz α a a_1 * gz α b a_1)) * (α * (1 - α * (a - b) ^ 2)) - α * 0
  simp only [pow_zero, one_mul, gz_one h, mul_zero, sub_zero, Pi.sub_apply] at e
  --> e : ∫ (a_1 : ℝ), gz α a a_1 * gz α b a_1 * (α * (1 - α * (a - b) ^ 2)) - α * (gz α a a_1 * gz α b a_1 - 4 * α * ((a_1 - (a + b) / 2) ^ 2 * (gz α a a_1 * gz α b a_1))) = 750 / Real.pi * ga (α / 2) a b * (α * (1 - α * (a - b) ^ 2))
  rw [← e]; congr 1; ext z; /-> z : ℝ  ⊢ … = gz α a z * gz α b z * (α * (1 - α * (a - b) ^ 2)) - α * (gz α a z * gz α b z - 4 * α * ((z - (a + b) / 2) ^ 2 * (gz α a z * gz α b z))) -/ ring
def m1 (a b : ℕ) := gf a b fun _ => 1
def bf (α : ℝ) (a b : ℕ) (c : ℝ) (x : Space) : ℂ := m1 a b (ww x) * gz α c (x 2)
theorem m1_mul (a b c d w) : conj (m1 a b w) * m1 c d w = mo 1 (b + c) (a + d) w := by
  rw [mo, show -1 * normSq w = -normSq w / 2 + -normSq w / 2 by ring, Real.exp_add]
  --> ⊢ … = w ^ (b + c) * (starRingEnd ℂ) w ^ (a + d) * ↑(Real.exp (-normSq w / 2) * Real.exp (-normSq w / 2))
  simp only [m1, gf, one_mul, map_mul, map_pow, conj_ofReal, conj_conj, ofReal_mul]; /-> ⊢ (starRingEnd ℂ) w ^ a * w ^ b * ↑(Real.exp (-normSq w / 2)) * (w ^ c * (starRingEnd ℂ) w ^ d * ↑(Real.exp (-normSq w / 2))) = … * (↑(Real.exp (-normSq w / 2)) * ↑(Real.exp (-normSq w / 2))) -/ ring
theorem int_all (F : ℂ → ℂ) (G : ℝ → ℝ) : ∫ x, F (ww x) * G (x 2) = 750⁻¹ * (∫ w, F w) * (∫ z, G z : ℝ) := by
  have := int_cyl .univ F fun z => G z
  --> this : ∫ (x : Space) in slab Set.univ, F (ww x) * ↑(G (x.ofLp 2)) = (750⁻¹ * ∫ (w : ℂ), F w) * ∫ (z : ℝ) in Set.univ, ↑(G z)
  rwa [show slab .univ = .univ from rfl, Measure.restrict_univ, Measure.restrict_univ, integral_complex_ofReal] at this
theorem bf_tr (h : 0 < α) (a b c) : CTr (bf α a b c) := by
  have r : Tempered fun x => (ww x).re := by simp [ww]; /-> ⊢ Tempered fun x => bb * x.ofLp 0 -/ fun_prop
  have i : Tempered fun x => (ww x).im := by simp [ww]; /-> ⊢ Tempered fun x => -(bb * x.ofLp 1) -/ fun_prop
  have d : Differentiable ℝ ww := (ww_smooth (n := 1)).differentiable one_ne_zero
  induction a with
  --> ih : CTr (bf α a b c)  ⊢ CTr (bf α (a + 1) b c)
  | succ a ih => convert ih.mul d r i using 1; ext x; simp only [bf, m1, gf]; /-> x : Space  ⊢ ww x ^ (a + 1) * (starRingEnd ℂ) (ww x) ^ b * ↑(1 * Real.exp (-normSq (ww x) / 2)) * ↑(gz α c (x.ofLp 2)) = ww x * (ww x ^ a * (starRingEnd ℂ) (ww x) ^ b * ↑(1 * Real.exp (-normSq (ww x) / 2)) * ↑(gz α c (x.ofLp 2))) -/ ring
  --> ⊢ CTr (bf α 0 b c)
  | zero => induction b with
    --> ih : CTr (bf α 0 b c)  ⊢ CTr (bf α 0 (b + 1) c)
    | succ b ih => convert ih.mul (g := fun x => conj (ww x)) d.star r i.neg using 1; ext x; simp only [bf, m1, gf]; /-> x : Space  ⊢ ww x ^ 0 * (starRingEnd ℂ) (ww x) ^ (b + 1) * ↑(1 * Real.exp (-normSq (ww x) / 2)) * ↑(gz α c (x.ofLp 2)) = (starRingEnd ℂ) (ww x) * (ww x ^ 0 * (starRingEnd ℂ) (ww x) ^ b * ↑(1 * Real.exp (-normSq (ww x) / 2)) * ↑(gz α c (x.ofLp 2))) -/ ring
    | zero =>
      --> ⊢ CTr (bf α 0 0 c)
      have t : Trial fun x : Space => Real.exp (-xx x / 2 + -α * (x 2 - c) ^ 2) := by
        refine Trial.exp_of_sq (a := min 375 (α / 2)) (by simp only [xx_eq]; fun_prop) (by positivity) (α * c ^ 2) fun x => ?_
        --> x : Space  ⊢ -xx x / 2 + -α * (x.ofLp 2 - c) ^ 2 ≤ α * c ^ 2 - min 375 (α / 2) * ‖x‖ ^ 2
        rw [norm_xx]
        --> ⊢ -xx x / 2 + -α * (x.ofLp 2 - c) ^ 2 ≤ α * c ^ 2 - min 375 (α / 2) * (xx x / 750 + x.ofLp 2 ^ 2)
        linarith [mul_le_mul_of_nonneg_right (min_le_left 375 (α / 2)) (xx_nn x), mul_le_mul_of_nonneg_right (min_le_right 375 (α / 2)) (sq_nonneg (x 2)),
          mul_nonneg h.le (sq_nonneg (x 2 - 2 * c))]
      have e : bf α 0 0 c = fun x => ((√(750 / Real.pi * √(2 * α / Real.pi)) * Real.exp (-xx x / 2 + -α * (x 2 - c) ^ 2) : ℝ) : ℂ) := by
        ext x; simp only [bf, m1, gf, gz, ga, Real.exp_add, xx, one_mul, ofReal_mul]; /-> x : Space  ⊢ ww x ^ 0 * (starRingEnd ℂ) (ww x) ^ 0 * ↑(Real.exp (-normSq (ww x) / 2)) * (↑… * ↑(Real.exp (-α * (x.ofLp 2 - c) ^ 2))) = ↑√(750 / Real.pi * √(2 * α / Real.pi)) * (↑(Real.exp (-normSq (ww x) / 2)) * ↑(Real.exp (-α * (x.ofLp 2 - c) ^ 2))) -/ ring
      rw [e]; /-> ⊢ CTr fun x => ↑(√(750 / Real.pi * √(2 * α / Real.pi)) * Real.exp (-xx x / 2 + -α * (x.ofLp 2 - c) ^ 2)) -/ exact ⟨ofRealCLM.differentiable.comp (Differentiable.const_mul (by simp only [xx_eq]; fun_prop) _), t.const_mul _, .zero⟩
theorem gauss_split (t : ℝ) (x y : Space) : Real.exp (-t * ‖x - y‖ ^ 2) = Real.exp (-(t / 750) * normSq (ww x - ww y)) * ga t (x 2) (y 2) := by
  rw [norm_xx, xx, ww_sub, ga, ← Real.exp_add, PiLp.sub_apply]; congr 1; /-> ⊢ -t * (normSq (ww x - ww y) / 750 + (x.ofLp 2 - y.ofLp 2) ^ 2) = -(t / 750) * normSq (ww x - ww y) + -t * (y.ofLp 2 - x.ofLp 2) ^ 2 -/ ring
theorem bf_pot (h : 0 < α) {t : ℝ} (k : 0 ≤ t) (a b c d u v n) : o1 (fun x => Real.exp (-t * ‖x - RS n‖ ^ 2)) (bf α a b u) (bf α c d v) =
    ((if b + c = a + d then ga (α / 2) u v * ((b + c).factorial / (1 + t / 750) ^ (b + c + 1) *
      (√(2 * α / (2 * α + t)) * ga (2 * α * t / (2 * α + t)) ((u + v) / 2) (RR n))) else 0 : ℝ) : ℂ) := by
  refine .trans ?_ ((int_all (mo (1 + t / 750) (b + c) (a + d)) fun z => gz α u z * gz α v z * ga t (RR n) z).trans ?_)
  --> ⊢ … = ∫ (x : Space), mo (1 + t / 750) (b + c) (a + d) (ww x) * ↑(gz α u (x.ofLp 2) * gz α v (x.ofLp 2) * ga t (RR n) (x.ofLp 2))
  · refine integral_congr_ae (.of_forall fun x => ?_)
    --> x : Space  ⊢ (fun x => ↑(… x) * ((starRingEnd ℂ) (bf α a b u x) * bf α c d v x)) x = (fun x => …) x
    have := m1_mul a b c d (ww x)
    --> this : (starRingEnd ℂ) (m1 a b (ww x)) * m1 c d (ww x) = mo 1 (b + c) (a + d) (ww x)
    simp only [norm_sub_rev x, gauss_split, show ww (RS n) = 0 by simp [ww, RS], show RS n 2 = RR n from rfl, zero_sub, normSq_neg, bf, map_mul, conj_ofReal, mo, neg_add,
      add_mul, Real.exp_add, ofReal_mul] at this ⊢
    --> this : … = ww x ^ (b + c) * (starRingEnd ℂ) (ww x) ^ (a + d) * ↑(Real.exp (-1 * normSq (ww x)))
    --> ⊢ ↑(Real.exp (-(t / 750) * normSq (ww x))) * ↑(ga t (RR n) (x.ofLp 2)) * ((starRingEnd ℂ) (m1 a b (ww x)) * ↑(gz α u (x.ofLp 2)) * (m1 c d (ww x) * ↑(gz α v (x.ofLp 2)))) = ww x ^ (b + c) * (starRingEnd ℂ) (ww x) ^ (a + d) * (↑(Real.exp (-1 * normSq (ww x))) * ↑(Real.exp (-(t / 750) * normSq (ww x)))) * (↑(gz α u (x.ofLp 2)) * ↑(gz α v (x.ofLp 2)) * ↑(ga t (RR n) (x.ofLp 2)))
    linear_combination (Real.exp (-(t / 750) * normSq (ww x)) * ga t (RR n) (x 2) * gz α u (x 2) * gz α v (x 2) : ℂ) * this
  --> ⊢ (750⁻¹ * ∫ (w : ℂ), mo (1 + t / 750) (b + c) (a + d) w) * ↑(∫ (z : ℝ), gz α u z * gz α v z * ga t (RR n) z) = …
  · rw [gz_pot h k, mo_eq (by positivity)]; split_ifs <;> simp; /-> h✝ : b + c = a + d  ⊢ 750⁻¹ * (↑Real.pi * (↑(b + c).factorial / (1 + ↑t / 750) ^ (b + c + 1))) * (750 / ↑Real.pi * ↑(ga (α / 2) u v) * (↑√(2 * α / (2 * α + t)) * ↑(ga (2 * α * t / (2 * α + t)) ((u + v) / 2) (RR n)))) = ↑(ga (α / 2) u v) * (↑(b + c).factorial / (1 + ↑t / 750) ^ (b + c + 1) * (↑√(2 * α / (2 * α + t)) * ↑(ga (2 * α * t / (2 * α + t)) ((u + v) / 2) (RR n)))) -/ field_simp
theorem bf_kin (h : 0 < α) (a b c d u v) : ∑ k, (o1 (fun _ => 1) (DD k (bf α a b u)) (DD k (bf α c d v))).re / 2 =
    if b + c = a + d then ga (α / 2) u v * ((b + c).factorial * (α * (1 - α * (u - v) ^ 2) / 2) +
      750 * ((a * c + b * d) * (b + c - 1).factorial - (a + c) * (b + c).factorial + (b + c + 1).factorial)) else 0 := by
  have D (a b u x) : DD 0 (bf α a b u) x = bb * (b * m1 a (b - 1) (ww x) + (a * m1 (a - 1) b (ww x) - m1 a (b + 1) (ww x))) * gz α u (x 2) ∧
      DD 1 (bf α a b u) x = I * (bb * (b * m1 a (b - 1) (ww x) - (a * m1 (a - 1) b (ww x) - m1 a (b + 1) (ww x))) * gz α u (x 2)) ∧
      DD 2 (bf α a b u) x = m1 a b (ww x) * (-2 * α * (x 2 - u) * gz α u (x 2) : ℝ) := by
    have : ∀ v, fderiv ℝ (bf α a b u) x v = _ := gf_fderiv a b (P := fun _ => 1) (G := fun z => gz α u z) (G' := fun z => (-2 * α * (z - u) * gz α u z : ℝ))
      contDiff_const (fun _ => hasDerivAt_const _ _) (fun z => HasDerivAt.ofReal_comp
        ((((((hasDerivAt_id' z).sub_const u).fun_pow 2).const_mul (-α)).exp.const_mul _).congr_deriv (by simp only [gz, ga]; push_cast; ring))) x
    have b2 : (bb : ℂ) ^ 2 = 750 := mod_cast bb_sq
    have w0 : ww (unit 0) = bb := by simp [ww, unit]
    have w1 : ww (unit 1) = -I * bb := by simp [ww, unit, mul_comm]
    have w2 : ww (unit 2) = 0 := by simp [ww, unit]
    have a0 : I * (AA x 0 : ℝ) = bb * (ww x - conj (ww x)) / 2 := by simp [AA, ww]; /-> ⊢ I * (-(1500 * ↑(x.ofLp 1)) / 2) = ↑bb * (↑bb * (↑(x.ofLp 0) - I * ↑(x.ofLp 1)) - ↑bb * (↑(x.ofLp 0) + I * ↑(x.ofLp 1))) / 2 -/ linear_combination I * x 1 * b2
    have a1 : ((AA x 1 : ℝ) : ℂ) = bb * (ww x + conj (ww x)) / 2 := by simp [AA, ww]; /-> ⊢ 1500 * ↑(x.ofLp 0) = ↑bb * (↑bb * (↑(x.ofLp 0) - I * ↑(x.ofLp 1)) + ↑bb * (↑(x.ofLp 0) + I * ↑(x.ofLp 1))) -/ linear_combination -2 * ((x 0 : ℝ) : ℂ) * b2
    simp only [DD, this, w0, w1, w2, a0, a1]
    refine ⟨?_, ?_, ?_⟩ <;> simp [unit, bf, m1, gf, AA] <;> ring
  obtain ⟨F, hF⟩ : ∃ F : ℂ → ℂ, F = fun w => ∑ i : Fin 5, ![(b * d : ℂ), a * c, -a, -c, 1] i *
    mo 1 (![b - 1 + c, b + (c - 1), b + c, b + 1 + (c - 1), b + 1 + c] i) (![a + (d - 1), a - 1 + d, a - 1 + (d + 1), a + d, a + (d + 1)] i) w := ⟨_, rfl⟩
  have i (k) := o1_int (.const 1) ((bf_tr h a b u).DD k) ((bf_tr h c d v).DD k)
  --> i : ∀ (k : Fin 3), Integrable (fun x => ↑1 * ((starRingEnd ℂ) (DD k (bf α a b u) x) * DD k (bf α c d v) x)) volume
  have e1 : o1 (fun _ => 1) (DD 0 (bf α a b u)) (DD 0 (bf α c d v)) + o1 (fun _ => 1) (DD 1 (bf α a b u)) (DD 1 (bf α c d v)) =
      2 * bb ^ 2 * ∫ x, F (ww x) * (gz α u (x 2) * gz α v (x 2) : ℝ) := by
    rw [o1, o1, ← integral_add (i 0) (i 1), ← integral_const_mul]; congr 1; ext x
    --> x : Space
    --> ⊢ ↑1 * ((starRingEnd ℂ) (DD 0 (bf α a b u) x) * DD 0 (bf α c d v) x) + ↑1 * ((starRingEnd ℂ) (DD 1 (bf α a b u) x) * DD 1 (bf α c d v) x) = 2 * ↑bb ^ 2 * (F (ww x) * …)
    have (p q : ℂ) : conj (I * p) * (I * q) = conj p * q := by simp; /-> ⊢ -(I * (starRingEnd ℂ) p * (I * q)) = (starRingEnd ℂ) p * q -/ linear_combination -conj p * q * I_sq
    simp only [D, this]; simp [hF, Fin.sum_univ_five, ← m1_mul]; ring
  --> e1 : o1 (fun x => 1) (DD 0 (bf α a b u)) (DD 0 (bf α c d v)) + o1 (fun x => 1) (DD 1 (bf α a b u)) (DD 1 (bf α c d v)) = 2 * ↑bb ^ 2 * ∫ (x : Space), F (ww x) * ↑(gz α u (x.ofLp 2) * gz α v (x.ofLp 2))
  have e2 : o1 (fun _ => 1) (DD 2 (bf α a b u)) (DD 2 (bf α c d v)) = _ := .trans (by
    --> ⊢ o1 (fun x => 1) (DD 2 (bf α a b u)) (DD 2 (bf α c d v)) = ∫ (x : Space), mo 1 (b + c) (a + d) (ww x) * ↑(-2 * α * (x.ofLp 2 - u) * gz α u (x.ofLp 2) * (-2 * α * (x.ofLp 2 - v) * gz α v (x.ofLp 2)))
    rw [o1]; congr 1; ext x; simp only [D, ← m1_mul, map_mul, conj_ofReal]; push_cast; /-> x : Space  ⊢ 1 * ((starRingEnd ℂ) (m1 a b (ww x)) * (-2 * ↑α * (↑(x.ofLp 2) - ↑u) * ↑(gz α u (x.ofLp 2))) * (m1 c d (ww x) * (-2 * ↑α * (↑(x.ofLp 2) - ↑v) * ↑(gz α v (x.ofLp 2))))) = (starRingEnd ℂ) (m1 a b (ww x)) * m1 c d (ww x) * (-2 * ↑α * (↑(x.ofLp 2) - ↑u) * ↑(gz α u (x.ofLp 2)) * (-2 * ↑α * (↑(x.ofLp 2) - ↑v) * ↑(gz α v (x.ofLp 2)))) -/ ring)
    (int_all (mo 1 (b + c) (a + d)) fun z => (-2 * α * (z - u) * gz α u z) * (-2 * α * (z - v) * gz α v z))
  --> e2 : o1 (fun x => 1) (DD 2 (bf α a b u)) (DD 2 (bf α c d v)) = (750⁻¹ * ∫ (w : ℂ), mo 1 (b + c) (a + d) w) * ↑(∫ (z : ℝ), -2 * α * (z - u) * gz α u z * (-2 * α * (z - v) * gz α v z))
  have e3 : ∫ w, F w = ((if b + c = a + d then Real.pi * ((a * c + b * d) * (b + c - 1).factorial - (a + c) * (b + c).factorial + (b + c + 1).factorial) else 0 : ℝ) : ℂ) := by
    have k (n p q r : ℕ) (e : n ≠ 0 → p = r ∧ (p = q ↔ b + c = a + d)) : n * ∫ w, mo 1 p q w = n * r.factorial * if b + c = a + d then (Real.pi : ℂ) else 0 := by
      by_cases z : n = 0; /-> z : n = 0 -/ simp [z]
      --> z : ¬n = 0
      rw [mo_eq one_pos]; simp only [(e z).2]; rw [(e z).1]; split_ifs <;> simp; /-> h✝ : b + c = a + d  ⊢ ↑n * (↑Real.pi * ↑r.factorial) = ↑n * ↑r.factorial * ↑Real.pi -/ ring
    have k1 := k (b * d) (b - 1 + c) (a + (d - 1)) (b + c - 1) (by simp; /-> ⊢ ¬b = 0 → ¬d = 0 → b - 1 + c = b + c - 1 ∧ (b - 1 + c = a + (d - 1) ↔ b + c = a + d) -/ omega)
    --> k1 : ↑(b * d) * ∫ (w : ℂ), mo 1 (b - 1 + c) (a + (d - 1)) w = ↑(b * d) * ↑(b + c - 1).factorial * if b + c = a + d then ↑Real.pi else 0
    have k2 := k (a * c) (b + (c - 1)) (a - 1 + d) (b + c - 1) (by simp; /-> ⊢ ¬a = 0 → ¬c = 0 → b + (c - 1) = b + c - 1 ∧ (b + (c - 1) = a - 1 + d ↔ b + c = a + d) -/ omega)
    --> k2 : ↑(a * c) * ∫ (w : ℂ), mo 1 (b + (c - 1)) (a - 1 + d) w = ↑(a * c) * ↑(b + c - 1).factorial * if b + c = a + d then ↑Real.pi else 0
    have k3 := k a (b + c) (a - 1 + (d + 1)) (b + c) (by omega)
    --> k3 : ↑a * ∫ (w : ℂ), mo 1 (b + c) (a - 1 + (d + 1)) w = ↑a * ↑(b + c).factorial * if b + c = a + d then ↑Real.pi else 0
    have k4 := k c (b + 1 + (c - 1)) (a + d) (b + c) (by omega)
    --> k4 : ↑c * ∫ (w : ℂ), mo 1 (b + 1 + (c - 1)) (a + d) w = ↑c * ↑(b + c).factorial * if b + c = a + d then ↑Real.pi else 0
    have k5 := k 1 (b + 1 + c) (a + (d + 1)) (b + c + 1) (by omega)
    --> k5 : ↑1 * ∫ (w : ℂ), mo 1 (b + 1 + c) (a + (d + 1)) w = ↑1 * ↑(b + c + 1).factorial * if b + c = a + d then ↑Real.pi else 0
    rw [hF, integral_finsetSum _ fun _ _ => (mo_int one_pos _ _).const_mul _]
    --> ⊢ ∑ i, ∫ (a_1 : ℂ), ![↑b * ↑d, ↑a * ↑c, -↑a, -↑c, 1] i * mo 1 (![b - 1 + c, b + (c - 1), b + c, b + 1 + (c - 1), b + 1 + c] i) (![a + (d - 1), a - 1 + d, a - 1 + (d + 1), a + d, a + (d + 1)] i) a_1 = …
    simp [integral_const_mul, Fin.sum_univ_five, integral_neg]
    --> ⊢ ((↑b * ↑d * ∫ (a_1 : ℂ), mo 1 (b - 1 + c) (a + (d - 1)) a_1) + ↑a * ↑c * ∫ (a_1 : ℂ), mo 1 (b + (c - 1)) (a - 1 + d) a_1) + -(↑a * ∫ (a_1 : ℂ), mo 1 (b + c) (a - 1 + (d + 1)) a_1) + -(↑c * ∫ (a_1 : ℂ), mo 1 (b + 1 + (c - 1)) (a + d) a_1) + ∫ (a_1 : ℂ), mo 1 (b + 1 + c) (a + (d + 1)) a_1 = …
    by_cases z : b + c = a + d <;> simp only [eq_true_intro, if_pos, z, if_true, if_false] at k1 k2 k3 k4 k5 ⊢ <;> push_cast at k1 k2 k5 ⊢ <;> linear_combination k1 + k2 - k3 - k4 + k5
  rw [Fin.sum_univ_three, ← add_div, ← add_re, e1, e2, int_all F fun z => gz α u z * gz α v z, e3, gz_one h, gz_kin h, mo_eq one_pos, ← ofReal_pow, bb_sq]
  simp only [← mul_assoc, re_mul_ofReal]; split_ifs <;> simp; field_simp; /-> h✝ : b + c = a + d  ⊢ ga (α / 2) u v * (2 * … * 750 + ↑(b + c).factorial * α * (1 - α * (u - v) ^ 2)) = ga (α / 2) u v * (↑(b + c).factorial * α * (1 - α * (u - v) ^ 2) + 2 * ((↑a * ↑c + ↑b * ↑d) * ↑(b + c - 1).factorial - (↑a + ↑c) * ↑(b + c).factorial + ↑(b + c + 1).factorial) * 750) -/ ring
theorem bf_two (h : 0 < α) {t : ℝ} (k : 0 ≤ t) (a b c d a' b' c' d' u v u' v') :
    (o2 (fun x => Real.exp (-t * ‖x‖ ^ 2)) (bf α a b u) (bf α a' b' u') (bf α c d v) (bf α c' d' v')).re =
    if b + c + (b' + c') = a + d + (a' + d') then ga (α / 2) u v * ga (α / 2) u' v' * (tt (t / 750) (b + c) (b' + c') (a' + d') *
      (√(α / (α + t)) * ga (α * t / (α + t)) ((u + v) / 2) ((u' + v') / 2))) else 0 := by
  have w : Weight fun x : Space => Real.exp (-t * ‖x‖ ^ 2) := (Tempered.id.gaussian k).weight
  have i := o1_int (w.comp Onto.fst_sub_snd) ((bf_tr h a b u).cr.tensor (bf_tr h a' b' u').cr) ((bf_tr h c d v).cr.tensor (bf_tr h c' d' v').cr)
  --> i : Integrable (fun x => ↑(Real.exp (-t * ‖x.1 - x.2‖ ^ 2)) * ((starRingEnd ℂ) (bf α a b u x.1 * bf α a' b' u' x.2) * (bf α c d v x.1 * bf α c' d' v' x.2))) volume
  have e (x : Space) : ∫ y, Real.exp (-t * ‖x - y‖ ^ 2) * (conj (bf α a b u x * bf α a' b' u' y) * (bf α c d v x * bf α c' d' v' y)) =
      (ga (α / 2) u' v' * √(2 * α / (2 * α + t)) / Real.pi : ℝ) * ((mo 1 (b + c) (a + d) (ww x) * ∫ y, mo 1 (b' + c') (a' + d') y * Real.exp (-(t / 750) * normSq (ww x - y))) *
        (gz α u (x 2) * gz α v (x 2) * ga (2 * α * t / (2 * α + t)) ((u' + v') / 2) (x 2) : ℝ)) := by
    refine .trans ?_ ((congrArg (mo 1 (b + c) (a + d) (ww x) * gz α u (x 2) * gz α v (x 2) * ·)
      (int_all (fun y => mo 1 (b' + c') (a' + d') y * Real.exp (-(t / 750) * normSq (ww x - y))) fun z => gz α u' z * gz α v' z * ga t (x 2) z)).trans ?_)
    --> ⊢ … = mo 1 (b + c) (a + d) (ww x) * ↑(gz α u (x.ofLp 2)) * ↑(gz α v (x.ofLp 2)) * ∫ (x_1 : Space), mo 1 (b' + c') (a' + d') (ww x_1) * ↑(Real.exp (-(t / 750) * normSq (ww x - ww x_1))) * ↑(gz α u' (x_1.ofLp 2) * gz α v' (x_1.ofLp 2) * ga t (x.ofLp 2) (x_1.ofLp 2))
    · rw [← integral_const_mul]; congr 1; ext y
      --> y : Space
      --> ⊢ … = … * (mo 1 (b' + c') (a' + d') (ww y) * ↑(Real.exp (-(t / 750) * normSq (ww x - ww y))) * ↑(gz α u' (y.ofLp 2) * gz α v' (y.ofLp 2) * ga t (x.ofLp 2) (y.ofLp 2)))
      simp only [gauss_split, ← m1_mul, bf, map_mul, conj_ofReal, ofReal_mul]; ring
    --> ⊢ mo 1 (b + c) (a + d) (ww x) * ↑(gz α u (x.ofLp 2)) * ↑(gz α v (x.ofLp 2)) * ((750⁻¹ * ∫ (w : ℂ), mo 1 (b' + c') (a' + d') w * ↑(Real.exp (-(t / 750) * normSq (ww x - w)))) * ↑(∫ (z : ℝ), gz α u' z * gz α v' z * ga t (x.ofLp 2) z)) = …
    · rw [gz_pot h k]; simp only [ofReal_mul, ofReal_div, ofReal_ofNat]; ring
  rw [o2, o1, Measure.volume_eq_prod, integral_prod _ i]; simp only [e]
  --> ⊢ (∫ (x : Space), ↑(ga (α / 2) u' v' * √(2 * α / (2 * α + t)) / Real.pi) * ((mo 1 (b + c) (a + d) (ww x) * ∫ (y : ℂ), mo 1 (b' + c') (a' + d') y * ↑(Real.exp (-(t / 750) * normSq (ww x - y)))) * ↑(gz α u (x.ofLp 2) * gz α v (x.ofLp 2) * ga (2 * α * t / (2 * α + t)) ((u' + v') / 2) (x.ofLp 2)))).re = …
  rw [integral_const_mul, int_all (fun w => mo 1 (b + c) (a + d) w * ∫ y, mo 1 (b' + c') (a' + d') y * Real.exp (-(t / 750) * normSq (w - y)))
    fun z => gz α u z * gz α v z * ga (2 * α * t / (2 * α + t)) ((u' + v') / 2) z, gz_pot h (by positivity), mo_two (by positivity)]
  --> ⊢ (… * (750⁻¹ * ↑(if … then Real.pi ^ 2 * … else 0) * ↑(750 / Real.pi * ga (α / 2) u v * (√(2 * α / (2 * α + 2 * α * t / (2 * α + t))) * ga (2 * α * (2 * α * t / (2 * α + t)) / (2 * α + 2 * α * t / (2 * α + t))) ((u + v) / 2) ((u' + v') / 2))))).re = if b + c + (b' + c') = a + d + (a' + d') then ga (α / 2) u v * ga (α / 2) u' v' * (tt (t / 750) (b + c) (b' + c') (a' + d') * …) else 0
  rw [show √(α / (α + t)) = √(2 * α / (2 * α + t)) * √(2 * α / (2 * α + 2 * α * t / (2 * α + t))) by rw [← Real.sqrt_mul (by positivity)]; congr 1; field_simp; /-> ⊢ α * 2 + t + t = (α + t) * 2 -/ ring,
    show 2 * α * (2 * α * t / (2 * α + t)) / (2 * α + 2 * α * t / (2 * α + t)) = α * t / (α + t) by field_simp; /-> ⊢ 2 * t * (α + t) = t * (2 * α + t + t) -/ ring]
  --> ⊢ (… * (… * ↑(750 / Real.pi * ga (α / 2) u v * (… * …)))).re = if b + c + (b' + c') = a + d + (a' + d') then ga (α / 2) u v * ga (α / 2) u' v' * (tt (t / 750) (b + c) (b' + c') (a' + d') * (√(2 * α / (2 * α + t)) * √(2 * α / (2 * α + 2 * α * t / (2 * α + t))) * ga (α * t / (α + t)) ((u + v) / 2) ((u' + v') / 2))) else 0
  generalize √(2 * α / (2 * α + t)) = s1, √(2 * α / (2 * α + 2 * α * t / (2 * α + t))) = s2
  --> s1 s2 : ℝ
  --> ⊢ (↑(ga (α / 2) u' v' * s1 / Real.pi) * (… * ↑(750 / Real.pi * ga (α / 2) u v * (s2 * …)))).re = if … then ga (α / 2) u v * ga (α / 2) u' v' * (… * (s1 * s2 * …)) else 0
  simp only [re_ofReal_mul, re_mul_ofReal]; split_ifs <;> simp; /-> h✝ : b + c + (b' + c') = a + d + (a' + d')  ⊢ ga (α / 2) u' v' * s1 / Real.pi * (750⁻¹ * (Real.pi ^ 2 * …) * …) = … -/ field_simp
end Be
end
end

-- Module Up
section
set_option maxHeartbeats 400000
set_option autoImplicit false
noncomputable section
namespace Be.Up
open Finset Numerics QM ComplexConjugate
def bs (m : ℕ) (y : ℕ × ℕ) := bf uA (m + y.1) y.1 (uz y.2)
def orb (p : ℕ) (x : Space) : ℂ := ∑ y ∈ gr (udeg p), uC p y.1 y.2 * bs (ub p / 2) y x
def vn (x : Space) : ℝ := ∑ i ∈ range 10 ×ˢ range (rJ 0), 4 * rc 0 i.2 * Real.exp (-rt 0 i.2 * ‖x - RS i.1‖ ^ 2)
def ve (x : Space) : ℝ := ∑ t ∈ range (rJ 1), rc 1 t * Real.exp (-rt 1 t * ‖x‖ ^ 2)
def gg (p q r s : ℕ) : ℝ := (o2 ve (orb p) (orb q) (orb r) (orb s)).re - (o2 ve (orb p) (orb q) (orb s) (orb r)).re
theorem gg2 (p q r s) : gg p q s r = -gg p q r s := by simp [gg]
theorem gg3 (p q r s) : gg r s p q = gg p q r s := by
  have a (a b c d) : (o2 ve a b c d).re = (o2 ve c d a b).re := by
    rw [← Complex.conj_re, o2, o1, ← integral_conj]; refine congrArg _ (integral_congr_ae (.of_forall fun x => ?_)); simp only [map_mul, Complex.conj_conj, Complex.conj_ofReal]; /-> x : Space × Space  ⊢ ↑(ve (x.1 - x.2)) * (a x.1 * b x.2 * ((starRingEnd ℂ) (c x.1) * (starRingEnd ℂ) (d x.2))) = ↑(ve (x.1 - x.2)) * ((starRingEnd ℂ) (c x.1) * (starRingEnd ℂ) (d x.2) * (a x.1 * b x.2)) -/ ring
  have b (a b c d) : o2 ve a b c d = o2 ve b a d c := by
    refine (integral_prod_swap _).symm.trans (integral_congr_ae (.of_forall fun x => ?_))
    --> x : Space × Space
    --> ⊢ (fun z => ↑((fun p => ve (p.1 - p.2)) z.swap) * ((starRingEnd ℂ) ((fun p => a p.1 * b p.2) z.swap) * (fun p => c p.1 * d p.2) z.swap)) x = (fun x => ↑((fun p => ve (p.1 - p.2)) x) * ((starRingEnd ℂ) ((fun p => b p.1 * a p.2) x) * (fun p => d p.1 * c p.2) x)) x
    simp only [Prod.fst_swap, Prod.snd_swap, ve, norm_sub_rev x.2, map_mul]; /-> ⊢ ↑(∑ x_1 ∈ range (rJ 1), rc 1 x_1 * Real.exp (-rt 1 x_1 * ‖x.1 - x.2‖ ^ 2)) * ((starRingEnd ℂ) (a x.2) * (starRingEnd ℂ) (b x.1) * (c x.2 * d x.1)) = ↑(∑ t ∈ range (rJ 1), rc 1 t * Real.exp (-rt 1 t * ‖x.1 - x.2‖ ^ 2)) * ((starRingEnd ℂ) (b x.1) * (starRingEnd ℂ) (a x.2) * (d x.1 * c x.2)) -/ ring
  rw [gg, gg, a, a (orb r), b (orb q)]
theorem gg1 (p q r s) : gg q p r s = -gg p q r s := by rw [gg3, gg2, gg3]
theorem tri4 (n m : ℕ) {f g : ℕ → ℕ → ℕ → ℕ → ℝ} (f1 : ∀ i j a b, f j i a b = -f i j a b) (f2 : ∀ i j a b, f i j b a = -f i j a b)
    (g1 : ∀ i j a b, g j i a b = -g i j a b) (g2 : ∀ i j a b, g i j b a = -g i j a b) :
    ∑ i ∈ range n, ∑ j ∈ range n, ∑ a ∈ range m, ∑ b ∈ range m, f i j a b * g i j a b = 4 * ∑ i ∈ range n, ∑ j ∈ range i, ∑ a ∈ range m, ∑ b ∈ range a, f i j a b * g i j a b := by
  rw [sum_tri0 n (fun i j => by simp only [f1 i j, g1 i j, neg_mul_neg]) fun i => by simp [self_eq_neg.1 (f1 i i _ _)],
    sum_congr rfl fun i _ => sum_congr rfl fun j _ => sum_tri0 m (f := fun a b => f i j a b * g i j a b) (fun a b => by rw [f2, g2, neg_mul_neg]) fun a => by simp [self_eq_neg.1 (f2 _ _ a a)]]
  --> ⊢ 2 * ∑ i ∈ range n, ∑ j ∈ range i, 2 * ∑ i_1 ∈ range m, ∑ j_1 ∈ range i_1, f i j i_1 j_1 * g i j i_1 j_1 = …
  simp only [← mul_sum]; /-> ⊢ 2 * (2 * ∑ i ∈ range n, ∑ i_1 ∈ range i, ∑ i_2 ∈ range m, ∑ j ∈ range i_2, f i i_1 i_2 j * g i i_1 i_2 j) = … -/ ring
theorem tri8 (n : ℕ) {f g : ℕ → ℕ → ℕ → ℕ → ℝ} (f2 : ∀ i j a b, f i j b a = -f i j a b) (f3 : ∀ i j a b, f a b i j = f i j a b)
    (g2 : ∀ i j a b, g i j b a = -g i j a b) (g3 : ∀ i j a b, g a b i j = g i j a b) :
    ∑ i ∈ range n, ∑ j ∈ range n, ∑ a ∈ range n, ∑ b ∈ range n, f i j a b * g i j a b =
      4 * ∑ i ∈ range n, ∑ a ∈ range (i + 1), two (i - a) * ∑ j ∈ range i, ∑ b ∈ range a, f i j a b * g i j a b := by
  rw [tri4 n n (fun _ _ _ _ => by rw [f3, f2, f3]) f2 (fun _ _ _ _ => by rw [g3, g2, g3]) g2, sum_congr rfl fun _ _ => sum_comm, sum_tri]
  --> ⊢ ∀ (i j : ℕ), ∑ x ∈ range j, ∑ b ∈ range i, f j x i b * g j x i b = ∑ x ∈ range i, ∑ b ∈ range j, f i x j b * g i x j b
  intro i a; rw [sum_comm]; /-> i a : ℕ  ⊢ ∑ y ∈ range i, ∑ x ∈ range a, f a x i y * g a x i y = ∑ x ∈ range i, ∑ b ∈ range a, f i x a b * g i x a b -/ exact sum_congr rfl fun _ _ => sum_congr rfl fun _ _ => by rw [f3, g3]
variable (B : Base.Facts) (F : UpN.Facts)
include B in
theorem w0 : ∀ i ∈ range 10 ×ˢ range (rJ 0), Weight fun x : Space => Real.exp (-rt 0 i.2 * ‖x - RS i.1‖ ^ 2) := fun i hi =>
  ((Tempered.id.sub (.const _)).gaussian ((rad_ok B 0 (by omega)).1 _ (mem_range.1 (mem_product.1 hi).2)).le).weight
include B in
theorem w1 : ∀ t ∈ range (rJ 1), Weight fun x : Space => Real.exp (-rt 1 t * ‖x‖ ^ 2) := fun i hi =>
  (Tempered.id.gaussian ((rad_ok B 1 (by omega)).1 _ (mem_range.1 hi)).le).weight
include B in
theorem vn_w : Weight vn := .sum _ fun i hi => (w0 B i hi).const_mul _
include B in
theorem ve_w : Weight ve := .sum _ fun i hi => (w1 B i hi).const_mul _
include F
theorem bs_tr (m y) : CTr (bs m y) := bf_tr F.1.1 _ _ _
theorem orb_on : ON (40 + uV) orb := ⟨fun p => .sum fun y => (bs_tr F _ y).cmul _, fun p hp q hq => by
  --> ⊢ o1 (fun x => 1) (orb p) (orb q) = if p = q then 1 else 0
  have e (m n x y) : o1 (fun _ => 1) (bs m x) (bs n y) = ((if m = n then uS x.2 y.2 * fac (m + (x.1 + y.1)) else 0 : ℝ) : ℂ) := by
    have := bf_pot F.1.1 le_rfl (m + x.1) x.1 (n + y.1) y.1 (uz x.2) (uz y.2) 0
    --> this : o1 (fun x => Real.exp (-0 * ‖x - RS 0‖ ^ 2)) (bf uA (m + x.1) x.1 (uz x.2)) (bf uA (n + y.1) y.1 (uz y.2)) = ↑(if x.1 + (n + y.1) = m + x.1 + y.1 then ga (uA / 2) (uz x.2) (uz y.2) * (↑(x.1 + (n + y.1)).factorial / (1 + 0 / 750) ^ (x.1 + (n + y.1) + 1) * (√(2 * uA / (2 * uA + 0)) * ga (2 * uA * 0 / (2 * uA + 0)) ((uz x.2 + uz y.2) / 2) (RR 0))) else 0)
    simp only [neg_zero, zero_mul, Real.exp_zero] at this
    --> this : o1 (fun x => 1) (bf uA (m + x.1) x.1 (uz x.2)) (bf uA (n + y.1) y.1 (uz y.2)) = …
    refine this.trans (congrArg _ (ite_congr (propext (by omega)) (fun h => ?_) fun _ => rfl))
    --> h : m = n
    --> ⊢ ga (uA / 2) (uz x.2) (uz y.2) * (↑(x.1 + (n + y.1)).factorial / (1 + 0 / 750) ^ (x.1 + (n + y.1) + 1) * (√(2 * uA / (2 * uA + 0)) * ga (2 * uA * 0 / (2 * uA + 0)) ((uz x.2 + uz y.2) / 2) (RR 0))) = uS x.2 y.2 * fac (m + (x.1 + y.1))
    simp [ga, uS, uga, fac, F.1.1.ne', h, add_left_comm]
  --> e : ∀ (m n : ℕ) (x y : ℕ × ℕ), o1 (fun x => 1) (bs m x) (bs n y) = ↑(if m = n then uS x.2 y.2 * fac (m + (x.1 + y.1)) else 0)
  unfold orb; rw [o1_sum (.const 1) (fun y => (bs_tr F _ y).cr) fun y => (bs_tr F _ y).cr]; simp only [e]
  --> ⊢ ∑ x ∈ gr (udeg p), ∑ x_1 ∈ gr (udeg q), ↑(uC p x.1 x.2 * uC q x_1.1 x_1.2) * ↑(if ub p / 2 = ub q / 2 then uS x.2 x_1.2 * fac (ub p / 2 + (x.1 + x_1.1)) else 0) = if p = q then 1 else 0
  by_cases h : ub p / 2 = ub q / 2
  --> h : ub p / 2 = ub q / 2
  · simp only [if_pos h, ← Complex.ofReal_mul, ← Complex.ofReal_sum]
    --> ⊢ ↑(∑ i ∈ gr (udeg p), ∑ i_1 ∈ gr (udeg q), uC p i.1 i.2 * uC q i_1.1 i_1.2 * (uS i.2 i_1.2 * fac (ub p / 2 + (i.1 + i_1.1)))) = if p = q then 1 else 0
    exact (congrArg _ (uC_orth F (mem_range.1 hp) (mem_range.1 hq) h)).trans (by split_ifs <;> simp)
  --> h : ¬ub p / 2 = ub q / 2
  · rw [if_neg (by rintro rfl; exact h rfl)]; /-> ⊢ ∑ x ∈ gr (udeg p), ∑ x_1 ∈ gr (udeg q), ↑(uC p x.1 x.2 * uC q x_1.1 x_1.2) * ↑(if ub p / 2 = ub q / 2 then uS x.2 x_1.2 * fac (ub p / 2 + (x.1 + x_1.1)) else 0) = 0 -/ simp [h]⟩
include B
theorem uh_eq (p q) : uh p q = h1 uka vn (orb p) (orb q) := by
  have e (m n x y) : h1 uka vn (bs m x) (bs n y) = if m = n then uhb m x.1 x.2 y.1 y.2 else 0 := by
    unfold h1 vn; rw [o1_pot (w0 B) (bs_tr F _ _).cr (bs_tr F _ _).cr, bs, bs, bf_kin F.1.1, Complex.re_sum,
      sum_congr rfl fun i hi => by rw [bf_pot F.1.1 ((rad_ok B 0 (by omega)).1 _ (mem_range.1 (mem_product.1 hi).2)).le, Complex.re_ofReal_mul, Complex.ofReal_re]]
    simp only [show x.1 + (n + y.1) = m + x.1 + y.1 ↔ m = n by omega]
    split_ifs with h; swap; /-> h : ¬m = n  ⊢ uka * 0 + ∑ x ∈ range 10 ×ˢ range (rJ 0), 4 * rc 0 x.2 * 0 = 0 -/ simp
    --> h : m = n  ⊢ (long)
    rw [← h, add_left_comm x.1, show (uz x.2 + uz y.2) / 2 = (((x.2 + y.2 : ℕ) : ℝ) - uH) * upar 0 / 2 by simp [uz]; /-> ⊢ (↑x.2 - ↑uH / 2) * upar 0 + (↑y.2 - ↑uH / 2) * upar 0 = (↑x.2 + ↑y.2 - ↑uH) * upar 0 -/ ring]
    simp only [mul_left_comm _ (ga (uA / 2) _ _), ← mul_sum, ← mul_add]; rw [sum_product]; rfl
  have d (p k) : DD k (orb p) = fun x => ∑ y ∈ gr (udeg p), uC p y.1 y.2 * DD k (bs (ub p / 2) y) x := funext (DD_sum (fun y => (bs_tr F _ y).1) _ _ k)
  trans ∑ x ∈ gr (udeg p), ∑ y ∈ gr (udeg q), uC p x.1 x.2 * uC q y.1 y.2 * h1 uka vn (bs (ub p / 2) x) (bs (ub q / 2) y)
  --> ⊢ uh p q = ∑ x ∈ gr (udeg p), ∑ y ∈ gr (udeg q), uC p x.1 x.2 * uC q y.1 y.2 * h1 uka vn (bs (ub p / 2) x) (bs (ub q / 2) y)
  · simp only [e, uh, gr, sum_product]; /-> ⊢ (if ub p / 2 = ub q / 2 then ∑ i ∈ range (udeg p), ∑ u ∈ range (uH + 1), ∑ j ∈ range (udeg q), ∑ v ∈ range (uH + 1), uC p i u * uC q j v * uhb (ub p / 2) i u j v else 0) = ∑ x ∈ range (udeg p), ∑ x_1 ∈ range (uH + 1), ∑ x_2 ∈ range (udeg q), ∑ x_3 ∈ range (uH + 1), uC p x x_1 * uC q x_2 x_3 * if ub p / 2 = ub q / 2 then uhb (ub p / 2) x x_1 x_2 x_3 else 0 -/ split_ifs <;> simp
  --> ⊢ ∑ x ∈ gr (udeg p), ∑ y ∈ gr (udeg q), uC p x.1 x.2 * uC q y.1 y.2 * h1 uka vn (bs (ub p / 2) x) (bs (ub q / 2) y) = h1 uka vn (orb p) (orb q)
  simp only [h1, d, fun k => o1_sum (.const 1) (fun y => (bs_tr F (ub p / 2) y).DD k) fun y => (bs_tr F (ub q / 2) y).DD k]
  --> ⊢ ∑ x ∈ gr (udeg p), ∑ y ∈ gr (udeg q), uC p x.1 x.2 * uC q y.1 y.2 * (uka * ∑ k, (o1 (fun x => 1) (DD k (bs (ub p / 2) x)) (DD k (bs (ub q / 2) y))).re / 2 + (o1 vn (bs (ub p / 2) x) (bs (ub q / 2) y)).re) = uka * ∑ x, (∑ i ∈ gr (udeg p), ∑ j ∈ gr (udeg q), ↑(uC p i.1 i.2 * uC q j.1 j.2) * o1 (fun x => 1) (DD x (bs (ub p / 2) i)) (DD x (bs (ub q / 2) j))).re / 2 + (o1 vn (orb p) (orb q)).re
  unfold orb; rw [o1_sum (vn_w B) (fun y => (bs_tr F _ y).cr) fun y => (bs_tr F _ y).cr]
  --> ⊢ … = … + (∑ i ∈ gr (udeg p), ∑ j ∈ gr (udeg q), ↑(uC p i.1 i.2 * uC q j.1 j.2) * o1 vn (bs (ub p / 2) i) (bs (ub q / 2) j)).re
  simp only [Fin.sum_univ_three]; simp only [Complex.re_sum, Complex.re_ofReal_mul, sum_div, ← sum_add_distrib, mul_sum]
  exact sum_congr rfl fun _ _ => sum_congr rfl fun _ _ => by ring
theorem o2_eq {p q r s} (hp : p < 40 + uV) (hq : q < 40 + uV) (hr : r < 40 + uV) (hs : s < 40 + uV) :
    (o2 ve (orb p) (orb q) (orb r) (orb s)).re = if ukey p q = ukey r s then ueri p q r s else 0 := by
  have c (m n) (y : (ℕ × ℕ) × ℕ × ℕ) := (bs_tr F m y.1).cr.tensor (bs_tr F n y.2).cr
  --> c : ∀ (m n : ℕ) (y : (ℕ × ℕ) × ℕ × ℕ), CR fun p => bs m y.1 p.1 * bs n y.2 p.2
  have e (a b m n x y x' y') : (o2 ve (bs a x) (bs b y) (bs m x') (bs n y')).re = if a + b = m + n then uS x.2 x'.2 * uS y.2 y'.2 *
      ∑ t ∈ range (rJ 1), utt (m + (x.1 + x'.1)) (n + (y.1 + y'.1)) (b + (y.1 + y'.1)) t * uzw t (((x.2 + x'.2 : ℕ) : ℤ) - (y.2 + y'.2 : ℕ)).natAbs else 0 := by
    unfold o2 ve; rw [o1_pot (fun t ht => (w1 B t ht).comp Onto.fst_sub_snd) (c _ _ (x, y)) (c _ _ (x', y')), Complex.re_sum, ← boole_mul, mul_sum, mul_sum]
    --> ⊢ ∑ i ∈ range (rJ 1), (↑(rc 1 i) * o1 (fun x => Real.exp (-rt 1 i * ‖x.1 - x.2‖ ^ 2)) (fun p => bs a (x, y).1 p.1 * bs b (x, y).2 p.2) fun p => bs m (x', y').1 p.1 * bs n (x', y').2 p.2).re = ∑ i ∈ range (rJ 1), (if a + b = m + n then 1 else 0) * (uS x.2 x'.2 * uS y.2 y'.2 * (utt (m + (x.1 + x'.1)) (n + (y.1 + y'.1)) (b + (y.1 + y'.1)) i * uzw i …))
    refine sum_congr rfl fun t ht => ?_
    --> t : ℕ;  ht : t ∈ range (rJ 1)
    --> ⊢ (↑(rc 1 t) * o1 (fun x => Real.exp (-rt 1 t * ‖x.1 - x.2‖ ^ 2)) … …).re = (if a + b = m + n then 1 else 0) * (uS x.2 x'.2 * uS y.2 y'.2 * (utt (m + (x.1 + x'.1)) (n + (y.1 + y'.1)) (b + (y.1 + y'.1)) t * uzw t …))
    rw [Complex.re_ofReal_mul]; refine (congrArg (rc 1 t * ·) (bf_two F.1.1 ((rad_ok B 1 (by omega)).1 _ (mem_range.1 ht)).le ..)).trans ?_
    by_cases h : a + b = m + n; swap
    --> h : ¬a + b = m + n  ⊢ (long)
    · rw [if_neg h, if_neg (by omega)]; /-> ⊢ rc 1 t * 0 = 0 * … -/ simp
    --> h : a + b = m + n  ⊢ (long)
    have z (k) : ga k ((uz x.2 + uz x'.2) / 2) ((uz y.2 + uz y'.2) / 2) = uga k 0 ((((x.2 + x'.2 : ℕ) : ℤ) - (y.2 + y'.2 : ℕ)).natAbs * upar 0 / 2) := by
      simp only [ga, uga, uz, sub_zero, div_pow, mul_pow, Nat.cast_natAbs, Int.cast_abs, sq_abs]; push_cast; congr 1; /-> ⊢ -k * (((↑y.2 - ↑uH / 2) * upar 0 + (↑y'.2 - ↑uH / 2) * upar 0) / 2 - ((↑x.2 - ↑uH / 2) * upar 0 + (↑x'.2 - ↑uH / 2) * upar 0) / 2) ^ 2 = -k * ((↑x.2 + ↑x'.2 - (↑y.2 + ↑y'.2)) ^ 2 * upar 0 ^ 2 / 2 ^ 2) -/ ring
    have u (a c d) : utt a c d t = rc 1 t * tt (rt 1 t / 750) a c d := rfl
    have v (a c) : uS a c = ga (uA / 2) (uz a) (uz c) := rfl
    rw [if_pos h, if_pos (by omega), z, u, v, v, uzw, add_left_comm x.1, add_left_comm y.1, add_assoc b]; ring
  have t (p q) : (fun z : Space × Space => orb p z.1 * orb q z.2) = fun z => ∑ y ∈ gr (udeg p) ×ˢ gr (udeg q),
      (uC p y.1.1 y.1.2 * uC q y.2.1 y.2.2 : ℝ) * (bs (ub p / 2) y.1 z.1 * bs (ub q / 2) y.2 z.2) := by
    ext z; rw [orb, orb, sum_mul_sum, ← sum_product']; /-> z : Space × Space  ⊢ ∑ x ∈ gr (udeg p) ×ˢ gr (udeg q), ↑(uC p x.1.1 x.1.2) * bs (ub p / 2) x.1 z.1 * (↑(uC q x.2.1 x.2.2) * bs (ub q / 2) x.2 z.2) = … -/ exact sum_congr rfl fun _ _ => by push_cast; /-> x✝¹ : (ℕ × ℕ) × ℕ × ℕ;  x✝ : x✝¹ ∈ gr (udeg p) ×ˢ gr (udeg q)  ⊢ ↑(uC p x✝¹.1.1 x✝¹.1.2) * bs (ub p / 2) x✝¹.1 z.1 * (↑(uC q x✝¹.2.1 x✝¹.2.2) * bs (ub q / 2) x✝¹.2 z.2) = ↑(uC p x✝¹.1.1 x✝¹.1.2) * ↑(uC q x✝¹.2.1 x✝¹.2.2) * (bs (ub p / 2) x✝¹.1 z.1 * bs (ub q / 2) x✝¹.2 z.2) -/ ring
  unfold o2 at e ⊢; rw [t, t, o1_sum ((ve_w B).comp Onto.fst_sub_snd) (c _ _) (c _ _)]
  --> e : ∀ (a b m n : ℕ) (x y x' y' : ℕ × ℕ), (o1 (fun p => ve (p.1 - p.2)) (fun p => bs a x p.1 * bs b y p.2) fun p => bs m x' p.1 * bs n y' p.2).re = …
  --> ⊢ (∑ i ∈ gr (udeg p) ×ˢ gr (udeg q), ∑ j ∈ gr (udeg r) ×ˢ gr (udeg s), ↑(uC p i.1.1 i.1.2 * uC q i.2.1 i.2.2 * (uC r j.1.1 j.1.2 * uC s j.2.1 j.2.2)) * o1 (fun x => ve (x.1 - x.2)) (fun p_1 => bs (ub p / 2) i.1 p_1.1 * bs (ub q / 2) i.2 p_1.2) fun p => bs (ub r / 2) j.1 p.1 * bs (ub s / 2) j.2 p.2).re = …
  simp only [Complex.re_sum, Complex.re_ofReal_mul, e]
  by_cases h : ub p / 2 + ub q / 2 = ub r / 2 + ub s / 2; swap
  --> h : ¬ub p / 2 + ub q / 2 = ub r / 2 + ub s / 2  ⊢ (long)
  · rw [if_neg (by unfold ukey; omega)]; simp [h]
  --> h : ub p / 2 + ub q / 2 = ub r / 2 + ub s / 2  ⊢ (long)
  refine .trans ?_ ((eri_eq F hp hq hr hs).trans (if_congr (by unfold ukey; omega) rfl rfl))
  simp only [if_pos h, sum_product, BB, bil]; refine sum_congr rfl fun x _ => ?_
  --> x : ℕ × ℕ;  x✝ : x ∈ gr (udeg p)  ⊢ (long)
  rw [sum_comm]; refine sum_congr rfl fun x' _ => ?_
  --> x' : ℕ × ℕ;  x✝ : x' ∈ gr (udeg r)  ⊢ (long)
  rw [mul_sum, mul_sum]; refine sum_congr rfl fun y _ => ?_
  --> y : ℕ × ℕ;  x✝ : y ∈ gr (udeg q)  ⊢ (long)
  rw [mul_sum, mul_sum]; exact sum_congr rfl fun y' _ => by ring
theorem gg_eq {p q r s} (hp : p < 40 + uV) (hq : q < 40 + uV) (hr : r < 40 + uV) (hs : s < 40 + uV) : gg p q r s = ug p q r s := by
  rw [gg, ug, o2_eq B F hp hq hr hs, o2_eq B F hp hq hs hr, show ukey s r = ukey r s by unfold ukey; omega]; /-> ⊢ ((if ukey p q = ukey r s then ueri p q r s else 0) - if ukey p q = ukey r s then ueri p q s r else 0) = if ukey p q = ukey r s then ueri p q r s - ueri p q s r else 0 -/ split_ifs <;> simp
theorem upper (Q : QN.Facts) {E : ℝ} (H : ∀ e ∈ States, E ≤ e) : E ≤ uE := by
  have r0 := (rad_ok B 0 (by omega)).2.2
  --> r0 : ∀ (x : ℝ), 0 < x → rB 0 ≤ ry 0 / x ^ 2 + rz 0 / x + ∑ j ∈ range (rJ 0), rc 0 j * Real.exp (-rt 0 j * x ^ 2)
  obtain ⟨-, η, r1⟩ := rad_ok B 1 (by omega)
  --> η : 0 ≤ ry 1
  --> r1 : ∀ (x : ℝ), 0 < x → rB 1 ≤ ry 1 / x ^ 2 + rz 1 / x + ∑ j ∈ range (rJ 1), rc 1 j * Real.exp (-rt 1 j * x ^ 2)
  obtain ⟨Φ, dg, ev, nr, R1, R2⟩ := state Q
  --> Φ : CI.Vec;  dg : Φ ∈ Cid.Deg (range qM) ↑40;  ev : Cid.Evn (Ico 40 qM) Φ
  --> nr : ((CI.dot qM) Φ) Φ = unrm
  --> R1 : ∀ {p r : ℕ}, p < qM ∧ r < qM → Cid.R1 qM (range 40) Φ Φ p r = qR1 p r
  --> R2 : ∀ {p q r s : ℕ}, p < qM ∧ q < qM ∧ r < qM ∧ s < qM → Cid.R2 qM (range 40) Φ Φ p q r s = qR2 p q r s ∧ Cid.R4 qM (range 40) Φ Φ p q r s = qR4 p q r s
  have qm : qM = 40 + uV := rfl
  have := upper_gen (M := qM) (orb_on F) (by omega) (vn_w B) (ve_w B) η H (c := 486100 / 441 - 780 * rB 1 - 1600 * rB 0) (g := gg) (k := uh) (by
      --> ⊢ ∀ᵐ (x : Config 40), VV x ≤ 486100 / 441 - 780 * rB 1 - 1600 * rB 0 + ∑ i, vn (x i) + ∑ i, ∑ j < i, ve (x i - x j) + ∑ i, ∑ j < i, ry 1 * (1 / ‖x i - x j‖ ^ 2)
      filter_upwards [ae_distinct, ae_all_iff.2 fun i : Fin 40 => ae_all_iff.2 fun a => ae_particle (volume.ae_ne (RS a)) i] with x h1 h2
      --> x : Config 40;  h1 : ∀ (i j : Fin 40), i ≠ j → x i ≠ x j;  h2 : ∀ (i : Fin 40) (i_1 : ℕ), x i ≠ RS i_1
      have a : ∑ i, ∑ j ∈ Iio i, 1 / ‖x i - x j‖ ≤ ∑ i, ∑ j ∈ Iio i, (ve (x i - x j) + ry 1 * (1 / ‖x i - x j‖ ^ 2) + -rB 1) := sum_le_sum fun i _ => sum_le_sum fun j hj => by
        --> i : Fin 40;  x✝ : i ∈ univ;  j : Fin 40;  hj : j ∈ Iio i
        --> ⊢ 1 / ‖x i - x j‖ ≤ ve (x i - x j) + ry 1 * (1 / ‖x i - x j‖ ^ 2) + -rB 1
        have := r1 _ (norm_sub_pos_iff.2 (h1 i j (mem_Iio.1 hj).ne')); rw [F.1.2.2.2] at this; rw [ve]; /-> this : rB 1 ≤ ry 1 / ‖x i - x j‖ ^ 2 + -1 / ‖x i - x j‖ + ∑ j_1 ∈ range (rJ 1), rc 1 j_1 * Real.exp (-rt 1 j_1 * ‖x i - x j‖ ^ 2)  ⊢ 1 / ‖x i - x j‖ ≤ ∑ t ∈ range (rJ 1), rc 1 t * Real.exp (-rt 1 t * ‖x i - x j‖ ^ 2) + ry 1 * (1 / ‖x i - x j‖ ^ 2) + -rB 1 -/ linear_combination this
      have b (i) : 40 * rB 0 - vn (x i) ≤ ∑ a ∈ range 10, 4 * (1 / ‖x i - RS a‖) := by
        have := sum_le_sum fun a (_ : a ∈ range 10) => r0 _ (norm_sub_pos_iff.2 (h2 i a))
        --> this : ∑ i ∈ range 10, rB 0 ≤ ∑ i_1 ∈ range 10, (ry 0 / ‖x i - RS i_1‖ ^ 2 + rz 0 / ‖x i - RS i_1‖ + ∑ j ∈ range (rJ 0), rc 0 j * Real.exp (-rt 0 j * ‖x i - RS i_1‖ ^ 2))
        simp only [F.1.2.1, F.1.2.2.1, zero_div, zero_add, sum_add_distrib, sum_const, card_range, nsmul_eq_mul] at this
        --> this : ↑10 * rB 0 ≤ ∑ x_1 ∈ range 10, 1 / ‖x i - RS x_1‖ + ∑ x_1 ∈ range 10, ∑ j ∈ range (rJ 0), rc 0 j * Real.exp (-rt 0 j * ‖x i - RS x_1‖ ^ 2)
        simp only [vn, sum_product, mul_assoc, ← mul_sum]; push_cast at this; /-> this : 10 * rB 0 ≤ …  ⊢ 40 * rB 0 - 4 * ∑ x_1 ∈ range 10, ∑ x_2 ∈ range (rJ 0), rc 0 x_2 * Real.exp (-rt 0 x_2 * ‖x i - RS x_1‖ ^ 2) ≤ 4 * ∑ i_1 ∈ range 10, 1 / ‖x i - RS i_1‖ -/ linarith
      have c := sum_le_sum fun i (_ : i ∈ univ) => b i
      --> c : ∑ i, (40 * rB 0 - vn (x i)) ≤ ∑ i, ∑ a ∈ range 10, 4 * (1 / ‖x i - RS a‖)
      simp only [sum_add_distrib, pair_const] at a
      --> a : ∑ i, ∑ j < i, 1 / ‖x i - x j‖ ≤ ∑ x_1, ∑ x_2 < x_1, ve (x x_1 - x x_2) + ∑ x_1, ∑ x_2 < x_1, ry 1 * (1 / ‖x x_1 - x x_2‖ ^ 2) + ↑40 * (↑40 - 1) / 2 * -rB 1
      rw [sum_sub_distrib, sum_const, card_univ, Fintype.card_fin, nsmul_eq_mul] at c
      --> c : ↑40 * (40 * rB 0) - ∑ x_1, vn (x x_1) ≤ ∑ i, ∑ a ∈ range 10, 4 * (1 / ‖x i - RS a‖)
      rw [VV_eq, Enn]; push_cast at a c; /-> c : 40 * (40 * rB 0) - ∑ x_1, vn (x x_1) ≤ ∑ i, ∑ a ∈ range 10, 4 * (1 / ‖x i - RS a‖);  a : ∑ i, ∑ j < i, 1 / ‖x i - x j‖ ≤ … + 40 * (40 - 1) / 2 * -rB 1  ⊢ ∑ i, ∑ j < i, 1 / ‖x i - x j‖ - ∑ i, ∑ a ∈ range 10, 4 * (1 / ‖x i - RS a‖) + 486100 / 441 ≤ … -/ linarith)
    dg ev gg2 gg3 (fun p _ q _ => uh_eq B F p q) fun _ _ _ _ _ _ _ _ => rfl
  --> this : (E - (486100 / 441 - 780 * rB 1 - 1600 * rB 0)) * ((CI.dot qM) Φ) Φ ≤ Cid.Ecid (range 40) (Ico 40 qM) gg uh (((CI.dot qM) Φ) Φ) (Cid.R1 qM (range 40) Φ Φ) (Cid.R2 qM (range 40) Φ Φ) (Cid.R4 qM (range 40) Φ Φ)
  rw [nr] at this; rw [uE, ← sub_le_iff_le_add', le_div_iff₀ Q.2.1]; refine this.trans ?_; clear this
  --> ⊢ Cid.Ecid (range 40) (Ico 40 qM) gg uh unrm (Cid.R1 qM (range 40) Φ Φ) (Cid.R2 qM (range 40) Φ Φ) (Cid.R4 qM (range 40) Φ Φ) ≤ unrm * uE0 + (uE1 + uE2 + 2 * uE3 + uE4 + uE5 + uE6)
  have x2 (i j a b) : Cid.R2 qM (range 40) Φ Φ i j b a = -Cid.R2 qM (range 40) Φ Φ i j a b := by rw [Cid.R2, Cid.R2, Cid.Bq_Bq _ a, map_neg]
  have x3 (i j a b) : Cid.R2 qM (range 40) Φ Φ a b i j = Cid.R2 qM (range 40) Φ Φ i j a b := CI.dot_comm _ _
  have y1 (i j a b) : Cid.R4 qM (range 40) Φ Φ j i a b = -Cid.R4 qM (range 40) Φ Φ i j a b := by rw [Cid.R4, Cid.R4, Cid.Bq_Bq _ i j]; /-> ⊢ ((CI.dot qM) Φ) ((Cid.Bq (range 40) b) ((Cid.Bq (range 40) a) (-(Cid.Bq (range 40) j) ((Cid.Bq (range 40) i) Φ)))) = -((CI.dot qM) Φ) ((Cid.Bq (range 40) b) ((Cid.Bq (range 40) a) ((Cid.Bq (range 40) j) ((Cid.Bq (range 40) i) Φ)))) -/ simp only [map_neg]
  have y2 (i j a b) : Cid.R4 qM (range 40) Φ Φ i j b a = -Cid.R4 qM (range 40) Φ Φ i j a b := by rw [Cid.R4, Cid.R4, Cid.Bq_Bq _ a, map_neg]
  generalize Cid.R2 qM (range 40) Φ Φ = X, Cid.R4 qM (range 40) Φ Φ = Y, Cid.R1 qM (range 40) Φ Φ = γ at *
  --> X Y : ℕ → ℕ → ℕ → ℕ → ℝ;  γ : ℕ → ℕ → ℝ;  R1 : ∀ {p r : ℕ}, p < qM ∧ r < qM → γ p r = qR1 p r
  --> R2 : ∀ {p q r s : ℕ}, p < qM ∧ q < qM ∧ r < qM ∧ s < qM → X p q r s = qR2 p q r s ∧ Y p q r s = qR4 p q r s
  --> x2 : ∀ (i j a b : ℕ), X i j b a = -X i j a b;  x3 : ∀ (i j a b : ℕ), X a b i j = X i j a b
  --> y1 : ∀ (i j a b : ℕ), Y j i a b = -Y i j a b;  y2 : ∀ (i j a b : ℕ), Y i j b a = -Y i j a b
  --> ⊢ Cid.Ecid (range 40) (Ico 40 qM) gg uh unrm γ X Y ≤ unrm * uE0 + (uE1 + uE2 + 2 * uE3 + uE4 + uE5 + uE6)
  have cg {n} {f g : ℕ → ℝ} (h : ∀ i < n, f i ≤ g i) : ∑ i ∈ range n, f i ≤ ∑ i ∈ range n, g i := sum_le_sum fun i hi => h i (mem_range.1 hi)
  have tw {n} {x y : ℝ} (h : x ≤ y) : two n * x ≤ two n * y := mul_le_mul_of_nonneg_left h (by unfold two; /-> n : ℕ;  x y : ℝ;  h : x ≤ y  ⊢ 0 ≤ if n = 0 then 1 else 2 -/ positivity)
  have fo {x y : ℝ} (h : x ≤ y) : 4 * x ≤ 4 * y := by linarith
  have ge {p q r s} (h : p < qM ∧ q < qM ∧ r < qM ∧ s < qM) (x) : gg p q r s * x ≤ if ukey p q = ukey r s then fgX p q r s x else 0 := by
    obtain ⟨hp, hq, hr, hs⟩ := h
    --> hp : p < qM;  hq : q < qM;  hr : r < qM;  hs : s < qM
    rw [gg_eq B F hp hq hr hs, ug]; split_ifs with k; swap; /-> k : ¬ukey p q = ukey r s  ⊢ 0 * x ≤ 0 -/ simp
    --> k : ukey p q = ukey r s  ⊢ (ueri p q r s - ueri p q s r) * x ≤ fgX p q r s x
    have a := (abs_sub _ _).trans (add_le_add (feri_le Q F hp hq hr hs k) (feri_le Q F hp hq hs hr (by unfold ukey at k ⊢; /-> k : 2 * (ub p / 2 + ub q / 2) + (ub p + ub q) % 2 = 2 * (ub r / 2 + ub s / 2) + (ub r + ub s) % 2  ⊢ 2 * (ub p / 2 + ub q / 2) + (ub p + ub q) % 2 = 2 * (ub s / 2 + ub r / 2) + (ub s + ub r) % 2 -/ omega)))
    --> a : |ueri p q r s - feri p q r s - (ueri p q s r - feri p q s r)| ≤ ↑(fcn p q r s) * (5 / 268435456) + ↑(fcn p q s r) * (5 / 268435456)
    have b := (le_abs_self _).trans ((abs_mul _ x).trans_le (mul_le_mul_of_nonneg_right a (abs_nonneg x)))
    --> b : (ueri p q r s - feri p q r s - (ueri p q s r - feri p q s r)) * x ≤ (↑(fcn p q r s) * (5 / 268435456) + ↑(fcn p q s r) * (5 / 268435456)) * |x|
    rw [fgX]; /-> ⊢ (ueri p q r s - ueri p q s r) * x ≤ (feri p q r s - feri p q s r) * x + (↑(fcn p q r s) + ↑(fcn p q s r)) * 5 / 268435456 * |x| -/ linarith only [b]
  have fk {p q} (h : p < qM ∧ q < qM) (x) : (uh p q + ∑ k ∈ range 40, gg p k q k) * x ≤ if ub p / 2 = ub q / 2 then fF p q x else 0 := by
    rw [add_mul, sum_mul]; refine (add_le_add le_rfl (cg fun k _ => ge (by omega) x)).trans_eq ?_
    --> ⊢ (uh p q * x + ∑ i ∈ range 40, if ukey p i = ukey q i then fgX p i q i x else 0) = …
    split_ifs with z; /-> z : ub p / 2 = ub q / 2  ⊢ (uh p q * x + ∑ i ∈ range 40, if ukey p i = ukey q i then fgX p i q i x else 0) = fF p q x -/ rw [fF]
    --> z : ¬ub p / 2 = ub q / 2
    --> ⊢ (uh p q * x + ∑ i ∈ range 40, if ukey p i = ukey q i then fgX p i q i x else 0) = 0
    rw [uh, if_neg z, sum_eq_zero fun k _ => if_neg (by unfold ukey; omega)]; /-> ⊢ 0 * x + 0 = 0 -/ simp
  simp only [Cid.Ecid, sum_Ico_eq_sum_range, show qM - 40 = uV by omega]
  have key {a b c d e f g : ℝ} (h0 : a = uE0) (h1 : -b ≤ uE1) (h2 : c ≤ uE2) (h3 : d ≤ 4 * uE3) (h4 : e ≤ 4 * uE4) (h5 : f ≤ 4 * uE5) (h6 : -g ≤ uE6) :
    unrm * a - b + c + d / 2 + e / 4 + f / 4 - g ≤ unrm * uE0 + (uE1 + uE2 + 2 * uE3 + uE4 + uE5 + uE6) := by rw [h0]; /-> ⊢ unrm * uE0 - b + c + d / 2 + e / 4 + f / 4 - g ≤ unrm * uE0 + (uE1 + uE2 + 2 * uE3 + uE4 + uE5 + uE6) -/ linarith
  refine key (sum_congr rfl fun i hi => ?_) ?_ (cg fun a ha => cg fun b _ => by rw [R1 (by omega)]; exact fk (by omega) _) ?_ ?_ ?_ ?_
  --> i : ℕ;  hi : i ∈ range 40
  --> ⊢ uh i i + (∑ j ∈ range 40, gg i j i j) / 2 = uh i i + (∑ j ∈ range 40, ug i j i j) / 2
  · rw [sum_congr (s₁ := range 40) (f := fun j => gg i j i j) (g := fun j => ug i j i j) rfl fun j hj => by rw [mem_range] at hi hj; /-> hi : i < 40;  j : ℕ;  hj : j < 40  ⊢ gg i j i j = ug i j i j -/ exact gg_eq B F (p := i) (q := j) (by omega) (by omega) (by omega) (by omega)]
  --> ⊢ -∑ i ∈ range 40, ∑ j ∈ range 40, (uh i j + ∑ k ∈ range 40, gg i k j k) * γ j i ≤ uE1
  · simp only [← sum_neg_distrib, ← mul_neg]; /-> ⊢ ∑ x ∈ range 40, ∑ x_1 ∈ range 40, (uh x x_1 + ∑ k ∈ range 40, gg x k x_1 k) * -γ x_1 x ≤ uE1 -/ exact cg fun a ha => cg fun b _ => by rw [R1 (by omega)]; /-> a : ℕ;  ha : a < 40;  b : ℕ;  x✝ : b < 40  ⊢ (uh a b + ∑ k ∈ range 40, gg a k b k) * -qR1 b a ≤ if ub a / 2 = ub b / 2 then fF a b (-qR1 b a) else 0 -/ exact fk (by omega) _
  --> ⊢ ∑ x ∈ range 40, ∑ x_1 ∈ range 40, ∑ x_2 ∈ range uV, ∑ x_3 ∈ range uV, gg x x_1 (40 + x_2) (40 + x_3) * Y (40 + x_2) (40 + x_3) x_1 x ≤ 4 * uE3
  · rw [tri4 _ _ (f := fun i j a b => gg i j (40 + a) (40 + b)) (g := fun i j a b => Y (40 + a) (40 + b) j i) (fun _ _ _ _ => gg1 ..) (fun _ _ _ _ => gg2 ..) (fun _ _ _ _ => y2 ..) fun _ _ _ _ => y1 ..]
    --> ⊢ 4 * ∑ i ∈ range 40, ∑ j ∈ range i, ∑ a ∈ range uV, ∑ b ∈ range a, gg i j (40 + a) (40 + b) * Y (40 + a) (40 + b) j i ≤ 4 * uE3
    exact fo (cg fun i _ => cg fun j _ => cg fun a _ => cg fun b _ => by rw [(R2 (by omega)).2]; /-> i : ℕ;  x✝³ : i < 40;  j : ℕ;  x✝² : j < i;  a : ℕ;  x✝¹ : a < uV;  b : ℕ;  x✝ : b < a  ⊢ gg i j (40 + a) (40 + b) * qR4 (40 + a) (40 + b) j i ≤ if ukey i j = ukey (40 + a) (40 + b) then fgX i j (40 + a) (40 + b) (qR4 (40 + a) (40 + b) j i) else 0 -/ exact ge (by omega) _)
  --> ⊢ ∑ x ∈ range uV, ∑ x_1 ∈ range uV, ∑ x_2 ∈ range uV, ∑ x_3 ∈ range uV, gg (40 + x) (40 + x_1) (40 + x_2) (40 + x_3) * X (40 + x) (40 + x_1) (40 + x_2) (40 + x_3) ≤ 4 * uE4
  · rw [tri8 _ (f := fun i j a b => gg (40 + i) (40 + j) (40 + a) (40 + b)) (g := fun i j a b => X (40 + i) (40 + j) (40 + a) (40 + b)) (fun _ _ _ _ => gg2 ..) (fun _ _ _ _ => gg3 ..) (fun _ _ _ _ => x2 ..) fun _ _ _ _ => x3 ..]
    --> ⊢ 4 * ∑ i ∈ range uV, ∑ a ∈ range (i + 1), two (i - a) * ∑ j ∈ range i, ∑ b ∈ range a, gg (40 + i) (40 + j) (40 + a) (40 + b) * X (40 + i) (40 + j) (40 + a) (40 + b) ≤ 4 * uE4
    exact fo (cg fun a ha => cg fun c _ => tw (cg fun b _ => cg fun d _ => by rw [(R2 (by omega)).1]; /-> a : ℕ;  ha : a < uV;  c : ℕ;  x✝² : c < a + 1;  b : ℕ;  x✝¹ : b < a;  d : ℕ;  x✝ : d < c  ⊢ gg (40 + a) (40 + b) (40 + c) (40 + d) * qR2 (40 + a) (40 + b) (40 + c) (40 + d) ≤ if ukey (40 + a) (40 + b) = ukey (40 + c) (40 + d) then fgX (40 + a) (40 + b) (40 + c) (40 + d) (qR2 (40 + a) (40 + b) (40 + c) (40 + d)) else 0 -/ exact ge (by omega) _))
  --> ⊢ ∑ p ∈ range 40, ∑ q ∈ range 40, ∑ r ∈ range 40, ∑ s ∈ range 40, gg p q r s * X p q r s ≤ 4 * uE5
  · rw [tri8 _ gg2 gg3 x2 x3]
    --> ⊢ 4 * ∑ i ∈ range 40, ∑ a ∈ range (i + 1), two (i - a) * ∑ j ∈ range i, ∑ b ∈ range a, gg i j a b * X i j a b ≤ 4 * uE5
    exact fo (cg fun a ha => cg fun c _ => tw (cg fun b _ => cg fun d _ => by rw [(R2 (by omega)).1]; /-> a : ℕ;  ha : a < 40;  c : ℕ;  x✝² : c < a + 1;  b : ℕ;  x✝¹ : b < a;  d : ℕ;  x✝ : d < c  ⊢ gg a b c d * qR2 a b c d ≤ if ukey a b = ukey c d then fgX a b c d (qR2 a b c d) else 0 -/ exact ge (by omega) _))
  --> ⊢ -∑ x ∈ range uV, ∑ x_1 ∈ range 40, ∑ x_2 ∈ range uV, ∑ j ∈ range 40, gg (40 + x) x_1 (40 + x_2) j * X j (40 + x) x_1 (40 + x_2) ≤ uE6
  · simp only [← sum_neg_distrib, ← mul_neg]
    --> ⊢ ∑ x ∈ range uV, ∑ x_1 ∈ range 40, ∑ x_2 ∈ range uV, ∑ x_3 ∈ range 40, gg (40 + x) x_1 (40 + x_2) x_3 * -X x_3 (40 + x) x_1 (40 + x_2) ≤ uE6
    rw [sum_congr rfl fun _ _ => sum_comm, sum_tri _ fun a b => by rw [sum_comm]; /-> a b : ℕ  ⊢ ∑ y ∈ range 40, ∑ x ∈ range 40, gg (40 + b) x (40 + a) y * -X y (40 + b) x (40 + a) = ∑ x ∈ range 40, ∑ x_1 ∈ range 40, gg (40 + a) x (40 + b) x_1 * -X x_1 (40 + a) x (40 + b) -/ exact sum_congr rfl fun i _ => sum_congr rfl fun j _ => by rw [gg3, x3]]
    --> ⊢ ∑ i ∈ range uV, ∑ j ∈ range (i + 1), two (i - j) * ∑ x ∈ range 40, ∑ x_1 ∈ range 40, gg (40 + i) x (40 + j) x_1 * -X x_1 (40 + i) x (40 + j) ≤ uE6
    exact cg fun a ha => cg fun c _ => tw (cg fun b _ => cg fun d _ => by rw [(R2 (by omega)).1]; /-> a : ℕ;  ha : a < uV;  c : ℕ;  x✝² : c < a + 1;  b : ℕ;  x✝¹ : b < 40;  d : ℕ;  x✝ : d < 40  ⊢ gg (40 + a) b (40 + c) d * -qR2 d (40 + a) b (40 + c) ≤ if ukey (40 + a) b = ukey (40 + c) d then fgX (40 + a) b (40 + c) d (-qR2 d (40 + a) b (40 + c)) else 0 -/ exact ge (by omega) _)
end Be.Up
end
end

-- Module SN
def SN.Facts : Prop :=
  (∀ «q» : ℕ, «q» < Numerics.«sNQ» → (∀ «M» : ℕ, «M» < (Numerics.«sMM» + (1 : ℕ)) → ((Numerics.psd (Numerics.«smd» «M» «q» (0 : ℕ)) fun «p» «s» : ℕ => ((if («p» = «s») then ((Nat.cast (Numerics.«sinv» (0 : ℕ) «M» «q» «p» (2 : ℕ)) : ℝ)) else (0 : ℝ)) + (Numerics.«sEc» «M» «q» «p» «s»))) ∧ (Numerics.psd (Numerics.«smd» «M» «q» (0 : ℕ)) fun «p» «s» : ℕ => ((if («p» = «s») then ((2 : ℝ) - ((Nat.cast (Numerics.«sinv» (0 : ℕ) «M» «q» «p» (2 : ℕ)) : ℝ))) else (0 : ℝ)) + (-(Numerics.«sEc» «M» «q» «p» «s»))))))) ∧
  True
section

end

-- Module TN
def TN.Facts : Prop :=
  (∀ «l» : ℕ, «l» < Numerics.«sLH» → (∀ «t» : ℕ, «t» < ((Numerics.«swh» (0 : ℕ) «l») - (Numerics.«swl» (0 : ℕ) «l»)) → (((Numerics.«srl» ((Numerics.«srow» «l») + «t») (0 : ℕ)) = «l») ∧ ((Numerics.«srl» ((Numerics.«srow» «l») + «t») (1 : ℕ)) = ((Numerics.«swl» (0 : ℕ) «l») + «t»))))) ∧
  (∀ «j» : ℕ, «j» < (Numerics.«sNI» + (1 : ℕ)) → (∀ «n» : ℕ, «n» < (Numerics.«snN» (Numerics.«sbar» «j»)) → (((Numerics.«scj» ((Numerics.«scol» «j») + «n») (0 : ℕ)) = «j») ∧ (((Numerics.«scj» ((Numerics.«scol» «j») + «n») (1 : ℕ)) = «n») ∧ ((«j» = Numerics.«sNI») ∨ (Numerics.«sNL» ≤ (Numerics.«scol» «j»))))))) ∧
  True
section

end

-- Module LN
def LN.Facts : Prop :=
  (((Numerics.«ry» (2 : ℕ)) = (0 : ℝ)) ∧ (((Numerics.«rz» (2 : ℕ)) = (1 : ℝ)) ∧ (((Numerics.«rz» (3 : ℕ)) = (-(1 : ℝ))) ∧ (((Numerics.«ry» (4 : ℕ)) = (0 : ℝ)) ∧ (((0 : ℝ) ≤ (Numerics.«rz» (4 : ℕ))) ∧ (((Numerics.«rJ» (2 : ℕ)) = (Numerics.«sNB» + Numerics.«sNO»)) ∧ … (the rest restates the numerics in Lean)
section

end

-- Module Sos
section
set_option maxHeartbeats 300000
set_option autoImplicit false
noncomputable section
namespace Be
open ComplexConjugate Finset

def Good : Submodule ℝ HH := Submodule.span ℝ (Set.range fun p : ℤ × Ix => bv p.1 p.2)
theorem bv_good (l a) : bv l a ∈ Good := Submodule.subset_span ⟨(l, a), rfl⟩
theorem rsmul (t : ℝ) (u : HH) : t • u = (t : ℂ) • u := (algebraMap_smul ℂ t u).symm
theorem good_nice {h : HH} (H : h ∈ Good) : Nice h := by
  induction H using Submodule.span_induction with
  --> x : ↥HH;  hx : x ∈ Set.range fun p => bv p.1 p.2  ⊢ Nice x
  | mem x hx => obtain ⟨p, rfl⟩ := hx; /-> p : ℤ × Ix  ⊢ Nice ((fun p => bv p.1 p.2) p) -/ exact bv_nice _ _
  --> ⊢ Nice 0
  | zero => exact .zero
  --> x y : ↥HH;  hx✝ : x ∈ Submodule.span ℝ (Set.range fun p => bv p.1 p.2)
  --> hy✝ : y ∈ Submodule.span ℝ (Set.range fun p => bv p.1 p.2);  a : Nice x;  b : Nice y  ⊢ Nice (x + y)
  | add x y _ _ a b => exact a.add b
  --> t : ℝ;  x : ↥HH;  hx✝ : x ∈ Submodule.span ℝ (Set.range fun p => bv p.1 p.2);  a : Nice x
  --> ⊢ Nice (t • x)
  | smul t x _ a => rw [rsmul]; /-> ⊢ Nice (↑t • x) -/ exact a.smul _
theorem good_im {u h : HH} (k : ∀ l a, (inner ℂ (bv l a) u).im = 0) (H : h ∈ Good) : (inner ℂ h u).im = 0 := by
  induction H using Submodule.span_induction with
  --> x : ↥HH;  hx : x ∈ Set.range fun p => bv p.1 p.2  ⊢ (inner ℂ x u).im = 0
  | mem x hx => obtain ⟨p, rfl⟩ := hx; /-> p : ℤ × Ix  ⊢ (inner ℂ ((fun p => bv p.1 p.2) p) u).im = 0 -/ exact k _ _
  --> ⊢ (inner ℂ 0 u).im = 0
  | zero => simp
  --> x y : ↥HH;  hx✝ : x ∈ Submodule.span ℝ (Set.range fun p => bv p.1 p.2)
  --> hy✝ : y ∈ Submodule.span ℝ (Set.range fun p => bv p.1 p.2);  a : (inner ℂ x u).im = 0
  --> b : (inner ℂ y u).im = 0  ⊢ (inner ℂ (x + y) u).im = 0
  | add x y _ _ a b => rw [inner_add_left, Complex.add_im, a, b, add_zero]
  --> t : ℝ;  x : ↥HH;  hx✝ : x ∈ Submodule.span ℝ (Set.range fun p => bv p.1 p.2)
  --> a : (inner ℂ x u).im = 0  ⊢ (inner ℂ (t • x) u).im = 0
  | smul t x _ a => rw [rsmul, inner_smul_left]; /-> ⊢ ((starRingEnd ℂ) ↑t * inner ℂ x u).im = 0 -/ simp [a]
theorem good_inner {h p : HH} (H : h ∈ Good) (P : p ∈ Good) : inner ℂ h p = (inner ℝ h p : ℝ) := by
  refine Complex.ext (rinner _ _).symm (good_im (fun l a => ?_) H)
  --> l : ℤ;  a : Ix  ⊢ (inner ℂ (bv l a) p).im = 0
  rw [← inner_conj_symm, Complex.conj_im, good_im (fun _ _ => by rw [bv_orth]; rfl) P, neg_zero]

theorem psd_vec {ι E : Type} [SeminormedAddCommGroup E] [InnerProductSpace ℝ E] {A : Finset ι} {N : ι → ι → ℝ}
    (h : ∀ x : ι → ℝ, 0 ≤ ∑ a ∈ A, ∑ b ∈ A, x a * N a b * x b) (v : ι → E) : 0 ≤ ∑ a ∈ A, ∑ b ∈ A, N a b * inner ℝ (v a) (v b) := …  -- left out, as it's proved elsewhere
def PosE {ι : Type} (A : Finset ι) (N0 : ι → ℝ) (N : ι → ι → ℝ) : Prop :=
  ∀ x : ι → ℝ, 0 ≤ ∑ a ∈ A, N0 a * x a ^ 2 + ∑ a ∈ A, ∑ b ∈ A, x a * N a b * x b
theorem PosE.vec {ι E : Type} [SeminormedAddCommGroup E] [InnerProductSpace ℝ E] {A : Finset ι} {N0 N} (h : PosE A N0 N) (v : ι → E) :
    0 ≤ ∑ a ∈ A, N0 a * inner ℝ (v a) (v a) + ∑ a ∈ A, ∑ b ∈ A, N a b * inner ℝ (v a) (v b) := by
  classical
  refine (psd_vec (A := A) (N := fun a b => (if a = b then N0 a else 0) + N a b) (fun x => (h x).trans_eq ?_) v).trans_eq ?_ <;>
  · rw [← sum_add_distrib]; refine sum_congr rfl fun a ha => ?_
    simp [mul_add, add_mul, sum_add_distrib, ha, -inner_self_eq_norm_sq_to_K]; try ring
theorem fiber_sq {ι κ E : Type} [DecidableEq κ] [SeminormedAddCommGroup E] [InnerProductSpace ℝ E] {S : Finset ι} {M : Finset κ} {d : ι → κ}
    (h : ∀ y ∈ S, d y ∈ M) (v : ι → E) :
    ∑ μ ∈ M, inner ℝ (∑ y ∈ S with d y = μ, v y) (∑ y ∈ S with d y = μ, v y) = ∑ y ∈ S ×ˢ S with d y.1 = d y.2, inner ℝ (v y.1) (v y.2) := by
  rw [sum_filter, sum_product, ← sum_fiberwise_of_maps_to h]
  --> ⊢ … = ∑ j ∈ M, ∑ i ∈ S with d i = j, ∑ y ∈ S, if d (i, y).1 = d (i, y).2 then inner ℝ (v (i, y).1) (v (i, y).2) else 0
  refine sum_congr rfl fun μ _ => ?_
  --> μ : κ;  x✝ : μ ∈ M  ⊢ … = ∑ i ∈ S with d i = μ, …
  rw [sum_inner]; refine sum_congr rfl fun y hy => ?_
  --> y : ι;  hy : y ∈ {i ∈ S | d i = μ}
  --> ⊢ inner ℝ (v y) (∑ y ∈ S with d y = μ, v y) = ∑ y_1 ∈ S, if d (y, y_1).1 = d (y, y_1).2 then inner ℝ (v (y, y_1).1) (v (y, y_1).2) else 0
  rw [inner_sum, sum_filter]; /-> ⊢ (∑ a ∈ S, if d a = μ then inner ℝ (v y) (v a) else 0) = … -/ simp only [(mem_filter.1 hy).2, eq_comm]
abbrev Lb := ℕ × ℕ
def dd (y : Lb × Lb) : ℤ × ℤ := ((y.1.1 : ℤ) - y.2.1, (y.1.2 : ℤ) - y.2.2)
def Fib (S : Finset Lb) (μ : ℤ × ℤ) := {y ∈ S ×ˢ S | dd y = μ}
def Quad (S : Finset Lb) := {y ∈ (S ×ˢ S) ×ˢ (S ×ˢ S) | dd y.1 = dd y.2}
theorem fib_neg {E : Type} [AddCommMonoid E] (S μ) (v : Lb × Lb → E) : ∑ y ∈ Fib S (-μ), v y = ∑ y ∈ Fib S μ, v y.swap :=
  sum_equiv (.prodComm _ _) (fun y => by simp [Fib, dd, Prod.ext_iff]; grind) fun _ _ => rfl
def eT (S : Finset Lb) (h p : Lb → HH) (μ : ℤ × ℤ) : HH →L[ℂ] HH := ∑ y ∈ Fib S μ, ro (h y.1) (p y.2)
theorem eT_sq {S : Finset Lb} {M} (hM : ∀ y ∈ S ×ˢ S, dd y ∈ M) {h : Lb → HH} (H : ∀ y, h y ∈ Good) (p u) :
    ∑ μ ∈ M, inner ℝ (eT S h p μ u) (eT S h p μ u) = ∑ y ∈ Quad S, inner ℝ (h y.1.1) (h y.2.1) * gam (p y.1.2) (p y.2.2) u := by
  simp only [eT, ContinuousLinearMap.sum_apply, Fib]; rw [fiber_sq hM]
  --> ⊢ ∑ y ∈ (S ×ˢ S) ×ˢ S ×ˢ S with dd y.1 = dd y.2, inner ℝ ((ro (h y.1.1) (p y.1.2)) u) ((ro (h y.2.1) (p y.2.2)) u) = …
  exact sum_congr rfl fun y _ => ro_ro (good_inner (H _) (H _)) u
theorem quad_swap (S) (v : (Lb × Lb) × Lb × Lb → ℝ) : ∑ y ∈ Quad S, v y = ∑ y ∈ Quad S, v (y.1.swap, y.2.swap) :=
  sum_equiv (.prodCongr (.prodComm _ _) (.prodComm _ _)) (fun y => by simp [Quad, dd, Prod.ext_iff]; grind) fun _ _ => rfl
variable {E : Type} [SeminormedAddCommGroup E] [InnerProductSpace ℝ E]
theorem cost_raw {S : Finset Lb} {M} (hM : ∀ y ∈ S ×ˢ S, dd y ∈ M) (c a : Lb → Module.End ℝ E) (w : Lb → E) (G : Lb → Lb → ℝ)
    (h : ∀ y y' u v, inner ℝ (c y u) (c y' v) = G y y' * inner ℝ u v - inner ℝ (a y' u) (a y v)) :
    ∑ μ ∈ M, inner ℝ (∑ y ∈ Fib S μ, c y.1 (w y.2)) (∑ y ∈ Fib S μ, c y.1 (w y.2)) ≤ ∑ y ∈ Quad S, G y.1.1 y.2.1 * inner ℝ (w y.1.2) (w y.2.2) := by
  unfold Fib; rw [fiber_sq hM]; simp only [h, sum_sub_distrib]; refine sub_le_self _ ?_
  --> ⊢ 0 ≤ ∑ x ∈ (S ×ˢ S) ×ˢ S ×ˢ S with dd x.1 = dd x.2, inner ℝ ((a x.2.1) (w x.1.2)) ((a x.1.1) (w x.2.2))
  have := fiber_sq (S := S ×ˢ S) (fun y hy => mem_image_of_mem (fun y : Lb × Lb => y.1 + y.2) hy) fun y => a y.1 (w y.2)
  --> this : ∑ μ ∈ image (fun y => y.1 + y.2) (S ×ˢ S), inner ℝ (∑ y ∈ S ×ˢ S with y.1 + y.2 = μ, (a y.1) (w y.2)) (∑ y ∈ S ×ˢ S with y.1 + y.2 = μ, (a y.1) (w y.2)) = ∑ y ∈ (S ×ˢ S) ×ˢ S ×ˢ S with y.1.1 + y.1.2 = y.2.1 + y.2.2, inner ℝ ((a y.1.1) (w y.1.2)) ((a y.2.1) (w y.2.2))
  refine (sum_nonneg fun _ _ => real_inner_self_nonneg).trans_eq (this.trans ?_)
  --> ⊢ ∑ y ∈ (S ×ˢ S) ×ˢ S ×ˢ S with y.1.1 + y.1.2 = y.2.1 + y.2.2, inner ℝ ((a y.1.1) (w y.1.2)) ((a y.2.1) (w y.2.2)) = …
  refine sum_nbij' (fun y => ((y.2.1, y.1.2), (y.1.1, y.2.2))) (fun y => ((y.2.1, y.1.2), (y.1.1, y.2.2))) ?_ ?_ (fun _ _ => rfl) (fun _ _ => rfl) fun _ _ => rfl <;>
  · intro y; simp +contextual [dd, Prod.ext_iff]; omega
namespace Model
variable (m : Model mu E)
theorem lf_cg {q r : HH → ℝ} {Q R : ℝ} (h : m.Lf q Q) (e : ∀ u, r u = q u) (e' : R = Q) : m.Lf r R := by rwa [funext e, e']
theorem lf_sum {ι : Type} (s : Finset ι) {q : ι → HH → ℝ} {Q : ι → ℝ} (h : ∀ i ∈ s, m.Lf (q i) (Q i)) :
    m.Lf (fun u => ∑ i ∈ s, q i u) (∑ i ∈ s, Q i) := by
  induction s using Finset.cons_induction with
  --> h : ∀ i ∈ ∅, m.Lf (q i) (Q i)  ⊢ m.Lf (fun u => ∑ i ∈ ∅, q i u) (∑ i ∈ ∅, Q i)
  | empty => simpa using m.lf_zero
  --> a : ι;  ha : a ∉ s;  ih : (∀ i ∈ s, m.Lf (q i) (Q i)) → m.Lf (fun u => ∑ i ∈ s, q i u) (∑ i ∈ s, Q i)
  --> h : ∀ i ∈ cons a s ha, m.Lf (q i) (Q i)
  --> ⊢ m.Lf (fun u => ∑ i ∈ cons a s ha, q i u) (∑ i ∈ cons a s ha, Q i)
  | cons a s ha ih => simpa only [sum_cons] using m.lf_add (h a (by simp)) (ih fun i hi => h i (by simp [hi]))
theorem adj' (h a b) : inner ℝ a (m.cre h b) = inner ℝ (m.ann h a) b := by rw [real_inner_comm, m.adj, real_inner_comm]
theorem gac {h p : HH} (H : h ∈ Good) (P : p ∈ Good) (a) : m.ann h (m.cre p a) = inner ℝ h p • a - m.cre p (m.ann h a) :=
  m.ac (good_nice H) (good_nice P) (good_inner H P) a
theorem ggm {h p : HH} (H : h ∈ Good) (P : p ∈ Good) : m.Lf (gam h p) (inner ℝ (m.ann h m.Ψ) (m.ann p m.Ψ)) := m.gm (good_nice H) (good_nice P)
theorem icc {h p : HH} (H : h ∈ Good) (P : p ∈ Good) (u v) :
    inner ℝ (m.cre h u) (m.cre p v) = inner ℝ h p * inner ℝ u v - inner ℝ (m.ann p u) (m.ann h v) := by
  rw [m.adj, m.gac H P, inner_sub_right, real_inner_smul_right, m.adj']
/-- `X` is at most the mean of the one-body form `q`. -/
def Le (X : ℝ) (q : HH → ℝ) : Prop := ∃ Q, m.Lf q Q ∧ X ≤ Q
variable {m}
theorem Le.add {X Y q r} : m.Le X q → m.Le Y r → m.Le (X + Y) fun u => q u + r u
  | ⟨_, a, b⟩, ⟨_, c, d⟩ => ⟨_, m.lf_add a c, add_le_add b d⟩
theorem Le.cg {X Y q r} (h : m.Le X q) (e : ∀ u, r u = q u) (k : Y ≤ X) : m.Le Y r := by
  rw [funext e]; /-> ⊢ m.Le Y q -/ exact h.imp fun _ h => ⟨h.1, k.trans h.2⟩
theorem Le.sum {ι : Type} (s : Finset ι) {q : ι → HH → ℝ} {X : ι → ℝ} (h : ∀ i ∈ s, m.Le (X i) (q i)) :
    m.Le (∑ i ∈ s, X i) fun u => ∑ i ∈ s, q i u := by
  unfold Le at h; choose! Q a b using h; /-> Q : ι → ℝ;  a : ∀ i ∈ s, m.Lf (q i) (Q i);  b : ∀ i ∈ s, X i ≤ Q i -/ exact ⟨_, m.lf_sum s a, sum_le_sum b⟩
variable (m)
theorem pauli {h : HH} (H : h ∈ Good) : m.Le (-inner ℝ h h) fun u => -1 * gam h h u :=
  ⟨_, m.lf_mul _ (m.ggm H H), by have := m.icc H H m.Ψ m.Ψ; rw [m.normal] at this; /-> this : inner ℝ ((m.cre h) m.Ψ) ((m.cre h) m.Ψ) = inner ℝ h h * 1 - inner ℝ ((m.ann h) m.Ψ) ((m.ann h) m.Ψ)  ⊢ -inner ℝ h h ≤ -1 * inner ℝ ((m.ann h) m.Ψ) ((m.ann h) m.Ψ) -/ linarith [real_inner_self_nonneg (x := m.cre h m.Ψ)]⟩
inductive Pr : E → E → (HH →L[ℂ] HH) → (HH →L[ℂ] HH) → Prop
  | F {f} (c) : CB f → Pr (m.F f c) (m.F (fun x => conj (f x)) c) (mulL mu f) (mulL mu fun x => conj (f x))
  | e {h p} : h ∈ Good → p ∈ Good → Pr (m.cre h (m.ann p m.Ψ)) (m.cre p (m.ann h m.Ψ)) (ro h p) (ro p h)
  | c (t : ℝ) : Pr (t • m.Ψ) (t • m.Ψ) 0 0
  | add {a b c d a' b' c' d'} : Pr a b c d → Pr a' b' c' d' → Pr (a + a') (b + b') (c + c') (d + d')
theorem pr_sum {ι : Type} (s : Finset ι) {a b : ι → E} {c d : ι → HH →L[ℂ] HH} (h : ∀ i, m.Pr (a i) (b i) (c i) (d i)) :
    m.Pr (∑ i ∈ s, a i) (∑ i ∈ s, b i) (∑ i ∈ s, c i) (∑ i ∈ s, d i) := by
  induction s using Finset.cons_induction with
  --> ⊢ m.Pr (∑ i ∈ ∅, a i) (∑ i ∈ ∅, b i) (∑ i ∈ ∅, c i) (∑ i ∈ ∅, d i)
  | empty => simpa using Pr.c (m := m) 0
  --> h : ∀ (i : ι), m.Pr (a✝ i) (b i) (c i) (d i);  a : ι;  ha : a ∉ s
  --> ih : m.Pr (∑ i ∈ s, a✝ i) (∑ i ∈ s, b i) (∑ i ∈ s, c i) (∑ i ∈ s, d i)
  --> ⊢ m.Pr (∑ i ∈ cons a s ha, a✝ i) (∑ i ∈ cons a s ha, b i) (∑ i ∈ cons a s ha, c i) (∑ i ∈ cons a s ha, d i)
  | cons a s ha ih => simpa only [sum_cons] using (h a).add ih
def Cm (a b : E) (c d : HH →L[ℂ] HH) (a' b' : E) (c' d' : HH →L[ℂ] HH) : Prop :=
  m.Lf (fun u => inner ℝ (c u) (c' u) - inner ℝ (d u) (d' u)) (inner ℝ a a' - inner ℝ b b')
theorem pr_comm {a b c d a' b' c' d'} (h : m.Pr a b c d) (k : m.Pr a' b' c' d') : m.Cm a b c d a' b' c' d' := by
  have sy {a b c d a' b' c' d'} (h : m.Cm a b c d a' b' c' d') : m.Cm a' b' c' d' a b c d :=
    m.lf_cg h (fun u => by rw [real_inner_comm (c u), real_inner_comm (d u)]) (by rw [real_inner_comm a, real_inner_comm b])
  have ad {a b c d a' b' c' d' e f g h} (H : m.Cm a b c d a' b' c' d') (K : m.Cm a b c d e f g h) : m.Cm a b c d (a' + e) (b' + f) (c' + g) (d' + h) :=
    m.lf_cg (m.lf_add H K) (fun u => by simp only [ContinuousLinearMap.add_apply, inner_add_right]; ring) (by simp only [inner_add_right]; /-> h✝ : m.Pr a✝ b✝ c✝ d✝;  k : m.Pr a'✝ b'✝ c'✝ d'✝;  e f : E;  g h : ↥HH →L[ℂ] ↥HH;  H : m.Cm a b c d a' b' c' d';  K : m.Cm a b c d e f g h  ⊢ inner ℝ a a' + inner ℝ a e - (inner ℝ b b' + inner ℝ b f) = inner ℝ a a' - inner ℝ b b' + (inner ℝ a e - inner ℝ b f) -/ ring)
  have cs {a b c d} (t : ℝ) (H : inner ℝ a m.Ψ = inner ℝ b m.Ψ) : m.Cm a b c d (t • m.Ψ) (t • m.Ψ) 0 0 :=
    m.lf_cg m.lf_zero (by simp) (by simp only [real_inner_smul_right, H, sub_self])
  have ec (h p) : inner ℝ (m.cre h (m.ann p m.Ψ)) m.Ψ = inner ℝ (m.cre p (m.ann h m.Ψ)) m.Ψ := by rw [m.adj, m.adj, real_inner_comm]
  induction k with
  --> a✝¹ : m.Pr a✝² b✝ c✝ d✝;  a✝ : m.Pr a'✝ b'✝ c'✝ d'✝;  i : m.Cm a b c d a✝² b✝ c✝ d✝
  --> j : m.Cm a b c d a'✝ b'✝ c'✝ d'✝  ⊢ m.Cm a b c d (a✝² + a'✝) (b✝ + b'✝) (c✝ + c'✝) (d✝ + d'✝)
  | add _ _ i j => exact ad i j
  --> t : ℝ  ⊢ m.Cm a b c d (t • m.Ψ) (t • m.Ψ) 0 0
  | c t => induction h with
    --> a✝¹ : m.Pr a✝² b✝ c✝ d✝;  a✝ : m.Pr a'✝ b'✝ c'✝ d'✝;  i : m.Cm a✝² b✝ c✝ d✝ (t • m.Ψ) (t • m.Ψ) 0 0
    --> j : m.Cm a'✝ b'✝ c'✝ d'✝ (t • m.Ψ) (t • m.Ψ) 0 0
    --> ⊢ m.Cm (a✝² + a'✝) (b✝ + b'✝) (c✝ + c'✝) (d✝ + d'✝) (t • m.Ψ) (t • m.Ψ) 0 0
    | add _ _ i j => exact sy (ad (sy i) (sy j))
    --> ⊢ m.Cm (t • m.Ψ) (t • m.Ψ) 0 0 (t✝ • m.Ψ) (t✝ • m.Ψ) 0 0
    | c t => exact cs _ rfl
    --> h✝ p✝ : ↥HH;  H : h✝ ∈ Good;  P : p✝ ∈ Good
    --> ⊢ m.Cm ((m.cre h✝) ((m.ann p✝) m.Ψ)) ((m.cre p✝) ((m.ann h✝) m.Ψ)) (ro h✝ p✝) (ro p✝ h✝) (t • m.Ψ) (t • m.Ψ) 0 0
    | e H P => exact cs _ (ec _ _)
    --> f✝ : Space → ℂ;  c : ℝ;  hf : CB f✝
    --> ⊢ m.Cm (m.F f✝ c) (m.F (fun x => (starRingEnd ℂ) (f✝ x)) c) (mulL mu f✝) (mulL mu fun x => (starRingEnd ℂ) (f✝ x)) (t • m.Ψ) (t • m.Ψ) 0 0
    | F c hf => exact cs _ (m.fp c hf)
  --> h' p' : ↥HH;  H' : h' ∈ Good;  P' : p' ∈ Good
  --> ⊢ m.Cm a b c d ((m.cre h') ((m.ann p') m.Ψ)) ((m.cre p') ((m.ann h') m.Ψ)) (ro h' p') (ro p' h')
  | @e h' p' H' P' => induction h with
    --> a✝¹ : m.Pr a✝² b✝ c✝ d✝;  a✝ : m.Pr a'✝ b'✝ c'✝ d'✝
    --> i : m.Cm a✝² b✝ c✝ d✝ ((m.cre h') ((m.ann p') m.Ψ)) ((m.cre p') ((m.ann h') m.Ψ)) (ro h' p') (ro p' h')
    --> j : m.Cm a'✝ b'✝ c'✝ d'✝ ((m.cre h') ((m.ann p') m.Ψ)) ((m.cre p') ((m.ann h') m.Ψ)) (ro h' p') (ro p' h')
    --> ⊢ m.Cm (a✝² + a'✝) (b✝ + b'✝) (c✝ + c'✝) (d✝ + d'✝) ((m.cre h') ((m.ann p') m.Ψ)) ((m.cre p') ((m.ann h') m.Ψ)) (ro h' p') (ro p' h')
    | add _ _ i j => exact sy (ad (sy i) (sy j))
    --> t : ℝ
    --> ⊢ m.Cm (t • m.Ψ) (t • m.Ψ) 0 0 ((m.cre h') ((m.ann p') m.Ψ)) ((m.cre p') ((m.ann h') m.Ψ)) (ro h' p') (ro p' h')
    | c t => exact sy (cs _ (ec _ _))
    --> f✝ : Space → ℂ;  c : ℝ;  hf : CB f✝
    --> ⊢ m.Cm (m.F f✝ c) (m.F (fun x => (starRingEnd ℂ) (f✝ x)) c) (mulL mu f✝) (mulL mu fun x => (starRingEnd ℂ) (f✝ x)) ((m.cre h') ((m.ann p') m.Ψ)) ((m.cre p') ((m.ann h') m.Ψ)) (ro h' p') (ro p' h')
    | F c hf => exact m.fe c hf (good_nice H') (good_nice P')
    | @e h p H P =>
      --> h p : ↥HH;  H : h ∈ Good;  P : p ∈ Good
      --> ⊢ m.Cm ((m.cre h) ((m.ann p) m.Ψ)) ((m.cre p) ((m.ann h) m.Ψ)) (ro h p) (ro p h) ((m.cre h') ((m.ann p') m.Ψ)) ((m.cre p') ((m.ann h') m.Ψ)) (ro h' p') (ro p' h')
      refine m.lf_cg (m.lf_add (m.lf_mul (inner ℝ h h') (m.ggm P P')) (m.lf_mul (-inner ℝ p p') (m.ggm H H'))) (fun u => ?_) ?_
      --> u : ↥HH
      --> ⊢ inner ℝ ((ro h p) u) ((ro h' p') u) - inner ℝ ((ro p h) u) ((ro p' h') u) = inner ℝ h h' * gam p p' u + -inner ℝ p p' * gam h h' u
      · rw [ro_ro (good_inner H H'), ro_ro (good_inner P P')]; /-> ⊢ inner ℝ h h' * gam p p' u - inner ℝ p p' * gam h h' u = inner ℝ h h' * gam p p' u + -inner ℝ p p' * gam h h' u -/ ring
      --> ⊢ inner ℝ ((m.cre h) ((m.ann p) m.Ψ)) ((m.cre h') ((m.ann p') m.Ψ)) - inner ℝ ((m.cre p) ((m.ann h) m.Ψ)) ((m.cre p') ((m.ann h') m.Ψ)) = inner ℝ h h' * inner ℝ ((m.ann p) m.Ψ) ((m.ann p') m.Ψ) + -inner ℝ p p' * inner ℝ ((m.ann h) m.Ψ) ((m.ann h') m.Ψ)
      · rw [m.icc H H', m.icc P P', m.aa h' p, m.aa h p', inner_neg_neg, real_inner_comm (m.ann p (m.ann h' _))]; /-> ⊢ … - inner ℝ ((m.ann p) ((m.ann h') m.Ψ)) ((m.ann p') ((m.ann h) m.Ψ)) - (inner ℝ p p' * … - inner ℝ ((m.ann p) ((m.ann h') m.Ψ)) ((m.ann p') ((m.ann h) m.Ψ))) = inner ℝ h h' * inner ℝ ((m.ann p) m.Ψ) ((m.ann p') m.Ψ) + -inner ℝ p p' * inner ℝ ((m.ann h) m.Ψ) ((m.ann h') m.Ψ) -/ ring
  --> f✝ : Space → ℂ;  c' : ℝ;  hg : CB f✝
  --> ⊢ m.Cm a b c d (m.F f✝ c') (m.F (fun x => (starRingEnd ℂ) (f✝ x)) c') (mulL mu f✝) (mulL mu fun x => (starRingEnd ℂ) (f✝ x))
  | F c' hg => induction h with
    --> a✝¹ : m.Pr a✝² b✝ c✝ d✝;  a✝ : m.Pr a'✝ b'✝ c'✝ d'✝
    --> i : m.Cm a✝² b✝ c✝ d✝ (m.F f✝ c') (m.F (fun x => (starRingEnd ℂ) (f✝ x)) c') (mulL mu f✝) (mulL mu fun x => (starRingEnd ℂ) (f✝ x))
    --> j : m.Cm a'✝ b'✝ c'✝ d'✝ (m.F f✝ c') (m.F (fun x => (starRingEnd ℂ) (f✝ x)) c') (mulL mu f✝) (mulL mu fun x => (starRingEnd ℂ) (f✝ x))
    --> ⊢ m.Cm (a✝² + a'✝) (b✝ + b'✝) (c✝ + c'✝) (d✝ + d'✝) (m.F f✝ c') … (mulL mu f✝) …
    | add _ _ i j => exact sy (ad (sy i) (sy j))
    --> t : ℝ  ⊢ m.Cm (t • m.Ψ) (t • m.Ψ) 0 0 (m.F f✝ c') … (mulL mu f✝) …
    | c t => exact sy (cs _ (m.fp c' hg))
    --> h✝ p✝ : ↥HH;  H : h✝ ∈ Good;  P : p✝ ∈ Good
    --> ⊢ m.Cm ((m.cre h✝) ((m.ann p✝) m.Ψ)) ((m.cre p✝) ((m.ann h✝) m.Ψ)) (ro h✝ p✝) (ro p✝ h✝) (m.F f✝ c') … (mulL mu f✝) …
    | e H P => exact sy (m.fe c' hg (good_nice H) (good_nice P))
    | F c hf =>
      --> hg : CB f✝¹;  c : ℝ;  hf : CB f✝
      --> ⊢ m.Cm (m.F f✝ c) (m.F (fun x => (starRingEnd ℂ) (f✝ x)) c) (mulL mu f✝) … (m.F f✝¹ c') (m.F (fun x => (starRingEnd ℂ) (f✝¹ x)) c') (mulL mu f✝¹) (mulL mu fun x => (starRingEnd ℂ) (f✝¹ x))
      refine m.lf_cg m.lf_zero (fun u => sub_eq_zero.2 ?_) (sub_eq_zero.2 (m.ff _ _ hf hg))
      --> u : ↥HH  ⊢ inner ℝ ((mulL mu f✝) u) ((mulL mu f✝¹) u) = inner ℝ (… u) (… u)
      rw [real_inner_comm, rinner, rinner, inner_ae (mulL_ae hg .rfl) (mulL_ae hf .rfl), inner_ae (mulL_ae hf.cj .rfl) (mulL_ae hg.cj .rfl)]
      --> ⊢ (∫ (x : Space), (starRingEnd ℂ) (f✝¹ x * ↑↑u x) * (f✝ x * ↑↑u x) ∂mu).re = (∫ (x : Space), (starRingEnd ℂ) ((starRingEnd ℂ) (f✝ x) * ↑↑u x) * ((starRingEnd ℂ) (f✝¹ x) * ↑↑u x) ∂mu).re
      refine congrArg _ (integral_congr_ae (.of_forall fun x => ?_)); simp only [map_mul, Complex.conj_conj]; /-> x : Space  ⊢ (starRingEnd ℂ) (f✝¹ x) * (starRingEnd ℂ) (↑↑u x) * (f✝ x * ↑↑u x) = f✝ x * (starRingEnd ℂ) (↑↑u x) * ((starRingEnd ℂ) (f✝¹ x) * ↑↑u x) -/ ring
theorem sos {ι : Type} {A : Finset ι} {bar : ι → ι} (bb : ∀ a, bar (bar a) = a) (hb : ∀ a ∈ A, bar a ∈ A) {M : Finset (ℤ × ℤ)} (hM : ∀ μ ∈ M, -μ ∈ M)
    (V : ℤ × ℤ → ι → E) (T : ℤ × ℤ → ι → HH →L[ℂ] HH) (hp : ∀ μ, ∀ a ∈ A, m.Pr (V μ a) (V (-μ) (bar a)) (T μ a) (T (-μ) (bar a)))
    {N0 : ι → ℝ} {N : ℤ × ℤ → ι → ι → ℝ} (hN : ∀ μ a b, N (-μ) (bar a) (bar b) = -N μ a b) (pos : ∀ μ, PosE A N0 (N μ)) :
    m.Le (-(∑ a ∈ A, N0 a * ∑ μ ∈ M, inner ℝ (V μ a) (V μ a)) / 2)
      fun u => (∑ μ ∈ M, ∑ a ∈ A, ∑ b ∈ A, N μ a b * inner ℝ (T μ a u) (T μ b u)) / 2 := by
  have e (G : ℤ × ℤ → ι → ι → ℝ) : (∑ μ ∈ M, ∑ a ∈ A, ∑ b ∈ A, N μ a b * G μ a b) / 2 =
      1 / 4 * ∑ μ ∈ M, ∑ a ∈ A, ∑ b ∈ A, N μ a b * (G μ a b - G (-μ) (bar a) (bar b)) := by
    have : ∑ μ ∈ M, ∑ a ∈ A, ∑ b ∈ A, N μ a b * G (-μ) (bar a) (bar b) = ∑ μ ∈ M, ∑ a ∈ A, ∑ b ∈ A, -(N μ a b * G μ a b) :=
      sum_nbij' Neg.neg Neg.neg hM hM (by simp) (by simp) fun μ _ => sum_nbij' bar bar hb hb (fun _ _ => bb _) (fun _ _ => bb _) fun a _ =>
        sum_nbij' bar bar hb hb (fun _ _ => bb _) (fun _ _ => bb _) fun b _ => by rw [hN]; /-> μ : ℤ × ℤ;  x✝² : μ ∈ M;  a : ι;  x✝¹ : a ∈ A;  b : ι;  x✝ : b ∈ A  ⊢ N μ a b * G (-μ) (bar a) (bar b) = -(-N μ a b * G (-μ) (bar a) (bar b)) -/ ring
    simp only [mul_sub, sum_sub_distrib, this, sum_neg_distrib]; /-> ⊢ … = 1 / 4 * ∑ x ∈ M, ∑ x_1 ∈ A, ∑ x_2 ∈ A, N x x_1 x_2 * G x x_1 x_2 - 1 / 4 * -∑ x ∈ M, ∑ x_1 ∈ A, ∑ x_2 ∈ A, N x x_1 x_2 * G x x_1 x_2 -/ ring
  refine ⟨_, m.lf_cg (m.lf_mul (1 / 4) (m.lf_sum M fun μ _ => m.lf_sum A fun a ha => m.lf_sum A fun b hb => m.lf_mul (N μ a b) (m.pr_comm (hp μ a ha) (hp μ b hb))))
    (fun u => e fun μ a b => inner ℝ (T μ a u) (T μ b u)) (e fun μ a b => inner ℝ (V μ a) (V μ b)), ?_⟩
  --> ⊢ … / 2 ≤ (∑ μ ∈ M, ∑ a ∈ A, ∑ b ∈ A, N μ a b * inner ℝ (V μ a) (V μ b)) / 2
  have := sum_nonneg fun μ (_ : μ ∈ M) => (pos μ).vec (V μ)
  --> this : 0 ≤ ∑ i ∈ M, (∑ a ∈ A, N0 a * inner ℝ (V i a) (V i a) + ∑ a ∈ A, ∑ b ∈ A, N i a b * inner ℝ (V i a) (V i b))
  rw [sum_add_distrib, sum_comm] at this; simp only [← mul_sum] at this; /-> this : 0 ≤ ∑ x ∈ A, N0 x * ∑ i ∈ M, inner ℝ (V i x) (V i x) + ∑ x ∈ M, ∑ a ∈ A, ∑ b ∈ A, N x a b * inner ℝ (V x a) (V x b) -/ linarith
def eV (S : Finset Lb) (h p : Lb → HH) (g : ℝ) (s : ℤ × ℤ → ℝ) (μ : ℤ × ℤ) : E :=
  ∑ y ∈ Fib S μ, (m.cre (h y.1) (m.ann (p y.2) m.Ψ) + (-g * inner ℝ (h y.1) (p y.2)) • m.Ψ) + (-s μ) • m.Ψ
theorem pr_eV (S) {h p : Lb → HH} (H : ∀ y, h y ∈ Good) (P : ∀ y, p y ∈ Good) (g) {s : ℤ × ℤ → ℝ} (μ) (hs : s (-μ) = s μ) :
    m.Pr (m.eV S h p g s μ) (m.eV S p h g s (-μ)) (eT S h p μ) (eT S p h (-μ)) := by
  simp only [eV, eT, fib_neg, hs, Prod.fst_swap, Prod.snd_swap, real_inner_comm (h _) (p _)]
  --> ⊢ m.Pr (∑ y ∈ Fib S μ, ((m.cre (h y.1)) ((m.ann (p y.2)) m.Ψ) + (-g * inner ℝ (h y.1) (p y.2)) • m.Ψ) + -s μ • m.Ψ) (∑ x ∈ Fib S μ, ((m.cre (p x.2)) ((m.ann (h x.1)) m.Ψ) + (-g * inner ℝ (h x.1) (p x.2)) • m.Ψ) + -s μ • m.Ψ) (∑ y ∈ Fib S μ, ro (h y.1) (p y.2)) (∑ x ∈ Fib S μ, ro (p x.2) (h x.1))
  have k {a b c d} (h : m.Pr a b c d) (t : ℝ) : m.Pr (a + t • m.Ψ) (b + t • m.Ψ) c d := by simpa only [add_zero] using h.add (.c t)
  exact k (m.pr_sum _ fun y => k (Pr.e (H _) (P _)) _) _
theorem cost {S : Finset Lb} {M : Finset (ℤ × ℤ)} (hM : ∀ y ∈ S ×ˢ S, dd y ∈ M) (hn : ∀ μ ∈ M, -μ ∈ M) {h p : Lb → HH} (H : ∀ y, h y ∈ Good) (P : ∀ y, p y ∈ Good)
    {g : ℝ} (hg : g = 0 ∨ g = 1) (s : ℤ × ℤ → ℝ) :
    m.Le (∑ μ ∈ M, inner ℝ (m.eV S h p g s μ) (m.eV S h p g s μ) - (∑ μ ∈ M, s μ ^ 2 +
      g * (∑ y ∈ Quad S, inner ℝ (h y.1.1) (h y.2.1) * inner ℝ (p y.1.2) (p y.2.2) + 2 * ∑ μ ∈ M, s μ * ∑ y ∈ Fib S μ, inner ℝ (h y.1) (p y.2))))
      fun u => (1 - g) * ∑ μ ∈ M, inner ℝ (eT S h p μ u) (eT S h p μ u) - g * ∑ μ ∈ M, inner ℝ (eT S p h μ u) (eT S p h μ u) +
        -2 * ∑ μ ∈ M, s μ * inner ℝ u (eT S h p μ u) := by
  obtain ⟨W, hW⟩ : ∃ W : ℤ × ℤ → E, ∀ μ, W μ = ∑ y ∈ Fib S μ, (m.cre (h y.1) (m.ann (p y.2) m.Ψ) + (-g * inner ℝ (h y.1) (p y.2)) • m.Ψ) := ⟨_, fun _ => rfl⟩
  have a : m.Le (∑ μ ∈ M, inner ℝ (W μ) (W μ) - g * ∑ y ∈ Quad S, inner ℝ (h y.1.1) (h y.2.1) * inner ℝ (p y.1.2) (p y.2.2))
      fun u => (1 - g) * ∑ μ ∈ M, inner ℝ (eT S h p μ u) (eT S h p μ u) - g * ∑ μ ∈ M, inner ℝ (eT S p h μ u) (eT S p h μ u) := by
    rcases hg with rfl | rfl
    --> hW : ∀ (μ : ℤ × ℤ), W μ = ∑ y ∈ Fib S μ, (… + (-0 * inner ℝ (h y.1) (p y.2)) • m.Ψ)
    --> ⊢ m.Le (∑ μ ∈ M, inner ℝ (W μ) (W μ) - 0 * …) fun u => (1 - 0) * … - 0 * …
    · simp only [hW, neg_zero, zero_mul, zero_smul, add_zero, sub_zero, one_mul, eT_sq hM H]
      --> ⊢ m.Le (∑ x ∈ M, inner ℝ (∑ x ∈ Fib S x, (m.cre (h x.1)) ((m.ann (p x.2)) m.Ψ)) (∑ x ∈ Fib S x, (m.cre (h x.1)) ((m.ann (p x.2)) m.Ψ))) fun u => ∑ y ∈ Quad S, inner ℝ (h y.1.1) (h y.2.1) * gam (p y.1.2) (p y.2.2) u
      exact ⟨_, m.lf_sum _ fun y _ => m.lf_mul _ (m.ggm (P _) (P _)), cost_raw hM (fun y => m.cre (h y)) (fun y => m.ann (h y)) (fun y => m.ann (p y) m.Ψ)
        (fun y y' => inner ℝ (h y) (h y')) fun _ _ => m.icc (H _) (H _)⟩
    --> hW : ∀ (μ : ℤ × ℤ), W μ = ∑ y ∈ Fib S μ, (… + (-1 * inner ℝ (h y.1) (p y.2)) • m.Ψ)
    --> ⊢ m.Le (∑ μ ∈ M, inner ℝ (W μ) (W μ) - 1 * …) fun u => (1 - 1) * … - 1 * …
    · simp only [sub_self, zero_mul, zero_sub, ← neg_mul, eT_sq hM P]
      --> ⊢ m.Le … fun u => -1 * ∑ y ∈ Quad S, inner ℝ (p y.1.1) (p y.2.1) * gam (h y.1.2) (h y.2.2) u
      refine ⟨_, m.lf_mul _ (m.lf_sum _ fun y _ => m.lf_mul _ (m.ggm (H _) (H _))), ?_⟩
      --> ⊢ ∑ μ ∈ M, inner ℝ (W μ) (W μ) - … ≤ -1 * ∑ i ∈ Quad S, inner ℝ (p i.1.1) (p i.2.1) * inner ℝ ((m.ann (h i.1.2)) m.Ψ) ((m.ann (h i.2.2)) m.Ψ)
      have k := cost_raw hM (fun y => m.ann (p y)) (fun y => m.cre (p y)) (fun y => m.cre (h y) m.Ψ)
        (fun y y' => inner ℝ (p y) (p y')) fun y y' u v => by rw [m.icc (P _) (P _), real_inner_comm (p y)]; /-> y y' : Lb;  u v : E  ⊢ inner ℝ ((m.ann (p y)) u) ((m.ann (p y')) v) = inner ℝ (p y) (p y') * inner ℝ u v - (inner ℝ (p y) (p y') * inner ℝ u v - inner ℝ ((m.ann (p y)) u) ((m.ann (p y')) v)) -/ ring
      --> k : ∑ μ ∈ M, inner ℝ (∑ y ∈ Fib S μ, (m.ann (p y.1)) ((m.cre (h y.2)) m.Ψ)) (∑ y ∈ Fib S μ, (m.ann (p y.1)) ((m.cre (h y.2)) m.Ψ)) ≤ ∑ y ∈ Quad S, inner ℝ (p y.1.1) (p y.2.1) * inner ℝ ((m.cre (h y.1.2)) m.Ψ) ((m.cre (h y.2.2)) m.Ψ)
      have e (μ) : W (-μ) = -∑ y ∈ Fib S μ, m.ann (p y.1) (m.cre (h y.2) m.Ψ) := by
        rw [hW, fib_neg, ← sum_neg_distrib]; refine sum_congr rfl fun y _ => ?_
        --> y : Lb × Lb;  x✝ : y ∈ Fib S μ
        --> ⊢ (m.cre (h y.swap.1)) ((m.ann (p y.swap.2)) m.Ψ) + (-1 * inner ℝ (h y.swap.1) (p y.swap.2)) • m.Ψ = -…
        rw [m.gac (P _) (H _), real_inner_comm]; simp only [Prod.fst_swap, Prod.snd_swap]; /-> ⊢ (m.cre (h y.2)) ((m.ann (p y.1)) m.Ψ) + (-1 * inner ℝ (p y.1) (h y.2)) • m.Ψ = -(inner ℝ (p y.1) (h y.2) • m.Ψ - (m.cre (h y.2)) ((m.ann (p y.1)) m.Ψ)) -/ module
      rw [← sum_nbij' (g := fun μ => inner ℝ (W μ) (W μ)) Neg.neg Neg.neg hn hn (by simp) (by simp) fun _ _ => rfl, quad_swap]
      --> ⊢ ∑ x ∈ M, inner ℝ (W (-x)) (W (-x)) - 1 * ∑ y ∈ Quad S, inner ℝ (h (y.1.swap, y.2.swap).1.1) (h (y.1.swap, y.2.swap).2.1) * inner ℝ (p (y.1.swap, y.2.swap).1.2) (p (y.1.swap, y.2.swap).2.2) ≤ …
      simp only [m.icc (H _) (H _), m.normal, mul_one, mul_sub, sum_sub_distrib] at k
      --> k : … ≤ ∑ x ∈ Quad S, inner ℝ (p x.1.1) (p x.2.1) * inner ℝ (h x.1.2) (h x.2.2) - ∑ x ∈ Quad S, inner ℝ (p x.1.1) (p x.2.1) * inner ℝ ((m.ann (h x.2.2)) m.Ψ) ((m.ann (h x.1.2)) m.Ψ)
      simp only [e, inner_neg_neg, Prod.fst_swap, Prod.snd_swap, mul_comm (inner ℝ (h _) _)]
      --> ⊢ ∑ x ∈ M, inner ℝ (∑ y ∈ Fib S x, (m.ann (p y.1)) ((m.cre (h y.2)) m.Ψ)) (∑ y ∈ Fib S x, (m.ann (p y.1)) ((m.cre (h y.2)) m.Ψ)) - 1 * ∑ x ∈ Quad S, inner ℝ (p x.1.1) (p x.2.1) * inner ℝ (h x.1.2) (h x.2.2) ≤ …
      rw [sum_congr rfl fun (y : (Lb × Lb) × Lb × Lb) _ => congrArg (inner ℝ (p y.1.1) (p y.2.1) * ·) (real_inner_comm (m.ann (h y.2.2) m.Ψ) (m.ann (h y.1.2) m.Ψ))]
      --> ⊢ … ≤ -1 * ∑ y ∈ Quad S, inner ℝ (p y.1.1) (p y.2.1) * inner ℝ ((m.ann (h y.2.2)) m.Ψ) ((m.ann (h y.1.2)) m.Ψ)
      linarith
  have b := m.lf_mul (-2) (m.lf_sum M fun μ _ => m.lf_mul (s μ) (m.lf_sum (Fib S μ) fun y _ => m.ggm (H y.1) (P y.2)))
  --> b : m.Lf (fun u => -2 * ∑ i ∈ M, s i * ∑ i ∈ Fib S i, gam (h i.1) (p i.2) u) (-2 * ∑ i ∈ M, s i * ∑ i ∈ Fib S i, inner ℝ ((m.ann (h i.1)) m.Ψ) ((m.ann (p i.2)) m.Ψ))
  refine (a.add ⟨_, b, le_rfl⟩).cg (fun u => ?_) (le_of_eq ?_)
  --> u : ↥HH
  --> ⊢ … = (1 - g) * ∑ μ ∈ M, inner ℝ ((eT S h p μ) u) ((eT S h p μ) u) - g * ∑ μ ∈ M, inner ℝ ((eT S p h μ) u) ((eT S p h μ) u) + -2 * ∑ i ∈ M, s i * ∑ i ∈ Fib S i, gam (h i.1) (p i.2) u
  · have (h p : HH) : gam h p u = inner ℝ u (ro h p u) := by rw [rinner, ro_apply, inner_smul_right, gam, inner_conj_symm, mul_comm]
    simp only [this, ← inner_sum, eT, ContinuousLinearMap.sum_apply]
  --> ⊢ … - … = ∑ μ ∈ M, inner ℝ (W μ) (W μ) - g * ∑ y ∈ Quad S, inner ℝ (h y.1.1) (h y.2.1) * inner ℝ (p y.1.2) (p y.2.2) + -2 * ∑ i ∈ M, s i * ∑ i ∈ Fib S i, inner ℝ ((m.ann (h i.1)) m.Ψ) ((m.ann (p i.2)) m.Ψ)
  · have e (μ) : inner ℝ (m.eV S h p g s μ) (m.eV S h p g s μ) = inner ℝ (W μ) (W μ) + s μ ^ 2 -
        2 * (s μ * ∑ y ∈ Fib S μ, inner ℝ (m.ann (h y.1) m.Ψ) (m.ann (p y.2) m.Ψ)) + 2 * g * (s μ * ∑ y ∈ Fib S μ, inner ℝ (h y.1) (p y.2)) := by
      have : inner ℝ m.Ψ (W μ) = _ := congrArg _ (hW μ)
      --> this : inner ℝ m.Ψ (W μ) = inner ℝ m.Ψ (∑ y ∈ Fib S μ, ((m.cre (h y.1)) ((m.ann (p y.2)) m.Ψ) + (-g * inner ℝ (h y.1) (p y.2)) • m.Ψ))
      simp only [inner_sum, inner_add_right, real_inner_smul_right, m.normal, m.adj', mul_one] at this
      --> this : inner ℝ m.Ψ (W μ) = ∑ x ∈ Fib S μ, (inner ℝ ((m.ann (h x.1)) m.Ψ) ((m.ann (p x.2)) m.Ψ) + -g * inner ℝ (h x.1) (p x.2))
      rw [sum_add_distrib, ← mul_sum] at this
      --> this : inner ℝ m.Ψ (W μ) = ∑ x ∈ Fib S μ, … + -g * ∑ i ∈ Fib S μ, inner ℝ (h i.1) (p i.2)
      rw [eV, ← hW]
      --> ⊢ inner ℝ (W μ + -s μ • m.Ψ) (W μ + -s μ • m.Ψ) = …
      simp only [inner_add_right, inner_add_left, real_inner_smul_right, real_inner_smul_left, m.normal, real_inner_comm m.Ψ (W μ), this]; ring
    simp only [e, sum_add_distrib, sum_sub_distrib, ← mul_sum]; /-> ⊢ ∑ x ∈ M, inner ℝ (W x) (W x) + ∑ x ∈ M, s x ^ 2 - 2 * ∑ i ∈ M, s i * ∑ y ∈ Fib S i, inner ℝ ((m.ann (h y.1)) m.Ψ) ((m.ann (p y.2)) m.Ψ) + 2 * g * ∑ i ∈ M, s i * ∑ y ∈ Fib S i, inner ℝ (h y.1) (p y.2) - (∑ x ∈ M, s x ^ 2 + g * (… + 2 * ∑ i ∈ M, s i * ∑ y ∈ Fib S i, inner ℝ (h y.1) (p y.2))) = ∑ x ∈ M, inner ℝ (W x) (W x) - … + -2 * ∑ i ∈ M, s i * ∑ y ∈ Fib S i, inner ℝ ((m.ann (h y.1)) m.Ψ) ((m.ann (p y.2)) m.Ψ) -/ ring
end Model
end Be
end
end

-- Module Sec
section
set_option maxHeartbeats 300000
set_option autoImplicit false
noncomputable section
namespace Be
open ComplexConjugate Finset

theorem bv_r (l l' a b) : inner ℝ (bv l a) (bv l' b) = if l = l' ∧ a = b then 1 else 0 := by rw [rinner, bv_orth]; /-> ⊢ (↑(if l = l' ∧ a = b then 1 else 0)).re = if l = l' ∧ a = b then 1 else 0 -/ rfl
def Sec (l : ℤ) : Submodule ℝ HH where
  carrier := {u | ∀ l' a, (inner ℂ (bv l' a) u).im = 0 ∧ (l' ≠ l → inner ℂ (bv l' a) u = 0)}
  zero_mem' := by simp
  add_mem' h k l' a := by rw [inner_add_right]; /-> ⊢ (inner ℂ (bv l' a) a✝ + inner ℂ (bv l' a) b✝).im = 0 ∧ (l' ≠ l → inner ℂ (bv l' a) a✝ + inner ℂ (bv l' a) b✝ = 0) -/ exact ⟨by simp [(h l' a).1, (k l' a).1], fun e => by simp [(h l' a).2 e, (k l' a).2 e]⟩
  smul_mem' t u h l' a := by rw [rsmul, inner_smul_right]; /-> ⊢ (↑t * inner ℂ (bv l' a) u).im = 0 ∧ (l' ≠ l → ↑t * inner ℂ (bv l' a) u = 0) -/ exact ⟨by simp [(h l' a).1], fun e => by simp [(h l' a).2 e]⟩
theorem mem_sec {l u} (h : ∀ l' a, ∃ r : ℝ, inner ℂ (bv l' a) u = r ∧ (l' ≠ l → r = 0)) : u ∈ Sec l := fun l' a => by
  --> ⊢ (inner ℂ (bv l' a) u).im = 0 ∧ (l' ≠ l → inner ℂ (bv l' a) u = 0)
  obtain ⟨r, e, k⟩ := h l' a; rw [e]; /-> r : ℝ;  e : inner ℂ (bv l' a) u = ↑r;  k : l' ≠ l → r = 0  ⊢ (↑r).im = 0 ∧ (l' ≠ l → ↑r = 0) -/ simpa using k
theorem bv_sec (l a) : bv l a ∈ Sec l := mem_sec fun _ _ => ⟨_, bv_orth _ _ _ _, by simp +contextual⟩
theorem sec_inner {l l' u v} (h : u ∈ Sec l) (k : v ∈ Sec l') : (inner ℂ u v).im = 0 ∧ (l ≠ l' → inner ℂ u v = 0) := by
  have s := (innerSL ℂ u).hasSum (bv_hasSum v)
  --> s : HasSum (fun b => ((innerSL ℂ) u) (inner ℂ (bv b.1 b.2) v • bv b.1 b.2)) (((innerSL ℂ) u) v)
  simp only [innerSL_apply_apply, inner_smul_right, ← inner_conj_symm u (bv _ _)] at s
  --> s : HasSum (fun b => inner ℂ (bv b.1 b.2) v * (starRingEnd ℂ) (inner ℂ (bv b.1 b.2) u)) (inner ℂ u v)
  refine ⟨(Complex.hasSum_im s).unique ?_, fun e => s.unique ?_⟩
  --> ⊢ HasSum (fun x => (inner ℂ (bv x.1 x.2) v * (starRingEnd ℂ) (inner ℂ (bv x.1 x.2) u)).im) 0
  · simp only [Complex.mul_im, Complex.conj_im, (h _ _).1, (k _ _).1]; /-> ⊢ HasSum (fun x => (inner ℂ (bv x.1 x.2) v).re * -0 + 0 * ((starRingEnd ℂ) (inner ℂ (bv x.1 x.2) u)).re) 0 -/ simp [-inner_conj_symm]
  --> e : l ≠ l'  ⊢ HasSum (fun b => inner ℂ (bv b.1 b.2) v * (starRingEnd ℂ) (inner ℂ (bv b.1 b.2) u)) 0
  · refine hasSum_zero.congr_fun fun p => ?_
    --> p : ℤ × Ix  ⊢ inner ℂ (bv p.1 p.2) v * (starRingEnd ℂ) (inner ℂ (bv p.1 p.2) u) = 0
    by_cases z : p.1 = l
    --> z : p.1 = l
    · rw [(k _ _).2 (z ▸ e), zero_mul]
    --> z : ¬p.1 = l
    · rw [(h _ _).2 z]; /-> ⊢ inner ℂ (bv p.1 p.2) v * (starRingEnd ℂ) 0 = 0 -/ simp
def rv (l : ℤ) (s : Finset Ix) (c : Ix → ℝ) : HH := ∑ a ∈ s, c a • bv l a
def Sh (M : ℤ) (T : HH →L[ℂ] HH) : Prop := ∀ l b, T (bv l b) ∈ Sec (l + M)
theorem map_rv (T : HH →L[ℂ] HH) (l s c) : T (rv l s c) = ∑ a ∈ s, c a • T (bv l a) := by simp only [rv, map_sum, rsmul, map_smul]
theorem rv_form (T T' : HH →L[ℂ] HH) (l s t c) : inner ℝ (T (rv l s c)) (T' (rv l t c)) =
    ∑ a ∈ s, ∑ b ∈ t, c a * inner ℝ (T (bv l a)) (T' (bv l b)) * c b := by
  rw [map_rv, map_rv, sum_inner]; simp only [inner_sum, real_inner_smul_left, real_inner_smul_right]
  --> ⊢ ∑ x ∈ s, ∑ x_1 ∈ t, c x_1 * (c x * inner ℝ (T (bv l x)) (T' (bv l x_1))) = …
  exact sum_congr rfl fun _ _ => sum_congr rfl fun _ _ => by ring
theorem rv_sq (l s c) : inner ℝ (rv l s c) (rv l s c) = ∑ a ∈ s, c a ^ 2 :=
  (rv_form (.id _ _) (.id _ _) l s s c).trans (sum_congr rfl fun a ha => by simp [bv_r, ha, sq])
theorem rv_sec (l s c) : rv l s c ∈ Sec l := sum_mem fun _ _ => Submodule.smul_mem _ _ (bv_sec _ _)
theorem rv_good (l s c) : rv l s c ∈ Good := sum_mem fun _ _ => Submodule.smul_mem _ _ (bv_good _ _)
theorem rv_bv (l s c l' b) : inner ℝ (rv l s c) (bv l' b) = if l = l' ∧ b ∈ s then c b else 0 := by
  by_cases h : l = l' <;> simp [rv, sum_inner, real_inner_smul_left, bv_r, h]
theorem Sh.id : Sh 0 (.id _ _) := fun l b => by simpa using bv_sec l b
theorem Sh.sum {ι : Type} {s : Finset ι} {M} {T : ι → HH →L[ℂ] HH} (h : ∀ i ∈ s, Sh M (T i)) : Sh M (∑ i ∈ s, T i) := fun l b => by
  --> ⊢ (∑ i ∈ s, T i) (bv l b) ∈ Sec (l + M)
  rw [ContinuousLinearMap.sum_apply]; /-> ⊢ ∑ i ∈ s, (T i) (bv l b) ∈ Sec (l + M) -/ exact sum_mem fun i hi => h i hi l b
theorem Sh.ro {l l' h p} (H : h ∈ Sec l) (P : p ∈ Sec l') : Sh (l - l') (ro h p) := fun k b => by
  --> ⊢ (Be.ro h p) (bv k b) ∈ Sec (k + (l - l'))
  have := sec_inner P (bv_sec k b)
  --> this : (inner ℂ p (bv k b)).im = 0 ∧ (l' ≠ k → inner ℂ p (bv k b) = 0)
  rw [ro_apply]; by_cases e : l' = k
  --> e : l' = k  ⊢ inner ℂ p (bv k b) • h ∈ Sec (k + (l - l'))
  · rw [← Complex.re_add_im (inner ℂ p _), this.1, ← e]; simp only [Complex.ofReal_zero, zero_mul, add_zero, ← rsmul, add_sub_cancel]
    --> ⊢ (inner ℂ p (bv l' b)).re • h ∈ Sec l
    exact Submodule.smul_mem _ _ H
  --> e : ¬l' = k  ⊢ inner ℂ p (bv k b) • h ∈ Sec (k + (l - l'))
  · rw [this.2 e, zero_smul]; /-> ⊢ 0 ∈ Sec (k + (l - l')) -/ exact zero_mem _
structure Dec (Q : HH → ℝ) : Prop where
  cont : Continuous Q
  eq : ∀ (t : Finset ℤ) s (x y : ℤ → Ix → ℝ), Q (∑ l ∈ t, (rv l s (x l) + Complex.I • rv l s (y l))) = ∑ l ∈ t, (Q (rv l s (x l)) + Q (rv l s (y l)))
theorem Sh.dec {M T T'} (h : Sh M T) (k : Sh M T') : Dec fun u => inner ℝ (T u) (T' u) := by
  refine ⟨T.continuous.inner T'.continuous, fun t s x y => ?_⟩
  --> t : Finset ℤ;  s : Finset Ix;  x y : ℤ → Ix → ℝ
  --> ⊢ inner ℝ (T (∑ l ∈ t, (rv l s (x l) + Complex.I • rv l s (y l)))) (T' (∑ l ∈ t, (rv l s (x l) + Complex.I • rv l s (y l)))) = ∑ l ∈ t, (inner ℝ (T (rv l s (x l))) (T' (rv l s (x l))) + inner ℝ (T (rv l s (y l))) (T' (rv l s (y l))))
  have m {T} (h : Sh M T) (l c) : T (rv l s c) ∈ Sec (l + M) := by rw [map_rv]; /-> ⊢ ∑ a ∈ s, c a • T (bv l a) ∈ Sec (l + M) -/ exact sum_mem fun _ _ => Submodule.smul_mem _ _ (h _ _)
  have z (l l' c d) := sec_inner (m h l c) (m k l' d)
  --> z : ∀ (l l' : ℤ) (c d : Ix → ℝ), (inner ℂ (T (rv l s c)) (T' (rv l' s d))).im = 0 ∧ (l + M ≠ l' + M → inner ℂ (T (rv l s c)) (T' (rv l' s d)) = 0)
  rw [map_sum, map_sum, sum_inner]; refine sum_congr rfl fun l hl => ?_
  --> l : ℤ;  hl : l ∈ t
  --> ⊢ inner ℝ (T …) (∑ x_1 ∈ t, T' (rv x_1 s (x x_1) + Complex.I • rv x_1 s (y x_1))) = … + …
  rw [inner_sum, sum_eq_single_of_mem l hl]
  --> ⊢ inner ℝ … (T' (rv l s (x l) + Complex.I • rv l s (y l))) = …
  · simp only [rinner, map_add, map_smul, inner_add_left, inner_add_right, inner_smul_left, inner_smul_right]; /-> ⊢ (inner ℂ (T (rv l s (x l))) (T' (rv l s (x l)))).re + ((starRingEnd ℂ) Complex.I * inner ℂ (T (rv l s (y l))) (T' (rv l s (x l)))).re + ((Complex.I * inner ℂ (T (rv l s (x l))) (T' (rv l s (y l)))).re + (Complex.I * ((starRingEnd ℂ) Complex.I * inner ℂ (T (rv l s (y l))) (T' (rv l s (y l))))).re) = (inner ℂ (T (rv l s (x l))) (T' (rv l s (x l)))).re + (inner ℂ (T (rv l s (y l))) (T' (rv l s (y l)))).re -/ simp [(z _ _ _ _).1]
  --> ⊢ ∀ b ∈ t, b ≠ l → inner ℝ … (T' (rv b s (x b) + Complex.I • rv b s (y b))) = 0
  · intro l' _ e
    --> l' : ℤ;  a✝ : l' ∈ t;  e : l' ≠ l
    --> ⊢ inner ℝ (T (rv l s (x l) + Complex.I • rv l s (y l))) (T' (rv l' s (x l') + Complex.I • rv l' s (y l'))) = 0
    simp only [rinner, map_add, map_smul, inner_add_left, inner_add_right, inner_smul_left, inner_smul_right, (z l l' _ _).2 (by omega)]; /-> ⊢ Complex.re 0 + ((starRingEnd ℂ) Complex.I * 0).re + ((Complex.I * 0).re + (Complex.I * ((starRingEnd ℂ) Complex.I * 0)).re) = 0 -/ simp
theorem Dec.add {Q R} (h : Dec Q) (k : Dec R) : Dec fun u => Q u + R u := ⟨h.1.add k.1, fun t s x y => by
  --> ⊢ Q (∑ l ∈ t, (rv l s (x l) + Complex.I • rv l s (y l))) + R (∑ l ∈ t, (rv l s (x l) + Complex.I • rv l s (y l))) = ∑ l ∈ t, (Q (rv l s (x l)) + R (rv l s (x l)) + (Q (rv l s (y l)) + R (rv l s (y l))))
  rw [h.2, k.2]; simp only [sum_add_distrib]; /-> ⊢ ∑ x_1 ∈ t, Q (rv x_1 s (x x_1)) + ∑ x ∈ t, Q (rv x s (y x)) + (∑ x_1 ∈ t, R (rv x_1 s (x x_1)) + ∑ x ∈ t, R (rv x s (y x))) = ∑ x_1 ∈ t, Q (rv x_1 s (x x_1)) + ∑ x_1 ∈ t, R (rv x_1 s (x x_1)) + (∑ x ∈ t, Q (rv x s (y x)) + ∑ x ∈ t, R (rv x s (y x))) -/ ring⟩
theorem Dec.mul {Q} (c : ℝ) (h : Dec Q) : Dec fun u => c * Q u := ⟨h.1.const_mul c, fun t s x y => by simp only [h.2, mul_sum, mul_add]⟩
theorem Dec.sub {Q R} (h : Dec Q) (k : Dec R) : Dec fun u => Q u - R u := by simpa [sub_eq_add_neg] using h.add (k.mul (-1))
theorem Dec.sum {ι : Type} {s : Finset ι} {Q : ι → HH → ℝ} (h : ∀ i ∈ s, Dec (Q i)) : Dec fun u => ∑ i ∈ s, Q i u := by
  rw [← sum_fn]; /-> ⊢ Dec (∑ c ∈ s, Q c) -/ exact sum_induction _ Dec (fun _ _ => Dec.add) ⟨continuous_const, by simp⟩ h
theorem rv_ext {l} {w : Ix → ℝ} {Q : HH → ℝ} (P : Finset Ix)
    (h : ∀ (sn : Finset ℕ) (sk : Finset ℤ), P ⊆ sn ×ˢ sk → ∀ c, 0 ≤ ∑ a ∈ sn ×ˢ sk, w a * c a ^ 2 + Q (rv l (sn ×ˢ sk) c)) (s c) :
    0 ≤ ∑ a ∈ s, w a * c a ^ 2 + Q (rv l s c) := by
  have e := subset_product (s := P ∪ s)
  --> e : P ∪ s ⊆ image Prod.fst (P ∪ s) ×ˢ image Prod.snd (P ∪ s)
  have := h _ _ (subset_union_left.trans e) fun a => if a ∈ s then c a else 0
  --> this : 0 ≤ ∑ a ∈ image Prod.fst (P ∪ s) ×ˢ image Prod.snd (P ∪ s), w a * (if a ∈ s then c a else 0) ^ 2 + Q (rv l (image Prod.fst (P ∪ s) ×ˢ image Prod.snd (P ∪ s)) fun a => if a ∈ s then c a else 0)
  simpa only [rv, ite_smul, zero_smul, ite_pow, mul_ite, zero_pow two_ne_zero, mul_zero, sum_ite_mem, inter_eq_right.2 (subset_union_right.trans e)] using this
theorem Dec.pos {Q} (d : Dec Q) {w : ℤ → Ix → ℝ} (h : ∀ l s c, 0 ≤ ∑ a ∈ s, w l a * c a ^ 2 + Q (rv l s c)) {u : HH} {K : ℝ}
    (hK : ∀ s : Finset (ℤ × Ix), ∑ p ∈ s, w p.1 p.2 * ‖inner ℂ (bv p.1 p.2) u‖ ^ 2 ≤ K) : 0 ≤ K + Q u := by
  refine (isClosed_le continuous_const (continuous_const.add d.1) : IsClosed {u | 0 ≤ K + Q u}).mem_of_frequently_of_tendsto
    (Filter.frequently_atTop.2 fun s => ⟨_, subset_product, ?_⟩) (bv_hasSum u)
  --> s : Finset (ℤ × Ix)
  --> ⊢ ∑ b ∈ image Prod.fst s ×ˢ image Prod.snd s, (fun p => inner ℂ (bv p.1 p.2) u • bv p.1 p.2) b ∈ {b | 0 ≤ K + Q b}
  generalize s.image Prod.fst = t, s.image Prod.snd = s
  --> t : Finset ℤ;  s : Finset Ix
  --> ⊢ ∑ b ∈ t ×ˢ s, (fun p => inner ℂ (bv p.1 p.2) u • bv p.1 p.2) b ∈ {b | 0 ≤ K + Q b}
  have e : ∑ p ∈ t ×ˢ s, inner ℂ (bv p.1 p.2) u • bv p.1 p.2 =
      ∑ l ∈ t, (rv l s (fun a => (inner ℂ (bv l a) u).re) + Complex.I • rv l s fun a => (inner ℂ (bv l a) u).im) := by
    simp only [sum_product t, rv, smul_sum, ← sum_add_distrib, rsmul, smul_smul, ← add_smul, mul_comm Complex.I, Complex.re_add_im]
  change 0 ≤ K + Q _
  --> ⊢ 0 ≤ K + Q (∑ b ∈ t ×ˢ s, (fun p => inner ℂ (bv p.1 p.2) u • bv p.1 p.2) b)
  rw [e, d.2]; grw [← hK (t ×ˢ s)]; rw [sum_product, ← sum_add_distrib]
  --> ⊢ 0 ≤ ∑ x ∈ t, (∑ y ∈ s, w (x, y).1 (x, y).2 * ‖inner ℂ (bv (x, y).1 (x, y).2) u‖ ^ 2 + (Q (rv x s fun a => (inner ℂ (bv x a) u).re) + Q (rv x s fun a => (inner ℂ (bv x a) u).im)))
  refine sum_nonneg fun l _ => ?_
  --> l : ℤ;  x✝ : l ∈ t
  --> ⊢ 0 ≤ ∑ y ∈ s, w (l, y).1 (l, y).2 * ‖inner ℂ (bv (l, y).1 (l, y).2) u‖ ^ 2 + (Q (rv l s fun a => (inner ℂ (bv l a) u).re) + Q (rv l s fun a => (inner ℂ (bv l a) u).im))
  simp only [← Complex.normSq_eq_norm_sq, Complex.normSq_apply, ← sq, mul_add, sum_add_distrib]
  --> ⊢ 0 ≤ ∑ x ∈ s, w l x * (inner ℂ (bv l x) u).re ^ 2 + ∑ x ∈ s, w l x * (inner ℂ (bv l x) u).im ^ 2 + …
  linarith [h l s fun a => (inner ℂ (bv l a) u).re, h l s fun a => (inner ℂ (bv l a) u).im]

def RB (V : Space → ℝ) : Prop := CB fun x => (V x : ℂ)
variable {V W : Space → ℝ} {A : ℝ → ℝ}
theorem RB.const (c : ℝ) : RB fun _ => c := CB.const _
theorem RB.add (h : RB V) (k : RB W) : RB fun x => V x + W x := by simpa [RB] using CB.add h k
theorem RB.mul (h : RB V) (k : RB W) : RB fun x => V x * W x := by simpa [RB] using CB.mul h k
theorem RB.sum {ι : Type} {s : Finset ι} {V : ι → Space → ℝ} (h : ∀ i ∈ s, RB (V i)) : RB fun x => ∑ i ∈ s, V i x := by simpa [RB] using CB.sum h
theorem RB.of (h : Continuous V) (C) (k : ∀ x, |V x| ≤ C) : RB V := ⟨by fun_prop, C, by simpa using k⟩
def ML (V : Space → ℝ) := mulL mu fun x => (V x : ℂ)
def MF (V : Space → ℝ) (u v : HH) : ℝ := inner ℝ u (ML V v)
theorem MF_ae (h : RB V) {u : HH} {f} (e : u =ᵐ[mu] f) : Integrable (fun x => V x * ‖f x‖ ^ 2) mu ∧ MF V u u = ∫ x, V x * ‖f x‖ ^ 2 ∂mu := by
  have : (fun x => inner ℝ (u x) (ML V u x)) =ᵐ[mu] fun x => V x * ‖f x‖ ^ 2 := by
    filter_upwards [e, mulL_ae h e] with x a b
    --> x : Space;  a : ↑↑u x = f x;  b : ↑↑((mulL mu fun x => ↑(V x)) u) x = ↑(V x) * f x
    --> ⊢ inner ℝ (↑↑u x) (↑↑((ML V) u) x) = V x * ‖f x‖ ^ 2
    rw [ML, a, b, ← Complex.real_smul, real_inner_smul_right, real_inner_self_eq_norm_sq]
  exact ⟨(L2.integrable_inner _ _).congr this, integral_congr_ae this⟩
theorem MF_add (h : RB V) (k : RB W) (u) : MF (fun x => V x + W x) u u = MF V u u + MF W u u := by
  rw [(MF_ae (h.add k) .rfl).2, (MF_ae h .rfl).2, (MF_ae k .rfl).2, ← integral_add (MF_ae h .rfl).1 (MF_ae k .rfl).1]; /-> ⊢ ∫ (x : Space), (V x + W x) * ‖↑↑u x‖ ^ 2 ∂mu = ∫ (a : Space), V a * ‖↑↑u a‖ ^ 2 + W a * ‖↑↑u a‖ ^ 2 ∂mu -/ simp only [add_mul]
theorem MF_mul (h : RB V) (c u) : MF (fun x => c * V x) u u = c * MF V u u := by
  rw [(MF_ae ((RB.const c).mul h) .rfl).2, (MF_ae h .rfl).2, ← integral_const_mul]; /-> ⊢ ∫ (x : Space), c * V x * ‖↑↑u x‖ ^ 2 ∂mu = ∫ (a : Space), c * (V a * ‖↑↑u a‖ ^ 2) ∂mu -/ simp only [mul_assoc]
theorem MF_const (c u) : MF (fun _ => c) u u = c * inner ℝ u u := by
  rw [(MF_ae (.const c) .rfl).2, L2.inner_def, integral_const_mul]; /-> ⊢ c * ∫ (a : Space), ‖↑↑u a‖ ^ 2 ∂mu = c * ∫ (a : Space), inner ℝ (↑↑u a) (↑↑u a) ∂mu -/ simp
theorem MF_mono (h : RB V) (k : RB W) (e : ∀ x, V x ≤ W x) (u) : MF V u u ≤ MF W u u := by
  rw [(MF_ae h .rfl).2, (MF_ae k .rfl).2]
  --> ⊢ ∫ (x : Space), V x * ‖↑↑u x‖ ^ 2 ∂mu ≤ ∫ (x : Space), W x * ‖↑↑u x‖ ^ 2 ∂mu
  exact integral_mono (MF_ae h .rfl).1 (MF_ae k .rfl).1 fun x => mul_le_mul_of_nonneg_right (e x) (sq_nonneg _)
theorem MF_comm (h : RB V) (u v) : MF V u v = MF V v u := by
  rw [MF, MF, real_inner_comm, rinner, rinner, ML, mulL_adj h]; /-> ⊢ (inner ℂ v ((mulL mu fun x => (starRingEnd ℂ) ↑(V x)) u)).re = (inner ℂ v ((mulL mu fun x => ↑(V x)) u)).re -/ simp
theorem MF_rv (V l s t c) : MF V (rv l s c) (rv l t c) = ∑ a ∈ s, ∑ b ∈ t, c a * MF V (bv l a) (bv l b) * c b := rv_form (.id _ _) _ _ _ _ _
def RM (l : ℤ) (A : ℝ → ℝ) (n m : ℕ) : ℝ := Rad l.natAbs n l.natAbs m l.natAbs A
structure Ker (V : Space → ℝ) (K : ℤ → Ix → Ix → ℝ) : Prop where
  rb : RB V
  eq : ∀ l l' a b, ∫ x, conj (phi l a x) * (V x * phi l' b x) ∂mu = ((if l = l' then K l a b else 0 : ℝ) : ℂ)
theorem Ker.inn {K} (h : Ker V K) (l l' a b) : inner ℂ (bv l a) (ML V (bv l' b)) = ((if l = l' then K l a b else 0 : ℝ) : ℂ) := by
  rw [ML, inner_ae (bv_ae _ _) (mulL_ae h.1 (bv_ae _ _)), h.2]
theorem Ker.mf {K} (h : Ker V K) (l a b) : MF V (bv l a) (bv l b) = K l a b := by simp [MF, rinner, h.inn]
theorem Ker.dec {K} (h : Ker V K) : Dec fun u => MF V u u := Sh.id.dec fun _ _ => mem_sec fun _ _ => ⟨_, h.inn _ _ _ _, by simp +contextual⟩
theorem Ker.sum {ι : Type} {s : Finset ι} {V : ι → Space → ℝ} {K : ι → ℤ → Ix → Ix → ℝ} (h : ∀ i ∈ s, Ker (V i) (K i)) :
    Ker (fun x => ∑ i ∈ s, V i x) fun l a b => ∑ i ∈ s, K i l a b := ⟨.sum fun i hi => (h i hi).1, fun l l' a b => by
  --> ⊢ ∫ (x : Space), (starRingEnd ℂ) (phi l a x) * (↑(∑ i ∈ s, V i x) * phi l' b x) ∂mu = ↑(if l = l' then ∑ i ∈ s, K i l a b else 0)
  simp only [Complex.ofReal_sum, sum_mul, mul_sum]
  --> ⊢ ∫ (x : Space), ∑ i ∈ s, (starRingEnd ℂ) (phi l a x) * (↑(V i x) * phi l' b x) ∂mu = …
  rw [integral_finsetSum _ fun i hi => (cb_phi _ _).cj.int (CB.int (h i hi).1 (int_phi _ _)), sum_congr rfl fun i hi => (h i hi).2 _ _ _ _]
  --> ⊢ ∑ i ∈ s, ↑(if l = l' then K i l a b else 0) = ↑(if l = l' then ∑ i ∈ s, K i l a b else 0)
  split_ifs <;> simp⟩
theorem ker_prod {G : ℝ → ℝ} {g : ℤ → ℝ} (h : RB fun x => A (xx x) * G (x 2)) (e : ∀ q, ∫ z in Iz, G z * ek q z = (LL * g q : ℝ)) :
    Ker (fun x => A (xx x) * G (x 2)) fun l a b => RM l A a.1 b.1 * g (b.2 - a.2) := ⟨h, fun l l' a b => by
  --> ⊢ ∫ (x : Space), (starRingEnd ℂ) (phi l a x) * (↑(A (xx x) * G (x.ofLp 2)) * phi l' b x) ∂mu = ↑(if l = l' then RM l A a.1 b.1 * g (b.2 - a.2) else 0)
  have := phi_el Iz l l' 0 a b A fun z => G z
  --> this : ∫ (x : Space) in slab Iz, (starRingEnd ℂ) (phi l a x) * (ph 0 (ww x) * ↑(A (xx x)) * ↑(G (x.ofLp 2)) * phi l' b x) = ↑(if l = l' + 0 then Rad l.natAbs a.1 l'.natAbs b.1 ((l.natAbs + l'.natAbs + Int.natAbs 0) / 2) A / LL else 0) * ∫ (z : ℝ) in Iz, ↑(G z) * ek (b.2 - a.2) z
  simp only [ph_zero, one_mul, ← Complex.ofReal_mul, e, add_zero] at this
  --> this : ∫ (x : Space) in slab Iz, (starRingEnd ℂ) (phi l a x) * (↑(A (xx x) * G (x.ofLp 2)) * phi l' b x) = ↑((if l = l' then … else 0) * (LL * g (b.2 - a.2)))
  refine this.trans (congrArg _ ?_); split_ifs with k
  --> k : l = l'
  --> ⊢ Rad l.natAbs a.1 l'.natAbs b.1 ((l.natAbs + l'.natAbs + Int.natAbs 0) / 2) A / LL * (LL * g (b.2 - a.2)) = RM l A a.1 b.1 * g (b.2 - a.2)
  · subst k; rw [RM, show (l.natAbs + l.natAbs + (0 : ℤ).natAbs) / 2 = l.natAbs by omega]; /-> this : ∫ (x : Space) in slab Iz, (starRingEnd ℂ) (phi l a x) * (↑(A (xx x) * G (x.ofLp 2)) * phi l b x) = ↑((if l = l then Rad l.natAbs a.1 l.natAbs b.1 ((l.natAbs + l.natAbs + Int.natAbs 0) / 2) A / LL else 0) * (LL * g (b.2 - a.2)))  ⊢ Rad l.natAbs a.1 l.natAbs b.1 l.natAbs A / LL * (LL * g (b.2 - a.2)) = Rad l.natAbs a.1 l.natAbs b.1 l.natAbs A * g (b.2 - a.2) -/ field_simp [LL_pos.ne']
  --> k : ¬l = l'  ⊢ 0 * (LL * g (b.2 - a.2)) = 0
  · simp⟩
theorem ker_rad (h : RB fun x => A (xx x)) : Ker (fun x => A (xx x)) fun l a b => if b.2 = a.2 then RM l A a.1 b.1 else 0 := by
  simpa [sub_eq_zero] using ker_prod (A := A) (G := fun _ => 1) (g := fun q => if q = 0 then 1 else 0) (by simpa using h) (by simp [ek_int])
def tp (Q : ℕ) (v : ℕ → ℝ) (z : ℝ) : ℝ := ∑ q ∈ Icc (-Q : ℤ) Q, v q.natAbs * Real.cos (q * dk * z)
theorem sum_negI {M : Type} [AddCommMonoid M] (Q : ℕ) (f : ℤ → M) : ∑ q ∈ Icc (-Q : ℤ) Q, f (-q) = ∑ q ∈ Icc (-Q : ℤ) Q, f q :=
  sum_equiv (.neg _) (by simp; omega) fun _ _ => rfl
theorem tp_eq (Q v z) : (tp Q v z : ℂ) = ∑ q ∈ Icc (-Q : ℤ) Q, v q.natAbs * ek q z := by
  rw [← Complex.conj_eq_iff_re.1 (show conj (∑ q ∈ Icc (-Q : ℤ) Q, v q.natAbs * ek q z) = _ by
    conv_rhs => rw [← sum_negI]
    --> ⊢ … = ∑ q ∈ Icc (-↑Q) ↑Q, ↑(v (-q).natAbs) * ek (-q) z
    simp [ek_conj])]
  --> ⊢ ↑(tp Q v z) = ↑(∑ q ∈ Icc (-↑Q) ↑Q, ↑(v q.natAbs) * ek q z).re
  simp only [Complex.re_sum, Complex.re_ofReal_mul, ek_re, tp]
def l1 (Q : ℕ) (v : ℕ → ℝ) : ℝ := ∑ q ∈ Icc (-Q : ℤ) Q, |v q.natAbs|
theorem tp_le (Q v z) : |tp Q v z| ≤ l1 Q v :=
  (abs_sum_le_sum_abs _ _).trans (sum_le_sum fun _ _ => by grw [abs_mul, Real.abs_cos_le_one, mul_one])
theorem ker_tp (h : RB fun x => A (xx x)) {Q : ℕ} {v : ℕ → ℝ} (hv : ∀ q, Q < q → v q = 0) :
    Ker (fun x => A (xx x) * tp Q v (x 2)) fun l a b => RM l A a.1 b.1 * v (b.2 - a.2).natAbs := by
  refine ker_prod (g := fun q => v q.natAbs) (h.mul (.of (by unfold tp; fun_prop) _ fun _ => tp_le _ _ _)) fun q => ?_
  --> q : ℤ  ⊢ ∫ (z : ℝ) in Iz, ↑(tp Q v z) * ek q z = ↑(LL * v q.natAbs)
  simp only [tp_eq, sum_mul, mul_assoc, ek_mul]
  --> ⊢ ∫ (z : ℝ) in Iz, ∑ x ∈ Icc (-↑Q) ↑Q, ↑(v x.natAbs) * ek (x + q) z = ↑(LL * v q.natAbs)
  rw [integral_finsetSum _ fun _ _ => (cb_ek _).iz.const_mul _]
  --> ⊢ ∑ i ∈ Icc (-↑Q) ↑Q, ∫ (a : ℝ) in Iz, ↑(v i.natAbs) * ek (i + q) a = ↑(LL * v q.natAbs)
  simp only [integral_const_mul, ek_int, ← Complex.ofReal_mul, ← Complex.ofReal_sum, add_eq_zero_iff_eq_neg, mul_ite, mul_zero, sum_ite_eq', Int.natAbs_neg, mem_Icc]
  --> ⊢ ↑(if -↑Q ≤ -q ∧ -q ≤ ↑Q then v q.natAbs * LL else 0) = ↑(LL * v q.natAbs)
  congr 1; split_ifs with k
  --> k : -↑Q ≤ -q ∧ -q ≤ ↑Q  ⊢ v q.natAbs * LL = LL * v q.natAbs
  · ring
  --> k : ¬(-↑Q ≤ -q ∧ -q ≤ ↑Q)  ⊢ 0 = LL * v q.natAbs
  · rw [hv _ (by omega), mul_zero]
theorem rad_le {l : ℤ} {θ : ℝ} (h : RB fun x => A (xx x)) (r : RadLe l.natAbs A θ) (s c) :
    MF (fun x => A (xx x)) (rv l s c) (rv l s c) ≤ ∑ a ∈ s, θ * a.1 * c a ^ 2 := by
  refine sub_nonneg.1 (rv_ext (w := fun a => θ * a.1) (Q := fun u => -MF (fun x => A (xx x)) u u) ∅ (fun sn sk _ c => sub_nonneg.2 ?_) s c)
  --> sn : Finset ℕ;  sk : Finset ℤ;  x✝ : ∅ ⊆ sn ×ˢ sk
  --> ⊢ MF (fun x => A (xx x)) (rv l (sn ×ˢ sk) c) (rv l (sn ×ˢ sk) c) ≤ ∑ a ∈ sn ×ˢ sk, θ * ↑a.1 * c a ^ 2
  rw [MF_rv, sum_product_right, sum_product_right]; refine sum_le_sum fun k hk => ?_
  --> k : ℤ;  hk : k ∈ sk
  --> ⊢ ∑ x ∈ sn, ∑ b ∈ sn ×ˢ sk, c (x, k) * MF (fun x => A (xx x)) (bv l (x, k)) (bv l b) * c b ≤ ∑ x ∈ sn, θ * ↑(x, k).1 * c (x, k) ^ 2
  simpa [(ker_rad h).mf, sum_product, hk, RM, mul_sum, mul_assoc] using r sn fun n => c (n, k)
theorem rad_bessel (h : RB fun x => A (xx x)) (l m) (s : Finset ℕ) : ∑ n ∈ s, RM l A n m ^ 2 ≤ RM l (fun x => A x * A x) m m := by
  have := real_inner_self_nonneg (x := rv l (s ×ˢ {0}) (fun a => RM l A a.1 m) - ML (fun x => A (xx x)) (bv l (m, 0)))
  --> this : 0 ≤ inner ℝ ((rv l (s ×ˢ {0}) fun a => RM l A a.1 m) - (ML fun x => A (xx x)) (bv l (m, 0))) ((rv l (s ×ˢ {0}) fun a => RM l A a.1 m) - (ML fun x => A (xx x)) (bv l (m, 0)))
  have e : inner ℝ (ML (fun x => A (xx x)) (bv l (m, 0))) (ML (fun x => A (xx x)) (bv l (m, 0))) = MF (fun x => A (xx x) * A (xx x)) (bv l (m, 0)) (bv l (m, 0)) := by
    rw [MF, rinner, rinner, ML, ML, inner_ae (mulL_ae h .rfl) (mulL_ae h .rfl), inner_ae .rfl (mulL_ae (h.mul h) .rfl)]
    --> ⊢ (∫ (x : Space), (starRingEnd ℂ) (↑((fun x => A (xx x)) x) * ↑↑(bv l (m, 0)) x) * (↑((fun x => A (xx x)) x) * ↑↑(bv l (m, 0)) x) ∂mu).re = (∫ (x : Space), (starRingEnd ℂ) (↑↑(bv l (m, 0)) x) * (↑((fun x => A (xx x) * A (xx x)) x) * ↑↑(bv l (m, 0)) x) ∂mu).re
    refine congrArg _ (integral_congr_ae (.of_forall fun x => ?_)); simp only [map_mul, Complex.conj_ofReal, Complex.ofReal_mul]; /-> x : Space  ⊢ ↑(A (xx x)) * (starRingEnd ℂ) (↑↑(bv l (m, 0)) x) * (↑(A (xx x)) * ↑↑(bv l (m, 0)) x) = (starRingEnd ℂ) (↑↑(bv l (m, 0)) x) * (↑(A (xx x)) * ↑(A (xx x)) * ↑↑(bv l (m, 0)) x) -/ ring
  rw [real_inner_sub_sub_self, e, (ker_rad (A := fun x => A x * A x) (h.mul h)).mf, rv_sq, rv, sum_inner] at this
  --> this : 0 ≤ ∑ a ∈ s ×ˢ {0}, RM l A a.1 m ^ 2 - 2 * ∑ i ∈ s ×ˢ {0}, inner ℝ (RM l A i.1 m • bv l i) ((ML fun x => A (xx x)) (bv l (m, 0))) + if (m, 0).2 = (m, 0).2 then RM l (fun x => A x * A x) (m, 0).1 (m, 0).1 else 0
  have k := (ker_rad h).mf; unfold MF at k
  --> k : ∀ (l : ℤ) (a b : Ix), inner ℝ (bv l a) ((ML fun x => A (xx x)) (bv l b)) = if b.2 = a.2 then RM l A a.1 b.1 else 0
  simp only [real_inner_smul_left, k, sum_product, sum_singleton, if_true] at this; simp only [sq] at this ⊢; /-> this : 0 ≤ ∑ x ∈ s, RM l A x m * RM l A x m - 2 * ∑ x ∈ s, RM l A x m * RM l A x m + RM l (fun x => A x * A x) m m  ⊢ ∑ x ∈ s, RM l A x m * RM l A x m ≤ RM l (fun x => A x * A x) m m -/ linarith
def tl (l : ℤ) (A : ℝ → ℝ) (Q : ℕ) (v : ℕ → ℝ) (pn : Finset ℕ) (pk : Finset ℤ) (b : Ix) : ℝ :=
  RM l (fun x => A x * A x) b.1 b.1 * l1 Q v - (∑ n ∈ pn, RM l A n b.1 ^ 2) * ∑ k ∈ pk, |v (b.2 - k).natAbs|
theorem smooth_split (h : RB fun x => A (xx x)) (h1 : ∀ x, |A (xx x)| ≤ 1) {Q : ℕ} {v : ℕ → ℝ} (hv : ∀ q, Q < q → v q = 0) {pn sn : Finset ℕ} {pk sk : Finset ℤ}
    (sub : pn ×ˢ pk ⊆ sn ×ˢ sk) {w : ℕ → ℝ} (hw : ∀ n, 0 < w n) (l c) :
    let V := fun x : Space => A (xx x) * tp Q v (x 2)
    MF V (rv l (pn ×ˢ pk) c) (rv l (pn ×ˢ pk) c) - ∑ b ∈ pn ×ˢ pk, tl l A Q v pn pk b / w b.1 * c b ^ 2
      - l1 Q v * ((1 + ∑ n ∈ pn, w n) * ∑ a ∈ sn ×ˢ sk \ pn ×ˢ pk, c a ^ 2) ≤ MF V (rv l (sn ×ˢ sk) c) (rv l (sn ×ˢ sk) c) := by
  intro V
  --> V : Space → ℝ
  --> ⊢ MF V (rv l (pn ×ˢ pk) c) (rv l (pn ×ˢ pk) c) - ∑ b ∈ pn ×ˢ pk, tl l A Q v pn pk b / w b.1 * c b ^ 2 - l1 Q v * ((1 + ∑ n ∈ pn, w n) * ∑ a ∈ sn ×ˢ sk \ pn ×ˢ pk, c a ^ 2) ≤ MF V (rv l (sn ×ˢ sk) c) (rv l (sn ×ˢ sk) c)
  have K : Ker V _ := ker_tp h hv
  --> K : Ker V fun l a b => RM l A a.1 b.1 * v (b.2 - a.2).natAbs
  have L (t : Finset ℤ) (k : ℤ) : ∑ j ∈ t, |v (j - k).natAbs| ≤ l1 Q v := by
    rw [← sum_image (g := (· - k)) (f := fun j => |v j.natAbs|) (by intro a _ b _; simp), ← sum_filter_ne_zero]
    --> ⊢ ∑ x ∈ image (fun x => x - k) t with |v x.natAbs| ≠ 0, |v x.natAbs| ≤ l1 Q v
    refine sum_le_sum_of_subset_of_nonneg (fun j hj => ?_) fun _ _ _ => abs_nonneg _
    --> j : ℤ;  hj : j ∈ {x ∈ image (fun x => x - k) t | |v x.natAbs| ≠ 0}  ⊢ j ∈ Icc (-↑Q) ↑Q
    have := mt (hv j.natAbs) (abs_ne_zero.1 (mem_filter.1 hj).2); rw [mem_Icc]; /-> this : ¬Q < j.natAbs  ⊢ -↑Q ≤ j ∧ j ≤ ↑Q -/ omega
  have qq := MF_mono (.const (-l1 Q v)) K.1 (fun x => neg_le_of_abs_le (by grw [abs_mul, h1, one_mul, tp_le])) (rv l (sn ×ˢ sk \ pn ×ˢ pk) c)
  --> qq : MF (fun x => -l1 Q v) (rv l (sn ×ˢ sk \ pn ×ˢ pk) c) (rv l (sn ×ˢ sk \ pn ×ˢ pk) c) ≤ MF V (rv l (sn ×ˢ sk \ pn ×ˢ pk) c) (rv l (sn ×ˢ sk \ pn ×ˢ pk) c)
  rw [MF_const, rv_sq] at qq
  --> qq : -l1 Q v * ∑ a ∈ sn ×ˢ sk \ pn ×ˢ pk, c a ^ 2 ≤ …
  have x1 : ∑ a ∈ sn ×ˢ sk \ pn ×ˢ pk, ∑ b ∈ pn ×ˢ pk, w b.1 * |v (b.2 - a.2).natAbs| * c a ^ 2 ≤ (∑ n ∈ pn, w n) * l1 Q v * ∑ a ∈ sn ×ˢ sk \ pn ×ˢ pk, c a ^ 2 := by
    rw [mul_sum]; refine sum_le_sum fun a _ => ?_
    --> a : ℕ × ℤ;  x✝ : a ∈ sn ×ˢ sk \ pn ×ˢ pk
    --> ⊢ ∑ b ∈ pn ×ˢ pk, w b.1 * |v (b.2 - a.2).natAbs| * c a ^ 2 ≤ (∑ n ∈ pn, w n) * l1 Q v * c a ^ 2
    rw [← sum_mul, sum_product]; dsimp only; rw [← sum_mul_sum]; gcongr
    --> ⊢ 0 ≤ ∑ i ∈ pn, w i
    exacts [sum_nonneg fun _ _ => (hw _).le, L _ _]
  have x2 : ∑ a ∈ sn ×ˢ sk \ pn ×ˢ pk, ∑ b ∈ pn ×ˢ pk, RM l A a.1 b.1 ^ 2 * |v (b.2 - a.2).natAbs| / w b.1 * c b ^ 2 ≤ ∑ b ∈ pn ×ˢ pk, tl l A Q v pn pk b / w b.1 * c b ^ 2 := by
    rw [sum_comm]; refine sum_le_sum fun b _ => ?_
    --> b : ℕ × ℤ;  x✝ : b ∈ pn ×ˢ pk
    --> ⊢ ∑ x ∈ sn ×ˢ sk \ pn ×ˢ pk, RM l A x.1 b.1 ^ 2 * |v (b.2 - x.2).natAbs| / w b.1 * c b ^ 2 ≤ …
    have := hw b.1
    --> this : 0 < w b.1
    rw [← sum_mul, ← sum_div, sum_sdiff_eq_sub sub, sum_product, sum_product]; dsimp only; rw [← sum_mul_sum, ← sum_mul_sum, tl]; gcongr
    --> ⊢ 0 ≤ RM l (fun x => A x * A x) b.1 b.1
    · simpa using rad_bessel h l b.1 ∅
    --> ⊢ ∑ i ∈ sn, RM l A i b.1 ^ 2 ≤ RM l (fun x => A x * A x) b.1 b.1
    · exact rad_bessel h _ _ _
    --> ⊢ ∑ j ∈ sk, |v (b.2 - j).natAbs| ≤ l1 Q v
    · exact le_trans (le_of_eq (sum_congr rfl fun _ _ => by rw [← Int.natAbs_neg, neg_sub])) (L sk b.2)
  have x3 : 0 ≤ ∑ a ∈ sn ×ˢ sk \ pn ×ˢ pk, ∑ b ∈ pn ×ˢ pk, (w b.1 * |v (b.2 - a.2).natAbs| * c a ^ 2 +
      RM l A a.1 b.1 ^ 2 * |v (b.2 - a.2).natAbs| / w b.1 * c b ^ 2 + 2 * (c a * MF V (bv l a) (bv l b) * c b)) :=
    sum_nonneg fun a _ => sum_nonneg fun b _ => by
      --> a : ℕ × ℤ;  x✝¹ : a ∈ sn ×ˢ sk \ pn ×ˢ pk;  b : ℕ × ℤ;  x✝ : b ∈ pn ×ˢ pk
      --> ⊢ 0 ≤ w b.1 * |v (b.2 - a.2).natAbs| * c a ^ 2 + RM l A a.1 b.1 ^ 2 * |v (b.2 - a.2).natAbs| / w b.1 * c b ^ 2 + 2 * (c a * MF V (bv l a) (bv l b) * c b)
      rw [K.mf]; have := hw b.1; generalize v _ = t, RM l A _ _ = r
      --> this : 0 < w b.1;  t r : ℝ
      --> ⊢ 0 ≤ w b.1 * |t| * c a ^ 2 + r ^ 2 * |t| / w b.1 * c b ^ 2 + 2 * (c a * (r * t) * c b)
      rcases le_total 0 t with k | k
      --> k : 0 ≤ t
      · rw [abs_of_nonneg k]; /-> ⊢ 0 ≤ w b.1 * t * c a ^ 2 + r ^ 2 * t / w b.1 * c b ^ 2 + 2 * (c a * (r * t) * c b) -/ exact (by positivity : 0 ≤ t * (w b.1 * c a + r * c b) ^ 2 / w b.1).trans_eq (by field_simp; /-> ⊢ t * (w b.1 * c a + r * c b) ^ 2 = t * (w b.1 ^ 2 * c a ^ 2 + r ^ 2 * c b ^ 2 + w b.1 * c a * r * c b * 2) -/ ring)
      --> k : t ≤ 0
      · rw [abs_of_nonpos k]; have := neg_nonneg.2 k
        --> this : 0 ≤ -t  ⊢ 0 ≤ w b.1 * -t * c a ^ 2 + r ^ 2 * -t / w b.1 * c b ^ 2 + 2 * (c a * (r * t) * c b)
        exact (by positivity : 0 ≤ -t * (w b.1 * c a - r * c b) ^ 2 / w b.1).trans_eq (by field_simp; /-> ⊢ -(t * (w b.1 * c a - r * c b) ^ 2) = t * (-(w b.1 ^ 2 * c a ^ 2) + -(r ^ 2 * c b ^ 2) + w b.1 * c a * r * c b * 2) -/ ring)
  simp only [sum_add_distrib, ← mul_sum, ← MF_rv] at x3
  --> x3 : 0 ≤ ∑ x ∈ sn ×ˢ sk \ pn ×ˢ pk, ∑ x_1 ∈ pn ×ˢ pk, w x_1.1 * |v (x_1.2 - x.2).natAbs| * c x ^ 2 + ∑ x ∈ sn ×ˢ sk \ pn ×ˢ pk, ∑ x_1 ∈ pn ×ˢ pk, RM l A x.1 x_1.1 ^ 2 * |v (x_1.2 - x.2).natAbs| / w x_1.1 * c x_1 ^ 2 + 2 * MF V (rv l (sn ×ˢ sk \ pn ×ˢ pk) c) (rv l (pn ×ˢ pk) c)
  have e : rv l (sn ×ˢ sk) c = rv l (sn ×ˢ sk \ pn ×ˢ pk) c + rv l (pn ×ˢ pk) c := (sum_sdiff sub).symm
  have cm := MF_comm K.1 (rv l (sn ×ˢ sk \ pn ×ˢ pk) c) (rv l (pn ×ˢ pk) c)
  --> cm : MF V (rv l (sn ×ˢ sk \ pn ×ˢ pk) c) (rv l (pn ×ˢ pk) c) = MF V (rv l (pn ×ˢ pk) c) (rv l (sn ×ˢ sk \ pn ×ˢ pk) c)
  simp only [e, MF, map_add, inner_add_left, inner_add_right] at x3 cm qq ⊢
  --> qq : … ≤ inner ℝ (rv l (sn ×ˢ sk \ pn ×ˢ pk) c) ((ML V) (rv l (sn ×ˢ sk \ pn ×ˢ pk) c))
  --> x3 : 0 ≤ … + 2 * inner ℝ (rv l (sn ×ˢ sk \ pn ×ˢ pk) c) ((ML V) (rv l (pn ×ˢ pk) c))
  --> cm : inner ℝ (rv l (sn ×ˢ sk \ pn ×ˢ pk) c) ((ML V) (rv l (pn ×ˢ pk) c)) = inner ℝ (rv l (pn ×ˢ pk) c) ((ML V) (rv l (sn ×ˢ sk \ pn ×ˢ pk) c))
  --> ⊢ inner ℝ (rv l (pn ×ˢ pk) c) ((ML V) (rv l (pn ×ˢ pk) c)) - … - … ≤ inner ℝ (rv l (sn ×ˢ sk \ pn ×ˢ pk) c) ((ML V) (rv l (sn ×ˢ sk \ pn ×ˢ pk) c)) + inner ℝ (rv l (pn ×ˢ pk) c) ((ML V) (rv l (sn ×ˢ sk \ pn ×ˢ pk) c)) + (inner ℝ (rv l (sn ×ˢ sk \ pn ×ˢ pk) c) ((ML V) (rv l (pn ×ˢ pk) c)) + inner ℝ (rv l (pn ×ˢ pk) c) ((ML V) (rv l (pn ×ˢ pk) c)))
  linarith
theorem sing_split (h : RB W) {t : ℝ} (ht : 0 < t) (p q : HH) :
    MF W (q + p) (q + p) ≤ MF W p p + t⁻¹ * MF (fun x => W x * W x) p p + (MF W q q + t * inner ℝ q q) := by
  have a := MF_ae h (Lp.coeFn_add q p)
  --> a : Integrable (fun x => W x * ‖(↑↑q + ↑↑p) x‖ ^ 2) mu ∧ MF W (q + p) (q + p) = ∫ (x : Space), W x * ‖(↑↑q + ↑↑p) x‖ ^ 2 ∂mu
  have b := MF_ae (h.add ((RB.const t⁻¹).mul (h.mul h))) (u := p) .rfl
  --> b : Integrable (fun x => (W x + t⁻¹ * (W x * W x)) * ‖↑↑p x‖ ^ 2) mu ∧ MF (fun x => W x + t⁻¹ * (W x * W x)) p p = ∫ (x : Space), (W x + t⁻¹ * (W x * W x)) * ‖↑↑p x‖ ^ 2 ∂mu
  have c := MF_ae (h.add (.const t)) (u := q) .rfl
  --> c : Integrable (fun x => (W x + t) * ‖↑↑q x‖ ^ 2) mu ∧ MF (fun x => W x + t) q q = ∫ (x : Space), (W x + t) * ‖↑↑q x‖ ^ 2 ∂mu
  rw [← MF_const, ← MF_mul (h.mul h), ← MF_add h (.const t), ← MF_add h ((RB.const t⁻¹).mul (h.mul h)), a.2, b.2, c.2, ← integral_add b.1 c.1]
  --> ⊢ ∫ (x : Space), W x * ‖(↑↑q + ↑↑p) x‖ ^ 2 ∂mu ≤ ∫ (a : Space), (W a + t⁻¹ * (W a * W a)) * ‖↑↑p a‖ ^ 2 + (W a + t) * ‖↑↑q a‖ ^ 2 ∂mu
  refine integral_mono a.1 (b.1.add c.1) fun x => ?_
  --> x : Space
  --> ⊢ W x * ‖(↑↑q + ↑↑p) x‖ ^ 2 ≤ (W x + t⁻¹ * (W x * W x)) * ‖↑↑p x‖ ^ 2 + (W x + t) * ‖↑↑q x‖ ^ 2
  have : 0 ≤ t⁻¹ * ‖t • q x - W x • p x‖ ^ 2 := by positivity
  rw [← sub_nonneg]; refine this.trans_eq ?_
  --> ⊢ t⁻¹ * ‖t • ↑↑q x - W x • ↑↑p x‖ ^ 2 = … - W x * ‖(↑↑q + ↑↑p) x‖ ^ 2
  simp only [Pi.add_apply, norm_add_sq_real, norm_sub_sq_real, norm_smul, mul_pow, real_inner_smul_left, real_inner_smul_right, Real.norm_eq_abs, sq_abs]
  --> ⊢ t⁻¹ * (t ^ 2 * ‖↑↑q x‖ ^ 2 - 2 * (W x * (t * inner ℝ (↑↑q x) (↑↑p x))) + W x ^ 2 * ‖↑↑p x‖ ^ 2) = … - W x * (‖↑↑q x‖ ^ 2 + 2 * inner ℝ (↑↑q x) (↑↑p x) + ‖↑↑p x‖ ^ 2)
  field_simp; /-> ⊢ t * (t * ‖↑↑q x‖ ^ 2 - 2 * W x * inner ℝ (↑↑q x) (↑↑p x)) + W x ^ 2 * ‖↑↑p x‖ ^ 2 = W x * ‖↑↑p x‖ ^ 2 * (t + W x) + t * ‖↑↑q x‖ ^ 2 * (W x + t) - t * W x * … -/ ring
def gs (t R : ℝ) (x : Space) : ℝ := Real.exp (-(t / 750) * xx x) * Real.exp (-t * (x 2 - R) ^ 2)
def gh (t q : ℝ) : ℝ := √(Real.pi / t) / LL * Real.exp (-(q * dk) ^ 2 / (4 * t))
theorem exp_le1 {t x : ℝ} (h : 0 ≤ t) (k : 0 ≤ x) : Real.exp (-t * x) ≤ 1 := by simpa using mul_nonneg h k
theorem gs_rb {t : ℝ} (h : 0 < t) (R) : RB (gs t R) := .of (by unfold gs; fun_prop) 1 fun x => by
  --> ⊢ |gs t R x| ≤ 1
  rw [gs, abs_of_pos (by positivity)]; /-> ⊢ Real.exp (-(t / 750) * xx x) * Real.exp (-t * (x.ofLp 2 - R) ^ 2) ≤ 1 -/ exact mul_le_one₀ (exp_le1 (by positivity) (xx_nn x)) (by positivity) (exp_le1 h.le (sq_nonneg _))
theorem gs_mul {t s : ℝ} (h : 0 < t) (k : 0 < s) (R S x) :
    gs t R x * gs s S x = Real.exp (-(t * s / (t + s)) * (R - S) ^ 2) * gs (t + s) ((t * R + s * S) / (t + s)) x := by
  simp only [gs, ← Real.exp_add]; congr 1; field_simp; /-> ⊢ (t * (-xx x + -(750 * (x.ofLp 2 - R) ^ 2)) + s * (-xx x + -(750 * (x.ofLp 2 - S) ^ 2))) * (t + s) = -(t * 750 * s * (R - S) ^ 2) + (-(xx x * (t + s) ^ 2) + -(750 * (x.ofLp 2 * (t + s) - (t * R + s * S)) ^ 2)) -/ ring
theorem MF_sum {ι : Type} {s : Finset ι} {V : ι → Space → ℝ} (c : ι → ℝ) (h : ∀ i ∈ s, RB (V i)) (u) :
    MF (fun x => ∑ i ∈ s, c i * V i x) u u = ∑ i ∈ s, c i * MF (V i) u u := by
  have k (i hi) := (RB.const (c i)).mul (h i hi)
  --> k : ∀ i ∈ s, RB fun x => c i * V i x
  rw [(MF_ae (.sum k) .rfl).2]; simp only [sum_mul]; rw [integral_finsetSum _ fun i hi => (MF_ae (k i hi) .rfl).1]
  --> ⊢ ∑ i ∈ s, ∫ (a : Space), c i * V i a * ‖↑↑u a‖ ^ 2 ∂mu = ∑ i ∈ s, c i * MF (V i) u u
  exact sum_congr rfl fun i hi => by rw [← MF_mul (h i hi), (MF_ae (k i hi) .rfl).2]
theorem gs_le {t : ℝ} (h : 0 < t) (R l s c) : MF (gs t R) (rv l s c) (rv l s c) ≤
    ∑ a ∈ s, ∑ b ∈ s, c a * (RadN l.natAbs a.1 l.natAbs b.1 l.natAbs (t / 750) *
      (gh t (b.2 - a.2).natAbs * Real.cos ((b.2 - a.2).natAbs * dk * R))) * c b := by
  have ae : rv l s c =ᵐ[mu] fun x => ∑ a ∈ s, c a * phi l a x := by
    unfold rv
    --> ⊢ ↑↑(∑ a ∈ s, c a • bv l a) =ᵐ[mu] fun x => ∑ a ∈ s, ↑(c a) * phi l a x
    induction s using Finset.cons_induction with
    --> ⊢ ↑↑(∑ a ∈ ∅, c a • bv l a) =ᵐ[mu] fun x => ∑ a ∈ ∅, ↑(c a) * phi l a x
    | empty => exact Lp.coeFn_zero _ _ _
    | cons a s ha ih =>
      --> a : Ix;  ha : a ∉ s;  ih : ↑↑(∑ a ∈ s, c a • bv l a) =ᵐ[mu] fun x => ∑ a ∈ s, ↑(c a) * phi l a x
      --> ⊢ ↑↑(∑ a ∈ cons a s ha, c a • bv l a) =ᵐ[mu] fun x => ∑ a ∈ cons a s ha, ↑(c a) * phi l a x
      simp only [sum_cons]
      --> ⊢ ↑↑(c a • bv l a + ∑ a ∈ s, c a • bv l a) =ᵐ[mu] fun x => ↑(c a) * phi l a x + ∑ a ∈ s, ↑(c a) * phi l a x
      exact (Lp.coeFn_add _ _).trans (((Lp.coeFn_smul _ _).trans ((bv_ae l a).const_smul (c a))).add ih)
  have bA : CB fun w : ℂ => (Real.exp (-(t / 750) * Complex.normSq w) : ℂ) := ⟨Continuous.measurable (by fun_prop), 1, fun w => by
    --> w : ℂ  ⊢ ‖↑(Real.exp (-(t / 750) * Complex.normSq w))‖ ≤ 1
    rw [Complex.norm_real, Real.norm_of_nonneg (by positivity)]; /-> ⊢ Real.exp (-(t / 750) * Complex.normSq w) ≤ 1 -/ exact exp_le1 (by positivity) (Complex.normSq_nonneg w)⟩
  have I (a b) : Integrable fun x => conj (phi l a x) * (gs t R x * phi l b x) := by
    have := intb_cyl (S := .univ) (int_gauss (s := t / 750) (by positivity)) ((integrable_exp_neg_mul_sq h).comp_sub_right R).ofReal.integrableOn
    --> this : Integrable (fun x => ↑(Real.exp (-(t / 750) * Complex.normSq (ww x))) * ↑(Real.exp (-t * (x.ofLp 2 - R) ^ 2))) (volume.restrict (slab Set.univ))
    rw [show slab .univ = .univ from rfl, Measure.restrict_univ] at this
    --> this : Integrable … volume
    exact (cb_phi _ _).cj.int (((cb_phi l b).int this).congr (.of_forall fun x => by simp only [gs, Complex.ofReal_mul]; /-> x : Space  ⊢ phi l b x * (↑(Real.exp (-(t / 750) * Complex.normSq (ww x))) * ↑(Real.exp (-t * (x.ofLp 2 - R) ^ 2))) = ↑(Real.exp (-(t / 750) * xx x)) * ↑(Real.exp (-t * (x.ofLp 2 - R) ^ 2)) * phi l b x -/ exact mul_comm _ _))
  have Z (q : ℤ) : ∫ z : ℝ, Real.exp (-t * (z - R) ^ 2) * ek q z = (LL * gh t q : ℝ) * ek q R := by
    rw [← integral_add_right_eq_self _ R]
    --> ⊢ ∫ (x : ℝ), ↑(Real.exp (-t * (x + R - R) ^ 2)) * ek q (x + R) ∂volume = ↑(LL * gh t ↑q) * ek q R
    have := fourierIntegral_gaussian (b := t) h (q * dk)
    --> this : ∫ (x : ℝ), Complex.exp (Complex.I * (↑q * ↑dk) * ↑x) * Complex.exp (-↑t * ↑x ^ 2) = (↑Real.pi / ↑t) ^ (1 / 2) * Complex.exp (-(↑q * ↑dk) ^ 2 / (4 * ↑t))
    rw [show ((LL * gh t q : ℝ) : ℂ) = (Real.pi / t : ℂ) ^ (1 / 2 : ℂ) * Complex.exp (-(q * dk) ^ 2 / (4 * t)) by
      rw [gh, ← mul_assoc, mul_div_cancel₀ _ LL_pos.ne', Real.sqrt_eq_rpow, Complex.ofReal_mul, Complex.ofReal_cpow (by positivity)]; push_cast; /-> ⊢ … = (↑Real.pi / ↑t) ^ (1 / 2) * Complex.exp (-(↑q * ↑dk) ^ 2 / (4 * ↑t)) -/ rfl,
      ← this, ← integral_mul_const]
    --> ⊢ … = ∫ (a : ℝ), Complex.exp (Complex.I * (↑q * ↑dk) * ↑a) * Complex.exp (-↑t * ↑a ^ 2) * ek q R
    congr 1; ext z; simp only [ek]; push_cast; simp only [← Complex.exp_add]; congr 1; /-> z : ℝ  ⊢ -↑t * (↑z + ↑R - ↑R) ^ 2 + ↑q * ↑dk * (↑z + ↑R) * Complex.I = Complex.I * (↑q * ↑dk) * ↑z + -↑t * ↑z ^ 2 + ↑q * ↑dk * ↑R * Complex.I -/ ring
  have J (a b : Ix) : (∫ x, conj (phi l a x) * (gs t R x * phi l b x)).re = RadN l.natAbs a.1 l.natAbs b.1 l.natAbs (t / 750) *
      (gh t (b.2 - a.2).natAbs * Real.cos ((b.2 - a.2).natAbs * dk * R)) := by
    have := phi_el .univ l l 0 a b (fun x => 1 * (x ^ 0 * Real.exp (-(t / 750) * x))) fun z => Real.exp (-t * (z - R) ^ 2)
    --> this : ∫ (x : Space) in slab Set.univ, (starRingEnd ℂ) (phi l a x) * (ph 0 (ww x) * ↑(1 * (xx x ^ 0 * Real.exp (-(t / 750) * xx x))) * ↑(Real.exp (-t * (x.ofLp 2 - R) ^ 2)) * phi l b x) = ↑(if l = l + 0 then (Rad l.natAbs a.1 l.natAbs b.1 ((l.natAbs + l.natAbs + Int.natAbs 0) / 2) fun x => 1 * (x ^ 0 * Real.exp (-(t / 750) * x))) / LL else 0) * ∫ (z : ℝ) in Set.univ, ↑(Real.exp (-t * (z - R) ^ 2)) * ek (b.2 - a.2) z
    rw [show slab .univ = .univ from rfl, Rad_eq _ _ _ _ _ _ _ (by positivity), show (l.natAbs + l.natAbs + (0 : ℤ).natAbs) / 2 = l.natAbs by omega] at this
    --> this : ∫ (x : Space) in Set.univ, … = ↑(if l = l + 0 then 1 * RadN l.natAbs a.1 l.natAbs b.1 (l.natAbs + 0) (t / 750) / LL else 0) * …
    simp only [Measure.restrict_univ, ph_zero, one_mul, pow_zero, ← Complex.ofReal_mul, Z, add_zero, if_true] at this
    --> this : ∫ (x : Space), (starRingEnd ℂ) (phi l a x) * (↑(Real.exp (-(t / 750) * xx x) * Real.exp (-t * (x.ofLp 2 - R) ^ 2)) * phi l b x) = ↑(RadN l.natAbs a.1 l.natAbs b.1 l.natAbs (t / 750) / LL) * (↑(LL * gh t ↑(b.2 - a.2)) * ek (b.2 - a.2) R)
    unfold gs; rw [this, Complex.re_ofReal_mul, Complex.re_ofReal_mul, ek_re, Nat.cast_natAbs]
    --> ⊢ … / LL * (LL * gh t ↑(b.2 - a.2) * Real.cos (↑(b.2 - a.2) * dk * R)) = RadN l.natAbs a.1 l.natAbs b.1 l.natAbs (t / 750) * (gh t ↑|b.2 - a.2| * Real.cos (↑|b.2 - a.2| * dk * R))
    generalize b.2 - a.2 = q
    --> q : ℤ  ⊢ … * (LL * gh t ↑q * Real.cos (↑q * dk * R)) = … * (gh t ↑|q| * Real.cos (↑|q| * dk * R))
    have := LL_pos
    --> this : 0 < LL
    rcases abs_choice q with k | k <;> simp only [k, gh, Int.cast_neg, neg_mul, neg_sq, Real.cos_neg] <;> field_simp
  have e (x) : gs t R x * ‖∑ a ∈ s, c a * phi l a x‖ ^ 2 = ∑ a ∈ s, ∑ b ∈ s, c a * (conj (phi l a x) * (gs t R x * phi l b x)).re * c b := by
    rw [← real_inner_self_eq_norm_sq, sum_inner]; simp only [inner_sum, mul_sum]
    --> ⊢ ∑ x_1 ∈ s, ∑ i ∈ s, gs t R x * inner ℝ (↑(c x_1) * phi l x_1 x) (↑(c i) * phi l i x) = …
    exact sum_congr rfl fun _ _ => sum_congr rfl fun _ _ => by simp; /-> x✝³ : Ix;  x✝² : x✝³ ∈ s;  x✝¹ : Ix;  x✝ : x✝¹ ∈ s  ⊢ gs t R x * (c x✝¹ * (phi l x✝¹ x).re * (c x✝³ * (phi l x✝³ x).re) + c x✝¹ * (phi l x✝¹ x).im * (c x✝³ * (phi l x✝³ x).im)) = c x✝³ * ((phi l x✝³ x).re * (gs t R x * (phi l x✝¹ x).re) + (phi l x✝³ x).im * (gs t R x * (phi l x✝¹ x).im)) * c x✝¹ -/ ring
  have i (a b) (_ : b ∈ s) : Integrable fun x => c a * (conj (phi l a x) * (gs t R x * phi l b x)).re * c b := ((I a b).re.const_mul _).mul_const _
  rw [(MF_ae (gs_rb h R) ae).2]
  --> ⊢ ∫ (x : Space), gs t R x * ‖∑ a ∈ s, ↑(c a) * phi l a x‖ ^ 2 ∂mu ≤ …
  refine (setIntegral_le_integral ?_ (.of_forall fun x => by unfold gs; positivity)).trans_eq ?_ <;> simp only [e]
  --> ⊢ Integrable (fun x => ∑ a ∈ s, ∑ b ∈ s, c a * ((starRingEnd ℂ) (phi l a x) * (↑(gs t R x) * phi l b x)).re * c b) volume
  · exact integrable_finsetSum _ fun a _ => integrable_finsetSum _ (i a)
  --> ⊢ ∫ (x : Space), ∑ a ∈ s, ∑ b ∈ s, c a * ((starRingEnd ℂ) (phi l a x) * (↑(gs t R x) * phi l b x)).re * c b ∂volume = …
  rw [integral_finsetSum _ fun a _ => integrable_finsetSum _ (i a)]; refine sum_congr rfl fun a _ => ?_
  --> a : Ix;  x✝ : a ∈ s
  --> ⊢ ∫ (a_1 : Space), ∑ i ∈ s, c a * ((starRingEnd ℂ) (phi l a a_1) * (↑(gs t R a_1) * phi l i a_1)).re * c i = …
  rw [integral_finsetSum _ (i a)]; refine sum_congr rfl fun b _ => ?_
  --> b : Ix;  x✝ : b ∈ s
  --> ⊢ ∫ (a_1 : Space), c a * ((starRingEnd ℂ) (phi l a a_1) * (↑(gs t R a_1) * phi l b a_1)).re * c b = …
  rw [integral_mul_const, integral_const_mul, ← J]; congr 2; /-> ⊢ ∫ (a_1 : Space), … = (∫ (x : Space), (starRingEnd ℂ) (phi l a x) * (↑(gs t R x) * phi l b x)).re -/ exact integral_re (I a b)
end Be
end
end

-- Module SigA
section
set_option maxHeartbeats 400000
set_option autoImplicit false
noncomputable section
namespace Be
open Finset Numerics ComplexConjugate
theorem szs_ok : sNI = 2 * sNC ∧ sND % 2 = 0 ∧ sND ≤ sNI ∧ sNK = 2 * sK0 + 1 ∧ sNR ≤ sRB ∧ 0 < sNB ∧ sLH + sNK + sSQ ≤ sBX := by
  unfold sND sNI sBX sNK sNR sNB; /-> ⊢ 2 * sNC = 2 * sNC ∧ 2 * min sNC (ssz 1) % 2 = 0 ∧ 2 * min sNC (ssz 1) ≤ 2 * sNC ∧ 2 * sK0 + 1 = 2 * sK0 + 1 ∧ min sRB (ssz 7) ≤ sRB ∧ 0 < ssz 10 + 1 ∧ sLH + (2 * sK0 + 1) + sSQ ≤ sLH + (2 * sK0 + 1) + sSQ + ssz 13 -/ omega
theorem sbar_ok (i) : sbar i / 2 = i / 2 ∧ (i < sNI → sbar i ≠ i) ∧ (sNI ≤ i → sbar i = i) := by unfold sbar; /-> ⊢ (if i < sNI then if i % 2 = 0 then i + 1 else i - 1 else i) / 2 = i / 2 ∧ (i < sNI → (if i < sNI then if i % 2 = 0 then i + 1 else i - 1 else i) ≠ i) ∧ (sNI ≤ i → (if i < sNI then if i % 2 = 0 then i + 1 else i - 1 else i) = i) -/ split_ifs <;> omega
@[simp] theorem sbar_sbar (i) : sbar (sbar i) = i := by have := szs_ok; have := sbar_ok i; have := sbar_ok (sbar i); /-> this✝¹ : sNI = 2 * sNC ∧ sND % 2 = 0 ∧ sND ≤ sNI ∧ sNK = 2 * sK0 + 1 ∧ sNR ≤ sRB ∧ 0 < sNB ∧ sLH + sNK + sSQ ≤ sBX;  this✝ : sbar i / 2 = i / 2 ∧ (i < sNI → sbar i ≠ i) ∧ (sNI ≤ i → sbar i = i);  this : sbar (sbar i) / 2 = sbar i / 2 ∧ (sbar i < sNI → sbar (sbar i) ≠ sbar i) ∧ (sNI ≤ sbar i → sbar (sbar i) = sbar i) -/ omega
def AS := range (sNI + 1) ×ˢ range sRB
def MS := Icc (-sBX : ℤ) sBX ×ˢ Icc (-sBX : ℤ) sBX
def SS := range sLH ×ˢ range sNK
def br (a : ℕ × ℕ) := (sbar a.1, a.2)
theorem br_br (a) : br (br a) = a := by simp [br]
theorem br_mem (a) (h : a ∈ AS) : br a ∈ AS := by have := szs_ok; have := sbar_ok a.1; simp [AS, br] at h ⊢; /-> this✝ : sNI = 2 * sNC ∧ sND % 2 = 0 ∧ sND ≤ sNI ∧ sNK = 2 * sK0 + 1 ∧ sNR ≤ sRB ∧ 0 < sNB ∧ sLH + sNK + sSQ ≤ sBX;  this : sbar a.1 / 2 = a.1 / 2 ∧ (a.1 < sNI → sbar a.1 ≠ a.1) ∧ (sNI ≤ a.1 → sbar a.1 = a.1);  h : a.1 ≤ sNI ∧ a.2 < sRB  ⊢ sbar a.1 ≤ sNI ∧ a.2 < sRB -/ omega
theorem MS_neg (μ) (h : μ ∈ MS) : -μ ∈ MS := by simp only [MS, mem_product, mem_Icc, Prod.fst_neg, Prod.snd_neg] at h ⊢; /-> h : (-↑sBX ≤ μ.1 ∧ μ.1 ≤ ↑sBX) ∧ -↑sBX ≤ μ.2 ∧ μ.2 ≤ ↑sBX  ⊢ (-↑sBX ≤ -μ.1 ∧ -μ.1 ≤ ↑sBX) ∧ -↑sBX ≤ -μ.2 ∧ -μ.2 ≤ ↑sBX -/ omega
theorem MS_dd (y) (h : y ∈ SS ×ˢ SS) : dd y ∈ MS := by have := szs_ok; simp only [MS, SS, dd, mem_product, mem_Icc, mem_range] at h ⊢; /-> this : sNI = 2 * sNC ∧ sND % 2 = 0 ∧ sND ≤ sNI ∧ sNK = 2 * sK0 + 1 ∧ sNR ≤ sRB ∧ 0 < sNB ∧ sLH + sNK + sSQ ≤ sBX;  h : (y.1.1 < sLH ∧ y.1.2 < sNK) ∧ y.2.1 < sLH ∧ y.2.2 < sNK  ⊢ (-↑sBX ≤ ↑y.1.1 - ↑y.2.1 ∧ ↑y.1.1 - ↑y.2.1 ≤ ↑sBX) ∧ -↑sBX ≤ ↑y.1.2 - ↑y.2.2 ∧ ↑y.1.2 - ↑y.2.2 ≤ ↑sBX -/ omega
def EE (μ : ℤ × ℤ) (a b : ℕ × ℕ) : ℝ := sE μ.1.toNat (-μ.1).toNat μ.2.toNat (-μ.2).toNat a.1 a.2 b.1 b.2
theorem EE_neg (μ a b) : EE (-μ) (br a) (br b) = -EE μ a b := by
  simp only [EE, sE, br, Prod.fst_neg, Prod.snd_neg, neg_neg, sbar_sbar, add_comm (-μ.2).toNat]
  split_ifs <;> first | omega | ring
theorem EE_symm (μ a b) : EE μ a b = EE μ b a := by
  have (s M q i r j t : ℕ) : sE0 s M q i r j t = sE0 s M q j t i r := by simp only [sE0, sEc, or_comm, max_comm, min_comm]
  simp only [EE, sE, this _ _ _ _ a.2 _ b.2]
theorem EE_zero {μ : ℤ × ℤ} {a : ℕ × ℕ} (b) (h : sMM < μ.1.natAbs ∨ sqr (a.1 / 2) ≤ μ.2.natAbs) : EE μ a b = 0 := by
  have z {s M q i r j t : ℕ} (h : sMM < M ∨ sqr (i / 2) ≤ q) : sE0 s M q i r j t = 0 := if_pos (.inl (if_neg (by omega)))
  have z' {s M q r j t : ℕ} (h : sMM < M ∨ sqr (a.1 / 2) ≤ q) : sE0 s M q (sbar a.1) r j t = 0 := z (by rwa [(sbar_ok _).1])
  unfold EE sE; split_ifs
  --> h✝ : 0 < μ.1.toNat
  --> ⊢ sE0 (min (-μ.2).toNat 1) μ.1.toNat (μ.2.toNat + (-μ.2).toNat) a.1 a.2 b.1 b.2 = 0
  · exact z (by omega)
  --> h✝¹ : ¬0 < μ.1.toNat;  h✝ : 0 < (-μ.1).toNat
  --> ⊢ -sE0 (min μ.2.toNat 1) (-μ.1).toNat (μ.2.toNat + (-μ.2).toNat) (sbar a.1) a.2 (sbar b.1) b.2 = 0
  · rw [z' (by omega), neg_zero]
  --> h✝¹ : ¬0 < μ.1.toNat;  h✝ : ¬0 < (-μ.1).toNat
  --> ⊢ (sE0 (min (-μ.2).toNat 1) 0 (μ.2.toNat + (-μ.2).toNat) a.1 a.2 b.1 b.2 - sE0 (min μ.2.toNat 1) 0 (μ.2.toNat + (-μ.2).toNat) (sbar a.1) a.2 (sbar b.1) b.2) * 0.5 = 0
  · rw [z' (by omega), z (by omega)]; /-> ⊢ (0 - 0) * 0.5 = 0 -/ simp
theorem posE_of {ι : Type} [DecidableEq ι] (A : Finset ι) {n : ℕ} {d : ℕ → ℝ} {N : ι → ℝ} {E : ℕ → ℕ → ℝ} {P : ι → ℕ} (hN : ∀ a, 0 ≤ N a)
    (h : ∀ a, P a ≠ 0 → (psd n fun p s => (if p = s then d p else 0) + E p s) ∧ P a - 1 < n ∧ d (P a - 1) = N a ∧ ∀ b, P b = P a → b = a) :
    PosE A N fun a b => if P a = 0 ∨ P b = 0 then 0 else E (P a - 1) (P b - 1) := fun x => by
  --> ⊢ 0 ≤ ∑ a ∈ A, N a * x a ^ 2 + ∑ a ∈ A, ∑ b ∈ A, x a * (fun a b => if P a = 0 ∨ P b = 0 then 0 else E (P a - 1) (P b - 1)) a b * x b
  have k : 0 ≤ ∑ a ∈ A with P a ≠ 0, ∑ b ∈ A with P b ≠ 0, x a * ((if P a - 1 = P b - 1 then d (P a - 1) else 0) + E (P a - 1) (P b - 1)) * x b := by
    by_cases! z : ∀ a, P a = 0; /-> z : ∀ (a : ι), P a = 0 -/ simp [z]
    --> z : ∃ a, P a ≠ 0
    obtain ⟨a, ha⟩ := z
    --> a : ι;  ha : P a ≠ 0
    exact QM.psd_reindex (h a ha).1 _ (fun a => P a - 1) (fun a ha => (h a (mem_filter.1 ha).2).2.1) x
  refine k.trans ?_; simp only [sum_filter, ← sum_add_distrib]; refine sum_le_sum fun a ha => ?_
  --> a : ι;  ha : a ∈ A
  --> ⊢ (if P a ≠ 0 then ∑ a_1 ∈ A, if P a_1 ≠ 0 then x a * ((if P a - 1 = P a_1 - 1 then d (P a - 1) else 0) + E (P a - 1) (P a_1 - 1)) * x a_1 else 0 else 0) ≤ N a * x a ^ 2 + ∑ x_1 ∈ A, (x a * if P a = 0 ∨ P x_1 = 0 then 0 else E (P a - 1) (P x_1 - 1)) * x x_1
  by_cases z : P a = 0
  --> z : P a = 0
  · have := hN a; simp [z]; /-> this : 0 ≤ N a  ⊢ 0 ≤ N a * x a ^ 2 -/ positivity
  --> z : ¬P a = 0
  obtain ⟨-, -, e, inj⟩ := h a z
  --> e : d (P a - 1) = N a;  inj : ∀ (b : ι), P b = P a → b = a
  rw [if_pos z, ← (sum_ite_eq' A a fun _ => N a * x a ^ 2).trans (if_pos ha), ← sum_add_distrib]; refine (sum_congr rfl fun b _ => ?_).le
  --> b : ι;  x✝ : b ∈ A
  --> ⊢ (if P b ≠ 0 then x a * ((if P a - 1 = P b - 1 then d (P a - 1) else 0) + E (P a - 1) (P b - 1)) * x b else 0) = (if b = a then N a * x a ^ 2 else 0) + (x a * if P a = 0 ∨ P b = 0 then 0 else E (P a - 1) (P b - 1)) * x b
  by_cases y : b = a
  --> y : b = a
  · simp [y, z, e]; /-> ⊢ x a * (N a + E (P a - 1) (P a - 1)) * x a = N a * x a ^ 2 + x a * E (P a - 1) (P a - 1) * x a -/ ring
  --> y : ¬b = a
  by_cases w : P b = 0; /-> w : P b = 0 -/ simp [w, y]
  --> w : ¬P b = 0
  simp [w, y, z, show P a - 1 ≠ P b - 1 from fun e => y (inj b (by omega))]
theorem EE_pos (F : SN.Facts) (μ) : PosE AS (fun a => sN0 a.1) (EE μ) := by
  have P {s M q i r} (hs : s ≤ 1) (h : sP s M q i r ≠ 0) : M < sMM + 1 ∧ q < sNQ ∧ sP s M q i r - 1 < smd M q 0 ∧ sinv 0 M q (sP s M q i r - 1) 2 = sN0 i ∧
      sinv s M q (sP s M q i r - 1) 0 = i ∧ sinv s M q (sP s M q i r - 1) 1 = r := by
    unfold sP at h ⊢; dsimp only at h ⊢; have k := (ite_ne_right_iff.1 h).1; rw [if_pos k, Nat.add_sub_cancel]; clear h
    --> ⊢ M < sMM + 1 ∧ q < sNQ ∧ spos (if i < sND then s else 0) M q i r < smd M q 0 ∧ sinv 0 M q (spos (if i < sND then s else 0) M q i r) 2 = sN0 i ∧ sinv s M q (spos (if i < sND then s else 0) M q i r) 0 = i ∧ sinv s M q (spos (if i < sND then s else 0) M q i r) 1 = r
    interval_cases s <;> split_ifs at k ⊢ <;> omega
  have nb (i) : (sN0 (sbar i) : ℝ) = 2 - sN0 i := by
    rw [eq_sub_iff_add_eq]; norm_cast; have := szs_ok; have := sbar_ok i; unfold sN0; /-> this✝ : sNI = 2 * sNC ∧ sND % 2 = 0 ∧ sND ≤ sNI ∧ sNK = 2 * sK0 + 1 ∧ sNR ≤ sRB ∧ 0 < sNB ∧ sLH + sNK + sSQ ≤ sBX;  this : sbar i / 2 = i / 2 ∧ (i < sNI → sbar i ≠ i) ∧ (sNI ≤ i → sbar i = i)  ⊢ ((if sbar i < sNI then if sbar i % 2 = 0 then 2 else 0 else 1) + if i < sNI then if i % 2 = 0 then 2 else 0 else 1) = 2 -/ split_ifs <;> omega
  have inj {s M q} (hs : s ≤ 1) {a : ℕ × ℕ} (h : sP s M q a.1 a.2 ≠ 0) (b : ℕ × ℕ) (e : sP s M q b.1 b.2 = sP s M q a.1 a.2) : b = a := by
    have p := P hs h; have p' := P hs (e ▸ h); rw [e] at p'; /-> p : M < sMM + 1 ∧ q < sNQ ∧ sP s M q a.1 a.2 - 1 < smd M q 0 ∧ sinv 0 M q (sP s M q a.1 a.2 - 1) 2 = sN0 a.1 ∧ sinv s M q (sP s M q a.1 a.2 - 1) 0 = a.1 ∧ sinv s M q (sP s M q a.1 a.2 - 1) 1 = a.2;  p' : M < sMM + 1 ∧ q < sNQ ∧ sP s M q a.1 a.2 - 1 < smd M q 0 ∧ sinv 0 M q (sP s M q a.1 a.2 - 1) 2 = sN0 b.1 ∧ sinv s M q (sP s M q a.1 a.2 - 1) 0 = b.1 ∧ sinv s M q (sP s M q a.1 a.2 - 1) 1 = b.2 -/ ext <;> omega
  have A {s} (M q) (hs : s ≤ 1) : PosE AS (fun a => sN0 a.1) fun a b => sE0 s M q a.1 a.2 b.1 b.2 :=
    posE_of AS (P := fun a => sP s M q a.1 a.2) (d := fun p => sinv 0 M q p 2) (fun _ => by positivity) fun a h =>
      have p := P hs h; ⟨(F.1 q p.2.1 M p.1).1, p.2.2.1, by rw [p.2.2.2.1], inj hs h⟩
  have B {s} (M q) (hs : s ≤ 1) : PosE AS (fun a => sN0 a.1) fun a b => -sE0 s M q (sbar a.1) a.2 (sbar b.1) b.2 := fun x => by
    --> s M q : ℕ;  hs : s ≤ 1;  x : ℕ × ℕ → ℝ
    --> ⊢ 0 ≤ ∑ a ∈ AS, (fun a => ↑(sN0 a.1)) a * x a ^ 2 + ∑ a ∈ AS, ∑ b ∈ AS, x a * (fun a b => -sE0 s M q (sbar a.1) a.2 (sbar b.1) b.2) a b * x b
    have r (f : ℕ × ℕ → ℝ) : ∑ a ∈ AS, f a = ∑ a ∈ AS, f (br a) := sum_nbij' br br br_mem br_mem (fun _ _ => br_br _) (fun _ _ => br_br _) fun _ _ => by rw [br_br]
    refine (posE_of AS (P := fun a => sP s M q a.1 a.2) (N := fun a => sN0 (sbar a.1)) (d := fun p => 2 - sinv 0 M q p 2) (E := fun p s => -sEc M q p s) (fun _ => by positivity) (fun a h =>
      have p := P hs h; ⟨(F.1 q p.2.1 M p.1).2, p.2.2.1, by rw [p.2.2.2.1, nb], inj hs h⟩) fun a => x (br a)).trans_eq ?_
    --> ⊢ ∑ a ∈ AS, (fun a => ↑(sN0 (sbar a.1))) a * x (br a) ^ 2 + ∑ a ∈ AS, ∑ b ∈ AS, x (br a) * (fun a b => if sP s M q a.1 a.2 = 0 ∨ sP s M q b.1 b.2 = 0 then 0 else -sEc M q (sP s M q a.1 a.2 - 1) (sP s M q b.1 b.2 - 1)) a b * x (br b) = …
    refine congrArg₂ _ (r fun a => sN0 a.1 * x a ^ 2).symm ((r _).trans (sum_congr rfl fun a _ => (r _).trans (sum_congr rfl fun b _ => ?_)))
    --> a : ℕ × ℕ;  x✝¹ : a ∈ AS;  b : ℕ × ℕ;  x✝ : b ∈ AS
    --> ⊢ x (br (br a)) * … (br a) (br b) * x (br (br b)) = …
    simp only [br_br]; simp only [br, sE0, neg_ite, neg_zero]; /-> ⊢ (x a * if sP s M q (sbar a.1) a.2 = 0 ∨ sP s M q (sbar b.1) b.2 = 0 then 0 else -sEc M q (sP s M q (sbar a.1) a.2 - 1) (sP s M q (sbar b.1) b.2 - 1)) * x b = (x a * if sP s M q (sbar a.1) a.2 = 0 ∨ sP s M q (sbar b.1) b.2 = 0 then 0 else -sEc M q (sP s M q (sbar a.1) a.2 - 1) (sP s M q (sbar b.1) b.2 - 1)) * x b -/ rfl
  unfold EE sE; split_ifs
  --> h✝ : 0 < μ.1.toNat
  --> ⊢ PosE AS (fun a => ↑(sN0 a.1)) fun a b => sE0 (min (-μ.2).toNat 1) μ.1.toNat (μ.2.toNat + (-μ.2).toNat) a.1 a.2 b.1 b.2
  exacts [A _ _ (min_le_right _ _), B _ _ (min_le_right _ _), fun x => by
    --> h✝¹ : ¬0 < μ.1.toNat;  h✝ : ¬0 < (-μ.1).toNat;  x : ℕ × ℕ → ℝ
    --> ⊢ 0 ≤ ∑ a ∈ AS, (fun a => ↑(sN0 a.1)) a * x a ^ 2 + ∑ a ∈ AS, ∑ b ∈ AS, x a * (fun a b => (sE0 (min (-μ.2).toNat 1) 0 (μ.2.toNat + (-μ.2).toNat) a.1 a.2 b.1 b.2 - sE0 (min μ.2.toNat 1) 0 (μ.2.toNat + (-μ.2).toNat) (sbar a.1) a.2 (sbar b.1) b.2) * 0.5) a b * x b
    have a := A 0 (μ.2.toNat + (-μ.2).toNat) (min_le_right (-μ.2).toNat _) x; have b := B 0 (μ.2.toNat + (-μ.2).toNat) (min_le_right μ.2.toNat _) x
    --> a : 0 ≤ ∑ a ∈ AS, (fun a => ↑(sN0 a.1)) a * x a ^ 2 + ∑ a ∈ AS, ∑ b ∈ AS, x a * (fun a b => sE0 (min (-μ.2).toNat 1) 0 (μ.2.toNat + (-μ.2).toNat) a.1 a.2 b.1 b.2) a b * x b
    --> b : 0 ≤ ∑ a ∈ AS, (fun a => ↑(sN0 a.1)) a * x a ^ 2 + ∑ a ∈ AS, ∑ b ∈ AS, x a * (fun a b => -sE0 (min μ.2.toNat 1) 0 (μ.2.toNat + (-μ.2).toNat) (sbar a.1) a.2 (sbar b.1) b.2) a b * x b
    have e (u v w z : ℝ) : u * ((v - w) * 0.5) * z = (u * v * z + u * -w * z) / 2 := by ring
    simp only [e, ← sum_div, sum_add_distrib] at a b ⊢; linarith]
def ll (m : ℕ) : ℤ := m - sLN
def kk (k : ℕ) : ℤ := k - sK0
def bn (m n k : ℕ) : HH := bv (ll m) (n, kk k)
theorem bn_r (m n k l p q) : inner ℝ (bn m n k) (bn l p q) = if m = l then if n = p then if k = q then 1 else 0 else 0 else 0 := by simp [bn, bv_r, ll, kk, ite_and]
def cv (m : ℕ) (c : ℕ → ℕ → ℝ) : HH := ∑ n ∈ range sNL, ∑ k ∈ range sNK, c n k • bn m n k
theorem cv_good (m c) : cv m c ∈ Good := sum_mem fun _ _ => sum_mem fun _ _ => Submodule.smul_mem _ _ (bv_good _ _)
theorem cv_sec (m c) : cv m c ∈ Sec (ll m) := sum_mem fun _ _ => sum_mem fun _ _ => Submodule.smul_mem _ _ (bv_sec _ _)
theorem cv_inner (m c u) : inner ℝ (cv m c) u = ∑ n ∈ range sNL, ∑ k ∈ range sNK, c n k * inner ℝ (bn m n k) u := by simp only [cv, sum_inner, real_inner_smul_left]
theorem cv_bn (m c l) {n k} (hn : n < sNL) (hk : k < sNK) : inner ℝ (cv m c) (bn l n k) = if m = l then c n k else 0 := by
  rw [cv_inner]; /-> ⊢ ∑ n_1 ∈ range sNL, ∑ k_1 ∈ range sNK, c n_1 k_1 * inner ℝ (bn m n_1 k_1) (bn l n k) = if m = l then c n k else 0 -/ by_cases h : m = l <;> simp [bn_r, h, hn, hk]
def hv (i r : ℕ) (y : Lb) : HH := cv y.1 fun n k => sa i r y.1 n * sU i y.1 k y.2
def fA (M q r : ℕ) (x : ℝ) : ℝ := ssc sNI M q r * sfc M r * (x ^ sfj M r * Real.exp (-(rt 2 (sft M r) / 750) * x))
def ff (μ : ℤ × ℤ) (r : ℕ) := mf μ.1 μ.2 (fA μ.1.natAbs μ.2.natAbs r)
def TT (μ : ℤ × ℤ) (i r : ℕ) : HH →L[ℂ] HH := if i < sNI then eT SS (hv i r) (hv (sbar i) r) μ else mulL mu (ff μ r)
def TP : Prop := ∀ t < sNB, 0 < rt 2 t
theorem sft_lt (M r) : sft M r < sNB := Nat.mod_lt _ (by have := szs_ok; /-> this : sNI = 2 * sNC ∧ sND % 2 = 0 ∧ sND ≤ sNI ∧ sNK = 2 * sK0 + 1 ∧ sNR ≤ sRB ∧ 0 < sNB ∧ sLH + sNK + sSQ ≤ sBX  ⊢ 0 < sNB -/ omega)
theorem ff_cb (P : TP) (μ r) : CB (ff μ r) := by
  have := P _ (sft_lt μ.1.natAbs r)
  --> this : 0 < rt 2 (sft μ.1.natAbs r)
  exact (cb_ph μ.1 (A := fA μ.1.natAbs μ.2.natAbs r) (((QM.Radial.falls_exp (κ := rt 2 (sft μ.1.natAbs r) / 750) (by positivity) (.X ^ sfj μ.1.natAbs r)).const_mul
    (ssc sNI μ.1.natAbs μ.2.natAbs r * sfc μ.1.natAbs r)).congr (by simp [fA]))).cyl (cb_ek _)
theorem TT_sh (P : TP) (μ i r) : Sh μ.1 (TT μ i r) := by
  unfold TT; split_ifs
  --> h✝ : i < sNI  ⊢ Sh μ.1 (eT SS (hv i r) (hv (sbar i) r) μ)
  · refine .sum fun y hy => ?_
    --> y : Lb × Lb;  hy : y ∈ Fib SS μ  ⊢ Sh μ.1 (ro (hv i r y.1) (hv (sbar i) r y.2))
    rw [← (mem_filter.1 hy).2, show (dd y).1 = ll y.1.1 - ll y.2.1 by simp [dd, ll]]; /-> ⊢ Sh (ll y.1.1 - ll y.2.1) (ro (hv i r y.1) (hv (sbar i) r y.2)) -/ exact .ro (cv_sec _ _) (cv_sec _ _)
  --> h✝ : ¬i < sNI  ⊢ Sh μ.1 (mulL mu (ff μ r))
  · exact fun l b => mem_sec fun _ _ => ⟨_, bv_mf _ _ _ _ (ff_cb P μ r), by simp +contextual⟩
theorem win_ok (i l) : sK0 - sPK l ≤ swl i l ∧ swh i l ≤ sK0 + sPK l + 1 ∧ swh i l ≤ sNK ∧ (i < sND → swl i l = swl 0 l ∧ swh i l = swh 0 l) := by
  refine ⟨le_max_left _ _, min_le_left _ _, by unfold swh sPK sNK; omega, fun h => by simp [swl, swh, h]⟩
theorem sU_ne {i l k c} (hi : i < sNI) (h : sU i l k c ≠ 0) : swl i l ≤ k ∧ k < swh i l ∧ swl i l ≤ c ∧ c < swh i l := by
  have := win_ok i l; unfold sU su at h; /-> h : (if i < sND then if swl 0 l ≤ k ∧ k < swh 0 l ∧ swl 0 l ≤ c ∧ c < swh 0 l then sUd i (srow l + (k - swl 0 l)) (c - swl 0 l) else 0 else if k = c then if i < sNI then if swl i l ≤ k ∧ k < swh i l then sud (i - sND) l k else 0 else 1 else 0) ≠ 0;  this : sK0 - sPK l ≤ swl i l ∧ swh i l ≤ sK0 + sPK l + 1 ∧ swh i l ≤ sNK ∧ (i < sND → swl i l = swl 0 l ∧ swh i l = swh 0 l) -/ split_ifs at h <;> first | omega | exact absurd rfl h
theorem sG_eq {i} (hi : i < sNI) (j m c d) : ∑ k ∈ range sNK, sU i m k c * sU j m k d = sG i j m c d :=
  sum_win _ _ fun k h => by have := win_ok i m; have := sU_ne hi (left_ne_zero_of_mul h); /-> this✝ : sK0 - sPK m ≤ swl i m ∧ swh i m ≤ sK0 + sPK m + 1 ∧ swh i m ≤ sNK ∧ (i < sND → swl i m = swl 0 m ∧ swh i m = swh 0 m);  this : swl i m ≤ k ∧ k < swh i m ∧ swl i m ≤ c ∧ c < swh i m  ⊢ k < sNK ↔ swl i m ≤ k ∧ k < swl i m + (swh i m - swl i m) -/ omega
theorem sa_cut (i r m) (f : ℕ → ℝ) : ∑ n ∈ range sNL, sa i r m n * f n = ∑ n ∈ range (snN i), sa i r m n * f n :=
  sum_cut _ (min_le_left _ _) fun n h => by rw [sa, if_neg (by omega), zero_mul]
theorem hv_hv {i} (hi : i < sNI) (r j t y z) : inner ℝ (hv i r y) (hv j t z) =
    if y.1 = z.1 then (∑ n ∈ range (snN i), sa i r y.1 n * sa j t y.1 n) * sG i j y.1 y.2 z.2 else 0 := by
  rw [hv, cv_inner]; simp +contextual only [real_inner_comm _ (bn _ _ _), hv, cv_bn, ← mem_range, @eq_comm _ z.1]
  --> ⊢ (∑ x ∈ range sNL, ∑ x_1 ∈ range sNK, sa i r y.1 x * sU i y.1 x_1 y.2 * if y.1 = z.1 then sa j t z.1 x * sU j z.1 x_1 z.2 else 0) = if y.1 = z.1 then (∑ x ∈ range (snN i), sa i r z.1 x * sa j t z.1 x) * sG i j z.1 y.2 z.2 else 0
  split_ifs with h; swap; /-> h : ¬y.1 = z.1  ⊢ ∑ x ∈ range sNL, ∑ x_1 ∈ range sNK, sa i r y.1 x * sU i y.1 x_1 y.2 * 0 = 0 -/ simp
  --> h : y.1 = z.1
  --> ⊢ ∑ x ∈ range sNL, ∑ x_1 ∈ range sNK, sa i r y.1 x * sU i y.1 x_1 y.2 * (sa j t z.1 x * sU j z.1 x_1 z.2) = …
  rw [← sa_cut, ← sG_eq hi, sum_mul_sum, h]; /-> ⊢ ∑ x ∈ range sNL, ∑ x_1 ∈ range sNK, sa i r z.1 x * sU i z.1 x_1 y.2 * (sa j t z.1 x * sU j z.1 x_1 z.2) = ∑ i_1 ∈ range sNL, ∑ j_1 ∈ range sNK, sa i r z.1 i_1 * sa j t z.1 i_1 * (sU i z.1 j_1 y.2 * sU j z.1 j_1 z.2) -/ exact sum_congr rfl fun _ _ => sum_congr rfl fun _ _ => by ring
theorem TT_bn {i l n k} (hi : i < sNI) (hl : l < sLH) (hn : n < sNL) (hk : k < sNK) (μ r u) : inner ℝ (TT μ i r (bn l n k)) u =
    ∑ y ∈ SS, ∑ c ∈ range sNK, if dd (y, (l, c)) = μ then sa (sbar i) r l n * sU (sbar i) l k c * inner ℝ (hv i r y) u else 0 := by
  rw [TT, if_pos hi, eT, ContinuousLinearMap.sum_apply, sum_inner, Fib, sum_filter, sum_product]; refine sum_congr rfl fun y _ => ?_
  --> y : ℕ × ℕ;  x✝ : y ∈ SS
  --> ⊢ (∑ y_1 ∈ SS, if dd (y, y_1) = μ then inner ℝ ((ro (hv i r (y, y_1).1) (hv (sbar i) r (y, y_1).2)) (bn l n k)) u else 0) = …
  have e (z) : inner ℝ (ro (hv i r y) (hv (sbar i) r z) (bn l n k)) u = (if z.1 = l then sa (sbar i) r z.1 n * sU (sbar i) z.1 k z.2 else 0) * inner ℝ (hv i r y) u := by
    rw [ro_apply, good_inner (h := hv _ _ _) (p := bn _ _ _) (cv_good _ _) (bv_good _ _), ← rsmul, real_inner_smul_left, hv, cv_bn _ _ _ hn hk]
  simp only [e]; /-> ⊢ (∑ x ∈ SS, if dd (y, x) = μ then (if x.1 = l then sa (sbar i) r x.1 n * sU (sbar i) x.1 k x.2 else 0) * inner ℝ (hv i r y) u else 0) = … -/ rw [SS, sum_product, sum_eq_single_of_mem l (mem_range.2 hl)] <;> simp +contextual
def Gs (i j m c1 c d : ℕ) : ℝ := if c ≤ c1 + d then sG i j m c1 (c1 + d - c) else 0
theorem sG_cov {i j} (hi : i < sNI) (hj : sND ≤ j) (m c d) : sG i j m c d = sU i m d c * su j m d := by
  rw [← sG_eq hi, sum_eq_single d]
  --> ⊢ sU i m d c * sU j m d d = sU i m d c * su j m d
  · rw [sU.eq_1 j, if_neg (by omega), if_pos rfl]
  --> ⊢ ∀ b ∈ range sNK, b ≠ d → sU i m b c * sU j m b d = 0
  · intro k _ e; /-> k : ℕ;  a✝ : k ∈ range sNK;  e : k ≠ d  ⊢ sU i m k c * sU j m k d = 0 -/ rw [sU.eq_1 j, if_neg (by omega), if_neg e, mul_zero]
  --> ⊢ d ∉ range sNK → sU i m d c * sU j m d d = 0
  · intro h; by_contra z; have := sU_ne hi (left_ne_zero_of_mul z); have := win_ok i m; simp at h; /-> z : ¬sU i m d c * sU j m d d = 0;  this✝ : swl i m ≤ d ∧ d < swh i m ∧ swl i m ≤ c ∧ c < swh i m;  this : sK0 - sPK m ≤ swl i m ∧ swh i m ≤ sK0 + sPK m + 1 ∧ swh i m ≤ sNK ∧ (i < sND → swl i m = swl 0 m ∧ swh i m = swh 0 m);  h : sNK ≤ d  ⊢ False -/ omega
theorem key_el (P : TP) {i l m n k} (hi : i < sNI) (hl : l < sLH) (hm : m < sLH) (hn : n < sNL) (hk : k < sNK) (r j t c1 c) :
    inner ℝ (hv i r (m, c1)) (TT (dd ((m, c1), (l, c))) j t (bn l n k)) =
    ssc j (dst m l) (dst c1 c) t * sH i r j t l m n * ∑ d ∈ range sNK, sU (sbar j) l k d * Gs i j m c1 c d := by
  by_cases hj : j < sNI
  --> hj : j < sNI
  · rw [real_inner_comm, TT_bn hj hl hn hk, sum_comm, mul_sum]; refine sum_congr rfl fun d _ => ?_
    --> d : ℕ;  x✝ : d ∈ range sNK
    --> ⊢ (∑ x ∈ SS, if dd (x, l, d) = dd ((m, c1), l, c) then sa (sbar j) t l n * sU (sbar j) l k d * inner ℝ (hv j t x) (hv i r (m, c1)) else 0) = … * (sU (sbar j) l k d * Gs i j m c1 c d)
    simp only [real_inner_comm (hv i r (m, c1)), hv_hv hi, ssc, sH, sg, if_pos hj, ← mul_assoc (sa i r m _), ← sum_mul, Gs]
    --> ⊢ (∑ x ∈ SS, if dd (x, l, d) = dd ((m, c1), l, c) then … * if m = x.1 then (∑ x ∈ range (snN i), sa i r m x * sa j t m x) * sG i j m c1 x.2 else 0 else 0) = 1 * ((∑ i_1 ∈ range (snN i), sa i r m i_1 * sa j t m i_1) * sa (sbar j) t l n) * (sU (sbar j) l k d * if c ≤ c1 + d then sG i j m c1 (c1 + d - c) else 0)
    have e (y : Lb) : dd (y, (l, d)) = dd ((m, c1), (l, c)) ↔ c ≤ c1 + d ∧ y = (m, c1 + d - c) := by simp only [dd, Prod.ext_iff]; /-> ⊢ ↑y.1 - ↑l = ↑m - ↑l ∧ ↑y.2 - ↑d = ↑c1 - ↑c ↔ c ≤ c1 + d ∧ y.1 = m ∧ y.2 = c1 + d - c -/ omega
    simp only [e]; by_cases z : c ≤ c1 + d; swap; /-> z : ¬c ≤ c1 + d  ⊢ (∑ x ∈ SS, if c ≤ c1 + d ∧ x = (m, c1 + d - c) then … else 0) = … -/ simp [z]
    --> z : c ≤ c1 + d  ⊢ (∑ x ∈ SS, if c ≤ c1 + d ∧ x = (m, c1 + d - c) then … else 0) = …
    simp only [z, true_and, if_true, sum_ite_eq']; split_ifs with w; /-> w : (m, c1 + d - c) ∈ SS  ⊢ … * (… * sG i j m c1 (c1 + d - c)) = … * (sU (sbar j) l k d * sG i j m c1 (c1 + d - c)) -/ ring
    --> w : (m, c1 + d - c) ∉ SS  ⊢ 0 = … * (sU (sbar j) l k d * sG i j m c1 (c1 + d - c))
    rw [sG, sum_eq_zero (s := range (swh i m - swl i m))]; /-> ⊢ 0 = 1 * ((∑ i_1 ∈ range (snN i), sa i r m i_1 * sa j t m i_1) * sa (sbar j) t l n) * (sU (sbar j) l k d * 0) -/ simp
    --> ⊢ ∀ x ∈ range (swh i m - swl i m), sU i m (swl i m + x) c1 * sU j m (swl i m + x) (c1 + d - c) = 0
    intro x _; by_contra z; have := sU_ne hj (right_ne_zero_of_mul z); have := win_ok j m; simp only [SS, mem_product, mem_range] at w; /-> x : ℕ;  a✝ : x ∈ range (swh i m - swl i m);  z : ¬sU i m (swl i m + x) c1 * sU j m (swl i m + x) (c1 + d - c) = 0;  this✝ : swl j m ≤ swl i m + x ∧ swl i m + x < swh j m ∧ swl j m ≤ c1 + d - c ∧ c1 + d - c < swh j m;  this : sK0 - sPK m ≤ swl j m ∧ swh j m ≤ sK0 + sPK m + 1 ∧ swh j m ≤ sNK ∧ (j < sND → swl j m = swl 0 m ∧ swh j m = swh 0 m);  w : ¬(m < sLH ∧ c1 + d - c < sNK)  ⊢ False -/ omega
  --> hj : ¬j < sNI
  · have sz := szs_ok
    --> sz : sNI = 2 * sNC ∧ sND % 2 = 0 ∧ sND ≤ sNI ∧ sNK = 2 * sK0 + 1 ∧ sNR ≤ sRB ∧ 0 < sNB ∧ sLH + sNK + sSQ ≤ sBX
    have tp := P _ (sft_lt (dst m l) t)
    --> tp : 0 < rt 2 (sft (dst m l) t)
    have e (a b) : inner ℝ (bn m a b) (mulL mu (ff (dd ((m, c1), (l, c))) t) (bn l n k)) = if c ≤ c1 + k ∧ b = c1 + k - c then ssc j (dst m l) (dst c1 c) t * sg j t m a l n else 0 := by
      have d (a b : ℕ) : ((a : ℤ) - b).natAbs = dst a b := by unfold dst; /-> ⊢ (↑a - ↑b).natAbs = a - b + (b - a) -/ omega
      rw [rinner, bn, bn, ff, bv_mf _ _ _ _ (ff_cb P _ t), Complex.ofReal_re]; simp only [dd, ll, kk, d]; refine if_congr (by omega) ?_ rfl
      --> ⊢ Rad (dst m sLN) a (dst l sLN) n ((dst m sLN + dst l sLN + dst m l) / 2) (fA (dst m l) (dst c1 c) t) = …
      unfold fA; rw [Rad_eq _ _ _ _ _ _ _ (by positivity)]; simp only [ssc, sg, if_neg hj, lt_irrefl, if_false, mul_assoc, sRad, RadN, add_assoc]; rfl
    rw [TT, if_neg hj, hv, cv_inner, (sbar_ok j).2.2 (by omega), sum_eq_single_of_mem k (mem_range.2 hk) fun d _ e => by rw [sU, if_neg (by omega), if_neg e.symm, zero_mul],
      sU.eq_1 j, if_neg (by omega), if_pos rfl, su, if_neg hj, Gs, sH, ← sa_cut, mul_sum, sum_mul]
    --> ⊢ ∑ n_1 ∈ range sNL, ∑ k_1 ∈ range sNK, sa i r (m, c1).1 n_1 * sU i (m, c1).1 k_1 (m, c1).2 * inner ℝ (bn (m, c1).1 n_1 k_1) ((mulL mu (ff (dd ((m, c1), l, c)) t)) (bn l n k)) = ∑ i_1 ∈ range sNL, ssc j (dst m l) (dst c1 c) t * (sa i r m i_1 * sg j t m i_1 l n) * (1 * if c ≤ c1 + k then sG i j m c1 (c1 + k - c) else 0)
    refine sum_congr rfl fun a _ => ?_
    --> a : ℕ;  x✝ : a ∈ range sNL
    --> ⊢ ∑ k_1 ∈ range sNK, sa i r (m, c1).1 a * sU i (m, c1).1 k_1 (m, c1).2 * inner ℝ (bn (m, c1).1 a k_1) … = ssc j (dst m l) (dst c1 c) t * (sa i r m a * sg j t m a l n) * …
    simp only [e]; by_cases z : c ≤ c1 + k; swap; /-> z : ¬c ≤ c1 + k  ⊢ (∑ x ∈ range sNK, sa i r m a * sU i m x c1 * if c ≤ c1 + k ∧ x = c1 + k - c then ssc j (dst m l) (dst c1 c) t * sg j t m a l n else 0) = … -/ simp [z]
    --> z : c ≤ c1 + k
    --> ⊢ (∑ x ∈ range sNK, sa i r m a * sU i m x c1 * if c ≤ c1 + k ∧ x = c1 + k - c then ssc j (dst m l) (dst c1 c) t * sg j t m a l n else 0) = …
    simp only [z, true_and, if_true, ← sG_eq hi, mul_sum]; refine sum_congr rfl fun b _ => ?_
    --> b : ℕ;  x✝ : b ∈ range sNK
    --> ⊢ (sa i r m a * sU i m b c1 * if b = c1 + k - c then … else 0) = … * (1 * (sU i m b c1 * sU j m b (c1 + k - c)))
    rw [sU.eq_1 j, if_neg (show ¬j < sND by omega), su, if_neg hj]; /-> ⊢ … = … * (1 * (sU i m b c1 * if b = c1 + k - c then 1 else 0)) -/ split_ifs <;> ring
def Sand (i j l k k2 : ℕ) : (ℕ → ℕ → ℝ) →ₗ[ℝ] ℝ where
  toFun f := ∑ c ∈ range sNK, sU (sbar i) l k c * ∑ d ∈ range sNK, sU (sbar j) l k2 d * f c d
  map_add' f g := by simp only [Pi.add_apply, mul_add, sum_add_distrib]
  map_smul' t f := by simp only [Pi.smul_apply, smul_eq_mul, RingHom.id_apply, mul_sum, mul_left_comm t]
theorem Sand_apply (i j l k k2 f) : Sand i j l k k2 f = ∑ c ∈ range sNK, sU (sbar i) l k c * ∑ d ∈ range sNK, sU (sbar j) l k2 d * f c d := rfl
theorem TT_sum {i l n k} (hi : i < sNI) (hl : l < sLH) (hn : n < sNL) (hk : k < sNK) (r) (e : ℤ × ℤ → ℝ) (u : ℤ × ℤ → HH) :
    ∑ μ ∈ MS, e μ * inner ℝ (TT μ i r (bn l n k)) (u μ) =
    ∑ c ∈ range sNK, sU (sbar i) l k c * ∑ y ∈ SS, sa (sbar i) r l n * e (dd (y, (l, c))) * inner ℝ (hv i r y) (u (dd (y, (l, c)))) := by
  simp only [TT_bn hi hl hn hk, mul_sum]; rw [sum_comm, sum_comm (s := range sNK)]; refine sum_congr rfl fun y hy => ?_
  --> y : ℕ × ℕ;  hy : y ∈ SS
  --> ⊢ (∑ x ∈ MS, ∑ i_1 ∈ range sNK, e x * if dd (y, l, i_1) = x then sa (sbar i) r l n * sU (sbar i) l k i_1 * inner ℝ (hv i r y) (u x) else 0) = ∑ x ∈ range sNK, sU (sbar i) l k x * (sa (sbar i) r l n * e (dd (y, l, x)) * inner ℝ (hv i r y) (u (dd (y, l, x))))
  rw [sum_comm]; refine sum_congr rfl fun c hc => ?_
  --> c : ℕ;  hc : c ∈ range sNK
  --> ⊢ (∑ x ∈ MS, e x * if dd (y, l, c) = x then sa (sbar i) r l n * sU (sbar i) l k c * inner ℝ (hv i r y) (u x) else 0) = sU (sbar i) l k c * (sa (sbar i) r l n * e (dd (y, l, c)) * inner ℝ (hv i r y) (u (dd (y, l, c))))
  simp only [mul_ite, mul_zero, sum_ite_eq]; rw [if_pos (MS_dd _ (mem_product.2 ⟨hy, mem_product.2 ⟨mem_range.2 hl, hc⟩⟩))]; /-> ⊢ e (dd (y, l, c)) * (… * …) = sU (sbar i) l k c * (sa (sbar i) r l n * e (dd (y, l, c)) * inner ℝ (hv i r y) (u (dd (y, l, c)))) -/ ring
theorem TT_TT (P : TP) {i l n k n2 k2} (hi : i < sNI) (hl : l < sLH) (hn : n < sNL) (hk : k < sNK) (hn2 : n2 < sNL) (hk2 : k2 < sNK) (r j t) (e : ℤ × ℤ → ℝ) :
    ∑ μ ∈ MS, e μ * inner ℝ (TT μ i r (bn l n k)) (TT μ j t (bn l n2 k2)) = Sand i j l k k2 fun c d => ∑ y ∈ SS,
      sa (sbar i) r l n * (e (dd (y, (l, c))) * (ssc j (dst y.1 l) (dst y.2 c) t * sH i r j t l y.1 n2)) * Gs i j y.1 y.2 c d := by
  rw [TT_sum hi hl hn hk, Sand_apply]; refine sum_congr rfl fun c _ => congrArg _ ?_
  --> c : ℕ;  x✝ : c ∈ range sNK
  --> ⊢ ∑ y ∈ SS, sa (sbar i) r l n * e (dd (y, l, c)) * inner ℝ (hv i r y) ((TT (dd (y, l, c)) j t) (bn l n2 k2)) = ∑ d ∈ range sNK, sU (sbar j) l k2 d * …
  simp only [mul_sum]; rw [sum_comm]; refine sum_congr rfl fun ⟨m, c1⟩ hy => ?_
  --> x✝ : ℕ × ℕ;  m c1 : ℕ;  hy : (m, c1) ∈ SS
  --> ⊢ sa (sbar i) r l n * e (dd ((m, c1), l, c)) * inner ℝ (hv i r (m, c1)) ((TT (dd ((m, c1), l, c)) j t) (bn l n2 k2)) = ∑ x ∈ range sNK, sU (sbar j) l k2 x * (sa (sbar i) r l n * (e (dd ((m, c1), l, c)) * (ssc j (dst (m, c1).1 l) (dst (m, c1).2 c) t * sH i r j t l (m, c1).1 n2)) * Gs i j (m, c1).1 (m, c1).2 c x)
  rw [key_el P hi hl (mem_range.1 (mem_product.1 hy).1) hn2 hk2]; simp only [mul_sum]; /-> ⊢ ∑ i_1 ∈ range sNK, … * (ssc j (dst m l) (dst c1 c) t * sH i r j t l m n2 * (sU (sbar j) l k2 i_1 * Gs i j m c1 c i_1)) = ∑ x ∈ range sNK, sU (sbar j) l k2 x * (sa (sbar i) r l n * (e (dd ((m, c1), l, c)) * (ssc j (dst m l) (dst c1 c) t * sH i r j t l m n2)) * Gs i j m c1 c x) -/ exact sum_congr rfl fun _ _ => by ring
theorem TT_one {i l n k n2 k2} (hi : i < sNI) (hl : l < sLH) (hn : n < sNL) (hk : k < sNK) (hn2 : n2 < sNL) (hk2 : k2 < sNK) (r) (e : ℤ × ℤ → ℝ) :
    ∑ μ ∈ MS, e μ * inner ℝ (TT μ i r (bn l n k)) (bn l n2 k2) = Sand i (sbar i) l k k2 fun c d => sa (sbar i) r l n * sa i r l n2 * e (dd ((l, d), (l, c))) := by
  rw [TT_sum hi hl hn hk r e fun _ => bn l n2 k2, Sand_apply]; refine sum_congr rfl fun c _ => congrArg _ ?_
  --> c : ℕ;  x✝ : c ∈ range sNK
  --> ⊢ ∑ y ∈ SS, sa (sbar i) r l n * e (dd (y, l, c)) * inner ℝ (hv i r y) (bn l n2 k2) = ∑ d ∈ range sNK, sU (sbar (sbar i)) l k2 d * (sa (sbar i) r l n * sa i r l n2 * e (dd ((l, d), l, c)))
  simp only [hv, cv_bn _ _ _ hn2 hk2]; rw [SS, sum_product, sum_eq_single_of_mem l (mem_range.2 hl) (by simp +contextual)]
  --> ⊢ (∑ y ∈ range sNK, sa (sbar i) r l n * e (dd ((l, y), l, c)) * if (l, y).1 = l then sa i r (l, y).1 n2 * sU i (l, y).1 k2 (l, y).2 else 0) = …
  exact sum_congr rfl fun _ _ => by simp; /-> x✝ : x✝¹ ∈ range sNK  ⊢ sa (sbar i) r l n * e (dd ((l, x✝¹), l, c)) * (sa i r l n2 * sU i l k2 x✝¹) = sU i l k2 x✝¹ * (sa (sbar i) r l n * sa i r l n2 * e (dd ((l, x✝¹), l, c))) -/ ring
def PS (l : ℕ) : Finset Ix := range (sPN l) ×ˢ Icc (-sPK l : ℤ) (sPK l)
/-- Orthogonal to every state that the certificate uses. -/
def Far (q : HH) : Prop := q ∈ Good ∧ ∀ m < sLH, ∀ a ∈ PS m, inner ℝ q (bv (ll m) a) = 0
theorem Far.cv {q m} {c : ℕ → ℕ → ℝ} (h : Far q) (hm : m < sLH) (z : ∀ n k, c n k ≠ 0 → n < sPN m ∧ sK0 - sPK m ≤ k ∧ k < sK0 + sPK m + 1) : inner ℂ (cv m c) q = 0 := by
  rw [good_inner (cv_good _ _) h.1, cv_inner, Complex.ofReal_eq_zero]; refine sum_eq_zero fun n _ => sum_eq_zero fun k _ => ?_
  --> n : ℕ;  x✝¹ : n ∈ range sNL;  k : ℕ;  x✝ : k ∈ range sNK  ⊢ c n k * inner ℝ (bn m n k) q = 0
  by_cases e : c n k = 0; /-> e : c n k = 0 -/ simp [e]
  --> e : ¬c n k = 0
  rw [real_inner_comm, bn, h.2 m hm, mul_zero]; have := z n k e; simp only [PS, kk, mem_product, mem_range, mem_Icc]; /-> this : n < sPN m ∧ sK0 - sPK m ≤ k ∧ k < sK0 + sPK m + 1  ⊢ n < sPN m ∧ -↑(sPK m) ≤ ↑k - ↑sK0 ∧ ↑k - ↑sK0 ≤ ↑(sPK m) -/ omega
theorem Far.TT {q i} (h : Far q) (hi : i < sNI) (μ r) : TT μ i r q = 0 ∧ ∀ p, inner ℝ (TT μ i r p) q = 0 := by
  have z {i} (hi : i < sNI) {y} (hy : y ∈ SS) : inner ℂ (hv i r y) q = 0 := h.cv (mem_range.1 (mem_product.1 hy).1) fun n k e => by
    --> hi✝ : i✝ < sNI;  y : ℕ × ℕ;  hy : y ∈ SS;  n k : ℕ;  e : sa i r y.1 n * sU i y.1 k y.2 ≠ 0
    --> ⊢ n < sPN y.1 ∧ sK0 - sPK y.1 ≤ k ∧ k < sK0 + sPK y.1 + 1
    have := (ite_ne_right_iff.1 (left_ne_zero_of_mul e)).1; have := sU_ne hi (right_ne_zero_of_mul e); have := win_ok i y.1; /-> this✝¹ : r < sNR ∧ n < snN i ∧ n < sPN y.1;  this✝ : swl i y.1 ≤ k ∧ k < swh i y.1 ∧ swl i y.1 ≤ y.2 ∧ y.2 < swh i y.1;  this : sK0 - sPK y.1 ≤ swl i y.1 ∧ swh i y.1 ≤ sK0 + sPK y.1 + 1 ∧ swh i y.1 ≤ sNK ∧ (i < sND → swl i y.1 = swl 0 y.1 ∧ swh i y.1 = swh 0 y.1) -/ omega
  simp only [Be.TT, if_pos hi, eT, ContinuousLinearMap.sum_apply, sum_inner, ro_apply]
  --> ⊢ ∑ i_1 ∈ Fib SS μ, inner ℂ (hv (sbar i) r i_1.2) q • hv i r i_1.1 = 0 ∧ ∀ (p : ↥HH), ∑ i_1 ∈ Fib SS μ, inner ℝ (inner ℂ (hv (sbar i) r i_1.2) p • hv i r i_1.1) q = 0
  refine ⟨sum_eq_zero fun y hy => ?_, fun p => sum_eq_zero fun y hy => ?_⟩
  --> y : Lb × Lb;  hy : y ∈ Fib SS μ  ⊢ inner ℂ (hv (sbar i) r y.2) q • hv i r y.1 = 0
  · rw [z (by have := szs_ok; have := sbar_ok i; omega) (mem_product.1 (mem_filter.1 hy).1).2, zero_smul]
  --> p : ↥HH;  y : Lb × Lb;  hy : y ∈ Fib SS μ
  --> ⊢ inner ℝ (inner ℂ (hv (sbar i) r y.2) p • hv i r y.1) q = 0
  · rw [rinner, inner_smul_left, z hi (mem_product.1 (mem_filter.1 hy).1).1, mul_zero]; /-> ⊢ Complex.re 0 = 0 -/ rfl
end Be
end
end

-- Module Def
section
set_option maxHeartbeats 400000
set_option autoImplicit false
noncomputable section
namespace Be
open Finset Numerics
def Ag (t : ℝ) (j : ℕ) (x : ℝ) : ℝ := t ^ j / j.factorial * (x ^ j * Real.exp (-t * x))
@[fun_prop] theorem Ag_cont (t j) : Continuous (Ag t j) := by unfold Ag; /-> ⊢ Continuous fun x => t ^ j / ↑j.factorial * (x ^ j * Real.exp (-t * x)) -/ fun_prop
theorem Ag_nn {t x : ℝ} (h : 0 ≤ t) (k : 0 ≤ x) (j) : 0 ≤ Ag t j x := by unfold Ag; /-> ⊢ 0 ≤ t ^ j / ↑j.factorial * (x ^ j * Real.exp (-t * x)) -/ positivity
theorem Ag_sum {t x : ℝ} (h : 0 ≤ t) (k : 0 ≤ x) (n) : ∑ j ∈ range n, Ag t j x ≤ 1 := by
  refine le_trans (le_of_eq ?_) ((div_le_one (Real.exp_pos _)).2 (Real.sum_le_exp_of_nonneg (mul_nonneg h k) n))
  --> ⊢ ∑ j ∈ range n, Ag t j x = (∑ i ∈ range n, (t * x) ^ i / ↑i.factorial) / Real.exp (t * x)
  rw [sum_div]; /-> ⊢ ∑ j ∈ range n, Ag t j x = ∑ i ∈ range n, (t * x) ^ i / ↑i.factorial / Real.exp (t * x) -/ exact sum_congr rfl fun _ _ => by rw [Ag, neg_mul, Real.exp_neg]; /-> x✝ : x✝¹ ∈ range n  ⊢ t ^ x✝¹ / ↑x✝¹.factorial * (x ^ x✝¹ * (Real.exp (t * x))⁻¹) = (t * x) ^ x✝¹ / ↑x✝¹.factorial / Real.exp (t * x) -/ ring
theorem Ag_le {t x : ℝ} (h : 0 ≤ t) (k : 0 ≤ x) (j) : |Ag t j x| ≤ 1 := by
  rw [abs_of_nonneg (Ag_nn h k j)]; /-> ⊢ Ag t j x ≤ 1 -/ exact (single_le_sum (fun j _ => Ag_nn h k j) (self_mem_range_succ j)).trans (Ag_sum h k _)
theorem Ag_rb {t : ℝ} (h : 0 ≤ t) (j) : RB fun x => Ag t j (xx x) := .of (by fun_prop) 1 fun x => Ag_le h (xx_nn x) j
theorem Ag_x {t x : ℝ} (h : 0 < t) (k : 0 ≤ x) (j) : x * Ag t j x ≤ sxs t j := by
  have := pow_le_pow_left₀ (by positivity) (by linarith [Real.add_one_le_exp (t * x / (j + 1) - 1)] : t * x / (j + 1) ≤ Real.exp (t * x / (j + 1) - 1)) (j + 1)
  --> this : (t * x / (↑j + 1)) ^ (j + 1) ≤ Real.exp (t * x / (↑j + 1) - 1) ^ (j + 1)
  rw [← Real.exp_nat_mul, show ((j + 1 : ℕ) : ℝ) * (t * x / (j + 1) - 1) = t * x + -(j + 1) by push_cast; field_simp; ring, Real.exp_add, div_pow, div_le_iff₀ (by positivity)] at this
  --> this : (t * x) ^ (j + 1) ≤ Real.exp (t * x) * Real.exp (-(↑j + 1)) * (↑j + 1) ^ (j + 1)
  calc _ = (t * x) ^ (j + 1) / Real.exp (t * x) / j.factorial / t := by rw [Ag, neg_mul, Real.exp_neg]; field_simp; /-> ⊢ x * t ^ j * x ^ j * t = (x * t) ^ (j + 1) -/ ring
    _ ≤ _ := by grw [this]; apply le_of_eq; rw [sxs, fac]; /-> ⊢ Real.exp (t * x) * Real.exp (-(↑j + 1)) * (↑j + 1) ^ (j + 1) / Real.exp (t * x) / ↑j.factorial / t = (↑j + 1) ^ (j + 1) * Real.exp (-(↑j + 1)) / ↑j.factorial / t -/ field_simp
def gb (t a z : ℝ) : ℝ := Real.exp (-t * (z - a) ^ 2)
def Vs (x : Space) : ℝ := ∑ t ∈ range (sNB + 1), ∑ j ∈ range (svJ t), Ag (svt t) j (xx x) * tp sBX (sv t j) (x 2)
def WW (x : Space) : ℝ := ∑ i ∈ range sNW ×ˢ range 10, 4 * rc 3 (sNB + i.1) * gs (rt 4 i.1) (RR i.2) x
def Sf (x : ℝ) : ℝ := ∑ t ∈ range sNB, ∑ j ∈ range (2 * bh t + 2), sk0 t * Ag (2 * svt t) j x
structure All : Prop where
  B : Base.Facts
  S : SN.Facts
  T : TN.Facts
  L : LN.Facts
theorem All.tp (F : All) : TP := fun t h => (rad_ok F.B 2 (by omega)).1 t (by have := F.L.1; /-> this : ry 2 = 0 ∧ rz 2 = 1 ∧ rz 3 = -1 ∧ ry 4 = 0 ∧ 0 ≤ rz 4 ∧ rJ 2 = sNB + sNO ∧ rJ 3 = sNB + sNW + sNO ∧ 0 ≤ sth ∧ sLH ≤ sLM ∧ sLN < sLM  ⊢ t < rJ 2 -/ omega)
theorem All.tw (F : All) {g} (h : g < sNW) : 0 < rt 4 g := (rad_ok F.B 4 (by omega)).1 g h
theorem All.vt (F : All) (t) : 0 ≤ svt t := by unfold svt; split_ifs with h; have := F.tp t h; positivity; /-> h : ¬t < sNB  ⊢ 0 ≤ 0 -/ rfl
theorem skh_nn (t q) : 0 ≤ skh t q := by unfold skh sgh; /-> ⊢ 0 ≤ if q ≤ min sBX (bQ t) then √(Real.pi / rt 2 t) / 5.6 * Real.exp (-(↑q * sdk) ^ 2 / (4 * rt 2 t)) + if q = 0 then |bep t| else 0 else 0 -/ positivity
theorem two_nn (q) : 0 ≤ two q := by unfold two; /-> ⊢ 0 ≤ if q = 0 then 1 else 2 -/ positivity
theorem sk0_nn (t) : 0 ≤ sk0 t := div_nonneg (mul_nonneg (abs_nonneg _) (sum_nonneg fun _ _ => mul_nonneg (two_nn _) (skh_nn _ _))) zero_le_two
theorem RR_neg (f : ℝ → ℝ) : ∑ a ∈ range 10, f (-RR a) = ∑ a ∈ range 10, f (RR a) := by
  rw [← sum_range_reflect]; refine sum_congr rfl fun a h => congrArg f ?_
  --> a : ℕ;  h : a ∈ range 10  ⊢ -RR (10 - 1 - a) = RR a
  rw [RR, RR, Nat.cast_sub (by simp at h; omega)]; norm_num; /-> ⊢ 63 / 50 - 7 / 25 * (9 - ↑a) = 7 / 25 * ↑a - 63 / 50 -/ ring
theorem gb_mono {t a b z w : ℝ} (h : 0 ≤ t) (k : (w - b) ^ 2 ≤ (z - a) ^ 2) : gb t a z ≤ gb t b w := Real.exp_le_exp.2 (by nlinarith)
def D2 (f : ℝ → ℝ) (M : ℝ) : Prop := ∃ g h : ℝ → ℝ, ∀ x, HasDerivAt f (g x) x ∧ HasDerivAt g (h x) x ∧ |h x| ≤ M
theorem D2.cos (s : Finset ℕ) (c w : ℕ → ℝ) : D2 (fun z => ∑ q ∈ s, c q * Real.cos (w q * z)) (∑ q ∈ s, |c q| * w q ^ 2) :=
  ⟨fun z => ∑ q ∈ s, c q * (-Real.sin (w q * z) * (w q * 1)), fun z => ∑ q ∈ s, c q * (-(Real.cos (w q * z) * (w q * 1)) * (w q * 1)), fun x =>
    ⟨.fun_sum fun q _ => ((hasDerivAt_id' x).const_mul _).cos.const_mul _, .fun_sum fun q _ => (((hasDerivAt_id' x).const_mul _).sin.fun_neg.mul_const _).const_mul _,
      (abs_sum_le_sum_abs _ _).trans (sum_le_sum fun q _ => by simp only [mul_one, abs_mul, abs_neg]; grw [Real.abs_cos_le_one]; /-> ⊢ |c q| * (1 * |w q| * |w q|) ≤ |c q| * w q ^ 2 -/ simp [sq])⟩⟩
theorem D2.sub {f M} {t : ℝ} (H : D2 f M) (ht : 0 ≤ t) (a) : D2 (fun z => f z - gb t a z) (M + 2 * t) := by
  obtain ⟨g, h, k⟩ := H
  --> g h : ℝ → ℝ;  k : ∀ (x : ℝ), HasDerivAt f (g x) x ∧ HasDerivAt g (h x) x ∧ |h x| ≤ M
  have d (x) : HasDerivAt (gb t a) (-2 * t * (x - a) * gb t a x) x := ((((hasDerivAt_id' x).sub_const a).fun_pow 2).const_mul (-t)).exp.congr_deriv (by simp only [gb]; push_cast; /-> x : ℝ  ⊢ Real.exp (-t * (x - a) ^ 2) * (-t * (2 * (x - a) ^ 1 * 1)) = -2 * t * (x - a) * Real.exp (-t * (x - a) ^ 2) -/ ring)
  refine ⟨fun x => g x - -2 * t * (x - a) * gb t a x, fun x => h x - 2 * t * ((2 * (t * (x - a) ^ 2) - 1) * gb t a x), fun x => ⟨(k x).1.sub (d x),
    ((k x).2.1.fun_sub ((((hasDerivAt_id' x).sub_const a).const_mul _).fun_mul (d x))).congr_deriv (by ring), ?_⟩⟩
  --> x : ℝ  ⊢ |(fun x => h x - 2 * t * ((2 * (t * (x - a) ^ 2) - 1) * gb t a x)) x| ≤ M + 2 * t
  have : |(2 * (t * (x - a) ^ 2) - 1) * gb t a x| ≤ 1 := by
    have p : 0 ≤ t * (x - a) ^ 2 := by positivity
    rw [gb, neg_mul, Real.exp_neg, ← div_eq_mul_inv, abs_div, Real.abs_exp, div_le_one (Real.exp_pos _), abs_le]
    --> ⊢ -Real.exp (t * (x - a) ^ 2) ≤ 2 * (t * (x - a) ^ 2) - 1 ∧ 2 * (t * (x - a) ^ 2) - 1 ≤ Real.exp (t * (x - a) ^ 2)
    generalize t * (x - a) ^ 2 = y at *
    --> y : ℝ;  p : 0 ≤ y  ⊢ -Real.exp y ≤ 2 * y - 1 ∧ 2 * y - 1 ≤ Real.exp y
    constructor <;> nlinarith [Real.quadratic_le_exp_of_nonneg p, sq_nonneg (y - 1)]
  dsimp only; /-> ⊢ |h x - 2 * t * ((2 * (t * (x - a) ^ 2) - 1) * gb t a x)| ≤ M + 2 * t -/ grw [abs_sub, (k x).2.2, abs_mul, this, abs_of_nonneg (by positivity), mul_one]
theorem D2.cell {f M} (H : D2 f M) {h z : ℝ} {i : ℕ} (a : i * h ≤ z) (b : z ≤ (i + 1 : ℕ) * h) :
    min (f (i * h)) (f ((i + 1 : ℕ) * h)) - M * h ^ 2 / 8 ≤ f z ∧ f z ≤ max (f (i * h)) (f ((i + 1 : ℕ) * h)) + M * h ^ 2 / 8 := by
  obtain ⟨g, e, k⟩ := H
  --> g e : ℝ → ℝ;  k : ∀ (x : ℝ), HasDerivAt f (g x) x ∧ HasDerivAt g (e x) x ∧ |e x| ≤ M
  have m := (abs_nonneg _).trans (k 0).2.2
  --> m : 0 ≤ M
  have x := QM.min_ends_sub_le (fun x _ => ⟨(k x).1, (k x).2.1, le_of_abs_le (k x).2.2⟩) m ⟨a, b⟩
  --> x : min (f (↑i * h)) (f (↑(i + 1) * h)) - M * (↑(i + 1) * h - ↑i * h) ^ 2 / 8 ≤ f z
  have y := QM.min_ends_sub_le (f := fun x => -f x) (f' := fun x => -g x) (f'' := fun x => -e x) (fun x _ => ⟨(k x).1.neg, (k x).2.1.neg, (neg_le_abs _).trans (k x).2.2⟩) m ⟨a, b⟩
  --> y : min (-f (↑i * h)) (-f (↑(i + 1) * h)) - M * (↑(i + 1) * h - ↑i * h) ^ 2 / 8 ≤ -f z
  rw [show (i + 1 : ℕ) * h - i * h = h by push_cast; ring] at x y; rw [min_neg_neg] at y; /-> x : min (f (↑i * h)) (f (↑(i + 1) * h)) - M * h ^ 2 / 8 ≤ f z;  y : -max (f (↑i * h)) (f (↑(i + 1) * h)) - M * h ^ 2 / 8 ≤ -f z -/ exact ⟨x, by linarith⟩
theorem cell_ex {h z : ℝ} (n : ℕ) (p : 0 < h) (a : 0 ≤ z) (b : z ≤ n * h) : ∃ i : ℕ, i ≤ n ∧ i * h ≤ z ∧ z ≤ (i + 1 : ℕ) * h :=
  ⟨⌊z / h⌋₊, Nat.floor_le_of_le ((div_le_iff₀ p).2 b), (le_div_iff₀ p).1 (Nat.floor_le (by positivity)), (div_le_iff₀ p).1 (mod_cast (Nat.lt_floor_add_one _).le)⟩
theorem cos_nat (q : ℤ) (z) : Real.cos (q.natAbs * dk * z) = Real.cos (q * dk * z) := by rw [Nat.cast_natAbs]; /-> ⊢ Real.cos (↑|q| * dk * z) = Real.cos (↑q * dk * z) -/ rcases abs_choice q with k | k <;> simp [k]
theorem tp_abs (Q v z) : tp Q v |z| = tp Q v z := by rcases abs_choice z with k | k <;> simp [k, tp]
theorem tp_range {n} {v : ℕ → ℝ} (le : n ≤ sBX) (h : ∀ q, n < q → v q = 0) (z) : tp sBX v z = ∑ q ∈ range (n + 1), two q * v q * Real.cos (q * sdk * z) := by
  simp only [tp, ← cos_nat]; rw [sum_two sBX fun q => v q * Real.cos (q * dk * z), sum_cut (n + 1) (by omega) fun q k => by simp [h q k]]; simp only [← mul_assoc]; /-> ⊢ ∑ x ∈ range (n + 1), two x * v x * Real.cos (↑x * dk * z) = … -/ rfl
theorem All.kt (F : All) {t} (h : t < sNB) {z : ℝ} (hz : |z| ≤ 5) : gb (rt 2 t) 0 z ≤ Be.tp sBX (skh t) z ∧ Be.tp sBX (skh t) z ≤ gb (rt 2 t) 0 z + gb (rt 2 t) 5.6 |z| + 2 * |bep t| := by
  have d : D2 (bdf t) (bM t) := ((D2.cos _ _ _).sub (F.tp t h).le _).sub (F.tp t h).le _
  obtain ⟨i, n, a, b⟩ := cell_ex (h := 5 / (bm t + 1)) (bm t + 1) (by positivity) (abs_nonneg z) (by push_cast; field_simp; /-> ⊢ |z| ≤ 5 -/ exact hz)
  --> i : ℕ;  n : i ≤ bm t + 1;  a : ↑i * (5 / (↑(bm t) + 1)) ≤ |z|
  --> b : |z| ≤ ↑(i + 1) * (5 / (↑(bm t) + 1))
  obtain ⟨x, y⟩ := d.cell a b
  --> x : min (bdf t (↑i * (5 / (↑(bm t) + 1)))) (bdf t (↑(i + 1) * (5 / (↑(bm t) + 1)))) - bM t * (5 / (↑(bm t) + 1)) ^ 2 / 8 ≤ bdf t |z|
  --> y : bdf t |z| ≤ max (bdf t (↑i * (5 / (↑(bm t) + 1)))) (bdf t (↑(i + 1) * (5 / (↑(bm t) + 1)))) + bM t * (5 / (↑(bm t) + 1)) ^ 2 / 8
  have c (i hi) := abs_le.1 (le_sub_iff_add_le.2 (F.L.2.2.2.2.2.1 t h i hi))
  --> c : ∀ i < bm t + 3, -(|bep t| - bM t * (5 / (↑(bm t) + 1)) ^ 2 / 8) ≤ bdf t (↑i * (5 / (↑(bm t) + 1))) - |bep t| ∧ bdf t (↑i * (5 / (↑(bm t) + 1))) - |bep t| ≤ |bep t| - bM t * (5 / (↑(bm t) + 1)) ^ 2 / 8
  have e : bdf t |z| = Be.tp sBX (skh t) z - gb (rt 2 t) 0 z - gb (rt 2 t) 5.6 |z| := by
    rw [← tp_abs, tp_range (v := skh t) (min_le_left sBX (bQ t)) fun q k => if_neg (by omega)]; /-> ⊢ bdf t |z| = ∑ q ∈ range (min sBX (bQ t) + 1), two q * skh t q * Real.cos (↑q * sdk * |z|) - gb (rt 2 t) 0 z - gb (rt 2 t) 5.6 |z| -/ simp only [bdf, sga, gb, sub_zero, sq_abs]
  obtain ⟨c1, c2⟩ := c i (by omega); obtain ⟨c3, c4⟩ := c (i + 1) (by omega)
  --> c1 : -(|bep t| - bM t * (5 / (↑(bm t) + 1)) ^ 2 / 8) ≤ bdf t (↑i * (5 / (↑(bm t) + 1))) - |bep t|
  --> c2 : bdf t (↑i * (5 / (↑(bm t) + 1))) - |bep t| ≤ |bep t| - bM t * (5 / (↑(bm t) + 1)) ^ 2 / 8
  --> c3 : -(|bep t| - bM t * (5 / (↑(bm t) + 1)) ^ 2 / 8) ≤ bdf t (↑(i + 1) * (5 / (↑(bm t) + 1))) - |bep t|
  --> c4 : bdf t (↑(i + 1) * (5 / (↑(bm t) + 1))) - |bep t| ≤ |bep t| - bM t * (5 / (↑(bm t) + 1)) ^ 2 / 8
  have p : 0 < gb (rt 2 t) 5.6 |z| := Real.exp_pos _
  rw [e] at x y; rw [min_def] at x; rw [max_def] at y; split_ifs at x y <;> constructor <;> linarith
theorem w0_eq (z) : tp sBX (sv sNB 0) z = swz z := tp_range (min_le_left _ _) (fun q k => by simp only [sv, lt_irrefl, if_false]; exact if_neg (not_le.2 k)) z
theorem All.w0 (F : All) (z) : sgp 1 ≤ Be.tp sBX (sv sNB 0) z := by
  have e : Be.tp sBX (sv sNB 0) z = Be.tp sBX (sv sNB 0) (5.6 * (z / 5.6 - round (z / 5.6))) := sum_congr rfl fun q _ => by
    --> q : ℤ;  x✝ : q ∈ Icc (-↑sBX) ↑sBX
    --> ⊢ sv sNB 0 q.natAbs * Real.cos (↑q * dk * z) = sv sNB 0 q.natAbs * Real.cos (↑q * dk * (5.6 * (z / 5.6 - ↑(round (z / 5.6)))))
    rw [← Real.cos_sub_int_mul_two_pi _ (q * round (z / 5.6)), dk, LL]; congr 2; push_cast; /-> ⊢ ↑q * (2 * Real.pi / 5.6) * z - ↑q * ↑(round (z / 5.6)) * (2 * Real.pi) = ↑q * (2 * Real.pi / 5.6) * … -/ ring
  obtain ⟨i, n, a, b⟩ := cell_ex (h := 0.0001) 28000 (by norm_num) (abs_nonneg (5.6 * (z / 5.6 - round (z / 5.6)))) (by grw [abs_mul, abs_sub_round]; /-> ⊢ |5.6| * (1 / 2) ≤ ↑28000 * 1e-4 -/ norm_num)
  --> i : ℕ;  n : i ≤ 28000;  a : ↑i * 1e-4 ≤ |5.6 * (z / 5.6 - ↑(round (z / 5.6)))|
  --> b : |5.6 * (z / 5.6 - ↑(round (z / 5.6)))| ≤ ↑(i + 1) * 1e-4
  rw [e, ← tp_abs, w0_eq]; /-> ⊢ sgp 1 ≤ swz |5.6 * (z / 5.6 - ↑(round (z / 5.6)))| -/ exact (F.L.2.2.2.2.2.2.1 i (by omega)).1.trans ((show D2 swz swM from D2.cos _ _ _).cell a b).1
theorem All.c3 (F : All) {t} (h : t < sNB + sNW) : 0 ≤ rc 3 t ∧ 0 < rt 3 t := by
  refine ⟨?_, (rad_ok F.B 3 (by omega)).1 t (by have := F.L.1; /-> this : ry 2 = 0 ∧ rz 2 = 1 ∧ rz 3 = -1 ∧ ry 4 = 0 ∧ 0 ≤ rz 4 ∧ rJ 2 = sNB + sNO ∧ rJ 3 = sNB + sNW + sNO ∧ 0 ≤ sth ∧ sLH ≤ sLM ∧ sLN < sLM  ⊢ t < rJ 3 -/ omega)⟩
  --> ⊢ 0 ≤ rc 3 t
  by_cases k : t < sNB; /-> k : t < sNB -/ exact (F.L.2.1 t k).2.2
  --> k : ¬t < sNB
  obtain ⟨g, rfl⟩ := Nat.exists_eq_add_of_le (not_lt.1 k); /-> g : ℕ;  h : sNB + g < sNB + sNW;  k : ¬sNB + g < sNB  ⊢ 0 ≤ rc 3 (sNB + g) -/ exact (F.L.2.2.1 g (by omega)).2.1
theorem All.ims (F : All) (z) : chi z ^ 2 * (Be.tp sBX (sv sNB 0) z + 39 * simg |z|) + (1 - chi z ^ 2) * (skap z + sgp 0) + ims z ≤ 0 := by
  wlog p : 0 ≤ z
  --> this : All → ∀ (z : ℝ), 0 ≤ z → chi z ^ 2 * (Be.tp sBX (sv sNB 0) z + 39 * simg |z|) + (1 - chi z ^ 2) * (skap z + sgp 0) + Be.ims z ≤ 0
  --> p : ¬0 ≤ z
  · have e : skap (-z) = skap z := sum_congr rfl fun t _ => .trans (sum_congr rfl fun a _ => by simp only [sga, nucz, RR]; congr 2; ring) (RR_neg fun R => 4 * rc 3 t * sga (rt 3 t) R z)
    have := this F (-z) (by linarith); rw [← tp_abs, e] at this; /-> this : chi (-z) ^ 2 * (Be.tp sBX (sv sNB 0) |(-z)| + 39 * simg |(-z)|) + (1 - chi (-z) ^ 2) * (skap z + sgp 0) + Be.ims (-z) ≤ 0 -/ simpa only [chi, th, Be.ims, abs_neg, tp_abs] using this
  --> p : 0 ≤ z
  obtain ⟨i, n, a, b⟩ := cell_ex (h := 0.0001) (z := min z 2.5) 28000 (by norm_num) (by positivity) (by grw [min_le_right]; /-> ⊢ 2.5 ≤ ↑28000 * 1e-4 -/ norm_num)
  --> i : ℕ;  n : i ≤ 28000;  a : ↑i * 1e-4 ≤ min z 2.5;  b : min z 2.5 ≤ ↑(i + 1) * 1e-4
  have c := (F.L.2.2.2.2.2.2.1 i (by omega)).2
  --> c : if i < 17500 then swU i ≤ 0 else sims i (↑i * 1e-4) ≤ 0 ∧ sims i (↑(i + 1) * 1e-4) ≤ 0
  have u : chi z ^ 2 * (Be.tp sBX (sv sNB 0) z + 39 * simg |z|) ≤ chi z ^ 2 * swU i := by
    rcases le_total 2.5 z with k | k; /-> k : 2.5 ≤ z -/ simp [chi_out (k.trans (le_abs_self z))]
    --> k : z ≤ 2.5
    rw [min_eq_left k] at a b; rw [w0_eq, abs_of_nonneg p]
    --> a : ↑i * 1e-4 ≤ z;  b : z ≤ ↑(i + 1) * 1e-4  ⊢ chi z ^ 2 * (swz z + 39 * simg z) ≤ chi z ^ 2 * swU i
    refine mul_le_mul_of_nonneg_left (add_le_add ((show D2 swz swM from D2.cos _ _ _).cell a b).2 (mul_le_mul_of_nonneg_left (sum_le_sum fun t ht => ?_) (by norm_num))) (sq_nonneg _)
    --> t : ℕ;  ht : t ∈ range sNB
    --> ⊢ bce t * sga (4 * rt 2 t) 2.8 z ≤ bce t * sga (4 * rt 2 t) 2.8 (min 2.5 (↑(i + 1) * 1e-4))
    have := F.tp t (mem_range.1 ht)
    --> this : 0 < rt 2 t
    exact mul_le_mul_of_nonneg_left (gb_mono (by positivity) (by nlinarith only [le_min k b, min_le_left 2.5 (((i + 1 : ℕ) : ℝ) * 0.0001)])) (abs_nonneg _)
  grw [u]; rw [Be.ims, abs_of_nonneg p]
  --> ⊢ (chi z ^ 2 * swU i + (1 - chi z ^ 2) * (skap z + sgp 0) + if z ≤ 1.75 then 0 else s0 ^ 2 / 2) ≤ 0
  split_ifs at c with l
  --> l : i < 17500;  c : swU i ≤ 0
  · have : z ≤ 1.75 := by
      have : ((i + 1 : ℕ) : ℝ) ≤ 17500 := mod_cast l
      rcases min_le_iff.1 b with b | b <;> linarith
    simpa [chi, th_in ((abs_of_nonneg p).le.trans this), this] using c
  --> l : ¬i < 17500;  c : sims i (↑i * 1e-4) ≤ 0 ∧ sims i (↑(i + 1) * 1e-4) ≤ 0
  have l : (17500 : ℝ) ≤ i := mod_cast not_lt.1 l
  have k : skap z ≤ skap (i * 0.0001) := sum_le_sum fun t ht => sum_le_sum fun j hj => by
    --> t : ℕ;  ht : t ∈ range (sNB + sNW);  j : ℕ;  hj : j ∈ range 10
    --> ⊢ 4 * rc 3 t * sga (rt 3 t) (nucz j) z ≤ 4 * rc 3 t * sga (rt 3 t) (nucz j) (↑i * 1e-4)
    obtain ⟨x, y⟩ := F.c3 (mem_range.1 ht)
    --> x : 0 ≤ rc 3 t;  y : 0 < rt 3 t
    have : (j : ℝ) ≤ 9 := mod_cast Nat.le_of_lt_succ (mem_range.1 hj)
    exact mul_le_mul_of_nonneg_left (gb_mono y.le (pow_le_pow_left₀ (by rw [nucz]; linarith) (by linarith [min_le_left z 2.5]) 2)) (by positivity)
  have m {x y : ℝ} (h : min x 2.5 ≤ y) : sch2 y ≤ sch2 x := by
    have r (x : ℝ) : Real.pi / 1.5 * max 0 (min x 2.5 - 1.75) ≤ Real.pi / 2 := by grw [min_le_right]; norm_num; /-> ⊢ Real.pi / (3 / 2) * (3 / 4) ≤ Real.pi / 2 -/ linarith
    have := le_min h (min_le_right _ _)
    --> this : min x 2.5 ≤ min y 2.5
    exact pow_le_pow_left₀ (Real.cos_nonneg_of_mem_Icc ⟨le_trans (neg_nonpos.2 (by positivity)) (by positivity), r y⟩)
      (Real.cos_le_cos_of_nonneg_of_le_pi (by positivity) (by linarith [r y, Real.pi_pos]) (by gcongr)) 2
  have o : 0 ≤ 1 - chi z ^ 2 := sub_nonneg.2 (Real.cos_sq_le_one _)
  grw [k, show (if z ≤ 1.75 then 0 else s0 ^ 2 / 2) ≤ (Real.pi / 1.5) ^ 2 / 2 by split_ifs; positivity; /-> h✝ : ¬z ≤ 1.75  ⊢ s0 ^ 2 / 2 ≤ (Real.pi / 1.5) ^ 2 / 2 -/ rfl]
  --> ⊢ chi z ^ 2 * swU i + (1 - chi z ^ 2) * (skap (↑i * 1e-4) + sgp 0) + (Real.pi / 1.5) ^ 2 / 2 ≤ 0
  rw [show chi z ^ 2 = sch2 z by rw [chi, th, abs_of_nonneg p]; /-> ⊢ Real.cos (s0 * max 0 (min z 2.5 - 1.75)) ^ 2 = sch2 z -/ rfl]
  --> ⊢ sch2 z * swU i + (1 - sch2 z) * (skap (↑i * 1e-4) + sgp 0) + (Real.pi / 1.5) ^ 2 / 2 ≤ 0
  have m1 := m b; have m2 := m ((min_le_left _ 2.5).trans (a.trans (min_le_left _ _)))
  --> m1 : sch2 (↑(i + 1) * 1e-4) ≤ sch2 z;  m2 : sch2 z ≤ sch2 (↑i * 1e-4)
  obtain ⟨c1, c2⟩ := c; unfold sims at c1 c2
  --> c1 : sch2 (↑i * 1e-4) * swU i + (1 - sch2 (↑i * 1e-4)) * (skap (↑i * 1e-4) + sgp 0) + (Real.pi / 1.5) ^ 2 / 2 ≤ 0
  --> c2 : sch2 (↑(i + 1) * 1e-4) * swU i + (1 - sch2 (↑(i + 1) * 1e-4)) * (skap (↑i * 1e-4) + sgp 0) + (Real.pi / 1.5) ^ 2 / 2 ≤ 0
  rcases le_total (swU i) (skap (i * 0.0001) + sgp 0) with h | h
  --> h : swU i ≤ skap (↑i * 1e-4) + sgp 0
  · nlinarith only [h, m1, c2]
  --> h : skap (↑i * 1e-4) + sgp 0 ≤ swU i
  · nlinarith only [h, m2, c1]
end Be
end
end

-- Module Pot
section
set_option maxHeartbeats 600000
set_option autoImplicit false
noncomputable section
namespace Be
open Finset Numerics ComplexConjugate
theorem sum_le_sum_of_injOn {ι κ : Type} [DecidableEq κ] {s : Finset ι} {t : Finset κ} {f : ι → ℝ} {g : κ → ℝ} (e : ι → κ) (inj : Set.InjOn e s) (sub : s.image e ⊆ t)
    (h : ∀ i ∈ s, f i ≤ g (e i)) (p : ∀ i ∈ t, i ∉ s.image e → 0 ≤ g i) : ∑ i ∈ s, f i ≤ ∑ i ∈ t, g i :=
  (sum_le_sum h).trans ((sum_image inj).ge.trans (sum_le_sum_of_subset_of_nonneg sub p))
theorem exp_odd (n : ℕ) (u : ℝ) : ∑ k ∈ range (2 * n), u ^ k / k.factorial ≤ Real.exp u := …  -- left out, as it's proved elsewhere
def Kp (t : ℕ) (x y : Space) : ℝ := Real.exp (-svt t * xx x) * Real.exp (-svt t * xx y) * ∑ k ∈ range (2 * bh t + 2), (svt t * (2 * (ww x * conj (ww y)).re)) ^ k / k.factorial
def KK (x y : Space) : ℝ := ∑ t ∈ range sNB, bce t * (Kp t x y * tp sBX (skh t) (x 2 - y 2))
def fg (t k a : ℕ) (q : ℤ) (x : Space) : ℂ := (√(bce t * skh t q.natAbs) * √(svt t ^ k / (a.factorial * (k - a).factorial)) : ℝ) *
  (ww x ^ a * conj (ww x) ^ (k - a) * Real.exp (-svt t * xx x) * ek q (x 2))
theorem KK_symm (x y) : KK y x = KK x y := sum_congr rfl fun t _ => by
  --> ⊢ bce t * (Kp t y x * tp sBX (skh t) (y.ofLp 2 - x.ofLp 2)) = bce t * (Kp t x y * tp sBX (skh t) (x.ofLp 2 - y.ofLp 2))
  rw [← tp_abs, abs_sub_comm, tp_abs, Kp, Kp, mul_comm (Real.exp _), ← Complex.conj_re (_ * _)]; /-> ⊢ bce t * ((Real.exp (-svt t * xx x) * Real.exp (-svt t * xx y) * ∑ k ∈ range (2 * bh t + 2), (svt t * (2 * ((starRingEnd ℂ) (ww y * (starRingEnd ℂ) (ww x))).re)) ^ k / ↑k.factorial) * …) = bce t * ((Real.exp (-svt t * xx x) * Real.exp (-svt t * xx y) * ∑ k ∈ range (2 * bh t + 2), (svt t * (2 * (ww x * (starRingEnd ℂ) (ww y)).re)) ^ k / ↑k.factorial) * tp sBX (skh t) (x.ofLp 2 - y.ofLp 2)) -/ simp only [map_mul, Complex.conj_conj, mul_comm (ww x)]
theorem KK_self (x) : KK x x = 2 * Sf (xx x) := by
  rw [Sf, mul_sum]; refine sum_congr rfl fun t _ => ?_
  --> t : ℕ;  x✝ : t ∈ range sNB
  --> ⊢ bce t * (Kp t x x * tp sBX (skh t) (x.ofLp 2 - x.ofLp 2)) = 2 * ∑ j ∈ range (2 * bh t + 2), sk0 t * Ag (2 * svt t) j (xx x)
  simp only [tp, sub_self, mul_zero, Real.cos_zero, mul_one]; rw [sum_two, Kp, Complex.mul_conj, Complex.ofReal_re, ← xx, sk0]
  --> ⊢ bce t * ((Real.exp (-svt t * xx x) * Real.exp (-svt t * xx x) * ∑ k ∈ range (2 * bh t + 2), (svt t * (2 * xx x)) ^ k / ↑k.factorial) * ∑ q ∈ range (sBX + 1), two q * skh t q) = 2 * ∑ j ∈ range (2 * bh t + 2), (bce t * ∑ q ∈ range (sBX + 1), two q * skh t q) / 2 * Ag (2 * svt t) j (xx x)
  generalize ∑ q ∈ range (sBX + 1), two q * skh t q = s
  --> s : ℝ  ⊢ bce t * (… * s) = 2 * ∑ j ∈ range (2 * bh t + 2), bce t * s / 2 * Ag (2 * svt t) j (xx x)
  simp only [mul_sum, sum_mul]; refine sum_congr rfl fun k _ => ?_
  --> k : ℕ;  x✝ : k ∈ range (2 * bh t + 2)
  --> ⊢ bce t * (… * ((svt t * (2 * xx x)) ^ k / ↑k.factorial) * s) = 2 * (bce t * s / 2 * Ag (2 * svt t) k (xx x))
  rw [Ag, show -(2 * svt t) * xx x = -svt t * xx x + -svt t * xx x by ring, Real.exp_add]; /-> ⊢ … = 2 * (bce t * s / 2 * ((2 * svt t) ^ k / ↑k.factorial * (xx x ^ k * (Real.exp (-svt t * xx x) * Real.exp (-svt t * xx x))))) -/ ring
theorem exp_split (t : ℝ) (x : Space) : Real.exp (-t * ‖x‖ ^ 2) = Real.exp (-(t / 750) * xx x) * gb t 0 (x 2) := by rw [norm_xx, gb, ← Real.exp_add]; congr 1; /-> ⊢ -t * (xx x / 750 + x.ofLp 2 ^ 2) = -(t / 750) * xx x + -t * (x.ofLp 2 - 0) ^ 2 -/ ring
theorem gs_eq (t a x) : Real.exp (-t * ‖x - RS a‖ ^ 2) = gs t (RR a) x := by rw [exp_split]; /-> ⊢ Real.exp (-(t / 750) * xx (x - RS a)) * gb t 0 ((x - RS a).ofLp 2) = gs t (RR a) x -/ simp [gs, gb, xx_eq, RS]
def dF (μ : ℤ × ℤ) (r : ℕ) : ℝ := if μ.1 = 0 ∧ r < snr sNI 0 then ssc sNI 0 μ.2.natAbs r * shc r μ.2.natAbs else 0
def VH (x : Space) : ℝ := ∑ r ∈ range sRB, ∑ μ ∈ MS, dF μ r * (ff μ r x).re
theorem dF_sum (f : ℤ × ℤ → ℕ → ℝ) : ∑ r ∈ range sRB, ∑ μ ∈ MS, dF μ r * f μ r =
    ∑ r ∈ range (snr sNI 0), ∑ q ∈ Icc (-sBX : ℤ) sBX, ssc sNI 0 q.natAbs r * shc r q.natAbs * f (0, q) r := by
  rw [sum_cut (snr sNI 0) (by simp [snr]) fun r h => by simp [dF, h.not_gt]]
  --> ⊢ ∑ x ∈ range (snr sNI 0), ∑ μ ∈ MS, dF μ x * f μ x = …
  exact sum_congr rfl fun r hr => by rw [MS, sum_product_right]; /-> r : ℕ;  hr : r ∈ range (snr sNI 0)  ⊢ ∑ y ∈ Icc (-↑sBX) ↑sBX, ∑ x ∈ Icc (-↑sBX) ↑sBX, dF (x, y) r * f (x, y) r = … -/ simp [dF, mem_range.1 hr]
theorem ssc_sq (M q r) : ssc sNI M q r ^ 2 = bce (sft M r) * skh (sft M r) q := by rw [ssc, if_neg (lt_irrefl _)]; /-> ⊢ √(bce (sft M r) * skh (sft M r) q) ^ 2 = bce (sft M r) * skh (sft M r) q -/ exact Real.sq_sqrt (mul_nonneg (abs_nonneg _) (skh_nn _ _))
def vv (b : Bool) (y : Space) : ℝ := if b then Vs y - WW y - Sf (xx y) - (tp sBX (sv sNB 0) (y 2) + 39 * simg |y 2|) else -skap (y 2)
def hdy (y : Space) : ℝ := ∑ a ∈ range 10, 4 * ry 3 * (1 / ‖y - RS a‖ ^ 2)
def KL (x y : Space) : ℝ := ∑ j ∈ range sNO, -rc 2 (sNB + j) * Real.exp (-rt 2 (sNB + j) * ‖x - y‖ ^ 2)
variable (F : All)
include F
theorem All.sq_le {ι : Type} (s : Finset ι) (x : ι → Space) : ∑ r ∈ range sRB, ∑ μ ∈ MS, ‖∑ i ∈ s, ff μ r (x i)‖ ^ 2 ≤ ∑ i ∈ s, ∑ j ∈ s, KK (x i) (x j) := by
  obtain ⟨I, hI⟩ : ∃ I, I = (range sNB).sigma fun t => (range (2 * bh t + 2)).sigma fun k => range (k + 1) ×ˢ Icc (-sBX : ℤ) sBX := ⟨_, rfl⟩
  have e (x y) : (KK x y : ℂ) = ∑ i ∈ I, fg i.1 i.2.1 i.2.2.1 i.2.2.2 x * conj (fg i.1 i.2.1 i.2.2.1 i.2.2.2 y) := by
    rw [hI, sum_sigma, KK, Complex.ofReal_sum]; refine sum_congr rfl fun t _ => ?_
    --> t : ℕ;  x✝ : t ∈ range sNB
    --> ⊢ ↑(bce t * (Kp t x y * Be.tp sBX (skh t) (x.ofLp 2 - y.ofLp 2))) = ∑ s ∈ (range (2 * bh t + 2)).sigma fun k => range (k + 1) ×ˢ Icc (-↑sBX) ↑sBX, fg ⟨t, s⟩.fst ⟨t, s⟩.snd.fst ⟨t, s⟩.snd.snd.1 ⟨t, s⟩.snd.snd.2 x * (starRingEnd ℂ) (fg ⟨t, s⟩.fst ⟨t, s⟩.snd.fst ⟨t, s⟩.snd.snd.1 ⟨t, s⟩.snd.snd.2 y)
    rw [sum_sigma, Kp, mul_sum, sum_mul, mul_sum, Complex.ofReal_sum]; refine sum_congr rfl fun k _ => ?_
    --> k : ℕ;  x✝ : k ∈ range (2 * bh t + 2)
    --> ⊢ ↑(bce t * (Real.exp (-svt t * xx x) * Real.exp (-svt t * xx y) * ((svt t * (2 * (ww x * (starRingEnd ℂ) (ww y)).re)) ^ k / ↑k.factorial) * …)) = ∑ s ∈ range (k + 1) ×ˢ Icc (-↑sBX) ↑sBX, fg ⟨t, ⟨k, s⟩⟩.fst ⟨t, ⟨k, s⟩⟩.snd.fst ⟨t, ⟨k, s⟩⟩.snd.snd.1 ⟨t, ⟨k, s⟩⟩.snd.snd.2 x * (starRingEnd ℂ) (fg ⟨t, ⟨k, s⟩⟩.fst ⟨t, ⟨k, s⟩⟩.snd.fst ⟨t, ⟨k, s⟩⟩.snd.snd.1 ⟨t, ⟨k, s⟩⟩.snd.snd.2 y)
    simp only [Complex.ofReal_mul, Complex.ofReal_div, Complex.ofReal_pow, Complex.re_eq_add_conj, Complex.ofReal_ofNat, mul_div_cancel₀ _ (two_ne_zero (α := ℂ))]
    --> ⊢ ↑(bce t) * (↑(Real.exp (-svt t * xx x)) * ↑(Real.exp (-svt t * xx y)) * ((↑(svt t) * (ww x * (starRingEnd ℂ) (ww y) + (starRingEnd ℂ) (ww x * (starRingEnd ℂ) (ww y)))) ^ k / ↑↑k.factorial) * ↑(Be.tp sBX (skh t) (x.ofLp 2 - y.ofLp 2))) = ∑ x_1 ∈ range (k + 1) ×ˢ Icc (-↑sBX) ↑sBX, fg t k x_1.1 x_1.2 x * (starRingEnd ℂ) (fg t k x_1.1 x_1.2 y)
    rw [mul_pow, add_pow, mul_sum, sum_div, mul_sum, sum_mul, mul_sum, sum_product]; refine sum_congr rfl fun a ha => ?_
    --> a : ℕ;  ha : a ∈ range (k + 1)
    --> ⊢ ↑(bce t) * (… * (↑(svt t) ^ k * ((ww x * (starRingEnd ℂ) (ww y)) ^ a * … ^ (k - a) * ↑(k.choose a)) / ↑↑k.factorial) * …) = ∑ y_1 ∈ Icc (-↑sBX) ↑sBX, fg t k (a, y_1).1 (a, y_1).2 x * (starRingEnd ℂ) (fg t k (a, y_1).1 (a, y_1).2 y)
    rw [tp_eq, mul_sum, mul_sum]; refine sum_congr rfl fun q _ => ?_
    --> q : ℤ;  x✝ : q ∈ Icc (-↑sBX) ↑sBX
    --> ⊢ ↑(bce t) * (… * (↑(skh t q.natAbs) * ek q (x.ofLp 2 - y.ofLp 2))) = fg t k (a, q).1 (a, q).2 x * (starRingEnd ℂ) (fg t k (a, q).1 (a, q).2 y)
    have := F.vt t
    --> this : 0 ≤ svt t
    dsimp only; rw [fg, fg, map_mul conj ((_ : ℝ) : ℂ), Complex.conj_ofReal]
    --> ⊢ … = ↑(√(bce t * skh t q.natAbs) * √(svt t ^ k / (↑a.factorial * ↑(k - a).factorial))) * (ww x ^ a * (starRingEnd ℂ) (ww x) ^ (k - a) * ↑(Real.exp (-svt t * xx x)) * ek q (x.ofLp 2)) * (↑(√(bce t * skh t q.natAbs) * √(svt t ^ k / (↑a.factorial * ↑(k - a).factorial))) * (starRingEnd ℂ) (ww y ^ a * (starRingEnd ℂ) (ww y) ^ (k - a) * ↑(Real.exp (-svt t * xx y)) * ek q (y.ofLp 2)))
    conv_rhs => rw [mul_mul_mul_comm, ← Complex.ofReal_mul, mul_mul_mul_comm (√_), Real.mul_self_sqrt (mul_nonneg (abs_nonneg (rc 2 t) : 0 ≤ bce t) (skh_nn t q.natAbs) : 0 ≤ bce t * _), Real.mul_self_sqrt (by positivity)]
    --> ⊢ … = ↑(bce t * skh t q.natAbs * …) * (… * ek q (x.ofLp 2) * …)
    rw [show ek q (x 2 - y 2) = ek q (x 2) * conj (ek q (y 2)) by rw [ek_conj]; simp only [ek, ← Complex.exp_add]; congr 1; push_cast; ring, Nat.cast_choose ℂ (Nat.le_of_lt_succ (mem_range.1 ha))]
    --> ⊢ ↑(bce t) * (… * (↑(svt t) ^ k * (… * (↑k.factorial / (↑a.factorial * ↑(k - a).factorial))) / ↑↑k.factorial) * (↑(skh t q.natAbs) * (ek q (x.ofLp 2) * (starRingEnd ℂ) (ek q (y.ofLp 2))))) = …
    simp only [map_mul, map_pow, Complex.conj_conj, Complex.conj_ofReal, Complex.ofReal_mul, Complex.ofReal_div, Complex.ofReal_pow, Complex.ofReal_natCast, mul_pow]
    --> ⊢ ↑(bce t) * (… * (↑(svt t) ^ k * (ww x ^ a * (starRingEnd ℂ) (ww y) ^ a * ((starRingEnd ℂ) (ww x) ^ (k - a) * ww y ^ (k - a)) * …) / ↑k.factorial) * …) = ↑(bce t) * ↑(skh t q.natAbs) * (↑(svt t) ^ k / (↑a.factorial * ↑(k - a).factorial)) * (… * ((starRingEnd ℂ) (ww y) ^ a * ww y ^ (k - a) * ↑(Real.exp (-svt t * xx y)) * (starRingEnd ℂ) (ek q (y.ofLp 2))))
    have n (k : ℕ) : (k.factorial : ℂ) ≠ 0 := mod_cast k.factorial_ne_zero
    field_simp [n]
  have le {μ : ℤ × ℤ} {r} (h : r < snr sNI μ.1.natAbs) := F.L.2.2.2.2.1 μ.1.natAbs (by unfold snr at h; split_ifs at h <;> omega) r h
  --> le : ∀ {μ : ℤ × ℤ} {r : ℕ}, r < snr sNI μ.1.natAbs → 2 * sfj μ.1.natAbs r + μ.1.natAbs < 2 * bh (sft μ.1.natAbs r) + 2 ∧ ∀ s < snr sNI μ.1.natAbs, r = s ∨ sft μ.1.natAbs r ≠ sft μ.1.natAbs s ∨ sfj μ.1.natAbs r ≠ sfj μ.1.natAbs s
  calc _ = ∑ i ∈ range sRB ×ˢ MS with i.1 < snr sNI i.2.1.natAbs, ‖∑ j ∈ s, ff i.2 i.1 (x j)‖ ^ 2 := by
        rw [sum_filter_of_ne fun i _ => not_imp_comm.1 fun h => by simp [ff, mf, fA, sfc, h], sum_product]
    _ ≤ ∑ i ∈ I, ‖∑ j ∈ s, fg i.1 i.2.1 i.2.2.1 i.2.2.2 (x j)‖ ^ 2 := by
        refine sum_le_sum_of_injOn (fun i => ⟨sft i.2.1.natAbs i.1, 2 * sfj i.2.1.natAbs i.1 + i.2.1.natAbs, sfj i.2.1.natAbs i.1 + i.2.1.toNat, i.2.2⟩) ?_ ?_ ?_ fun _ _ _ => sq_nonneg _
        --> ⊢ Set.InjOn (fun i => ⟨sft i.2.1.natAbs i.1, ⟨2 * sfj i.2.1.natAbs i.1 + i.2.1.natAbs, (sfj i.2.1.natAbs i.1 + i.2.1.toNat, i.2.2)⟩⟩) ↑({i ∈ range sRB ×ˢ MS | i.1 < snr sNI i.2.1.natAbs})
        · rintro ⟨r, M, q⟩ h ⟨r', M', q'⟩ h' e
          --> r : ℕ;  M q : ℤ;  h : (r, M, q) ∈ ↑({i ∈ range sRB ×ˢ MS | i.1 < snr sNI i.2.1.natAbs});  r' : ℕ
          --> M' q' : ℤ;  h' : (r', M', q') ∈ ↑({i ∈ range sRB ×ˢ MS | i.1 < snr sNI i.2.1.natAbs})
          --> e : (fun i => ⟨sft i.2.1.natAbs i.1, ⟨2 * sfj i.2.1.natAbs i.1 + i.2.1.natAbs, (sfj i.2.1.natAbs i.1 + i.2.1.toNat, i.2.2)⟩⟩) (r, M, q) = (fun i => ⟨sft i.2.1.natAbs i.1, ⟨2 * sfj i.2.1.natAbs i.1 + i.2.1.natAbs, (sfj i.2.1.natAbs i.1 + i.2.1.toNat, i.2.2)⟩⟩) (r', M', q')
          --> ⊢ (r, M, q) = (r', M', q')
          simp only [Sigma.mk.injEq, heq_eq_eq, Prod.mk.injEq] at e ⊢
          --> e : sft M.natAbs r = sft M'.natAbs r' ∧ 2 * sfj M.natAbs r + M.natAbs = 2 * sfj M'.natAbs r' + M'.natAbs ∧ sfj M.natAbs r + M.toNat = sfj M'.natAbs r' + M'.toNat ∧ q = q'
          --> ⊢ r = r' ∧ M = M' ∧ q = q'
          obtain rfl : M = M' := by omega
          --> ⊢ r = r' ∧ M = M ∧ q = q'
          have := (le (mem_filter.1 h).2).2 r' (mem_filter.1 h').2; dsimp only at this; /-> this : r = r' ∨ sft M.natAbs r ≠ sft M.natAbs r' ∨ sfj M.natAbs r ≠ sfj M.natAbs r' -/ omega
        --> ⊢ image (fun i => ⟨sft i.2.1.natAbs i.1, ⟨2 * sfj i.2.1.natAbs i.1 + i.2.1.natAbs, (sfj i.2.1.natAbs i.1 + i.2.1.toNat, i.2.2)⟩⟩) ({i ∈ range sRB ×ˢ MS | i.1 < snr sNI i.2.1.natAbs}) ⊆ I
        · refine image_subset_iff.2 fun i h => ?_
          --> i : ℕ × ℤ × ℤ;  h : i ∈ {i ∈ range sRB ×ˢ MS | i.1 < snr sNI i.2.1.natAbs}
          --> ⊢ ⟨sft i.2.1.natAbs i.1, ⟨2 * sfj i.2.1.natAbs i.1 + i.2.1.natAbs, (sfj i.2.1.natAbs i.1 + i.2.1.toNat, i.2.2)⟩⟩ ∈ I
          have := (le (mem_filter.1 h).2).1
          --> this : 2 * sfj i.2.1.natAbs i.1 + i.2.1.natAbs < 2 * bh (sft i.2.1.natAbs i.1) + 2
          simp only [hI, mem_sigma, mem_range, mem_product]; /-> ⊢ sft i.2.1.natAbs i.1 < sNB ∧ … < 2 * bh (sft i.2.1.natAbs i.1) + 2 ∧ sfj i.2.1.natAbs i.1 + i.2.1.toNat < 2 * sfj i.2.1.natAbs i.1 + i.2.1.natAbs + 1 ∧ i.2.2 ∈ Icc (-↑sBX) ↑sBX -/ exact ⟨sft_lt _ _, this, by omega, (mem_product.1 (mem_product.1 (mem_filter.1 h).1).2).2⟩
        · rintro ⟨r, M, q⟩ h; refine (congrArg (‖·‖ ^ 2) (sum_congr rfl fun j _ => ?_)).le
          --> r : ℕ;  M q : ℤ;  h : (r, M, q) ∈ {i ∈ range sRB ×ˢ MS | i.1 < snr sNI i.2.1.natAbs};  j : ι
          --> x✝ : j ∈ s  ⊢ (long)
          have k : r < snr sNI M.natAbs := (mem_filter.1 h).2
          simp only [ff, mf, fA, fg, ssc, sfc, lt_irrefl, if_false, if_pos k, svt, if_pos (sft_lt _ _)]
          generalize sfj M.natAbs r = n
          --> n : ℕ  ⊢ (long)
          rw [show 2 * n + M.natAbs - (n + M.toNat) = n + (-M).toNat by omega, show ((n + M.toNat).factorial * (n + (-M).toNat).factorial : ℝ) = fac n * fac (n + M.natAbs) by
            obtain ⟨m, rfl | rfl⟩ := M.eq_nat_or_neg <;> simp [fac, mul_comm]]
          simp only [Complex.ofReal_mul, Complex.ofReal_pow, show (xx (x j) : ℂ) = _ from (Complex.mul_conj _).symm, ph]; ring
    _ = _ := by
        apply Complex.ofReal_injective; push_cast; simp only [e, ← Complex.mul_conj', map_sum, sum_mul_sum]
        --> ⊢ ∑ x_1 ∈ I, ∑ i ∈ s, ∑ j ∈ s, fg x_1.fst x_1.snd.fst x_1.snd.snd.1 x_1.snd.snd.2 (x i) * (starRingEnd ℂ) (fg x_1.fst x_1.snd.fst x_1.snd.snd.1 x_1.snd.snd.2 (x j)) = ∑ x_1 ∈ s, ∑ x_2 ∈ s, ∑ i ∈ I, fg i.fst i.snd.fst i.snd.snd.1 i.snd.snd.2 (x x_1) * (starRingEnd ℂ) (fg i.fst i.snd.fst i.snd.snd.1 i.snd.snd.2 (x x_2))
        rw [sum_comm]; /-> ⊢ ∑ y ∈ s, ∑ x_1 ∈ I, ∑ j ∈ s, fg x_1.fst x_1.snd.fst x_1.snd.snd.1 x_1.snd.snd.2 (x y) * … = … -/ exact sum_congr rfl fun _ _ => sum_comm
theorem All.self_le (x) : ∑ r ∈ range sRB, ∑ μ ∈ MS, ‖ff μ r x‖ ^ 2 ≤ 2 * Sf (xx x) := by simpa only [sum_singleton, KK_self] using F.sq_le {0} fun _ : ℕ => x
theorem All.KK_le {x y : Space} (hx : |x 2| ≤ 2.5) (hy : |y 2| ≤ 2.5) :
    KK x y ≤ ∑ t ∈ range sNB, bce t * Real.exp (-rt 2 t * ‖x - y‖ ^ 2) + (simg |x 2| + simg |y 2|) + ∑ t ∈ range sNB, bce t * (2 * |bep t|) := by
  simp only [simg, ← sum_add_distrib, ← mul_add]; refine sum_le_sum fun t ht => mul_le_mul_of_nonneg_left ?_ (abs_nonneg _)
  --> t : ℕ;  ht : t ∈ range sNB
  --> ⊢ Kp t x y * Be.tp sBX (skh t) (x.ofLp 2 - y.ofLp 2) ≤ Real.exp (-rt 2 t * ‖x - y‖ ^ 2) + (sga (4 * rt 2 t) 2.8 |x.ofLp 2| + sga (4 * rt 2 t) 2.8 |y.ofLp 2|) + 2 * |bep t|
  rw [mem_range] at ht; have p := F.tp t ht; have z := abs_sub (x 2) (y 2)
  --> ht : t < sNB;  p : 0 < rt 2 t;  z : |x.ofLp 2 - y.ofLp 2| ≤ |x.ofLp 2| + |y.ofLp 2|
  obtain ⟨a, b⟩ := F.kt ht (z := x 2 - y 2) (by linarith)
  --> a : gb (rt 2 t) 0 (x.ofLp 2 - y.ofLp 2) ≤ Be.tp sBX (skh t) (x.ofLp 2 - y.ofLp 2)
  --> b : Be.tp sBX (skh t) (x.ofLp 2 - y.ofLp 2) ≤ gb (rt 2 t) 0 (x.ofLp 2 - y.ofLp 2) + gb (rt 2 t) 5.6 |x.ofLp 2 - y.ofLp 2| + 2 * |bep t|
  replace a := (Real.exp_nonneg _).trans a
  --> a : 0 ≤ Be.tp sBX (skh t) (x.ofLp 2 - y.ofLp 2)
  have k : Kp t x y ≤ Real.exp (-(rt 2 t / 750) * xx (x - y)) := by
    rw [Kp, show 2 * bh t + 2 = 2 * (bh t + 1) from rfl]; grw [exp_odd]; simp only [← Real.exp_add, xx, ww_sub, Complex.normSq_sub, svt, if_pos ht]; apply le_of_eq; congr 1; /-> ⊢ -(rt 2 t / 750) * Complex.normSq (ww x) + -(rt 2 t / 750) * Complex.normSq (ww y) + rt 2 t / 750 * (2 * (ww x * (starRingEnd ℂ) (ww y)).re) = -(rt 2 t / 750) * (Complex.normSq (ww x) + Complex.normSq (ww y) - 2 * (ww x * (starRingEnd ℂ) (ww y)).re) -/ ring
  have i : gb (rt 2 t) 5.6 |x 2 - y 2| ≤ sga (4 * rt 2 t) 2.8 |x 2| + sga (4 * rt 2 t) 2.8 |y 2| := by
    have m {w : ℝ} (h : w ≤ 2.5) (k : |x 2 - y 2| ≤ 2 * w) : gb (rt 2 t) 5.6 |x 2 - y 2| ≤ sga (4 * rt 2 t) 2.8 w :=
      (gb_mono (b := 5.6) (w := 2 * w) p.le (by nlinarith only [h, k])).trans_eq (congrArg Real.exp (by ring))
    rcases le_total |x 2| |y 2| with h | h
    --> h : |x.ofLp 2| ≤ |y.ofLp 2|
    exacts [le_add_of_nonneg_of_le (Real.exp_nonneg _) (m hy (by linarith)), le_add_of_le_of_nonneg (m hx (by linarith)) (Real.exp_nonneg _)]
  grw [k, b, ← i]; rw [exp_split, add_assoc, add_assoc, mul_add]
  --> ⊢ Real.exp (-(rt 2 t / 750) * xx (x - y)) * gb (rt 2 t) 0 (x.ofLp 2 - y.ofLp 2) + Real.exp (-(rt 2 t / 750) * xx (x - y)) * (gb (rt 2 t) 5.6 |x.ofLp 2 - y.ofLp 2| + 2 * |bep t|) ≤ Real.exp (-(rt 2 t / 750) * xx (x - y)) * gb (rt 2 t) 0 ((x - y).ofLp 2) + (gb (rt 2 t) 5.6 |x.ofLp 2 - y.ofLp 2| + 2 * |bep t|)
  exact add_le_add le_rfl (mul_le_of_le_one_left (by unfold gb; positivity) (exp_le1 (by positivity) (xx_nn _)))
theorem All.vv_le (b : Bool) (y : Space) (hy : b → |y 2| ≤ 2.5) : vv b y ≤ (if b then VH y - Sf (xx y) - 39 * simg |y 2| else 0) - ∑ t ∈ range (sNB + sNW), ∑ a ∈ range 10, 4 * rc 3 t * gs (rt 3 t) (RR a) y := by
  unfold vv; split_ifs with hb; swap
  --> hb : ¬b = true
  --> ⊢ -skap (y.ofLp 2) ≤ 0 - ∑ t ∈ range (sNB + sNW), ∑ a ∈ range 10, 4 * rc 3 t * gs (rt 3 t) (RR a) y
  · rw [zero_sub, neg_le_neg_iff]; refine sum_le_sum fun t ht => sum_le_sum fun a _ => ?_
    --> t : ℕ;  ht : t ∈ range (sNB + sNW);  a : ℕ;  x✝ : a ∈ range 10
    --> ⊢ 4 * rc 3 t * gs (rt 3 t) (RR a) y ≤ 4 * rc 3 t * sga (rt 3 t) (nucz a) (y.ofLp 2)
    obtain ⟨p, q⟩ := F.c3 (mem_range.1 ht)
    --> p : 0 ≤ rc 3 t;  q : 0 < rt 3 t
    exact mul_le_mul_of_nonneg_left (mul_le_of_le_one_left (Real.exp_nonneg _) (exp_le1 (by positivity) (xx_nn _))) (by positivity)
  --> hb : b = true
  --> ⊢ Vs y - WW y - Sf (xx y) - (Be.tp sBX (sv sNB 0) (y.ofLp 2) + 39 * simg |y.ofLp 2|) ≤ … - …
  have e0 : ∑ j ∈ range (svJ sNB), Ag (svt sNB) j (xx y) * Be.tp sBX (sv sNB j) (y 2) = Be.tp sBX (sv sNB 0) (y 2) := by simp [svJ, svt, Ag]
  have e1 : ∑ g ∈ range sNW, ∑ a ∈ range 10, 4 * rc 3 (sNB + g) * gs (rt 3 (sNB + g)) (RR a) y = WW y := by
    rw [WW, sum_product]; /-> ⊢ … = ∑ x ∈ range sNW, ∑ y_1 ∈ range 10, 4 * rc 3 (sNB + (x, y_1).1) * gs (rt 4 (x, y_1).1) (RR (x, y_1).2) y -/ exact sum_congr rfl fun g hg => by rw [(F.L.2.2.1 g (mem_range.1 hg)).1]
  obtain ⟨H, hH⟩ : ∃ H : ℕ → ℕ → ℕ → ℝ, ∀ t j r, H t j r = Ag (svt t) j (xx y) * Be.tp sBX (fun q => skh t q * (bce t * shc r q)) (y 2) := ⟨_, fun _ _ _ => rfl⟩
  have e2 : VH y = ∑ t ∈ range sNB, ∑ j ∈ range (svJ t), ∑ r ∈ range (snr sNI 0), if sft 0 r = t ∧ sfj 0 r = j then H t j r else 0 := by
    rw [VH, dF_sum, sum_congr (s₁ := range sNB) rfl fun _ _ => sum_comm, sum_comm (s := range sNB)]; refine sum_congr rfl fun r hr => ?_
    --> r : ℕ;  hr : r ∈ range (snr sNI 0)
    --> ⊢ ∑ q ∈ Icc (-↑sBX) ↑sBX, ssc sNI 0 q.natAbs r * shc r q.natAbs * (ff (0, q) r y).re = ∑ x ∈ range sNB, ∑ x_1 ∈ range (svJ x), if sft 0 r = x ∧ sfj 0 r = x_1 then H x x_1 r else 0
    rw [mem_range] at hr
    --> hr : r < snr sNI 0
    have : sfj 0 r < svJ (sft 0 r) := by have := (F.L.2.2.2.2.1 0 (by omega) r hr).1; rw [svJ, if_pos (sft_lt _ _)]; /-> this : 2 * sfj 0 r + 0 < 2 * bh (sft 0 r) + 2  ⊢ sfj 0 r < bh (sft 0 r) + 1 -/ omega
    simp only [ite_and, sum_ite_irrel, sum_const_zero, sum_ite_eq, mem_range, sft_lt, this, if_true]
    --> ⊢ ∑ q ∈ Icc (-↑sBX) ↑sBX, ssc sNI 0 q.natAbs r * shc r q.natAbs * (ff (0, q) r y).re = H (sft 0 r) (sfj 0 r) r
    rw [hH, Be.tp, mul_sum]; refine sum_congr rfl fun q _ => ?_
    --> q : ℤ;  x✝ : q ∈ Icc (-↑sBX) ↑sBX
    --> ⊢ … = Ag (svt (sft 0 r)) (sfj 0 r) (xx y) * (skh (sft 0 r) q.natAbs * (bce (sft 0 r) * shc r q.natAbs) * Real.cos (↑q * dk * y.ofLp 2))
    have p := F.tp _ (sft_lt 0 r)
    --> p : 0 < rt 2 (sft 0 r)
    have c : sfc 0 r = (rt 2 (sft 0 r) / 750) ^ sfj 0 r / (sfj 0 r).factorial := by
      rw [sfc, if_pos hr, Real.sqrt_eq_iff_mul_self_eq (by unfold fac; positivity) (by positivity)]; simp only [fac, add_zero]; /-> ⊢ (rt 2 (sft 0 r) / 750) ^ (2 * sfj 0 r) / (↑(sfj 0 r).factorial * ↑(sfj 0 r).factorial) = … * ((rt 2 (sft 0 r) / 750) ^ sfj 0 r / ↑(sfj 0 r).factorial) -/ ring
    simp only [ff, mf, ph_zero, one_mul, Complex.re_ofReal_mul, ek_re, fA, Int.natAbs_zero, c, Ag, svt, if_pos (sft_lt _ _)]
    --> ⊢ … * (ssc sNI 0 q.natAbs r * ((rt 2 (sft 0 r) / 750) ^ sfj 0 r / ↑(sfj 0 r).factorial) * (xx y ^ sfj 0 r * Real.exp (-(rt 2 (sft 0 r) / 750) * xx y)) * Real.cos (↑q * dk * y.ofLp 2)) = (rt 2 (sft 0 r) / 750) ^ sfj 0 r / ↑(sfj 0 r).factorial * (xx y ^ sfj 0 r * Real.exp (-(rt 2 (sft 0 r) / 750) * xx y)) * …
    rw [← mul_assoc (skh _ _), mul_comm (skh _ _), ← ssc_sq]; /-> ⊢ … = … * (ssc sNI 0 q.natAbs r ^ 2 * shc r q.natAbs * Real.cos (↑q * dk * y.ofLp 2)) -/ ring
  have e3 {t} (ht : t < sNB) (j) : Ag (svt t) j (xx y) * Be.tp sBX (sv t j) (y 2) = (∑ r ∈ range (snr sNI 0), if sft 0 r = t ∧ sfj 0 r = j then H t j r else 0) -
      if j = 0 then ∑ a ∈ range 10, 4 * rc 3 t * (Ag (svt t) j (xx y) * Be.tp sBX (skh t) (y 2 - RR a)) else 0 := by
    simp only [hH, Be.tp, sv, if_pos ht, mul_sub (skh _ _), sub_mul, sum_sub_distrib, mul_sub (Ag _ _ _)]; refine congrArg₂ _ ?_ ?_
    --> ⊢ Ag (svt t) j (xx y) * ∑ x ∈ Icc (-↑sBX) ↑sBX, (skh t x.natAbs * ∑ r ∈ range (snr sNI 0), if sft 0 r = t ∧ sfj 0 r = j then bce t * shc r x.natAbs else 0) * Real.cos (↑x * dk * y.ofLp 2) = ∑ x ∈ range (snr sNI 0), if sft 0 x = t ∧ sfj 0 x = j then Ag (svt t) j (xx y) * ∑ x_1 ∈ Icc (-↑sBX) ↑sBX, skh t x_1.natAbs * (bce t * shc x x_1.natAbs) * Real.cos (↑x_1 * dk * y.ofLp 2) else 0
    · simp only [mul_sum, sum_mul]; rw [sum_comm]; /-> ⊢ ∑ y_1 ∈ range (snr sNI 0), ∑ x ∈ Icc (-↑sBX) ↑sBX, Ag (svt t) j (xx y) * ((skh t x.natAbs * if sft 0 y_1 = t ∧ sfj 0 y_1 = j then bce t * shc y_1 x.natAbs else 0) * Real.cos (↑x * dk * y.ofLp 2)) = ∑ x ∈ range (snr sNI 0), if sft 0 x = t ∧ sfj 0 x = j then ∑ i ∈ Icc (-↑sBX) ↑sBX, Ag (svt t) j (xx y) * (skh t i.natAbs * (bce t * shc x i.natAbs) * Real.cos (↑i * dk * y.ofLp 2)) else 0 -/ exact sum_congr rfl fun r _ => by split_ifs <;> simp
    --> ⊢ Ag (svt t) j (xx y) * ∑ x ∈ Icc (-↑sBX) ↑sBX, (skh t x.natAbs * if j = 0 then 4 * rc 3 t * ∑ a ∈ range 10, Real.cos (↑x.natAbs * sdk * nucz a) else 0) * Real.cos (↑x * dk * y.ofLp 2) = if j = 0 then ∑ x ∈ range 10, 4 * rc 3 t * (Ag (svt t) j (xx y) * ∑ x_1 ∈ Icc (-↑sBX) ↑sBX, skh t x_1.natAbs * Real.cos (↑x_1 * dk * (y.ofLp 2 - RR x))) else 0
    split_ifs; swap; /-> h✝ : ¬j = 0  ⊢ Ag (svt t) j (xx y) * ∑ x ∈ Icc (-↑sBX) ↑sBX, skh t x.natAbs * 0 * Real.cos (↑x * dk * y.ofLp 2) = 0 -/ simp
    --> h✝ : j = 0
    --> ⊢ Ag (svt t) j (xx y) * ∑ x ∈ Icc (-↑sBX) ↑sBX, skh t x.natAbs * (4 * rc 3 t * …) * Real.cos (↑x * dk * y.ofLp 2) = …
    simp only [← mul_sum]; rw [sum_comm, mul_left_comm, mul_sum _ _ (4 * _)]; refine congrArg _ (sum_congr rfl fun q _ => ?_)
    --> q : ℤ;  x✝ : q ∈ Icc (-↑sBX) ↑sBX
    --> ⊢ skh t q.natAbs * (4 * rc 3 t * ∑ a ∈ range 10, Real.cos (↑q.natAbs * sdk * nucz a)) * Real.cos (↑q * dk * y.ofLp 2) = 4 * rc 3 t * ∑ x ∈ range 10, skh t q.natAbs * Real.cos (↑q * dk * (y.ofLp 2 - RR x))
    have : ∑ a ∈ range 10, Real.sin (q * dk * RR a) = 0 := by have := RR_neg fun R => Real.sin (q * dk * R); simp at this; /-> this : -∑ x ∈ range 10, Real.sin (↑q * dk * RR x) = ∑ a ∈ range 10, Real.sin (↑q * dk * RR a) -/ linarith
    simp only [mul_sub, Real.cos_sub, ← mul_sum, sum_add_distrib, this, show sdk = dk from rfl, show nucz = RR from rfl, cos_nat]; /-> ⊢ skh t q.natAbs * (4 * rc 3 t * ∑ x ∈ range 10, Real.cos (↑q * dk * RR x)) * Real.cos (↑q * dk * y.ofLp 2) = 4 * rc 3 t * (skh t q.natAbs * (Real.cos (↑q * dk * y.ofLp 2) * ∑ i ∈ range 10, Real.cos (↑q * dk * RR i) + Real.sin (↑q * dk * y.ofLp 2) * 0)) -/ ring
  have e4 : ∑ t ∈ range sNB, ∑ j ∈ range (svJ t), Ag (svt t) j (xx y) * Be.tp sBX (sv t j) (y 2) ≤ VH y - ∑ t ∈ range sNB, ∑ a ∈ range 10, 4 * rc 3 t * gs (rt 3 t) (RR a) y := by
    rw [e2, ← sum_sub_distrib]; refine sum_le_sum fun t ht => ?_
    --> t : ℕ;  ht : t ∈ range sNB
    --> ⊢ … ≤ (∑ j ∈ range (svJ t), ∑ r ∈ range (snr sNI 0), if sft 0 r = t ∧ sfj 0 r = j then H t j r else 0) - …
    rw [mem_range] at ht; obtain ⟨e, -, p⟩ := F.L.2.1 t ht
    --> ht : t < sNB;  e : rt 3 t = rt 2 t;  p : 0 ≤ rc 3 t
    simp only [e3 ht, sum_sub_distrib, sum_ite_eq']; rw [if_pos (by simp [svJ, ht])]
    --> ⊢ (∑ x ∈ range (svJ t), ∑ r ∈ range (snr sNI 0), if sft 0 r = t ∧ sfj 0 r = x then H t x r else 0) - ∑ x ∈ range 10, 4 * rc 3 t * (Ag (svt t) 0 (xx y) * Be.tp sBX (skh t) (y.ofLp 2 - RR x)) ≤ (∑ x ∈ range (svJ t), ∑ r ∈ range (snr sNI 0), if sft 0 r = t ∧ sfj 0 r = x then H t x r else 0) - …
    refine sub_le_sub_left (sum_le_sum fun a ha => mul_le_mul_of_nonneg_left ?_ (by positivity)) _
    --> a : ℕ;  ha : a ∈ range 10
    --> ⊢ gs (rt 3 t) (RR a) y ≤ Ag (svt t) 0 (xx y) * Be.tp sBX (skh t) (y.ofLp 2 - RR a)
    have : (a : ℝ) ≤ 9 := mod_cast Nat.le_of_lt_succ (mem_range.1 ha)
    refine le_trans (by simp [gs, Ag, svt, ht, gb, e]) (mul_le_mul_of_nonneg_left (F.kt ht ?_).1 (Ag_nn (F.vt t) (xx_nn y) 0))
    --> ⊢ |y.ofLp 2 - RR a| ≤ 5
    have := abs_le.1 (hy hb); rw [abs_le, RR]; /-> this : -2.5 ≤ y.ofLp 2 ∧ y.ofLp 2 ≤ 2.5  ⊢ -5 ≤ y.ofLp 2 - (0.28 * ↑a - 1.26) ∧ y.ofLp 2 - (0.28 * ↑a - 1.26) ≤ 5 -/ constructor <;> linarith [a.cast_nonneg (α := ℝ)]
  rw [Vs, sum_range_succ, e0, sum_range_add, e1]; /-> ⊢ ∑ x ∈ range sNB, ∑ j ∈ range (svJ x), Ag (svt x) j (xx y) * Be.tp sBX (sv x j) (y.ofLp 2) + Be.tp sBX (sv sNB 0) (y.ofLp 2) - WW y - Sf (xx y) - … ≤ … - (∑ x ∈ range sNB, ∑ a ∈ range 10, 4 * rc 3 x * gs (rt 3 x) (RR a) y + WW y) -/ linarith
theorem All.point (x : QM.Config 40) (s : Fin 40 → Bool) (h1 : ∀ i j, i ≠ j → x i ≠ x j) (h2 : ∀ i a, x i ≠ RS a) (hs : ∀ i, s i → |x i 2| ≤ 2.5) :
    sLow + (∑ r ∈ range sRB, ∑ μ ∈ MS, ‖(∑ i, if s i then ff μ r (x i) else 0) - dF μ r‖ ^ 2) / 2 + ∑ i, (vv (s i) (x i) - hdy (x i)) ≤ VV x := by
  obtain ⟨y2, z2, z3, -, -, J2, J3, -⟩ := F.L.1
  --> y2 : ry 2 = 0;  z2 : rz 2 = 1;  z3 : rz 3 = -1;  J2 : rJ 2 = sNB + sNO;  J3 : rJ 3 = sNB + sNW + sNO
  have o := (show QM.PosKernel KL from .sum fun j hj => (QM.posKernel_gaussian ((rad_ok F.B 2 (by omega)).1 _ (by simp at hj; omega)).le).const_mul
    (neg_nonneg.2 (F.L.2.2.2.1 j (mem_range.1 hj)).2.2)).onsager x (range 10) (fun _ => 4) RS
  --> o : ∑ i, (∑ a ∈ range 10, 4 * KL (x i) (RS a) - KL (x i) (x i) / 2) - (∑ a ∈ range 10, ∑ b ∈ range 10, 4 * KL (RS a) (RS b) * 4) / 2 ≤ ∑ i, ∑ j < i, KL (x i) (x j)
  have o1 (y) : KL y y = ∑ j ∈ range sNO, -rc 2 (sNB + j) := by simp [KL]
  have o2 (a b) : 4 * KL (RS a) (RS b) * 4 = 16 * ∑ j ∈ range sNO, -rc 2 (sNB + j) * sga (rt 2 (sNB + j)) (nucz a) (nucz b) := by
    simp only [KL, norm_sub_rev (RS a), gs_eq, gs, show xx (RS b) = 0 by simp [xx_eq, RS], mul_zero, Real.exp_zero, one_mul]; rw [mul_right_comm]; /-> ⊢ 4 * 4 * ∑ x ∈ range sNO, -rc 2 (sNB + x) * Real.exp (-rt 2 (sNB + x) * ((RS b).ofLp 2 - RR a) ^ 2) = … -/ exact congrArg₂ _ (by norm_num) rfl
  have n (i) : vv (s i) (x i) - hdy (x i) + 40 * rB 3 + ∑ a ∈ range 10, 4 * (1 / ‖x i - RS a‖) ≤
      (if s i then VH (x i) - Sf (xx (x i)) - 39 * simg |x i 2| else 0) + ∑ a ∈ range 10, 4 * KL (x i) (RS a) := by
    have : ∑ a ∈ range 10, (4 * rB 3 + 4 * (1 / ‖x i - RS a‖)) ≤ ∑ a ∈ range 10, (4 * ry 3 * (1 / ‖x i - RS a‖ ^ 2) + ∑ t ∈ range (sNB + sNW), 4 * rc 3 t * gs (rt 3 t) (RR a) (x i) + 4 * KL (x i) (RS a)) := sum_le_sum fun a _ => by
      --> a : ℕ;  x✝ : a ∈ range 10
      --> ⊢ 4 * rB 3 + 4 * (1 / ‖x i - RS a‖) ≤ 4 * ry 3 * (1 / ‖x i - RS a‖ ^ 2) + ∑ t ∈ range (sNB + sNW), 4 * rc 3 t * gs (rt 3 t) (RR a) (x i) + 4 * KL (x i) (RS a)
      have := (rad_ok F.B 3 (by omega)).2.2 _ (norm_sub_pos_iff.2 (h2 i a))
      --> this : rB 3 ≤ ry 3 / ‖x i - RS a‖ ^ 2 + rz 3 / ‖x i - RS a‖ + ∑ j ∈ range (rJ 3), rc 3 j * Real.exp (-rt 3 j * ‖x i - RS a‖ ^ 2)
      rw [J3, sum_range_add, show ∑ j ∈ range sNO, rc 3 (sNB + sNW + j) * _ = KL (x i) (RS a) from sum_congr rfl fun j hj => by simp only [F.L.2.2.2.1 j (mem_range.1 hj)]] at this
      --> this : rB 3 ≤ … + (∑ x_1 ∈ range (sNB + sNW), rc 3 x_1 * Real.exp (-rt 3 x_1 * ‖x i - RS a‖ ^ 2) + KL (x i) (RS a))
      simp only [gs_eq] at this; simp only [mul_assoc, ← mul_sum]; rw [z3] at this; /-> this : rB 3 ≤ ry 3 / ‖x i - RS a‖ ^ 2 + -1 / ‖x i - RS a‖ + (∑ x_1 ∈ range (sNB + sNW), rc 3 x_1 * gs (rt 3 x_1) (RR a) (x i) + KL (x i) (RS a))  ⊢ 4 * rB 3 + 4 * (1 / ‖x i - RS a‖) ≤ 4 * (ry 3 * (1 / ‖x i - RS a‖ ^ 2)) + 4 * ∑ i_1 ∈ range (sNB + sNW), rc 3 i_1 * gs (rt 3 i_1) (RR a) (x i) + 4 * KL (x i) (RS a) -/ linear_combination 4 * this
    simp only [sum_add_distrib] at this; rw [sum_comm, sum_const, card_range, nsmul_eq_mul, ← hdy] at this; push_cast at this; /-> this : 10 * (4 * rB 3) + ∑ x_1 ∈ range 10, 4 * (1 / ‖x i - RS x_1‖) ≤ hdy (x i) + ∑ y ∈ range (sNB + sNW), ∑ x_1 ∈ range 10, 4 * rc 3 y * gs (rt 3 y) (RR x_1) (x i) + ∑ x_1 ∈ range 10, 4 * KL (x i) (RS x_1) -/ linarith [F.vv_le (s i) (x i) (hs i)]
  have ee : ∑ i, ∑ j ∈ Iio i, (((if s i then (if s j then KK (x i) (x j) else 0) / 2 - simg |x i 2| else 0) + if s j then (if s i then KK (x j) (x i) else 0) / 2 - simg |x j 2| else 0)
      + KL (x i) (x j) + (rB 2 - ∑ t ∈ range sNB, bce t * (2 * |bep t|))) ≤ ∑ i, ∑ j ∈ Iio i, 1 / ‖x i - x j‖ := sum_le_sum fun i _ => sum_le_sum fun j hj => by
    --> i : Fin 40;  x✝ : i ∈ univ;  j : Fin 40;  hj : j ∈ Iio i
    --> ⊢ ((if s i = true then (if s j = true then KK (x i) (x j) else 0) / 2 - simg |(x i).ofLp 2| else 0) + if s j = true then (if s i = true then KK (x j) (x i) else 0) / 2 - simg |(x j).ofLp 2| else 0) + KL (x i) (x j) + (rB 2 - ∑ t ∈ range sNB, bce t * (2 * |bep t|)) ≤ 1 / ‖x i - x j‖
    have := (rad_ok F.B 2 (by omega)).2.2 _ (norm_sub_pos_iff.2 (h1 i j (mem_Iio.1 hj).ne'))
    --> this : rB 2 ≤ ry 2 / ‖x i - x j‖ ^ 2 + rz 2 / ‖x i - x j‖ + ∑ j_1 ∈ range (rJ 2), rc 2 j_1 * Real.exp (-rt 2 j_1 * ‖x i - x j‖ ^ 2)
    rw [J2, sum_range_add, y2, z2, zero_div, show ∑ t ∈ range sNO, rc 2 (sNB + t) * _ = -KL (x i) (x j) by simp [KL],
      show ∑ t ∈ range sNB, rc 2 t * Real.exp (-rt 2 t * ‖x i - x j‖ ^ 2) = -∑ t ∈ range sNB, bce t * Real.exp (-rt 2 t * ‖x i - x j‖ ^ 2) by
        rw [← sum_neg_distrib]; exact sum_congr rfl fun t ht => by rw [bce, abs_of_nonpos (F.L.2.1 t (mem_range.1 ht)).2.1]; ring] at this
    --> this : rB 2 ≤ 0 + 1 / ‖x i - x j‖ + (-∑ t ∈ range sNB, bce t * Real.exp (-rt 2 t * ‖x i - x j‖ ^ 2) + -KL (x i) (x j))
    have p (z) : 0 ≤ simg z := by unfold simg bce sga; /-> ⊢ 0 ≤ ∑ t ∈ range sNB, |rc 2 t| * Real.exp (-(4 * rt 2 t) * (z - 2.8) ^ 2) -/ positivity
    have p1 : 0 ≤ ∑ t ∈ range sNB, bce t * Real.exp (-rt 2 t * ‖x i - x j‖ ^ 2) + ∑ t ∈ range sNB, bce t * (2 * |bep t|) := by unfold bce; /-> ⊢ 0 ≤ ∑ t ∈ range sNB, |rc 2 t| * … + ∑ t ∈ range sNB, |rc 2 t| * (2 * |bep t|) -/ positivity
    by_cases b : s i ∧ s j
    --> b : s i = true ∧ s j = true
    · simp only [b, if_true, KK_symm (x i)]; /-> ⊢ KK (x i) (x j) / 2 - simg |(x i).ofLp 2| + (KK (x i) (x j) / 2 - simg |(x j).ofLp 2|) + KL (x i) (x j) + … ≤ 1 / ‖x i - x j‖ -/ linarith [F.KK_le (hs i b.1) (hs j b.2)]
    --> b : ¬(s i = true ∧ s j = true)
    · split_ifs <;> first | exact absurd ⟨‹_›, ‹_›⟩ b | linarith [p |x i 2|, p |x j 2|]
  rw [sum_congr rfl fun _ _ => sum_add_distrib, sum_add_distrib, pair_const, sum_congr rfl fun _ _ => sum_add_distrib, sum_add_distrib,
    sum_pairs fun i j => if s i then (if s j then KK (x i) (x j) else 0) / 2 - simg |x i 2| else 0] at ee
  --> ee : ((∑ i, ∑ j, if s i = true then … else 0) - ∑ i, if s i = true then (if s i = true then KK (x i) (x i) else 0) / 2 - simg |(x i).ofLp 2| else 0) + ∑ x_1, ∑ x_2 < x_1, KL (x x_1) (x x_2) + ↑40 * (↑40 - 1) / 2 * … ≤ ∑ i, ∑ j < i, 1 / ‖x i - x j‖
  simp +contextual only [if_true, KK_self] at ee
  --> ee : ((∑ x_1, ∑ x_2, if s x_1 = true then (if s x_2 = true then KK (x x_1) (x x_2) else 0) / 2 - simg |(x x_1).ofLp 2| else 0) - ∑ x_1, if s x_1 = true then 2 * Sf (xx (x x_1)) / 2 - simg |(x x_1).ofLp 2| else 0) + … + … ≤ ∑ i, ∑ j < i, 1 / ‖x i - x j‖
  simp only [sum_ite_irrel, sum_const_zero] at ee
  --> ee : ((∑ x_1, if s x_1 = true then ∑ x_2, (… - simg |(x x_1).ofLp 2|) else 0) - …) + … + … ≤ ∑ i, ∑ j < i, 1 / ‖x i - x j‖
  simp only [← sum_filter, sum_sub_distrib, ← sum_div, sum_const, card_univ, Fintype.card_fin, nsmul_eq_mul, ← mul_sum] at ee
  --> ee : (∑ i with s i = true, ∑ a with s a = true, KK (x i) (x a)) / 2 - ↑40 * ∑ i with s i = true, simg |(x i).ofLp 2| - ((2 * ∑ i with s i = true, Sf (xx (x i))) / 2 - ∑ i with s i = true, simg |(x i).ofLp 2|) + … + … ≤ ∑ i, ∑ j < i, 1 / ‖x i - x j‖
  replace n := sum_le_sum fun i (_ : i ∈ univ) => n i
  --> n : ∑ i, (… + …) ≤ ∑ i, (… + ∑ a ∈ range 10, 4 * KL (x i) (RS a))
  simp only [sum_add_distrib, ← sum_filter, sum_sub_distrib, sum_const, card_univ, Fintype.card_fin, nsmul_eq_mul, ← mul_sum, o1, o2] at n o
  --> n : ∑ x_1, vv (s x_1) (x x_1) - ∑ x_1, hdy (x x_1) + ↑40 * (40 * rB 3) + 4 * ∑ i, ∑ i_1 ∈ range 10, 1 / ‖x i - RS i_1‖ ≤ ∑ x_1 with s x_1 = true, VH (x x_1) - ∑ x_1 with s x_1 = true, Sf (xx (x x_1)) - 39 * ∑ i with s i = true, simg |(x i).ofLp 2| + 4 * ∑ i, ∑ i_1 ∈ range 10, KL (x i) (RS i_1)
  --> o : 4 * ∑ i, ∑ i_1 ∈ range 10, KL (x i) (RS i_1) - ↑40 * ((∑ j ∈ range sNO, -rc 2 (sNB + j)) / 2) - (16 * ∑ i ∈ range 10, ∑ i_1 ∈ range 10, ∑ j ∈ range sNO, -rc 2 (sNB + j) * sga (rt 2 (sNB + j)) (nucz i) (nucz i_1)) / 2 ≤ ∑ i, ∑ j < i, KL (x i) (x j)
  have q := F.sq_le {i | s i} x
  --> q : ∑ r ∈ range sRB, ∑ μ ∈ MS, ‖∑ i with s i = true, ff μ r (x i)‖ ^ 2 ≤ ∑ i with s i = true, ∑ j with s j = true, KK (x i) (x j)
  have e (z : ℂ) (d : ℝ) : ‖z - d‖ ^ 2 = ‖z‖ ^ 2 - 2 * (d * z.re) + d * d := by simp [nsq]; /-> ⊢ (z.re - d) ^ 2 + z.im ^ 2 = z.re ^ 2 + z.im ^ 2 - 2 * (d * z.re) + d * d -/ ring
  have e1 : ∑ r ∈ range sRB, ∑ μ ∈ MS, dF μ r * (∑ i with s i, ff μ r (x i)).re = ∑ i with s i, VH (x i) := by
    simp only [Complex.re_sum, mul_sum]; rw [sum_congr rfl fun _ _ => sum_comm, sum_comm]; /-> ⊢ ∑ y with s y = true, ∑ x_1 ∈ range sRB, ∑ x_2 ∈ MS, dF x_2 x_1 * (ff x_2 x_1 (x y)).re = ∑ i with s i = true, VH (x i) -/ rfl
  have e2 : ∑ r ∈ range sRB, ∑ μ ∈ MS, dF μ r * dF μ r = ∑ r ∈ range (snr sNI 0), ∑ q ∈ range (sBX + 1), two q * (bce (sft 0 r) * skh (sft 0 r) q * shc r q ^ 2) := by
    rw [dF_sum]; refine sum_congr rfl fun r hr => ?_
    --> r : ℕ;  hr : r ∈ range (snr sNI 0)
    --> ⊢ ∑ q ∈ Icc (-↑sBX) ↑sBX, ssc sNI 0 q.natAbs r * shc r q.natAbs * dF (0, q) r = …
    rw [← sum_two]; /-> ⊢ … = ∑ q ∈ Icc (-↑sBX) ↑sBX, bce (sft 0 r) * skh (sft 0 r) q.natAbs * shc r q.natAbs ^ 2 -/ exact sum_congr rfl fun q _ => by rw [dF, if_pos ⟨rfl, mem_range.1 hr⟩, ← ssc_sq]; /-> q : ℤ;  x✝ : q ∈ Icc (-↑sBX) ↑sBX  ⊢ … * (ssc sNI 0 (0, q).2.natAbs r * shc r (0, q).2.natAbs) = ssc sNI 0 q.natAbs r ^ 2 * shc r q.natAbs ^ 2 -/ ring
  rw [VV_eq, Enn, sLow]; simp only [e, ← sum_filter, sum_add_distrib, sum_sub_distrib, ← mul_sum, e1, e2]
  push_cast at ee n o; /-> ee : … - 40 * … - … + … + 40 * (40 - 1) / 2 * … ≤ ∑ i, ∑ j < i, 1 / ‖x i - x j‖;  n : … + 40 * (40 * rB 3) + … ≤ …;  o : … - 40 * … - … ≤ ∑ i, ∑ j < i, KL (x i) (x j)  ⊢ (long) -/ linarith
end Be
end
end

-- Module SigB
section
set_option maxHeartbeats 400000
set_option autoImplicit false
noncomputable section
namespace Be
open Finset Numerics
theorem rcg {n} {f g : ℕ → ℝ} (h : ∀ i < n, f i = g i) : ∑ i ∈ range n, f i = ∑ i ∈ range n, g i := sum_congr rfl fun i hi => h i (mem_range.1 hi)
theorem skip0 (a b : ℝ) : (if a = 0 then 0 else a * b) = a * b := by split_ifs with h <;> simp [h]
theorem sa0 {i r l n} (h : sNR ≤ r ∨ snN i ≤ n) : sa i r l n = 0 := if_neg (by omega)
def Y1 (i r j l m qp qn p : ℕ) : ℝ := ∑ t ∈ range sRB, sE (m - l) (l - m) qp qn i r j t * (ssc j (dst m l) (qp + qn) t * sH i r j t l m p)
def Ym (i j l m qp qn n p : ℕ) : ℝ := ∑ r ∈ range sNR, sa (sbar i) r l n * Y1 i r j l m qp qn p
def Inn (i j l n p c d : ℕ) : ℝ := (1 + spar l 0) * two (j - i) * ∑ m ∈ range sLH, ∑ a ∈ range sNK, Ym i j l m (a - c) (c - a) n p * Gs i j m a c d + sXt i j l n p c d
theorem EE_dd (m a l c i r j t) : EE (dd ((m, a), (l, c))) (i, r) (j, t) = sE (m - l) (l - m) (a - c) (c - a) i r j t := by simp [EE, dd]
theorem Ym_ne {i j l m a c n p} (h : Ym i j l m (a - c) (c - a) n p ≠ 0) : m ≤ l + sMM ∧ l ≤ m + sMM ∧ a < c + sqr (i / 2) ∧ c < a + sqr (i / 2) := by
  by_contra z
  --> z : ¬(m ≤ l + sMM ∧ l ≤ m + sMM ∧ a < c + sqr (i / 2) ∧ c < a + sqr (i / 2))  ⊢ False
  exact h (sum_eq_zero fun r _ => mul_eq_zero_of_right _ (sum_eq_zero fun t _ => by rw [← EE_dd, EE_zero _ (by simp only [dd]; omega), zero_mul]))
theorem sG_ne {i j m c d} (hi : i < sNI) (hj : i < sND ∨ sND ≤ j) (h : sG i j m c d ≠ 0) : swl i m ≤ c ∧ c < swh i m ∧ swl i m ≤ d ∧ d < swh i m := by
  by_cases z : sND ≤ j
  --> z : sND ≤ j
  · rw [sG_cov hi z] at h; have := sU_ne hi (left_ne_zero_of_mul h); /-> h : sU i m d c * su j m d ≠ 0;  this : swl i m ≤ d ∧ d < swh i m ∧ swl i m ≤ c ∧ c < swh i m -/ omega
  --> z : ¬sND ≤ j
  obtain ⟨x, -, e⟩ := exists_ne_zero_of_sum_ne_zero h
  --> x : ℕ;  e : sU i m (swl i m + x) c * sU j m (swl i m + x) d ≠ 0
  have := szs_ok; have := sU_ne hi (left_ne_zero_of_mul e); have := sU_ne (by omega) (right_ne_zero_of_mul e); have := win_ok i m; have := win_ok j m; omega
theorem Inn0 {i j l n p c d} (hp : p < sNL) (h : snN (sbar i) ≤ n ∨ snN (sbar j) ≤ p) : Inn i j l n p c d = 0 := by
  rcases h with h | h
  --> h : snN (sbar i) ≤ n
  · simp [Inn, Ym, sXt, sa0 (.inr h)]
  --> h : snN (sbar j) ≤ p
  have : j < sNI := by by_contra z; rw [(sbar_ok j).2.2 (by omega)] at h; have := szs_ok; unfold snN at h; /-> h : min sNL (if j < sND then 1 else if j < sNI then snd j else sNL) ≤ p;  z : ¬j < sNI;  this : sNI = 2 * sNC ∧ sND % 2 = 0 ∧ sND ≤ sNI ∧ sNK = 2 * sK0 + 1 ∧ sNR ≤ sRB ∧ 0 < sNB ∧ sLH + sNK + sSQ ≤ sBX  ⊢ False -/ split_ifs at h <;> omega
  simp [Inn, Ym, Y1, sH, sg, this, sXt, sa0 (.inr h)]
theorem snN_d {i} (h : i < sND) (z : 0 < sNL) : sbar i < sND ∧ snN (sbar i) = 1 := by
  have := szs_ok; have := sbar_ok i; /-> this✝ : sNI = 2 * sNC ∧ sND % 2 = 0 ∧ sND ≤ sNI ∧ sNK = 2 * sK0 + 1 ∧ sNR ≤ sRB ∧ 0 < sNB ∧ sLH + sNK + sSQ ≤ sBX;  this : sbar i / 2 = i / 2 ∧ (i < sNI → sbar i ≠ i) ∧ (sNI ≤ i → sbar i = i) -/ rw [snN, if_pos] <;> omega
theorem sU_d {i} (h : i < sND) (l k) (f : ℕ → ℝ) : ∑ c ∈ range sNK, sU i l k c * f c =
    if swl 0 l ≤ k ∧ k < swh 0 l then ∑ t ∈ range (swh 0 l - swl 0 l), sU i l k (swl 0 l + t) * f (swl 0 l + t) else 0 := by
  have := szs_ok; have := win_ok i l
  --> this✝ : sNI = 2 * sNC ∧ sND % 2 = 0 ∧ sND ≤ sNI ∧ sNK = 2 * sK0 + 1 ∧ sNR ≤ sRB ∧ 0 < sNB ∧ sLH + sNK + sSQ ≤ sBX
  --> this : sK0 - sPK l ≤ swl i l ∧ swh i l ≤ sK0 + sPK l + 1 ∧ swh i l ≤ sNK ∧ (i < sND → swl i l = swl 0 l ∧ swh i l = swh 0 l)
  split_ifs with z
  --> z : swl 0 l ≤ k ∧ k < swh 0 l
  --> ⊢ ∑ c ∈ range sNK, sU i l k c * f c = ∑ t ∈ range (swh 0 l - swl 0 l), sU i l k (swl 0 l + t) * f (swl 0 l + t)
  · exact sum_win _ _ fun c e => by have := sU_ne (by omega) (left_ne_zero_of_mul e); /-> c : ℕ;  e : sU i l k c * f c ≠ 0;  this : swl i l ≤ k ∧ k < swh i l ∧ swl i l ≤ c ∧ c < swh i l  ⊢ c < sNK ↔ swl 0 l ≤ c ∧ c < swl 0 l + (swh 0 l - swl 0 l) -/ omega
  --> z : ¬(swl 0 l ≤ k ∧ k < swh 0 l)  ⊢ ∑ c ∈ range sNK, sU i l k c * f c = 0
  · exact sum_eq_zero fun c _ => by by_contra e; have := sU_ne (by omega) (left_ne_zero_of_mul e); /-> c : ℕ;  x✝ : c ∈ range sNK;  e : ¬sU i l k c * f c = 0;  this : swl i l ≤ k ∧ k < swh i l ∧ swl i l ≤ c ∧ c < swh i l  ⊢ False -/ omega
theorem sU_c {i k} (h : sND ≤ i) (hk : k < sNK) (l) (f : ℕ → ℝ) : ∑ c ∈ range sNK, sU (sbar i) l k c * f c = su (sbar i) l k * f k := by
  have := szs_ok; have := sbar_ok i; simp [sU, show ¬sbar i < sND by omega, hk]
theorem m_win (i j l n p c d) : ∑ m ∈ range sLH, ∑ a ∈ range sNK, Ym i j l m (a - c) (c - a) n p * Gs i j m a c d =
    ∑ t ∈ range (min sLH (l + sMM + 1) - (l - sMM)), ∑ a ∈ range sNK, Ym i j l (l - sMM + t) (a - c) (c - a) n p * Gs i j (l - sMM + t) a c d :=
  sum_win _ _ fun m h => by obtain ⟨a, -, e⟩ := exists_ne_zero_of_sum_ne_zero h; have := Ym_ne (left_ne_zero_of_mul e); /-> a : ℕ;  e : Ym i j l m (a - c) (c - a) n p * Gs i j m a c d ≠ 0;  this : m ≤ l + sMM ∧ l ≤ m + sMM ∧ a < c + sqr (i / 2) ∧ c < a + sqr (i / 2)  ⊢ m < sLH ↔ l - sMM ≤ m ∧ m < l - sMM + (min sLH (l + sMM + 1) - (l - sMM)) -/ omega
variable (F : TN.Facts)
include F
theorem row_ok {m c} (hm : m < sLH) (h : swl 0 m ≤ c ∧ c < swh 0 m) : srl (srow m + (c - swl 0 m)) 0 = m ∧ srl (srow m + (c - swl 0 m)) 1 = c := by
  have := F.1 m hm (c - swl 0 m) (by omega); /-> this : srl (srow m + (c - swl 0 m)) 0 = m ∧ srl (srow m + (c - swl 0 m)) 1 = swl 0 m + (c - swl 0 m) -/ omega
theorem sY1_eq {j l m p} (hj : j < sNI + 1) (hm : m < sLH) (h : l ≤ m + sMM) (hp : p < snN (sbar j)) (hP : p < sPN l) :
    sok (scol j + p) l (m + sMM - l) = 1 ∧ ∀ i r qp qn, sY1 i r (scol j + p) l (m + sMM - l) qp qn = Y1 i r j l m qp qn p := by
  obtain ⟨a, b, -⟩ := F.2.1 j hj p hp
  --> a : scj (scol j + p) 0 = j;  b : scj (scol j + p) 1 = p
  have e : l + (m + sMM - l) - sMM = m := by omega
  have ok : sok (scol j + p) l (m + sMM - l) = 1 := if_pos (by omega)
  refine ⟨ok, fun i r qp qn => ?_⟩
  --> i r qp qn : ℕ
  rw [Y1, sum_cut (snr j (dst m l)) (by have := szs_ok; unfold snr; split_ifs <;> omega) fun t h => by
    --> t : ℕ;  h : snr j (dst m l) ≤ t
    --> ⊢ sE (m - l) (l - m) qp qn i r j t * (ssc j (dst m l) (qp + qn) t * sH i r j t l m p) = 0
    by_cases z : j < sNI
    --> z : j < sNI
    · rw [snr, if_pos z] at h; /-> h : sNR ≤ t -/ simp [sH, sg, z, sa0 (.inl h)]
    --> z : ¬j < sNI
    · obtain rfl : j = sNI := by omega
      --> ⊢ sE (m - l) (l - m) qp qn i r sNI t * (ssc sNI (dst m l) (qp + qn) t * sH i r sNI t l m p) = 0
      simp [sH, sg, sfc, h.not_gt]]
  --> ⊢ … = ∑ x ∈ range (snr j (dst m l)), sE (m - l) (l - m) qp qn i r j x * (ssc j (dst m l) (qp + qn) x * sH i r j x l m p)
  have Y (s M q u v) : sYs s M q u v i r (scol j + p) l (m + sMM - l) = ∑ t ∈ range (snr j (dst m l)), sE0 s M q u r v t * (ssc j (dst m l) q t * sH i r j t l m p) := by
    by_cases z : sP s M q u r = 0
    --> z : sP s M q u r = 0
    · simp only [sYs, sE0, z, true_or, if_true, zero_mul, sum_const_zero]
    --> z : ¬sP s M q u r = 0
    have E (t x) : sEm (smd M q 4) (smd M q 0) (sP s M q u r) (sP s M q v t) x = sE0 s M q u r v t * x := by simp only [sEm, sE0, sEc, z, false_or, ite_mul, zero_mul]
    simp +contextual only [sYs, if_neg z, E, sHt, sgt, ok, a, b, e, true_and, if_true, ← mem_range (n := snr _ _), skip0]
    --> ⊢ (if i = sIS + 1 then ∑ x ∈ range (snr j (dst m l)), sE0 s M q u r v x * (ssc j (dst m l) q x * ∑ x_1 ∈ range (snN (sIS + 1)), sa (sIS + 1) r m x_1 * sg j x m x_1 l p) else ∑ x ∈ range (snN i), sa i r m x * if j < sNI then ∑ x_1 ∈ range (snr j (dst m l)), sE0 s M q u r v x_1 * sg j x_1 m x l p else ∑ x_1 ∈ range (snr j (dst m l)), sE0 s M q u r v x_1 * (ssc j (dst m l) q x_1 * sg j x_1 m x l p)) = …
    split_ifs with z w
    --> z : i = sIS + 1
    --> ⊢ ∑ x ∈ range (snr j (dst m l)), sE0 s M q u r v x * (ssc j (dst m l) q x * ∑ x_1 ∈ range (snN (sIS + 1)), sa (sIS + 1) r m x_1 * sg j x m x_1 l p) = ∑ t ∈ range (snr j (dst m l)), sE0 s M q u r v t * (ssc j (dst m l) q t * sH i r j t l m p)
    · rw [z]; /-> ⊢ … = ∑ t ∈ range (snr j (dst m l)), sE0 s M q u r v t * (ssc j (dst m l) q t * sH (sIS + 1) r j t l m p) -/ rfl
    --> z : ¬i = sIS + 1;  w : j < sNI  ⊢ ∑ x ∈ range (snN i), sa i r m x * … = …
    all_goals simp only [sH, mul_sum]; rw [sum_comm]; refine rcg fun t _ => rcg fun k _ => ?_
    --> t : ℕ;  x✝¹ : t < snr j (dst m l);  k : ℕ;  x✝ : k < snN i
    --> ⊢ sa i r m k * (sE0 s M q u r v t * sg j t m k l p) = sE0 s M q u r v t * (ssc j (dst m l) q t * (sa i r m k * sg j t m k l p))
    · rw [ssc, if_pos w]; /-> ⊢ sa i r m k * (sE0 s M q u r v t * sg j t m k l p) = sE0 s M q u r v t * (1 * (sa i r m k * sg j t m k l p)) -/ ring
    --> w : ¬j < sNI;  t : ℕ;  x✝¹ : t < snr j (dst m l);  k : ℕ;  x✝ : k < snN i
    --> ⊢ sa i r m k * (sE0 s M q u r v t * (ssc j (dst m l) q t * sg j t m k l p)) = sE0 s M q u r v t * (ssc j (dst m l) q t * (sa i r m k * sg j t m k l p))
    · ring
  simp only [sY1, a, e, Y, sE]; split_ifs
  --> h✝ : 0 < m - l
  --> ⊢ ∑ t ∈ range (snr j (dst m l)), sE0 (min qn 1) (m - l) (qp + qn) i r j t * (ssc j (dst m l) (qp + qn) t * sH i r j t l m p) = ∑ t ∈ range (snr j (dst m l)), sE0 (min qn 1) (m - l) (qp + qn) i r j t * (ssc j (dst m l) (qp + qn) t * sH i r j t l m p)
  · rfl
  --> h✝¹ : ¬0 < m - l;  h✝ : 0 < l - m
  --> ⊢ -∑ t ∈ range (snr j (dst m l)), sE0 (min qp 1) (l - m) (qp + qn) (sbar i) r (sbar j) t * (ssc j (dst m l) (qp + qn) t * sH i r j t l m p) = ∑ x ∈ range (snr j (dst m l)), -sE0 (min qp 1) (l - m) (qp + qn) (sbar i) r (sbar j) x * …
  · simp only [neg_mul, sum_neg_distrib]
  --> h✝¹ : ¬0 < m - l;  h✝ : ¬0 < l - m
  --> ⊢ (∑ t ∈ range (snr j (dst m l)), sE0 (min qn 1) 0 (qp + qn) i r j t * (ssc j (dst m l) (qp + qn) t * sH i r j t l m p) - ∑ t ∈ range (snr j (dst m l)), sE0 (min qp 1) 0 (qp + qn) (sbar i) r (sbar j) t * (ssc j (dst m l) (qp + qn) t * sH i r j t l m p)) * 0.5 = ∑ x ∈ range (snr j (dst m l)), (sE0 (min qn 1) 0 (qp + qn) i r j x - sE0 (min qp 1) 0 (qp + qn) (sbar i) r (sbar j) x) * 0.5 * …
  · rw [← sum_sub_distrib, sum_mul]; /-> ⊢ ∑ i_1 ∈ range (snr j (dst m l)), (sE0 (min qn 1) 0 (qp + qn) i r j i_1 * (ssc j (dst m l) (qp + qn) i_1 * sH i r j i_1 l m p) - sE0 (min qp 1) 0 (qp + qn) (sbar i) r (sbar j) i_1 * (ssc j (dst m l) (qp + qn) i_1 * sH i r j i_1 l m p)) * 0.5 = … -/ exact rcg fun _ _ => by ring
theorem sGt_eq {i m c d} (hi : i < sND) (hm : m < sLH) (h : swl 0 m ≤ c ∧ c < swh 0 m) (k : swl 0 m ≤ d ∧ d < swh 0 m) {j} (ij : i ≤ j) :
    sGt i j (szg c d) (srow m + (c - swl 0 m)) = sG i j m c d := by
  have : (if szg c d % 2 = 0 then c + szg c d / 2 else c - szg c d / 2) = d := by unfold szg; /-> ⊢ (if (if c ≤ d then 2 * (d - c) else 2 * (c - d) + 1) % 2 = 0 then c + (if c ≤ d then 2 * (d - c) else 2 * (c - d) + 1) / 2 else c - (if c ≤ d then 2 * (d - c) else 2 * (c - d) + 1) / 2) = d -/ split_ifs <;> omega
  simp only [sGt, row_ok F hm h, this, k, ij, and_self, if_true]; split_ifs; /-> h✝ : j < sND  ⊢ sG i j m c d = sG i j m c d -/ rfl
  --> h✝ : ¬j < sND  ⊢ sU i m d c * su j m d = sG i j m c d
  have := szs_ok; /-> this : sNI = 2 * sNC ∧ sND % 2 = 0 ∧ sND ≤ sNI ∧ sNK = 2 * sK0 + 1 ∧ sNR ≤ sRB ∧ 0 < sNB ∧ sLH + sNK + sSQ ≤ sBX -/ rw [sG_cov (by omega) (by omega)]
theorem sGs_eq {i j m} (hi : i < sNI) (hj : i < sND ∨ sND ≤ j) (hm : m < sLH) (ij : i ≤ j) (c d) : sGs i j m c d = sG i j m c d := by
  have := win_ok i m
  --> this : sK0 - sPK m ≤ swl i m ∧ swh i m ≤ sK0 + sPK m + 1 ∧ swh i m ≤ sNK ∧ (i < sND → swl i m = swl 0 m ∧ swh i m = swh 0 m)
  unfold sGs; split_ifs with a b
  --> a : swl i m ≤ c ∧ c < swh i m ∧ swl i m ≤ d ∧ d < swh i m;  b : i < sND
  --> ⊢ sGt i j (szg c d) (srow m + (c - swl 0 m)) = sG i j m c d
  · exact sGt_eq F b hm (by omega) (by omega) ij
  --> a : swl i m ≤ c ∧ c < swh i m ∧ swl i m ≤ d ∧ d < swh i m;  b : ¬i < sND
  --> ⊢ sU i m d c * su j m d = sG i j m c d
  · rw [sG_cov hi (by omega)]
  --> a : ¬(swl i m ≤ c ∧ c < swh i m ∧ swl i m ≤ d ∧ d < swh i m)  ⊢ 0 = sG i j m c d
  · exact (not_not.1 (mt (sG_ne hi hj) a)).symm
theorem sNt_eq {i c} (hi : i < sNI) (hc : c < sNK) (r d) : sNt i r (d + sNK - c) = ∑ y ∈ SS, sAA i i r y.1 * Gs i i y.1 y.2 c d := by
  rw [SS, sum_product]; refine rcg fun m hm => ?_
  --> m : ℕ;  hm : m < sLH
  --> ⊢ sAA i i r m * sTG i m (d + sNK - c) = ∑ y ∈ range sNK, sAA i i r (m, y).1 * Gs i i (m, y).1 (m, y).2 c d
  rw [sTG, mul_sum]; refine rcg fun a _ => congrArg _ (ite_congr (propext (by omega)) (fun _ => ?_) fun _ => rfl)
  --> a : ℕ;  x✝¹ : a < sNK;  x✝ : c ≤ (m, a).2 + d
  --> ⊢ sGs i i m a (a + (d + sNK - c) - sNK) = sG i i (m, a).1 (m, a).2 ((m, a).2 + d - c)
  rw [sGs_eq F hi (by omega) hm le_rfl]; congr 1; /-> ⊢ a + (d + sNK - c) - sNK = (m, a).2 + d - c -/ omega
theorem sInD_eq {i j l p} (hi : i < sND) (ij : i ≤ j) (hj : j < sNI + 1) (hp : p < snN (sbar j)) (hP : p < sPN l) (c d) : sInD i j l p c d = Inn i j l 0 p c d := by
  rw [sInD, Inn, m_win]; refine congrArg (_ * · + _) (rcg fun t ht => ?_)
  --> t : ℕ;  ht : t < min sLH (l + sMM + 1) - (l - sMM)
  --> ⊢ sIm i j l p c d (l - sMM + t) = ∑ a ∈ range sNK, Ym i j l (l - sMM + t) (a - c) (c - a) 0 p * Gs i j (l - sMM + t) a c d
  have hm : l - sMM + t < sLH ∧ l ≤ l - sMM + t + sMM := by omega
  generalize l - sMM + t = m at hm ⊢; clear ht
  --> m : ℕ;  hm : m < sLH ∧ l ≤ m + sMM
  --> ⊢ sIm i j l p c d m = ∑ a ∈ range sNK, Ym i j l m (a - c) (c - a) 0 p * Gs i j m a c d
  have hi' : i < sNI := hi.trans_le szs_ok.2.2.1
  obtain ⟨ok, y⟩ := sY1_eq F hj hm.1 hm.2 hp hP
  --> ok : sok (scol j + p) l (m + sMM - l) = 1
  --> y : ∀ (i r qp qn : ℕ), sY1 i r (scol j + p) l (m + sMM - l) qp qn = Y1 i r j l m qp qn p
  obtain ⟨-, -, w1, w2⟩ := win_ok i m
  --> w1 : swh i m ≤ sNK;  w2 : i < sND → swl i m = swl 0 m ∧ swh i m = swh 0 m
  replace w2 := w2 hi
  --> w2 : swl i m = swl 0 m ∧ swh i m = swh 0 m
  unfold sIm; dsimp only
  --> ⊢ ∑ t ∈ range (min (min (swh 0 m) (swh 0 m + c - d)) (c + sqr (i / 2)) - max (max (swl 0 m) (swl 0 m + c - d)) (c + 1 - sqr (i / 2))), sYd i (m + sMM - l) (scol j + p) l (max (max (swl 0 m) (swl 0 m + c - d)) (c + 1 - sqr (i / 2)) + t + sqr (i / 2) - c) * sGt i j (szg c d) (srow m + (max (max (swl 0 m) (swl 0 m + c - d)) (c + 1 - sqr (i / 2)) + t - swl 0 m)) = …
  generalize hl : max (max (swl 0 m) (swl 0 m + c - d)) (c + 1 - sqr (i / 2)) = lo
  --> lo : ℕ;  hl : max (max (swl 0 m) (swl 0 m + c - d)) (c + 1 - sqr (i / 2)) = lo
  --> ⊢ ∑ t ∈ range (… - lo), sYd i (m + sMM - l) (scol j + p) l (lo + t + sqr (i / 2) - c) * sGt i j (szg c d) (srow m + (lo + t - swl 0 m)) = …
  generalize hh : min (min (swh 0 m) (swh 0 m + c - d)) (c + sqr (i / 2)) = up
  --> up : ℕ;  hh : min (min (swh 0 m) (swh 0 m + c - d)) (c + sqr (i / 2)) = up
  --> ⊢ ∑ t ∈ range (up - lo), … = …
  have L (a) : lo ≤ a ↔ swl 0 m ≤ a ∧ swl 0 m + c ≤ a + d ∧ c < a + sqr (i / 2) := by omega
  have U (a) : a < up ↔ a < swh 0 m ∧ a + d < swh 0 m + c ∧ a < c + sqr (i / 2) := by clear hl; omega
  clear hl hh
  rw [sum_win (n := sNK) lo (up - lo) fun a e => by
    --> a : ℕ;  e : Ym i j l m (a - c) (c - a) 0 p * Gs i j m a c d ≠ 0
    --> ⊢ a < sNK ↔ lo ≤ a ∧ a < lo + (up - lo)
    have := Ym_ne (left_ne_zero_of_mul e); obtain ⟨_, z⟩ := ite_ne_right_iff.1 (right_ne_zero_of_mul e); have := sG_ne hi' (.inl hi) z
    --> this✝ : m ≤ l + sMM ∧ l ≤ m + sMM ∧ a < c + sqr (i / 2) ∧ c < a + sqr (i / 2);  left✝ : c ≤ a + d
    --> z : sG i j m a (a + d - c) ≠ 0
    --> this : swl i m ≤ a ∧ a < swh i m ∧ swl i m ≤ a + d - c ∧ a + d - c < swh i m
    have := (L a).2 (by omega); have := (U a).2 (by omega); /-> this✝ : lo ≤ a;  this : a < up -/ omega]
  --> ⊢ … = ∑ t ∈ range (up - lo), Ym i j l m (lo + t - c) (c - (lo + t)) 0 p * Gs i j m (lo + t) c d
  refine rcg fun t ht => ?_
  --> ht : t < up - lo
  --> ⊢ sYd i (m + sMM - l) (scol j + p) l (lo + t + sqr (i / 2) - c) * sGt i j (szg c d) (srow m + (lo + t - swl 0 m)) = Ym i j l m (lo + t - c) (c - (lo + t)) 0 p * Gs i j m (lo + t) c d
  have := (L (lo + t)).1 (by omega); have := (U (lo + t)).1 (by omega); generalize lo + t = a at *
  --> a : ℕ;  this✝ : swl 0 m ≤ a ∧ swl 0 m + c ≤ a + d ∧ c < a + sqr (i / 2)
  --> this : a < swh 0 m ∧ a + d < swh 0 m + c ∧ a < c + sqr (i / 2)
  --> ⊢ sYd i (m + sMM - l) (scol j + p) l (a + sqr (i / 2) - c) * sGt i j (szg c d) (srow m + (a - swl 0 m)) = Ym i j l m (a - c) (c - a) 0 p * Gs i j m a c d
  rw [Gs, if_pos (by omega), show szg c d = szg a (a + d - c) by unfold szg; split_ifs <;> omega, sGt_eq F hi hm.1 (by omega) (by omega) ij, sYd, if_pos ⟨ok, (F.2.1 j hj p hp).1.symm ▸ ij, by omega⟩,
    show a + sqr (i / 2) - c - sqr (i / 2) = a - c by omega, show sqr (i / 2) - (a + sqr (i / 2) - c) = c - a by omega]
  --> ⊢ (∑ r ∈ range sNR, if sa (sbar i) r l 0 = 0 then 0 else sa (sbar i) r l 0 * sY1 i r (scol j + p) l (m + sMM - l) (a - c) (c - a)) * sG i j m a (a + d - c) = Ym i j l m (a - c) (c - a) 0 p * sG i j m a (a + d - c)
  simp only [skip0, y, Ym]
theorem sInC_eq {i j l p} (hi : i < sNI) (hc : sND ≤ i) (ij : i ≤ j) (hj : j < sNI + 1) (hP : p < sPN l) (n k) :
    sInC i j l n p k = su (sbar i) l k * (su (sbar j) l k * Inn i j l n p k k) := by
  unfold sInC; split_ifs with z; swap
  --> z : ¬(i ≤ j ∧ n < snN (sbar i) ∧ p < snN (sbar j) ∧ su (sbar i) l k ≠ 0 ∧ su (sbar j) l k ≠ 0)
  --> ⊢ 0 = su (sbar i) l k * (su (sbar j) l k * Inn i j l n p k k)
  · by_contra e; have e := Ne.symm e
    --> e✝ : ¬0 = su (sbar i) l k * (su (sbar j) l k * Inn i j l n p k k)
    --> e : su (sbar i) l k * (su (sbar j) l k * Inn i j l n p k k) ≠ 0  ⊢ False
    have := mt (Inn0 (hP.trans_le (min_le_left _ _))) (right_ne_zero_of_mul (right_ne_zero_of_mul e))
    --> this : ¬(snN (sbar i) ≤ n ∨ snN (sbar j) ≤ p)
    exact z ⟨ij, by omega, by omega, left_ne_zero_of_mul e, left_ne_zero_of_mul (right_ne_zero_of_mul e)⟩
  --> z : i ≤ j ∧ n < snN (sbar i) ∧ p < snN (sbar j) ∧ su (sbar i) l k ≠ 0 ∧ su (sbar j) l k ≠ 0
  --> ⊢ su (sbar i) l k * (su (sbar j) l k * ((1 + spar l 0) * two (j - i) * ∑ t ∈ range (min sLH (l + sMM + 1) - (l - sMM)), sIc i j l n p k (l - sMM + t) + sXt i j l n p k k)) = …
  obtain ⟨-, hn, hp, -⟩ := z
  --> hn : n < snN (sbar i);  hp : p < snN (sbar j)
  rw [Inn, m_win]; refine congrArg (fun x => _ * (_ * (_ * x + _))) (rcg fun t ht => ?_)
  --> t : ℕ;  ht : t < min sLH (l + sMM + 1) - (l - sMM)
  --> ⊢ sIc i j l n p k (l - sMM + t) = ∑ a ∈ range sNK, Ym i j l (l - sMM + t) (a - k) (k - a) n p * Gs i j (l - sMM + t) a k k
  have hm : l - sMM + t < sLH ∧ l ≤ l - sMM + t + sMM := by omega
  generalize l - sMM + t = m at hm ⊢; clear ht
  --> m : ℕ;  hm : m < sLH ∧ l ≤ m + sMM
  --> ⊢ sIc i j l n p k m = ∑ a ∈ range sNK, Ym i j l m (a - k) (k - a) n p * Gs i j m a k k
  obtain ⟨ok, y⟩ := sY1_eq F hj hm.1 hm.2 hp hP
  --> ok : sok (scol j + p) l (m + sMM - l) = 1
  --> y : ∀ (i r qp qn : ℕ), sY1 i r (scol j + p) l (m + sMM - l) qp qn = Y1 i r j l m qp qn p
  obtain ⟨c1, c2, c3⟩ := F.2.1 i (by omega) n hn
  --> c1 : scj (scol i + n) 0 = i;  c2 : scj (scol i + n) 1 = n;  c3 : i = sNI ∨ sNL ≤ scol i
  have w := (win_ok i m).2.2.1
  --> w : swh i m ≤ sNK
  unfold sIc; dsimp only
  --> ⊢ ∑ t ∈ range (min (swh i m) (k + sqr (i / 2)) - max (swl i m) (k + 1 - sqr (i / 2))), sYc (scol i + n - sNL) (m + sMM - l) (scol j + p) l (dst (max (swl i m) (k + 1 - sqr (i / 2)) + t) k) * (su i m (max (swl i m) (k + 1 - sqr (i / 2)) + t) * su j m (max (swl i m) (k + 1 - sqr (i / 2)) + t)) = …
  rw [sum_win (n := sNK) (max (swl i m) (k + 1 - sqr (i / 2))) (min (swh i m) (k + sqr (i / 2)) - max (swl i m) (k + 1 - sqr (i / 2))) fun a e => by
    --> a : ℕ;  e : Ym i j l m (a - k) (k - a) n p * Gs i j m a k k ≠ 0
    --> ⊢ a < sNK ↔ max (swl i m) (k + 1 - sqr (i / 2)) ≤ a ∧ a < max (swl i m) (k + 1 - sqr (i / 2)) + …
    have := Ym_ne (left_ne_zero_of_mul e); obtain ⟨_, z⟩ := ite_ne_right_iff.1 (right_ne_zero_of_mul e); have := sG_ne hi (by omega) z; /-> this✝ : m ≤ l + sMM ∧ l ≤ m + sMM ∧ a < k + sqr (i / 2) ∧ k < a + sqr (i / 2);  left✝ : k ≤ a + k;  z : sG i j m a (a + k - k) ≠ 0;  this : swl i m ≤ a ∧ a < swh i m ∧ swl i m ≤ a + k - k ∧ a + k - k < swh i m -/ omega]
  --> ⊢ … = ∑ t ∈ range (min (swh i m) (k + sqr (i / 2)) - max (swl i m) (k + 1 - sqr (i / 2))), Ym i j l m (max (swl i m) (k + 1 - sqr (i / 2)) + t - k) (k - (max (swl i m) (k + 1 - sqr (i / 2)) + t)) n p * Gs i j m (max (swl i m) (k + 1 - sqr (i / 2)) + t) k k
  refine rcg fun t _ => ?_
  --> x✝ : t < min (swh i m) (k + sqr (i / 2)) - max (swl i m) (k + 1 - sqr (i / 2))
  --> ⊢ sYc (scol i + n - sNL) (m + sMM - l) (scol j + p) l (dst (max (swl i m) (k + 1 - sqr (i / 2)) + t) k) * (su i m (max (swl i m) (k + 1 - sqr (i / 2)) + t) * su j m (max (swl i m) (k + 1 - sqr (i / 2)) + t)) = Ym i j l m (max (swl i m) (k + 1 - sqr (i / 2)) + t - k) (k - (max (swl i m) (k + 1 - sqr (i / 2)) + t)) n p * Gs i j m (max (swl i m) (k + 1 - sqr (i / 2)) + t) k k
  generalize max (swl i m) (k + 1 - sqr (i / 2)) + t = a
  --> a : ℕ
  --> ⊢ sYc (scol i + n - sNL) (m + sMM - l) (scol j + p) l (dst a k) * (su i m a * su j m a) = Ym i j l m (a - k) (k - a) n p * Gs i j m a k k
  rw [Gs, if_pos (by omega), Nat.add_sub_cancel, sG_cov hi (by omega), sU, if_neg (by omega), if_pos rfl]; refine congrArg (· * _) ?_
  --> ⊢ sYc (scol i + n - sNL) (m + sMM - l) (scol j + p) l (dst a k) = Ym i j l m (a - k) (k - a) n p
  simp only [sYc, show scol i + n - sNL + sNL = scol i + n by omega, c1, c2, ok, (F.2.1 j hj p hp).1, ij, and_self, if_true, skip0, sY1t, y]
  --> ⊢ (∑ x ∈ range sNR, sa (sbar i) x l n * if i = sIS then Y1 sIS x j l m (dst a k) 0 p else Y1 i x j l m (dst a k) 0 p) = Ym i j l m (a - k) (k - a) n p
  refine rcg fun r _ => congrArg _ ((ite_eq_right_iff.2 fun e => by rw [e]).trans (rcg fun t _ => congrArg (· * _) ?_))
  --> x✝² : t✝ < min (swh i m) (k + sqr (i / 2)) - max (swl i m) (k + 1 - sqr (i / 2));  r : ℕ
  --> x✝¹ : r < sNR;  x✝ : t < sRB
  --> ⊢ sE (m - l) (l - m) (dst a k) 0 i r j t = sE (m - l) (l - m) (a - k) (k - a) i r j t
  have s {i} (h : sND ≤ i) (x M q r) : sP (min x 1) M q i r = sP 2 M q i r := by simp only [sP, h.not_gt, if_false]
  have b {i} (h : sND ≤ i) : sND ≤ sbar i := by have := szs_ok; have := sbar_ok i; omega
  simp only [sE, sE0, s hc, s (b hc), s (hc.trans ij), s (b (hc.trans ij)), dst, add_zero]
theorem sSig_eq {l n k p h} (hl : l < sLH) (hn : n < sPN l) (hp : p < sPN l) (hk : k < sNK) (hh : dst h sK0 ≤ sPK l) :
    sSig l n k p h = ∑ i ∈ range sNI, ∑ j ∈ range (sNI + 1), if i ≤ j then Sand i j l k h (Inn i j l n p) else 0 := by
  have sz := szs_ok
  --> sz : sNI = 2 * sNC ∧ sND % 2 = 0 ∧ sND ≤ sNI ∧ sNK = 2 * sK0 + 1 ∧ sNR ≤ sRB ∧ 0 < sNB ∧ sLH + sNK + sSQ ≤ sBX
  have hp' : p < sNL := hp.trans_le (min_le_left _ _)
  have hh' : h < sNK := by unfold dst sPK at hh; /-> hh : h - sK0 + (sK0 - h) ≤ min sK0 (sPd l 1) -/ omega
  rw [← sum_range_add_sum_Ico _ sz.2.2.1, sum_Ico_eq_sum_range, sSig]; refine congrArg₂ _ ?_ ?_
  --> ⊢ (if n = 0 ∧ swl 0 l ≤ k ∧ k < swh 0 l then sDm h (srow l + (k - swl 0 l)) p else 0) = ∑ k_1 ∈ range sND, ∑ j ∈ range (sNI + 1), if k_1 ≤ j then (Sand k_1 j l k h) (Inn k_1 j l n p) else 0
  · have W {i t} (hi : i < sND) (ht : t < swh 0 l - swl 0 l) : sW1 i h (srow l + t) p =
        ∑ j ∈ range (sNI + 1), if i ≤ j then ∑ d ∈ range sNK, sU (sbar j) l h d * Inn i j l 0 p (swl 0 l + t) d else 0 := by
      simp only [sW1, F.1 l hl t ht, hp, hh, and_self, if_true]; refine rcg fun j hj => ?_
      --> j : ℕ;  hj : j < sNI + 1
      --> ⊢ (if j < sND ∧ i ≤ j ∧ p < snN (sbar j) then if swl 0 l ≤ h ∧ h < swh 0 l then ∑ x ∈ range (swh 0 l - swl 0 l), sU (sbar j) l h (swl 0 l + x) * sInT i j (srow l + t) x else 0 else if sND ≤ j ∧ p < snN (sbar j) ∧ su (sbar j) l h ≠ 0 then su (sbar j) l h * sInD i j l p (swl 0 l + t) h else 0) = …
      by_cases a : p < snN (sbar j); swap
      --> a : ¬p < snN (sbar j)
      · simp [a, Inn0 hp' (.inr (not_lt.1 a))]
      --> a : p < snN (sbar j)
      by_cases b : j < sND
      --> b : j < sND
      · by_cases c : i ≤ j; swap; /-> c : ¬i ≤ j -/ simp [c, b.not_ge]
        --> c : i ≤ j
        obtain ⟨d, e⟩ := snN_d b (by omega)
        --> d : sbar j < sND;  e : snN (sbar j) = 1
        obtain rfl : p = 0 := by omega
        --> ⊢ (if j < sND ∧ i ≤ j ∧ 0 < snN (sbar j) then … else if sND ≤ j ∧ 0 < snN (sbar j) ∧ su (sbar j) l h ≠ 0 then su (sbar j) l h * sInD i j l 0 (swl 0 l + t) h else 0) = if i ≤ j then ∑ d ∈ range sNK, sU (sbar j) l h d * Inn i j l 0 0 (swl 0 l + t) d else 0
        rw [if_pos ⟨b, c, a⟩, if_pos c, sU_d d]; refine if_congr .rfl (rcg fun s hs => ?_) rfl
        --> s : ℕ;  hs : s < swh 0 l - swl 0 l
        --> ⊢ sU (sbar j) l h (swl 0 l + s) * sInT i j (srow l + t) s = sU (sbar j) l h (swl 0 l + s) * Inn i j l 0 0 (swl 0 l + t) (swl 0 l + s)
        simp only [sInT, F.1 l hl t ht]; /-> ⊢ (sU (sbar j) l h (swl 0 l + s) * if i ≤ j ∧ swl 0 l + s < swh 0 l then sInD i j l 0 (swl 0 l + t) (swl 0 l + s) else 0) = … -/ rw [if_pos ⟨c, by omega⟩, sInD_eq F hi c hj a hp]
      --> b : ¬j < sND
      · rw [if_neg (by omega), if_pos (show i ≤ j by omega), sU_c (by omega) hh', sInD_eq F hi (by omega) hj a hp]
        --> ⊢ (if … then su (sbar j) l h * Inn i j l 0 p (swl 0 l + t) h else 0) = su (sbar j) l h * Inn i j l 0 p (swl 0 l + t) h
        simp +contextual [a, not_lt.1 b]
    have S (i) : (∑ j ∈ range (sNI + 1), if i ≤ j then Sand i j l k h (Inn i j l n p) else 0) =
        ∑ c ∈ range sNK, sU (sbar i) l k c * ∑ j ∈ range (sNI + 1), if i ≤ j then ∑ d ∈ range sNK, sU (sbar j) l h d * Inn i j l n p c d else 0 := by
      simp only [mul_sum (range (sNI + 1))]; rw [sum_comm]; /-> ⊢ … = ∑ y ∈ range (sNI + 1), ∑ x ∈ range sNK, sU (sbar i) l k x * if i ≤ y then ∑ d ∈ range sNK, sU (sbar y) l h d * Inn i y l n p x d else 0 -/ exact rcg fun j _ => by split_ifs <;> simp [Sand_apply]
    by_cases z : n = 0; swap
    --> z : ¬n = 0
    · rw [if_neg (by omega), sum_eq_zero]; intro i hi
      --> i : ℕ;  hi : i ∈ range sND
      --> ⊢ (∑ j ∈ range (sNI + 1), if i ≤ j then (Sand i j l k h) (Inn i j l n p) else 0) = 0
      have := (snN_d (mem_range.1 hi) (by omega)).2
      --> this : snN (sbar i) = 1
      simp [Sand_apply, Inn0 (i := i) (n := n) hp' (.inl (by omega))]
    --> z : n = 0
    subst z
    --> hn : 0 < sPN l
    --> S : ∀ (i : ℕ), (∑ j ∈ range (sNI + 1), if i ≤ j then (Sand i j l k h) (Inn i j l 0 p) else 0) = ∑ c ∈ range sNK, sU (sbar i) l k c * ∑ j ∈ range (sNI + 1), if i ≤ j then ∑ d ∈ range sNK, sU (sbar j) l h d * Inn i j l 0 p c d else 0
    --> ⊢ (if 0 = 0 ∧ swl 0 l ≤ k ∧ k < swh 0 l then sDm h (srow l + (k - swl 0 l)) p else 0) = ∑ k_1 ∈ range sND, ∑ j ∈ range (sNI + 1), if k_1 ≤ j then (Sand k_1 j l k h) (Inn k_1 j l 0 p) else 0
    rw [rcg fun i hi => (S i).trans (sU_d (snN_d hi (by omega)).1 _ _ _)]
    --> ⊢ … = ∑ i ∈ range sND, if swl 0 l ≤ k ∧ k < swh 0 l then ∑ t ∈ range (swh 0 l - swl 0 l), sU (sbar i) l k (swl 0 l + t) * ∑ j ∈ range (sNI + 1), if i ≤ j then ∑ d ∈ range sNK, sU (sbar j) l h d * Inn i j l 0 p (swl 0 l + t) d else 0 else 0
    by_cases w : swl 0 l ≤ k ∧ k < swh 0 l; swap; /-> w : ¬(swl 0 l ≤ k ∧ k < swh 0 l) -/ simp only [w, and_false, if_false, sum_const_zero]
    --> w : swl 0 l ≤ k ∧ k < swh 0 l
    simp only [w, and_self, if_true, sDm, row_ok F hl w, hp, hh]; exact rcg fun i hi => rcg fun t ht => by
      --> i : ℕ;  hi : i < sND;  t : ℕ;  ht : t < swh 0 l - swl 0 l
      --> ⊢ sUd (sbar i) (srow l + (k - swl 0 l)) t * sW1 i h (srow l + t) p = …
      rw [W hi ht, sU.eq_1 (sbar i), if_pos (snN_d hi (by omega)).1, if_pos (by omega), Nat.add_sub_cancel_left]
  --> ⊢ (if k = h then sCC l n p k else 0) = ∑ k_1 ∈ range (sNI - sND), ∑ j ∈ range (sNI + 1), if sND + k_1 ≤ j then (Sand (sND + k_1) j l k h) (Inn (sND + k_1) j l n p) else 0
  · rw [sCC, if_pos (And.intro hn hp), ← boole_mul, mul_sum]; refine rcg fun i hi => ?_
    --> i : ℕ;  hi : i < sNI - sND
    --> ⊢ (if k = h then 1 else 0) * ∑ j ∈ range (sNI + 1), sInC (sND + i) j l n p k = ∑ j ∈ range (sNI + 1), if sND + i ≤ j then (Sand (sND + i) j l k h) (Inn (sND + i) j l n p) else 0
    rw [mul_sum]; refine rcg fun j hj => ?_
    --> j : ℕ;  hj : j < sNI + 1  ⊢ (if k = h then 1 else 0) * sInC (sND + i) j l n p k = …
    by_cases z : sND + i ≤ j; swap; /-> z : ¬sND + i ≤ j -/ simp [sInC, z]
    --> z : sND + i ≤ j
    rw [if_pos z, sInC_eq F (by omega) (by omega) z hj hp, Sand_apply, sU_c (by omega) hk, sU_c (by omega) hh']
    --> ⊢ (if k = h then 1 else 0) * (su (sbar (sND + i)) l k * (su (sbar j) l k * Inn (sND + i) j l n p k k)) = su (sbar (sND + i)) l k * (su (sbar j) l h * Inn (sND + i) j l n p k h)
    by_cases e : k = h; /-> e : k = h -/ simp [e]
    --> e : ¬k = h
    have g {j} (hj : sND ≤ j) (m a) : Gs (sND + i) j m a k h = 0 := ite_eq_right_iff.2 fun _ => by rw [sG_cov (by omega) hj, sU, if_neg (by omega), if_neg (by omega), zero_mul]
    simp [e, Inn, g (j := j) (by omega), sXt, sNt_eq F (i := sND + i) (by omega) hk, g (j := sND + i) (by omega), ssh, show ¬2 * ((sND + i) / 2) < sND by omega]
end Be
end
end

-- Module SigC
section
set_option maxHeartbeats 400000
set_option autoImplicit false
noncomputable section
namespace Be
open Finset Numerics ComplexConjugate
def shf (c r : ℕ) (μ : ℤ × ℤ) : ℝ := if μ.1 = 0 then ssh c r μ.2.toNat (-μ.2).toNat else 0
theorem shf_dd (c r m a l b) : shf c r (dd ((m, a), (l, b))) = if m = l then ssh c r a b else 0 := by
  simp only [shf, dd, ssh, dst]; /-> ⊢ (if ↑m - ↑l = 0 then if 2 * c < sND ∧ r < sNR ∧ (↑a - ↑b).toNat - (-(↑a - ↑b)).toNat + ((-(↑a - ↑b)).toNat - (↑a - ↑b).toNat) ≤ sSQ then ssd c r ((↑a - ↑b).toNat + sSQ - (-(↑a - ↑b)).toNat) else 0 else 0) = if m = l then if 2 * c < sND ∧ r < sNR ∧ a - b + (b - a) ≤ sSQ then ssd c r (a + sSQ - b) else 0 else 0 -/ exact if_congr (by omega) (if_congr (by omega) (by congr 1; omega) rfl) rfl
def BE (u : HH) : ℝ := ∑ μ ∈ MS, ∑ a ∈ AS, ∑ b ∈ AS, EE μ a b * inner ℝ (TT μ a.1 a.2 u) (TT μ b.1 b.2 u)
def BI (i j : ℕ) (u v : HH) : ℝ := ∑ r ∈ range sRB, ∑ t ∈ range sRB, ∑ μ ∈ MS, EE μ (i, r) (j, t) * inner ℝ (TT μ i r u) (TT μ j t v)
def BC (i : ℕ) (u v : HH) : ℝ := ∑ r ∈ range sRB, ∑ μ ∈ MS, inner ℝ (TT μ i r u) (TT μ i r v)
def BS (i : ℕ) (u v : HH) : ℝ := ∑ r ∈ range sRB, ∑ μ ∈ MS, shf (i / 2) r μ * inner ℝ (TT μ i r u) v
def BR (u : HH) : ℝ := ∑ c ∈ range sNC, (shole c * (BC (2 * c) u u + BC (2 * c + 1) u u) + 2 * BS (2 * c) u u)
def BP (u : HH) : ℝ := BE u / 2 + ∑ c ∈ range sNC, BC (2 * c) u u
theorem sum_even (n : ℕ) (f : ℕ → ℝ) : ∑ i ∈ range (2 * n), f i = ∑ c ∈ range n, (f (2 * c) + f (2 * c + 1)) := by
  induction n with
  | zero => simp
  | succ n ih => rw [mul_add_one, sum_range_succ, sum_range_succ, ih, sum_range_succ, add_assoc]
theorem sum_N0 (f : ℕ × ℕ → ℝ) : ∑ a ∈ AS, sN0 a.1 * f a = 2 * ∑ c ∈ range sNC, ∑ r ∈ range sRB, f (2 * c, r) + ∑ r ∈ range sRB, f (sNI, r) := by
  rw [AS, sum_product, sum_range_succ]; refine congrArg₂ _ ((sum_even _ _).trans ?_) (by simp [sN0])
  --> ⊢ ∑ c ∈ range sNC, (∑ y ∈ range sRB, ↑(sN0 (2 * c, y).1) * f (2 * c, y) + ∑ y ∈ range sRB, ↑(sN0 (2 * c + 1, y).1) * f (2 * c + 1, y)) = …
  rw [mul_sum]; /-> ⊢ … = ∑ i ∈ range sNC, 2 * ∑ r ∈ range sRB, f (2 * i, r) -/ exact rcg fun c hc => by simp [sN0, sNI, hc, mul_sum]; /-> c : ℕ;  hc : c < sNC  ⊢ 2 * sNC ≤ 2 * c + 1 → ∑ x ∈ range sRB, f (2 * c + 1, x) = 0 -/ omega
theorem ff_neg (μ r) : ff (-μ) r = fun x => conj (ff μ r x) := by rw [ff, ff, mf_conj]; /-> ⊢ mf (-μ).1 (-μ).2 (fA (-μ).1.natAbs (-μ).2.natAbs r) = mf (-μ.1) (-μ.2) (fA μ.1.natAbs μ.2.natAbs r) -/ simp
theorem TT_F (μ r) : TT μ sNI r = mulL mu (ff μ r) := if_neg (lt_irrefl _)
theorem BE_eq (P : TP) (u) : BE u = ∑ i ∈ range sNI, ∑ j ∈ range (sNI + 1), if i ≤ j then two (j - i) * BI i j u u else 0 := by
  have s (i j) : BI j i u u = BI i j u u := by
    rw [BI, sum_comm]; /-> ⊢ ∑ y ∈ range sRB, ∑ x ∈ range sRB, ∑ μ ∈ MS, EE μ (j, x) (i, y) * inner ℝ ((TT μ j x) u) ((TT μ i y) u) = BI i j u u -/ exact rcg fun _ _ => rcg fun _ _ => sum_congr rfl fun _ _ => by rw [EE_symm, real_inner_comm]
  have z : BI sNI sNI u u = 0 := sum_eq_zero fun r _ => sum_eq_zero fun t _ => by
    --> r : ℕ;  x✝¹ : r ∈ range sRB;  t : ℕ;  x✝ : t ∈ range sRB
    --> ⊢ ∑ μ ∈ MS, EE μ (sNI, r) (sNI, t) * inner ℝ ((TT μ sNI r) u) ((TT μ sNI t) u) = 0
    rw [← self_eq_neg, ← sum_neg_distrib]; refine sum_nbij' Neg.neg Neg.neg MS_neg MS_neg (by simp) (by simp) fun μ _ => ?_
    --> μ : ℤ × ℤ;  x✝ : μ ∈ MS
    --> ⊢ … = -(EE (-μ) (sNI, r) (sNI, t) * inner ℝ ((TT (-μ) sNI r) u) ((TT (-μ) sNI t) u))
    have := EE_neg μ (sNI, r) (sNI, t); simp only [br, (sbar_ok _).2.2 le_rfl] at this
    --> this : EE (-μ) (sNI, r) (sNI, t) = -EE μ (sNI, r) (sNI, t)
    rw [this, neg_mul, neg_neg]; refine congrArg _ ?_
    --> ⊢ inner ℝ ((TT μ sNI r) u) ((TT μ sNI t) u) = inner ℝ ((TT (-μ) sNI r) u) ((TT (-μ) sNI t) u)
    have a := ff_cb P μ r; have b := ff_cb P μ t
    --> a : CB (ff μ r);  b : CB (ff μ t)
    simp only [TT_F, ff_neg]; rw [real_inner_comm, rinner, rinner, inner_ae (mulL_ae b .rfl) (mulL_ae a .rfl), inner_ae (mulL_ae a.cj .rfl) (mulL_ae b.cj .rfl)]
    --> ⊢ (∫ (x : Space), (starRingEnd ℂ) (ff μ t x * ↑↑u x) * (ff μ r x * ↑↑u x) ∂mu).re = (∫ (x : Space), (starRingEnd ℂ) ((starRingEnd ℂ) (ff μ r x) * ↑↑u x) * ((starRingEnd ℂ) (ff μ t x) * ↑↑u x) ∂mu).re
    refine congrArg _ (integral_congr_ae (.of_forall fun x => ?_)); simp only [map_mul, Complex.conj_conj]; /-> x : Space  ⊢ (starRingEnd ℂ) (ff μ t x) * (starRingEnd ℂ) (↑↑u x) * (ff μ r x * ↑↑u x) = ff μ r x * (starRingEnd ℂ) (↑↑u x) * … -/ ring
  trans ∑ i ∈ range (sNI + 1), ∑ j ∈ range (sNI + 1), BI i j u u
  --> ⊢ BE u = ∑ i ∈ range (sNI + 1), ∑ j ∈ range (sNI + 1), BI i j u u
  · rw [BE, sum_comm, sum_congr rfl fun _ _ => sum_comm]; simp only [AS, sum_product]; /-> ⊢ ∑ x ∈ range (sNI + 1), ∑ x_1 ∈ range sRB, ∑ x_2 ∈ range (sNI + 1), ∑ x_3 ∈ range sRB, ∑ x_4 ∈ MS, EE x_4 (x, x_1) (x_2, x_3) * inner ℝ ((TT x_4 x x_1) u) ((TT x_4 x_2 x_3) u) = … -/ exact rcg fun _ _ => sum_comm
  --> ⊢ ∑ i ∈ range (sNI + 1), ∑ j ∈ range (sNI + 1), BI i j u u = …
  rw [sum_tri _ s, ← sum_cut (n := sNI + 1) sNI (by omega) fun i h => sum_eq_zero fun j hj => ite_eq_right_iff.2 fun e => by
    --> i : ℕ;  h : sNI ≤ i;  j : ℕ;  hj : j ∈ range (sNI + 1);  e : i ≤ j  ⊢ two (j - i) * BI i j u u = 0
    rw [mem_range] at hj; rw [show i = sNI by omega, show j = sNI by omega, z, mul_zero], sum_comm]
  --> ⊢ ∑ i ∈ range (sNI + 1), ∑ j ∈ range (i + 1), two (i - j) * BI i j u u = ∑ y ∈ range (sNI + 1), ∑ x ∈ range (sNI + 1), if x ≤ y then two (y - x) * BI x y u u else 0
  refine rcg fun i hi => ?_
  --> i : ℕ;  hi : i < sNI + 1  ⊢ … = ∑ x ∈ range (sNI + 1), if x ≤ i then two (i - x) * BI x i u u else 0
  rw [sum_cut (n := sNI + 1) (i + 1) hi fun j h => if_neg (by omega)]; /-> ⊢ … = ∑ x ∈ range (i + 1), … -/ exact rcg fun j hj => by rw [if_pos (by omega), s]
def Bil (B : HH → HH → ℝ) : Prop := ∀ l s c, B (rv l s c) (rv l s c) = ∑ a ∈ s ×ˢ s, c a.1 * c a.2 * B (bv l a.1) (bv l a.2)
theorem Bil.base (T T' : HH →L[ℂ] HH) : Bil fun u v => inner ℝ (T u) (T' v) := fun l s c => by simp only [rv_form, sum_product, mul_right_comm]
theorem Bil.mul {B} (t : ℝ) (h : Bil B) : Bil fun u v => t * B u v := fun l s c => by simp only [h l s c, mul_sum, mul_left_comm t]
theorem Bil.add {B C} (h : Bil B) (k : Bil C) : Bil fun u v => B u v + C u v := fun l s c => by simp only [h l s c, k l s c, mul_add, sum_add_distrib]
theorem Bil.ite {B} (p : Prop) [Decidable p] (h : Bil B) : Bil fun u v => if p then B u v else 0 := by by_cases z : p <;> simp only [z, if_true, if_false]; exact h; /-> z : ¬p  ⊢ Bil fun u v => 0 -/ simp [Bil]
theorem Bil.sum {ι : Type} (t : Finset ι) {B : ι → HH → HH → ℝ} (h : ∀ i, Bil (B i)) : Bil fun u v => ∑ i ∈ t, B i u v := fun l s c => by
  --> ⊢ (fun u v => ∑ i ∈ t, B i u v) (rv l s c) (rv l s c) = ∑ a ∈ s ×ˢ s, c a.1 * c a.2 * (fun u v => ∑ i ∈ t, B i u v) (bv l a.1) (bv l a.2)
  simp only [h _ l s c, mul_sum]; /-> ⊢ ∑ x ∈ t, ∑ a ∈ s ×ˢ s, c a.1 * c a.2 * B x (bv l a.1) (bv l a.2) = ∑ x ∈ s ×ˢ s, ∑ i ∈ t, c x.1 * c x.2 * B i (bv l x.1) (bv l x.2) -/ exact sum_comm
def kn (k : ℤ) : ℕ := (k + sK0).toNat
theorem sig_P (P : TP) (F : TN.Facts) {l} (hl : l < sLH) (c) : 2 * ((1 + spar l 0) * BP (rv (ll l) (PS l) c) - BR (rv (ll l) (PS l) c)) =
    ∑ a ∈ PS l, ∑ b ∈ PS l, c a * sSig l a.1 (kn a.2) b.1 (kn b.2) * c b := by
  have sz := szs_ok
  --> sz : sNI = 2 * sNC ∧ sND % 2 = 0 ∧ sND ≤ sNI ∧ sNK = 2 * sK0 + 1 ∧ sNR ≤ sRB ∧ 0 < sNB ∧ sLH + sNK + sSQ ≤ sBX
  have B : Bil fun u v => ∑ i ∈ range sNI, ∑ j ∈ range (sNI + 1), ((1 + spar l 0) * (if i ≤ j then two (j - i) * BI i j u v else 0) +
      ((if j = i then scw i l * BC i u v else 0) + if i % 2 = 0 ∧ j = i + 1 then -4 * BS i u v else 0)) :=
    .sum _ fun i => .sum _ fun j => .add (.mul _ (.ite _ (.mul _ (.sum _ fun _ => .sum _ fun _ => .sum _ fun _ => .mul _ (.base _ _)))))
      (.add (.ite _ (.mul _ (.sum _ fun _ => .sum _ fun _ => .base _ _))) (.ite _ (.mul _ (.sum _ fun _ => .sum _ fun _ => .mul _ (.base _ (.id _ _))))))
  refine .trans ?_ ((B (ll l) (PS l) c).trans ?_)
  --> ⊢ … = (fun u v => ∑ i ∈ range sNI, ∑ j ∈ range (sNI + 1), (((1 + spar l 0) * if i ≤ j then two (j - i) * BI i j u v else 0) + ((if j = i then scw i l * BC i u v else 0) + if i % 2 = 0 ∧ j = i + 1 then -4 * BS i u v else 0))) (rv (ll l) (PS l) c) (rv (ll l) (PS l) c)
  · generalize rv _ _ _ = u
    --> u : ↥HH  ⊢ 2 * ((1 + spar l 0) * BP u - BR u) = … u u
    simp only [sum_add_distrib (f := fun _ => (1 + spar l 0) * _), ← mul_sum, ← BE_eq P]
    --> ⊢ 2 * ((1 + spar l 0) * BP u - BR u) = (1 + spar l 0) * BE u + ∑ x ∈ range sNI, ∑ x_1 ∈ range (sNI + 1), ((if x_1 = x then scw x l * BC x u u else 0) + if x % 2 = 0 ∧ x_1 = x + 1 then -4 * BS x u u else 0)
    rw [show ∑ i ∈ range sNI, _ = _ from sum_even sNC _, BP, BR]
    rw [rcg (f := fun _ => ∑ _ ∈ range (sNI + 1), _ + _) (g := fun c => 2 * (1 + spar l 0) * BC (2 * c) u u - 2 * (shole c * (BC (2 * c) u u + BC (2 * c + 1) u u) + 2 * BS (2 * c) u u)) fun c hc => by
      --> c : ℕ;  hc : c < sNC  ⊢ (long)
      simp [sum_add_distrib, scw, show 2 * c < sNI by omega, show 2 * c ≤ sNI by omega, show (2 * c + 1) / 2 = c by omega]; /-> ⊢ 2 * (1 - shole c + spar l 0) * BC (2 * c) u u + -(4 * BS (2 * c) u u) + -(2 * shole c * BC (2 * c + 1) u u) = 2 * (1 + spar l 0) * BC (2 * c) u u - 2 * (shole c * (BC (2 * c) u u + BC (2 * c + 1) u u) + 2 * BS (2 * c) u u) -/ ring]
    --> ⊢ 2 * ((1 + spar l 0) * (BE u / 2 + ∑ c ∈ range sNC, BC (2 * c) u u) - ∑ c ∈ range sNC, (shole c * (BC (2 * c) u u + BC (2 * c + 1) u u) + 2 * BS (2 * c) u u)) = (1 + spar l 0) * BE u + ∑ i ∈ range sNC, (2 * (1 + spar l 0) * BC (2 * i) u u - 2 * (shole i * (BC (2 * i) u u + BC (2 * i + 1) u u) + 2 * BS (2 * i) u u))
    simp only [sum_sub_distrib, ← mul_sum]; /-> ⊢ … = (1 + spar l 0) * BE u + (2 * (1 + spar l 0) * ∑ c ∈ range sNC, BC (2 * c) u u - 2 * ∑ i ∈ range sNC, …) -/ ring
  --> ⊢ ∑ a ∈ PS l ×ˢ PS l, c a.1 * c a.2 * (fun u v => ∑ i ∈ range sNI, ∑ j ∈ range (sNI + 1), (((1 + spar l 0) * if i ≤ j then two (j - i) * BI i j u v else 0) + ((if j = i then scw i l * BC i u v else 0) + if i % 2 = 0 ∧ j = i + 1 then -4 * BS i u v else 0))) (bv (ll l) a.1) (bv (ll l) a.2) = …
  rw [sum_product]; refine sum_congr rfl fun a ha => sum_congr rfl fun b hb => ?_
  --> a : Ix;  ha : a ∈ PS l;  b : Ix;  hb : b ∈ PS l
  --> ⊢ c (a, b).1 * c (a, b).2 * … (bv (ll l) (a, b).1) (bv (ll l) (a, b).2) = …
  have e {a} (h : a ∈ PS l) : bv (ll l) a = bn l a.1 (kn a.2) ∧ a.1 < sPN l ∧ a.1 < sNL ∧ kn a.2 < sNK ∧ dst (kn a.2) sK0 ≤ sPK l := by
    have : sPK l ≤ sK0 ∧ sPN l ≤ sNL := ⟨min_le_left _ _, min_le_left _ _⟩
    simp only [PS, mem_product, mem_range, mem_Icc] at h
    --> h : a.1 < sPN l ∧ -↑(sPK l) ≤ a.2 ∧ a.2 ≤ ↑(sPK l)
    exact ⟨congrArg _ (Prod.ext rfl (by simp only [kk, kn]; omega)), by unfold kn dst; /-> ⊢ a.1 < sPN l ∧ a.1 < sNL ∧ (a.2 + ↑sK0).toNat < sNK ∧ (a.2 + ↑sK0).toNat - sK0 + (sK0 - (a.2 + ↑sK0).toNat) ≤ sPK l -/ omega⟩
  obtain ⟨a0, a1, a2, a3, -⟩ := e ha; obtain ⟨b0, b1, b2, b3, b4⟩ := e hb
  --> a0 : bv (ll l) a = bn l a.1 (kn a.2);  a1 : a.1 < sPN l;  a2 : a.1 < sNL;  a3 : kn a.2 < sNK
  --> b0 : bv (ll l) b = bn l b.1 (kn b.2);  b1 : b.1 < sPN l;  b2 : b.1 < sNL;  b3 : kn b.2 < sNK
  --> b4 : dst (kn b.2) sK0 ≤ sPK l
  rw [mul_right_comm, a0, b0, sSig_eq F hl a1 b1 a3 b4]; refine congrArg (_ * · * _) (rcg fun i hi => rcg fun j hj => ?_)
  --> i : ℕ;  hi : i < sNI;  j : ℕ;  hj : j < sNI + 1
  --> ⊢ ((1 + spar l 0) * if i ≤ j then two (j - i) * BI i j (bn l a.1 (kn a.2)) (bn l b.1 (kn b.2)) else 0) + ((if j = i then scw i l * BC i (bn l a.1 (kn a.2)) (bn l b.1 (kn b.2)) else 0) + if i % 2 = 0 ∧ j = i + 1 then -4 * BS i (bn l a.1 (kn a.2)) (bn l b.1 (kn b.2)) else 0) = if i ≤ j then (Sand i j l (kn a.2) (kn b.2)) (Inn i j l a.1 b.1) else 0
  generalize a.1 = n, kn a.2 = k, b.1 = p, kn b.2 = h at a2 a3 b2 b3 ⊢
  --> n k p h : ℕ;  a2 : n < sNL;  a3 : k < sNK;  b2 : p < sNL;  b3 : h < sNK
  --> ⊢ ((1 + spar l 0) * if i ≤ j then two (j - i) * BI i j (bn l n k) (bn l p h) else 0) + ((if j = i then scw i l * BC i (bn l n k) (bn l p h) else 0) + if i % 2 = 0 ∧ j = i + 1 then -4 * BS i (bn l n k) (bn l p h) else 0) = if i ≤ j then (Sand i j l k h) (Inn i j l n p) else 0
  by_cases ij : i ≤ j; swap
  --> ij : ¬i ≤ j
  · simp [ij, show j ≠ i by omega, show j ≠ i + 1 by omega]
  --> ij : i ≤ j
  have c1 : BC i (bn l n k) (bn l p h) = Sand i i l k h fun c d => ∑ r ∈ range sNR, sa (sbar i) r l n * sa (sbar i) r l p * sNt i r (d + sNK - c) := by
    have := fun r => TT_TT P hi hl a2 a3 b2 b3 r i r fun _ => 1
    --> this : ∀ (r : ℕ), ∑ μ ∈ MS, 1 * inner ℝ ((TT μ i r) (bn l n k)) ((TT μ i r) (bn l p h)) = (Sand i i l k h) fun c d => ∑ y ∈ SS, sa (sbar i) r l n * (1 * (ssc i (dst y.1 l) (dst y.2 c) r * sH i r i r l y.1 p)) * Gs i i y.1 y.2 c d
    simp only [one_mul] at this; simp only [BC, this]; rw [← map_sum]; refine rcg fun c hc => congrArg _ (rcg fun d _ => congrArg _ ?_)
    --> this : ∀ (r : ℕ), ∑ x ∈ MS, inner ℝ ((TT x i r) (bn l n k)) ((TT x i r) (bn l p h)) = (Sand i i l k h) fun c d => ∑ x ∈ SS, sa (sbar i) r l n * (ssc i (dst x.1 l) (dst x.2 c) r * sH i r i r l x.1 p) * Gs i i x.1 x.2 c d
    --> c : ℕ;  hc : c < sNK;  d : ℕ;  x✝ : d < sNK
    --> ⊢ (∑ x ∈ range sRB, fun c d => ∑ x_1 ∈ SS, sa (sbar i) x l n * (ssc i (dst x_1.1 l) (dst x_1.2 c) x * sH i x i x l x_1.1 p) * Gs i i x_1.1 x_1.2 c d) c d = (fun c d => …) c d
    simp only [Finset.sum_apply]; rw [sum_cut sNR sz.2.2.2.2.1 fun r h => by simp [sa0 (.inl h)]]; refine rcg fun r _ => ?_
    --> r : ℕ;  x✝ : r < sNR
    --> ⊢ ∑ x ∈ SS, sa (sbar i) r l n * (ssc i (dst x.1 l) (dst x.2 c) r * sH i r i r l x.1 p) * Gs i i x.1 x.2 c d = …
    rw [sNt_eq F hi hc, mul_sum]; refine sum_congr rfl fun y _ => ?_
    --> y : ℕ × ℕ;  x✝ : y ∈ SS
    --> ⊢ sa (sbar i) r l n * (ssc i (dst y.1 l) (dst y.2 c) r * sH i r i r l y.1 p) * Gs i i y.1 y.2 c d = … * (sAA i i r y.1 * Gs i i y.1 y.2 c d)
    simp only [ssc, sH, sg, if_pos hi, ← mul_assoc (sa i r y.1 _), ← sum_mul, sAA]; /-> ⊢ sa (sbar i) r l n * (1 * ((∑ i_1 ∈ range (snN i), sa i r y.1 i_1 * sa i r y.1 i_1) * sa (sbar i) r l p)) * Gs i i y.1 y.2 c d = … * ((∑ n ∈ range (snN i), sa i r y.1 n * sa i r y.1 n) * Gs i i y.1 y.2 c d) -/ ring
  have c2 : BS i (bn l n k) (bn l p h) = Sand i (sbar i) l k h fun c d => ∑ r ∈ range sNR, sa (sbar i) r l n * sa i r l p * ssh (i / 2) r d c := by
    simp only [BS, TT_one hi hl a2 a3 b2 b3]; rw [← map_sum]; refine congrArg _ (funext₂ fun c d => ?_)
    --> c d : ℕ
    --> ⊢ (∑ x ∈ range sRB, fun c d => sa (sbar i) x l n * sa i x l p * shf (i / 2) x (dd ((l, d), l, c))) c d = …
    simp only [Finset.sum_apply, shf_dd, if_true]; /-> ⊢ ∑ c_1 ∈ range sRB, sa (sbar i) c_1 l n * sa i c_1 l p * ssh (i / 2) c_1 d c = ∑ c_1 ∈ range sNR, sa (sbar i) c_1 l n * sa i c_1 l p * ssh (i / 2) c_1 d c -/ exact sum_cut sNR sz.2.2.2.2.1 fun r h => by simp [sa0 (.inl h)]
  have c3 : BI i j (bn l n k) (bn l p h) = Sand i j l k h fun c d => ∑ m ∈ range sLH, ∑ a ∈ range sNK, Ym i j l m (a - c) (c - a) n p * Gs i j m a c d := by
    simp only [BI, TT_TT P hi hl a2 a3 b2 b3, ← map_sum]; refine congrArg _ (funext₂ fun c d => ?_)
    --> c d : ℕ
    --> ⊢ (∑ x ∈ range sRB, ∑ x_1 ∈ range sRB, fun c d => ∑ y ∈ SS, sa (sbar i) x l n * (EE (dd (y, l, c)) (i, x) (j, x_1) * (ssc j (dst y.1 l) (dst y.2 c) x_1 * sH i x j x_1 l y.1 p)) * Gs i j y.1 y.2 c d) c d = …
    simp only [Finset.sum_apply]; rw [sum_cut sNR sz.2.2.2.2.1 fun r h => by simp [sa0 (.inl h)], sum_congr rfl fun _ _ => sum_comm, sum_comm, SS, sum_product]
    --> ⊢ ∑ x ∈ range sLH, ∑ y ∈ range sNK, ∑ x_1 ∈ range sNR, ∑ x_2 ∈ range sRB, sa (sbar i) x_1 l n * (EE (dd ((x, y), l, c)) (i, x_1) (j, x_2) * (ssc j (dst (x, y).1 l) (dst (x, y).2 c) x_2 * sH i x_1 j x_2 l (x, y).1 p)) * Gs i j (x, y).1 (x, y).2 c d = …
    simp only [EE_dd, Ym, Y1, sum_mul, mul_sum, dst]
  rw [if_pos ij, if_pos ij, c1, c2, c3]
  have lin (f g) (s t : ℝ) : Sand i j l k h (fun c d => s * f c d + t * g c d) = s * Sand i j l k h f + t * Sand i j l k h g :=
    (map_add _ (s • f) (t • g)).trans (by simp only [map_smul, smul_eq_mul])
  unfold Inn sXt; rw [← mul_assoc]
  by_cases x : j = i
  --> x : j = i  ⊢ (long)
  · simp only [if_pos x, if_neg (show ¬(i % 2 = 0 ∧ j = i + 1) by omega), add_zero]; rw [lin, x]
  --> x : ¬j = i  ⊢ (long)
  by_cases y : i % 2 = 0 ∧ j = i + 1
  --> y : i % 2 = 0 ∧ j = i + 1  ⊢ (long)
  · simp only [if_neg x, if_pos y, zero_add]; rw [lin, show j = sbar i by have := sbar_ok i; omega, sbar_sbar]
  --> y : ¬(i % 2 = 0 ∧ j = i + 1)  ⊢ (long)
  · simp only [if_neg x, if_neg y, add_zero]; /-> ⊢ ((1 + spar l 0) * two (j - i) * (Sand i j l k h) fun c d => ∑ m ∈ range sLH, ∑ a ∈ range sNK, Ym i j l m (a - c) (c - a) n p * Gs i j m a c d) = (Sand i j l k h) fun c d => (1 + spar l 0) * two (j - i) * ∑ m ∈ range sLH, ∑ a ∈ range sNK, Ym i j l m (a - c) (c - a) n p * Gs i j m a c d -/ exact (map_smul (Sand i j l k h) _ _).symm
theorem far_BR {q} (h : Far q) (p) : BR (q + p) = BR p := rcg fun c hc => by
  --> ⊢ shole c * (BC (2 * c) (q + p) (q + p) + BC (2 * c + 1) (q + p) (q + p)) + 2 * BS (2 * c) (q + p) (q + p) = shole c * (BC (2 * c) p p + BC (2 * c + 1) p p) + 2 * BS (2 * c) p p
  have := szs_ok
  --> this : sNI = 2 * sNC ∧ sND % 2 = 0 ∧ sND ≤ sNI ∧ sNK = 2 * sK0 + 1 ∧ sNR ≤ sRB ∧ 0 < sNB ∧ sLH + sNK + sSQ ≤ sBX
  have a := h.TT (i := 2 * c) (by omega); have b := h.TT (i := 2 * c + 1) (by omega)
  --> a : ∀ (μ : ℤ × ℤ) (r : ℕ), (TT μ (2 * c) r) q = 0 ∧ ∀ (p : ↥HH), inner ℝ ((TT μ (2 * c) r) p) q = 0
  --> b : ∀ (μ : ℤ × ℤ) (r : ℕ), (TT μ (2 * c + 1) r) q = 0 ∧ ∀ (p : ↥HH), inner ℝ ((TT μ (2 * c + 1) r) p) q = 0
  simp only [BC, BS, map_add, (a _ _).1, (b _ _).1, zero_add, inner_add_right, (a _ _).2]
theorem far_BP (P : TP) {q} (h : Far q) : BP q = 0 ∧ BR q = 0 := by
  refine ⟨?_, by simpa [BR, BC, BS] using far_BR h 0⟩
  --> ⊢ BP q = 0
  rw [BP, BE_eq P, sum_eq_zero fun i hi => by simp [BI, (h.TT (mem_range.1 hi) _ _).1],
    sum_eq_zero fun c hc => by simp [BC, (h.TT (i := 2 * c) (by simpa [sNI] using hc) _ _).1]]; /-> ⊢ 0 / 2 + 0 = 0 -/ simp
structure ZZ (e : ℝ) (p q : HH) (Q : HH → ℝ) : Prop where
  eq : Q (q + p) = (1 + e) * Q p + (1 + 1 / e) * Q q - 1 / e * Q (q - e • p)
theorem BP_split (F : SN.Facts) {V} (hV : RB V) (le : ∀ u, BC sNI u u / 2 ≤ MF V u u) {e : ℝ} (he : 0 < e) (p q) :
    BP (q + p) + MF V (q + p) (q + p) ≤ (1 + e) * (BP p + MF V p p) + (1 + 1 / e) * (BP q + MF V q q) := by
  have pos (u) : 0 ≤ BP u + MF V u u := by
    have := sum_nonneg fun μ (_ : μ ∈ MS) => (EE_pos F μ).vec fun a => TT μ a.1 a.2 u
    --> this : 0 ≤ ∑ i ∈ MS, (∑ a ∈ AS, ↑(sN0 a.1) * inner ℝ ((TT i a.1 a.2) u) ((TT i a.1 a.2) u) + ∑ a ∈ AS, ∑ b ∈ AS, EE i a b * inner ℝ ((TT i a.1 a.2) u) ((TT i b.1 b.2) u))
    rw [sum_add_distrib, sum_comm, ← BE] at this; simp only [← mul_sum] at this; rw [sum_N0] at this
    --> this : 0 ≤ 2 * ∑ c ∈ range sNC, ∑ r ∈ range sRB, ∑ i ∈ MS, inner ℝ ((TT i (2 * c, r).1 (2 * c, r).2) u) ((TT i (2 * c, r).1 (2 * c, r).2) u) + ∑ r ∈ range sRB, ∑ i ∈ MS, inner ℝ ((TT i (sNI, r).1 (sNI, r).2) u) ((TT i (sNI, r).1 (sNI, r).2) u) + BE u
    have k := le u; unfold BP; unfold BC at k ⊢; /-> k : (∑ r ∈ range sRB, ∑ μ ∈ MS, inner ℝ ((TT μ sNI r) u) ((TT μ sNI r) u)) / 2 ≤ MF V u u  ⊢ 0 ≤ BE u / 2 + ∑ c ∈ range sNC, ∑ r ∈ range sRB, ∑ μ ∈ MS, inner ℝ ((TT μ (2 * c) r) u) ((TT μ (2 * c) r) u) + MF V u u -/ linarith
  have b (T T' : HH →L[ℂ] HH) : ZZ e p q fun u => inner ℝ (T u) (T' u) := by
    constructor; simp only [map_add, map_sub, rsmul, map_smul]
    --> ⊢ inner ℝ (T q + T p) (T' q + T' p) = (1 + e) * inner ℝ (T p) (T' p) + (1 + 1 / e) * inner ℝ (T q) (T' q) - 1 / e * inner ℝ (T q - ↑e • T p) (T' q - ↑e • T' p)
    simp only [← rsmul, inner_add_left, inner_add_right, inner_sub_left, inner_sub_right, real_inner_smul_left, real_inner_smul_right]; field_simp; /-> ⊢ (inner ℝ (T q) (T' q) + inner ℝ (T p) (T' q) + (inner ℝ (T q) (T' p) + inner ℝ (T p) (T' p))) * e = inner ℝ (T p) (T' p) * e * (1 + e) + inner ℝ (T q) (T' q) * (e + 1) - (inner ℝ (T q) (T' q) - inner ℝ (T p) (T' q) * e - e * (inner ℝ (T q) (T' p) - inner ℝ (T p) (T' p) * e)) -/ ring
  have s {ι : Type} (t : Finset ι) {Q : ι → HH → ℝ} (h : ∀ i, ZZ e p q (Q i)) : ZZ e p q fun u => ∑ i ∈ t, Q i u := by
    constructor; /-> ⊢ ∑ i ∈ t, Q i (q + p) = (1 + e) * ∑ i ∈ t, Q i p + (1 + 1 / e) * ∑ i ∈ t, Q i q - 1 / e * ∑ i ∈ t, Q i (q - e • p) -/ simp only [(h _).1, sum_add_distrib, sum_sub_distrib, mul_sum]
  have m {Q} (t : ℝ) (h : ZZ e p q Q) : ZZ e p q fun u => t * Q u := by constructor; rw [h.1]; /-> ⊢ t * ((1 + e) * Q p + (1 + 1 / e) * Q q - 1 / e * Q (q - e • p)) = (1 + e) * (t * Q p) + (1 + 1 / e) * (t * Q q) - 1 / e * (t * Q (q - e • p)) -/ ring
  have z1 : ZZ e p q BE := s _ fun _ => s _ fun _ => s _ fun _ => m _ (b _ _)
  have z2 : ZZ e p q fun u => ∑ c ∈ range sNC, BC (2 * c) u u := s _ fun _ => s _ fun _ => s _ fun _ => b _ _
  have z3 : ZZ e p q fun u => MF V u u := b (.id _ _) _
  have := mul_nonneg (one_div_pos.2 he).le (pos (q - e • p))
  --> this : 0 ≤ 1 / e * (BP (q - e • p) + MF V (q - e • p) (q - e • p))
  simp only [BP] at this ⊢; /-> this : 0 ≤ 1 / e * (BE (q - e • p) / 2 + ∑ c ∈ range sNC, BC (2 * c) (q - e • p) (q - e • p) + MF V (q - e • p) (q - e • p))  ⊢ BE (q + p) / 2 + ∑ c ∈ range sNC, BC (2 * c) (q + p) (q + p) + MF V (q + p) (q + p) ≤ (1 + e) * (BE p / 2 + ∑ c ∈ range sNC, BC (2 * c) p p + MF V p p) + (1 + 1 / e) * (BE q / 2 + ∑ c ∈ range sNC, BC (2 * c) q q + MF V q q) -/ linear_combination this + z1.1 / 2 + z2.1 + z3.1
theorem BP_dec (P : TP) : Dec fun u => BP u - BR u := by
  have c (i) : Dec fun u => BC i u u := .sum fun _ _ => .sum fun _ _ => (TT_sh P _ _ _).dec (TT_sh P _ _ _)
  have e : Dec BE := .sum fun _ _ => .sum fun _ _ => .sum fun _ _ => .mul _ ((TT_sh P _ _ _).dec (TT_sh P _ _ _))
  refine .sub (.add (by simpa only [div_eq_inv_mul] using e.mul 2⁻¹) (.sum fun _ _ => c _)) (.sum fun i _ => .add (.mul _ ((c _).add (c _))) (.mul _ (.sum fun r _ => .sum fun μ _ => ?_)))
  --> i : ℕ;  x✝² : i ∈ range sNC;  r : ℕ;  x✝¹ : r ∈ range sRB;  μ : ℤ × ℤ;  x✝ : μ ∈ MS
  --> ⊢ Dec fun u => shf (2 * i / 2) r μ * inner ℝ ((TT μ (2 * i) r) u) u
  by_cases z : μ.1 = 0
  --> z : μ.1 = 0
  · exact .mul _ ((z ▸ TT_sh P μ _ _ : Sh 0 _).dec .id)
  --> z : ¬μ.1 = 0
  · simpa only [shf, z, if_false, zero_mul] using e.mul 0
theorem sCst_eq (F : TN.Facts) : sCst = ∑ c ∈ range sNC, ∑ r ∈ range sRB, (∑ μ ∈ MS, shf c r μ ^ 2 + shole c *
    (∑ y ∈ Quad SS, inner ℝ (hv (2 * c) r y.1.1) (hv (2 * c) r y.2.1) * inner ℝ (hv (2 * c + 1) r y.1.2) (hv (2 * c + 1) r y.2.2) +
      2 * ∑ μ ∈ MS, shf c r μ * ∑ y ∈ Fib SS μ, inner ℝ (hv (2 * c) r y.1) (hv (2 * c + 1) r y.2))) := rcg fun c hc => by
  have sz := szs_ok
  --> sz : sNI = 2 * sNC ∧ sND % 2 = 0 ∧ sND ≤ sNI ∧ sNK = 2 * sK0 + 1 ∧ sNR ≤ sRB ∧ 0 < sNB ∧ sLH + sNK + sSQ ≤ sBX
  --> ⊢ (long)
  have i0 : 2 * c < sNI := by omega
  have i1 : 2 * c + 1 < sNI := by omega
  rw [sum_cut (n := sRB) sNR sz.2.2.2.2.1 fun r h => by simp [shf, ssh, h.not_gt, hv_hv i0, sa0 (.inl h)]]
  refine rcg fun r _ => congrArg₂ _ ?_ ?_
  --> r : ℕ;  x✝ : r < sNR  ⊢ ∑ x ∈ range (2 * sSQ + 1), ssh c r x sSQ ^ 2 = ∑ μ ∈ MS, shf c r μ ^ 2
  · refine sum_bij_ne_zero (fun x _ _ => dd ((0, x), (0, sSQ))) (fun x h _ => ?_) (fun _ _ _ _ _ _ => by simp [dd]) (fun μ _ h => ?_) fun _ _ _ => by simp [shf_dd]
    --> x : ℕ;  h : x ∈ range (2 * sSQ + 1);  x✝ : ssh c r x sSQ ^ 2 ≠ 0  ⊢ dd ((0, x), 0, sSQ) ∈ MS
    · simp only [MS, dd, mem_product, mem_Icc, mem_range] at h ⊢; /-> h : x < 2 * sSQ + 1  ⊢ (-↑sBX ≤ ↑0 - ↑0 ∧ ↑0 - ↑0 ≤ ↑sBX) ∧ -↑sBX ≤ ↑x - ↑sSQ ∧ ↑x - ↑sSQ ≤ ↑sBX -/ omega
    --> μ : ℤ × ℤ;  x✝ : μ ∈ MS;  h : shf c r μ ^ 2 ≠ 0
    --> ⊢ ∃ a, ∃ (_ : a ∈ range (2 * sSQ + 1)) (_ : ssh c r a sSQ ^ 2 ≠ 0), dd ((0, a), 0, sSQ) = μ
    · obtain ⟨a, b⟩ := ite_ne_right_iff.1 (ne_zero_pow two_ne_zero h)
      --> a : μ.1 = 0;  b : ssh c r μ.2.toNat (-μ.2).toNat ≠ 0
      have b := (ite_ne_right_iff.1 b).1.2.2; unfold dst at b
      --> b : μ.2.toNat - (-μ.2).toNat + ((-μ.2).toNat - μ.2.toNat) ≤ sSQ
      have e : dd ((0, (μ.2 + sSQ).toNat), (0, sSQ)) = μ := by simp only [dd, Prod.ext_iff]; /-> ⊢ ↑0 - ↑0 = μ.1 ∧ ↑(μ.2 + ↑sSQ).toNat - ↑sSQ = μ.2 -/ omega
      exact ⟨_, mem_range.2 (by omega), by rwa [← e, shf_dd, if_pos rfl] at h, e⟩
  --> r : ℕ;  x✝ : r < sNR  ⊢ (long)
  split_ifs with z; /-> z : shole c = 0  ⊢ 0 = shole c * (∑ y ∈ Quad SS, inner ℝ (hv (2 * c) r y.1.1) (hv (2 * c) r y.2.1) * inner ℝ (hv (2 * c + 1) r y.1.2) (hv (2 * c + 1) r y.2.2) + 2 * ∑ μ ∈ MS, shf c r μ * ∑ y ∈ Fib SS μ, inner ℝ (hv (2 * c) r y.1) (hv (2 * c + 1) r y.2)) -/ simp [z]
  --> z : ¬shole c = 0  ⊢ (long)
  obtain ⟨d, -⟩ := (ite_ne_right_iff.1 z)
  --> d : 2 * c < sND ∧ sho c = 1  ⊢ (long)
  rw [shole, if_pos d, one_mul]; simp only [sum_add_distrib, ← mul_sum]; refine congrArg₂ _ ?_ (congrArg _ ?_)
  --> ⊢ ∑ x ∈ range sLH, ∑ x_1 ∈ range sNK, ∑ x_2 ∈ range sNK, sAA (2 * c + 1) (2 * c + 1) r x * sGs (2 * c + 1) (2 * c + 1) x x_1 x_2 * sNt (2 * c) r (x_2 + sNK - x_1) = ∑ y ∈ Quad SS, inner ℝ (hv (2 * c) r y.1.1) (hv (2 * c) r y.2.1) * inner ℝ (hv (2 * c + 1) r y.1.2) (hv (2 * c + 1) r y.2.2)
  · rw [Quad, sum_filter, sum_product, sum_product_right, SS, sum_product, ← SS]; refine rcg fun l hl => rcg fun a ha => ?_
    --> l : ℕ;  hl : l < sLH;  a : ℕ;  ha : a < sNK
    --> ⊢ ∑ x ∈ range sNK, sAA (2 * c + 1) (2 * c + 1) r l * sGs (2 * c + 1) (2 * c + 1) l a x * sNt (2 * c) r (x + sNK - a) = ∑ x ∈ SS, ∑ y ∈ SS ×ˢ SS, if dd ((x, l, a), y).1 = dd ((x, l, a), y).2 then inner ℝ (hv (2 * c) r ((x, l, a), y).1.1) (hv (2 * c) r ((x, l, a), y).2.1) * inner ℝ (hv (2 * c + 1) r ((x, l, a), y).1.2) (hv (2 * c + 1) r ((x, l, a), y).2.2) else 0
    rw [sum_congr rfl fun _ _ => sum_product_right _ _ _, sum_comm]; conv_rhs => rw [SS, sum_product, ← SS]
    --> ⊢ … = ∑ x ∈ range sLH, ∑ y ∈ range sNK, ∑ x_1 ∈ SS, ∑ x_2 ∈ SS, if dd ((x_1, l, a), x_2, x, y).1 = dd ((x_1, l, a), x_2, x, y).2 then inner ℝ (hv (2 * c) r ((x_1, l, a), x_2, x, y).1.1) (hv (2 * c) r ((x_1, l, a), x_2, x, y).2.1) * inner ℝ (hv (2 * c + 1) r ((x_1, l, a), x_2, x, y).1.2) (hv (2 * c + 1) r ((x_1, l, a), x_2, x, y).2.2) else 0
    rw [sum_eq_single_of_mem (s := range sLH) l (mem_range.2 hl) fun m _ e => by simp [hv_hv i1, e.symm]]; refine rcg fun b _ => ?_
    --> b : ℕ;  x✝ : b < sNK
    --> ⊢ sAA (2 * c + 1) (2 * c + 1) r l * sGs (2 * c + 1) (2 * c + 1) l a b * sNt (2 * c) r (b + sNK - a) = ∑ x ∈ SS, ∑ x_1 ∈ SS, if dd ((x, l, a), x_1, l, b).1 = dd ((x, l, a), x_1, l, b).2 then inner ℝ (hv (2 * c) r ((x, l, a), x_1, l, b).1.1) (hv (2 * c) r ((x, l, a), x_1, l, b).2.1) * inner ℝ (hv (2 * c + 1) r ((x, l, a), x_1, l, b).1.2) (hv (2 * c + 1) r ((x, l, a), x_1, l, b).2.2) else 0
    rw [sNt_eq F i0 ha, mul_sum, sGs_eq F i1 (by omega) hl le_rfl]; refine sum_congr rfl fun y hy => ?_
    --> y : ℕ × ℕ;  hy : y ∈ SS
    --> ⊢ sAA (2 * c + 1) (2 * c + 1) r l * sG (2 * c + 1) (2 * c + 1) l a b * (sAA (2 * c) (2 * c) r y.1 * Gs (2 * c) (2 * c) y.1 y.2 a b) = ∑ x ∈ SS, if dd ((y, l, a), x, l, b).1 = dd ((y, l, a), x, l, b).2 then inner ℝ (hv (2 * c) r ((y, l, a), x, l, b).1.1) (hv (2 * c) r ((y, l, a), x, l, b).2.1) * inner ℝ (hv (2 * c + 1) r ((y, l, a), x, l, b).1.2) (hv (2 * c + 1) r ((y, l, a), x, l, b).2.2) else 0
    have e (z : Lb) : dd (y, (l, a)) = dd (z, (l, b)) ↔ a ≤ y.2 + b ∧ z = (y.1, y.2 + b - a) := by simp only [dd, Prod.ext_iff]; /-> ⊢ ↑y.1 - ↑l = ↑z.1 - ↑l ∧ ↑y.2 - ↑a = ↑z.2 - ↑b ↔ a ≤ y.2 + b ∧ z.1 = y.1 ∧ z.2 = y.2 + b - a -/ omega
    simp only [e, Gs]; by_cases z : a ≤ y.2 + b; swap; /-> z : ¬a ≤ y.2 + b  ⊢ … * (sAA (2 * c) (2 * c) r y.1 * if a ≤ y.2 + b then sG (2 * c) (2 * c) y.1 y.2 (y.2 + b - a) else 0) = ∑ x ∈ SS, if a ≤ y.2 + b ∧ x = (y.1, y.2 + b - a) then inner ℝ (hv (2 * c) r y) (hv (2 * c) r x) * inner ℝ (hv (2 * c + 1) r (l, a)) (hv (2 * c + 1) r (l, b)) else 0 -/ simp [z]
    --> z : a ≤ y.2 + b
    --> ⊢ … * (sAA (2 * c) (2 * c) r y.1 * if a ≤ y.2 + b then sG (2 * c) (2 * c) y.1 y.2 (y.2 + b - a) else 0) = ∑ x ∈ SS, if a ≤ y.2 + b ∧ x = (y.1, y.2 + b - a) then inner ℝ (hv (2 * c) r y) (hv (2 * c) r x) * inner ℝ (hv (2 * c + 1) r (l, a)) (hv (2 * c + 1) r (l, b)) else 0
    simp only [z, true_and, if_true, sum_ite_eq', hv_hv i0, hv_hv i1, sAA]; split_ifs with w; ring
    --> w : (y.1, y.2 + b - a) ∉ SS
    --> ⊢ (∑ n ∈ range (snN (2 * c + 1)), sa (2 * c + 1) r l n * sa (2 * c + 1) r l n) * sG (2 * c + 1) (2 * c + 1) l a b * ((∑ n ∈ range (snN (2 * c)), sa (2 * c) r y.1 n * sa (2 * c) r y.1 n) * …) = 0
    rw [not_not.1 (mt (sG_ne (j := 2 * c) (m := y.1) (c := y.2) (d := y.2 + b - a) i0 (by omega)) (by have := win_ok (2 * c) y.1; simp only [SS, mem_product, mem_range] at w hy; omega))]; /-> ⊢ (∑ n ∈ range (snN (2 * c + 1)), sa (2 * c + 1) r l n * sa (2 * c + 1) r l n) * sG (2 * c + 1) (2 * c + 1) l a b * ((∑ n ∈ range (snN (2 * c)), sa (2 * c) r y.1 n * sa (2 * c) r y.1 n) * 0) = 0 -/ simp
  --> ⊢ ∑ i ∈ range sLH, ∑ i_1 ∈ range sNK, ∑ i_2 ∈ range sNK, ssh c r i_1 i_2 * (sAA (2 * c) (2 * c + 1) r i * sGs (2 * c) (2 * c + 1) i i_1 i_2) = ∑ μ ∈ MS, shf c r μ * ∑ y ∈ Fib SS μ, inner ℝ (hv (2 * c) r y.1) (hv (2 * c + 1) r y.2)
  · trans ∑ y ∈ SS ×ˢ SS, shf c r (dd y) * inner ℝ (hv (2 * c) r y.1) (hv (2 * c + 1) r y.2)
    --> ⊢ … = ∑ y ∈ SS ×ˢ SS, shf c r (dd y) * …
    · simp only [SS, sum_product, shf_dd, hv_hv i0]; refine rcg fun l hl => rcg fun a _ => ?_
      --> l : ℕ;  hl : l < sLH;  a : ℕ;  x✝ : a < sNK
      --> ⊢ ∑ i ∈ range sNK, ssh c r a i * (sAA (2 * c) (2 * c + 1) r l * sGs (2 * c) (2 * c + 1) l a i) = ∑ x ∈ range sLH, ∑ x_1 ∈ range sNK, (if l = x then ssh c r a x_1 else 0) * if l = x then (∑ x ∈ range (snN (2 * c)), sa (2 * c) r l x * sa (2 * c + 1) r l x) * sG (2 * c) (2 * c + 1) l a x_1 else 0
      rw [sum_eq_single_of_mem (s := range sLH) l (mem_range.2 hl) fun m _ e => by simp [e.symm]]; /-> ⊢ … = ∑ x ∈ range sNK, (if l = l then ssh c r a x else 0) * if l = l then … * sG (2 * c) (2 * c + 1) l a x else 0 -/ simp only [if_true, sGs_eq F i0 (.inl d.1) hl (Nat.le_add_right _ 1), sAA]
    --> ⊢ ∑ y ∈ SS ×ˢ SS, shf c r (dd y) * … = ∑ μ ∈ MS, shf c r μ * ∑ y ∈ Fib SS μ, inner ℝ (hv (2 * c) r y.1) (hv (2 * c + 1) r y.2)
    · rw [← sum_fiberwise_of_maps_to MS_dd]; refine sum_congr rfl fun μ _ => ?_
      --> μ : ℤ × ℤ;  x✝ : μ ∈ MS
      --> ⊢ ∑ i ∈ SS ×ˢ SS with dd i = μ, shf c r (dd i) * inner ℝ (hv (2 * c) r i.1) (hv (2 * c + 1) r i.2) = …
      rw [mul_sum]; /-> ⊢ … = ∑ i ∈ Fib SS μ, shf c r μ * inner ℝ (hv (2 * c) r i.1) (hv (2 * c + 1) r i.2) -/ exact sum_congr rfl fun y hy => by rw [(mem_filter.1 hy).2]
theorem sos_all (P : TP) (S : SN.Facts) (F : TN.Facts) {E : Type} [SeminormedAddCommGroup E] [InnerProductSpace ℝ E] (m : Model mu E)
    (d : ℤ × ℤ → ℕ → ℝ) (hd : ∀ μ r, d (-μ) r = d μ r) :
    m.Le (-(∑ r ∈ range sRB, ∑ μ ∈ MS, inner ℝ (m.F (ff μ r) (d μ r)) (m.F (ff μ r) (d μ r))) / 2 - sCst) fun u => BP u - BR u := by
  have sz := szs_ok
  --> sz : sNI = 2 * sNC ∧ sND % 2 = 0 ∧ sND ≤ sNI ∧ sNK = 2 * sK0 + 1 ∧ sNR ≤ sRB ∧ 0 < sNB ∧ sLH + sNK + sSQ ≤ sBX
  have a := m.sos br_br br_mem MS_neg (fun μ a => if a.1 < sNI then m.eV SS (hv a.1 a.2) (hv (sbar a.1) a.2) (shole (a.1 / 2)) (fun _ => shf (a.1 / 2) a.2 (if a.1 % 2 = 0 then μ else -μ)) μ
    else m.F (ff μ a.2) (d μ a.2)) (fun μ a => TT μ a.1 a.2) (fun μ a _ => by
      --> μ : ℤ × ℤ;  a : ℕ × ℕ;  x✝ : a ∈ AS  ⊢ (long)
      have b := sbar_ok a.1
      --> b : sbar a.1 / 2 = a.1 / 2 ∧ (a.1 < sNI → sbar a.1 ≠ a.1) ∧ (sNI ≤ a.1 → sbar a.1 = a.1)  ⊢ (long)
      simp only [TT, br, show sbar a.1 < sNI ↔ a.1 < sNI by omega]
      by_cases z : a.1 < sNI <;> simp only [z, if_true, if_false]
      --> z : a.1 < sNI
      --> ⊢ m.Pr (m.eV SS (hv a.1 a.2) (hv (sbar a.1) a.2) (shole (a.1 / 2)) (fun x => shf (a.1 / 2) a.2 (if a.1 % 2 = 0 then μ else -μ)) μ) (m.eV SS (hv (sbar a.1) a.2) (hv (sbar (sbar a.1)) a.2) (shole (sbar a.1 / 2)) (fun x => shf (sbar a.1 / 2) a.2 (if sbar a.1 % 2 = 0 then -μ else - -μ)) (-μ)) (eT SS (hv a.1 a.2) (hv (sbar a.1) a.2) μ) (eT SS (hv (sbar a.1) a.2) (hv (sbar (sbar a.1)) a.2) (-μ))
      · simp only [sbar_sbar, b.1, neg_neg, show sbar a.1 % 2 = 0 ↔ ¬a.1 % 2 = 0 by omega, ite_not]
        --> ⊢ m.Pr … (m.eV SS (hv (sbar a.1) a.2) (hv a.1 a.2) (shole (a.1 / 2)) (fun x => shf (a.1 / 2) a.2 (if a.1 % 2 = 0 then μ else -μ)) (-μ)) … (eT SS (hv (sbar a.1) a.2) (hv a.1 a.2) (-μ))
        exact m.pr_eV _ (fun _ => cv_good _ _) (fun _ => cv_good _ _) _ _ rfl
      --> z : ¬a.1 < sNI
      --> ⊢ m.Pr (m.F (ff μ a.2) (d μ a.2)) (m.F (ff (-μ) a.2) (d (-μ) a.2)) (mulL mu (ff μ a.2)) (mulL mu (ff (-μ) a.2))
      · rw [ff_neg, hd]; exact .F _ (ff_cb P _ _)) EE_neg (EE_pos S)
  have b := Model.Le.sum (range sNC) fun c _ => Model.Le.sum (range sRB) fun r _ => m.cost MS_dd MS_neg (h := hv (2 * c) r) (p := hv (2 * c + 1) r)
    (fun _ => cv_good _ _) (fun _ => cv_good _ _) (g := shole c) (by unfold shole; split_ifs <;> simp) (shf c r)
  have k {c} (hc : c < sNC) : 2 * c < sNI ∧ 2 * c + 1 < sNI ∧ sbar (2 * c) = 2 * c + 1 ∧ sbar (2 * c + 1) = 2 * c ∧ 2 * c / 2 = c ∧ 2 * c % 2 = 0 := by
    have := sbar_ok (2 * c); have := sbar_ok (2 * c + 1); /-> this✝ : sbar (2 * c) / 2 = 2 * c / 2 ∧ (2 * c < sNI → sbar (2 * c) ≠ 2 * c) ∧ (sNI ≤ 2 * c → sbar (2 * c) = 2 * c);  this : sbar (2 * c + 1) / 2 = (2 * c + 1) / 2 ∧ (2 * c + 1 < sNI → sbar (2 * c + 1) ≠ 2 * c + 1) ∧ (sNI ≤ 2 * c + 1 → sbar (2 * c + 1) = 2 * c + 1) -/ omega
  refine (a.add b).cg (fun u => ?_) (le_of_eq ?_)
  --> u : ↥HH  ⊢ (long)
  · rw [BP, BR, add_sub_assoc, ← sum_sub_distrib]; refine congrArg (_ + ·) (rcg fun c hc => ?_)
    --> c : ℕ;  hc : c < sNC  ⊢ (long)
    simp only [BC, BS, TT, k hc, if_true, sum_add_distrib, sum_sub_distrib, ← mul_sum, real_inner_comm u]; ring
  · rw [sum_N0]; simp only [sum_sub_distrib, ← sCst_eq F, lt_irrefl, if_false]
    rw [rcg (n := sNC) (g := fun c => ∑ r ∈ range sRB, ∑ μ ∈ MS, inner ℝ (m.eV SS (hv (2 * c) r) (hv (2 * c + 1) r) (shole c) (shf c r) μ) (m.eV SS (hv (2 * c) r) (hv (2 * c + 1) r) (shole c) (shf c r) μ))
      fun c hc => by simp only [k hc, if_true, Model.eV]]; ring
end Be
end
end

-- Module Ring
section
set_option maxHeartbeats 600000
set_option autoImplicit false
noncomputable section
namespace Be
open Finset Numerics ComplexConjugate
def Wp (x : ℝ) : ℝ := ∑ g ∈ range sNW, -rc 4 g * Ag (rt 4 g / 750) 0 x
theorem sv_out (t j q) (h : sBX < q) : sv t j q = 0 := by simp [sv, skh, sQ0, h.not_ge]
theorem sl1_eq (t j) : l1 sBX (sv t j) = sl1 t j := sum_two sBX fun q => |sv t j q|
theorem RM_Ag {t : ℝ} (h : 0 ≤ t) (l j n p) : RM (ll l) (Ag t j) n p = t ^ j / fac j * sRM l n p j t := by
  unfold RM Ag; rw [Rad_eq _ _ _ _ _ _ _ h, show (ll l).natAbs = dst l sLN by unfold ll dst; omega]; simp only [sRM, sRad, RadN, add_assoc]; /-> ⊢ t ^ j / ↑j.factorial * ∑ x ∈ range (n + 1), Lc (dst l sLN) n x * ∑ x_1 ∈ range (p + 1), Lc (dst l sLN) p x_1 * (↑(dst l sLN + (j + (x + x_1))).factorial / (1 + t) ^ (dst l sLN + (j + (x + (x_1 + 1))))) = t ^ j / fac j * ∑ x ∈ range (n + 1), sLc (dst l sLN) n x * ∑ x_1 ∈ range (p + 1), sLc (dst l sLN) p x_1 * (fac (dst l sLN + (j + (x + x_1))) / (1 + t) ^ (dst l sLN + (j + (x + (x_1 + 1))))) -/ rfl
theorem RadN_eq (l j n p t) : RadN (ll l).natAbs n (ll l).natAbs p ((ll l).natAbs + j) t = sRM l n p j t := by
  rw [show (ll l).natAbs = dst l sLN by unfold ll dst; omega]; simp only [sRM, sRad, RadN, add_assoc]; /-> ⊢ ∑ x ∈ range (n + 1), Lc (dst l sLN) n x * ∑ x_1 ∈ range (p + 1), Lc (dst l sLN) p x_1 * (↑(dst l sLN + (j + (x + x_1))).factorial / (1 + t) ^ (dst l sLN + (j + (x + (x_1 + 1))))) = ∑ x ∈ range (n + 1), sLc (dst l sLN) n x * ∑ x_1 ∈ range (p + 1), sLc (dst l sLN) p x_1 * (fac (dst l sLN + (j + (x + x_1))) / (1 + t) ^ (dst l sLN + (j + (x + (x_1 + 1))))) -/ rfl
theorem sum_Ic (K : ℕ) (f : ℤ → ℝ) : ∑ k ∈ Icc (-K : ℤ) K, f k = ∑ t ∈ range (2 * K + 1), f (t - K) :=
  (sum_nbij' (fun t : ℕ => (t : ℤ) - K) (fun k => (k + K).toNat) (by simp; omega) (by simp; omega) (by simp) (by simp; omega) fun _ _ => rfl).symm
def gvec (l g : ℕ) : HH := rv (ll l) (PS l) fun a => sgv (sgn l 1 + g) a.1 (a.2 + sPK l).toNat
def GQ (u : HH) : ℝ := ∑ l ∈ range sLM, ∑ g ∈ range (sgn l 0), gam (gvec l g) (gvec l g) u
def QQ (u : HH) : ℝ := MF Vs u u - MF WW u u - MF (fun x => Sf (xx x)) u u - (BP u - BR u) + GQ u - sgp 0 * inner ℝ u u
theorem gam_rv (l g k s c) : gam (gvec l g) (gvec l g) (rv k s c) = inner ℝ (gvec l g) (rv k s c) ^ 2 := by
  rw [gam, good_inner (h := gvec _ _) (rv_good _ _ _) (rv_good _ _ _)]; /-> ⊢ ((starRingEnd ℂ) ↑(inner ℝ (gvec l g) (rv k s c)) * ↑(inner ℝ (gvec l g) (rv k s c))).re = inner ℝ (gvec l g) (rv k s c) ^ 2 -/ simp [sq]
theorem far_rv {l s} (h : ∀ m < sLH, l = ll m → Disjoint s (PS m)) (c) : Far (rv l s c) :=
  ⟨rv_good _ _ _, fun m hm a ha => by rw [rv_bv, if_neg fun e => disjoint_left.1 (h m hm e.1) e.2 ha]⟩
theorem rad_use {V : Space → ℝ} {A : ℝ → ℝ} {l : ℤ} {θ C : ℝ} (v : RB V) (a : RB fun x => A (xx x)) (le : ∀ x, V x ≤ A (xx x))
    (r : (∃ D, ∀ x, 0 ≤ x → |A x - C| ≤ D) → RadLe l.natAbs (fun x => A x - C) θ) (s c) : MF V (rv l s c) (rv l s c) ≤ ∑ a ∈ s, (θ * a.1 + C) * c a ^ 2 := by
  have b : RB fun x => A (xx x) - C := a.add (.const (-C))
  grw [MF_mono v (b.add (.const C)) (by simpa using le), MF_add b (.const C), rad_le (A := fun x => A x - C) b (r (b.2.imp fun D h x hx => by
    --> D : ℝ;  h : ∀ (x : Space), ‖↑((fun x => A (xx x) - C) x)‖ ≤ D;  x : ℝ;  hx : 0 ≤ x  ⊢ |A x - C| ≤ D
    have := h !₂[√(x / 750), 0, 0]; dsimp only at this; rwa [Complex.norm_real, show xx !₂[√(x / 750), 0, 0] = x by rw [xx_eq]; change 750 * (√(x / 750) ^ 2 + 0 ^ 2) = x; rw [Real.sq_sqrt (by positivity)]; ring] at this)), MF_const, rv_sq]
  --> ⊢ ∑ a ∈ s, θ * ↑a.1 * c a ^ 2 + C * ∑ a ∈ s, c a ^ 2 ≤ ∑ a ∈ s, (θ * ↑a.1 + C) * c a ^ 2
  simp only [add_mul, sum_add_distrib, mul_sum, le_refl]
variable (F : All)
include F
theorem Vs_ker : Ker Vs fun l a b => ∑ t ∈ range (sNB + 1), ∑ j ∈ range (svJ t), RM l (Ag (svt t) j) a.1 b.1 * sv t j (b.2 - a.2).natAbs :=
  .sum fun t _ => .sum fun j _ => ker_tp (Ag_rb (F.vt t) j) (sv_out t j)
theorem Sf_ker : Ker (fun x => Sf (xx x)) fun l a b => ∑ t ∈ range sNB, ∑ j ∈ range (2 * bh t + 2), if b.2 = a.2 then RM l (fun x => sk0 t * Ag (2 * svt t) j x) a.1 b.1 else 0 :=
  .sum fun t _ => .sum fun j _ => ker_rad (A := fun x => sk0 t * Ag (2 * svt t) j x) ((RB.const _).mul (Ag_rb (mul_nonneg zero_le_two (F.vt t)) j))
theorem W_gs : ∀ i ∈ range sNW ×ˢ range 10, 0 < rt 4 i.1 ∧ 0 ≤ 4 * rc 3 (sNB + i.1) := fun i hi =>
  have h := mem_range.1 (mem_product.1 hi).1; ⟨F.tw h, by have := (F.L.2.2.1 _ h).2.1; /-> this : 0 ≤ rc 3 (sNB + i.1)  ⊢ 0 ≤ 4 * rc 3 (sNB + i.1) -/ positivity⟩
theorem WW_rb : RB WW := .sum fun i hi => (RB.const _).mul (gs_rb (W_gs F i hi).1 _)
theorem Wp_rb : RB fun x => Wp (xx x) := .sum fun g hg => (RB.const _).mul (Ag_rb (by have := F.tw (mem_range.1 hg); positivity) _)
theorem QQ_dec : Dec QQ := by
  have w : Dec fun u => MF WW u u := by
    rw [show WW = fun x => ∑ g ∈ range sNW, ∑ a ∈ range 10, 4 * rc 3 (sNB + g) * gs (rt 4 g) (RR a) x from funext fun _ => sum_product _ _ _]
    --> ⊢ Dec fun u => MF (fun x => ∑ g ∈ range sNW, ∑ a ∈ range 10, 4 * rc 3 (sNB + g) * gs (rt 4 g) (RR a) x) u u
    have e (g) : (fun x => ∑ a ∈ range 10, 4 * rc 3 (sNB + g) * gs (rt 4 g) (RR a) x) =
        fun x => 4 * rc 3 (sNB + g) * Real.exp (-(rt 4 g / 750) * xx x) * ∑ a ∈ range 10, gb (rt 4 g) (RR a) (x 2) := by simp only [mul_sum, gs, gb, mul_assoc]
    refine (Ker.sum (K := fun g l a b => RM l (fun x => 4 * rc 3 (sNB + g) * Real.exp (-(rt 4 g / 750) * x)) a.1 b.1 *
      ((∫ z in Iz, (∑ a ∈ range 10, gb (rt 4 g) (RR a) z : ℝ) * ek (b.2 - a.2) z).re / LL)) fun g hg => ?_).dec
    --> g : ℕ;  hg : g ∈ range sNW
    --> ⊢ Ker (fun x => …) fun l a b => RM l (fun x => 4 * rc 3 (sNB + g) * Real.exp (-(rt 4 g / 750) * x)) a.1 b.1 * ((∫ (z : ℝ) in Iz, ↑(∑ a ∈ range 10, gb (rt 4 g) (RR a) z) * ek (b.2 - a.2) z).re / LL)
    rw [e]; refine ker_prod (A := fun x => 4 * rc 3 (sNB + g) * Real.exp (-(rt 4 g / 750) * x)) (G := fun z => ∑ a ∈ range 10, gb (rt 4 g) (RR a) z)
      (g := fun q => (∫ z in Iz, (∑ a ∈ range 10, gb (rt 4 g) (RR a) z : ℝ) * ek q z).re / LL) (e g ▸ .sum fun a _ => (RB.const _).mul (gs_rb (F.tw (mem_range.1 hg)) _)) fun q => ?_
    --> q : ℤ
    --> ⊢ ∫ (z : ℝ) in Iz, … * ek q z = ↑(LL * ((∫ (z : ℝ) in Iz, ↑(∑ a ∈ range 10, gb (rt 4 g) (RR a) z) * ek q z).re / LL))
    rw [mul_div_cancel₀ _ LL_pos.ne', Complex.conj_eq_iff_re.1]
    --> ⊢ (starRingEnd ℂ) … = ∫ (z : ℝ) in Iz, ↑(∑ a ∈ range 10, gb (rt 4 g) (RR a) z) * ek q z
    rw [← integral_conj, Iz, show -2.8 + LL = 2.8 by norm_num [LL], ← intervalIntegral.integral_of_le (by norm_num), ← intervalIntegral.integral_of_le (by norm_num)]
    --> ⊢ ∫ (x : ℝ) in -2.8..2.8, (starRingEnd ℂ) (↑(∑ a ∈ range 10, gb (rt 4 g) (RR a) x) * ek q x) = ∫ (x : ℝ) in -2.8..2.8, ↑(∑ a ∈ range 10, gb (rt 4 g) (RR a) x) * ek q x
    refine .trans (intervalIntegral.integral_congr fun z _ => ?_) ((intervalIntegral.integral_comp_neg fun z => (∑ a ∈ range 10, gb (rt 4 g) (RR a) z : ℝ) * ek q z).trans (by rw [neg_neg]))
    --> z : ℝ;  x✝ : z ∈ Set.uIcc (-2.8) 2.8
    --> ⊢ (starRingEnd ℂ) (↑(∑ a ∈ range 10, gb (rt 4 g) (RR a) z) * ek q z) = ↑(∑ a ∈ range 10, gb (rt 4 g) (RR a) (-z)) * ek q (-z)
    rw [map_mul, Complex.conj_ofReal, ek_conj, ← RR_neg fun R => gb (rt 4 g) R z]
    --> ⊢ ↑(∑ a ∈ range 10, gb (rt 4 g) (-RR a) z) * ek (-q) z = ↑(∑ a ∈ range 10, gb (rt 4 g) (RR a) (-z)) * ek q (-z)
    exact congrArg₂ _ (congrArg _ (sum_congr rfl fun a _ => by unfold gb; ring_nf)) (by simp [ek])
  refine (((((Vs_ker F).dec.sub w).sub (Sf_ker F).dec).sub (BP_dec F.tp)).add (.sum fun l _ => .sum fun g _ => ?_)).sub (.mul _ (Sh.id.dec .id))
  --> l : ℕ;  x✝¹ : l ∈ range sLM;  g : ℕ;  x✝ : g ∈ range (sgn l 0)  ⊢ Dec (gam (gvec l g) (gvec l g))
  have (h u : HH) : gam h h u = inner ℝ u (ro h h u) := by rw [rinner, ro_apply, inner_smul_right, gam, inner_conj_symm, mul_comm]
  rw [funext (this (gvec l g))]; /-> ⊢ Dec fun x => inner ℝ x ((ro (gvec l g) (gvec l g)) x) -/ exact Sh.id.dec (sub_self (ll l) ▸ Sh.ro (rv_sec _ _ _) (rv_sec _ _ _))
theorem WW_le (x) : WW x ≤ Wp (xx x) := by
  rw [WW, sum_product]; refine sum_le_sum fun g hg => ?_
  --> g : ℕ;  hg : g ∈ range sNW
  --> ⊢ ∑ y ∈ range 10, 4 * rc 3 (sNB + (g, y).1) * gs (rt 4 (g, y).1) (RR (g, y).2) x ≤ -rc 4 g * Ag (rt 4 g / 750) 0 (xx x)
  obtain ⟨-, a, b⟩ := F.L.2.2.1 g (mem_range.1 hg); have t := F.tw (mem_range.1 hg)
  --> a : 0 ≤ rc 3 (sNB + g);  b : 4 * rc 3 (sNB + g) * (1 + 10 * Real.exp (-rt 4 g * 1e-2)) ≤ -rc 4 g
  --> t : 0 < rt 4 g
  have : ∑ a ∈ range 10, Real.exp (-rt 4 g * (x 2 - RR a) ^ 2) ≤ 1 + 10 * Real.exp (-rt 4 g * 0.01) := by
    refine (sum_le_sum (g := fun a => (if a = ⌊x 2 / 0.28 + 5⌋₊ then 1 else 0) + Real.exp (-rt 4 g * 0.01)) fun a _ => ?_).trans (by rw [sum_add_distrib, sum_ite_eq']; /-> ⊢ (if ⌊x.ofLp 2 / 0.28 + 5⌋₊ ∈ range 10 then 1 else 0) + ∑ x ∈ range 10, Real.exp (-rt 4 g * 1e-2) ≤ 1 + 10 * Real.exp (-rt 4 g * 1e-2) -/ split_ifs <;> simp)
    --> a : ℕ;  x✝ : a ∈ range 10
    --> ⊢ … ≤ (if a = ⌊x.ofLp 2 / 0.28 + 5⌋₊ then 1 else 0) + Real.exp (-rt 4 g * 1e-2)
    split_ifs with h
    --> h : a = ⌊x.ofLp 2 / 0.28 + 5⌋₊
    --> ⊢ Real.exp (-rt 4 g * (x.ofLp 2 - RR a) ^ 2) ≤ 1 + Real.exp (-rt 4 g * 1e-2)
    · exact le_add_of_le_of_nonneg (exp_le1 t.le (sq_nonneg _)) (by positivity)
    --> h : ¬a = ⌊x.ofLp 2 / 0.28 + 5⌋₊
    --> ⊢ Real.exp (-rt 4 g * (x.ofLp 2 - RR a) ^ 2) ≤ 0 + Real.exp (-rt 4 g * 1e-2)
    rw [zero_add]; refine Real.exp_le_exp.2 (mul_le_mul_of_nonpos_left ?_ (by linarith)); contrapose! h
    --> h : (x.ofLp 2 - RR a) ^ 2 < 1e-2  ⊢ a = ⌊x.ofLp 2 / 0.28 + 5⌋₊
    obtain ⟨p, q⟩ := abs_lt_of_sq_lt_sq' (b := 0.1) (h.trans_eq (by norm_num)) (by norm_num); rw [RR] at p q
    --> p : -0.1 < x.ofLp 2 - (0.28 * ↑a - 1.26);  q : x.ofLp 2 - (0.28 * ↑a - 1.26) < 0.1
    exact (Nat.floor_eq_on_Ico a _ ⟨by norm_num; linarith, by norm_num; linarith⟩).symm
  simp only [gs, ← mul_sum, Ag]; grw [this, ← b]; apply le_of_eq; simp; /-> ⊢ 4 * rc 3 (sNB + g) * (Real.exp (-(rt 4 g / 750 * xx x)) * (1 + 10 * Real.exp (-(rt 4 g * 1e-2)))) = 4 * rc 3 (sNB + g) * (1 + 10 * Real.exp (-(rt 4 g * 1e-2))) * Real.exp (-(rt 4 g / 750 * xx x)) -/ ring
theorem W_q {l : ℤ} {θ k : ℝ} (hθ : 0 < θ) (hk : 1 / (l.natAbs + 1 / 2) ≤ k) (s c) : MF WW (rv l s c) (rv l s c) ≤ ∑ a ∈ s, (θ * a.1 + sCW k θ) * c a ^ 2 := by
  obtain ⟨-, -, -, y, z, -⟩ := F.L.1
  --> y : ry 4 = 0;  z : 0 ≤ rz 4
  refine rad_use (WW_rb F) (Wp_rb F) (WW_le F) (fun ⟨D, h⟩ => radLe_coul (κ := rz 4 * √750 * (1 / (l.natAbs + 1 / 2))) hθ (by positivity) (by unfold Wp; fun_prop) h fun x hx => ?_) s c
  --> x✝ : ∃ D, ∀ (x : ℝ), 0 ≤ x → |Wp x - sCW k θ| ≤ D;  D : ℝ
  --> h : ∀ (x : ℝ), 0 ≤ x → |Wp x - sCW k θ| ≤ D;  x : ℝ;  hx : 0 < x
  --> ⊢ Wp x - sCW k θ ≤ rz 4 * √750 * (1 / (↑l.natAbs + 1 / 2)) * (↑l.natAbs + 1 / 2) / √x - (rz 4 * √750 * (1 / (↑l.natAbs + 1 / 2)) * (↑l.natAbs + 3 / 2) + (rz 4 * √750 * (1 / (↑l.natAbs + 1 / 2))) ^ 2 / θ)
  have := (rad_ok F.B 4 (by omega)).2.2 √(x / 750) (by positivity)
  --> this : rB 4 ≤ ry 4 / √(x / 750) ^ 2 + rz 4 / √(x / 750) + ∑ j ∈ range (rJ 4), rc 4 j * Real.exp (-rt 4 j * √(x / 750) ^ 2)
  have e : ∑ j ∈ range (rJ 4), rc 4 j * Real.exp (-rt 4 j * (x / 750)) = -Wp x := by rw [Wp, ← sum_neg_distrib]; /-> ⊢ … = ∑ x_1 ∈ range sNW, -(-rc 4 x_1 * Ag (rt 4 x_1 / 750) 0 x) -/ exact sum_congr rfl fun _ _ => by simp [Ag]; left; /-> x✝¹ : ℕ;  x✝ : x✝¹ ∈ range sNW  ⊢ rt 4 x✝¹ * (x / 750) = rt 4 x✝¹ / 750 * x -/ ring
  rw [Real.sq_sqrt (by positivity), y, e, Real.sqrt_div hx.le, zero_div] at this
  --> this : rB 4 ≤ 0 + rz 4 / (√x / √750) + -Wp x
  rw [sCW]; grw [← hk, show Wp x ≤ rz 4 / (√x / √750) - rB 4 by linarith]; apply le_of_eq; field_simp; /-> ⊢ (rz 4 * √750 - √x * rB 4) * (↑l.natAbs * 2 + 1) ^ 2 * θ - √x * (rz 4 * √750 * ((↑l.natAbs * 2 + 1) * (↑l.natAbs * 2 + 1 + 2) * θ + rz 4 * √750 * 2 ^ 2) - rB 4 * (↑l.natAbs * 2 + 1) ^ 2 * θ) = rz 4 * √750 * ((↑l.natAbs * 2 + 1) ^ 2 * θ - √x * ((↑l.natAbs * 2 + 1) * θ * (↑l.natAbs * 2 + 3) + rz 4 * √750 * 2 ^ 2)) -/ ring
theorem Sf_q (l s c) : MF (fun x => Sf (xx x)) (rv l s c) (rv l s c) ≤ sSM * ∑ a ∈ s, c a ^ 2 := by
  rw [← rv_sq l, ← MF_const]; refine MF_mono (Sf_ker F).1 (.const _) (fun x => sum_le_sum fun t _ => ?_) _
  --> x : Space;  t : ℕ;  x✝ : t ∈ range sNB
  --> ⊢ ∑ j ∈ range (2 * bh t + 2), sk0 t * Ag (2 * svt t) j (xx x) ≤ sk0 t
  rw [← mul_sum]; /-> ⊢ sk0 t * ∑ i ∈ range (2 * bh t + 2), Ag (2 * svt t) i (xx x) ≤ sk0 t -/ exact mul_le_of_le_one_right (sk0_nn t) (Ag_sum (mul_nonneg zero_le_two (F.vt t)) (xx_nn x) _)
theorem sec_tail {l : ℤ} (hl : l < -sLN ∨ sLM - sLN ≤ l) (s c) : 0 ≤ ∑ a ∈ s, sth * eps l a * c a ^ 2 + QQ (rv l s c) := by
  obtain ⟨-, -, -, -, -, -, -, th, l1, l2⟩ := F.L.1
  --> th : 0 ≤ sth;  l1 : sLH ≤ sLM;  l2 : sLN < sLM
  obtain ⟨k0, k1, k2, k3, k4⟩ := F.L.2.2.2.2.2.2.2.2.1
  --> k0 : 0 < sgp 2;  k1 : sgp 2 ≤ 1500 * sth;  k2 : sgp 2 + sgp 0 ≤ sgp 1
  --> k3 : sgp 0 + sSV + sSM + sCW 2 (1500 * sth) ≤ sth * (1500 * ↑sLN)
  --> k4 : ∑ t ∈ range sNB, ∑ j ∈ range (svJ t), sl1 t j * sxs (svt t) j + ∑ g ∈ range sNW, -rc 4 g * sxs (rt 4 g / 750) 0 + ∑ t ∈ range sNB, ∑ j ∈ range (2 * bh t + 2), sk0 t * sxs (2 * svt t) j ≤ (↑sLM - ↑sLN - 1) * sgp 2
  obtain ⟨f1, f2⟩ := far_BP F.tp (far_rv (l := l) (s := s) (fun m _ e => by unfold ll at e; omega) c)
  --> f1 : BP (rv l s c) = 0;  f2 : BR (rv l s c) = 0
  have g : 0 ≤ GQ (rv l s c) := by simp only [GQ, gam_rv]; /-> ⊢ 0 ≤ ∑ x ∈ range sLM, ∑ x_1 ∈ range (sgn x 0), inner ℝ (gvec x x_1) (rv l s c) ^ 2 -/ positivity
  have v (x n) : -∑ t ∈ range n, ∑ j ∈ range (svJ t), Ag (svt t) j (xx x) * tp sBX (sv t j) (x 2) ≤ ∑ t ∈ range n, ∑ j ∈ range (svJ t), sl1 t j * Ag (svt t) j (xx x) := by
    simp only [← sum_neg_distrib]; refine sum_le_sum fun t _ => sum_le_sum fun j _ => ?_
    --> t : ℕ;  x✝¹ : t ∈ range n;  j : ℕ;  x✝ : j ∈ range (svJ t)
    --> ⊢ -(Ag (svt t) j (xx x) * tp sBX (sv t j) (x.ofLp 2)) ≤ sl1 t j * Ag (svt t) j (xx x)
    grw [neg_le_abs, abs_mul, tp_le, sl1_eq, abs_of_nonneg (Ag_nn (F.vt t) (xx_nn x) j), mul_comm]
  rw [QQ, f1, f2, rv_sq]
  --> ⊢ 0 ≤ ∑ a ∈ s, sth * eps l a * c a ^ 2 + (MF Vs (rv l s c) (rv l s c) - MF WW (rv l s c) (rv l s c) - MF (fun x => Sf (xx x)) (rv l s c) (rv l s c) - (0 - 0) + GQ (rv l s c) - sgp 0 * ∑ a ∈ s, c a ^ 2)
  rcases hl with hl | hl
  --> hl : l < -↑sLN
  · have a := W_q F (l := l) (k := 2) (k0.trans_le k1) (by rw [div_le_iff₀ (by positivity)]; linarith [l.natAbs.cast_nonneg (α := ℝ)]) s c
    --> a : MF WW (rv l s c) (rv l s c) ≤ ∑ a ∈ s, (1500 * sth * ↑a.1 + sCW 2 (1500 * sth)) * c a ^ 2
    have b := MF_mono (.const (-sSV)) (Vs_ker F).1 (fun x => neg_le.1 ((v x _).trans (sum_le_sum fun t _ => sum_le_sum fun j _ =>
      mul_le_of_le_one_right (sl1_eq t j ▸ (abs_nonneg _).trans (tp_le _ _ 0)) (le_of_abs_le (Ag_le (F.vt t) (xx_nn x) j))))) (rv l s c)
    --> b : MF (fun x => -sSV) (rv l s c) (rv l s c) ≤ MF Vs (rv l s c) (rv l s c)
    rw [MF_const, rv_sq] at b
    --> b : -sSV * ∑ a ∈ s, c a ^ 2 ≤ MF Vs (rv l s c) (rv l s c)
    have d : ∑ a ∈ s, (1500 * sth * a.1 + sCW 2 (1500 * sth)) * c a ^ 2 + (sgp 0 + sSV + sSM) * ∑ a ∈ s, c a ^ 2 ≤ ∑ a ∈ s, sth * eps l a * c a ^ 2 := by
      rw [mul_sum, ← sum_add_distrib]; refine sum_le_sum fun a _ => ?_
      --> a : Ix;  x✝ : a ∈ s
      --> ⊢ (1500 * sth * ↑a.1 + sCW 2 (1500 * sth)) * c a ^ 2 + (sgp 0 + sSV + sSM) * c a ^ 2 ≤ sth * eps l a * c a ^ 2
      rw [← add_mul]; refine mul_le_mul_of_nonneg_right ?_ (sq_nonneg _)
      --> ⊢ 1500 * sth * ↑a.1 + sCW 2 (1500 * sth) + (sgp 0 + sSV + sSM) ≤ sth * eps l a
      have : (a.1 : ℝ) + sLN ≤ NN l a.1 := by norm_cast; unfold NN; /-> ⊢ a.1 + sLN ≤ a.1 + (-l).toNat -/ omega
      rw [eps]; grw [← this, ← sq_nonneg (a.2 * dk)]; /-> ⊢ 1500 * sth * ↑a.1 + sCW 2 (1500 * sth) + (sgp 0 + sSV + sSM) ≤ sth * (1500 * (↑a.1 + ↑sLN) + 0 / 2) -/ linarith
    linarith [Sf_q F l s c]
  --> hl : ↑sLM - ↑sLN ≤ l
  have A : RB fun x => ∑ t ∈ range sNB, ∑ j ∈ range (svJ t), sl1 t j * Ag (svt t) j (xx x) := .sum fun t _ => .sum fun j _ => (RB.const _).mul (Ag_rb (F.vt t) j)
  have r0 := (RB.const (-1)).mul (Vs_ker F).1
  --> r0 : RB fun x => -1 * Vs x
  have r1 := r0.add (.const (sgp 1))
  --> r1 : RB fun x => -1 * Vs x + sgp 1
  have a := rad_use (l := l) (θ := sgp 2) (C := sgp 2) (A := fun x => ∑ t ∈ range sNB, ∑ j ∈ range (svJ t), sl1 t j * Ag (svt t) j x + Wp x + Sf x)
    ((r1.add (WW_rb F)).add (Sf_ker F).1) ((A.add (Wp_rb F)).add (Sf_ker F).1) (fun x => by
      --> x : Space
      --> ⊢ -1 * Vs x + sgp 1 + WW x + Sf (xx x) ≤ ∑ t ∈ range sNB, ∑ j ∈ range (svJ t), sl1 t j * Ag (svt t) j (xx x) + Wp (xx x) + Sf (xx x)
      have e : ∑ j ∈ range (svJ sNB), Ag (svt sNB) j (xx x) * tp sBX (sv sNB j) (x 2) = tp sBX (sv sNB 0) (x 2) := by simp [svJ, svt, Ag]
      rw [Vs, sum_range_succ, e]; /-> ⊢ -1 * (∑ x_1 ∈ range sNB, ∑ j ∈ range (svJ x_1), Ag (svt x_1) j (xx x) * tp sBX (sv x_1 j) (x.ofLp 2) + tp sBX (sv sNB 0) (x.ofLp 2)) + sgp 1 + WW x + Sf (xx x) ≤ … -/ linarith [v x sNB, WW_le F x, F.w0 (x 2)])
    (fun ⟨D, h⟩ => radLe_hardy (by omega) k0 (by unfold Wp Sf; fun_prop) h fun x hx => by
      --> x✝ : ∃ D, ∀ (x : ℝ), 0 ≤ x → |∑ t ∈ range sNB, ∑ j ∈ range (svJ t), sl1 t j * Ag (svt t) j x + Wp x + Sf x - sgp 2| ≤ D
      --> D : ℝ
      --> h : ∀ (x : ℝ), 0 ≤ x → |∑ t ∈ range sNB, ∑ j ∈ range (svJ t), sl1 t j * Ag (svt t) j x + Wp x + Sf x - sgp 2| ≤ D
      --> x : ℝ;  hx : 0 < x
      --> ⊢ x * (∑ t ∈ range sNB, ∑ j ∈ range (svJ t), sl1 t j * Ag (svt t) j x + Wp x + Sf x - sgp 2 + sgp 2) ≤ (↑l.natAbs - 1) * sgp 2
      have p {t} (h : t ∈ range sNB) : 0 < svt t := by rw [svt, if_pos (mem_range.1 h)]; have := F.tp t (mem_range.1 h); /-> this : 0 < rt 2 t  ⊢ 0 < rt 2 t / 750 -/ positivity
      have : (sLM : ℝ) - sLN ≤ l.natAbs := by rw [sub_le_iff_le_add]; norm_cast; /-> ⊢ sLM ≤ l.natAbs + sLN -/ omega
      grw [← this, ← k4]; simp only [sub_add_cancel, mul_add, Wp, Sf, mul_sum, mul_left_comm x]
      refine add_le_add_three (sum_le_sum fun t ht => sum_le_sum fun j _ => ?_) (sum_le_sum fun g hg => ?_) (sum_le_sum fun t ht => sum_le_sum fun j _ => ?_)
      --> t : ℕ;  ht : t ∈ range sNB;  j : ℕ;  x✝ : j ∈ range (svJ t)
      --> ⊢ sl1 t j * (x * Ag (svt t) j x) ≤ sl1 t j * sxs (svt t) j
      · exact mul_le_mul_of_nonneg_left (Ag_x (p ht) hx.le _) (sl1_eq t j ▸ (abs_nonneg _).trans (tp_le _ _ 0))
      --> g : ℕ;  hg : g ∈ range sNW  ⊢ -rc 4 g * (x * Ag (rt 4 g / 750) 0 x) ≤ -rc 4 g * sxs (rt 4 g / 750) 0
      · obtain ⟨-, a, b⟩ := F.L.2.2.1 g (mem_range.1 hg); have t := F.tw (mem_range.1 hg)
        --> a : 0 ≤ rc 3 (sNB + g);  b : 4 * rc 3 (sNB + g) * (1 + 10 * Real.exp (-rt 4 g * 1e-2)) ≤ -rc 4 g
        --> t : 0 < rt 4 g
        exact mul_le_mul_of_nonneg_left (Ag_x (by positivity) hx.le _) (le_trans (by positivity) b)
      --> t : ℕ;  ht : t ∈ range sNB;  j : ℕ;  x✝ : j ∈ range (2 * bh t + 2)
      --> ⊢ sk0 t * (x * Ag (2 * svt t) j x) ≤ sk0 t * sxs (2 * svt t) j
      · exact mul_le_mul_of_nonneg_left (Ag_x (mul_pos two_pos (p ht)) hx.le _) (sk0_nn t)) s c
  --> a : MF (fun x => -1 * Vs x + sgp 1 + WW x + Sf (xx x)) (rv l s c) (rv l s c) ≤ ∑ a ∈ s, (sgp 2 * ↑a.1 + sgp 2) * c a ^ 2
  rw [MF_add (r1.add (WW_rb F)) (Sf_ker F).1, MF_add r1 (WW_rb F), MF_add r0 (.const _), MF_mul (Vs_ker F).1, MF_const, rv_sq] at a
  --> a : -1 * MF Vs (rv l s c) (rv l s c) + sgp 1 * ∑ a ∈ s, c a ^ 2 + MF WW (rv l s c) (rv l s c) + MF (fun x => Sf (xx x)) (rv l s c) (rv l s c) ≤ …
  have d : ∑ a ∈ s, (sgp 2 * a.1 + sgp 2) * c a ^ 2 + (sgp 0 - sgp 1) * ∑ a ∈ s, c a ^ 2 ≤ ∑ a ∈ s, sth * eps l a * c a ^ 2 := by
    rw [mul_sum, ← sum_add_distrib]; refine sum_le_sum fun a _ => ?_
    --> a : Ix;  x✝ : a ∈ s
    --> ⊢ (sgp 2 * ↑a.1 + sgp 2) * c a ^ 2 + (sgp 0 - sgp 1) * c a ^ 2 ≤ sth * eps l a * c a ^ 2
    rw [← add_mul]; refine mul_le_mul_of_nonneg_right ?_ (sq_nonneg _)
    --> ⊢ sgp 2 * ↑a.1 + sgp 2 + (sgp 0 - sgp 1) ≤ sth * eps l a
    have : (a.1 : ℝ) ≤ NN l a.1 := by norm_cast; unfold NN; /-> ⊢ a.1 ≤ a.1 + (-l).toNat -/ omega
    rw [eps]; grw [← this, ← sq_nonneg (a.2 * dk)]; /-> ⊢ sgp 2 * ↑a.1 + sgp 2 + (sgp 0 - sgp 1) ≤ sth * (1500 * ↑a.1 + 0 / 2) -/ linarith [mul_le_mul_of_nonneg_right k1 a.1.cast_nonneg]
  linarith
end Be
end
end

-- Module RingP
section
set_option maxHeartbeats 200000
set_option autoImplicit false
noncomputable section
namespace Be
open Finset Numerics ComplexConjugate
def QF (l : ℕ) (c : Ix → ℝ) : (Ix → Ix → ℝ) →ₗ[ℝ] ℝ where
  toFun K := ∑ a ∈ PS l, ∑ b ∈ PS l, c a * K a b * c b
  map_add' _ _ := by simp only [Pi.add_apply, mul_add, add_mul, sum_add_distrib]
  map_smul' _ _ := by simp [mul_sum, mul_assoc, mul_left_comm]
theorem hQ (l c) (K : Ix → Ix → ℝ) : ∑ a ∈ PS l, ∑ b ∈ PS l, c a * K a b * c b = QF l c K := rfl
def KG (l : ℕ) (t R : ℝ) (a b : Ix) : ℝ := sRM l a.1 b.1 0 (t / 750) * (sgh t (b.2 - a.2).natAbs * Real.cos ((b.2 - a.2).natAbs * sdk * R))
theorem G_le {ι : Type} (s : Finset ι) (w t R : ι → ℝ) (h : ∀ i ∈ s, 0 < t i ∧ 0 ≤ w i) (l c) :
    MF (fun x => ∑ i ∈ s, w i * gs (t i) (R i) x) (rv (ll l) (PS l) c) (rv (ll l) (PS l) c) ≤ QF l c (∑ i ∈ s, w i • KG l (t i) (R i)) := by
  rw [MF_sum _ fun i hi => gs_rb (h i hi).1 _, map_sum]; refine sum_le_sum fun i hi => ?_
  --> i : ι;  hi : i ∈ s
  --> ⊢ w i * MF (gs (t i) (R i)) (rv (ll l) (PS l) c) (rv (ll l) (PS l) c) ≤ (QF l c) (w i • KG l (t i) (R i))
  rw [map_smul, ← hQ]; simp only [KG, ← RadN_eq, add_zero, smul_eq_mul, show sdk = dk from rfl, show sgh = gh from rfl]
  --> ⊢ … ≤ w i * ∑ x ∈ PS l, ∑ x_1 ∈ PS l, c x * (RadN (ll l).natAbs x.1 (ll l).natAbs x_1.1 (ll l).natAbs (t i / 750) * (gh (t i) ↑(x_1.2 - x.2).natAbs * Real.cos (↑(x_1.2 - x.2).natAbs * dk * R i))) * c x_1
  exact mul_le_mul_of_nonneg_left (gs_le (h i hi).1 _ _ _ _) (h i hi).2
def KW1 (l : ℕ) := ∑ i ∈ range sNW ×ˢ range 10, (4 * rc 3 (sNB + i.1)) • KG l (rt 4 i.1) (RR i.2)
def KW2 (l : ℕ) := ∑ i ∈ (range sNW ×ˢ range 10) ×ˢ range sNW ×ˢ range 10,
  (4 * rc 3 (sNB + i.1.1) * (4 * rc 3 (sNB + i.2.1)) * Real.exp (-(rt 4 i.1.1 * rt 4 i.2.1 / (rt 4 i.1.1 + rt 4 i.2.1)) * (RR i.1.2 - RR i.2.2) ^ 2)) •
    KG l (rt 4 i.1.1 + rt 4 i.2.1) ((rt 4 i.1.1 * RR i.1.2 + rt 4 i.2.1 * RR i.2.2) / (rt 4 i.1.1 + rt 4 i.2.1))
def KD (l : ℕ) (a : Ix) : ℝ := sth * eps (ll l) a - sgp 0 - ∑ t ∈ range (sNB + 1), ∑ j ∈ range (svJ t),
  tl (ll l) (Ag (svt t) j) sBX (sv t j) (range (sPN l)) (Icc (-sPK l : ℤ) (sPK l)) a / Real.exp (sln l t a.1)
theorem par_split {ι : Type} [DecidableEq ι] (S : Finset ι) (A B C D : ι → ι → ℝ) (z u v : ι → ℝ) (hz : ∀ a, z a * (u a - v a) = 0)
    (h : ∀ s t : ℝ, s = 1 ∧ t = 0 ∨ s = -1 ∧ t = 1 → ∀ x : ι → ℝ, 0 ≤ ∑ a ∈ S, ∑ b ∈ S, x a * (A a b + s * B a b + if a = b then t * z a -
      (∑ c ∈ S, (|C a c - B a c| + |D a c - A a c| + (|C c a - B c a| + |D c a - A c a|))) / 2 else 0) * x b) :
    0 ≤ ∑ a ∈ S, ∑ b ∈ S, (u a * (u b * A a b + v b * B a b) + v a * (u b * C a b + v b * D a b)) := by
  obtain ⟨E, hE⟩ : ∃ E : ι → ι → ℝ, ∀ a b, |C a b - B a b| + |D a b - A a b| = E a b := ⟨_, fun _ _ => rfl⟩
  simp only [hE] at h
  --> h : ∀ (s t : ℝ), s = 1 ∧ t = 0 ∨ s = -1 ∧ t = 1 → ∀ (x : ι → ℝ), 0 ≤ ∑ x_1 ∈ S, ∑ x_2 ∈ S, x x_1 * (A x_1 x_2 + s * B x_1 x_2 + if x_1 = x_2 then t * z x_1 - (∑ x ∈ S, (E x_1 x + E x x_1)) / 2 else 0) * x x_2
  have p := add_nonneg (h 1 0 (by simp) fun a => u a + v a) (h (-1) 1 (by simp) fun a => u a - v a)
  --> p : 0 ≤ ∑ x ∈ S, ∑ x_1 ∈ S, (u x + v x) * (A x x_1 + 1 * B x x_1 + if x = x_1 then 0 * z x - (∑ x_2 ∈ S, (E x x_2 + E x_2 x)) / 2 else 0) * (u x_1 + v x_1) + ∑ x ∈ S, ∑ x_1 ∈ S, (u x - v x) * (A x x_1 + -1 * B x x_1 + if x = x_1 then 1 * z x - (∑ x_2 ∈ S, (E x x_2 + E x_2 x)) / 2 else 0) * (u x_1 - v x_1)
  have q : 0 ≤ ∑ a ∈ S, ∑ b ∈ S, ((u a ^ 2 + v a ^ 2) * E a b + (u b ^ 2 + v b ^ 2) * E a b + 2 * v a * (u b * (C a b - B a b) + v b * (D a b - A a b))) :=
    sum_nonneg fun a _ => sum_nonneg fun b _ => by
      --> a : ι;  x✝¹ : a ∈ S;  b : ι;  x✝ : b ∈ S
      --> ⊢ 0 ≤ (u a ^ 2 + v a ^ 2) * E a b + (u b ^ 2 + v b ^ 2) * E a b + 2 * v a * (u b * (C a b - B a b) + v b * (D a b - A a b))
      have k (x y t : ℝ) : 0 ≤ (x ^ 2 + y ^ 2) * |t| + 2 * x * y * t := by
        rcases abs_cases t with ⟨e, p⟩ | ⟨e, p⟩ <;> rw [e] <;> nlinarith only [p, sq_nonneg (x + y), sq_nonneg (x - y)]
      have : 0 ≤ (u a ^ 2 + v b ^ 2) * |C a b - B a b| + (u a ^ 2 + u b ^ 2) * |D a b - A a b| := by positivity
      rw [← hE]; /-> ⊢ 0 ≤ (u a ^ 2 + v a ^ 2) * (|C a b - B a b| + |D a b - A a b|) + (u b ^ 2 + v b ^ 2) * (|C a b - B a b| + |D a b - A a b|) + … -/ linarith only [k (v a) (u b) (C a b - B a b), k (v a) (v b) (D a b - A a b), this]
  have r : 0 ≤ ∑ a ∈ S, ∑ b ∈ S, ((u a ^ 2 + v a ^ 2) * E b a - (u b ^ 2 + v b ^ 2) * E a b) := by simp only [sum_sub_distrib]; /-> ⊢ 0 ≤ ∑ x ∈ S, ∑ x_1 ∈ S, (u x ^ 2 + v x ^ 2) * E x_1 x - ∑ x ∈ S, ∑ x_1 ∈ S, (u x_1 ^ 2 + v x_1 ^ 2) * E x x_1 -/ rw [sum_comm, sub_self]
  refine nonneg_of_mul_nonneg_right ((add_nonneg p (add_nonneg q r)).trans_eq ?_) two_pos
  rw [← sum_add_distrib, ← sum_add_distrib, ← sum_add_distrib, mul_sum]; refine sum_congr rfl fun a ha => ?_
  --> a : ι;  ha : a ∈ S  ⊢ (long)
  have e (x M : ι → ℝ) (d) : ∑ b ∈ S, x a * (M b + if a = b then d else 0) * x b = ∑ b ∈ S, x a * M b * x b + x a * (d * x a) := by simp [mul_add, add_mul, sum_add_distrib, ha, mul_assoc]
  rw [e fun a => u a + v a, e fun a => u a - v a, one_mul, zero_mul, sub_mul (z a), hz]
  simp only [zero_sub, sum_div, sum_mul, ← sum_neg_distrib, mul_sum, ← sum_add_distrib]; exact sum_congr rfl fun b _ => by ring
theorem sEn_far {l n k p h} (a : n ≠ 0 ∧ k ≠ h) : sEs l n k p h = sVT p (sro l + n) (dst h k) := by simp [sEs, sEn, sSig, sgv, a]
variable (F : All)
include F
theorem QF_pos0 {l : ℕ} (hl : l < sLM) {K : Ix → Ix → ℝ}
    (e : ∀ n < sPN l, ∀ k ≤ 2 * sPK l, ∀ m < sPN l, ∀ h ≤ 2 * sPK l, sEs l n k m h = K (n, (k : ℤ) - sPK l) (m, (h : ℤ) - sPK l)) (c) : 0 ≤ QF l c K := by
  have R (f : Ix → ℝ) : ∑ a ∈ PS l, f a = ∑ a ∈ range (sPN l) ×ˢ range (sPK l + 1), two a.2 / 2 * (f (a.1, a.2) + f (a.1, -a.2)) := by
    rw [PS, sum_product, sum_product]; refine rcg fun n _ => ?_
    --> n : ℕ;  x✝ : n < sPN l
    --> ⊢ ∑ y ∈ Icc (-↑(sPK l)) ↑(sPK l), f (n, y) = ∑ y ∈ range (sPK l + 1), two (n, y).2 / 2 * (f ((n, y).1, ↑(n, y).2) + f ((n, y).1, -↑(n, y).2))
    have := sum_two (sPK l) fun k => f (n, k) + f (n, -k)
    --> this : ∑ q ∈ Icc (-↑(sPK l)) ↑(sPK l), (f (n, ↑q.natAbs) + f (n, -↑q.natAbs)) = ∑ q ∈ range (sPK l + 1), two q * (f (n, ↑q) + f (n, -↑q))
    rw [sum_congr rfl (g := fun k => f (n, k) + f (n, -k)) fun k _ => by rcases abs_choice k with h | h <;> simp [h, add_comm], sum_add_distrib, sum_negI _ fun k => f (n, k)] at this
    --> this : ∑ x ∈ Icc (-↑(sPK l)) ↑(sPK l), f (n, x) + ∑ q ∈ Icc (-↑(sPK l)) ↑(sPK l), f (n, q) = …
    simp only [div_mul_eq_mul_div, ← sum_div]; /-> ⊢ ∑ y ∈ Icc (-↑(sPK l)) ↑(sPK l), f (n, y) = (∑ i ∈ range (sPK l + 1), two i * (f (n, ↑i) + f (n, -↑i))) / 2 -/ linarith
  have ef (n k p h) : sEf l n k p h = sEs l n k p h := ite_eq_right_iff.2 fun a => (sEn_far a).symm
  have as {n k p h} (a : k < sPK l + 1) (b : h < sPK l + 1) : sAs l n k p h = |sEs l n (sPK l - k) p (sPK l + h) - sEs l n (sPK l + k) p (sPK l - h)| +
      |sEs l n (sPK l - k) p (sPK l - h) - sEs l n (sPK l + k) p (sPK l + h)| := ite_eq_right_iff.2 fun z => by
    --> n k p h : ℕ;  a : k < sPK l + 1;  b : h < sPK l + 1;  z : n ≠ 0 ∧ k ≠ h
    --> ⊢ 0 = |sEs l n (sPK l - k) p (sPK l + h) - sEs l n (sPK l + k) p (sPK l - h)| + |sEs l n (sPK l - k) p (sPK l - h) - sEs l n (sPK l + k) p (sPK l + h)|
    rw [sEn_far (by omega), sEn_far (by omega), sEn_far (by omega), sEn_far (by omega), show dst (sPK l + h) (sPK l - k) = dst (sPK l - h) (sPK l + k) by unfold dst; /-> ⊢ sPK l + h - (sPK l - k) + (sPK l - k - (sPK l + h)) = sPK l - h - (sPK l + k) + (sPK l + k - (sPK l - h)) -/ omega,
      show dst (sPK l - h) (sPK l - k) = dst (sPK l + h) (sPK l + k) by unfold dst; omega]; /-> ⊢ 0 = |sVT p (sro l + n) (dst (sPK l - h) (sPK l + k)) - sVT p (sro l + n) (dst (sPK l - h) (sPK l + k))| + |sVT p (sro l + n) (dst (sPK l + h) (sPK l + k)) - sVT p (sro l + n) (dst (sPK l + h) (sPK l + k))| -/ simp
  refine (par_split (range (sPN l) ×ˢ range (sPK l + 1)) (fun a b => sEs l a.1 (sPK l + a.2) b.1 (sPK l + b.2)) (fun a b => sEs l a.1 (sPK l + a.2) b.1 (sPK l - b.2))
    (fun a b => sEs l a.1 (sPK l - a.2) b.1 (sPK l + b.2)) (fun a b => sEs l a.1 (sPK l - a.2) b.1 (sPK l - b.2)) (fun a => if a.2 = 0 then 1 else 0)
    (fun a => two a.2 / 2 * c (a.1, a.2)) (fun a => two a.2 / 2 * c (a.1, -a.2)) (by simp +contextual) fun s t st x => ?_).trans_eq ?_
  --> s t : ℝ;  st : s = 1 ∧ t = 0 ∨ s = -1 ∧ t = 1;  x : ℕ × ℕ → ℝ  ⊢ (long)
  · obtain ⟨i, hi⟩ : ∃ i : ℕ, i = 0 ∧ s = 1 ∧ t = 0 ∨ i = 1 ∧ s = -1 ∧ t = 1 := st.elim (fun h => ⟨0, .inl ⟨rfl, h⟩⟩) fun h => ⟨1, .inr ⟨rfl, h⟩⟩
    have P := F.L.2.2.2.2.2.2.2.2.2.1 (2 * l + i) (by rcases hi with h | h <;> omega) fun a => x (a / (sPK l + 1), a % (sPK l + 1))
    --> P : 0 ≤ ∑ i_1 ∈ range (sPN ((2 * l + i) / 2) * (sPK ((2 * l + i) / 2) + 1)), ∑ j ∈ range (sPN ((2 * l + i) / 2) * (sPK ((2 * l + i) / 2) + 1)), x (i_1 / (sPK l + 1), i_1 % (sPK l + 1)) * (fun a b => sBl ((2 * l + i) / 2) ((2 * l + i) % 2) (a / (sPK ((2 * l + i) / 2) + 1)) (a % (sPK ((2 * l + i) / 2) + 1)) (b / (sPK ((2 * l + i) / 2) + 1)) (b % (sPK ((2 * l + i) / 2) + 1))) i_1 j * x (j / (sPK l + 1), j % (sPK l + 1))
    --> ⊢ (long)
    rw [show (2 * l + i) / 2 = l by rcases hi with h | h <;> omega, show (2 * l + i) % 2 = i by rcases hi with h | h <;> omega] at P
    --> P : 0 ≤ ∑ i_1 ∈ range (sPN l * (sPK l + 1)), ∑ j ∈ range (sPN l * (sPK l + 1)), … * (fun a b => sBl l i (a / (sPK l + 1)) (a % (sPK l + 1)) (b / (sPK l + 1)) (b % (sPK l + 1))) i_1 j * …
    --> ⊢ (long)
    have D (f : ℕ × ℕ → ℝ) : ∑ a ∈ range (sPN l) ×ˢ range (sPK l + 1), f a = ∑ p ∈ range (sPN l * (sPK l + 1)), f (p / (sPK l + 1), p % (sPK l + 1)) := by
      rw [sum_product, QM.sum_range_div_mod _ _ fun n k => f (n, k)]
    refine le_trans (b := ∑ a ∈ range (sPN l) ×ˢ range (sPK l + 1), ∑ b ∈ range (sPN l) ×ˢ range (sPK l + 1), x a * sBl l i a.1 a.2 b.1 b.2 * x b) (by simpa only [D] using P)
      (le_of_eq (sum_congr rfl fun a ha => sum_congr rfl fun b _ => congrArg (_ * · * _) ?_))
    --> a : ℕ × ℕ;  ha : a ∈ range (sPN l) ×ˢ range (sPK l + 1);  b : ℕ × ℕ
    --> x✝ : b ∈ range (sPN l) ×ˢ range (sPK l + 1)  ⊢ (long)
    have k := mem_range.1 (mem_product.1 ha).2
    --> k : a.2 < sPK l + 1  ⊢ (long)
    simp only [sBl, ef, Prod.ext_iff, sum_product]
    rw [rcg fun n _ => rcg (f := fun h => sAs l a.1 a.2 n h + sAs l n h a.1 a.2) fun h hh => by rw [as k hh, as hh k]]
    rcases hi with ⟨rfl, rfl, rfl⟩ | ⟨rfl, rfl, rfl⟩ <;> simp only [if_true, one_ne_zero, if_false, Nat.cast_zero, Nat.cast_one] <;> split_ifs <;> ring
  rw [← hQ, R]; refine sum_congr rfl fun a ha => ?_
  --> a : ℕ × ℕ;  ha : a ∈ range (sPN l) ×ˢ range (sPK l + 1)  ⊢ (long)
  rw [R, R, ← sum_add_distrib, mul_sum]; refine sum_congr rfl fun b hb => ?_
  --> b : ℕ × ℕ;  hb : b ∈ range (sPN l) ×ˢ range (sPK l + 1)  ⊢ (long)
  simp only [mem_product, mem_range] at ha hb
  --> ha : a.1 < sPN l ∧ a.2 < sPK l + 1;  hb : b.1 < sPN l ∧ b.2 < sPK l + 1  ⊢ (long)
  simp (disch := omega) only [e, Nat.cast_sub, Nat.cast_add, add_sub_cancel_left, sub_sub_cancel_left]; ring
theorem QF_pos {l : ℕ} (hl : l < sLM) {K : Ix → Ix → ℝ}
    (e : ∀ n < sPN l, ∀ k ≤ 2 * sPK l, ∀ m < sPN l, ∀ h ≤ 2 * sPK l, sEn l n k m h = K (n, (k : ℤ) - sPK l) (m, (h : ℤ) - sPK l)) (c) : 0 ≤ QF l c K := by
  have p := QF_pos0 F hl (K := fun a b => if a.1 = 0 ∧ b.1 = 0 ∧ l < sLH then (K a b + K b a) / 2 else K a b)
    (fun n hn k hk m hm h hh => by rw [sEs, e n hn k hk m hm h hh, e m hm h hh n hn k hk]) c
  --> p : 0 ≤ (QF l c) fun a b => if a.1 = 0 ∧ b.1 = 0 ∧ l < sLH then (K a b + K b a) / 2 else K a b
  have s (K : Ix → Ix → ℝ) : QF l c K = (∑ a ∈ PS l, ∑ b ∈ PS l, (c a * K a b * c b + c b * K b a * c a)) / 2 := by
    simp only [sum_add_distrib]; rw [sum_comm (f := fun a b => c b * K b a * c a), hQ]; /-> ⊢ (QF l c) K = ((QF l c) K + (QF l c) K) / 2 -/ ring
  refine p.trans_eq ?_; rw [s, s K]; refine congrArg (· / 2) (sum_congr rfl fun a _ => sum_congr rfl fun b _ => ?_)
  --> a : Ix;  x✝¹ : a ∈ PS l;  b : Ix;  x✝ : b ∈ PS l
  --> ⊢ (c a * if a.1 = 0 ∧ b.1 = 0 ∧ l < sLH then (K a b + K b a) / 2 else K a b) * c b + (c b * if b.1 = 0 ∧ a.1 = 0 ∧ l < sLH then (K b a + K a b) / 2 else K b a) * c a = c a * K a b * c b + c b * K b a * c a
  simp only [and_left_comm (a := b.1 = 0)]; /-> ⊢ … + (c b * if a.1 = 0 ∧ b.1 = 0 ∧ l < sLH then (K b a + K a b) / 2 else K b a) * c a = … -/ split_ifs <;> ring
theorem w1_le (l c) : MF WW (rv (ll l) (PS l) c) (rv (ll l) (PS l) c) ≤ QF l c (KW1 l) := by
  unfold WW KW1; /-> ⊢ MF (fun x => ∑ i ∈ range sNW ×ˢ range 10, 4 * rc 3 (sNB + i.1) * gs (rt 4 i.1) (RR i.2) x) (rv (ll l) (PS l) c) (rv (ll l) (PS l) c) ≤ (QF l c) (∑ i ∈ range sNW ×ˢ range 10, (4 * rc 3 (sNB + i.1)) • KG l (rt 4 i.1) (RR i.2)) -/ exact G_le _ _ _ (fun i : ℕ × ℕ => RR i.2) (W_gs F) l c
theorem w2_le (l c) : MF (fun x => WW x * WW x) (rv (ll l) (PS l) c) (rv (ll l) (PS l) c) ≤ QF l c (KW2 l) := by
  unfold KW2; refine le_trans (le_of_eq ?_) (G_le _ _ _ _ (fun i hi => ?_) l c)
  --> ⊢ … = MF (fun x => ∑ i ∈ (range sNW ×ˢ range 10) ×ˢ range sNW ×ˢ range 10, 4 * rc 3 (sNB + i.1.1) * (4 * rc 3 (sNB + i.2.1)) * Real.exp (-(rt 4 i.1.1 * rt 4 i.2.1 / (rt 4 i.1.1 + rt 4 i.2.1)) * (RR i.1.2 - RR i.2.2) ^ 2) * gs (rt 4 i.1.1 + rt 4 i.2.1) ((rt 4 i.1.1 * RR i.1.2 + rt 4 i.2.1 * RR i.2.2) / (rt 4 i.1.1 + rt 4 i.2.1)) x) (rv (ll l) (PS l) c) (rv (ll l) (PS l) c)
  · generalize rv _ _ _ = p
    --> p : ↥HH  ⊢ MF (fun x => WW x * WW x) p p = MF … p p
    refine congrArg (MF · p p) (funext fun x => ?_)
    --> x : Space  ⊢ WW x * WW x = …
    rw [WW, sum_mul_sum, ← sum_product']; refine sum_congr rfl fun i hi => ?_
    --> i : (ℕ × ℕ) × ℕ × ℕ;  hi : i ∈ (range sNW ×ˢ range 10) ×ˢ range sNW ×ˢ range 10
    --> ⊢ 4 * rc 3 (sNB + i.1.1) * gs (rt 4 i.1.1) (RR i.1.2) x * (4 * rc 3 (sNB + i.2.1) * gs (rt 4 i.2.1) (RR i.2.2) x) = …
    rw [mul_mul_mul_comm _ (gs _ _ _), gs_mul (W_gs F _ (mem_product.1 hi).1).1 (W_gs F _ (mem_product.1 hi).2).1]; /-> ⊢ … * (… * …) = 4 * rc 3 (sNB + i.1.1) * (4 * rc 3 (sNB + i.2.1)) * Real.exp (-(rt 4 i.1.1 * rt 4 i.2.1 / (rt 4 i.1.1 + rt 4 i.2.1)) * (RR i.1.2 - RR i.2.2) ^ 2) * gs (rt 4 i.1.1 + rt 4 i.2.1) ((rt 4 i.1.1 * RR i.1.2 + rt 4 i.2.1 * RR i.2.2) / (rt 4 i.1.1 + rt 4 i.2.1)) x -/ ring
  --> i : (ℕ × ℕ) × ℕ × ℕ;  hi : i ∈ (range sNW ×ˢ range 10) ×ˢ range sNW ×ˢ range 10
  --> ⊢ 0 < rt 4 i.1.1 + rt 4 i.2.1 ∧ 0 ≤ 4 * rc 3 (sNB + i.1.1) * (4 * rc 3 (sNB + i.2.1)) * Real.exp (-(rt 4 i.1.1 * rt 4 i.2.1 / (rt 4 i.1.1 + rt 4 i.2.1)) * (RR i.1.2 - RR i.2.2) ^ 2)
  · have a := W_gs F _ (mem_product.1 hi).1; have b := W_gs F _ (mem_product.1 hi).2; /-> a : 0 < rt 4 i.1.1 ∧ 0 ≤ 4 * rc 3 (sNB + i.1.1);  b : 0 < rt 4 i.2.1 ∧ 0 ≤ 4 * rc 3 (sNB + i.2.1) -/ exact ⟨add_pos a.1 b.1, mul_nonneg (mul_nonneg a.2 b.2) (Real.exp_nonneg _)⟩
theorem sEn_eq {l n k m h} (hl : l < sLM) (hn : n < sPN l) (hk : k ≤ 2 * sPK l) (hm : m < sPN l) (hh : h ≤ 2 * sPK l) {a b : Ix} (ha : a = (n, (k : ℤ) - sPK l)) (hb : b = (m, (h : ℤ) - sPK l)) :
    sEn l n k m h = (if a = b then KD l a else 0) + MF Vs (bv (ll l) a) (bv (ll l) b) - KW1 l a b - (spar l 1)⁻¹ * KW2 l a b -
      (1 + spar l 0) * MF (fun x => Sf (xx x)) (bv (ll l) a) (bv (ll l) b) - (if l < sLH then 0.5 else 0) * sSig l a.1 (kn a.2) b.1 (kn b.2) +
      ∑ g ∈ range (sgn l 0), sgv (sgn l 1 + g) a.1 (a.2 + sPK l).toNat * sgv (sgn l 1 + g) b.1 (b.2 + sPK l).toNat := by
  subst ha hb
  obtain ⟨-, -, -, -, -, -, row⟩ := F.L.2.2.2.2.2.2.2.1 l hl
  --> row : ∀ n < sPN l, srn (sro l + n) 0 = l ∧ srn (sro l + n) 1 = n  ⊢ (long)
  have d (a b : ℕ) : ((a : ℤ) - sPK l - (b - sPK l)).natAbs = dst a b := by unfold dst; /-> ⊢ (↑a - ↑(sPK l) - (↑b - ↑(sPK l))).natAbs = a - b + (b - a) -/ omega
  have rm (t : ℝ) (A n m) : RM (ll l) (fun x => t * A x) n m = t * RM (ll l) A n m := by simp only [RM, Rad, mul_left_comm _ t, integral_const_mul]
  have r2 (t j) : RM (ll l) (fun x => Ag (svt t) j x * Ag (svt t) j x) n n = (svt t ^ j / fac j) ^ 2 * sRM l n n (2 * j) (2 * svt t) := by
    rw [← RadN_eq, ← Rad_eq _ _ _ _ _ _ _ (mul_nonneg zero_le_two (F.vt t))]; refine congrArg (RM _ · n n) (funext fun x => ?_)
    --> x : ℝ
    --> ⊢ Ag (svt t) j x * Ag (svt t) j x = (svt t ^ j / fac j) ^ 2 * (x ^ (2 * j) * Real.exp (-(2 * svt t) * x))
    rw [show -(2 * svt t) * x = -svt t * x + -svt t * x by ring, Real.exp_add, Ag, fac]; /-> ⊢ svt t ^ j / ↑j.factorial * (x ^ j * Real.exp (-svt t * x)) * (svt t ^ j / ↑j.factorial * (x ^ j * Real.exp (-svt t * x))) = (svt t ^ j / ↑j.factorial) ^ 2 * (x ^ (2 * j) * (Real.exp (-svt t * x) * Real.exp (-svt t * x))) -/ ring
  have D : sDg l n k = sth * eps (ll l) (n, k - sPK l) - sgp 0 - ∑ t ∈ range (sNB + 1), ∑ j ∈ range (svJ t),
      tl (ll l) (Ag (svt t) j) sBX (sv t j) (range (sPN l)) (Icc (-sPK l : ℤ) (sPK l)) (n, k - sPK l) / Real.exp (sln l t n) := by
    rw [sDg]; refine congrArg₂ _ (by simp [eps, NN, ll, sdk, dk, LL]) (rcg fun t _ => rcg fun j hj => ?_)
    --> t : ℕ;  x✝ : t < sNB + 1;  j : ℕ;  hj : j < svJ t
    --> ⊢ (sT1 (sro l + n) t j - sT2 (sro l + n) t j * sSv t j (sPK l) k) / Real.exp (sln l t n) = …
    simp only [sT1, sT2, sSv, hj, hk, row n hn, and_self, if_true, tl, r2, sl1_eq, RM_Ag (F.vt t), sum_Ic, d]
  have e1 : ∑ t ∈ range (sNB + 1), ∑ j ∈ range (svJ t), sRA (sro l + n) m t j * sv t j (dst h k) = MF Vs (bv (ll l) (n, k - sPK l)) (bv (ll l) (m, h - sPK l)) := by
    rw [(Vs_ker F).mf]; /-> ⊢ … = ∑ t ∈ range (sNB + 1), ∑ j ∈ range (svJ t), RM (ll l) (Ag (svt t) j) (n, ↑k - ↑(sPK l)).1 (m, ↑h - ↑(sPK l)).1 * sv t j ((m, ↑h - ↑(sPK l)).2 - (n, ↑k - ↑(sPK l)).2).natAbs -/ exact rcg fun t _ => rcg fun j hj => by simp only [sRA, row n hn, hm, hj, and_self, if_true, RM_Ag (F.vt t), d]
  have e2 : ∑ g ∈ range sNW, sR1 (sro l + n) m g * sZ1 g (dst h k) = KW1 l (n, k - sPK l) (m, h - sPK l) := by
    simp only [KW1, KG, sR1, sZ1, row n hn, hm, if_true, Finset.sum_apply, Pi.smul_apply, smul_eq_mul, d, sum_product, mul_sum, show nucz = RR from rfl]
    --> ⊢ ∑ x ∈ range sNW, ∑ i ∈ range 10, sRM l n m 0 (rt 4 x / 750) * (4 * rc 3 (sNB + x) * (sgh (rt 4 x) ↑(dst h k) * Real.cos (↑(dst h k) * sdk * RR i))) = ∑ x ∈ range sNW, ∑ x_1 ∈ range 10, 4 * rc 3 (sNB + x) * (sRM l n m 0 (rt 4 x / 750) * (sgh (rt 4 x) ↑(dst h k) * Real.cos (↑(dst h k) * sdk * RR x_1)))
    exact rcg fun _ _ => rcg fun _ _ => mul_left_comm _ _ _
  have e3 : ∑ g ∈ range sNW, ∑ j ∈ range sNW, sR2 (sro l + n) m g j * sZ2 g j (dst h k) = KW2 l (n, k - sPK l) (m, h - sPK l) := by
    simp only [KW2, KG, sR2, sZ2, sZa, sZb, row n hn, hm, if_true, Finset.sum_apply, Pi.smul_apply, smul_eq_mul, d, sum_product, mul_sum, show nucz = RR from rfl]
    refine rcg fun _ _ => ?_; rw [sum_comm]; /-> x✝ : x✝¹ < sNW  ⊢ (long) -/ exact rcg fun _ _ => rcg fun _ _ => rcg fun _ _ => mul_left_comm _ _ _
  simp only [sEn, sVT, row n hn, hm, show dst h k ≤ 2 * sPK l by unfold dst; omega, and_self, if_true, e1, e2, e3, D, KD, sub_add_cancel, Int.toNat_natCast,
    (Sf_ker F).mf, rm, RM_Ag (mul_nonneg zero_le_two (F.vt _)), Prod.mk.injEq, sub_left_inj, Nat.cast_inj, sum_ite_irrel, sum_const_zero, show dst h k = 0 ↔ h = k by unfold dst; /-> ⊢ h - k + (k - h) = 0 ↔ h = k -/ omega,
    fun k : ℕ => show kn (k - sPK l) = k + (sK0 - sPK l) by unfold kn sPK; /-> ⊢ (↑k - ↑(min sK0 (sPd l 1)) + ↑sK0).toNat = k + (sK0 - min sK0 (sPd l 1)) -/ omega]
  by_cases z : l < sLH <;> simp only [z, if_true, if_false] <;> ring
theorem sec_P {l} (hl : l < sLM) (c) (p) (hp : p = rv (ll l) (PS l) c) :
    0 ≤ ∑ a ∈ PS l, (sth * eps (ll l) a - sgp 0 - ∑ t ∈ range (sNB + 1), ∑ j ∈ range (svJ t),
      tl (ll l) (Ag (svt t) j) sBX (sv t j) (range (sPN l)) (Icc (-sPK l : ℤ) (sPK l)) a / Real.exp (sln l t a.1)) * c a ^ 2 +
      MF Vs p p - MF WW p p - (spar l 1)⁻¹ * MF (fun x => WW x * WW x) p p - (1 + spar l 0) * MF (fun x => Sf (xx x)) p p - ((1 + spar l 0) * BP p - BR p) +
      ∑ g ∈ range (sgn l 0), (∑ a ∈ PS l, sgv (sgn l 1 + g) a.1 (a.2 + sPK l).toNat * c a) ^ 2 := by
  obtain ⟨-, lam, -⟩ := F.L.2.2.2.2.2.2.2.1 l hl
  --> lam : 0 < spar l 1
  have sg : (1 + spar l 0) * BP p - BR p = (if l < sLH then 0.5 else 0) * QF l c fun a b => sSig l a.1 (kn a.2) b.1 (kn b.2) := by
    rw [← hQ, hp]; split_ifs with h
    --> h : l < sLH
    --> ⊢ (1 + spar l 0) * BP (rv (ll l) (PS l) c) - BR (rv (ll l) (PS l) c) = 0.5 * ∑ a ∈ PS l, ∑ b ∈ PS l, c a * sSig l a.1 (kn a.2) b.1 (kn b.2) * c b
    · rw [← sig_P F.tp F.T h]; /-> ⊢ … = 0.5 * (2 * ((1 + spar l 0) * BP (rv (ll l) (PS l) c) - BR (rv (ll l) (PS l) c))) -/ ring
    --> h : ¬l < sLH
    --> ⊢ (1 + spar l 0) * BP (rv (ll l) (PS l) c) - BR (rv (ll l) (PS l) c) = 0 * ∑ a ∈ PS l, ∑ b ∈ PS l, c a * sSig l a.1 (kn a.2) b.1 (kn b.2) * c b
    · simp [far_BP F.tp (far_rv (l := ll l) (s := PS l) (fun m _ e => by unfold ll at e; omega) c)]
  have dg (w : Ix → ℝ) : ∑ a ∈ PS l, w a * c a ^ 2 = QF l c fun a b => if a = b then w a else 0 := by rw [← hQ]; /-> ⊢ ∑ a ∈ PS l, w a * c a ^ 2 = ∑ a ∈ PS l, ∑ b ∈ PS l, (c a * if a = b then w a else 0) * c b -/ exact sum_congr rfl fun a ha => by simp [ha]; /-> a : Ix;  ha : a ∈ PS l  ⊢ w a * c a ^ 2 = c a * w a * c a -/ ring
  have gg (w : Ix → ℝ) : (∑ a ∈ PS l, w a * c a) ^ 2 = QF l c fun a b => w a * w b := by rw [← hQ, sq, sum_mul_sum]; /-> ⊢ ∑ i ∈ PS l, ∑ j ∈ PS l, w i * c i * (w j * c j) = ∑ a ∈ PS l, ∑ b ∈ PS l, c a * (w a * w b) * c b -/ exact sum_congr rfl fun _ _ => sum_congr rfl fun _ _ => by ring
  have sm (t K) : t * QF l c K = QF l c (t • K) := (map_smul (QF l c) t K).symm
  rw [sg, dg, hp]; grw [w1_le F, w2_le F]; rw [MF_rv, MF_rv, hQ, hQ]; simp only [gg]; rw [← map_sum]
  simp only [sm, ← map_add, ← map_sub]
  refine QF_pos F hl (fun n hn k hk m hm h hh => ?_) c
  --> n : ℕ;  hn : n < sPN l;  k : ℕ;  hk : k ≤ 2 * sPK l;  m : ℕ;  hm : m < sPN l;  h : ℕ
  --> hh : h ≤ 2 * sPK l  ⊢ (long)
  rw [sEn_eq F hl hn hk hm hh rfl rfl]; simp only [Pi.add_apply, Pi.sub_apply, Pi.smul_apply, Finset.sum_apply, smul_eq_mul, KD]
end Be
end
end

-- Module RingQ
section
set_option maxHeartbeats 300000
set_option autoImplicit false
noncomputable section
namespace Be
open Finset Numerics ComplexConjugate
variable (F : All)
include F
theorem sec_all (l s c) : 0 ≤ ∑ a ∈ s, sth * eps l a * c a ^ 2 + QQ (rv l s c) := by
  by_cases h : l < -sLN ∨ sLM - sLN ≤ l; /-> h : l < -↑sLN ∨ ↑sLM - ↑sLN ≤ l -/ exact sec_tail F h s c
  --> h : ¬(l < -↑sLN ∨ ↑sLM - ↑sLN ≤ l)
  obtain ⟨l, hl, rfl⟩ : ∃ m < sLM, l = ll m := ⟨(l + sLN).toNat, by omega, by unfold ll; /-> ⊢ l = ↑(l + ↑sLN).toNat - ↑sLN -/ omega⟩
  --> ⊢ 0 ≤ ∑ a ∈ s, sth * eps (ll l) a * c a ^ 2 + QQ (rv (ll l) s c)
  refine rv_ext (w := fun a => sth * eps (ll l) a) (PS l) (fun sn sk sub c => ?_) s c
  --> sn : Finset ℕ;  sk : Finset ℤ;  sub : PS l ⊆ sn ×ˢ sk
  --> ⊢ 0 ≤ ∑ a ∈ sn ×ˢ sk, sth * eps (ll l) a * c a ^ 2 + QQ (rv (ll l) (sn ×ˢ sk) c)
  obtain ⟨-, -, -, -, -, -, -, th, -⟩ := F.L.1
  --> th : 0 ≤ sth
  obtain ⟨p0, p1, p2, p3, c1, c2, -⟩ := F.L.2.2.2.2.2.2.2.1 l hl
  --> p0 : 0 < spar l 0;  p1 : 0 < spar l 1;  p2 : 0 < spar l 2;  p3 : spar l 2 ≤ 1500 * sth
  --> c1 : sCQ l ≤ sth * (1500 * ↑(sLN - l)) + (1500 * sth - spar l 2) * ↑(sPN l)
  --> c2 : sCQ l ≤ sth * (1500 * ↑(sLN - l) + ((↑(sPK l) + 1) * sdk) ^ 2 / 2)
  have P := sec_P F hl c _ rfl
  have e : rv (ll l) (sn ×ˢ sk \ PS l) c + rv (ll l) (PS l) c = rv (ll l) (sn ×ˢ sk) c := sum_sdiff sub
  have far := far_rv (l := ll l) (s := sn ×ˢ sk \ PS l) (fun m _ e => by rw [show m = l by unfold ll at e; omega]; exact sdiff_disjoint) c
  --> far : Far (rv (ll l) (sn ×ˢ sk \ PS l) c)
  have a1 := BP_split F.S (Sf_ker F).1 (fun u => by
    --> u : ↥HH  ⊢ BC sNI u u / 2 ≤ MF (fun x => Sf (xx x)) u u
    have r (μ r) : RB fun x => ‖ff μ r x‖ ^ 2 := by simpa [RB, Complex.conj_mul'] using (ff_cb F.tp μ r).cj.mul (ff_cb F.tp μ r)
    have k := MF_mono (.sum (s := range sRB ×ˢ MS) fun i _ => (RB.const (1 / 2)).mul (r i.2 i.1)) (Sf_ker F).1 (fun x => by rw [← mul_sum, sum_product]; linarith [F.self_le x]) u
    --> k : MF (fun x => ∑ i ∈ range sRB ×ˢ MS, 1 / 2 * ‖ff i.2 i.1 x‖ ^ 2) u u ≤ MF (fun x => Sf (xx x)) u u
    rw [MF_sum _ fun (i : ℕ × ℤ × ℤ) _ => r i.2 i.1, ← mul_sum, sum_product, one_div_mul_eq_div] at k
    --> k : (∑ x ∈ range sRB, ∑ y ∈ MS, MF (fun x_1 => ‖ff (x, y).2 (x, y).1 x_1‖ ^ 2) u u) / 2 ≤ MF (fun x => Sf (xx x)) u u
    refine le_trans (le_of_eq (congrArg (· / 2) (sum_congr rfl fun t _ => sum_congr rfl fun μ _ => ?_))) k
    --> t : ℕ;  x✝¹ : t ∈ range sRB;  μ : ℤ × ℤ;  x✝ : μ ∈ MS
    --> ⊢ inner ℝ ((TT μ sNI t) u) ((TT μ sNI t) u) = MF (fun x => ‖ff (t, μ).2 (t, μ).1 x‖ ^ 2) u u
    rw [(MF_ae (r μ t) .rfl).2, L2.inner_def, TT_F]; /-> ⊢ ∫ (a : Space), inner ℝ (↑↑((mulL mu (ff μ t)) u) a) (↑↑((mulL mu (ff μ t)) u) a) ∂mu = ∫ (x : Space), ‖ff μ t x‖ ^ 2 * ‖↑↑u x‖ ^ 2 ∂mu -/ exact integral_congr_ae ((mulL_ae (ff_cb F.tp μ t) (u := u) .rfl).mono fun x hx => by simp [hx, mul_pow]))
    p0 (rv (ll l) (PS l) c) (rv (ll l) (sn ×ˢ sk \ PS l) c)
  have a2 := sing_split (WW_rb F) p1 (rv (ll l) (PS l) c) (rv (ll l) (sn ×ˢ sk \ PS l) c)
  --> a2 : MF WW (rv (ll l) (sn ×ˢ sk \ PS l) c + rv (ll l) (PS l) c) (rv (ll l) (sn ×ˢ sk \ PS l) c + rv (ll l) (PS l) c) ≤ MF WW (rv (ll l) (PS l) c) (rv (ll l) (PS l) c) + (spar l 1)⁻¹ * MF (fun x => WW x * WW x) (rv (ll l) (PS l) c) (rv (ll l) (PS l) c) + (MF WW (rv (ll l) (sn ×ˢ sk \ PS l) c) (rv (ll l) (sn ×ˢ sk \ PS l) c) + spar l 1 * inner ℝ (rv (ll l) (sn ×ˢ sk \ PS l) c) (rv (ll l) (sn ×ˢ sk \ PS l) c))
  have a3 := far_BR far (rv (ll l) (PS l) c)
  --> a3 : BR (rv (ll l) (sn ×ˢ sk \ PS l) c + rv (ll l) (PS l) c) = BR (rv (ll l) (PS l) c)
  rw [e] at a1 a2 a3; rw [(far_BP F.tp far).1, zero_add] at a1; rw [rv_sq] at a2
  --> a1 : BP (rv (ll l) (sn ×ˢ sk) c) + MF (fun x => Sf (xx x)) (rv (ll l) (sn ×ˢ sk) c) (rv (ll l) (sn ×ˢ sk) c) ≤ (1 + spar l 0) * (BP (rv (ll l) (PS l) c) + MF (fun x => Sf (xx x)) (rv (ll l) (PS l) c) (rv (ll l) (PS l) c)) + (1 + 1 / spar l 0) * MF (fun x => Sf (xx x)) (rv (ll l) (sn ×ˢ sk \ PS l) c) (rv (ll l) (sn ×ˢ sk \ PS l) c)
  --> a2 : MF WW (rv (ll l) (sn ×ˢ sk) c) (rv (ll l) (sn ×ˢ sk) c) ≤ … + (… + spar l 1 * ∑ a ∈ sn ×ˢ sk \ PS l, c a ^ 2)
  --> a3 : BR (rv (ll l) (sn ×ˢ sk) c) = BR (rv (ll l) (PS l) c)
  have a4 := mul_le_mul_of_nonneg_left (Sf_q F (ll l) (sn ×ˢ sk \ PS l) c) (by positivity : 0 ≤ 1 + 1 / spar l 0)
  --> a4 : (1 + 1 / spar l 0) * MF (fun x => Sf (xx x)) (rv (ll l) (sn ×ˢ sk \ PS l) c) (rv (ll l) (sn ×ˢ sk \ PS l) c) ≤ (1 + 1 / spar l 0) * (sSM * ∑ a ∈ sn ×ˢ sk \ PS l, c a ^ 2)
  have a5 := W_q F (l := ll l) (k := 1 / (dst l sLN + 1 / 2)) p2 (by rw [show (ll l).natAbs = dst l sLN by unfold ll dst; omega]) (sn ×ˢ sk \ PS l) c
  --> a5 : MF WW (rv (ll l) (sn ×ˢ sk \ PS l) c) (rv (ll l) (sn ×ˢ sk \ PS l) c) ≤ ∑ a ∈ sn ×ˢ sk \ PS l, (spar l 2 * ↑a.1 + sCW (1 / (↑(dst l sLN) + 1 / 2)) (spar l 2)) * c a ^ 2
  have a6 := sum_le_sum fun t (_ : t ∈ range (sNB + 1)) => sum_le_sum fun j (_ : j ∈ range (svJ t)) =>
    smooth_split (Ag_rb (F.vt t) j) (fun x => Ag_le (F.vt t) (xx_nn x) j) (sv_out t j) sub (fun n => Real.exp_pos (sln l t n)) (ll l) c
  have V (u) : ∑ t ∈ range (sNB + 1), ∑ j ∈ range (svJ t), MF (fun x => Ag (svt t) j (xx x) * tp sBX (sv t j) (x 2)) u u = MF Vs u u := by
    have := MF_sum (s := (range (sNB + 1)).sigma fun t => range (svJ t)) (fun _ => 1) (fun i _ => (ker_tp (Ag_rb (F.vt i.1) i.2) (sv_out i.1 i.2)).1) u
    --> this : MF (fun x => ∑ i ∈ (range (sNB + 1)).sigma fun t => range (svJ t), 1 * (Ag (svt i.fst) i.snd (xx x) * tp sBX (sv i.fst i.snd) (x.ofLp 2))) u u = ∑ i ∈ (range (sNB + 1)).sigma fun t => range (svJ t), 1 * MF (fun x => Ag (svt i.fst) i.snd (xx x) * tp sBX (sv i.fst i.snd) (x.ofLp 2)) u u
    simp only [one_mul, sum_sigma] at this; /-> this : MF (fun x => ∑ x_1 ∈ range (sNB + 1), ∑ x_2 ∈ range (svJ x_1), Ag (svt x_1) x_2 (xx x) * tp sBX (sv x_1 x_2) (x.ofLp 2)) u u = ∑ x ∈ range (sNB + 1), ∑ x_1 ∈ range (svJ x), MF (fun x_2 => Ag (svt x) x_1 (xx x_2) * tp sBX (sv x x_1) (x_2.ofLp 2)) u u -/ exact this.symm
  simp only [sum_sub_distrib, V, sl1_eq, ← mul_assoc (sl1 _ _), ← sum_mul] at a6
  rw [← PS, sum_congr rfl fun _ _ => sum_comm, sum_comm] at a6; simp only [← sum_mul] at a6
  have a7 : ∑ g ∈ range (sgn l 0), (∑ a ∈ PS l, sgv (sgn l 1 + g) a.1 (a.2 + sPK l).toNat * c a) ^ 2 ≤ GQ (rv (ll l) (sn ×ˢ sk) c) := by
    simp only [GQ, gam_rv]; rw [← add_sum_erase _ _ (mem_range.2 hl)]
    --> ⊢ … ≤ ∑ x ∈ range (sgn l 0), inner ℝ (gvec l x) (rv (ll l) (sn ×ˢ sk) c) ^ 2 + ∑ x ∈ (range sLM).erase l, ∑ x_1 ∈ range (sgn x 0), inner ℝ (gvec x x_1) (rv (ll l) (sn ×ˢ sk) c) ^ 2
    refine le_add_of_le_of_nonneg (le_of_eq (rcg fun g _ => ?_)) (sum_nonneg fun _ _ => sum_nonneg fun _ _ => sq_nonneg _)
    --> g : ℕ;  x✝ : g < sgn l 0  ⊢ … = inner ℝ (gvec l g) (rv (ll l) (sn ×ˢ sk) c) ^ 2
    suffices ∑ a ∈ PS l, sgv (sgn l 1 + g) a.1 (a.2 + sPK l).toNat * c a = inner ℝ (gvec l g) (rv (ll l) (sn ×ˢ sk) c) by rw [this]
    rw [gvec, rv.eq_1 _ (PS l), sum_inner]; /-> ⊢ … = ∑ i ∈ PS l, inner ℝ (sgv (sgn l 1 + g) i.1 (i.2 + ↑(sPK l)).toNat • bv (ll l) i) (rv (ll l) (sn ×ˢ sk) c) -/ exact sum_congr rfl fun a ha => by rw [real_inner_smul_left, real_inner_comm, rv_bv, if_pos ⟨rfl, sub ha⟩]
  have a8 : ∑ a ∈ sn ×ˢ sk \ PS l, (spar l 2 * a.1 + sCQ l) * c a ^ 2 ≤ ∑ a ∈ sn ×ˢ sk \ PS l, sth * eps (ll l) a * c a ^ 2 := sum_le_sum fun a ha => by
    --> a : ℕ × ℤ;  ha : a ∈ sn ×ˢ sk \ PS l
    --> ⊢ (spar l 2 * ↑a.1 + sCQ l) * c a ^ 2 ≤ sth * eps (ll l) a * c a ^ 2
    refine mul_le_mul_of_nonneg_right ?_ (sq_nonneg _)
    --> ⊢ spar l 2 * ↑a.1 + sCQ l ≤ sth * eps (ll l) a
    rw [eps, show NN (ll l) a.1 = a.1 + (sLN - l) by unfold NN ll; omega, Nat.cast_add]
    --> ⊢ spar l 2 * ↑a.1 + sCQ l ≤ sth * (1500 * (↑a.1 + ↑(sLN - l)) + (↑a.2 * dk) ^ 2 / 2)
    have : sPN l ≤ a.1 ∨ (sPK l : ℤ) + 1 ≤ |a.2| := by have := (mem_sdiff.1 ha).2; simp only [PS, mem_product, mem_range, mem_Icc] at this; rw [le_abs]; /-> this : ¬(a.1 < sPN l ∧ -↑(sPK l) ≤ a.2 ∧ a.2 ≤ ↑(sPK l))  ⊢ sPN l ≤ a.1 ∨ ↑(sPK l) + 1 ≤ a.2 ∨ ↑(sPK l) + 1 ≤ -a.2 -/ omega
    rcases this with h | h
    --> h : sPN l ≤ a.1
    · linarith [mul_le_mul_of_nonneg_left (Nat.cast_le.2 h) (sub_nonneg.2 p3), mul_nonneg th (sq_nonneg (a.2 * dk))]
    --> h : ↑(sPK l) + 1 ≤ |a.2|
    · have : (((sPK l : ℝ) + 1) * sdk) ^ 2 ≤ (a.2 * dk) ^ 2 := by
        rw [mul_pow, mul_pow, ← sq_abs (a.2 : ℝ)]; /-> ⊢ (↑(sPK l) + 1) ^ 2 * sdk ^ 2 ≤ |↑a.2| ^ 2 * dk ^ 2 -/ exact mul_le_mul_of_nonneg_right (pow_le_pow_left₀ (by positivity) (mod_cast h) 2) (sq_nonneg _)
      linarith [mul_le_mul_of_nonneg_left this th, mul_le_mul_of_nonneg_right p3 a.1.cast_nonneg]
  rw [sum_congr rfl fun _ _ => add_mul _ _ _, sum_add_distrib, ← mul_sum] at a5 a8
  --> a5 : … ≤ ∑ x ∈ sn ×ˢ sk \ PS l, spar l 2 * ↑x.1 * c x ^ 2 + … * ∑ i ∈ sn ×ˢ sk \ PS l, c i ^ 2
  --> a8 : ∑ x ∈ sn ×ˢ sk \ PS l, spar l 2 * ↑x.1 * c x ^ 2 + sCQ l * ∑ i ∈ sn ×ˢ sk \ PS l, c i ^ 2 ≤ …
  simp only [sub_mul, sum_sub_distrib, ← mul_sum] at P
  rw [QQ, rv_sq, ← sum_sdiff sub, ← sum_sdiff sub]; simp only [sCQ, ← sum_mul] at a8
  --> a8 : … + (sgp 0 + (1 + 1 / spar l 0) * sSM + spar l 1 + sCW (1 / (↑(dst l sLN) + 1 / 2)) (spar l 2) + ∑ x ∈ range (sNB + 1), (∑ i ∈ range (svJ x), sl1 x i) * (1 + ∑ n ∈ range (sPN l), Real.exp (sln l x n))) * ∑ i ∈ sn ×ˢ sk \ PS l, c i ^ 2 ≤ …
  --> ⊢ (long)
  linarith
end Be
end
end

-- Module Cx
section
set_option maxHeartbeats 300000
set_option autoImplicit false
noncomputable section
namespace Be.Cx
open ComplexConjugate QM.FockSpace
section
variable {X : Type} [MeasureSpace X] [SigmaFinite (volume : Measure X)] {f u v : X → ℂ} {n : ℕ}
def CT (u : X → ℂ) : Prop := CB u ∧ Integrable u
theorem bre (h : CB f) : Bounded fun x => (f x).re :=
  ⟨Complex.measurable_re.comp h.1, h.2.imp fun _ h x => (Complex.abs_re_le_norm _).trans (h x)⟩
theorem bim (h : CB f) : Bounded fun x => (f x).im :=
  ⟨Complex.measurable_im.comp h.1, h.2.imp fun _ h x => (Complex.abs_im_le_norm _).trans (h x)⟩
theorem CT.re (h : CT f) : Tame fun x => (f x).re := ⟨bre h.1, h.2.re⟩
theorem CT.im (h : CT f) : Tame fun x => (f x).im := ⟨bim h.1, h.2.im⟩
theorem CT.mul (hu : CT u) (h : CB f) : CT fun x => f x * u x := ⟨h.mul hu.1, h.int hu.2⟩
theorem CT.cj (hu : CT u) : CT fun x => conj (u x) :=
  ⟨hu.1.cj, Complex.conjCLE.toContinuousLinearMap.integrable_comp hu.2⟩
abbrev CF (X : Type) [MeasureSpace X] := WithLp 2 (Vec X × Vec X)
instance : InnerProductSpace ℝ (CF X) where
  inner a b := inner ℝ a.fst b.fst + inner ℝ a.snd b.snd
  norm_sq_eq_re_inner a := by simp [WithLp.prod_norm_sq_eq_of_L2]
  conj_inner_symm a b := by simp [real_inner_comm]
  add_left a b c := by simp [inner_add_left]; /-> ⊢ inner ℝ (WithLp.fst a) (WithLp.fst c) + inner ℝ (WithLp.fst b) (WithLp.fst c) + (inner ℝ (WithLp.snd a) (WithLp.snd c) + inner ℝ (WithLp.snd b) (WithLp.snd c)) = inner ℝ (WithLp.fst a) (WithLp.fst c) + inner ℝ (WithLp.snd a) (WithLp.snd c) + (inner ℝ (WithLp.fst b) (WithLp.fst c) + inner ℝ (WithLp.snd b) (WithLp.snd c)) -/ ring
  smul_left a b r := by simp [real_inner_smul_left]; /-> ⊢ r * inner ℝ (WithLp.fst a) (WithLp.fst b) + r * inner ℝ (WithLp.snd a) (WithLp.snd b) = r * (inner ℝ (WithLp.fst a) (WithLp.fst b) + inner ℝ (WithLp.snd a) (WithLp.snd b)) -/ ring
theorem cext {a b : CF X} (h : a.fst = b.fst) (k : a.snd = b.snd) : a = b :=
  WithLp.ofLp_injective 2 (Prod.ext h k)
def cx (A B : Module.End ℝ (Vec X)) : Module.End ℝ (CF X) where
  toFun a := WithLp.toLp 2 (A a.fst - B a.snd, B a.fst + A a.snd)
  map_add' a b := by apply cext <;> simp <;> abel
  map_smul' c a := by apply cext <;> simp [smul_sub]
@[simp] theorem cx_fst (A B) (a : CF X) : (cx A B a).fst = A a.fst - B a.snd := rfl
@[simp] theorem cx_snd (A B) (a : CF X) : (cx A B a).snd = B a.fst + A a.snd := rfl
theorem cinner (a b : CF X) : inner ℝ a b = inner ℝ a.fst b.fst + inner ℝ a.snd b.snd := rfl
def cre (u : X → ℂ) := cx (add fun x => (u x).re) (add fun x => (u x).im)
def ann (u : X → ℂ) := cx (remove fun x => (u x).re) (-remove fun x => (u x).im)
def tot (u : X → ℂ) := cx (total fun x => (u x).re) (total fun x => (u x).im)
theorem adj (a b : CF X) : inner ℝ (cre u a) b = inner ℝ a (ann u b) := by
  simp only [cinner, cre, ann, cx_fst, cx_snd, inner_sub_left, inner_add_left, inner_add_right,
    inner_sub_right, inner_add, LinearMap.neg_apply, inner_neg_right]; ring
theorem aa (a : CF X) : ann u (ann v a) = -ann v (ann u a) := by
  apply cext <;> simp [ann, remove_remove _ (fun x => (u x).re), remove_remove _ (fun x => (u x).im)] <;> abel
theorem cc (a : CF X) : cre u (cre v a) = -cre v (cre u a) := by
  apply cext <;> simp [cre, add_add _ (fun x => (u x).re), add_add _ (fun x => (u x).im)] <;> abel
theorem int_parts (hu : CT u) (hv : CB v) : ∫ x, conj (u x) * v x =
    ⟨(∫ x, (u x).re * (v x).re) + ∫ x, (u x).im * (v x).im, (∫ x, (u x).re * (v x).im) - ∫ x, (u x).im * (v x).re⟩ := by
  have i : Integrable fun x => conj (u x) * v x := by simpa [mul_comm] using hv.int hu.cj.2
  apply Complex.ext
  --> ⊢ (∫ (x : X), (starRingEnd ℂ) (u x) * v x).re = ….re
  · refine (integral_re i).symm.trans ?_
    --> ⊢ ∫ (x : X), RCLike.re ((starRingEnd ℂ) (u x) * v x) = …
    simp [integral_add (hu.re.mul (bre hv)).2 (hu.im.mul (bim hv)).2]
  --> ⊢ (∫ (x : X), (starRingEnd ℂ) (u x) * v x).im = ….im
  · refine (integral_im i).symm.trans ?_
    --> ⊢ ∫ (x : X), RCLike.im ((starRingEnd ℂ) (u x) * v x) = …
    simp [← sub_eq_add_neg, integral_sub (hu.re.mul (bim hv)).2 (hu.im.mul (bre hv)).2]
theorem ac (hu : CT u) (hv : CT v) {r : ℝ} (h : ∫ x, conj (u x) * v x = r) (a : CF X) :
    ann u (cre v a) = r • a - cre v (ann u a) := by
  rw [int_parts hu hv.1, Complex.ext_iff] at h
  --> h : { re := (∫ (x : X), (u x).re * (v x).re) + ∫ (x : X), (u x).im * (v x).im, im := (∫ (x : X), (u x).re * (v x).im) - ∫ (x : X), (u x).im * (v x).re }.re = (↑r).re ∧ { re := (∫ (x : X), (u x).re * (v x).re) + ∫ (x : X), (u x).im * (v x).im, im := (∫ (x : X), (u x).re * (v x).im) - ∫ (x : X), (u x).im * (v x).re }.im = (↑r).im
  simp only [Complex.ofReal_re, Complex.ofReal_im, sub_eq_zero] at h
  --> h : … = r ∧ ∫ (x : X), (u x).re * (v x).im = ∫ (x : X), (u x).im * (v x).re
  apply cext <;> simp [ann, cre, remove_add _ hv.re hu.re, remove_add _ hv.re hu.im,
    remove_add _ hv.im hu.re, remove_add _ hv.im hu.im, ← h.1, h.2] <;> module
theorem lin2 {f g : X → ℝ} (hf : Tame f) (hg : Tame g) (a : Vec X) :
    (add (fun x => f x + g x) a = add f a + add g a ∧ add (fun x => f x - g x) a = add f a - add g a) ∧
    remove (fun x => f x + g x) a = remove f a + remove g a ∧ remove (fun x => f x - g x) a = remove f a - remove g a := by
  have t : ∀ i ∈ Finset.univ, Tame (![f, g] i) := by simp [Fin.forall_fin_two, hf, hg]
  refine ⟨⟨?_, ?_⟩, ?_, ?_⟩
  --> ⊢ (add fun x => f x + g x) a = (add f) a + (add g) a
  · simpa using add_sum a t ![1, 1]
  --> ⊢ (add fun x => f x - g x) a = (add f) a - (add g) a
  · simpa [sub_eq_add_neg] using add_sum a t ![1, -1]
  --> ⊢ (remove fun x => f x + g x) a = (remove f) a + (remove g) a
  · simpa using remove_sum a t ![1, 1]
  --> ⊢ (remove fun x => f x - g x) a = (remove f) a - (remove g) a
  · simpa [sub_eq_add_neg] using remove_sum a t ![1, -1]
theorem tot_cre (hf : CB f) (hu : CT u) (a : CF X) :
    tot f (cre u a) = cre u (tot f a) + cre (fun x => f x * u x) a := by
  have h1 := lin2 ((bre hf).mul_tame hu.re) ((bim hf).mul_tame hu.im)
  have h2 := lin2 ((bre hf).mul_tame hu.im) ((bim hf).mul_tame hu.re)
  apply cext <;> simp [tot, cre, total_add _ (bre hf) hu.re, total_add _ (bre hf) hu.im,
    total_add _ (bim hf) hu.re, total_add _ (bim hf) hu.im, h1, h2] <;> abel
theorem tot_ann (hf : CB f) (hu : CT u) (a : CF X) :
    tot f (ann u a) = ann u (tot f a) - ann (fun x => conj (f x) * u x) a := by
  have h1 := lin2 ((bre hf).mul_tame hu.re) ((bim hf).mul_tame hu.im)
  have h2 := lin2 ((bre hf).mul_tame hu.im) ((bim hf).mul_tame hu.re)
  apply cext <;> simp [tot, ann, total_remove _ (bre hf) hu.re, total_remove _ (bre hf) hu.im,
    total_remove _ (bim hf) hu.re, total_remove _ (bim hf) hu.im, h1, h2, ← sub_eq_add_neg] <;> abel
def cp (a : CF X) (n : ℕ) (z : Fin n → X) : ℂ := ⟨a.fst.part n z, a.snd.part n z⟩
theorem cp_cb (a : CF X) (n) : CB (cp a n) := by
  have k (b : Vec X) : CB fun z => (b.part n z : ℂ) :=
    ⟨Complex.measurable_ofReal.comp (b.tame n).1.1, by simpa using (b.tame n).1.2⟩
  convert (k a.fst).add ((k a.snd).mul (.const Complex.I)) using 1
  --> ⊢ cp a n = fun x => ↑((WithLp.fst a).part n x) + ↑((WithLp.snd a).part n x) * Complex.I
  ext z; /-> z : Fin n → X  ⊢ cp a n z = ↑((WithLp.fst a).part n z) + ↑((WithLp.snd a).part n z) * Complex.I -/ exact Complex.mk_eq_add_mul_I _ _
theorem cp_ann (hu : CT u) (a : CF X) (z) : cp (ann u a) n z = ∫ y, conj (u y) * cp a (n + 1) (Fin.cons y z) := by
  rw [int_parts hu ((cp_cb a _).comp (preserving_cons.measurable.comp (measurable_prodMk_right (y := z))) :
    CB fun y => cp a (n + 1) (Fin.cons y z))]
  --> ⊢ cp ((ann u) a) n z = { re := (∫ (x : X), (u x).re * (cp a (n + 1) (Fin.cons x z)).re) + ∫ (x : X), (u x).im * (cp a (n + 1) (Fin.cons x z)).im, im := (∫ (x : X), (u x).re * (cp a (n + 1) (Fin.cons x z)).im) - ∫ (x : X), (u x).im * (cp a (n + 1) (Fin.cons x z)).re }
  simp [cp, ann, part_remove _ hu.re, part_remove _ hu.im, lower]; /-> ⊢ (-∫ (y : X), (u y).im * (WithLp.fst a).part (n + 1) (Fin.cons y z)) + ∫ (y : X), (u y).re * (WithLp.snd a).part (n + 1) (Fin.cons y z) = (∫ (y : X), (u y).re * (WithLp.snd a).part (n + 1) (Fin.cons y z)) - ∫ (y : X), (u y).im * (WithLp.fst a).part (n + 1) (Fin.cons y z) -/ ring
theorem cp_tot (hf : CB f) (a : CF X) (z) : cp (tot f a) n z = (∑ j, f (z j)) * cp a n z := by
  apply Complex.ext <;> simp [cp, tot, part_total _ (bre hf), part_total _ (bim hf), add_comm]
theorem cp_sub (a b : CF X) (c : ℝ) (z) : cp (a - c • b) n z = cp a n z - c * cp b n z := by
  apply Complex.ext <;> simp [cp]
theorem cp_int (a b : CF X) (n) : Integrable fun z => (conj (cp a n z) * cp b n z).re := by
  simpa [cp] using (((a.fst.tame n).mul (b.fst.tame n).1).add ((a.snd.tame n).mul (b.snd.tame n).1)).2
theorem inner_tsum (a b : CF X) :
    inner ℝ a b = ∑' n, (∫ z, (conj (cp a n z) * cp b n z).re) / n.factorial := by
  rw [cinner, inner_eq, inner_eq, ← (summable_pairing _ _).tsum_add (summable_pairing _ _)]
  --> ⊢ ∑' (b_1 : ℕ), (pairing (WithLp.fst a) (WithLp.fst b) b_1 + pairing (WithLp.snd a) (WithLp.snd b) b_1) = …
  congr 1; ext n
  --> n : ℕ  ⊢ pairing (WithLp.fst a) (WithLp.fst b) n + pairing (WithLp.snd a) (WithLp.snd b) n = …
  simp [pairing, cp, integral_add ((a.fst.tame n).mul (b.fst.tame n).1).2 ((a.snd.tame n).mul (b.snd.tame n).1).2, add_div]
theorem inner_congr {a b c d : CF X} (h : ∀ n z, (conj (cp a n z) * cp b n z).re = (conj (cp c n z) * cp d n z).re) :
    inner ℝ a b = inner ℝ c d := by simp only [inner_tsum, h]
theorem tot_adj (hf : CB f) (a b : CF X) : inner ℝ (tot f a) b = inner ℝ a (tot (fun x => conj (f x)) b) := by
  simp only [inner_tsum, cp_tot hf, cp_tot hf.cj, map_mul, map_sum, mul_assoc, mul_left_comm]
theorem inner_one (n) (a b : CF X) (h : ∀ m ≠ n, ∀ z, cp a m z = 0) :
    inner ℝ a b = (∫ z, (conj (cp a n z) * cp b n z).re) / n.factorial := by
  rw [inner_tsum, tsum_eq_single n]; intro m hm; /-> m : ℕ;  hm : m ≠ n  ⊢ (∫ (z : Fin m → X), ((starRingEnd ℂ) (cp a m z) * cp b m z).re) / ↑m.factorial = 0 -/ simp [h m hm]
theorem exists_st {ψ : (Fin n → X) → ℂ} (h : CT ψ) (ha : ∀ (σ : Equiv.Perm (Fin n)) z, ψ (z ∘ σ) = parity σ * ψ z) :
    ∃ a : CF X, (∀ m ≠ n, ∀ z, cp a m z = 0) ∧ ∀ z, cp a n z = ψ z := by
  have k {u : (Fin n → X) → ℝ} (h : Tame u) (ha : QM.FockSpace.Anti u) : ∃ a : Vec X, a.part = Pi.single n u :=
    ⟨.mk (Pi.single n u) (fun m => by
        --> u : (Fin n → X) → ℝ;  h : Tame u;  ha : QM.FockSpace.Anti u;  m : ℕ
        --> ⊢ Tame (Pi.single n u m) ∧ QM.FockSpace.Anti (Pi.single n u m)
        rcases eq_or_ne m n with e | e
        --> e : m = n
        · rw [e, Pi.single_eq_same]; /-> ⊢ Tame u ∧ QM.FockSpace.Anti u -/ exact ⟨h, ha⟩
        --> e : m ≠ n
        · simp [e, Tame.zero, QM.FockSpace.Anti]) ⟨n + 1, fun m hm => Pi.single_eq_of_ne (by omega) _⟩, rfl⟩
  obtain ⟨a, e⟩ := k h.re fun σ z => by simp [ha]
  --> a : Vec X;  e : a.part = Pi.single n fun x => (ψ x).re
  obtain ⟨b, e'⟩ := k h.im fun σ z => by simp [ha]
  --> b : Vec X;  e' : b.part = Pi.single n fun x => (ψ x).im
  exact ⟨.toLp 2 (a, b), fun m hm z => by simp [cp, e, e', hm]; rfl, fun z => by simp [cp, e, e']⟩
end

scoped instance : MeasureSpace Bool := ⟨.count⟩
scoped instance : SigmaFinite (volume : Measure Bool) := inferInstanceAs (SigmaFinite Measure.count)
scoped instance : IsFiniteMeasure (volume : Measure Bool) := inferInstanceAs (IsFiniteMeasure Measure.count)
theorem vol1 (b : Bool) : volume ({b} : Set Bool) = 1 := Measure.count_singleton b
variable {Y : Type} [MeasureSpace Y] [SigmaFinite (volume : Measure Y)] {n : ℕ}
theorem int_lab {L E : Type} [NormedAddCommGroup E] [NormedSpace ℝ E] [CompleteSpace E] [MeasureSpace L] [Fintype L]
    [MeasurableSingletonClass L] [IsFiniteMeasure (volume : Measure L)] (h : ∀ l : L, volume ({l} : Set L) = 1)
    {G : L × Y → E} (hG : Integrable G) : Integrable (fun x => ∑ s, G (s, x)) ∧ ∫ z, G z = ∫ x, ∑ s, G (s, x) := by
  have e (x) : ∫ s, G (s, x) = ∑ s, G (s, x) := by
    rw [integral_fintype (.of_finite)]; /-> ⊢ ∑ x_1, volume.real {x_1} • G (x_1, x) = ∑ s, G (s, x) -/ simp [Measure.real, h]
  simp only [← e]
  --> ⊢ Integrable (fun x => ∫ (s : L), G (s, x)) volume ∧ ∫ (z : L × Y), G z = ∫ (x : Y) (s : L), G (s, x)
  exact ⟨hG.integral_prod_right, integral_prod_symm _ hG⟩
theorem int_labs {G : (Fin n → Bool × Y) → ℝ} (hG : Integrable G) :
    Integrable (fun x : Fin n → Y => ∑ s : Fin n → Bool, G fun i => (s i, x i)) ∧
    ∫ z, G z = ∫ x : Fin n → Y, ∑ s : Fin n → Bool, G fun i => (s i, x i) := by
  have p := (volume_measurePreserving_arrowProdEquivProdArrow Bool Y (Fin n)).symm
  --> p : MeasurePreserving (⇑(MeasurableEquiv.arrowProdEquivProdArrow Bool Y (Fin n)).symm) volume volume
  rw [← p.integral_comp']
  --> ⊢ … ∧ ∫ (x : (Fin n → Bool) × (Fin n → Y)), G ((MeasurableEquiv.arrowProdEquivProdArrow Bool Y (Fin n)).symm x) ∂volume = …
  exact int_lab (fun l => by simp [← Set.univ_pi_singleton, volume_pi_pi, vol1]) (p.integrable_comp_of_integrable hG)
theorem sum_labs (w : Fin n → Bool → ℝ) (h : ∀ i, w i true + w i false = 1) : ∑ s : Fin n → Bool, ∏ i, w i (s i) = 1 := by
  rw [← Fintype.prod_sum]; /-> ⊢ ∏ i, ∑ j, w i j = 1 -/ simp [h]
theorem sum_labs1 (w : Fin n → Bool → ℝ) (h : ∀ i, w i true + w i false = 1) (j) (v : Bool → ℝ) :
    ∑ s : Fin n → Bool, (∏ i, w i (s i)) * v (s j) = w j true * v true + w j false * v false := by
  have := Fintype.prod_sum fun i b => w i b * if i = j then v b else 1
  --> this : (∏ i, ∑ j_1, w i j_1 * if i = j then v j_1 else 1) = ∑ x, ∏ i, w i (x i) * if i = j then v (x i) else 1
  simp only [Finset.prod_mul_distrib, Finset.prod_ite_eq', Finset.mem_univ, if_true] at this
  --> this : (∏ i, ∑ j_1, w i j_1 * if i = j then v j_1 else 1) = ∑ x, (∏ x_1, w x_1 (x x_1)) * v (x j)
  rw [← this, Finset.prod_eq_single j] <;> simp +contextual [h]

def LfU {H : Type} (U : (Fin n → Y) → H) (q : H → ℝ) (Q : ℝ) := Integrable (fun z => q (U z)) ∧ (n + 1) * ∫ z, q (U z) = Q
theorem LfU.sub {H : Type} {U : (Fin n → Y) → H} {q r s : H → ℝ} {Q R S : ℝ} (a : LfU U q Q) (b : LfU U r R) (e : ∀ u, s u = q u - r u) (f : S = Q - R) :
    LfU U s S := by
  rw [funext e, f]; /-> ⊢ LfU U (fun x => q x - r x) (Q - R) -/ exact ⟨a.1.sub b.1, by rw [integral_sub a.1 b.1, mul_sub, a.2, b.2]⟩
theorem exists_model {S : Set Y} (hS : MeasurableSet S) (c : Bool → Y → ℝ) (hm : ∀ b, Measurable (c b))
    (h1 : ∀ y, c true y ^ 2 + c false y ^ 2 = 1) {ψ : (Fin (n + 1) → Y) → ℂ} (hψ : CT ψ)
    (ha : ∀ (σ : Equiv.Perm (Fin (n + 1))) z, ψ (z ∘ σ) = parity σ * ψ z) (hn : ∫ x, ‖ψ x‖ ^ 2 = 1)
    (U : (Fin n → Y) → Lp ℂ 2 (volume.restrict S))
    (hU : ∀ z, U z =ᵐ[volume.restrict S] fun y => c true y * ψ (Fin.cons y z)) :
    ∃ m : Model (volume.restrict S) (CF (Bool × Y)),
      (∀ q Q, m.Lf q Q → Integrable (fun z => q (U z)) ∧ (n + 1) * ∫ z, q (U z) = Q) ∧
      ∀ f (d : ℝ), CB f → let G := fun x : Fin (n + 1) → Y => ∑ s : Fin (n + 1) → Bool,
          (∏ i, c (s i) (x i) ^ 2) * (‖(∑ i, if s i then f (x i) else 0) - d‖ ^ 2 * ‖ψ x‖ ^ 2)
        Integrable G ∧ inner ℝ (m.F f d) (m.F f d) = ∫ x, G x := by
  classical
  have hc : CB fun p : Bool × Y => (c p.1 p.2 : ℂ) := by
    refine ⟨Complex.measurable_ofReal.comp (measurable_from_prod_countable_right hm), 1, fun ⟨b, y⟩ => ?_⟩
    --> x✝ : Bool × Y;  b : Bool;  y : Y  ⊢ ‖↑(c (b, y).1 (b, y).2)‖ ≤ 1
    rw [Complex.norm_real, Real.norm_eq_abs, ← sq_le_one_iff_abs_le_one]
    --> ⊢ c (b, y).1 (b, y).2 ^ 2 ≤ 1
    cases b <;> nlinarith [h1 y, sq_nonneg (c true y), sq_nonneg (c false y)]
  obtain ⟨k, hk⟩ : ∃ k : ℝ, k ^ 2 = (n + 1).factorial := ⟨_, Real.sq_sqrt (by positivity)⟩
  have hT : CT fun z : Fin (n + 1) → Bool × Y => ψ fun i => (z i).2 :=
    ⟨hψ.1.comp (by fun_prop), (volume_measurePreserving_arrowProdEquivProdArrow Bool Y (Fin (n + 1))).integrable_comp_of_integrable
      (hψ.2.comp_snd volume)⟩
  obtain ⟨Ψ, z0, zn⟩ := exists_st (hT.mul ((CB.const (k : ℂ)).mul (CB.prod (s := .univ) fun i _ => hc.comp (measurable_pi_apply i))))
    (fun σ z => by
      --> σ : Equiv.Perm (Fin (n + 1));  z : Fin (n + 1) → Bool × Y
      --> ⊢ ((↑k * ∏ i, ↑(c ((z ∘ ⇑σ) i).1 ((z ∘ ⇑σ) i).2)) * ψ fun i => ((z ∘ ⇑σ) i).2) = ↑(parity σ) * ((↑k * ∏ i, ↑(c (z i).1 (z i).2)) * ψ fun i => (z i).2)
      have := ha σ fun i => (z i).2
      --> this : ψ ((fun i => (z i).2) ∘ ⇑σ) = ↑(parity σ) * ψ fun i => (z i).2
      simp only [Function.comp_def] at this ⊢
      --> this : (ψ fun x => (z (σ x)).2) = ↑(parity σ) * ψ fun i => (z i).2
      --> ⊢ ((↑k * ∏ x, ↑(c (z (σ x)).1 (z (σ x)).2)) * ψ fun i => (z (σ i)).2) = …
      rw [this, Equiv.prod_comp σ fun i => (c (z i).1 (z i).2 : ℂ)]; /-> ⊢ (↑k * ∏ i, ↑(c (z i).1 (z i).2)) * (↑(parity σ) * ψ fun i => (z i).2) = … -/ ring)
  --> Ψ : CF (Bool × Y);  z0 : ∀ (m : ℕ), m ≠ n + 1 → ∀ (z : Fin m → Bool × Y), cp Ψ m z = 0
  --> zn : ∀ (z : Fin (n + 1) → Bool × Y), cp Ψ (n + 1) z = (↑k * ∏ i, ↑(c (z i).1 (z i).2)) * ψ fun i => (z i).2
  let tg (f : Y → ℂ) (p : Bool × Y) : ℂ := if p.1 then f p.2 else 0
  have tgb {f} (h : CB f) : CB (tg f) := by
    convert (CB.comp (f := fun b : Bool => if b then (1:ℂ) else 0) ⟨.of_discrete, 1, by simp⟩ measurable_fst).mul (h.comp measurable_snd) using 1
    --> ⊢ tg f = fun x => (if x.1 = true then 1 else 0) * f x.2
    ext p; /-> p : Bool × Y  ⊢ tg f p = (if p.1 = true then 1 else 0) * f p.2 -/ simp [tg]
  have tgc (f : Y → ℂ) : tg (fun x => conj (f x)) = fun p => conj (tg f p) := by
    ext p; simp only [tg]; /-> p : Bool × Y  ⊢ (if p.1 = true then (starRingEnd ℂ) (f p.2) else 0) = (starRingEnd ℂ) (if p.1 = true then f p.2 else 0) -/ split <;> simp
  have tgt {f} (h : CB f) (i : Integrable f (volume.restrict S)) : CT (tg (S.indicator f)) := by
    have b := tgb (f := S.indicator f) ⟨h.1.indicator hS, h.2.imp fun C h x => (norm_indicator_le_norm_self _ _).trans (h x)⟩
    --> b : CB (tg (S.indicator f))
    refine ⟨b, (((integrable_indicator_iff hS).2 i).comp_snd volume).mono b.1.aestronglyMeasurable (.of_forall fun p => ?_)⟩
    --> p : Bool × Y  ⊢ ‖tg (S.indicator f) p‖ ≤ ‖S.indicator f p.2‖
    simp only [tg]; /-> ⊢ ‖if p.1 = true then S.indicator f p.2 else 0‖ ≤ ‖S.indicator f p.2‖ -/ split <;> simp
  have tgm (f g : Y → ℂ) : (fun p => tg f p * tg (S.indicator g) p) = tg (S.indicator fun x => f x * g x) := by
    ext p; simp only [tg, Set.indicator_apply]; /-> p : Bool × Y  ⊢ ((if p.1 = true then f p.2 else 0) * if p.1 = true then if p.2 ∈ S then g p.2 else 0 else 0) = if p.1 = true then if p.2 ∈ S then f p.2 * g p.2 else 0 else 0 -/ split_ifs <;> simp
  have tgi {f} (h : CB f) (i : Integrable f (volume.restrict S)) {G} (hG : CB G) :
      ∫ p, conj (tg (S.indicator f) p) * G p = ∫ y in S, conj (f y) * G (true, y) := by
    rw [(int_lab vol1 (by simpa [mul_comm] using hG.int (tgt h i).cj.2)).2, ← integral_indicator hS]
    --> ⊢ ∫ (x : Y), ∑ s, (starRingEnd ℂ) (tg (S.indicator f) (s, x)) * G (s, x) = ∫ (x : Y), S.indicator (fun y => (starRingEnd ℂ) (f y) * G (true, y)) x
    congr 1; ext y; /-> y : Y  ⊢ ∑ s, (starRingEnd ℂ) (tg (S.indicator f) (s, y)) * G (s, y) = S.indicator … y -/ by_cases hy : y ∈ S <;> simp [tg, hy]
  have lfa {q r : Lp ℂ 2 (volume.restrict S) → ℝ} {Q R : ℝ} (a : LfU U q Q) (b : LfU U r R) : LfU U (fun u => q u + r u) (Q + R) :=
    ⟨a.1.add b.1, by rw [integral_add a.1 b.1, mul_add, a.2, b.2]⟩
  have lfm {q : Lp ℂ 2 (volume.restrict S) → ℝ} {Q : ℝ} (t : ℝ) (a : LfU U q Q) : LfU U (fun u => t * q u) (t * Q) :=
    ⟨a.1.const_mul t, by rw [integral_const_mul, mul_left_comm, a.2]⟩
  have low {f} {h : Lp ℂ 2 (volume.restrict S)} (H : CB f ∧ Integrable f (volume.restrict S) ∧ h =ᵐ[volume.restrict S] f) (z) :
      cp (ann (tg (S.indicator f)) Ψ) n z = (k * ∏ i, c (z i).1 (z i).2 : ℝ) * inner ℂ h (U fun i => (z i).2) := by
    rw [cp_ann (tgt H.1 H.2.1), tgi H.1 H.2.1 ((cp_cb Ψ _).comp (preserving_cons.measurable.comp (measurable_prodMk_right (y := z))) :
      CB fun y => cp Ψ (n + 1) (Fin.cons y z)), inner_ae H.2.2 (hU _), ← integral_const_mul]
    --> ⊢ ∫ (y : Y) in S, (starRingEnd ℂ) (f y) * cp Ψ (n + 1) (Fin.cons (true, y) z) = ∫ (a : Y) in S, ↑(k * ∏ i, c (z i).1 (z i).2) * ((starRingEnd ℂ) (f a) * (↑(c true a) * ψ (Fin.cons a fun i => (z i).2)))
    congr 1; ext y
    --> y : Y
    --> ⊢ … = ↑(k * ∏ i, c (z i).1 (z i).2) * ((starRingEnd ℂ) (f y) * (↑(c true y) * ψ (Fin.cons y fun i => (z i).2)))
    have : (fun i => ((Fin.cons (true, y) z : Fin (n + 1) → Bool × Y) i).2) = Fin.cons y fun i => (z i).2 :=
      funext (Fin.cases (by simp) (by simp))
    rw [zn, this, Fin.prod_univ_succ]; simp; /-> ⊢ (starRingEnd ℂ) (f y) * (↑k * (↑(c true y) * ∏ x, ↑(c (z x).1 (z x).2)) * ψ (Fin.cons y fun i => (z i).2)) = (↑k * ∏ x, ↑(c (z x).1 (z x).2)) * … -/ ring
  have gm {f g} {h p : Lp ℂ 2 (volume.restrict S)} (H : CB f ∧ Integrable f (volume.restrict S) ∧ h =ᵐ[volume.restrict S] f)
      (P : CB g ∧ Integrable g (volume.restrict S) ∧ p =ᵐ[volume.restrict S] g) :
      LfU U (gam h p) (inner ℝ (ann (tg (S.indicator f)) Ψ) (ann (tg (S.indicator g)) Ψ)) := by
    rw [inner_one n _ _ fun m hm z => by simp [cp_ann (tgt H.1 H.2.1), z0 (m + 1) (by omega)]]
    --> ⊢ LfU U (gam h p) ((∫ (z : Fin n → Bool × Y), ((starRingEnd ℂ) (cp ((ann (tg (S.indicator f))) Ψ) n z) * cp ((ann (tg (S.indicator g))) Ψ) n z).re) / ↑n.factorial)
    have I := int_labs (cp_int (ann (tg (S.indicator f)) Ψ) (ann (tg (S.indicator g)) Ψ) n)
    have e (t : ℝ) (u) : (conj (t * inner ℂ h u) * (t * inner ℂ p u)).re = t ^ 2 * gam h p u := by
      rw [gam, ← Complex.re_ofReal_mul, map_mul, Complex.conj_ofReal]; congr 1; push_cast; /-> ⊢ ↑t * (starRingEnd ℂ) (inner ℂ h u) * (↑t * inner ℂ p u) = ↑t ^ 2 * ((starRingEnd ℂ) (inner ℂ h u) * inner ℂ p u) -/ ring
    rw [I.2]; replace I := I.1
    --> I : Integrable (fun x => ∑ s, ((starRingEnd ℂ) (cp ((ann (tg (S.indicator f))) Ψ) n fun i => (s i, x i)) * cp ((ann (tg (S.indicator g))) Ψ) n fun i => (s i, x i)).re) volume
    --> ⊢ LfU U (gam h p) ((∫ (x : Fin n → Y), ∑ s, ((starRingEnd ℂ) (cp ((ann (tg (S.indicator f))) Ψ) n fun i => (s i, x i)) * cp ((ann (tg (S.indicator g))) Ψ) n fun i => (s i, x i)).re) / ↑n.factorial)
    simp only [low H, low P, e, mul_pow, ← Finset.prod_pow, ← Finset.sum_mul, ← Finset.mul_sum,
      fun x : Fin n → Y => sum_labs (fun i b => c b (x i) ^ 2) fun i => h1 _, mul_one, hk] at I ⊢
    --> I : Integrable (fun x => ↑(n + 1).factorial * gam h p (U fun i => x i)) volume
    --> ⊢ LfU U (gam h p) ((∫ (x : Fin n → Y), ↑(n + 1).factorial * gam h p (U fun i => x i)) / ↑n.factorial)
    refine ⟨(integrable_const_mul_iff (IsUnit.mk0 _ (by positivity)) _).1 I, ?_⟩
    --> ⊢ (↑n + 1) * ∫ (z : Fin n → Y), gam h p (U z) = … / ↑n.factorial
    rw [integral_const_mul, Nat.factorial_succ]; push_cast; /-> ⊢ … = ((↑n + 1) * ↑n.factorial * ∫ (a : Fin n → Y), gam h p (U fun i => a i)) / ↑n.factorial -/ field_simp
  have ex (h : Lp ℂ 2 (volume.restrict S)) : ∃ f, Nice h → CB f ∧ Integrable f (volume.restrict S) ∧ h =ᵐ[volume.restrict S] f := by
    by_cases H : Nice h
    --> H : Nice h
    · exact ⟨_, fun _ => H.choose_spec⟩
    --> H : ¬Nice h
    · exact ⟨0, fun k => absurd k H⟩
  choose rep hr using ex
  --> rep : ↥(Lp ℂ 2 (volume.restrict S)) → Y → ℂ
  --> hr : ∀ (h : ↥(Lp ℂ 2 (volume.restrict S))), Nice h → CB (rep h) ∧ Integrable (rep h) (volume.restrict S) ∧ ↑↑h =ᵐ[volume.restrict S] rep h
  obtain ⟨F, hF⟩ : ∃ F : (Y → ℂ) → ℝ → CF (Bool × Y), ∀ f d, F f d = tot (tg f) Ψ - d • Ψ := ⟨_, fun _ _ => rfl⟩
  have cpF {f} (h : CB f) (d m z) : cp (F f d) m z = (∑ i, tg f (z i) - d) * cp Ψ m z := by
    simp only [hF, cp_sub, cp_tot (tgb h), sub_mul]
  have nr (a : CF (Bool × Y)) (w : (Fin (n + 1) → Bool × Y) → ℂ) (a0 : ∀ m ≠ n + 1, ∀ z, cp a m z = 0)
      (an : ∀ z, cp a (n + 1) z = w z * cp Ψ (n + 1) z) :
      let G := fun x : Fin (n + 1) → Y => ∑ s : Fin (n + 1) → Bool,
          (∏ i, c (s i) (x i) ^ 2) * (‖w fun i => (s i, x i)‖ ^ 2 * ‖ψ x‖ ^ 2)
      Integrable G ∧ inner ℝ a a = ∫ x, G x := by
    have I := int_labs (cp_int a a (n + 1))
    --> I : Integrable (fun x => ∑ s, ((starRingEnd ℂ) (cp a (n + 1) fun i => (s i, x i)) * cp a (n + 1) fun i => (s i, x i)).re) volume ∧ ∫ (z : Fin (n + 1) → Bool × Y), ((starRingEnd ℂ) (cp a (n + 1) z) * cp a (n + 1) z).re = ∫ (x : Fin (n + 1) → Y), ∑ s, ((starRingEnd ℂ) (cp a (n + 1) fun i => (s i, x i)) * cp a (n + 1) fun i => (s i, x i)).re
    have e (z) : (conj (cp a (n + 1) z) * cp a (n + 1) z).re =
        (n + 1).factorial * ((∏ i, c (z i).1 (z i).2 ^ 2) * (‖w z‖ ^ 2 * ‖ψ fun i => (z i).2‖ ^ 2)) := by
      rw [Complex.conj_mul', ← Complex.ofReal_pow, Complex.ofReal_re, an, zn, ← hk]
      --> ⊢ ‖w z * ((↑k * ∏ i, ↑(c (z i).1 (z i).2)) * ψ fun i => (z i).2)‖ ^ 2 = k ^ 2 * …
      simp only [norm_mul, mul_pow, norm_prod, ← Finset.prod_pow, Complex.norm_real, Real.norm_eq_abs, sq_abs]; /-> ⊢ ‖w z‖ ^ 2 * ((k ^ 2 * ∏ x, c (z x).1 (z x).2 ^ 2) * ‖ψ fun i => (z i).2‖ ^ 2) = … -/ ring
    rw [inner_one _ a a a0, I.2]; replace I := I.1
    --> I : Integrable (fun x => ∑ s, ((starRingEnd ℂ) (cp a (n + 1) fun i => (s i, x i)) * cp a (n + 1) fun i => (s i, x i)).re) volume
    --> ⊢ let G := …; Integrable G volume ∧ (∫ (x : Fin (n + 1) → Y), ∑ s, ((starRingEnd ℂ) (cp a (n + 1) fun i => (s i, x i)) * cp a (n + 1) fun i => (s i, x i)).re) / ↑(n + 1).factorial = ∫ (x : Fin (n + 1) → Y), G x
    simp only [e, ← Finset.mul_sum] at I ⊢
    --> I : Integrable (fun x => ↑(n + 1).factorial * ∑ i, (∏ x_1, c (i x_1) (x x_1) ^ 2) * (‖w fun i_1 => (i i_1, x i_1)‖ ^ 2 * ‖ψ fun i => x i‖ ^ 2)) volume
    --> ⊢ Integrable (fun x => …) volume ∧ (∫ (x : Fin (n + 1) → Y), ↑(n + 1).factorial * ∑ i, (∏ x_1, c (i x_1) (x x_1) ^ 2) * (‖w fun i_1 => (i i_1, x i_1)‖ ^ 2 * ‖ψ fun i => x i‖ ^ 2)) / ↑(n + 1).factorial = ∫ (x : Fin (n + 1) → Y), ∑ s, (∏ i, c (s i) (x i) ^ 2) * (‖w fun i => (s i, x i)‖ ^ 2 * ‖ψ x‖ ^ 2)
    refine ⟨(integrable_const_mul_iff (IsUnit.mk0 _ (by positivity)) _).1 I, ?_⟩
    --> ⊢ (∫ (x : Fin (n + 1) → Y), ↑(n + 1).factorial * ∑ i, (∏ x_1, c (i x_1) (x x_1) ^ 2) * (‖w fun i_1 => (i i_1, x i_1)‖ ^ 2 * ‖ψ fun i => x i‖ ^ 2)) / ↑(n + 1).factorial = ∫ (x : Fin (n + 1) → Y), ∑ s, (∏ i, c (s i) (x i) ^ 2) * (‖w fun i => (s i, x i)‖ ^ 2 * ‖ψ x‖ ^ 2)
    rw [integral_const_mul, mul_div_cancel_left₀ _ (by positivity)]
  refine ⟨{ Ψ := Ψ, cre := fun h => cre (tg (S.indicator (rep h))), ann := fun h => ann (tg (S.indicator (rep h))), F := F, Lf := LfU U
            lf_zero := by simp [LfU], lf_add := lfa, lf_mul := lfm, normal := ?_, adj := fun _ => adj, aa := fun _ _ => aa
            cc := fun _ _ => cc, ac := ?_, gm := fun a b => gm (hr _ a) (hr _ b), fe := ?_, fp := ?_, ff := ?_ }, fun _ _ => id, fun f d hf => ?_⟩
  --> ⊢ inner ℝ Ψ Ψ = 1
  · rw [(nr Ψ 1 z0 (by simp)).2, ← hn]
    --> ⊢ ∫ (x : Fin (n + 1) → Y), (fun x => ∑ s, (∏ i, c (s i) (x i) ^ 2) * (‖1 fun i => (s i, x i)‖ ^ 2 * ‖ψ x‖ ^ 2)) x = ∫ (x : Fin (n + 1) → Y), ‖ψ x‖ ^ 2
    simp [← Finset.sum_mul, fun x : Fin (n + 1) → Y => sum_labs (fun i b => c b (x i) ^ 2) fun i => h1 _]
  --> ⊢ ∀ {h p : ↥(Lp ℂ 2 (volume.restrict S))} {r : ℝ}, Nice h → Nice p → inner ℂ h p = ↑r → ∀ (a : CF (Bool × Y)), (ann (tg (S.indicator (rep h)))) ((cre (tg (S.indicator (rep p)))) a) = r • a - (cre (tg (S.indicator (rep p)))) ((ann (tg (S.indicator (rep h)))) a)
  · intro h p r H P e
    --> h p : ↥(Lp ℂ 2 (volume.restrict S));  r : ℝ;  H : Nice h;  P : Nice p;  e : inner ℂ h p = ↑r
    replace H := hr _ H; replace P := hr _ P
    --> H : CB (rep h) ∧ Integrable (rep h) (volume.restrict S) ∧ ↑↑h =ᵐ[volume.restrict S] rep h
    --> P : CB (rep p) ∧ Integrable (rep p) (volume.restrict S) ∧ ↑↑p =ᵐ[volume.restrict S] rep p
    refine ac (tgt H.1 H.2.1) (tgt P.1 P.2.1) ?_
    --> ⊢ ∫ (x : Bool × Y), (starRingEnd ℂ) (tg (S.indicator (rep h)) x) * tg (S.indicator (rep p)) x = ↑r
    rw [tgi H.1 H.2.1 (tgt P.1 P.2.1).1, ← e, inner_ae H.2.2 P.2.2]
    --> ⊢ ∫ (y : Y) in S, (starRingEnd ℂ) (rep h y) * tg (S.indicator (rep p)) (true, y) = ∫ (x : Y) in S, (starRingEnd ℂ) (rep h x) * rep p x
    exact setIntegral_congr_fun hS fun y hy => by simp [tg, hy]
  · intro f h p d hf H P
    --> f : Y → ℂ;  h p : ↥(Lp ℂ 2 (volume.restrict S));  d : ℝ;  hf : CB f;  H : Nice h;  P : Nice p
    --> ⊢ LfU U (fun u => inner ℝ ((mulL (volume.restrict S) f) u) ((ro h p) u) - inner ℝ ((mulL (volume.restrict S) fun x => (starRingEnd ℂ) (f x)) u) ((ro p h) u)) (inner ℝ (F f d) ((cre (tg (S.indicator (rep h)))) ((ann (tg (S.indicator (rep p)))) Ψ)) - inner ℝ (F (fun x => (starRingEnd ℂ) (f x)) d) ((cre (tg (S.indicator (rep p)))) ((ann (tg (S.indicator (rep h)))) Ψ)))
    replace H := hr _ H; replace P := hr _ P
    --> H : CB (rep h) ∧ Integrable (rep h) (volume.restrict S) ∧ ↑↑h =ᵐ[volume.restrict S] rep h
    --> P : CB (rep p) ∧ Integrable (rep p) (volume.restrict S) ∧ ↑↑p =ᵐ[volume.restrict S] rep p
    have A := gm ⟨hf.cj.mul H.1, hf.cj.int H.2.1, mulL_ae hf.cj H.2.2⟩ P
    --> A : LfU U (gam ((mulL (volume.restrict S) fun x => (starRingEnd ℂ) (f x)) h) p) (inner ℝ ((ann (tg (S.indicator fun x => (starRingEnd ℂ) (f x) * rep h x))) Ψ) ((ann (tg (S.indicator (rep p)))) Ψ))
    have B := gm H ⟨hf.mul P.1, hf.int P.2.1, mulL_ae hf P.2.2⟩
    --> B : LfU U (gam h ((mulL (volume.restrict S) f) p)) (inner ℝ ((ann (tg (S.indicator (rep h)))) Ψ) ((ann (tg (S.indicator fun x => f x * rep p x))) Ψ))
    have k {f} (hf : CB f) (h p u : Lp ℂ 2 (volume.restrict S)) :
        inner ℝ (mulL _ f u) (ro h p u) = gam (mulL _ (fun x => conj (f x)) h) p u := by
      rw [rinner, ro_apply, inner_smul_right, mulL_adj hf, gam, inner_conj_symm, mul_comm]
    --> hk : k✝ ^ 2 = ↑(n + 1).factorial
    --> zn : ∀ (z : Fin (n + 1) → Bool × Y), cp Ψ (n + 1) z = (↑k✝ * ∏ i, ↑(c (z i).1 (z i).2)) * ψ fun i => (z i).2
    --> low : ∀ {f : Y → ℂ} {h : ↥(Lp ℂ 2 (volume.restrict S))}, … → ∀ (z : Fin n → Bool × Y), … = ↑(k✝ * ∏ i, c (z i).1 (z i).2) * inner ℂ h (U fun i => (z i).2)
    --> k : ∀ {f : Y → ℂ}, CB f → ∀ (h p u : ↥(Lp ℂ 2 (volume.restrict S))), inner ℝ ((mulL (volume.restrict S) f) u) ((ro h p) u) = gam ((mulL (volume.restrict S) fun x => (starRingEnd ℂ) (f x)) h) p u
    refine A.sub B (fun u => ?_) ?_
    --> u : ↥(Lp ℂ 2 (volume.restrict S))
    --> ⊢ … = gam ((mulL (volume.restrict S) fun x => (starRingEnd ℂ) (f x)) h) p u - gam h ((mulL (volume.restrict S) f) p) u
    · rw [k hf, k hf.cj, gam_comm h]; /-> ⊢ … - gam ((mulL (volume.restrict S) fun x => (starRingEnd ℂ) ((starRingEnd ℂ) (f x))) p) h u = gam ((mulL (volume.restrict S) fun x => (starRingEnd ℂ) (f x)) h) p u - gam ((mulL (volume.restrict S) f) p) h u -/ simp [sub_eq_add_neg]
    --> ⊢ … - … = inner ℝ ((ann (tg (S.indicator fun x => (starRingEnd ℂ) (f x) * rep h x))) Ψ) ((ann (tg (S.indicator (rep p)))) Ψ) - inner ℝ ((ann (tg (S.indicator (rep h)))) Ψ) ((ann (tg (S.indicator fun x => f x * rep p x))) Ψ)
    · have s (a b : CF (Bool × Y)) (u) : inner ℝ a (cre u b) = inner ℝ (ann u a) b := by
        rw [real_inner_comm, adj, real_inner_comm]
      simp only [hF, inner_sub_left, real_inner_smul_left]
      rw [tot_adj (tgb hf), tot_cre (tgb hf).cj (tgt H.1 H.2.1), tot_ann (tgb hf).cj (tgt P.1 P.2.1), ← tgm, ← tgm, tgc]
      simp only [inner_add_right, s, inner_sub_right, Complex.conj_conj]
      simp only [real_inner_comm (ann (tg (S.indicator (rep h))) Ψ)]; ring
  --> ⊢ ∀ {f : Y → ℂ} (c : ℝ), CB f → inner ℝ (F f c) Ψ = inner ℝ (F (fun x => (starRingEnd ℂ) (f x)) c) Ψ
  · intro f d hf
    --> f : Y → ℂ;  d : ℝ;  hf : CB f  ⊢ inner ℝ (F f d) Ψ = inner ℝ (F (fun x => (starRingEnd ℂ) (f x)) d) Ψ
    refine inner_congr fun m z => ?_
    --> m : ℕ;  z : Fin m → Bool × Y
    --> ⊢ ((starRingEnd ℂ) (cp (F f d) m z) * cp Ψ m z).re = ((starRingEnd ℂ) (cp … m z) * cp Ψ m z).re
    simp only [cpF hf, cpF hf.cj, tgc]; simp; ring
  --> ⊢ ∀ {f g : Y → ℂ} (c d : ℝ), CB f → CB g → inner ℝ (F f c) (F g d) = inner ℝ (F (fun x => (starRingEnd ℂ) (f x)) c) (F (fun x => (starRingEnd ℂ) (g x)) d)
  · intro f g d e hf hg
    --> f g : Y → ℂ;  d e : ℝ;  hf : CB f;  hg : CB g
    --> ⊢ inner ℝ (F f d) (F g e) = inner ℝ (F (fun x => (starRingEnd ℂ) (f x)) d) (F (fun x => (starRingEnd ℂ) (g x)) e)
    refine inner_congr fun m z => ?_
    --> m : ℕ;  z : Fin m → Bool × Y
    --> ⊢ ((starRingEnd ℂ) (cp (F f d) m z) * cp (F g e) m z).re = ((starRingEnd ℂ) (cp … m z) * cp … m z).re
    simp only [cpF hf, cpF hg, cpF hf.cj, cpF hg.cj, tgc]; simp; ring
  --> f : Y → ℂ;  d : ℝ;  hf : CB f  ⊢ (long)
  · have := nr (F f d) (fun z => ∑ i, tg f (z i) - d) (fun m hm z => by simp [cpF hf, z0 m hm]) (cpF hf d _)
    --> this : let G := fun x => ∑ s, (∏ i, c (s i) (x i) ^ 2) * (‖∑ i, tg f ((fun i => (s i, x i)) i) - ↑d‖ ^ 2 * ‖ψ x‖ ^ 2); Integrable G volume ∧ inner ℝ (F f d) (F f d) = ∫ (x : Fin (n + 1) → Y), G x
    --> ⊢ (long)
    dsimp only [tg] at this ⊢; exact this
end Be.Cx
end
end

-- Module Low
section
set_option maxHeartbeats 300000
set_option autoImplicit false
noncomputable section
namespace Be
open Finset Numerics QM
theorem RB.slow {V} (h : RB V) : Slow V := by
  obtain ⟨C, k⟩ := h.2; /-> C : ℝ;  k : ∀ (x : Space), ‖↑(V x)‖ ≤ C -/ exact .of_bounded (Complex.measurable_re.comp h.1) C (by simpa using k)
def Vr (y : Space) : ℝ := Vs y + -1 * (WW y + Sf (xx y) + sgp 0)
def v1 (y : Space) : ℝ := chi (y 2) ^ 2 * Vr y + sgp 0 + ims (y 2) - hdy y
theorem hdy_w : Weight hdy := .sum _ fun a _ => (Hardy.weight (RS a)).2.const_mul _
theorem average {S I J K : Type} [Fintype S] [Fintype I] {A : Finset J} {B : Finset K} (w : S → ℝ) {G : J → K → S → ℝ} {v : I → S → ℝ} {u : I → ℝ} {C V p : ℝ}
    (w0 : ∀ s, 0 ≤ w s) (w1 : ∑ s, w s = 1) (hu : ∀ i, u i ≤ ∑ s, w s * v i s) (h : ∀ s, w s ≠ 0 → C + (∑ a ∈ A, ∑ b ∈ B, G a b s) / 2 + ∑ i, v i s ≤ V) (hp : 0 ≤ p) :
    C * p + (∑ a ∈ A, ∑ b ∈ B, ∑ s, w s * (G a b s * p)) / 2 + (∑ i, u i) * p ≤ V * p := by
  have : ∑ s, w s * (C + (∑ a ∈ A, ∑ b ∈ B, G a b s) / 2 + ∑ i, v i s) ≤ ∑ s, w s * V := sum_le_sum fun s _ => by
    --> s : S;  x✝ : s ∈ univ  ⊢ w s * (C + (∑ a ∈ A, ∑ b ∈ B, G a b s) / 2 + ∑ i, v i s) ≤ w s * V
    by_cases z : w s = 0; simp [z]; /-> z : ¬w s = 0 -/ exact mul_le_mul_of_nonneg_left (h s z) (w0 s)
  simp only [mul_add, sum_add_distrib, ← sum_mul, w1, one_mul, ← mul_div_assoc, ← sum_div, mul_sum] at this
  --> this : C + (∑ i, ∑ x ∈ A, ∑ i_1 ∈ B, w i * G x i_1 i) / 2 + ∑ x, ∑ i, w x * v i x ≤ V
  rw [sum_comm, sum_congr rfl fun _ _ => sum_comm, sum_comm (t := (univ : Finset I))] at this
  --> this : C + (∑ x ∈ A, ∑ y ∈ B, ∑ x_1, w x_1 * G x y x_1) / 2 + ∑ y, ∑ x, w x * v y x ≤ V
  grw [← this, sum_le_sum fun i _ => hu i]; simp only [← mul_assoc, ← sum_mul]; apply le_of_eq; /-> ⊢ C * p + (∑ i ∈ A, ∑ i_1 ∈ B, ∑ i_2, w i_2 * G i i_1 i_2) * p / 2 + (∑ i, ∑ s, w s * v i s) * p = (C + (∑ x ∈ A, ∑ y ∈ B, ∑ x_1, w x_1 * G x y x_1) / 2 + ∑ y, ∑ x, w x * v y x) * p -/ ring
variable (F : All)
include F
theorem Vr_rb : RB Vr := (Vs_ker F).1.add ((RB.const _).mul (((WW_rb F).add (Sf_ker F).1).add (.const _)))
theorem v1_w : Weight v1 := (((((chi_temp.slow.pow 2).mul (Vr_rb F).slow).add (.const _)).add ims_slow).weight).sub hdy_w
theorem one_body {u : Space → ℂ} (h : CTest u) : (750 * sth + sgp 0) * (∫ y, ‖u y‖ ^ 2) + (BP (loc u) - BR (loc u) - GQ (loc u)) ≤ KE u + ∫ y, v1 y * ‖u y‖ ^ 2 := by
  obtain ⟨-, -, -, -, -, -, -, th, -⟩ := F.L.1
  --> th : 0 ≤ sth
  have η := (rad_ok F.B 3 (by omega)).2.1
  --> η : 0 ≤ ry 3
  have a := (QQ_dec F).pos (w := fun l a => sth * eps l a) (sec_all F) (u := loc u) fun s =>
    le_trans (by simp only [mul_sum, mul_assoc, le_refl]) (mul_le_mul_of_nonneg_left (kin_lower h s) th)
  --> a : 0 ≤ sth * ((KE u - 750 * ∫ (x : Space), ‖u x‖ ^ 2) + ∫ (x : Space), ims (x.ofLp 2) * ‖u x‖ ^ 2) + QQ (loc u)
  have r := h.sq.rapid
  --> r : Rapid fun x => ‖u x‖ ^ 2
  have r1 := (WW_rb F).add (Sf_ker F).1
  --> r1 : RB fun x => WW x + Sf (xx x)
  have r2 := r1.add (.const (sgp 0))
  --> r2 : RB fun x => WW x + Sf (xx x) + sgp 0
  have b : ∫ y, chi (y 2) ^ 2 * Vr y * ‖u y‖ ^ 2 = MF Vr (loc u) (loc u) := by
    rw [(MF_ae (Vr_rb F) (loc_ae h)).2, mu, setIntegral_eq_integral_of_forall_compl_eq_zero fun x hx => by simp [(off_slab hx).1]]
    --> ⊢ … = ∫ (x : Space), Vr x * ‖↑(chi (x.ofLp 2)) * u x‖ ^ 2 ∂volume
    congr 1; ext x; simp [mul_pow]; /-> x : Space  ⊢ chi (x.ofLp 2) ^ 2 * Vr x * ‖u x‖ ^ 2 = Vr x * (chi (x.ofLp 2) ^ 2 * ‖u x‖ ^ 2) -/ ring
  conv_rhs at b => unfold Vr; rw [MF_add (Vs_ker F).1 ((RB.const _).mul r2), MF_mul r2, MF_add r1 (.const _), MF_add (WW_rb F) (Sf_ker F).1, MF_const]
  --> b : … = MF Vs (loc u) (loc u) + -1 * (MF WW (loc u) (loc u) + MF (fun x => Sf (xx x)) (loc u) (loc u) + sgp 0 * inner ℝ (loc u) (loc u))
  have c : ∫ y, hdy y * ‖u y‖ ^ 2 ≤ ∑ _ ∈ range 10, 4 * ry 3 * (8 * KE u) := by
    simp only [hdy, sum_mul, mul_assoc (4 * ry 3)]; rw [integral_finsetSum _ fun a _ => ((Hardy.weight (RS a)).2.mul_rapid r).integrable.const_mul _]
    --> ⊢ ∑ i ∈ range 10, ∫ (a : Space), 4 * ry 3 * (1 / ‖a - RS i‖ ^ 2 * ‖u a‖ ^ 2) ≤ …
    exact sum_le_sum fun a _ => by grw [integral_const_mul, mag_hardy h]
  --> c : ∫ (y : Space), hdy y * ‖u y‖ ^ 2 ≤ ∑ x ∈ range 10, 4 * ry 3 * (8 * KE u)
  have i1 := (r.slow_mul ((chi_temp.slow.pow 2).mul (Vr_rb F).slow)).integrable
  --> i1 : Integrable (fun x => chi (x.ofLp 2) ^ 2 * Vr x * ‖u x‖ ^ 2) volume
  have i2 := r.integrable.const_mul (sgp 0)
  --> i2 : Integrable (fun x => sgp 0 * ‖u x‖ ^ 2) volume
  have i3 := (r.slow_mul ims_slow).integrable
  --> i3 : Integrable (fun x => ims (x.ofLp 2) * ‖u x‖ ^ 2) volume
  have d : 0 ≤ ry 3 * ∫ y : Space, ims (y 2) * ‖u y‖ ^ 2 := by unfold ims; /-> ⊢ 0 ≤ ry 3 * ∫ (y : Space), (if |y.ofLp 2| ≤ 1.75 then 0 else s0 ^ 2 / 2) * ‖u y‖ ^ 2 -/ positivity
  simp only [v1, sub_mul, add_mul _ _ (‖u _‖ ^ 2)]
  --> ⊢ … ≤ KE u + ∫ (y : Space), chi (y.ofLp 2) ^ 2 * Vr y * ‖u y‖ ^ 2 + sgp 0 * ‖u y‖ ^ 2 + ims (y.ofLp 2) * ‖u y‖ ^ 2 - hdy y * ‖u y‖ ^ 2
  rw [integral_sub ((i1.fun_add i2).fun_add i3) (hdy_w.mul_rapid r).integrable, integral_add (i1.fun_add i2) i3, integral_add i1 i2, integral_const_mul, b]
  --> ⊢ … ≤ KE u + (((MF Vs (loc u) (loc u) + -1 * (MF WW (loc u) (loc u) + MF (fun x => Sf (xx x)) (loc u) (loc u) + sgp 0 * inner ℝ (loc u) (loc u)) + sgp 0 * ∫ (a : Space), ‖u a‖ ^ 2) + ∫ (a : Space), ims (a.ofLp 2) * ‖u a‖ ^ 2) - ∫ (a : Space), hdy a * ‖u a‖ ^ 2)
  rw [sum_const, card_range, nsmul_eq_mul] at c; unfold QQ sth at *; push_cast at c; /-> th : 0 ≤ 1 - 320 * ry 3;  a : 0 ≤ (1 - 320 * ry 3) * … + (MF Vs (loc u) (loc u) - MF WW (loc u) (loc u) - MF (fun x => Sf (xx x)) (loc u) (loc u) - (BP (loc u) - BR (loc u)) + GQ (loc u) - sgp 0 * inner ℝ (loc u) (loc u));  c : ∫ (y : Space), hdy y * ‖u y‖ ^ 2 ≤ 10 * (4 * ry 3 * (8 * KE u))  ⊢ ((750 * (1 - 320 * ry 3) + sgp 0) * ∫ (y : Space), ‖u y‖ ^ 2) + … ≤ … -/ linarith
theorem lower : ∀ e ∈ States, sLow - sCst - sGG + 40 * (750 * sth + sgp 0) ≤ e := by
  rintro _ ⟨ψ, h, an, n, rfl⟩
  --> ψ : Config 40 → ℂ;  h : CTest ψ;  an : Anti ψ;  n : ∫ (x : Config 40), ‖ψ x‖ ^ 2 = 1
  --> ⊢ sLow - sCst - sGG + 40 * (750 * sth + sgp 0) ≤ KN ψ + PN VV ψ
  have up (z : Config 39) (y) : Function.update (Fin.cons 0 z : Config 40) 0 y = Fin.cons y z := Fin.update_cons_zero ..
  have t (z : Config 39) : CTest fun y => ψ (Fin.cons y z) := by simpa only [up] using h.upd (Fin.cons 0 z) 0
  obtain ⟨c, c1, c2⟩ : ∃ c : Bool → Space → ℝ, c true = (fun y => chi (y 2)) ∧ c false = fun y => Real.sin (th (y 2)) := ⟨fun b y => bif b then chi (y 2) else Real.sin (th (y 2)), rfl, rfl⟩
  have cs (y) : c true y ^ 2 + c false y ^ 2 = 1 := by rw [c1, c2]; /-> ⊢ (fun y => chi (y.ofLp 2)) y ^ 2 + (fun y => Real.sin (th (y.ofLp 2))) y ^ 2 = 1 -/ exact Real.cos_sq_add_sin_sq _
  obtain ⟨m, m1, m2⟩ := Cx.exists_model (n := 39) (slab_meas (S := Iz) measurableSet_Ioc) c (fun b => by cases b <;> simp only [c1, c2, chi, th] <;> fun_prop) cs
    ⟨⟨h.1.continuous.measurable, h.1.continuous.bounded_above_of_compact_support h.2⟩, h.1.continuous.integrable_of_hasCompactSupport h.2⟩ an.perm n
    (fun z => loc fun y => ψ (Fin.cons y z)) fun z => by rw [c1]; /-> z : Fin 39 → Space  ⊢ ↑↑(loc fun y => ψ (Fin.cons y z)) =ᵐ[volume.restrict (slab Iz)] fun y => ↑((fun y => chi (y.ofLp 2)) y) * ψ (Fin.cons y z) -/ exact loc_ae (t z)
  --> m : Model (volume.restrict (slab Iz)) (Cx.CF (Bool × Space))
  --> m1 : ∀ (q : ↥(Lp ℂ 2 (volume.restrict (slab Iz))) → ℝ) (Q : ℝ), m.Lf q Q → Integrable (fun z => q (loc fun y => ψ (Fin.cons y z))) volume ∧ (↑39 + 1) * ∫ (z : Fin 39 → Space), q (loc fun y => ψ (Fin.cons y z)) = Q
  --> m2 : ∀ (f : Space → ℂ) (d : ℝ), CB f → have G := fun x => ∑ s, (∏ i, c (s i) (x i) ^ 2) * (‖(∑ i, if s i = true then f (x i) else 0) - ↑d‖ ^ 2 * ‖ψ x‖ ^ 2); Integrable G volume ∧ inner ℝ (m.F f d) (m.F f d) = ∫ (x : Fin (39 + 1) → Space), G x
  have s1 := sos_all F.tp F.S F.T m dF fun μ r => by simp [dF]
  --> s1 : m.Le ((-∑ r ∈ range sRB, ∑ μ ∈ MS, inner ℝ (m.F (ff μ r) (dF μ r)) (m.F (ff μ r) (dF μ r))) / 2 - sCst) fun u => BP u - BR u
  have s2 := Model.Le.sum (range sLM) fun l _ => Model.Le.sum (range (sgn l 0)) fun g _ => Model.pauli m (h := gvec l g) (rv_good _ _ _)
  --> s2 : m.Le (∑ i ∈ range sLM, ∑ i_1 ∈ range (sgn i 0), -inner ℝ (gvec i i_1) (gvec i i_1)) fun u => ∑ i ∈ range sLM, ∑ i_1 ∈ range (sgn i 0), -1 * gam (gvec i i_1) (gvec i i_1) u
  have gg : ∑ l ∈ range sLM, ∑ g ∈ range (sgn l 0), inner ℝ (gvec l g) (gvec l g) = sGG := by simp only [gvec, rv_sq, PS, sum_product, sum_Ic, sub_add_cancel, Int.toNat_natCast, sGG]
  simp only [neg_one_mul, sum_neg_distrib, gg] at s2
  --> s2 : m.Le (-sGG) fun u => -∑ x ∈ range sLM, ∑ x_1 ∈ range (sgn x 0), gam (gvec x x_1) (gvec x x_1) u
  obtain ⟨Q, lf, le⟩ := (s1.add s2).cg (r := fun u => BP u - BR u - GQ u) (fun _ => sub_eq_add_neg _ _) le_rfl
  --> Q : ℝ;  lf : m.Lf (fun u => BP u - BR u - GQ u) Q
  --> le : (-∑ r ∈ range sRB, ∑ μ ∈ MS, inner ℝ (m.F (ff μ r) (dF μ r)) (m.F (ff μ r) (dF μ r))) / 2 - sCst + -sGG ≤ Q
  obtain ⟨q1, q2⟩ := m1 _ _ lf
  --> q1 : Integrable (fun z => BP (loc fun y => ψ (Fin.cons y z)) - BR (loc fun y => ψ (Fin.cons y z)) - GQ (loc fun y => ψ (Fin.cons y z))) volume
  --> q2 : (↑39 + 1) * ∫ (z : Fin 39 → Space), BP (loc fun y => ψ (Fin.cons y z)) - BR (loc fun y => ψ (Fin.cons y z)) - GQ (loc fun y => ψ (Fin.cons y z)) = Q
  have r := h.sq.rapid
  --> r : Rapid fun x => ‖ψ x‖ ^ 2
  have sl {G : Config 40 → ℝ} (i : Integrable G) : Integrable (fun z : Config 39 => ∫ y, G (Fin.cons y z)) ∧ ∫ z : Config 39, ∫ y, G (Fin.cons y z) = ∫ x, G x :=
    ⟨((FockSpace.preserving_cons (X := Space) (n := 39)).integrable_comp_of_integrable i).integral_prod_right, by simpa only [Fin.insertNth_zero'] using (integral_insertNth i 0).symm⟩
  have k0 (k) (_ : k ∈ univ) := (h.DN 0 k).sq.integrable.div_const 2
  --> k0 : ∀ k ∈ univ, Integrable (fun x => ‖DN 0 k ψ x‖ ^ 2 / 2) volume
  have k1 := sl (integrable_finsetSum _ k0)
  --> k1 : Integrable (fun z => ∫ (y : Space), ∑ i, ‖DN 0 i ψ (Fin.cons y z)‖ ^ 2 / 2) volume ∧ ∫ (z : Config 39) (y : Space), ∑ i, ‖DN 0 i ψ (Fin.cons y z)‖ ^ 2 / 2 = ∫ (x : Config 40), ∑ i, ‖DN 0 i ψ x‖ ^ 2 / 2
  have k2 := sl (((v1_w F).comp (Onto.apply (0 : Fin 40))).mul_rapid r).integrable
  --> k2 : Integrable (fun z => ∫ (y : Space), v1 (Fin.cons y z 0) * ‖ψ (Fin.cons y z)‖ ^ 2) volume ∧ ∫ (z : Config 39) (y : Space), v1 (Fin.cons y z 0) * ‖ψ (Fin.cons y z)‖ ^ 2 = ∫ (x : Config 40), v1 (x 0) * ‖ψ x‖ ^ 2
  have k3 := sl r.integrable
  --> k3 : Integrable (fun z => ∫ (y : Space), ‖ψ (Fin.cons y z)‖ ^ 2) volume ∧ ∫ (z : Config 39) (y : Space), ‖ψ (Fin.cons y z)‖ ^ 2 = ∫ (x : Config 40), ‖ψ x‖ ^ 2
  have A := integral_mono ((k3.1.const_mul (750 * sth + sgp 0)).fun_add q1) (k1.1.fun_add k2.1) fun z => by
    --> z : Config 39
    --> ⊢ ((750 * sth + sgp 0) * ∫ (y : Space), ‖ψ (Fin.cons y z)‖ ^ 2) + (BP (loc fun y => ψ (Fin.cons y z)) - BR (loc fun y => ψ (Fin.cons y z)) - GQ (loc fun y => ψ (Fin.cons y z))) ≤ (∫ (y : Space), ∑ i, ‖DN 0 i ψ (Fin.cons y z)‖ ^ 2 / 2) + ∫ (y : Space), v1 (Fin.cons y z 0) * ‖ψ (Fin.cons y z)‖ ^ 2
    have := DN_upd h.diff 0 (x := Fin.cons 0 z); simp only [up] at this
    --> this : ∀ (k : Fin 3) (y : Space), DN 0 k ψ (Fin.cons y z) = DD k (fun y => ψ (Fin.cons y z)) y
    simp only [this, Fin.cons_zero]; /-> ⊢ … ≤ (∫ (y : Space), ∑ x, ‖DD x (fun y => ψ (Fin.cons y z)) y‖ ^ 2 / 2) + ∫ (y : Space), v1 y * ‖ψ (Fin.cons y z)‖ ^ 2 -/ exact one_body F (t z)
  --> A : ∫ (x : Config 39), ((750 * sth + sgp 0) * ∫ (y : Space), ‖ψ (Fin.cons y x)‖ ^ 2) + (BP (loc fun y => ψ (Fin.cons y x)) - BR (loc fun y => ψ (Fin.cons y x)) - GQ (loc fun y => ψ (Fin.cons y x))) ≤ ∫ (x : Config 39), (∫ (y : Space), ∑ i, ‖DN 0 i ψ (Fin.cons y x)‖ ^ 2 / 2) + ∫ (y : Space), v1 (Fin.cons y x 0) * ‖ψ (Fin.cons y x)‖ ^ 2
  rw [integral_add (k3.1.const_mul _) q1, integral_add k1.1 k2.1, integral_const_mul, k1.2, k2.2, k3.2, n, integral_finsetSum _ k0] at A; simp only [integral_div] at A
  --> A : (750 * sth + sgp 0) * 1 + ∫ (a : Config 39), BP (loc fun y => ψ (Fin.cons y a)) - BR (loc fun y => ψ (Fin.cons y a)) - GQ (loc fun y => ψ (Fin.cons y a)) ≤ ∑ x, (∫ (a : Config 40), ‖DN 0 x ψ a‖ ^ 2) / 2 + ∫ (x : Config 40), v1 (x 0) * ‖ψ x‖ ^ 2
  have g1 (r μ) (_ : μ ∈ MS) := (m2 (ff μ r) (dF μ r) (ff_cb F.tp μ r)).1
  --> g1 : ∀ (r : ℕ), ∀ μ ∈ MS, Integrable (fun x => ∑ s, (∏ i, c (s i) (x i) ^ 2) * (‖(∑ i, if s i = true then ff μ r (x i) else 0) - ↑(dF μ r)‖ ^ 2 * ‖ψ x‖ ^ 2)) volume
  have g2 (r) (_ : r ∈ range sRB) := integrable_finsetSum _ (g1 r)
  --> g2 : ∀ r ∈ range sRB, Integrable (fun a => ∑ i ∈ MS, ∑ s, (∏ i, c (s i) (a i) ^ 2) * (‖(∑ i_1, if s i_1 = true then ff i r (a i_1) else 0) - ↑(dF i r)‖ ^ 2 * ‖ψ a‖ ^ 2)) volume
  have g3 := (integrable_finsetSum _ g2).div_const 2
  --> g3 : Integrable (fun x => (∑ i ∈ range sRB, ∑ i_1 ∈ MS, ∑ s, (∏ i, c (s i) (x i) ^ 2) * (‖(∑ i_2, if s i_2 = true then ff i_1 i (x i_2) else 0) - ↑(dF i_1 i)‖ ^ 2 * ‖ψ x‖ ^ 2)) / 2) volume
  have g4 := ((Weight.sum univ fun (i : Fin 40) _ => (v1_w F).comp (Onto.apply i)).mul_rapid r).integrable
  --> g4 : Integrable (fun x => (∑ i, v1 (x i)) * ‖ψ x‖ ^ 2) volume
  have B := integral_mono_ae (((r.integrable.const_mul sLow).fun_add g3).fun_add g4) (VV_w.mul_rapid r).integrable (by
    --> ⊢ (fun i => sLow * ‖ψ i‖ ^ 2 + (∑ i_1 ∈ range sRB, ∑ i_2 ∈ MS, ∑ s, (∏ i_3, c (s i_3) (i i_3) ^ 2) * (‖(∑ i_3, if s i_3 = true then ff i_2 i_1 (i i_3) else 0) - ↑(dF i_2 i_1)‖ ^ 2 * ‖ψ i‖ ^ 2)) / 2 + (∑ i_1, v1 (i i_1)) * ‖ψ i‖ ^ 2) ≤ᵐ[volume] fun x => VV x * ‖ψ x‖ ^ 2
    filter_upwards [ae_distinct, ae_all_iff.2 fun i : Fin 40 => ae_all_iff.2 fun a => ae_particle (volume.ae_ne (RS a)) i] with x h1 h2
    --> x : Config 40;  h1 : ∀ (i j : Fin 40), i ≠ j → x i ≠ x j;  h2 : ∀ (i : Fin 40) (i_1 : ℕ), x i ≠ RS i_1
    --> ⊢ sLow * ‖ψ x‖ ^ 2 + (∑ i ∈ range sRB, ∑ i_1 ∈ MS, ∑ s, (∏ i, c (s i) (x i) ^ 2) * (‖(∑ i_2, if s i_2 = true then ff i_1 i (x i_2) else 0) - ↑(dF i_1 i)‖ ^ 2 * ‖ψ x‖ ^ 2)) / 2 + (∑ i, v1 (x i)) * ‖ψ x‖ ^ 2 ≤ VV x * ‖ψ x‖ ^ 2
    have a := Cx.sum_labs (fun i b => c b (x i) ^ 2) fun _ => cs _
    --> a : ∑ s, ∏ i, c (s i) (x i) ^ 2 = 1
    have b (j) := Cx.sum_labs1 (fun i b => c b (x i) ^ 2) (fun _ => cs _) j fun b => vv b (x j) - hdy (x j)
    --> b : ∀ (j : Fin 40), ∑ s, (∏ i, c (s i) (x i) ^ 2) * (vv (s j) (x j) - hdy (x j)) = c true (x j) ^ 2 * (vv true (x j) - hdy (x j)) + c false (x j) ^ 2 * (vv false (x j) - hdy (x j))
    have p (s : Fin 40 → Bool) (z : ∏ i, c (s i) (x i) ^ 2 ≠ 0) := F.point x s h1 h2 fun i e => by
      --> s : Fin 40 → Bool;  z : ∏ i, c (s i) (x i) ^ 2 ≠ 0;  i : Fin 40;  e : s i = true
      --> ⊢ |(x i).ofLp 2| ≤ 2.5
      by_contra k; /-> k : ¬|(x i).ofLp 2| ≤ 2.5  ⊢ False -/ exact z (prod_eq_zero (mem_univ i) (by simp [e, c1, chi_out (not_le.1 k).le]))
    --> p : ∀ (s : Fin 40 → Bool), ∏ i, c (s i) (x i) ^ 2 ≠ 0 → sLow + (∑ r ∈ range sRB, ∑ μ ∈ MS, ‖(∑ i, if s i = true then ff μ r (x i) else 0) - ↑(dF μ r)‖ ^ 2) / 2 + ∑ i, (vv (s i) (x i) - hdy (x i)) ≤ VV x
    exact average _ (fun _ => by positivity) a (fun j => le_of_le_of_eq (by
      --> j : Fin 40
      --> ⊢ v1 (x j) ≤ c true (x j) ^ 2 * (vv true (x j) - hdy (x j)) + c false (x j) ^ 2 * (vv false (x j) - hdy (x j))
      rw [eq_sub_of_add_eq' (cs _), c1]; simp only [vv, v1, Vr, if_true, Bool.false_eq_true, if_false]; linarith [F.ims (x j 2)]) (b j).symm) p (sq_nonneg _))
  --> B : ∫ (x : Config 40), sLow * ‖ψ x‖ ^ 2 + (∑ i ∈ range sRB, ∑ i_1 ∈ MS, ∑ s, (∏ i, c (s i) (x i) ^ 2) * (‖(∑ i_2, if s i_2 = true then ff i_1 i (x i_2) else 0) - ↑(dF i_1 i)‖ ^ 2 * ‖ψ x‖ ^ 2)) / 2 + (∑ i, v1 (x i)) * ‖ψ x‖ ^ 2 ≤ ∫ (x : Config 40), VV x * ‖ψ x‖ ^ 2
  rw [integral_add ((r.integrable.const_mul sLow).fun_add g3) g4, integral_add (r.integrable.const_mul sLow) g3, integral_const_mul, n, integral_div, integral_finsetSum _ g2,
    sum_congr rfl fun r _ => (integral_finsetSum _ (g1 r)).trans (sum_congr rfl fun μ _ => (m2 (ff μ r) (dF μ r) (ff_cb F.tp μ r)).2.symm)] at B
  --> B : sLow * 1 + (∑ r ∈ range sRB, ∑ μ ∈ MS, inner ℝ (m.F (ff μ r) (dF μ r)) (m.F (ff μ r) (dF μ r))) / 2 + ∫ (a : Config 40), (∑ i, v1 (a i)) * ‖ψ a‖ ^ 2 ≤ ∫ (x : Config 40), VV x * ‖ψ x‖ ^ 2
  have C := PN_one r an (v1_w F) 0
  --> C : PN (fun x => ∑ i, v1 (x i)) ψ = ↑40 * PN (fun x => v1 (x 0)) ψ
  have key {K P V X G Z c : ℝ} (A : c * 1 + Z ≤ K + V) (B : sLow * 1 + X / 2 + G ≤ P) (C : G = (40 : ℕ) * V) (le : -X / 2 - sCst + -sGG ≤ Q) (q : ((39 : ℕ) + 1) * Z = Q) :
      sLow - sCst - sGG + 40 * c ≤ (40 : ℕ) * K + P := by push_cast at C q ⊢; /-> C : G = 40 * V;  q : (39 + 1) * Z = Q  ⊢ sLow - sCst - sGG + 40 * c ≤ 40 * K + P -/ linarith only [A, B, C, le, q]
  rw [KN_one an h.diff 0]; /-> ⊢ sLow - sCst - sGG + 40 * (750 * sth + sgp 0) ≤ ↑40 * ∑ k, (∫ (x : Config 40), ‖DN 0 k ψ x‖ ^ 2) / 2 + PN VV ψ -/ exact key A B C le q2
end Be
end
end

-- Module Main
def Main.Facts : Prop :=
  (((Numerics.«uE» - (30000 : ℝ))) < (-(1182.6898428 : ℝ))) ∧
  ((-(1212.8455272 : ℝ)) ≤ (((((Numerics.«sLow» - (Numerics.«sCst»)) - (Numerics.«sGG»)) + ((40 : ℝ) * (((750 : ℝ) * Numerics.«sth») + (Numerics.«sgp» (0 : ℕ))))) - (30000 : ℝ)))) ∧
  True
theorem Facts.Base (h : _root_.Facts) : Base.Facts :=
  ⟨h.1, trivial⟩
theorem Facts.UpN (h : _root_.Facts) : UpN.Facts :=
  ⟨h.2.1, h.2.2.1, h.2.2.2.1, trivial⟩
theorem Facts.QN (h : _root_.Facts) : QN.Facts :=
  ⟨h.2.2.2.2.1, h.2.2.2.2.2.1, h.2.2.2.2.2.2.1, h.2.2.2.2.2.2.2.1, h.2.2.2.2.2.2.2.2.1, h.2.2.2.2.2.2.2.2.2.1, trivial⟩
theorem Facts.SN (h : _root_.Facts) : SN.Facts :=
  ⟨h.2.2.2.2.2.2.2.2.2.2.1, trivial⟩
theorem Facts.TN (h : _root_.Facts) : TN.Facts :=
  ⟨h.2.2.2.2.2.2.2.2.2.2.2.1, h.2.2.2.2.2.2.2.2.2.2.2.2.1, trivial⟩
theorem Facts.LN (h : _root_.Facts) : LN.Facts := …  -- left out, as it's much like another proof
theorem Facts.Main (h : _root_.Facts) : Main.Facts := …  -- left out, as it's much like another proof
section
theorem main : Facts → Claim (-1212.8455272) ∧ ¬Claim (-1182.6898428) := by
  intro h
  --> h : Facts
  have lo := Be.lower ⟨h.Base, h.SN, h.TN, h.LN⟩
  --> lo : ∀ e ∈ Be.States, Numerics.sLow - Numerics.sCst - Numerics.sGG + 40 * (750 * Numerics.sth + Numerics.sgp 0) ≤ e
  have up := @Be.Up.upper h.Base h.UpN h.QN
  --> up : ∀ {E : ℝ}, (∀ e ∈ Be.States, E ≤ e) → E ≤ Numerics.uE
  obtain ⟨a, b, -⟩ := h.Main
  --> a : Numerics.uE - 30000 < -1182.6898428
  --> b : -1212.8455272 ≤ Numerics.sLow - Numerics.sCst - Numerics.sGG + 40 * (750 * Numerics.sth + Numerics.sgp 0) - 30000
  have ne : Be.States.Nonempty := by
    by_contra k
    --> k : ¬Be.States.Nonempty  ⊢ False
    linarith [@up (Numerics.uE + 1) fun e he => absurd ⟨e, he⟩ k]
  have c := le_csInf ne lo
  --> c : Numerics.sLow - Numerics.sCst - Numerics.sGG + 40 * (750 * Numerics.sth + Numerics.sgp 0) ≤ sInf Be.States
  have d := @up (sInf Be.States) fun e he => csInf_le ⟨_, lo⟩ he
  --> d : sInf Be.States ≤ Numerics.uE
  simp only [Claim, Be.quantity_eq, not_le]
  --> ⊢ -1212.8455272 ≤ sInf Be.States - 30000 ∧ sInf Be.States - 30000 < -1182.6898428
  constructor <;> linarith
end
```
